# CHB₂⁻ with one positive muon moving: bounds proved in Lean

## Problem

I want rigorous lower and upper bounds on the lowest energy, in hartree, of the following system. Start from the cluster CHB₂⁻, and replace its hydrogen nucleus by one positive muon, treated quantum mechanically like the 18 electrons and free to go anywhere. The other nuclei stay fixed. The lowest energy is the infimum of the spectrum, whether or not the particles stay together. The Hamiltonian is the nonrelativistic Coulomb one for point charges, with no other interaction. Energies include the repulsion of the fixed nuclei. The Lean file below gives their positions in bohr, and the masses in electron masses. Any total spin is allowed: the file shares identical particles evenly among their spin projections, which loses no energy level.

## Result

The exact value is between -93.008 and -87.936. The bounds differ by 5.5% of the size of the lower one.

## The claim in Lean 4

```lean
import Mathlib

open MeasureTheory

abbrev Space := EuclideanSpace ℝ (Fin 3)

/-- `N` quantum particles: their masses, their potential energy, and a condition on their wave function. -/
structure Particles (N : ℕ) where
  mass : Fin N → ℝ
  potential : (Fin N → Space) → ℝ
  Allowed : ((Fin N → Space) → ℝ) → Prop

def Particles.IsState {N : ℕ} (S : Particles N) (ψ : (Fin N → Space) → ℝ) : Prop :=
  ContDiff ℝ (⊤ : ℕ∞) ψ ∧ HasCompactSupport ψ ∧ S.Allowed ψ ∧ ∫ x, ψ x ^ 2 = 1

noncomputable def kinetic {N : ℕ} (mass : Fin N → ℝ) (ψ : (Fin N → Space) → ℝ)
    (x : Fin N → Space) : ℝ :=
  ∑ i, ∑ k, fderiv ℝ ψ x (Pi.single i (EuclideanSpace.single k 1)) ^ 2 / (2 * mass i)

noncomputable def Particles.energy {N : ℕ} (S : Particles N) (ψ : (Fin N → Space) → ℝ) : ℝ :=
  ∫ x, (kinetic S.mass ψ x + S.potential x * ψ x ^ 2)

noncomputable def Particles.groundEnergy {N : ℕ} (S : Particles N) : ℝ :=
  sInf (S.energy '' {ψ | S.IsState ψ})

/-- The Pauli principle for electrons, of which the first `up` have spin up and the rest spin down. -/
def Pauli {N : ℕ} (up : ℕ) (ψ : (Fin N → Space) → ℝ) : Prop :=
  ∀ i j : Fin N, i ≠ j → (i.val < up ↔ j.val < up) → ∀ x, ψ (x ∘ Equiv.swap i j) = -ψ x

/-- The Coulomb energy of electrons at `x`, among nuclei given as (charge, position). -/
noncomputable def coulomb {N : ℕ} (nuclei : List (ℝ × Space)) (x : Fin N → Space) : ℝ :=
  ∑ i, ((∑ j ∈ Finset.Iio i, 1 / ‖x i - x j‖) - (nuclei.map fun n => n.1 / ‖x i - n.2‖).sum)

/-- The Coulomb repulsion of the nuclei, with each pair counted once. -/
noncomputable def nuclearRepulsion : List (ℝ × Space) → ℝ
  | [] => 0
  | n :: rest => (rest.map fun m => n.1 * m.1 / ‖n.2 - m.2‖).sum + nuclearRepulsion rest

/-- `N` electrons, `up` of them with spin up, among fixed nuclei. -/
noncomputable def molecule (N up : ℕ) (nuclei : List (ℝ × Space)) : Particles N where
  mass _ := 1
  potential x := coulomb nuclei x + nuclearRepulsion nuclei
  Allowed := Pauli up

/-- The same particles, with a further condition on their wave function. -/
def Particles.restrict {N : ℕ} (S : Particles N) (P : ((Fin N → Space) → ℝ) → Prop) : Particles N :=
  { S with Allowed := fun ψ => S.Allowed ψ ∧ P ψ }

/-- The same particles, with `V` added to their potential energy. -/
def Particles.perturb {N : ℕ} (S : Particles N) (V : (Fin N → Space) → ℝ) : Particles N :=
  { S with potential := fun x => S.potential x + V x }

/-- The energy levels, by the min-max principle. They are counted from 0, with multiplicity. -/
noncomputable def Particles.level {N : ℕ} (S : Particles N) (k : ℕ) : ℝ :=
  sInf {E | ∃ ψ : Fin (k + 1) → (Fin N → Space) → ℝ, ∀ c : Fin (k + 1) → ℝ, ∑ a, c a ^ 2 = 1 →
    S.IsState (∑ a, c a • ψ a) ∧ S.energy (∑ a, c a • ψ a) ≤ E}

noncomputable def mean {N : ℕ} (f ψ : (Fin N → Space) → ℝ) : ℝ :=
  ∫ x, f x * ψ x ^ 2

/-- The value of `A` in the ground state, or its least value if there are several: the lower limit of
`A ψ` as the energy of `ψ` tends to the lowest. -/
noncomputable def Particles.groundValue {N : ℕ} (S : Particles N) (A : ((Fin N → Space) → ℝ) → ℝ) : ℝ :=
  sSup {a | ∃ ε > 0, ∀ ψ, S.IsState ψ → S.energy ψ ≤ S.groundEnergy + ε → a ≤ A ψ}

/-- Moving point charges, among any fixed nuclei. Particles with the same label are identical and have
the same spin projection. They are bosons if that label is in `bosons`, and otherwise fermions. -/
noncomputable def moving (N : ℕ) (mass charge : Fin N → ℝ) (label : Fin N → ℕ) (bosons : List ℕ)
    (fixed : List (ℝ × Space)) : Particles N where
  mass := mass
  potential x := (∑ i, ((∑ j ∈ Finset.Iio i, charge i * charge j / ‖x i - x j‖) +
    (fixed.map fun n => charge i * n.1 / ‖x i - n.2‖).sum)) + nuclearRepulsion fixed
  Allowed ψ := ∀ i j, i ≠ j → label i = label j →
    ∀ x, ψ (x ∘ Equiv.swap i j) = if label i ∈ bosons then ψ x else -ψ x

noncomputable def nuclei : List (ℝ × Space) :=
  [(5, !₂[0, 0, -2.963]), (6, !₂[0, 0, -0.228]), (5, !₂[0, 0, 2.323])]

noncomputable def particles : Particles 19 :=
  moving 19
    (mass := ![1, 1, 1, 1, 1, 1, 1, 1, 1, 1, 1, 1, 1, 1, 1, 1, 1, 1, 206.768283])
    (charge := ![-1, -1, -1, -1, -1, -1, -1, -1, -1, -1, -1, -1, -1, -1, -1, -1, -1, -1, 1])
    (label := ![0, 0, 0, 0, 0, 0, 0, 0, 0, 1, 1, 1, 1, 1, 1, 1, 1, 1, 2])
    (bosons := []) (fixed := nuclei)

noncomputable def quantity : ℝ :=
  particles.groundEnergy

def Claim (bound : ℝ) : Prop :=
  bound ≤ quantity
```

## Numerical facts

These assertions were checked in ball arithmetic. The proof assumes them, as the proposition `Facts` about exact real numbers, with their definitions in the namespace `Numerics`. A body of `...` stands for an array in the certificate.

```python
# Left out here: 52 repetitive lines, which define qm_cell, qm_below_gaussian, qm_below_shell, qm_below_soft, qm_below_power, qm_below_poles, qm_gauss_derivative, qm_gauss_coefficient, qm_boys_down, qm_hermite_coulomb.

def gmom(n: Nat, s: Real) -> Real:
    return 1 if n == 0 else 0 if n == 1 else real(n - 1) * s * gmom(n - 2, s)

@table(80, 80)
def bino(n: Nat, k: Nat) -> Real:
    return choose(n, k)

@table(60)
def fact(n: Nat) -> Real:
    return factorial(n)

cpi = pi

def zmom(k: Nat, l: Nat, u: Real, v: Real, s: Real) -> Real:
    return sum(bino(k, i) * u ** (k - i) * (bino(l, j) * v ** (l - j)) * gmom(i + j, s) for i in range(k + 1) for j in range(l + 1))

def mast(a: Nat, b: Nat, s: Real, w: Real) -> Real:
    return sum(bino(a, k) * bino(b, k) * fact(k) * s ** k * (w ** (a - k) * w ** (b - k)) for k in range(min(a, b) + 1))

def sgn(e: Nat) -> Real:
    return 1 if e == 0 else -1

@table(40)
def sq2(m: Nat) -> Real:
    return 1 if m == 0 else sqrt(2)

def trw(e: Nat, n: Nat, m: Nat, j: Nat, s: Real, w: Real) -> Real:
    return (mast(n + j, m + j, s, w) + sgn(e) * mast(n + m + j, j, s, w)) / 2

def mast4(a: Nat, b: Nat, c: Nat, d: Nat, X: Real, s: Real, w: Real) -> Real:
    return sum(bino(a, i) * (-X) ** (a - i) * (bino(b, j) * (-X) ** (b - j)) * mast(i + c, j + d, s, w) for i in range(a + 1) for j in range(b + 1))

def trv(e: Nat, n: Nat, m: Nat, j: Nat, X: Real, s: Real, w: Real) -> Real:
    return (mast4(n + j, j, 0, m, X, s, w) + sgn(e) * mast4(n + j, j, m, 0, X, s, w)) / 2

def gpk(a: Real, c: Real, b: Real, d: Real) -> Real:
    return exp(-(a * b / (a + b)) * (c - d) ** 2)

@table(60)
def factpi(n: Nat) -> Real:
    return fact(n) * cpi * sqrt(cpi)

def ovl(n: Nat, k: Nat, a: Real, c: Real, l: Nat, b: Real, d: Real) -> Real:
    s = 1 / (a + b)
    x = c - d
    v = a * s * x
    y = factpi(n) * s ** (n + 1) * sqrt(s) * exp(-(v * b * x))
    return y if k + l == 0 else y * zmom(k, l, v - x, v, s / 2)

# The factor along the axis of an overlap, and the factor across it.
def zov(k: Nat, a: Real, c: Real, b: Real, d: Real) -> Real:
    return gpk(a, c, b, d) * (sqrt(cpi / (a + b)) * zmom(k, 0, (a * c + b * d) / (a + b) - c, (a * c + b * d) / (a + b) - d, 1 / (2 * (a + b))))

def tov(e: Nat, n: Nat, m: Nat, j: Nat, b: Real, X: Real, a: Real) -> Real:
    return gpk(b, X, a, 0) * (cpi / (b + a) * trv(e, n, m, j, X, 1 / (b + a), b * X / (b + a)))

def zov3(k: Nat, a: Real, c: Real, b: Real, d: Real, g: Real, Z: Real) -> Real:
    P = (a * c + b * d) / (a + b)
    Q = ((a + b) * P + g * Z) / (a + b + g)
    return gpk(a, c, b, d) * gpk(a + b, P, g, Z) * (sqrt(cpi / (a + b + g)) * zmom(k, k, Q - c, Q - d, 1 / (2 * (a + b + g))))

def tov3(e: Nat, n: Nat, m: Nat, j: Nat, b: Real, X: Real, a: Real) -> Real:
    return gpk(b, X, a, 0) * (cpi / (b + a) * trw(e, n, m, j, 1 / (b + a), b * X / (b + a)))

def dlt(i: Nat, j: Nat) -> Real:
    return real(1) if i == j else 0

def wov(e: Nat, n: Nat, a: Real, c: Real, m: Nat, b: Real, d: Real, g: Real, X: Real, Z: Real) -> Real:
    return sq2(n) * sq2(m) * tov3(e, n, m, 0, g, X, a + b) * zov3(0, a, c, b, d, g, Z)

def tgrad(e: Nat, n: Nat, a: Real, m: Nat, b: Real, g: Real, X: Real) -> Real:
    return sq2(n) * sq2(m) * (real(n) * real(m) * (tov3(0, n - 1, m - 1, 0, g, X, a + b) + tov3(1, n - 1, m - 1, 0, g, X, a + b)) - 2 * (b * n + a * m) * tov3(e, n, m, 0, g, X, a + b) + 4 * a * b * tov3(e, n, m, 1, g, X, a + b))

def wgrad(e: Nat, n: Nat, a: Real, c: Real, m: Nat, b: Real, d: Real, g: Real, X: Real, Z: Real) -> Real:
    return tgrad(e, n, a, m, b, g, X) * zov3(0, a, c, b, d, g, Z) + 4 * a * b * (sq2(n) * sq2(m) * tov3(e, n, m, 0, g, X, a + b)) * zov3(1, a, c, b, d, g, Z)

@table(20, 10, 10, 10)
def ecoef(n: Nat, c: Nat, d: Nat, k: Nat) -> Real:
    return bino(c, k) * bino(d, k) * fact(k) * fact(n - k)

def eang(n: Nat, c: Nat, d: Nat, t: Real, s: Real, r: Real) -> Real:
    return sum(ecoef(n, c, d, k) * s ** k * t ** (c - k + (d - k)) * r ** (n - k) for k in range(min(c, d) + 1))

def etra(n: Nat, c: Nat, d: Nat, p: Real, q: Real, g: Real) -> Real:
    s = 1 / (g + q)
    r = 1 / (p + g * q / (g + q))
    return cpi / (g + q) * sqrt(cpi / (g + q)) * (cpi * sqrt(cpi) * r * sqrt(r)) * eang(n, c, d, g / (g + q), s, r)

def eexp(p: Real, q: Real, g: Real) -> Real:
    return -(p * (1 / (p + g * q / (g + q))) * (g * q / (g + q)))

# The coefficient of rho^(2j) z^(n-2j) in the Legendre factor.
@table(12, 12, 8)
def legc(m: Nat, n: Nat, j: Nat) -> Real:
    return (prod(2 * real(i) + 1 for i in range(m)) * (1 if n == 0 else 2 * real(m) + 1) if j == 0 else 0) if n < 2 else (
        (2 * real(n) + 2 * real(m) - 1) * legc(m, n - 1, j) - (real(n) + 2 * real(m) - 1) * (legc(m, n - 2, j) + (0 if j == 0 else legc(m, n - 2, j - 1)))) / n

@table(12, 12, 8)
def harc(l: Nat, m: Nat, j: Nat) -> Real:
    return sqrt((2 * real(l) + 1) * fact(l - m) / (4 * cpi * fact(l + m))) * legc(m, l - m, j)

# Lin G2
def rgN(i0: Nat) -> Nat: ...
def rgL(i0: Nat) -> Nat: ...
def rgn(i0: Nat) -> Nat: ...
def rgJ(i0: Nat, i1: Nat) -> Nat: ...
def rfn(i0: Nat, i1: Nat) -> Nat: ...
def rgx(i0: Nat, i1: Nat) -> Real: ...
def rtau(i0: Nat) -> Real: ...
def ralp(i0: Nat) -> Real: ...
def rbet_d() -> Real: ...
rbet = rbet_d()
def rgv(i0: Nat) -> Real: ...
def rga(i0: Nat, i1: Nat) -> Real: ...
def rgd(i0: Nat, i1: Nat) -> Real: ...
def rfa(i0: Nat, i1: Nat) -> Real: ...
def rfc(i0: Nat, i1: Nat, i2: Nat, i3: Nat) -> Real: ...
def rgMd(i0: Nat, i1: Nat, i2: Nat, i3: Nat) -> Real: ...
def rrel(i0: Nat) -> Real: ...
def delB_d() -> Real: ...
delB = delB_d()

def gend(c: Real, a: Real, s: Real, t: Real) -> Real:
    return min(c * exp(-a * s) * (1 - a * (t - s)), c * exp(-a * t))

def gtail(c: Real, a: Real, s: Real) -> Real:
    return c if a == 0 else min(0, c * exp(-a * s))

def rgM(g: Nat, l: Nat, j: Nat, k: Nat) -> Real:
    return dlt(j, k) if g < 3 else rgMd(g, l, j, k)

def rwt(g: Nat, r: Real) -> Real:
    return rtau(g) - ralp(g) * exp(-rbet * r ** 2)

def rgh(g: Nat, k: Nat) -> Real:
    return rgx(g, k + 1) - rgx(g, k)

@table(6, rgN(3))
def rkap(g: Nat, k: Nat) -> Real:
    return rwt(g, rgx(g, k)) / 2 / (2 * rgh(g, k) ** 2)

@table(6, rgN(3))
def rvlo(g: Nat, k: Nat) -> Real:
    return min(sum(-1 * rgd(g, i) * exp(-rga(g, i) * rgx(g, k) ** 2) for i in range(rgn(g))), sum(gend(-1 * rgd(g, i), rga(g, i), rgx(g, k) ** 2, rgx(g, k + 1) ** 2) for i in range(rgn(g))))

def rgq0(g: Nat, l: Nat, k: Nat) -> Real:
    return min(rkap(g, k) / 20, real(l) * (real(l) + 1) / 2 * rwt(g, rgx(g, k)) / rgx(g, k + 1) ** 2 + ralp(g) * rbet * exp(-rbet * rgx(g, k + 1) ** 2) + (rtau(g) * delB - rgv(g)) + rvlo(g, k))

def rge1(g: Nat, l: Nat, k: Nat) -> Real:
    return rrel(g) * min(rkap(g, k), rtau(g) * ((l + 1) * (l + 1) / (2 * rgx(g, k + 1) ** 2) + delB) + abs(rvlo(g, k)))

def rgq(g: Nat, l: Nat, k: Nat) -> Real:
    return rgq0(g, l, k) - rge1(g, l, k)

def rge2(g: Nat, l: Nat, k: Nat) -> Real:
    return 1.125 * rgq(g, l, k) ** 2 / rkap(g, k) + rge1(g, l, k) / 1000

def rflo(s: Real, g: Nat, l: Nat, j: Nat, k: Nat) -> Real:
    y = min(sum(s * rfc(g, l, j, i) * exp(-rfa(g, i) * rgx(g, k) ** 2) for i in range(rfn(g, l))), sum(gend(s * rfc(g, l, j, i), rfa(g, i), rgx(g, k) ** 2, rgx(g, k + 1) ** 2) for i in range(rfn(g, l))))
    return min(rgx(g, k) ** (l + 1) * y, rgx(g, k + 1) ** (l + 1) * y)

def rfm_raw(g: Nat, l: Nat, j: Nat, k: Nat) -> Real:
    return (rflo(1, g, l, j, k) - rflo(-1, g, l, j, k)) / 2

def rfm_n(g: Nat, l: Nat) -> Nat:
    return rgN(g)

def rfm_s(g: Nat, l: Nat) -> Nat:
    return (rgJ(g, l)) * (rgN(g))

@table((6) * (10))
def rfm_p0(bb: Nat) -> Nat:
    return bb // (1 * (10)) % (6)

@table((6) * (10))
def rfm_p1(bb: Nat) -> Nat:
    return bb // (1) % (10)

@table((6) * (10) + 1)
def rfm_o(bb: Nat) -> Nat:
    return sum(rfm_s(rfm_p0(ee), rfm_p1(ee)) for ee in range(bb))

@table(rfm_o((6) * (10)) // 256 + 2)
def rfm_c(ee: Nat) -> Nat:
    return sum(1 if rfm_o(bb + 1) <= 256 * ee else 0 for bb in range((6) * (10)))

def rfm_b(ee: Nat) -> Nat:
    lo = rfm_c(ee // 256)
    hi = rfm_c(ee // 256 + 1)
    return lo if lo == hi else lo + sum(1 if rfm_o(lo + bb + 1) <= ee else 0 for bb in range(hi - lo))

@table(rfm_o((6) * (10)))
def rfm_t(ee: Nat) -> Real:
    bb = rfm_b(ee)
    return rfm_raw(rfm_p0(bb), rfm_p1(bb), (ee - rfm_o(bb)) // rfm_n(rfm_p0(bb), rfm_p1(bb)), (ee - rfm_o(bb)) % rfm_n(rfm_p0(bb), rfm_p1(bb)))

def rfm(g: Nat, l: Nat, j: Nat, k: Nat) -> Real:
    bb = ((0) * (6) + g) * (10) + l
    nn = rfm_n(g, l)
    ee = rfm_o(bb) + (j * nn + k)
    return rfm_t(ee) if k < nn and rfm_b(ee) == bb and rfm_p0(bb) == g and rfm_p1(bb) == l else rfm_raw(g, l, j, k)

def rfd(g: Nat, l: Nat, j: Nat, k: Nat) -> Real:
    return (rflo(1, g, l, j, k) + rflo(-1, g, l, j, k)) / 2

def rvt(g: Nat) -> Real:
    return rtau(g) * delB - rgv(g) + sum(gtail(-1 * rgd(g, i), rga(g, i), rgx(g, rgN(g)) ** 2) for i in range(rgn(g)))

def rft(g: Nat, l: Nat, j: Nat) -> Real:
    return sum(abs(rfc(g, l, j, i)) * (rgx(g, rgN(g)) ** (l + 1) * exp(-rfa(g, i) * rgx(g, rgN(g)) ** 2)) for i in range(rfn(g, l)))

@table(6, 10)
def rgE(g: Nat, l: Nat) -> Real:
    return sum(rgh(g, k) * (sum(rfd(g, l, j, k) ** 2 for j in range(rgJ(g, l))) / rge1(g, l, k) + sum(rfm(g, l, j, k) ** 2 for j in range(rgJ(g, l))) / rkap(g, k)) for k in range(rgN(g))) + sum(rft(g, l, j) ** 2 for j in range(rgJ(g, l))) / rvt(g)

def rgA(g: Nat, l: Nat, k: Nat) -> Real:
    return rwt(g, rgx(g, k)) / 2 / rgh(g, k) + (rgq(g, l, k) - rge2(g, l, k)) * rgh(g, k) / 3

def rgB(g: Nat, l: Nat, k: Nat) -> Real:
    return -rwt(g, rgx(g, k)) / rgh(g, k) + (rgq(g, l, k) - rge2(g, l, k)) * rgh(g, k) / 3

def rlin_raw(g: Nat, l: Nat, j: Nat, i: Nat) -> Real:
    return ((rfm(g, l, j, (i - (0))) * rgh(g, (i - (0))) / 2) if 0 <= i and i < (0) + (rgN(g)) else 0) + ((rfm(g, l, j, (i - (1))) * rgh(g, (i - (1))) / 2) if 1 <= i and i < (1) + (rgN(g)) else 0) - dlt(rgN(g) + 1 + j, i)

def rlin_n(g: Nat, l: Nat) -> Nat:
    return rgN(g) + 1 + rgJ(g, l)

def rlin_s(g: Nat, l: Nat) -> Nat:
    return (rgJ(g, l)) * (rgN(g) + 1 + rgJ(g, l))

@table((6) * (10))
def rlin_p0(bb: Nat) -> Nat:
    return bb // (1 * (10)) % (6)

@table((6) * (10))
def rlin_p1(bb: Nat) -> Nat:
    return bb // (1) % (10)

@table((6) * (10) + 1)
def rlin_o(bb: Nat) -> Nat:
    return sum(rlin_s(rlin_p0(ee), rlin_p1(ee)) for ee in range(bb))

@table(rlin_o((6) * (10)) // 256 + 2)
def rlin_c(ee: Nat) -> Nat:
    return sum(1 if rlin_o(bb + 1) <= 256 * ee else 0 for bb in range((6) * (10)))

def rlin_b(ee: Nat) -> Nat:
    lo = rlin_c(ee // 256)
    hi = rlin_c(ee // 256 + 1)
    return lo if lo == hi else lo + sum(1 if rlin_o(lo + bb + 1) <= ee else 0 for bb in range(hi - lo))

@table(rlin_o((6) * (10)))
def rlin_t(ee: Nat) -> Real:
    bb = rlin_b(ee)
    return rlin_raw(rlin_p0(bb), rlin_p1(bb), (ee - rlin_o(bb)) // rlin_n(rlin_p0(bb), rlin_p1(bb)), (ee - rlin_o(bb)) % rlin_n(rlin_p0(bb), rlin_p1(bb)))

def rlin(g: Nat, l: Nat, j: Nat, i: Nat) -> Real:
    bb = ((0) * (6) + g) * (10) + l
    nn = rlin_n(g, l)
    ee = rlin_o(bb) + (j * nn + i)
    return rlin_t(ee) if i < nn and rlin_b(ee) == bb and rlin_p0(bb) == g and rlin_p1(bb) == l else rlin_raw(g, l, j, i)

@table(6, 10)
def rgI(g: Nat, l: Nat) -> Real:
    return 1 / rgE(g, l)

def rmat(g: Nat, l: Nat, i: Nat, j: Nat) -> Real:
    return (((((rgA(g, l, (i - (0))) if (i - (0)) == (j - (0)) else 0) if 0 <= j and j < (0) + (rgN(g)) else 0)) if 0 <= i and i < (0) + (rgN(g)) else 0) + ((((rgA(g, l, (i - (1))) if (i - (1)) == (j - (1)) else 0) if 1 <= j and j < (1) + (rgN(g)) else 0)) if 1 <= i and i < (1) + (rgN(g)) else 0)
        + ((((rgB(g, l, (i - (0))) if (i - (0)) == (j - (1)) else 0) if 1 <= j and j < (1) + (rgN(g)) else 0)) if 0 <= i and i < (0) + (rgN(g)) else 0) + ((((real(1000000000000)) if 0 <= j and j < (0) + (1) else 0)) if 0 <= i and i < (0) + (1) else 0)
        + ((((rgM(g, l, (i - (rgN(g) + 1)), (j - (rgN(g) + 1)))) if rgN(g) + 1 <= j and j < (rgN(g) + 1) + (rgJ(g, l)) else 0)) if rgN(g) + 1 <= i and i < (rgN(g) + 1) + (rgJ(g, l)) else 0) + sum(rlin(g, l, k, i) * (rgI(g, l) * rlin(g, l, k, j)) for k in range(rgJ(g, l))))

assert all(rgx(g, 0) == 0 for g in range(6)) and 0 < rbet and all(0 < rgx(g, rgN(g)) for g in range(6)) and all(0 <= rgx(g, k) and 0 < rgh(g, k) for g in range(6) for k in range(rgN(g)))
assert all(0 <= ralp(g) and ralp(g) < rtau(g) and rgJ(g, rgL(g)) == 0 and 0 < rvt(g) and all(0 <= rga(g, i) for i in range(rgn(g))) for g in range(6))
assert all(0 < rfa(g, i) and (real(l) + 1) / rgx(g, rgN(g)) + 1 / 2 <= 2 * rfa(g, i) * rgx(g, rgN(g)) for g in range(6) for l in range(rgL(g) + 1) for i in range(rfn(g, l)))
assert all(0 < rge1(g, l, k) and 0 < rge2(g, l, k) and rgq(g, l, k) ** 2 / rge2(g, l, k) - rgq(g, l, k) <= rkap(g, k) for g in range(6) for l in range(rgL(g) + 1) for k in range(rgN(g)))
assert all(psd(rgN(g) + 1 + rgJ(g, l), lambda i, j: rmat(g, l, i, j)) for g in range(6) for l in range(rgL(g) + 1))

# RadN
def nsec_d() -> Nat: ...
nsec = nsec_d()
def ngp(i0: Nat) -> Nat: ...
def nax(i0: Nat) -> Nat: ...
def nob(i0: Nat) -> Nat: ...
def nbo(i0: Nat) -> Nat: ...
def nor_d() -> Nat: ...
nor = nor_d()
def osm(i0: Nat) -> Nat: ...
def oki(i0: Nat) -> Nat: ...
def obar(i0: Nat) -> Nat: ...
def opos(i0: Nat, i1: Nat) -> Nat: ...
def isO(i0: Nat) -> Nat: ...
def nex_d() -> Nat: ...
nex = nex_d()
def bcl(i0: Nat, i1: Nat) -> Nat: ...
def axAd(i0: Nat, i1: Nat) -> Real: ...
def axC(i0: Nat, i1: Nat) -> Real: ...
def orbC(i0: Nat, i1: Nat, i2: Nat) -> Real: ...
def exl(i0: Nat) -> Real: ...

@table(nsec, nax(0))
def axA(m: Nat, i: Nat) -> Real:
    return exl(bcl(m, i)) if i < nbo(m) else axAd(m, i)

def sab(s: Nat) -> Nat:
    return s - 4 + (4 - s)

def oab(p: Nat) -> Nat:
    return sab(osm(p))

def orn(m: Nat, a: Nat) -> Nat:
    return nbo(m) if a < nbo(m) else ngp(m)

assert all(nbo(m) <= nob(m) and nbo(m) <= ngp(m) and ngp(m) <= nax(m) and all(0 < axA(m, i) for i in range(nax(m))) for m in range(nsec))
assert all(osm(p) < 9 and oki(p) < nbo(sab(osm(p))) and opos(osm(p), oki(p)) == p for p in range(nor))
assert all(opos(s, a) < nor and osm(opos(s, a)) == s and oki(opos(s, a)) == a for s in range(9) for a in range(nbo(sab(s))))
assert all(oab(p) < nsec and obar(p) < nor and obar(obar(p)) == p and osm(obar(p)) + osm(p) == 8 and oki(obar(p)) == oki(p) and isO(obar(p)) == isO(p) for p in range(nor))

# BasN
def nlev_d() -> Nat: ...
nlev = nlev_d()
def nvg_d() -> Nat: ...
nvg = nvg_d()
def nbz_d() -> Nat: ...
nbz = nbz_d()
def bzn(i0: Nat) -> Nat: ...
def bzK(i0: Nat) -> Nat: ...
def bzp(i0: Nat, i1: Nat) -> Nat: ...
def bzq(i0: Nat, i1: Nat) -> Nat: ...
def bzb(i0: Nat, i1: Nat) -> Nat: ...
def bzt(i0: Nat, i1: Nat) -> Nat: ...
def bzo(i0: Nat, i1: Nat) -> Nat: ...
def bzl(i0: Nat) -> Nat: ...
def bzh(i0: Nat) -> Nat: ...
def nvx_d() -> Nat: ...
nvx = nvx_d()
def keA(i0: Nat) -> Real: ...
def keC(i0: Nat) -> Real: ...
def vgA(i0: Nat) -> Real: ...
def vgC(i0: Nat) -> Real: ...
def veps_d() -> Real: ...
veps = veps_d()
def bzr(i0: Nat, i1: Nat, i2: Nat) -> Real: ...
def bzc(i0: Nat, i1: Nat, i2: Nat) -> Real: ...
def bzG(i0: Nat, i1: Nat, i2: Nat, i3: Nat) -> Real: ...
def vxq_d() -> Real: ...
vxq = vxq_d()

@table(nvx + 1)
def vmx(k: Nat) -> Real:
    return (exp(vxq * k) - 1) / 10

def vok(x: Real, y: Real) -> Real:
    v = min(sum(vgC(i) * exp(-vgA(i) * x ** 2) for i in range(nvg)), sum(gend(vgC(i), vgA(i), x ** 2, y ** 2) for i in range(nvg)))
    k = min(sum(-1 * keC(i) * exp(-keA(i) * x ** 2) for i in range(nlev)), sum(gend(-1 * keC(i), keA(i), x ** 2, y ** 2) for i in range(nlev)))
    return min(v, 1 / y + k + veps - 1 / v)

vtl = sum(gtail(vgC(i), vgA(i), vmx(nvx) ** 2) for i in range(nvg))
assert all(0 <= vgA(i) for i in range(nvg)) and all(0 < keA(i) and 0 < keC(i) for i in range(nlev))
assert 0 <= vmx(nvx) and 0 < vtl and 1 / vtl <= veps + sum(gtail(-1 * keC(i), keA(i), vmx(nvx) ** 2) for i in range(nlev)) and all(0 <= vmx(k) and 0 < vok(vmx(k), vmx(k + 1)) for k in range(nvx))

def ocl(p: Nat) -> Nat:
    return bcl(oab(p), oki(p))

def oce(p: Nat) -> Real:
    return axC(oab(p), oki(p))

@table(nor, nor)
def ppK(p: Nat, q: Nat) -> Real:
    return gpk(exl(ocl(p)), oce(p), exl(ocl(q)), oce(q))

@table(nor, nor)
def ppC(p: Nat, q: Nat) -> Real:
    return (exl(ocl(p)) * oce(p) + exl(ocl(q)) * oce(q)) / (exl(ocl(p)) + exl(ocl(q)))

@table(nex, nex, nex, nex, nvg)
def etab1(a: Nat, b: Nat, c: Nat, d: Nat, g: Nat) -> Real:
    return eexp(exl(a) + exl(b), exl(c) + exl(d), vgA(g))

def nec_d() -> Nat: ...
nec = nec_d()
def ecn(i0: Nat) -> Nat: ...
def ecc(i0: Nat) -> Nat: ...
def ecd(i0: Nat) -> Nat: ...
def eci(i0: Nat, i1: Nat, i2: Nat) -> Nat: ...
def npc_d() -> Nat: ...
npc = npc_d()
def pca(i0: Nat) -> Nat: ...
def pcb(i0: Nat) -> Nat: ...
def pci(i0: Nat, i1: Nat) -> Nat: ...
def eok(i0: Nat, i1: Nat, i2: Nat) -> Nat: ...

@table(nec, npc, npc, nvg)
def etab2(k: Nat, u: Nat, v: Nat, g: Nat) -> Real:
    return vgC(g) * etra(ecn(k), ecc(k), ecd(k), exl(pca(u)) + exl(pcb(u)), exl(pca(v)) + exl(pcb(v)), vgA(g)) if eok(k, u, v) == 1 else 0

def esum(n: Nat, i: Nat, j: Nat, a: Nat, b: Nat, c: Nat, d: Nat, x: Real) -> Real:
    k = eci(n, i, j)
    u = pci(a, b)
    v = pci(c, d)
    return sum(etab2(k, u, v, g) * exp(etab1(a, b, c, d, g) * x) for g in range(nvg)) if eok(k, u, v) == 1 and ecn(k) == n and ecc(k) == i and ecd(k) == j and pca(u) == a and pcb(u) == b and pca(v) == c and pcb(v) == d else sum(vgC(g) * etra(n, i, j, exl(a) + exl(b), exl(c) + exl(d), vgA(g)) * exp(etab1(a, b, c, d, g) * x) for g in range(nvg))

def eri(p: Nat, r: Nat, q: Nat, s: Nat) -> Real:
    i = 4 - osm(q) + (osm(s) - 4)
    j = osm(q) - 4 + (4 - osm(s))
    return ppK(p, r) * ppK(q, s) * esum(4 - osm(p) + (osm(r) - 4) + i, max(i, j), min(i, j), max(ocl(p), ocl(r)), min(ocl(p), ocl(r)), max(ocl(q), ocl(s)), min(ocl(q), ocl(s)), (ppC(p, r) - ppC(q, s)) ** 2)

# Direct integrals are below the diagonal, and exchange integrals above it.
def bzE_raw(M: Nat, t: Nat, u: Nat) -> Real:
    return eri(bzp(M, t), bzp(M, u), bzq(M, t), bzq(M, u)) if u <= t else eri(bzp(M, bzn(M) - 1 - t), bzq(M, bzn(M) - u), bzq(M, bzn(M) - 1 - t), bzp(M, bzn(M) - u))

def bzE_n(M: Nat) -> Nat:
    return bzn(M) + 1

def bzE_s(M: Nat) -> Nat:
    return (bzn(M)) * (bzn(M) + 1)

@table((nbz))
def bzE_p0(bb: Nat) -> Nat:
    return bb // (1) % (nbz)

@table((nbz) + 1)
def bzE_o(bb: Nat) -> Nat:
    return sum(bzE_s(bzE_p0(ee)) for ee in range(bb))

@table(bzE_o((nbz)) // 256 + 2)
def bzE_c(ee: Nat) -> Nat:
    return sum(1 if bzE_o(bb + 1) <= 256 * ee else 0 for bb in range((nbz)))

def bzE_b(ee: Nat) -> Nat:
    lo = bzE_c(ee // 256)
    hi = bzE_c(ee // 256 + 1)
    return lo if lo == hi else lo + sum(1 if bzE_o(lo + bb + 1) <= ee else 0 for bb in range(hi - lo))

@table(bzE_o((nbz)))
def bzE_t(ee: Nat) -> Real:
    bb = bzE_b(ee)
    return bzE_raw(bzE_p0(bb), (ee - bzE_o(bb)) // bzE_n(bzE_p0(bb)), (ee - bzE_o(bb)) % bzE_n(bzE_p0(bb)))

def bzE(M: Nat, t: Nat, u: Nat) -> Real:
    bb = (0) * (nbz) + M
    nn = bzE_n(M)
    ee = bzE_o(bb) + (t * nn + u)
    return bzE_t(ee) if u < nn and bzE_b(ee) == bb and bzE_p0(bb) == M else bzE_raw(M, t, u)

def bzV0(M: Nat, e: Nat, t: Nat, u: Nat) -> Real:
    return 2 * (bzE(M, t, u) + sgn(e) * bzE(M, bzn(M) - 1 - t, bzn(M) - u))

def unzig(n: Nat) -> Real:
    return real(n // 2) if n % 2 == 0 else -real(n // 2 + 1)

def bzX_raw(M: Nat, e: Nat, k: Nat, t: Nat) -> Real:
    i = bzo(M, e) + k * bzn(M) + t
    return unzig(bzl(i) + 256 * bzh(i)) * bzr(M, e, t) * bzc(M, e, k)

def bzX_n(M: Nat, e: Nat) -> Nat:
    return bzn(M)

def bzX_s(M: Nat, e: Nat) -> Nat:
    return (bzK(M)) * (bzn(M))

@table((nbz) * (2))
def bzX_p0(bb: Nat) -> Nat:
    return bb // (1 * (2)) % (nbz)

@table((nbz) * (2))
def bzX_p1(bb: Nat) -> Nat:
    return bb // (1) % (2)

@table((nbz) * (2) + 1)
def bzX_o(bb: Nat) -> Nat:
    return sum(bzX_s(bzX_p0(ee), bzX_p1(ee)) for ee in range(bb))

@table(bzX_o((nbz) * (2)) // 256 + 2)
def bzX_c(ee: Nat) -> Nat:
    return sum(1 if bzX_o(bb + 1) <= 256 * ee else 0 for bb in range((nbz) * (2)))

def bzX_b(ee: Nat) -> Nat:
    lo = bzX_c(ee // 256)
    hi = bzX_c(ee // 256 + 1)
    return lo if lo == hi else lo + sum(1 if bzX_o(lo + bb + 1) <= ee else 0 for bb in range(hi - lo))

@table(bzX_o((nbz) * (2)))
def bzX_t(ee: Nat) -> Real:
    bb = bzX_b(ee)
    return bzX_raw(bzX_p0(bb), bzX_p1(bb), (ee - bzX_o(bb)) // bzX_n(bzX_p0(bb), bzX_p1(bb)), (ee - bzX_o(bb)) % bzX_n(bzX_p0(bb), bzX_p1(bb)))

def bzX(M: Nat, e: Nat, k: Nat, t: Nat) -> Real:
    bb = ((0) * (nbz) + M) * (2) + e
    nn = bzX_n(M, e)
    ee = bzX_o(bb) + (k * nn + t)
    return bzX_t(ee) if t < nn and bzX_b(ee) == bb and bzX_p0(bb) == M and bzX_p1(bb) == e else bzX_raw(M, e, k, t)

def bzT_raw(M: Nat, e: Nat, k: Nat, p: Nat, i: Nat) -> Real:
    return sum(bzX(M, e, k, bzt(p, opos(M + 8 - osm(p), b))) * orbC(sab(M + 8 - osm(p)), b, i) if bzb(p, opos(M + 8 - osm(p), b)) == M else 0 for b in range(nbo(sab(M + 8 - osm(p)))))

def bzT_n(M: Nat, e: Nat, k: Nat) -> Nat:
    return nbo(0)

def bzT_s(M: Nat, e: Nat, k: Nat) -> Nat:
    return (nor if k < bzK(M) else 0) * (nbo(0))

@table((nbz) * (2) * (bzK(0)))
def bzT_p0(bb: Nat) -> Nat:
    return bb // (1 * (2) * (bzK(0))) % (nbz)

@table((nbz) * (2) * (bzK(0)))
def bzT_p1(bb: Nat) -> Nat:
    return bb // (1 * (bzK(0))) % (2)

@table((nbz) * (2) * (bzK(0)))
def bzT_p2(bb: Nat) -> Nat:
    return bb // (1) % (bzK(0))

@table((nbz) * (2) * (bzK(0)) + 1)
def bzT_o(bb: Nat) -> Nat:
    return sum(bzT_s(bzT_p0(ee), bzT_p1(ee), bzT_p2(ee)) for ee in range(bb))

@table(bzT_o((nbz) * (2) * (bzK(0))) // 256 + 2)
def bzT_c(ee: Nat) -> Nat:
    return sum(1 if bzT_o(bb + 1) <= 256 * ee else 0 for bb in range((nbz) * (2) * (bzK(0))))

def bzT_b(ee: Nat) -> Nat:
    lo = bzT_c(ee // 256)
    hi = bzT_c(ee // 256 + 1)
    return lo if lo == hi else lo + sum(1 if bzT_o(lo + bb + 1) <= ee else 0 for bb in range(hi - lo))

@table(bzT_o((nbz) * (2) * (bzK(0))))
def bzT_t(ee: Nat) -> Real:
    bb = bzT_b(ee)
    return bzT_raw(bzT_p0(bb), bzT_p1(bb), bzT_p2(bb), (ee - bzT_o(bb)) // bzT_n(bzT_p0(bb), bzT_p1(bb), bzT_p2(bb)), (ee - bzT_o(bb)) % bzT_n(bzT_p0(bb), bzT_p1(bb), bzT_p2(bb)))

def bzT(M: Nat, e: Nat, k: Nat, p: Nat, i: Nat) -> Real:
    bb = (((0) * (nbz) + M) * (2) + e) * (bzK(0)) + k
    nn = bzT_n(M, e, k)
    ee = bzT_o(bb) + (p * nn + i)
    return bzT_t(ee) if i < nn and bzT_b(ee) == bb and bzT_p0(bb) == M and bzT_p1(bb) == e and bzT_p2(bb) == k else bzT_raw(M, e, k, p, i)

def bzY0(M: Nat, e: Nat, k: Nat, p: Nat, q: Nat) -> Real:
    return sum(orbC(oab(p), a, oki(p)) * bzT(M, e, k, opos(osm(p), a), oki(q)) for a in range(nbo(oab(p))))

def bzY_raw(M: Nat, e: Nat, k: Nat, t: Nat) -> Real:
    return bzY0(M, e, k, bzp(M, t), bzq(M, t)) + (0 if bzp(M, t) == bzq(M, t) else sgn(e) * bzY0(M, e, k, bzq(M, t), bzp(M, t)))

def bzY_n(M: Nat, e: Nat) -> Nat:
    return bzn(M)

def bzY_s(M: Nat, e: Nat) -> Nat:
    return (bzK(M)) * (bzn(M))

@table((nbz) * (2))
def bzY_p0(bb: Nat) -> Nat:
    return bb // (1 * (2)) % (nbz)

@table((nbz) * (2))
def bzY_p1(bb: Nat) -> Nat:
    return bb // (1) % (2)

@table((nbz) * (2) + 1)
def bzY_o(bb: Nat) -> Nat:
    return sum(bzY_s(bzY_p0(ee), bzY_p1(ee)) for ee in range(bb))

@table(bzY_o((nbz) * (2)) // 256 + 2)
def bzY_c(ee: Nat) -> Nat:
    return sum(1 if bzY_o(bb + 1) <= 256 * ee else 0 for bb in range((nbz) * (2)))

def bzY_b(ee: Nat) -> Nat:
    lo = bzY_c(ee // 256)
    hi = bzY_c(ee // 256 + 1)
    return lo if lo == hi else lo + sum(1 if bzY_o(lo + bb + 1) <= ee else 0 for bb in range(hi - lo))

@table(bzY_o((nbz) * (2)))
def bzY_t(ee: Nat) -> Real:
    bb = bzY_b(ee)
    return bzY_raw(bzY_p0(bb), bzY_p1(bb), (ee - bzY_o(bb)) // bzY_n(bzY_p0(bb), bzY_p1(bb)), (ee - bzY_o(bb)) % bzY_n(bzY_p0(bb), bzY_p1(bb)))

def bzY(M: Nat, e: Nat, k: Nat, t: Nat) -> Real:
    bb = ((0) * (nbz) + M) * (2) + e
    nn = bzY_n(M, e)
    ee = bzY_o(bb) + (k * nn + t)
    return bzY_t(ee) if t < nn and bzY_b(ee) == bb and bzY_p0(bb) == M and bzY_p1(bb) == e else bzY_raw(M, e, k, t)

# The product of the integrals with the coefficients is done in fixed point.
def bzs(i0: Nat, i1: Nat) -> Real: ...

def fixp(x: Real, k: Nat, lo: Nat, h: Nat) -> Nat:
    return lo if k == 0 else fixp(x, k - 1, lo if x < lo + h else lo + h, h // 2)

def fixn(x: Real) -> Nat:
    return fixp((x + 1) * 562949953421312 + 0.4999, 50, 0, 562949953421312)

def fixe(x: Real, n: Nat) -> Real:
    return max(abs(x), abs((x + 1) * 562949953421312 - n))

@table(nbz, 2, bzK(0))
def bzm(M: Nat, e: Nat, k: Nat) -> Real:
    return sqrt(sqrt(sqrt(sum((bzY(M, e, k, t) * bzs(M, t)) ** 8 for t in range(bzn(M)))))) * 1.001 + 0.001 if k < bzK(M) else 1

@table(nbz, 2, bzK(0), bzn(0))
def bzB(M: Nat, e: Nat, k: Nat, t: Nat) -> Nat:
    return fixn(bzY(M, e, k, t) * bzs(M, t) / bzm(M, e, k)) if k < bzK(M) and t < bzn(M) else 0

@table(nbz, 2, bzn(0), bzn(0))
def bzA(M: Nat, e: Nat, t: Nat, u: Nat) -> Nat:
    return fixn(bzV0(M, e, t, u) / (bzs(M, t) * bzs(M, u))) if u <= t and t < bzn(M) else 0

def bzI(M: Nat, e: Nat, t: Nat, k: Nat) -> Real:
    hi = sum(bzA(M, e, t, u) // 33554432 * (bzB(M, e, k, u) // 33554432) for u in range(t))
    mi = sum(bzA(M, e, t, u) // 33554432 * (bzB(M, e, k, u) % 33554432) + bzA(M, e, t, u) % 33554432 * (bzB(M, e, k, u) // 33554432) for u in range(t))
    lo = sum(bzA(M, e, t, u) % 33554432 * (bzB(M, e, k, u) % 33554432) for u in range(t))
    su = sum(bzA(M, e, t, u) + bzB(M, e, k, u) for u in range(t))
    return (((real(hi) * 33554432 + mi) * 33554432 + lo) / 562949953421312 - su) / 562949953421312 + t

def bzW_raw(M: Nat, e: Nat, t: Nat, k: Nat) -> Real:
    return 2 * (bzs(M, t) * bzm(M, e, k) * bzI(M, e, t, k)) + bzV0(M, e, t, t) * bzY(M, e, k, t)

def bzW_n(M: Nat, e: Nat) -> Nat:
    return bzK(M)

def bzW_s(M: Nat, e: Nat) -> Nat:
    return (bzn(M)) * (bzK(M))

@table((nbz) * (2))
def bzW_p0(bb: Nat) -> Nat:
    return bb // (1 * (2)) % (nbz)

@table((nbz) * (2))
def bzW_p1(bb: Nat) -> Nat:
    return bb // (1) % (2)

@table((nbz) * (2) + 1)
def bzW_o(bb: Nat) -> Nat:
    return sum(bzW_s(bzW_p0(ee), bzW_p1(ee)) for ee in range(bb))

@table(bzW_o((nbz) * (2)) // 256 + 2)
def bzW_c(ee: Nat) -> Nat:
    return sum(1 if bzW_o(bb + 1) <= 256 * ee else 0 for bb in range((nbz) * (2)))

def bzW_b(ee: Nat) -> Nat:
    lo = bzW_c(ee // 256)
    hi = bzW_c(ee // 256 + 1)
    return lo if lo == hi else lo + sum(1 if bzW_o(lo + bb + 1) <= ee else 0 for bb in range(hi - lo))

@table(bzW_o((nbz) * (2)))
def bzW_t(ee: Nat) -> Real:
    bb = bzW_b(ee)
    return bzW_raw(bzW_p0(bb), bzW_p1(bb), (ee - bzW_o(bb)) // bzW_n(bzW_p0(bb), bzW_p1(bb)), (ee - bzW_o(bb)) % bzW_n(bzW_p0(bb), bzW_p1(bb)))

def bzW(M: Nat, e: Nat, t: Nat, k: Nat) -> Real:
    bb = ((0) * (nbz) + M) * (2) + e
    nn = bzW_n(M, e)
    ee = bzW_o(bb) + (t * nn + k)
    return bzW_t(ee) if k < nn and bzW_b(ee) == bb and bzW_p0(bb) == M and bzW_p1(bb) == e else bzW_raw(M, e, t, k)

@table(nbz, 2, bzK(0))
def bzL(M: Nat, e: Nat, k: Nat) -> Real:
    return sum(abs(bzY(M, e, k, t)) * (bzs(M, t) * (6 * real(t) / 562949953421312)) for t in range(bzn(M))) if k < bzK(M) else 0

@table(nbz, 2, bzK(0), bzK(0))
def bzP(M: Nat, e: Nat, k: Nat, l: Nat) -> Real:
    return bzG(M, e, k, l) - (sum(bzY(M, e, k, t) * bzW(M, e, t, l) for t in range(bzn(M))) + (sum((bzL(M, e, k) * bzm(M, e, j) + bzL(M, e, j) * bzm(M, e, k)) / 2 for j in range(bzK(M))) if k == l else 0)) if k < bzK(M) and l < bzK(M) else 0

assert all(bzK(M) <= bzn(M) and all(bzp(M, t) < nor and bzq(M, t) < nor and bzt(bzp(M, t), bzq(M, t)) == t and bzb(bzp(M, t), bzq(M, t)) == M for t in range(bzn(M))) for M in range(nbz))
assert all((bzb(p, q) != M or (bzt(p, q) < bzn(M) and bzp(M, bzt(p, q)) == p and bzq(M, bzt(p, q)) == q and osm(p) + osm(q) == M + 8 and (p == q or bzb(q, p) != M) and (bzK(M) <= bzt(p, q) or isO(p) + isO(q) == 2))) and (osm(p) + osm(q) != M + 8 or bzb(p, q) == M or bzb(q, p) == M) for M in range(nbz) for p in range(nor) for q in range(nor))
assert all(psd(bzK(M), lambda k, l: bzP(M, e, k, l)) for M in range(nbz) for e in range(2))
assert all(0 < bzs(M, t) and all(fixe(bzV0(M, e, t, u) / (bzs(M, t) * bzs(M, u)), bzA(M, e, t, u)) <= 1 for u in range(t)) and all(0 < bzm(M, e, k) and fixe(bzY(M, e, k, t) * bzs(M, t) / bzm(M, e, k), bzB(M, e, k, t)) <= 1 for k in range(bzK(M))) for M in range(nbz) for e in range(2) for t in range(bzn(M)))

# BazN
def nzb_d() -> Nat: ...
nzb = nzb_d()
def zbl(i0: Nat, i1: Nat, i2: Nat) -> Nat: ...
def zps(i0: Nat, i1: Nat, i2: Nat) -> Nat: ...
def zsz(i0: Nat, i1: Nat) -> Nat: ...
def zlp(i0: Nat, i1: Nat, i2: Nat) -> Nat: ...
def zlq(i0: Nat, i1: Nat, i2: Nat) -> Nat: ...
def zof(i0: Nat, i1: Nat) -> Nat: ...
def zlo(i0: Nat) -> Nat: ...
def zmi(i0: Nat) -> Nat: ...
def zhi(i0: Nat) -> Nat: ...
def zal(i0: Nat, i1: Nat) -> Nat: ...
def nfe(i0: Nat) -> Nat: ...
def nfp(i0: Nat) -> Nat: ...
def nfa(i0: Nat) -> Nat: ...
def flv(i0: Nat, i1: Nat) -> Nat: ...
def nfq(i0: Nat) -> Nat: ...
def fqM(i0: Nat, i1: Nat) -> Nat: ...
def fqm(i0: Nat, i1: Nat) -> Nat: ...
def fqu(i0: Nat, i1: Nat) -> Nat: ...
def fqv(i0: Nat, i1: Nat) -> Nat: ...
def fqo(i0: Nat, i1: Nat, i2: Nat) -> Nat: ...
def zsc(i0: Nat, i1: Nat, i2: Nat) -> Real: ...
def alpD(i0: Nat, i1: Nat, i2: Nat) -> Real: ...
def fex(i0: Nat, i1: Nat) -> Real: ...
def fced(i0: Nat, i1: Nat) -> Real: ...
def fcf(i0: Nat, i1: Nat, i2: Nat) -> Real: ...
def fh0(i0: Nat) -> Real: ...

def zraw(t: Nat, M: Nat, u: Nat, v: Nat) -> Real:
    i = zof(t, M) + u * (u + 1) // 2 + v
    return unzig(zlo(i) + 256 * zmi(i) + 65536 * zhi(i)) * zsc(t, M, u) * zsc(t, M, v)

def zM0(t: Nat, M: Nat, u: Nat, v: Nat) -> Real:
    return zraw(t, M, max(u, v), min(u, v))

def zB4(e: Nat, p: Nat, q: Nat, r: Nat, s: Nat) -> Real:
    M = bzb(p, q)
    return (real(1) if M == 0 else 2) * (2 * bzX(M, e, bzt(r, s), bzt(p, q)) - (bzG(M, e, bzt(p, q), bzt(r, s)) if bzt(p, q) < bzK(M) else 0)) if M < nbz and bzb(r, s) == M and bzt(r, s) < bzK(M) else 0

def zf40(t: Nat, p: Nat, q: Nat, r: Nat, s: Nat) -> Real:
    return zM0(t, zbl(t // 2, p, q), zps(t // 2, p, q), zps(t // 2, r, s)) if zbl(t // 2, p, q) < nzb and zbl(t // 2, r, s) == zbl(t // 2, p, q) else 0

def zDD0(e: Nat, p: Nat, q: Nat, r: Nat, s: Nat) -> Real:
    return zB4(e, p, q, r, s) - zf40(2 + e, p, q, r, s) - zf40(4 + e, p, q, r, s)

def zWt0(a: Nat, b: Nat, c: Nat, d: Nat) -> Real:
    return zDD0(0, a, b, c, d) + zDD0(1, a, b, c, d) + (zDD0(0, a, b, d, c) - zDD0(1, a, b, d, c)) + (zf40(1, c, a, b, d) - zf40(0, c, a, b, d)) + 2 * zf40(1, d, a, b, c)

def zW40(a: Nat, b: Nat, c: Nat, d: Nat) -> Real:
    return zWt0(a, b, c, d) + zWt0(b, a, d, c) + (zWt0(c, d, a, b) + zWt0(d, c, b, a))

def zW80(a: Nat, b: Nat, c: Nat, d: Nat) -> Real:
    return zW40(a, b, c, d) + zW40(obar(a), obar(b), obar(c), obar(d))

# The data omit the entries that the constraints determine. This restores them.
def zun(p: Nat, q: Nat, r: Nat, s: Nat) -> Real:
    return zW80(p, q, r, s) if zal(p, r) * zal(q, s) == 0 else 0

def zsp(M: Nat, u: Nat) -> Real:
    return zsc(0, M, zps(0, obar(zlq(0, M, u)), obar(zlp(0, M, u))))

def zwg(M: Nat, u: Nat, v: Nat) -> Real:
    x = zsc(0, M, u) * zsc(0, M, v)
    y = zsp(M, u) * zsp(M, v)
    return real(2) if y < x else 0 if x < y else 1

def zfix(t: Nat, M: Nat, u: Nat, v: Nat) -> Real:
    p = zlp(t // 2, M, u)
    q = zlq(t // 2, M, u)
    r = zlp(t // 2, M, v)
    s = zlq(t // 2, M, v)
    return zraw(t, M, u, v) + (zwg(M, u, v) if t < 2 else 1) * ((zW80(q, r, p, s) if t == 0 else 0) - zun(q, r, s, p) * 0.5 if t < 2 else (zun(p, q, r, s) + sgn(t - 2) * zun(p, q, s, r)) * (0.5 if p == q or r == s else 1) if zal(p, r) * zal(q, s) + zal(p, s) * zal(q, r) == 0 else 0) * (0.125 if M == 0 else 0.25)

def zfx_raw(t: Nat, M: Nat, u: Nat, v: Nat) -> Real:
    return zfix(t, M, u, v) if v <= u else zfix(t, M, zsz(t // 2, M) - 1 - u, zsz(t // 2, M) - v)

def zfx_n(t: Nat, M: Nat) -> Nat:
    return zsz(t // 2, M) + 1

def zfx_s(t: Nat, M: Nat) -> Nat:
    return ((zsz(t // 2, M) + 1) // 2) * (zsz(t // 2, M) + 1)

@table((4) * (nzb))
def zfx_p0(bb: Nat) -> Nat:
    return bb // (1 * (nzb)) % (4)

@table((4) * (nzb))
def zfx_p1(bb: Nat) -> Nat:
    return bb // (1) % (nzb)

@table((4) * (nzb) + 1)
def zfx_o(bb: Nat) -> Nat:
    return sum(zfx_s(zfx_p0(ee), zfx_p1(ee)) for ee in range(bb))

@table(zfx_o((4) * (nzb)) // 256 + 2)
def zfx_c(ee: Nat) -> Nat:
    return sum(1 if zfx_o(bb + 1) <= 256 * ee else 0 for bb in range((4) * (nzb)))

def zfx_b(ee: Nat) -> Nat:
    lo = zfx_c(ee // 256)
    hi = zfx_c(ee // 256 + 1)
    return lo if lo == hi else lo + sum(1 if zfx_o(lo + bb + 1) <= ee else 0 for bb in range(hi - lo))

@table(zfx_o((4) * (nzb)))
def zfx_t(ee: Nat) -> Real:
    bb = zfx_b(ee)
    return zfx_raw(zfx_p0(bb), zfx_p1(bb), (ee - zfx_o(bb)) // zfx_n(zfx_p0(bb), zfx_p1(bb)), (ee - zfx_o(bb)) % zfx_n(zfx_p0(bb), zfx_p1(bb)))

def zfx(t: Nat, M: Nat, u: Nat, v: Nat) -> Real:
    bb = ((0) * (4) + t) * (nzb) + M
    nn = zfx_n(t, M)
    ee = zfx_o(bb) + (u * nn + v)
    return zfx_t(ee) if v < nn and zfx_b(ee) == bb and zfx_p0(bb) == t and zfx_p1(bb) == M else zfx_raw(t, M, u, v)

def zM(t: Nat, M: Nat, a: Nat, b: Nat) -> Real:
    u = max(a, b)
    v = min(a, b)
    n = zsz(t // 2, M)
    return zraw(t, M, u, v) if 3 < t else zfx(t, M, u, v) if u < (n + 1) // 2 else zfx(t, M, n - 1 - u, n - v)

def zf4(t: Nat, p: Nat, q: Nat, r: Nat, s: Nat) -> Real:
    return zM(t, zbl(t // 2, p, q), zps(t // 2, p, q), zps(t // 2, r, s)) if zbl(t // 2, p, q) < nzb and zbl(t // 2, r, s) == zbl(t // 2, p, q) else 0

def zDD(e: Nat, p: Nat, q: Nat, r: Nat, s: Nat) -> Real:
    return zB4(e, p, q, r, s) - zf4(2 + e, p, q, r, s) - zf4(4 + e, p, q, r, s)

def zWt(a: Nat, b: Nat, c: Nat, d: Nat) -> Real:
    return zDD(0, a, b, c, d) + zDD(1, a, b, c, d) + (zDD(0, a, b, d, c) - zDD(1, a, b, d, c)) + (zf4(1, c, a, b, d) - zf4(0, c, a, b, d)) + 2 * zf4(1, d, a, b, c)

def zW4(a: Nat, b: Nat, c: Nat, d: Nat) -> Real:
    return zWt(a, b, c, d) + zWt(b, a, d, c) + (zWt(c, d, a, b) + zWt(d, c, b, a))

def zW8(a: Nat, b: Nat, c: Nat, d: Nat) -> Real:
    return zW4(a, b, c, d) + zW4(obar(a), obar(b), obar(c), obar(d))

def zcM(M: Nat) -> Real:
    return 1 / 2 if M == 0 else 1

def zalp(M: Nat, L: Nat, p: Nat, q: Nat) -> Real:
    return alpD(M, zps(0, p, q), L) if zbl(0, p, q) == M else 0

def zPS(t: Nat, M: Nat, u: Nat, v: Nat) -> Real:
    return zM(t, M, u, v) - (sum(alpD(M, u, L) * alpD(M, v, L) for L in range(nfe(M))) / zcM(M) if t == 0 else 0)

def axS_raw(m: Nat, i: Nat, j: Nat) -> Real:
    return ovl(m, 0, axA(m, i), axC(m, i), 0, axA(m, j), axC(m, j))

def axS_n(m: Nat) -> Nat:
    return ngp(m)

def axS_s(m: Nat) -> Nat:
    return (ngp(m)) * (ngp(m))

@table((nsec))
def axS_p0(bb: Nat) -> Nat:
    return bb // (1) % (nsec)

@table((nsec) + 1)
def axS_o(bb: Nat) -> Nat:
    return sum(axS_s(axS_p0(ee)) for ee in range(bb))

@table(axS_o((nsec)) // 256 + 2)
def axS_c(ee: Nat) -> Nat:
    return sum(1 if axS_o(bb + 1) <= 256 * ee else 0 for bb in range((nsec)))

def axS_b(ee: Nat) -> Nat:
    lo = axS_c(ee // 256)
    hi = axS_c(ee // 256 + 1)
    return lo if lo == hi else lo + sum(1 if axS_o(lo + bb + 1) <= ee else 0 for bb in range(hi - lo))

@table(axS_o((nsec)))
def axS_t(ee: Nat) -> Real:
    bb = axS_b(ee)
    return axS_raw(axS_p0(bb), (ee - axS_o(bb)) // axS_n(axS_p0(bb)), (ee - axS_o(bb)) % axS_n(axS_p0(bb)))

def axS(m: Nat, i: Nat, j: Nat) -> Real:
    bb = (0) * (nsec) + m
    nn = axS_n(m)
    ee = axS_o(bb) + (i * nn + j)
    return axS_t(ee) if j < nn and axS_b(ee) == bb and axS_p0(bb) == m else axS_raw(m, i, j)

def orS_raw(m: Nat, a: Nat, b: Nat) -> Real:
    return sum(orbC(m, a, i) * sum(orbC(m, b, j) * axS(m, j, i) for j in range(orn(m, b))) for i in range(orn(m, a)))

def orS_n(m: Nat) -> Nat:
    return nob(m)

def orS_s(m: Nat) -> Nat:
    return (nob(m)) * (nob(m))

@table((nsec))
def orS_p0(bb: Nat) -> Nat:
    return bb // (1) % (nsec)

@table((nsec) + 1)
def orS_o(bb: Nat) -> Nat:
    return sum(orS_s(orS_p0(ee)) for ee in range(bb))

@table(orS_o((nsec)) // 256 + 2)
def orS_c(ee: Nat) -> Nat:
    return sum(1 if orS_o(bb + 1) <= 256 * ee else 0 for bb in range((nsec)))

def orS_b(ee: Nat) -> Nat:
    lo = orS_c(ee // 256)
    hi = orS_c(ee // 256 + 1)
    return lo if lo == hi else lo + sum(1 if orS_o(lo + bb + 1) <= ee else 0 for bb in range(hi - lo))

@table(orS_o((nsec)))
def orS_t(ee: Nat) -> Real:
    bb = orS_b(ee)
    return orS_raw(orS_p0(bb), (ee - orS_o(bb)) // orS_n(orS_p0(bb)), (ee - orS_o(bb)) % orS_n(orS_p0(bb)))

def orS(m: Nat, a: Nat, b: Nat) -> Real:
    bb = (0) * (nsec) + m
    nn = orS_n(m)
    ee = orS_o(bb) + (a * nn + b)
    return orS_t(ee) if b < nn and orS_b(ee) == bb and orS_p0(bb) == m else orS_raw(m, a, b)

def zQQ(p: Nat, q: Nat, r: Nat, s: Nat) -> Real:
    return zf4(4, p, q, r, s) + 3 * zf4(5, p, q, r, s) + (zf4(4, p, q, s, r) - 3 * zf4(5, p, q, s, r))

def zZ1(p: Nat, q: Nat, r: Nat, s: Nat) -> Real:
    return zQQ(p, q, r, s) + zQQ(q, p, s, r) - zf4(0, p, q, r, s) - 3 * zf4(1, p, q, r, s)

@table(nor, nor)
def zh1(q: Nat, s: Nat) -> Real:
    return sum(zZ1(p, q, r, s) * orS(oab(p), oki(p), oki(r)) if osm(r) == osm(p) and 2 <= isO(p) + isO(q) + isO(r) + isO(s) else 0 for p in range(nor) for r in range(nor)) if osm(s) == osm(q) else 0

zconst = show(sum(2 * sum(zQQ(p, q, r, s) * orS(oab(p), oki(p), oki(r)) if osm(r) == osm(p) and 2 <= isO(p) + isO(q) + isO(r) + isO(s) else 0 for p in range(nor) for r in range(nor)) * orS(oab(q), oki(q), oki(s)) if osm(s) == osm(q) else 0 for q in range(nor) for s in range(nor)))

def znu(m: Nat) -> Real:
    return 1 if m == 0 else 1 / 2

def zfin_raw(m: Nat, a: Nat, b: Nat) -> Real:
    return sum(znu(m) * zh1(opos(s, a), opos(s, b)) if sab(s) == m else 0 for s in range(9))

def zfin_n(m: Nat) -> Nat:
    return nbo(m)

def zfin_s(m: Nat) -> Nat:
    return (nbo(m)) * (nbo(m))

@table((nsec))
def zfin_p0(bb: Nat) -> Nat:
    return bb // (1) % (nsec)

@table((nsec) + 1)
def zfin_o(bb: Nat) -> Nat:
    return sum(zfin_s(zfin_p0(ee)) for ee in range(bb))

@table(zfin_o((nsec)) // 256 + 2)
def zfin_c(ee: Nat) -> Nat:
    return sum(1 if zfin_o(bb + 1) <= 256 * ee else 0 for bb in range((nsec)))

def zfin_b(ee: Nat) -> Nat:
    lo = zfin_c(ee // 256)
    hi = zfin_c(ee // 256 + 1)
    return lo if lo == hi else lo + sum(1 if zfin_o(lo + bb + 1) <= ee else 0 for bb in range(hi - lo))

@table(zfin_o((nsec)))
def zfin_t(ee: Nat) -> Real:
    bb = zfin_b(ee)
    return zfin_raw(zfin_p0(bb), (ee - zfin_o(bb)) // zfin_n(zfin_p0(bb)), (ee - zfin_o(bb)) % zfin_n(zfin_p0(bb)))

def zfin(m: Nat, a: Nat, b: Nat) -> Real:
    bb = (0) * (nsec) + m
    nn = zfin_n(m)
    ee = zfin_o(bb) + (a * nn + b)
    return zfin_t(ee) if b < nn and zfin_b(ee) == bb and zfin_p0(bb) == m else zfin_raw(m, a, b)

def nuz(a: Nat) -> Real:
    return -2.963 if a == 0 else -0.228 if a == 1 else 2.323

def fce(M: Nat, u: Nat) -> Real:
    return fced(M, u) if u < nfp(M) else nuz(u % 3)

def fpa(M: Nat, u: Nat) -> Real:
    return 2 * keA(flv(M, u)) * fex(M, u) / (2 * keA(flv(M, u)) + fex(M, u))

def fpk(M: Nat, u: Nat) -> Real:
    return cpi / (2 * keA(flv(M, u)) + fex(M, u)) * sqrt(cpi / (2 * keA(flv(M, u)) + fex(M, u))) * (2 * keA(flv(M, u)) / (2 * keA(flv(M, u)) + fex(M, u))) ** M

def kew(j: Nat) -> Real:
    return keC(j) / (cpi / (4 * keA(j)) * sqrt(cpi / (4 * keA(j))))

def fgr_raw(M: Nat, u: Nat, v: Nat) -> Real:
    return ovl(M, 0, fex(M, u), fce(M, u), 0, fex(M, v), fce(M, v)) / fpk(M, u) / fpk(M, v) / kew(flv(M, u)) if flv(M, u) == flv(M, v) else 0

def fgr_n(M: Nat) -> Nat:
    return nfa(M)

def fgr_s(M: Nat) -> Nat:
    return (nfa(M)) * (nfa(M))

@table((nzb))
def fgr_p0(bb: Nat) -> Nat:
    return bb // (1) % (nzb)

@table((nzb) + 1)
def fgr_o(bb: Nat) -> Nat:
    return sum(fgr_s(fgr_p0(ee)) for ee in range(bb))

@table(fgr_o((nzb)) // 256 + 2)
def fgr_c(ee: Nat) -> Nat:
    return sum(1 if fgr_o(bb + 1) <= 256 * ee else 0 for bb in range((nzb)))

def fgr_b(ee: Nat) -> Nat:
    lo = fgr_c(ee // 256)
    hi = fgr_c(ee // 256 + 1)
    return lo if lo == hi else lo + sum(1 if fgr_o(lo + bb + 1) <= ee else 0 for bb in range(hi - lo))

@table(fgr_o((nzb)))
def fgr_t(ee: Nat) -> Real:
    bb = fgr_b(ee)
    return fgr_raw(fgr_p0(bb), (ee - fgr_o(bb)) // fgr_n(fgr_p0(bb)), (ee - fgr_o(bb)) % fgr_n(fgr_p0(bb)))

def fgr(M: Nat, u: Nat, v: Nat) -> Real:
    bb = (0) * (nzb) + M
    nn = fgr_n(M)
    ee = fgr_o(bb) + (u * nn + v)
    return fgr_t(ee) if v < nn and fgr_b(ee) == bb and fgr_p0(bb) == M else fgr_raw(M, u, v)

def fcz(M: Nat, L: Nat, u: Nat) -> Real:
    return fcf(M, L, u) if u < nfp(M) else 0

fhh = show(sum(fh0(u) * fgr(0, u, v) * fh0(v) for u in range(nfa(0)) for v in range(nfa(0))))

def fqp(m: Nat, M: Nat, k: Nat, u: Nat, v: Nat) -> Nat:
    return fqo(m, M, k) + u * nbo(k) + v

def fc1(m: Nat, p: Nat, i: Nat) -> Real:
    return sum(sum(alpD(fqM(m, i), zps(0, p, q), L) * fcf(fqM(m, i), L, fqu(m, i)) for L in range(nfe(fqM(m, i)))) * orbC(oab(q), oki(q), fqv(m, i)) if fqM(m, i) == zbl(0, p, q) and fqm(m, i) == oab(q) else 0 for q in range(nor))

def fco_raw(m: Nat, a: Nat, i: Nat) -> Real:
    return sum(-znu(m) * fc1(m, opos(s, a), i) if sab(s) == m else 0 for s in range(9))

def fco_n(m: Nat) -> Nat:
    return nfq(m)

def fco_s(m: Nat) -> Nat:
    return (nbo(m)) * (nfq(m))

@table((nsec))
def fco_p0(bb: Nat) -> Nat:
    return bb // (1) % (nsec)

@table((nsec) + 1)
def fco_o(bb: Nat) -> Nat:
    return sum(fco_s(fco_p0(ee)) for ee in range(bb))

@table(fco_o((nsec)) // 256 + 2)
def fco_c(ee: Nat) -> Nat:
    return sum(1 if fco_o(bb + 1) <= 256 * ee else 0 for bb in range((nsec)))

def fco_b(ee: Nat) -> Nat:
    lo = fco_c(ee // 256)
    hi = fco_c(ee // 256 + 1)
    return lo if lo == hi else lo + sum(1 if fco_o(lo + bb + 1) <= ee else 0 for bb in range(hi - lo))

@table(fco_o((nsec)))
def fco_t(ee: Nat) -> Real:
    bb = fco_b(ee)
    return fco_raw(fco_p0(bb), (ee - fco_o(bb)) // fco_n(fco_p0(bb)), (ee - fco_o(bb)) % fco_n(fco_p0(bb)))

def fco(m: Nat, a: Nat, i: Nat) -> Real:
    bb = (0) * (nsec) + m
    nn = fco_n(m)
    ee = fco_o(bb) + (a * nn + i)
    return fco_t(ee) if i < nn and fco_b(ee) == bb and fco_p0(bb) == m else fco_raw(m, a, i)

assert all(nzb <= zbl(c, p, q) or (zps(c, p, q) < zsz(c, zbl(c, p, q)) and 1 <= isO(p) + isO(q) and (c != 0 or osm(p) == zbl(c, p, q) + osm(q)) and (c == 0 or osm(p) + osm(q) == zbl(c, p, q) + 8)) for c in range(3) for p in range(nor) for q in range(nor))
assert all(zalp(M, L, obar(q), obar(p)) == -zalp(M, L, p, q) for M in range(nzb) for L in range(nfe(M)) for p in range(nor) for q in range(nor))
assert all(not (osm(a) + osm(b) == osm(c) + osm(d) and 2 <= isO(a) + isO(b) + isO(c) + isO(d)) or zW8(a, b, c, d) == 0 for a in range(nor) for b in range(a + 1) for c in range(a + 1) for d in range(a + 1))
assert all(psd(zsz(t // 2, M), lambda u, v: zPS(t, M, u, v)) for t in range(6) for M in range(nzb))
assert 5 <= nsec and 0 < nzb and all(nfp(M) <= nfa(M) and all(flv(M, u) < nlev and 0 < fex(M, u) for u in range(nfa(M))) for M in range(nzb))
assert all(psd(nfe(M), lambda a, b: dlt(a, b) - sum(fcz(M, a, u) * sum(fgr(M, u, v) * fcz(M, b, v) for v in range(nfa(M))) for u in range(nfa(M)))) for M in range(nzb))
assert all(fqM(m, i) < nzb and fqm(m, i) < nsec and fqu(m, i) < nfp(fqM(m, i)) and fqv(m, i) < nbo(fqm(m, i)) and fqp(m, fqM(m, i), fqm(m, i), fqu(m, i), fqv(m, i)) == i for m in range(nsec) for i in range(nfq(m)))
assert all(not (0 < nbo(m) and (m == M + k or M == m + k or k == M + m)) or all((fqM(m, fqp(m, M, k, u, v)) == M and fqm(m, fqp(m, M, k, u, v)) == k) and fqp(m, M, k, u, v) < nfq(m) and fqu(m, fqp(m, M, k, u, v)) == u and fqv(m, fqp(m, M, k, u, v)) == v for u in range(nfp(M)) for v in range(nbo(k))) for m in range(nsec) for M in range(nzb) for k in range(nsec))

# SdpN
def nwg_d() -> Nat: ...
nwg = nwg_d()
def ncn(i0: Nat) -> Nat: ...
def cng(i0: Nat, i1: Nat) -> Nat: ...
def cnl(i0: Nat, i1: Nat) -> Nat: ...
def cnj(i0: Nat, i1: Nat) -> Nat: ...
def cnp(i0: Nat, i1: Nat, i2: Nat, i3: Nat) -> Nat: ...
def npz(i0: Nat) -> Nat: ...
def pix(i0: Nat, i1: Nat) -> Nat: ...
def npw(i0: Nat) -> Nat: ...
def nfr_d() -> Nat: ...
nfr = nfr_d()
def frn(i0: Nat) -> Nat: ...
def hrd_d() -> Real: ...
hrd = hrd_d()
def del1_d() -> Real: ...
del1 = del1_d()
def thet_d() -> Real: ...
thet = thet_d()
def kap1_d() -> Real: ...
kap1 = kap1_d()
def eta1_d() -> Real: ...
eta1 = eta1_d()
def fitD(i0: Nat, i1: Nat, i2: Nat) -> Real: ...
def fitG(i0: Nat, i1: Nat, i2: Nat) -> Real: ...
def lamD(i0: Nat, i1: Nat) -> Real: ...
def lamO(i0: Nat, i1: Nat, i2: Nat) -> Real: ...
def pzZ(i0: Nat, i1: Nat, i2: Nat) -> Real: ...
def pzM(i0: Nat, i1: Nat, i2: Nat) -> Real: ...
def pzE(i0: Nat, i1: Nat, i2: Nat) -> Real: ...
def grD(i0: Nat, i1: Nat, i2: Nat) -> Real: ...
def frc(i0: Nat, i1: Nat) -> Real: ...
def frz_d() -> Real: ...
frz = frz_d()
def frs_d() -> Real: ...
frs = frs_d()
def fre_d() -> Real: ...
fre = fre_d()
def frL(i0: Nat, i1: Nat, i2: Nat) -> Real: ...
def frF(i0: Nat, i1: Nat, i2: Nat) -> Real: ...

def aA(g: Nat, m: Nat, i: Nat, t: Nat) -> Real:
    return rga(t // nwg, t % nwg) + axA(m, i) if g == 0 else axA(m, i) if g == 1 else rfa(cng(m, i), t % rfn(cng(m, i), cnl(m, i))) if g == 2 else axA(m, i) if g == 3 else fpa(fqM(m, i), fqu(m, i)) + axA(fqm(m, i), fqv(m, i))

def nuq(a: Nat) -> Real:
    return real(6) if a == 1 else 5

def acn(g: Nat, m: Nat) -> Nat:
    return ngp(m) if g < 2 else ncn(m) if g == 2 else nax(m) if g == 3 else nfq(m)

def aln(g: Nat, m: Nat, i: Nat) -> Nat:
    return 3 * nwg if g == 0 else 1 if g == 1 else ((cnl(m, i) - m) // 2 + 1) * rfn(cng(m, i), cnl(m, i)) if g == 2 else 3 if g == 3 else 1

def amx(g: Nat) -> Nat:
    return 3 * nwg if g == 0 else 1 if g == 1 else 48 if g == 2 else 3 if g == 3 else 1

def atJ(g: Nat, m: Nat, i: Nat, t: Nat) -> Nat:
    return 0 if g < 2 else t // rfn(cng(m, i), cnl(m, i)) if g == 2 else (1 if t == 1 else 0) if g == 3 else (fqM(m, i) + fqm(m, i) - m) // 2

def atK(g: Nat, m: Nat, i: Nat, t: Nat) -> Nat:
    return cnl(m, i) - m - 2 * (t // rfn(cng(m, i), cnl(m, i))) if g == 2 else 2 if g == 3 and t == 2 else 0

def gpc(a: Real, c: Real, b: Real, d: Real) -> Real:
    return (a * c + b * d) / (a + b)

def atA_raw(g: Nat, m: Nat, i: Nat, t: Nat) -> Real:
    return aA(g, m, i, t)

def atA_n(g: Nat, m: Nat) -> Nat:
    return amx(g)

def atA_s(g: Nat, m: Nat) -> Nat:
    return (acn(g, m)) * (amx(g))

@table((5) * (nsec))
def atA_p0(bb: Nat) -> Nat:
    return bb // (1 * (nsec)) % (5)

@table((5) * (nsec))
def atA_p1(bb: Nat) -> Nat:
    return bb // (1) % (nsec)

@table((5) * (nsec) + 1)
def atA_o(bb: Nat) -> Nat:
    return sum(atA_s(atA_p0(ee), atA_p1(ee)) for ee in range(bb))

@table(atA_o((5) * (nsec)) // 256 + 2)
def atA_c(ee: Nat) -> Nat:
    return sum(1 if atA_o(bb + 1) <= 256 * ee else 0 for bb in range((5) * (nsec)))

def atA_b(ee: Nat) -> Nat:
    lo = atA_c(ee // 256)
    hi = atA_c(ee // 256 + 1)
    return lo if lo == hi else lo + sum(1 if atA_o(lo + bb + 1) <= ee else 0 for bb in range(hi - lo))

@table(atA_o((5) * (nsec)))
def atA_t(ee: Nat) -> Real:
    bb = atA_b(ee)
    return atA_raw(atA_p0(bb), atA_p1(bb), (ee - atA_o(bb)) // atA_n(atA_p0(bb), atA_p1(bb)), (ee - atA_o(bb)) % atA_n(atA_p0(bb), atA_p1(bb)))

def atA(g: Nat, m: Nat, i: Nat, t: Nat) -> Real:
    bb = ((0) * (5) + g) * (nsec) + m
    nn = atA_n(g, m)
    ee = atA_o(bb) + (i * nn + t)
    return atA_t(ee) if t < nn and atA_b(ee) == bb and atA_p0(bb) == g and atA_p1(bb) == m else atA_raw(g, m, i, t)

def atC_raw(g: Nat, m: Nat, i: Nat, t: Nat) -> Real:
    return gpc(rga(t // nwg, t % nwg), nuz(t // nwg), axA(m, i), axC(m, i)) if g == 0 else nuz(cng(m, i)) if g == 2 else gpc(fpa(fqM(m, i), fqu(m, i)), fce(fqM(m, i), fqu(m, i)), axA(fqm(m, i), fqv(m, i)), axC(fqm(m, i), fqv(m, i))) if g == 4 else axC(m, i)

def atC_n(g: Nat, m: Nat) -> Nat:
    return amx(g)

def atC_s(g: Nat, m: Nat) -> Nat:
    return (acn(g, m)) * (amx(g))

@table((5) * (nsec))
def atC_p0(bb: Nat) -> Nat:
    return bb // (1 * (nsec)) % (5)

@table((5) * (nsec))
def atC_p1(bb: Nat) -> Nat:
    return bb // (1) % (nsec)

@table((5) * (nsec) + 1)
def atC_o(bb: Nat) -> Nat:
    return sum(atC_s(atC_p0(ee), atC_p1(ee)) for ee in range(bb))

@table(atC_o((5) * (nsec)) // 256 + 2)
def atC_c(ee: Nat) -> Nat:
    return sum(1 if atC_o(bb + 1) <= 256 * ee else 0 for bb in range((5) * (nsec)))

def atC_b(ee: Nat) -> Nat:
    lo = atC_c(ee // 256)
    hi = atC_c(ee // 256 + 1)
    return lo if lo == hi else lo + sum(1 if atC_o(lo + bb + 1) <= ee else 0 for bb in range(hi - lo))

@table(atC_o((5) * (nsec)))
def atC_t(ee: Nat) -> Real:
    bb = atC_b(ee)
    return atC_raw(atC_p0(bb), atC_p1(bb), (ee - atC_o(bb)) // atC_n(atC_p0(bb), atC_p1(bb)), (ee - atC_o(bb)) % atC_n(atC_p0(bb), atC_p1(bb)))

def atC(g: Nat, m: Nat, i: Nat, t: Nat) -> Real:
    bb = ((0) * (5) + g) * (nsec) + m
    nn = atC_n(g, m)
    ee = atC_o(bb) + (i * nn + t)
    return atC_t(ee) if t < nn and atC_b(ee) == bb and atC_p0(bb) == g and atC_p1(bb) == m else atC_raw(g, m, i, t)

def atW_raw(g: Nat, m: Nat, i: Nat, t: Nat) -> Real:
    return rgd(t // nwg, t % nwg) * gpk(rga(t // nwg, t % nwg), nuz(t // nwg), axA(m, i), axC(m, i)) if g == 0 else 1 if g == 1 else (harc(cnl(m, i), m, t // rfn(cng(m, i), cnl(m, i))) * rfc(cng(m, i), cnl(m, i), cnj(m, i), t % rfn(cng(m, i), cnl(m, i))) if t < aln(g, m, i) else 0) if g == 2 else (axA(m, i) * (2 * real(m) + 3) + delB if t == 0 else -2 * axA(m, i) ** 2) if g == 3 else gpk(fpa(fqM(m, i), fqu(m, i)), fce(fqM(m, i), fqu(m, i)), axA(fqm(m, i), fqv(m, i)), axC(fqm(m, i), fqv(m, i)))

def atW_n(g: Nat, m: Nat) -> Nat:
    return amx(g)

def atW_s(g: Nat, m: Nat) -> Nat:
    return (acn(g, m)) * (amx(g))

@table((5) * (nsec))
def atW_p0(bb: Nat) -> Nat:
    return bb // (1 * (nsec)) % (5)

@table((5) * (nsec))
def atW_p1(bb: Nat) -> Nat:
    return bb // (1) % (nsec)

@table((5) * (nsec) + 1)
def atW_o(bb: Nat) -> Nat:
    return sum(atW_s(atW_p0(ee), atW_p1(ee)) for ee in range(bb))

@table(atW_o((5) * (nsec)) // 256 + 2)
def atW_c(ee: Nat) -> Nat:
    return sum(1 if atW_o(bb + 1) <= 256 * ee else 0 for bb in range((5) * (nsec)))

def atW_b(ee: Nat) -> Nat:
    lo = atW_c(ee // 256)
    hi = atW_c(ee // 256 + 1)
    return lo if lo == hi else lo + sum(1 if atW_o(lo + bb + 1) <= ee else 0 for bb in range(hi - lo))

@table(atW_o((5) * (nsec)))
def atW_t(ee: Nat) -> Real:
    bb = atW_b(ee)
    return atW_raw(atW_p0(bb), atW_p1(bb), (ee - atW_o(bb)) // atW_n(atW_p0(bb), atW_p1(bb)), (ee - atW_o(bb)) % atW_n(atW_p0(bb), atW_p1(bb)))

def atW(g: Nat, m: Nat, i: Nat, t: Nat) -> Real:
    bb = ((0) * (5) + g) * (nsec) + m
    nn = atW_n(g, m)
    ee = atW_o(bb) + (i * nn + t)
    return atW_t(ee) if t < nn and atW_b(ee) == bb and atW_p0(bb) == g and atW_p1(bb) == m else atW_raw(g, m, i, t)

def atO1(n: Nat, k: Nat, a: Real, c: Real, g: Nat, m: Nat, i: Nat) -> Real:
    return sum(atW(g, m, i, t) * ovl(n + atJ(g, m, i, t), k, a, c, atK(g, m, i, t), atA(g, m, i, t), atC(g, m, i, t)) for t in range(aln(g, m, i)))

def atO2(m: Nat, g: Nat, h: Nat, i: Nat, j: Nat) -> Real:
    return sum(atW(g, m, i, t) * atO1(m + atJ(g, m, i, t), atK(g, m, i, t), atA(g, m, i, t), atC(g, m, i, t), h, m, j) for t in range(aln(g, m, i)))

def atO3_raw(m: Nat, g: Nat, h: Nat, i: Nat, j: Nat) -> Real:
    return atO2(m, g, h, i, j)

def atO3_n(m: Nat, g: Nat, h: Nat) -> Nat:
    return acn(h, m)

def atO3_s(m: Nat, g: Nat, h: Nat) -> Nat:
    return (acn(g, m) if h < g else 0) * (acn(h, m))

@table((nsec) * (5) * (5))
def atO3_p0(bb: Nat) -> Nat:
    return bb // (1 * (5) * (5)) % (nsec)

@table((nsec) * (5) * (5))
def atO3_p1(bb: Nat) -> Nat:
    return bb // (1 * (5)) % (5)

@table((nsec) * (5) * (5))
def atO3_p2(bb: Nat) -> Nat:
    return bb // (1) % (5)

@table((nsec) * (5) * (5) + 1)
def atO3_o(bb: Nat) -> Nat:
    return sum(atO3_s(atO3_p0(ee), atO3_p1(ee), atO3_p2(ee)) for ee in range(bb))

@table(atO3_o((nsec) * (5) * (5)) // 256 + 2)
def atO3_c(ee: Nat) -> Nat:
    return sum(1 if atO3_o(bb + 1) <= 256 * ee else 0 for bb in range((nsec) * (5) * (5)))

def atO3_b(ee: Nat) -> Nat:
    lo = atO3_c(ee // 256)
    hi = atO3_c(ee // 256 + 1)
    return lo if lo == hi else lo + sum(1 if atO3_o(lo + bb + 1) <= ee else 0 for bb in range(hi - lo))

@table(atO3_o((nsec) * (5) * (5)))
def atO3_t(ee: Nat) -> Real:
    bb = atO3_b(ee)
    return atO3_raw(atO3_p0(bb), atO3_p1(bb), atO3_p2(bb), (ee - atO3_o(bb)) // atO3_n(atO3_p0(bb), atO3_p1(bb), atO3_p2(bb)), (ee - atO3_o(bb)) % atO3_n(atO3_p0(bb), atO3_p1(bb), atO3_p2(bb)))

def atO3(m: Nat, g: Nat, h: Nat, i: Nat, j: Nat) -> Real:
    bb = (((0) * (nsec) + m) * (5) + g) * (5) + h
    nn = atO3_n(m, g, h)
    ee = atO3_o(bb) + (i * nn + j)
    return atO3_t(ee) if j < nn and atO3_b(ee) == bb and atO3_p0(bb) == m and atO3_p1(bb) == g and atO3_p2(bb) == h else atO3_raw(m, g, h, i, j)

def atO4_raw(m: Nat, g: Nat, i: Nat, j: Nat) -> Real:
    return atO2(m, g, g, i, j) if j <= i else atO2(m, g, g, acn(g, m) - 1 - i, acn(g, m) - j)

def atO4_n(m: Nat, g: Nat) -> Nat:
    return acn(g, m) + 1

def atO4_s(m: Nat, g: Nat) -> Nat:
    return ((acn(g, m) + 1) // 2 if 0 < g else 0) * (acn(g, m) + 1)

@table((nsec) * (5))
def atO4_p0(bb: Nat) -> Nat:
    return bb // (1 * (5)) % (nsec)

@table((nsec) * (5))
def atO4_p1(bb: Nat) -> Nat:
    return bb // (1) % (5)

@table((nsec) * (5) + 1)
def atO4_o(bb: Nat) -> Nat:
    return sum(atO4_s(atO4_p0(ee), atO4_p1(ee)) for ee in range(bb))

@table(atO4_o((nsec) * (5)) // 256 + 2)
def atO4_c(ee: Nat) -> Nat:
    return sum(1 if atO4_o(bb + 1) <= 256 * ee else 0 for bb in range((nsec) * (5)))

def atO4_b(ee: Nat) -> Nat:
    lo = atO4_c(ee // 256)
    hi = atO4_c(ee // 256 + 1)
    return lo if lo == hi else lo + sum(1 if atO4_o(lo + bb + 1) <= ee else 0 for bb in range(hi - lo))

@table(atO4_o((nsec) * (5)))
def atO4_t(ee: Nat) -> Real:
    bb = atO4_b(ee)
    return atO4_raw(atO4_p0(bb), atO4_p1(bb), (ee - atO4_o(bb)) // atO4_n(atO4_p0(bb), atO4_p1(bb)), (ee - atO4_o(bb)) % atO4_n(atO4_p0(bb), atO4_p1(bb)))

def atO4(m: Nat, g: Nat, i: Nat, j: Nat) -> Real:
    bb = ((0) * (nsec) + m) * (5) + g
    nn = atO4_n(m, g)
    ee = atO4_o(bb) + (i * nn + j)
    return atO4_t(ee) if j < nn and atO4_b(ee) == bb and atO4_p0(bb) == m and atO4_p1(bb) == g else atO4_raw(m, g, i, j)

def atO5_raw(m: Nat, i: Nat, j: Nat) -> Real:
    return atO2(m, 0, 0, i, j) if j <= i else 0

def atO5_n(m: Nat) -> Nat:
    return ngp(m)

def atO5_s(m: Nat) -> Nat:
    return (ngp(m)) * (ngp(m))

@table((nsec))
def atO5_p0(bb: Nat) -> Nat:
    return bb // (1) % (nsec)

@table((nsec) + 1)
def atO5_o(bb: Nat) -> Nat:
    return sum(atO5_s(atO5_p0(ee)) for ee in range(bb))

@table(atO5_o((nsec)) // 256 + 2)
def atO5_c(ee: Nat) -> Nat:
    return sum(1 if atO5_o(bb + 1) <= 256 * ee else 0 for bb in range((nsec)))

def atO5_b(ee: Nat) -> Nat:
    lo = atO5_c(ee // 256)
    hi = atO5_c(ee // 256 + 1)
    return lo if lo == hi else lo + sum(1 if atO5_o(lo + bb + 1) <= ee else 0 for bb in range(hi - lo))

@table(atO5_o((nsec)))
def atO5_t(ee: Nat) -> Real:
    bb = atO5_b(ee)
    return atO5_raw(atO5_p0(bb), (ee - atO5_o(bb)) // atO5_n(atO5_p0(bb)), (ee - atO5_o(bb)) % atO5_n(atO5_p0(bb)))

def atO5(m: Nat, i: Nat, j: Nat) -> Real:
    bb = (0) * (nsec) + m
    nn = atO5_n(m)
    ee = atO5_o(bb) + (i * nn + j)
    return atO5_t(ee) if j < nn and atO5_b(ee) == bb and atO5_p0(bb) == m else atO5_raw(m, i, j)

def atO6(m: Nat, g: Nat, i: Nat, j: Nat) -> Real:
    return atO5(m, i, j) if g == 0 else atO4(m, g, i, j) if i < (acn(g, m) + 1) // 2 else atO4(m, g, acn(g, m) - 1 - i, acn(g, m) - j)

def atO(m: Nat, g: Nat, h: Nat, i: Nat, j: Nat) -> Real:
    return atO3(m, g, h, i, j) if h < g else atO3(m, h, g, j, i) if g < h else atO6(m, g, i, j) if j <= i else atO6(m, g, j, i)

def ntg(m: Nat) -> Nat:
    return ngp(m) + nob(m) + nbo(m) + ncn(m)

def tgk(m: Nat, q: Nat) -> Nat:
    return 0 if q < ngp(m) else 1 if q < ngp(m) + nob(m) else 4 if q < ngp(m) + nob(m) + nbo(m) else 2

def tgn(m: Nat, q: Nat) -> Nat:
    return orn(m, q - ngp(m)) if tgk(m, q) == 1 else acn(tgk(m, q), m)

def tgc(m: Nat, q: Nat, i: Nat) -> Real:
    return dlt(q, i) if q < ngp(m) else orbC(m, q - ngp(m), i) if q < ngp(m) + nob(m) else fco(m, q - (ngp(m) + nob(m)), i) if q < ngp(m) + nob(m) + nbo(m) else dlt(q - (ngp(m) + nob(m) + nbo(m)), i)

def tgW_raw(m: Nat, g: Nat, j: Nat, q: Nat) -> Real:
    return sum(tgc(m, q, i) * atO(m, tgk(m, q), g, i, j) for i in range(tgn(m, q))) - sum(fitD(m, q, i) * atO(m, 3, g, i, j) for i in range(nax(m))) if g != 4 or tgk(m, q) == 4 else 0

def tgW_n(m: Nat, g: Nat) -> Nat:
    return ntg(m)

def tgW_s(m: Nat, g: Nat) -> Nat:
    return (acn(g, m)) * (ntg(m))

@table((nsec) * (5))
def tgW_p0(bb: Nat) -> Nat:
    return bb // (1 * (5)) % (nsec)

@table((nsec) * (5))
def tgW_p1(bb: Nat) -> Nat:
    return bb // (1) % (5)

@table((nsec) * (5) + 1)
def tgW_o(bb: Nat) -> Nat:
    return sum(tgW_s(tgW_p0(ee), tgW_p1(ee)) for ee in range(bb))

@table(tgW_o((nsec) * (5)) // 256 + 2)
def tgW_c(ee: Nat) -> Nat:
    return sum(1 if tgW_o(bb + 1) <= 256 * ee else 0 for bb in range((nsec) * (5)))

def tgW_b(ee: Nat) -> Nat:
    lo = tgW_c(ee // 256)
    hi = tgW_c(ee // 256 + 1)
    return lo if lo == hi else lo + sum(1 if tgW_o(lo + bb + 1) <= ee else 0 for bb in range(hi - lo))

@table(tgW_o((nsec) * (5)))
def tgW_t(ee: Nat) -> Real:
    bb = tgW_b(ee)
    return tgW_raw(tgW_p0(bb), tgW_p1(bb), (ee - tgW_o(bb)) // tgW_n(tgW_p0(bb), tgW_p1(bb)), (ee - tgW_o(bb)) % tgW_n(tgW_p0(bb), tgW_p1(bb)))

def tgW(m: Nat, g: Nat, j: Nat, q: Nat) -> Real:
    bb = ((0) * (nsec) + m) * (5) + g
    nn = tgW_n(m, g)
    ee = tgW_o(bb) + (j * nn + q)
    return tgW_t(ee) if q < nn and tgW_b(ee) == bb and tgW_p0(bb) == m and tgW_p1(bb) == g else tgW_raw(m, g, j, q)

def tgE0(m: Nat, q: Nat, r: Nat) -> Real:
    return sum(tgc(m, r, i) * tgW(m, tgk(m, r), i, q) for i in range(tgn(m, r))) - sum(fitD(m, r, i) * tgW(m, 3, i, q) for i in range(nax(m)))

def tgO_raw(m: Nat, q: Nat, j: Nat) -> Real:
    return sum(tgc(m, q, i) * atO(m, tgk(m, q), 1, i, j) for i in range(tgn(m, q)))

def tgO_n(m: Nat) -> Nat:
    return ngp(m)

def tgO_s(m: Nat) -> Nat:
    return (ntg(m)) * (ngp(m))

@table((nsec))
def tgO_p0(bb: Nat) -> Nat:
    return bb // (1) % (nsec)

@table((nsec) + 1)
def tgO_o(bb: Nat) -> Nat:
    return sum(tgO_s(tgO_p0(ee)) for ee in range(bb))

@table(tgO_o((nsec)) // 256 + 2)
def tgO_c(ee: Nat) -> Nat:
    return sum(1 if tgO_o(bb + 1) <= 256 * ee else 0 for bb in range((nsec)))

def tgO_b(ee: Nat) -> Nat:
    lo = tgO_c(ee // 256)
    hi = tgO_c(ee // 256 + 1)
    return lo if lo == hi else lo + sum(1 if tgO_o(lo + bb + 1) <= ee else 0 for bb in range(hi - lo))

@table(tgO_o((nsec)))
def tgO_t(ee: Nat) -> Real:
    bb = tgO_b(ee)
    return tgO_raw(tgO_p0(bb), (ee - tgO_o(bb)) // tgO_n(tgO_p0(bb)), (ee - tgO_o(bb)) % tgO_n(tgO_p0(bb)))

def tgO(m: Nat, q: Nat, j: Nat) -> Real:
    bb = (0) * (nsec) + m
    nn = tgO_n(m)
    ee = tgO_o(bb) + (q * nn + j)
    return tgO_t(ee) if j < nn and tgO_b(ee) == bb and tgO_p0(bb) == m else tgO_raw(m, q, j)

def axB_raw(m: Nat, i: Nat, j: Nat) -> Real:
    return atO1(m + 0, 0, axA(m, j), axC(m, j), 3, m, i)

def axB_n(m: Nat) -> Nat:
    return nax(m)

def axB_s(m: Nat) -> Nat:
    return (nax(m)) * (nax(m))

@table((nsec))
def axB_p0(bb: Nat) -> Nat:
    return bb // (1) % (nsec)

@table((nsec) + 1)
def axB_o(bb: Nat) -> Nat:
    return sum(axB_s(axB_p0(ee)) for ee in range(bb))

@table(axB_o((nsec)) // 256 + 2)
def axB_c(ee: Nat) -> Nat:
    return sum(1 if axB_o(bb + 1) <= 256 * ee else 0 for bb in range((nsec)))

def axB_b(ee: Nat) -> Nat:
    lo = axB_c(ee // 256)
    hi = axB_c(ee // 256 + 1)
    return lo if lo == hi else lo + sum(1 if axB_o(lo + bb + 1) <= ee else 0 for bb in range(hi - lo))

@table(axB_o((nsec)))
def axB_t(ee: Nat) -> Real:
    bb = axB_b(ee)
    return axB_raw(axB_p0(bb), (ee - axB_o(bb)) // axB_n(axB_p0(bb)), (ee - axB_o(bb)) % axB_n(axB_p0(bb)))

def axB(m: Nat, i: Nat, j: Nat) -> Real:
    bb = (0) * (nsec) + m
    nn = axB_n(m)
    ee = axB_o(bb) + (i * nn + j)
    return axB_t(ee) if j < nn and axB_b(ee) == bb and axB_p0(bb) == m else axB_raw(m, i, j)

def tgG(m: Nat, q: Nat, i: Nat) -> Real:
    return fitG(m, q, i) if i < ngp(m) else fitD(m, q, i)

def tgB_raw(m: Nat, q: Nat, i: Nat) -> Real:
    return sum(axB(m, i, j) * tgG(m, q, j) for j in range(nax(m)))

def tgB_n(m: Nat) -> Nat:
    return nax(m)

def tgB_s(m: Nat) -> Nat:
    return (ntg(m)) * (nax(m))

@table((nsec))
def tgB_p0(bb: Nat) -> Nat:
    return bb // (1) % (nsec)

@table((nsec) + 1)
def tgB_o(bb: Nat) -> Nat:
    return sum(tgB_s(tgB_p0(ee)) for ee in range(bb))

@table(tgB_o((nsec)) // 256 + 2)
def tgB_c(ee: Nat) -> Nat:
    return sum(1 if tgB_o(bb + 1) <= 256 * ee else 0 for bb in range((nsec)))

def tgB_b(ee: Nat) -> Nat:
    lo = tgB_c(ee // 256)
    hi = tgB_c(ee // 256 + 1)
    return lo if lo == hi else lo + sum(1 if tgB_o(lo + bb + 1) <= ee else 0 for bb in range(hi - lo))

@table(tgB_o((nsec)))
def tgB_t(ee: Nat) -> Real:
    bb = tgB_b(ee)
    return tgB_raw(tgB_p0(bb), (ee - tgB_o(bb)) // tgB_n(tgB_p0(bb)), (ee - tgB_o(bb)) % tgB_n(tgB_p0(bb)))

def tgB(m: Nat, q: Nat, i: Nat) -> Real:
    bb = (0) * (nsec) + m
    nn = tgB_n(m)
    ee = tgB_o(bb) + (q * nn + i)
    return tgB_t(ee) if i < nn and tgB_b(ee) == bb and tgB_p0(bb) == m else tgB_raw(m, q, i)

def tgK_raw(m: Nat, q: Nat, r: Nat) -> Real:
    return 1 / thet * sum(tgG(m, q, i) * tgB(m, r, i) for i in range(nax(m))) + 1 / del1 * (tgE0(m, q, r) if tgk(m, r) != 4 else tgE0(m, r, q))

def tgK_n(m: Nat) -> Nat:
    return ntg(m)

def tgK_s(m: Nat) -> Nat:
    return (ntg(m)) * (ntg(m))

@table((nsec))
def tgK_p0(bb: Nat) -> Nat:
    return bb // (1) % (nsec)

@table((nsec) + 1)
def tgK_o(bb: Nat) -> Nat:
    return sum(tgK_s(tgK_p0(ee)) for ee in range(bb))

@table(tgK_o((nsec)) // 256 + 2)
def tgK_c(ee: Nat) -> Nat:
    return sum(1 if tgK_o(bb + 1) <= 256 * ee else 0 for bb in range((nsec)))

def tgK_b(ee: Nat) -> Nat:
    lo = tgK_c(ee // 256)
    hi = tgK_c(ee // 256 + 1)
    return lo if lo == hi else lo + sum(1 if tgK_o(lo + bb + 1) <= ee else 0 for bb in range(hi - lo))

@table(tgK_o((nsec)))
def tgK_t(ee: Nat) -> Real:
    bb = tgK_b(ee)
    return tgK_raw(tgK_p0(bb), (ee - tgK_o(bb)) // tgK_n(tgK_p0(bb)), (ee - tgK_o(bb)) % tgK_n(tgK_p0(bb)))

def tgK(m: Nat, q: Nat, r: Nat) -> Real:
    bb = (0) * (nsec) + m
    nn = tgK_n(m)
    ee = tgK_o(bb) + (q * nn + r)
    return tgK_t(ee) if r < nn and tgK_b(ee) == bb and tgK_p0(bb) == m else tgK_raw(m, q, r)

def nvr(m: Nat) -> Nat:
    return ngp(m) + ntg(m)

def tgL(m: Nat, q: Nat, p: Nat) -> Real:
    return ((tgO(m, q, (p - (0)))) if 0 <= p and p < (0) + (ngp(m)) else 0) + dlt(ngp(m) + q, p)

def tgT_raw(m: Nat, q: Nat, p: Nat) -> Real:
    return (dlt(q, p) if tgk(m, q) == 0 else -tgL(m, q - nob(m), p) if tgk(m, q) == 4 else ((lamO(m, q - ngp(m), (p - (2 * ngp(m))))) if 2 * ngp(m) <= p and p < (2 * ngp(m)) + (nob(m)) else 0) if tgk(m, q) == 1 else 0) + lamD(m, q) * dlt(ngp(m) + q, p)

def tgT_n(m: Nat) -> Nat:
    return nvr(m)

def tgT_s(m: Nat) -> Nat:
    return (ntg(m)) * (nvr(m))

@table((nsec))
def tgT_p0(bb: Nat) -> Nat:
    return bb // (1) % (nsec)

@table((nsec) + 1)
def tgT_o(bb: Nat) -> Nat:
    return sum(tgT_s(tgT_p0(ee)) for ee in range(bb))

@table(tgT_o((nsec)) // 256 + 2)
def tgT_c(ee: Nat) -> Nat:
    return sum(1 if tgT_o(bb + 1) <= 256 * ee else 0 for bb in range((nsec)))

def tgT_b(ee: Nat) -> Nat:
    lo = tgT_c(ee // 256)
    hi = tgT_c(ee // 256 + 1)
    return lo if lo == hi else lo + sum(1 if tgT_o(lo + bb + 1) <= ee else 0 for bb in range(hi - lo))

@table(tgT_o((nsec)))
def tgT_t(ee: Nat) -> Real:
    bb = tgT_b(ee)
    return tgT_raw(tgT_p0(bb), (ee - tgT_o(bb)) // tgT_n(tgT_p0(bb)), (ee - tgT_o(bb)) % tgT_n(tgT_p0(bb)))

def tgT(m: Nat, q: Nat, p: Nat) -> Real:
    bb = (0) * (nsec) + m
    nn = tgT_n(m)
    ee = tgT_o(bb) + (q * nn + p)
    return tgT_t(ee) if p < nn and tgT_b(ee) == bb and tgT_p0(bb) == m else tgT_raw(m, q, p)

def tgU_raw(m: Nat, p: Nat, q: Nat) -> Real:
    return 2 * dlt(ngp(m) + q, p) - sum(tgK(m, q, r) * tgT(m, r, p) for r in range(ntg(m)))

def tgU_n(m: Nat) -> Nat:
    return ntg(m)

def tgU_s(m: Nat) -> Nat:
    return (nvr(m)) * (ntg(m))

@table((nsec))
def tgU_p0(bb: Nat) -> Nat:
    return bb // (1) % (nsec)

@table((nsec) + 1)
def tgU_o(bb: Nat) -> Nat:
    return sum(tgU_s(tgU_p0(ee)) for ee in range(bb))

@table(tgU_o((nsec)) // 256 + 2)
def tgU_c(ee: Nat) -> Nat:
    return sum(1 if tgU_o(bb + 1) <= 256 * ee else 0 for bb in range((nsec)))

def tgU_b(ee: Nat) -> Nat:
    lo = tgU_c(ee // 256)
    hi = tgU_c(ee // 256 + 1)
    return lo if lo == hi else lo + sum(1 if tgU_o(lo + bb + 1) <= ee else 0 for bb in range(hi - lo))

@table(tgU_o((nsec)))
def tgU_t(ee: Nat) -> Real:
    bb = tgU_b(ee)
    return tgU_raw(tgU_p0(bb), (ee - tgU_o(bb)) // tgU_n(tgU_p0(bb)), (ee - tgU_o(bb)) % tgU_n(tgU_p0(bb)))

def tgU(m: Nat, p: Nat, q: Nat) -> Real:
    bb = (0) * (nsec) + m
    nn = tgU_n(m)
    ee = tgU_o(bb) + (p * nn + q)
    return tgU_t(ee) if q < nn and tgU_b(ee) == bb and tgU_p0(bb) == m else tgU_raw(m, p, q)

def tgF_raw(m: Nat, p: Nat, a: Nat) -> Real:
    return sum(zfin(m, a, b) * tgL(m, ngp(m) + b, p) for b in range(nbo(m))) + 2 * tgL(m, ngp(m) + nob(m) + a, p)

def tgF_n(m: Nat) -> Nat:
    return nbo(m)

def tgF_s(m: Nat) -> Nat:
    return (nvr(m)) * (nbo(m))

@table((nsec))
def tgF_p0(bb: Nat) -> Nat:
    return bb // (1) % (nsec)

@table((nsec) + 1)
def tgF_o(bb: Nat) -> Nat:
    return sum(tgF_s(tgF_p0(ee)) for ee in range(bb))

@table(tgF_o((nsec)) // 256 + 2)
def tgF_c(ee: Nat) -> Nat:
    return sum(1 if tgF_o(bb + 1) <= 256 * ee else 0 for bb in range((nsec)))

def tgF_b(ee: Nat) -> Nat:
    lo = tgF_c(ee // 256)
    hi = tgF_c(ee // 256 + 1)
    return lo if lo == hi else lo + sum(1 if tgF_o(lo + bb + 1) <= ee else 0 for bb in range(hi - lo))

@table(tgF_o((nsec)))
def tgF_t(ee: Nat) -> Real:
    bb = tgF_b(ee)
    return tgF_raw(tgF_p0(bb), (ee - tgF_o(bb)) // tgF_n(tgF_p0(bb)), (ee - tgF_o(bb)) % tgF_n(tgF_p0(bb)))

def tgF(m: Nat, p: Nat, a: Nat) -> Real:
    bb = (0) * (nsec) + m
    nn = tgF_n(m)
    ee = tgF_o(bb) + (p * nn + a)
    return tgF_t(ee) if a < nn and tgF_b(ee) == bb and tgF_p0(bb) == m else tgF_raw(m, p, a)

kin0 = 1 - 24 * hrd

def stA_raw(m: Nat, p: Nat, r: Nat) -> Real:
    return (sum(dlt(0 + i, p) * (kin0 * ((axB(m, i, (r - (0)))) if 0 <= r and r < (0) + (ngp(m)) else 0) - tgL(m, i, r) - dlt(ngp(m) + i, r)) for i in range(ngp(m)))
        + sum(tgL(m, ngp(m) + b, p) * tgF(m, r, b) for b in range(nbo(m)))
        - sum(dlt(ngp(m) + (ngp(m) + nob(m) + nbo(m) + i), p) * dlt(ngp(m) + (ngp(m) + nob(m) + nbo(m) + i), r) for i in range(ncn(m)))
        + sum(tgT(m, q, p) * tgU(m, r, q) for q in range(ntg(m))))

def stA_n(m: Nat) -> Nat:
    return nvr(m)

def stA_s(m: Nat) -> Nat:
    return (nvr(m)) * (nvr(m))

@table((nsec))
def stA_p0(bb: Nat) -> Nat:
    return bb // (1) % (nsec)

@table((nsec) + 1)
def stA_o(bb: Nat) -> Nat:
    return sum(stA_s(stA_p0(ee)) for ee in range(bb))

@table(stA_o((nsec)) // 256 + 2)
def stA_c(ee: Nat) -> Nat:
    return sum(1 if stA_o(bb + 1) <= 256 * ee else 0 for bb in range((nsec)))

def stA_b(ee: Nat) -> Nat:
    lo = stA_c(ee // 256)
    hi = stA_c(ee // 256 + 1)
    return lo if lo == hi else lo + sum(1 if stA_o(lo + bb + 1) <= ee else 0 for bb in range(hi - lo))

@table(stA_o((nsec)))
def stA_t(ee: Nat) -> Real:
    bb = stA_b(ee)
    return stA_raw(stA_p0(bb), (ee - stA_o(bb)) // stA_n(stA_p0(bb)), (ee - stA_o(bb)) % stA_n(stA_p0(bb)))

def stA(m: Nat, p: Nat, r: Nat) -> Real:
    bb = (0) * (nsec) + m
    nn = stA_n(m)
    ee = stA_o(bb) + (p * nn + r)
    return stA_t(ee) if r < nn and stA_b(ee) == bb and stA_p0(bb) == m else stA_raw(m, p, r)

assert 0 < thet and 0 < del1 and 0 <= delB and del1 <= rgv(0) + rgv(1) + rgv(2) and rtau(0) + rtau(1) + rtau(2) + thet + kap1 + eta1 <= kin0
assert all(rgn(g) == nwg and ralp(g) == 0 and rgL(g) <= nsec for g in range(3))
assert all(cng(m, i) < 3 and m <= cnl(m, i) and cnl(m, i) < rgL(cng(m, i)) for m in range(nsec) for i in range(ncn(m)))
assert all(cnp(m, g, l, j) < ncn(m) and cng(m, cnp(m, g, l, j)) == g and cnl(m, cnp(m, g, l, j)) == l and cnj(m, cnp(m, g, l, j)) == j for g in range(3) for l in range(rgL(g)) for m in range(l + 1) for j in range(rgJ(g, l)))

# The variables that the scan over the muon's position keeps.
def pzL(m: Nat, b: Nat, p: Nat) -> Real:
    return ((pzZ(m, b, (p - (0)))) if 0 <= p and p < (0) + (ngp(m)) else 0) if b < npw(m) else tgL(m, ngp(m) + (nbo(m) + (b - npw(m))), p)

def pzP(m: Nat, i: Nat, b: Nat) -> Real:
    return dlt(pix(m, b), i) if b < npw(m) else 0

def grG(m: Nat, i: Nat, j: Nat) -> Real:
    return grD(m, min(i, j), max(i, j) + 1)

def grH(m: Nat, i: Nat, j: Nat) -> Real:
    return grD(m, max(i, j), min(i, j))

def s1z_raw(m: Nat, b: Nat, p: Nat) -> Real:
    return ((pzL(m, b, (p - (0)))) if 0 <= p and p < (0) + (nvr(m)) else 0)

def s1z_n(m: Nat) -> Nat:
    return nvr(m) + ngp(m)

def s1z_s(m: Nat) -> Nat:
    return (npz(m)) * (nvr(m) + ngp(m))

@table((nsec))
def s1z_p0(bb: Nat) -> Nat:
    return bb // (1) % (nsec)

@table((nsec) + 1)
def s1z_o(bb: Nat) -> Nat:
    return sum(s1z_s(s1z_p0(ee)) for ee in range(bb))

@table(s1z_o((nsec)) // 256 + 2)
def s1z_c(ee: Nat) -> Nat:
    return sum(1 if s1z_o(bb + 1) <= 256 * ee else 0 for bb in range((nsec)))

def s1z_b(ee: Nat) -> Nat:
    lo = s1z_c(ee // 256)
    hi = s1z_c(ee // 256 + 1)
    return lo if lo == hi else lo + sum(1 if s1z_o(lo + bb + 1) <= ee else 0 for bb in range(hi - lo))

@table(s1z_o((nsec)))
def s1z_t(ee: Nat) -> Real:
    bb = s1z_b(ee)
    return s1z_raw(s1z_p0(bb), (ee - s1z_o(bb)) // s1z_n(s1z_p0(bb)), (ee - s1z_o(bb)) % s1z_n(s1z_p0(bb)))

def s1z(m: Nat, b: Nat, p: Nat) -> Real:
    bb = (0) * (nsec) + m
    nn = s1z_n(m)
    ee = s1z_o(bb) + (b * nn + p)
    return s1z_t(ee) if p < nn and s1z_b(ee) == bb and s1z_p0(bb) == m else s1z_raw(m, b, p)

def s1x_raw(m: Nat, i: Nat, p: Nat) -> Real:
    return dlt(0 + i, p) - sum(pzP(m, i, b) * s1z(m, b, p) for b in range(npz(m)))

def s1x_n(m: Nat) -> Nat:
    return nvr(m) + ngp(m)

def s1x_s(m: Nat) -> Nat:
    return (ngp(m)) * (nvr(m) + ngp(m))

@table((nsec))
def s1x_p0(bb: Nat) -> Nat:
    return bb // (1) % (nsec)

@table((nsec) + 1)
def s1x_o(bb: Nat) -> Nat:
    return sum(s1x_s(s1x_p0(ee)) for ee in range(bb))

@table(s1x_o((nsec)) // 256 + 2)
def s1x_c(ee: Nat) -> Nat:
    return sum(1 if s1x_o(bb + 1) <= 256 * ee else 0 for bb in range((nsec)))

def s1x_b(ee: Nat) -> Nat:
    lo = s1x_c(ee // 256)
    hi = s1x_c(ee // 256 + 1)
    return lo if lo == hi else lo + sum(1 if s1x_o(lo + bb + 1) <= ee else 0 for bb in range(hi - lo))

@table(s1x_o((nsec)))
def s1x_t(ee: Nat) -> Real:
    bb = s1x_b(ee)
    return s1x_raw(s1x_p0(bb), (ee - s1x_o(bb)) // s1x_n(s1x_p0(bb)), (ee - s1x_o(bb)) % s1x_n(s1x_p0(bb)))

def s1x(m: Nat, i: Nat, p: Nat) -> Real:
    bb = (0) * (nsec) + m
    nn = s1x_n(m)
    ee = s1x_o(bb) + (i * nn + p)
    return s1x_t(ee) if p < nn and s1x_b(ee) == bb and s1x_p0(bb) == m else s1x_raw(m, i, p)

def s1d(m: Nat, i: Nat, p: Nat) -> Real:
    return ((grH(m, i, (p - (nvr(m))))) if nvr(m) <= p and p < (nvr(m)) + (ngp(m)) else 0)

def s1a_raw(m: Nat, i: Nat, p: Nat) -> Real:
    return sum(axB(m, i, j) * s1x(m, j, p) for j in range(ngp(m)))

def s1a_n(m: Nat) -> Nat:
    return nvr(m) + ngp(m)

def s1a_s(m: Nat) -> Nat:
    return (ngp(m)) * (nvr(m) + ngp(m))

@table((nsec))
def s1a_p0(bb: Nat) -> Nat:
    return bb // (1) % (nsec)

@table((nsec) + 1)
def s1a_o(bb: Nat) -> Nat:
    return sum(s1a_s(s1a_p0(ee)) for ee in range(bb))

@table(s1a_o((nsec)) // 256 + 2)
def s1a_c(ee: Nat) -> Nat:
    return sum(1 if s1a_o(bb + 1) <= 256 * ee else 0 for bb in range((nsec)))

def s1a_b(ee: Nat) -> Nat:
    lo = s1a_c(ee // 256)
    hi = s1a_c(ee // 256 + 1)
    return lo if lo == hi else lo + sum(1 if s1a_o(lo + bb + 1) <= ee else 0 for bb in range(hi - lo))

@table(s1a_o((nsec)))
def s1a_t(ee: Nat) -> Real:
    bb = s1a_b(ee)
    return s1a_raw(s1a_p0(bb), (ee - s1a_o(bb)) // s1a_n(s1a_p0(bb)), (ee - s1a_o(bb)) % s1a_n(s1a_p0(bb)))

def s1a(m: Nat, i: Nat, p: Nat) -> Real:
    bb = (0) * (nsec) + m
    nn = s1a_n(m)
    ee = s1a_o(bb) + (i * nn + p)
    return s1a_t(ee) if p < nn and s1a_b(ee) == bb and s1a_p0(bb) == m else s1a_raw(m, i, p)

def s1b_raw(m: Nat, i: Nat, p: Nat) -> Real:
    return sum(axB(m, i, j) * s1d(m, j, p) for j in range(ngp(m)))

def s1b_n(m: Nat) -> Nat:
    return nvr(m) + ngp(m)

def s1b_s(m: Nat) -> Nat:
    return (ngp(m)) * (nvr(m) + ngp(m))

@table((nsec))
def s1b_p0(bb: Nat) -> Nat:
    return bb // (1) % (nsec)

@table((nsec) + 1)
def s1b_o(bb: Nat) -> Nat:
    return sum(s1b_s(s1b_p0(ee)) for ee in range(bb))

@table(s1b_o((nsec)) // 256 + 2)
def s1b_c(ee: Nat) -> Nat:
    return sum(1 if s1b_o(bb + 1) <= 256 * ee else 0 for bb in range((nsec)))

def s1b_b(ee: Nat) -> Nat:
    lo = s1b_c(ee // 256)
    hi = s1b_c(ee // 256 + 1)
    return lo if lo == hi else lo + sum(1 if s1b_o(lo + bb + 1) <= ee else 0 for bb in range(hi - lo))

@table(s1b_o((nsec)))
def s1b_t(ee: Nat) -> Real:
    bb = s1b_b(ee)
    return s1b_raw(s1b_p0(bb), (ee - s1b_o(bb)) // s1b_n(s1b_p0(bb)), (ee - s1b_o(bb)) % s1b_n(s1b_p0(bb)))

def s1b(m: Nat, i: Nat, p: Nat) -> Real:
    bb = (0) * (nsec) + m
    nn = s1b_n(m)
    ee = s1b_o(bb) + (i * nn + p)
    return s1b_t(ee) if p < nn and s1b_b(ee) == bb and s1b_p0(bb) == m else s1b_raw(m, i, p)

def s1c_raw(m: Nat, i: Nat, p: Nat) -> Real:
    return ((grG(m, i, (p - (nvr(m))))) if nvr(m) <= p and p < (nvr(m)) + (ngp(m)) else 0) - 2 * (dlt(0 + i, p) - s1d(m, i, p) - sum(pzE(m, i, b) * s1z(m, b, p) for b in range(npz(m))))

def s1c_n(m: Nat) -> Nat:
    return nvr(m) + ngp(m)

def s1c_s(m: Nat) -> Nat:
    return (ngp(m)) * (nvr(m) + ngp(m))

@table((nsec))
def s1c_p0(bb: Nat) -> Nat:
    return bb // (1) % (nsec)

@table((nsec) + 1)
def s1c_o(bb: Nat) -> Nat:
    return sum(s1c_s(s1c_p0(ee)) for ee in range(bb))

@table(s1c_o((nsec)) // 256 + 2)
def s1c_c(ee: Nat) -> Nat:
    return sum(1 if s1c_o(bb + 1) <= 256 * ee else 0 for bb in range((nsec)))

def s1c_b(ee: Nat) -> Nat:
    lo = s1c_c(ee // 256)
    hi = s1c_c(ee // 256 + 1)
    return lo if lo == hi else lo + sum(1 if s1c_o(lo + bb + 1) <= ee else 0 for bb in range(hi - lo))

@table(s1c_o((nsec)))
def s1c_t(ee: Nat) -> Real:
    bb = s1c_b(ee)
    return s1c_raw(s1c_p0(bb), (ee - s1c_o(bb)) // s1c_n(s1c_p0(bb)), (ee - s1c_o(bb)) % s1c_n(s1c_p0(bb)))

def s1c(m: Nat, i: Nat, p: Nat) -> Real:
    bb = (0) * (nsec) + m
    nn = s1c_n(m)
    ee = s1c_o(bb) + (i * nn + p)
    return s1c_t(ee) if p < nn and s1c_b(ee) == bb and s1c_p0(bb) == m else s1c_raw(m, i, p)

def s1m_raw(m: Nat, a: Nat, p: Nat) -> Real:
    return sum(pzM(m, a, b) * s1z(m, b, p) for b in range(npz(m)))

def s1m_n(m: Nat) -> Nat:
    return nvr(m) + ngp(m)

def s1m_s(m: Nat) -> Nat:
    return (npz(m)) * (nvr(m) + ngp(m))

@table((nsec))
def s1m_p0(bb: Nat) -> Nat:
    return bb // (1) % (nsec)

@table((nsec) + 1)
def s1m_o(bb: Nat) -> Nat:
    return sum(s1m_s(s1m_p0(ee)) for ee in range(bb))

@table(s1m_o((nsec)) // 256 + 2)
def s1m_c(ee: Nat) -> Nat:
    return sum(1 if s1m_o(bb + 1) <= 256 * ee else 0 for bb in range((nsec)))

def s1m_b(ee: Nat) -> Nat:
    lo = s1m_c(ee // 256)
    hi = s1m_c(ee // 256 + 1)
    return lo if lo == hi else lo + sum(1 if s1m_o(lo + bb + 1) <= ee else 0 for bb in range(hi - lo))

@table(s1m_o((nsec)))
def s1m_t(ee: Nat) -> Real:
    bb = s1m_b(ee)
    return s1m_raw(s1m_p0(bb), (ee - s1m_o(bb)) // s1m_n(s1m_p0(bb)), (ee - s1m_o(bb)) % s1m_n(s1m_p0(bb)))

def s1m(m: Nat, a: Nat, p: Nat) -> Real:
    bb = (0) * (nsec) + m
    nn = s1m_n(m)
    ee = s1m_o(bb) + (a * nn + p)
    return s1m_t(ee) if p < nn and s1m_b(ee) == bb and s1m_p0(bb) == m else s1m_raw(m, a, p)

def s1M(m: Nat, p: Nat, r: Nat) -> Real:
    return (((((stA(m, (p - (0)), (r - (0)))) if 0 <= r and r < (0) + (nvr(m)) else 0)) if 0 <= p and p < (0) + (nvr(m)) else 0) - eta1 * sum(s1x(m, i, p) * s1a(m, i, r) for i in range(ngp(m)))
        - kap1 * sum(s1d(m, i, p) * s1b(m, i, r) for i in range(ngp(m))) + ((s1c(m, (p - (nvr(m))), r)) if nvr(m) <= p and p < (nvr(m)) + (ngp(m)) else 0) - sum(s1z(m, c, p) * s1m(m, c, r) for c in range(npz(m))))

assert all(all(0 < axB(m, i, i) / 1000000000000 for i in range(ngp(m))) and psd(ngp(m), lambda i, j: axB(m, i, j) - (axB(m, i, i) / 1000000000000 if i == j else 0)) for m in range(nsec))
assert all(npz(m) + nbo(m) == npw(m) + nob(m) and all(pix(m, b) < ngp(m) for b in range(npz(m))) and psd(nvr(m) + ngp(m), lambda p, r: s1M(m, p, r)) for m in range(nsec))

# A distant muon.
def frP(m: Nat, i: Nat, j: Nat) -> Real:
    a = axA(m, i) + axA(m, j)
    c = gpc(axA(m, i), axC(m, i), axA(m, j), axC(m, j))
    return gpk(axA(m, i), axC(m, i), axA(m, j), axC(m, j)) * sum(frc(0, k) * ovl(m + frn(k), 0, 0, frz, 0, a, c) + frc(1, k) * ovl(m, 2 * frn(k), 0, frz, 0, a, c) for k in range(nfr))

def frN_raw(m: Nat, k: Nat, p: Nat) -> Real:
    return sum(frL(m, k, a) * tgL(m, ngp(m) + (nbo(m) + a), p) for a in range(nob(m) - nbo(m)))

def frN_n(m: Nat) -> Nat:
    return nvr(m)

def frN_s(m: Nat) -> Nat:
    return (nob(m) - nbo(m)) * (nvr(m))

@table((nsec))
def frN_p0(bb: Nat) -> Nat:
    return bb // (1) % (nsec)

@table((nsec) + 1)
def frN_o(bb: Nat) -> Nat:
    return sum(frN_s(frN_p0(ee)) for ee in range(bb))

@table(frN_o((nsec)) // 256 + 2)
def frN_c(ee: Nat) -> Nat:
    return sum(1 if frN_o(bb + 1) <= 256 * ee else 0 for bb in range((nsec)))

def frN_b(ee: Nat) -> Nat:
    lo = frN_c(ee // 256)
    hi = frN_c(ee // 256 + 1)
    return lo if lo == hi else lo + sum(1 if frN_o(lo + bb + 1) <= ee else 0 for bb in range(hi - lo))

@table(frN_o((nsec)))
def frN_t(ee: Nat) -> Real:
    bb = frN_b(ee)
    return frN_raw(frN_p0(bb), (ee - frN_o(bb)) // frN_n(frN_p0(bb)), (ee - frN_o(bb)) % frN_n(frN_p0(bb)))

def frN(m: Nat, k: Nat, p: Nat) -> Real:
    bb = (0) * (nsec) + m
    nn = frN_n(m)
    ee = frN_o(bb) + (k * nn + p)
    return frN_t(ee) if p < nn and frN_b(ee) == bb and frN_p0(bb) == m else frN_raw(m, k, p)

def frB_raw(m: Nat, i: Nat, j: Nat) -> Real:
    return frs * (frP(m, i, j) + 8 * fre * axB(m, i, j))

def frB_n(m: Nat) -> Nat:
    return ngp(m)

def frB_s(m: Nat) -> Nat:
    return (ngp(m)) * (ngp(m))

@table((nsec))
def frB_p0(bb: Nat) -> Nat:
    return bb // (1) % (nsec)

@table((nsec) + 1)
def frB_o(bb: Nat) -> Nat:
    return sum(frB_s(frB_p0(ee)) for ee in range(bb))

@table(frB_o((nsec)) // 256 + 2)
def frB_c(ee: Nat) -> Nat:
    return sum(1 if frB_o(bb + 1) <= 256 * ee else 0 for bb in range((nsec)))

def frB_b(ee: Nat) -> Nat:
    lo = frB_c(ee // 256)
    hi = frB_c(ee // 256 + 1)
    return lo if lo == hi else lo + sum(1 if frB_o(lo + bb + 1) <= ee else 0 for bb in range(hi - lo))

@table(frB_o((nsec)))
def frB_t(ee: Nat) -> Real:
    bb = frB_b(ee)
    return frB_raw(frB_p0(bb), (ee - frB_o(bb)) // frB_n(frB_p0(bb)), (ee - frB_o(bb)) % frB_n(frB_p0(bb)))

def frB(m: Nat, i: Nat, j: Nat) -> Real:
    bb = (0) * (nsec) + m
    nn = frB_n(m)
    ee = frB_o(bb) + (i * nn + j)
    return frB_t(ee) if j < nn and frB_b(ee) == bb and frB_p0(bb) == m else frB_raw(m, i, j)

def frC_raw(m: Nat, i: Nat, j: Nat) -> Real:
    return sum(frB(m, i, k) * frF(m, k, j) for k in range(ngp(m)))

def frC_n(m: Nat) -> Nat:
    return ngp(m)

def frC_s(m: Nat) -> Nat:
    return (ngp(m)) * (ngp(m))

@table((nsec))
def frC_p0(bb: Nat) -> Nat:
    return bb // (1) % (nsec)

@table((nsec) + 1)
def frC_o(bb: Nat) -> Nat:
    return sum(frC_s(frC_p0(ee)) for ee in range(bb))

@table(frC_o((nsec)) // 256 + 2)
def frC_c(ee: Nat) -> Nat:
    return sum(1 if frC_o(bb + 1) <= 256 * ee else 0 for bb in range((nsec)))

def frC_b(ee: Nat) -> Nat:
    lo = frC_c(ee // 256)
    hi = frC_c(ee // 256 + 1)
    return lo if lo == hi else lo + sum(1 if frC_o(lo + bb + 1) <= ee else 0 for bb in range(hi - lo))

@table(frC_o((nsec)))
def frC_t(ee: Nat) -> Real:
    bb = frC_b(ee)
    return frC_raw(frC_p0(bb), (ee - frC_o(bb)) // frC_n(frC_p0(bb)), (ee - frC_o(bb)) % frC_n(frC_p0(bb)))

def frC(m: Nat, i: Nat, j: Nat) -> Real:
    bb = (0) * (nsec) + m
    nn = frC_n(m)
    ee = frC_o(bb) + (i * nn + j)
    return frC_t(ee) if j < nn and frC_b(ee) == bb and frC_p0(bb) == m else frC_raw(m, i, j)

def frD_raw(m: Nat, i: Nat, j: Nat) -> Real:
    return sum(axB(m, i, k) * (dlt(k, j) - frF(m, k, j)) for k in range(ngp(m)))

def frD_n(m: Nat) -> Nat:
    return ngp(m)

def frD_s(m: Nat) -> Nat:
    return (ngp(m)) * (ngp(m))

@table((nsec))
def frD_p0(bb: Nat) -> Nat:
    return bb // (1) % (nsec)

@table((nsec) + 1)
def frD_o(bb: Nat) -> Nat:
    return sum(frD_s(frD_p0(ee)) for ee in range(bb))

@table(frD_o((nsec)) // 256 + 2)
def frD_c(ee: Nat) -> Nat:
    return sum(1 if frD_o(bb + 1) <= 256 * ee else 0 for bb in range((nsec)))

def frD_b(ee: Nat) -> Nat:
    lo = frD_c(ee // 256)
    hi = frD_c(ee // 256 + 1)
    return lo if lo == hi else lo + sum(1 if frD_o(lo + bb + 1) <= ee else 0 for bb in range(hi - lo))

@table(frD_o((nsec)))
def frD_t(ee: Nat) -> Real:
    bb = frD_b(ee)
    return frD_raw(frD_p0(bb), (ee - frD_o(bb)) // frD_n(frD_p0(bb)), (ee - frD_o(bb)) % frD_n(frD_p0(bb)))

def frD(m: Nat, i: Nat, j: Nat) -> Real:
    bb = (0) * (nsec) + m
    nn = frD_n(m)
    ee = frD_o(bb) + (i * nn + j)
    return frD_t(ee) if j < nn and frD_b(ee) == bb and frD_p0(bb) == m else frD_raw(m, i, j)

def frE(m: Nat, i: Nat, j: Nat) -> Real:
    return sum(frF(m, k, i) * frC(m, k, j) for k in range(ngp(m))) + (kap1 + eta1) * sum((dlt(k, i) - frF(m, k, i)) * frD(m, k, j) for k in range(ngp(m)))

frcost = show(sum(sum(2 * sum(frL(m, k, a) * orS(m, nbo(m) + a, nbo(m) + b) * frL(m, k, b) for a in range(nob(m) - nbo(m)) for b in range(nob(m) - nbo(m))) for k in range(nob(m) - nbo(m))) if e <= m else 0 for e in range(2) for m in range(nsec)))
assert all(psd(nvr(m), lambda p, r: stA(m, p, r) - ((((frE(m, (p - (0)), (r - (0)))) if 0 <= r and r < (0) + (ngp(m)) else 0)) if 0 <= p and p < (0) + (ngp(m)) else 0) + sum(frN(m, k, p) * frN(m, k, r) for k in range(nob(m) - nbo(m)))) for m in range(nsec))

# OneN
def mfn(i0: Nat) -> Nat: ...
def mfl(i0: Nat, i1: Nat) -> Nat: ...
def mfm(i0: Nat, i1: Nat) -> Nat: ...
def mfp(i0: Nat, i1: Nat, i2: Nat, i3: Nat) -> Nat: ...
def nzz(i0: Nat) -> Nat: ...
def zzm(i0: Nat, i1: Nat) -> Nat: ...
def zzi(i0: Nat, i1: Nat) -> Nat: ...
def zzp(i0: Nat, i1: Nat, i2: Nat) -> Nat: ...
def ncc(i0: Nat) -> Nat: ...
def gnx_d() -> Nat: ...
gnx = gnx_d()
def gnz_d() -> Nat: ...
gnz = gnz_d()
def nni_d() -> Nat: ...
nni = nni_d()
def nnx(i0: Nat) -> Nat: ...
def nnr(i0: Nat) -> Nat: ...
def mfB(i0: Nat, i1: Nat, i2: Nat, i3: Nat) -> Real: ...
def mfG(i0: Nat, i1: Nat, i2: Nat) -> Real: ...
def grh_d() -> Real: ...
grh = grh_d()
def grz_d() -> Real: ...
grz = grz_d()
def swt(i0: Nat) -> Real: ...
def swk_d() -> Real: ...
swk = swk_d()
def swd(i0: Nat) -> Real: ...
def swa_d() -> Real: ...
swa = swa_d()
def nnD(i0: Nat, i1: Nat, i2: Nat, i3: Nat) -> Real: ...
def nnS(i0: Nat, i1: Nat) -> Real: ...
def nnQ(i0: Nat) -> Real: ...

@table(2, mfn(0), rgn(3))
def mfc(e: Nat, j: Nat, b: Nat) -> Real:
    return sum(1 * mfB(e, j, a, b) for a in range(rgn(3)))

@table(2, mfn(0), rgn(3))
def mfd(e: Nat, j: Nat, b: Nat) -> Real:
    return sum((1 + 1 / swt(a)) * mfB(e, j, a, b) for a in range(rgn(3)))

def swc(b: Nat) -> Real:
    return (1 + 1 / swt(b)) * swd(b)

swe = (1 + 1 / swk) * swa

def mfM0(g: Nat, e: Nat, p: Nat, q: Nat) -> Real:
    return sum(dlt(mfp(e, l, m, j), p) * sum(rgM(g, l, j, k) * dlt(mfp(e, l, m, k), q) for k in range(rgJ(g, l))) for l in range(rgL(g)) for m in range(l + 1 - e) for j in range(rgJ(g, l)))

@table(2, mfn(0), mfn(0))
def mfM(e: Nat, p: Nat, q: Nat) -> Real:
    return mfM0(3, e, p, q)

def mfS(e: Nat, j: Nat, k: Nat, p: Real) -> Real:
    return sqrt(cpi / p) * gmom(2 * mfl(e, j) + 2, 1 / (2 * p)) / 2 if mfl(e, j) == mfl(e, k) and mfm(e, j) == mfm(e, k) else 0

def mfT(e: Nat, j: Nat, k: Nat, a: Nat) -> Real:
    return sum(0 if mfB(e, j, a, b) == 0 or mfB(e, k, a, c) == 0 else mfB(e, j, a, b) * mfB(e, k, a, c) * mfS(e, j, k, rga(3, b) + rga(3, c) - rga(3, a)) for b in range(rgn(3)) for c in range(rgn(3)))

@table(2, mfn(0), mfn(0))
def mfO(e: Nat, j: Nat, k: Nat) -> Real:
    return sum(mfc(e, j, a) * mfc(e, k, b) * mfS(e, j, k, rga(3, a) + rga(3, b)) for a in range(rgn(3)) for b in range(rgn(3)))

assert (0 < swk and 0 <= swa and (1 + swk) * swa <= ralp(3) and all(0 < swt(b) and 0 < swd(b) and (1 + swt(b)) * swd(b) <= rgd(3, b) for b in range(rgn(3)))) and 0 <= rgv(3) and 0 <= rgv(4) and rgn(4) == 0 and ralp(4) == 0 and rtau(4) <= kap1 and rtau(3) <= eta1 and all(0 < rga(3, b) and all(mfB(e, j, a, b) == 0 or rga(3, a) < 2 * rga(3, b) for e in range(2) for j in range(mfn(e)) for a in range(rgn(3))) for b in range(rgn(3)))
assert all(e <= mfm(e, j) and mfm(e, j) <= mfl(e, j) for e in range(2) for j in range(mfn(e)))
assert all(mfp(e, l, m, j) < mfn(e) and mfl(e, mfp(e, l, m, j)) == l and mfm(e, mfp(e, l, m, j)) == m + e and rfn(3 + g, l) == rgn(3) and all(rfa(3 + g, b) == rga(3, b) and rfc(3 + g, l, j, b) == mfc(e, mfp(e, l, m, j), b) for b in range(rgn(3))) for g in range(2) for e in range(2) for l in range(rgL(3 + g)) for m in range(l + 1 - e) for j in range(rgJ(3 + g, l)))
assert all(psd(mfn(e), lambda j, k: dlt(j, k) - sum(1 / (swt(a) * swd(a)) * mfT(e, j, k, a) for a in range(rgn(3)))) and psd(mfn(e) + mfn(e), lambda j, k: ((((mfG(e, (j - (0)), (k - (0)))) if 0 <= k and k < (0) + (mfn(e)) else 0)) if 0 <= j and j < (0) + (mfn(e)) else 0) - ((((real(2) if (j - (0)) == (k - (mfn(e))) else 0) if mfn(e) <= k and k < (mfn(e)) + (mfn(e)) else 0)) if 0 <= j and j < (0) + (mfn(e)) else 0) - ((((mfM0(4, e, (j - (mfn(e))), (k - (mfn(e))))) if mfn(e) <= k and k < (mfn(e)) + (mfn(e)) else 0)) if mfn(e) <= j and j < (mfn(e)) + (mfn(e)) else 0)) for e in range(2))

def nzs(e: Nat, m: Nat) -> Nat:
    return npz(m) if e <= m else 0

assert all(all(zzm(e, p) < nsec and zzi(e, p) < nzs(e, zzm(e, p)) and zzp(e, zzm(e, p), zzi(e, p)) == p for p in range(nzz(e))) and all(zzp(e, m, b) < nzz(e) and zzm(e, zzp(e, m, b)) == m and zzi(e, zzp(e, m, b)) == b for m in range(nsec) for b in range(nzs(e, m))) and ncc(e) <= nzz(e) and all(npw(zzm(e, p)) <= zzi(e, p) for p in range(ncc(e))) for e in range(2))

def grX(i: Nat) -> Real:
    return i * grh

def grZ(i: Nat) -> Real:
    return grz + i * grh

def scT_raw(e: Nat, j: Nat, m: Nat, b: Nat, k: Nat, x: Nat, i: Nat) -> Real:
    return sq2(mfm(e, j)) * sq2(m) * harc(mfl(e, j), mfm(e, j), k) * tov(e, mfm(e, j), m, k, rga(3, b), grX(x), axA(m, i))

def scT_n(e: Nat, j: Nat, m: Nat, b: Nat, k: Nat) -> Nat:
    return ngp(m)

def scT_s(e: Nat, j: Nat, m: Nat, b: Nat, k: Nat) -> Nat:
    return (gnx + 1 if j < mfn(e) and e <= m and 2 * k <= mfl(e, j) - mfm(e, j) else 0) * (ngp(m))

@table((2) * (mfn(0)) * (nsec) * (rgn(3)) * (2))
def scT_p0(bb: Nat) -> Nat:
    return bb // (1 * (mfn(0)) * (nsec) * (rgn(3)) * (2)) % (2)

@table((2) * (mfn(0)) * (nsec) * (rgn(3)) * (2))
def scT_p1(bb: Nat) -> Nat:
    return bb // (1 * (nsec) * (rgn(3)) * (2)) % (mfn(0))

@table((2) * (mfn(0)) * (nsec) * (rgn(3)) * (2))
def scT_p2(bb: Nat) -> Nat:
    return bb // (1 * (rgn(3)) * (2)) % (nsec)

@table((2) * (mfn(0)) * (nsec) * (rgn(3)) * (2))
def scT_p3(bb: Nat) -> Nat:
    return bb // (1 * (2)) % (rgn(3))

@table((2) * (mfn(0)) * (nsec) * (rgn(3)) * (2))
def scT_p4(bb: Nat) -> Nat:
    return bb // (1) % (2)

@table((2) * (mfn(0)) * (nsec) * (rgn(3)) * (2) + 1)
def scT_o(bb: Nat) -> Nat:
    return sum(scT_s(scT_p0(ee), scT_p1(ee), scT_p2(ee), scT_p3(ee), scT_p4(ee)) for ee in range(bb))

@table(scT_o((2) * (mfn(0)) * (nsec) * (rgn(3)) * (2)) // 256 + 2)
def scT_c(ee: Nat) -> Nat:
    return sum(1 if scT_o(bb + 1) <= 256 * ee else 0 for bb in range((2) * (mfn(0)) * (nsec) * (rgn(3)) * (2)))

def scT_b(ee: Nat) -> Nat:
    lo = scT_c(ee // 256)
    hi = scT_c(ee // 256 + 1)
    return lo if lo == hi else lo + sum(1 if scT_o(lo + bb + 1) <= ee else 0 for bb in range(hi - lo))

@table(scT_o((2) * (mfn(0)) * (nsec) * (rgn(3)) * (2)))
def scT_t(ee: Nat) -> Real:
    bb = scT_b(ee)
    return scT_raw(scT_p0(bb), scT_p1(bb), scT_p2(bb), scT_p3(bb), scT_p4(bb), (ee - scT_o(bb)) // scT_n(scT_p0(bb), scT_p1(bb), scT_p2(bb), scT_p3(bb), scT_p4(bb)), (ee - scT_o(bb)) % scT_n(scT_p0(bb), scT_p1(bb), scT_p2(bb), scT_p3(bb), scT_p4(bb)))

def scT(e: Nat, j: Nat, m: Nat, b: Nat, k: Nat, x: Nat, i: Nat) -> Real:
    bb = (((((0) * (2) + e) * (mfn(0)) + j) * (nsec) + m) * (rgn(3)) + b) * (2) + k
    nn = scT_n(e, j, m, b, k)
    ee = scT_o(bb) + (x * nn + i)
    return scT_t(ee) if i < nn and scT_b(ee) == bb and scT_p0(bb) == e and scT_p1(bb) == j and scT_p2(bb) == m and scT_p3(bb) == b and scT_p4(bb) == k else scT_raw(e, j, m, b, k, x, i)

def scZ_raw(k: Nat, m: Nat, b: Nat, z: Nat, i: Nat) -> Real:
    return zov(k, rga(3, b), grZ(z), axA(m, i), axC(m, i))

def scZ_n(k: Nat, m: Nat, b: Nat) -> Nat:
    return ngp(m)

def scZ_s(k: Nat, m: Nat, b: Nat) -> Nat:
    return (gnz + 1) * (ngp(m))

@table((4) * (nsec) * (rgn(3)))
def scZ_p0(bb: Nat) -> Nat:
    return bb // (1 * (nsec) * (rgn(3))) % (4)

@table((4) * (nsec) * (rgn(3)))
def scZ_p1(bb: Nat) -> Nat:
    return bb // (1 * (rgn(3))) % (nsec)

@table((4) * (nsec) * (rgn(3)))
def scZ_p2(bb: Nat) -> Nat:
    return bb // (1) % (rgn(3))

@table((4) * (nsec) * (rgn(3)) + 1)
def scZ_o(bb: Nat) -> Nat:
    return sum(scZ_s(scZ_p0(ee), scZ_p1(ee), scZ_p2(ee)) for ee in range(bb))

@table(scZ_o((4) * (nsec) * (rgn(3))) // 256 + 2)
def scZ_c(ee: Nat) -> Nat:
    return sum(1 if scZ_o(bb + 1) <= 256 * ee else 0 for bb in range((4) * (nsec) * (rgn(3))))

def scZ_b(ee: Nat) -> Nat:
    lo = scZ_c(ee // 256)
    hi = scZ_c(ee // 256 + 1)
    return lo if lo == hi else lo + sum(1 if scZ_o(lo + bb + 1) <= ee else 0 for bb in range(hi - lo))

@table(scZ_o((4) * (nsec) * (rgn(3))))
def scZ_t(ee: Nat) -> Real:
    bb = scZ_b(ee)
    return scZ_raw(scZ_p0(bb), scZ_p1(bb), scZ_p2(bb), (ee - scZ_o(bb)) // scZ_n(scZ_p0(bb), scZ_p1(bb), scZ_p2(bb)), (ee - scZ_o(bb)) % scZ_n(scZ_p0(bb), scZ_p1(bb), scZ_p2(bb)))

def scZ(k: Nat, m: Nat, b: Nat, z: Nat, i: Nat) -> Real:
    bb = (((0) * (4) + k) * (nsec) + m) * (rgn(3)) + b
    nn = scZ_n(k, m, b)
    ee = scZ_o(bb) + (z * nn + i)
    return scZ_t(ee) if i < nn and scZ_b(ee) == bb and scZ_p0(bb) == k and scZ_p1(bb) == m and scZ_p2(bb) == b else scZ_raw(k, m, b, z, i)

npt = (gnx + 1) * (gnz + 1)

@table(npt)
def ptx(w: Nat) -> Nat:
    return w // (gnz + 1)

@table(npt)
def ptz(w: Nat) -> Nat:
    return w % (gnz + 1)

def sc0(e: Nat, j: Nat, m: Nat, w: Nat, i: Nat, b: Nat) -> Real:
    return sum(scT(e, j, m, b, k, ptx(w), i) * scZ(mfl(e, j) - mfm(e, j) - 2 * k, m, b, ptz(w), i) for k in range((mfl(e, j) - mfm(e, j)) // 2 + 1))

def sca_raw(e: Nat, j: Nat, m: Nat, w: Nat, i: Nat) -> Real:
    return sum(mfc(e, j, b) * sc0(e, j, m, w, i, b) for b in range(rgn(3)))

def sca_n(e: Nat, j: Nat, m: Nat) -> Nat:
    return ngp(m)

def sca_s(e: Nat, j: Nat, m: Nat) -> Nat:
    return (npt if j < mfn(e) and e <= m else 0) * (ngp(m))

@table((2) * (mfn(0)) * (nsec))
def sca_p0(bb: Nat) -> Nat:
    return bb // (1 * (mfn(0)) * (nsec)) % (2)

@table((2) * (mfn(0)) * (nsec))
def sca_p1(bb: Nat) -> Nat:
    return bb // (1 * (nsec)) % (mfn(0))

@table((2) * (mfn(0)) * (nsec))
def sca_p2(bb: Nat) -> Nat:
    return bb // (1) % (nsec)

@table((2) * (mfn(0)) * (nsec) + 1)
def sca_o(bb: Nat) -> Nat:
    return sum(sca_s(sca_p0(ee), sca_p1(ee), sca_p2(ee)) for ee in range(bb))

@table(sca_o((2) * (mfn(0)) * (nsec)) // 256 + 2)
def sca_c(ee: Nat) -> Nat:
    return sum(1 if sca_o(bb + 1) <= 256 * ee else 0 for bb in range((2) * (mfn(0)) * (nsec)))

def sca_b(ee: Nat) -> Nat:
    lo = sca_c(ee // 256)
    hi = sca_c(ee // 256 + 1)
    return lo if lo == hi else lo + sum(1 if sca_o(lo + bb + 1) <= ee else 0 for bb in range(hi - lo))

@table(sca_o((2) * (mfn(0)) * (nsec)))
def sca_t(ee: Nat) -> Real:
    bb = sca_b(ee)
    return sca_raw(sca_p0(bb), sca_p1(bb), sca_p2(bb), (ee - sca_o(bb)) // sca_n(sca_p0(bb), sca_p1(bb), sca_p2(bb)), (ee - sca_o(bb)) % sca_n(sca_p0(bb), sca_p1(bb), sca_p2(bb)))

def sca(e: Nat, j: Nat, m: Nat, w: Nat, i: Nat) -> Real:
    bb = (((0) * (2) + e) * (mfn(0)) + j) * (nsec) + m
    nn = sca_n(e, j, m)
    ee = sca_o(bb) + (w * nn + i)
    return sca_t(ee) if i < nn and sca_b(ee) == bb and sca_p0(bb) == e and sca_p1(bb) == j and sca_p2(bb) == m else sca_raw(e, j, m, w, i)

def scb_raw(e: Nat, j: Nat, m: Nat, w: Nat, i: Nat) -> Real:
    return 2 * sum(grG(m, i, k) * sca(e, j, m, w, k) for k in range(i)) + grG(m, i, i) * sca(e, j, m, w, i)

def scb_n(e: Nat, j: Nat, m: Nat) -> Nat:
    return ngp(m)

def scb_s(e: Nat, j: Nat, m: Nat) -> Nat:
    return (npt if j < mfn(e) and e <= m else 0) * (ngp(m))

@table((2) * (mfn(0)) * (nsec))
def scb_p0(bb: Nat) -> Nat:
    return bb // (1 * (mfn(0)) * (nsec)) % (2)

@table((2) * (mfn(0)) * (nsec))
def scb_p1(bb: Nat) -> Nat:
    return bb // (1 * (nsec)) % (mfn(0))

@table((2) * (mfn(0)) * (nsec))
def scb_p2(bb: Nat) -> Nat:
    return bb // (1) % (nsec)

@table((2) * (mfn(0)) * (nsec) + 1)
def scb_o(bb: Nat) -> Nat:
    return sum(scb_s(scb_p0(ee), scb_p1(ee), scb_p2(ee)) for ee in range(bb))

@table(scb_o((2) * (mfn(0)) * (nsec)) // 256 + 2)
def scb_c(ee: Nat) -> Nat:
    return sum(1 if scb_o(bb + 1) <= 256 * ee else 0 for bb in range((2) * (mfn(0)) * (nsec)))

def scb_b(ee: Nat) -> Nat:
    lo = scb_c(ee // 256)
    hi = scb_c(ee // 256 + 1)
    return lo if lo == hi else lo + sum(1 if scb_o(lo + bb + 1) <= ee else 0 for bb in range(hi - lo))

@table(scb_o((2) * (mfn(0)) * (nsec)))
def scb_t(ee: Nat) -> Real:
    bb = scb_b(ee)
    return scb_raw(scb_p0(bb), scb_p1(bb), scb_p2(bb), (ee - scb_o(bb)) // scb_n(scb_p0(bb), scb_p1(bb), scb_p2(bb)), (ee - scb_o(bb)) % scb_n(scb_p0(bb), scb_p1(bb), scb_p2(bb)))

def scb(e: Nat, j: Nat, m: Nat, w: Nat, i: Nat) -> Real:
    bb = (((0) * (2) + e) * (mfn(0)) + j) * (nsec) + m
    nn = scb_n(e, j, m)
    ee = scb_o(bb) + (w * nn + i)
    return scb_t(ee) if i < nn and scb_b(ee) == bb and scb_p0(bb) == e and scb_p1(bb) == j and scb_p2(bb) == m else scb_raw(e, j, m, w, i)

def scG_raw(e: Nat, j: Nat, w: Nat, k: Nat) -> Real:
    return mfG(e, j, k) + sum(sca(e, j, m, w, i) * scb(e, k, m, w, i) for m in range(nsec) for i in range(ngp(m) if e <= m else 0))

def scG_n(e: Nat, j: Nat) -> Nat:
    return mfn(e)

def scG_s(e: Nat, j: Nat) -> Nat:
    return (npt if j < mfn(e) else 0) * (mfn(e))

@table((2) * (mfn(0)))
def scG_p0(bb: Nat) -> Nat:
    return bb // (1 * (mfn(0))) % (2)

@table((2) * (mfn(0)))
def scG_p1(bb: Nat) -> Nat:
    return bb // (1) % (mfn(0))

@table((2) * (mfn(0)) + 1)
def scG_o(bb: Nat) -> Nat:
    return sum(scG_s(scG_p0(ee), scG_p1(ee)) for ee in range(bb))

@table(scG_o((2) * (mfn(0))) // 256 + 2)
def scG_c(ee: Nat) -> Nat:
    return sum(1 if scG_o(bb + 1) <= 256 * ee else 0 for bb in range((2) * (mfn(0))))

def scG_b(ee: Nat) -> Nat:
    lo = scG_c(ee // 256)
    hi = scG_c(ee // 256 + 1)
    return lo if lo == hi else lo + sum(1 if scG_o(lo + bb + 1) <= ee else 0 for bb in range(hi - lo))

@table(scG_o((2) * (mfn(0))))
def scG_t(ee: Nat) -> Real:
    bb = scG_b(ee)
    return scG_raw(scG_p0(bb), scG_p1(bb), (ee - scG_o(bb)) // scG_n(scG_p0(bb), scG_p1(bb)), (ee - scG_o(bb)) % scG_n(scG_p0(bb), scG_p1(bb)))

def scG(e: Nat, j: Nat, w: Nat, k: Nat) -> Real:
    bb = ((0) * (2) + e) * (mfn(0)) + j
    nn = scG_n(e, j)
    ee = scG_o(bb) + (w * nn + k)
    return scG_t(ee) if k < nn and scG_b(ee) == bb and scG_p0(bb) == e and scG_p1(bb) == j else scG_raw(e, j, w, k)

def scH(e: Nat, w: Nat, j: Nat, k: Nat) -> Real:
    return 1 / 2 * (scG(e, j, w, k) + scG(e, k, w, j))

def scE(e: Nat, j: Nat, w: Nat, p: Nat) -> Real:
    return sum(sca(e, j, zzm(e, p), w, i) * pzE(zzm(e, p), i, zzi(e, p)) for i in range(ngp(zzm(e, p))))

def zzx(e: Nat, p: Nat) -> Nat:
    return pix(zzm(e, p), zzi(e, p))

def scP(e: Nat, j: Nat, w: Nat, p: Nat) -> Real:
    return sca(e, j, zzm(e, p), w, zzx(e, p)) if zzi(e, p) < npw(zzm(e, p)) else 0

def scQ(e: Nat, j: Nat, w: Nat, p: Nat) -> Real:
    return sum(mfd(e, j, b) * sc0(e, j, zzm(e, p), w, zzx(e, p), b) for b in range(rgn(3))) if zzi(e, p) < npw(zzm(e, p)) else 0

def scu_raw(e: Nat, j: Nat, w: Nat, p: Nat) -> Real:
    return ((scE(e, j, w, (p - (0)))) if 0 <= p and p < (0) + (nzz(e)) else 0) + ((scH(e, w, j, (p - (nzz(e))))) if nzz(e) <= p and p < (nzz(e)) + (mfn(e)) else 0)

def scu_n(e: Nat, j: Nat) -> Nat:
    return nzz(e) + mfn(e)

def scu_s(e: Nat, j: Nat) -> Nat:
    return (npt if j < mfn(e) else 0) * (nzz(e) + mfn(e))

@table((2) * (mfn(0)))
def scu_p0(bb: Nat) -> Nat:
    return bb // (1 * (mfn(0))) % (2)

@table((2) * (mfn(0)))
def scu_p1(bb: Nat) -> Nat:
    return bb // (1) % (mfn(0))

@table((2) * (mfn(0)) + 1)
def scu_o(bb: Nat) -> Nat:
    return sum(scu_s(scu_p0(ee), scu_p1(ee)) for ee in range(bb))

@table(scu_o((2) * (mfn(0))) // 256 + 2)
def scu_c(ee: Nat) -> Nat:
    return sum(1 if scu_o(bb + 1) <= 256 * ee else 0 for bb in range((2) * (mfn(0))))

def scu_b(ee: Nat) -> Nat:
    lo = scu_c(ee // 256)
    hi = scu_c(ee // 256 + 1)
    return lo if lo == hi else lo + sum(1 if scu_o(lo + bb + 1) <= ee else 0 for bb in range(hi - lo))

@table(scu_o((2) * (mfn(0))))
def scu_t(ee: Nat) -> Real:
    bb = scu_b(ee)
    return scu_raw(scu_p0(bb), scu_p1(bb), (ee - scu_o(bb)) // scu_n(scu_p0(bb), scu_p1(bb)), (ee - scu_o(bb)) % scu_n(scu_p0(bb), scu_p1(bb)))

def scu(e: Nat, j: Nat, w: Nat, p: Nat) -> Real:
    bb = ((0) * (2) + e) * (mfn(0)) + j
    nn = scu_n(e, j)
    ee = scu_o(bb) + (w * nn + p)
    return scu_t(ee) if p < nn and scu_b(ee) == bb and scu_p0(bb) == e and scu_p1(bb) == j else scu_raw(e, j, w, p)

def scg(e: Nat, j: Nat, w: Nat, p: Nat) -> Real:
    return ((scP(e, j, w, (p - (0)))) if 0 <= p and p < (0) + (nzz(e)) else 0)

def nnL(e: Nat, n: Nat, k: Nat, a: Nat) -> Real:
    return nnD(e, k, a, n) * nnS(e, a) * nnQ(n)

def nnN_raw(e: Nat, a: Nat, n: Nat, b: Nat) -> Real:
    return sum(nnL(e, n, k, a) * nnL(e, n, k, b) for k in range(nnr(e)))

def nnN_n(e: Nat, a: Nat) -> Nat:
    return ncc(e) + mfn(e)

def nnN_s(e: Nat, a: Nat) -> Nat:
    return (nni if a < ncc(e) + mfn(e) else 0) * (ncc(e) + mfn(e))

@table((2) * (ncc(0) + mfn(0)))
def nnN_p0(bb: Nat) -> Nat:
    return bb // (1 * (ncc(0) + mfn(0))) % (2)

@table((2) * (ncc(0) + mfn(0)))
def nnN_p1(bb: Nat) -> Nat:
    return bb // (1) % (ncc(0) + mfn(0))

@table((2) * (ncc(0) + mfn(0)) + 1)
def nnN_o(bb: Nat) -> Nat:
    return sum(nnN_s(nnN_p0(ee), nnN_p1(ee)) for ee in range(bb))

@table(nnN_o((2) * (ncc(0) + mfn(0))) // 256 + 2)
def nnN_c(ee: Nat) -> Nat:
    return sum(1 if nnN_o(bb + 1) <= 256 * ee else 0 for bb in range((2) * (ncc(0) + mfn(0))))

def nnN_b(ee: Nat) -> Nat:
    lo = nnN_c(ee // 256)
    hi = nnN_c(ee // 256 + 1)
    return lo if lo == hi else lo + sum(1 if nnN_o(lo + bb + 1) <= ee else 0 for bb in range(hi - lo))

@table(nnN_o((2) * (ncc(0) + mfn(0))))
def nnN_t(ee: Nat) -> Real:
    bb = nnN_b(ee)
    return nnN_raw(nnN_p0(bb), nnN_p1(bb), (ee - nnN_o(bb)) // nnN_n(nnN_p0(bb), nnN_p1(bb)), (ee - nnN_o(bb)) % nnN_n(nnN_p0(bb), nnN_p1(bb)))

def nnN(e: Nat, a: Nat, n: Nat, b: Nat) -> Real:
    bb = ((0) * (2) + e) * (ncc(0) + mfn(0)) + a
    nn = nnN_n(e, a)
    ee = nnN_o(bb) + (n * nn + b)
    return nnN_t(ee) if b < nn and nnN_b(ee) == bb and nnN_p0(bb) == e and nnN_p1(bb) == a else nnN_raw(e, a, n, b)

def scv(e: Nat, w: Nat, b: Nat, p: Nat) -> Real:
    return dlt(0 + b, p) if b < ncc(e) else scu(e, b - ncc(e), w, p)

def scN(e: Nat, a: Nat, w: Nat, p: Nat) -> Real:
    return ((nnN(e, a, nnx(w), (p - (0)))) if 0 <= p and p < (0) + (ncc(e)) else 0) + sum(nnN(e, a, nnx(w), ncc(e) + b) * scu(e, b, w, p) for b in range(mfn(e)))

def scV_raw(e: Nat, j: Nat, w: Nat, p: Nat) -> Real:
    return sum(mfM(e, j, k) * (scu(e, k, w, p) - scg(e, k, w, p)) for k in range(mfn(e)))

def scV_n(e: Nat, j: Nat) -> Nat:
    return nzz(e) + mfn(e)

def scV_s(e: Nat, j: Nat) -> Nat:
    return (npt if j < mfn(e) else 0) * (nzz(e) + mfn(e))

@table((2) * (mfn(0)))
def scV_p0(bb: Nat) -> Nat:
    return bb // (1 * (mfn(0))) % (2)

@table((2) * (mfn(0)))
def scV_p1(bb: Nat) -> Nat:
    return bb // (1) % (mfn(0))

@table((2) * (mfn(0)) + 1)
def scV_o(bb: Nat) -> Nat:
    return sum(scV_s(scV_p0(ee), scV_p1(ee)) for ee in range(bb))

@table(scV_o((2) * (mfn(0))) // 256 + 2)
def scV_c(ee: Nat) -> Nat:
    return sum(1 if scV_o(bb + 1) <= 256 * ee else 0 for bb in range((2) * (mfn(0))))

def scV_b(ee: Nat) -> Nat:
    lo = scV_c(ee // 256)
    hi = scV_c(ee // 256 + 1)
    return lo if lo == hi else lo + sum(1 if scV_o(lo + bb + 1) <= ee else 0 for bb in range(hi - lo))

@table(scV_o((2) * (mfn(0))))
def scV_t(ee: Nat) -> Real:
    bb = scV_b(ee)
    return scV_raw(scV_p0(bb), scV_p1(bb), (ee - scV_o(bb)) // scV_n(scV_p0(bb), scV_p1(bb)), (ee - scV_o(bb)) % scV_n(scV_p0(bb), scV_p1(bb)))

def scV(e: Nat, j: Nat, w: Nat, p: Nat) -> Real:
    bb = ((0) * (2) + e) * (mfn(0)) + j
    nn = scV_n(e, j)
    ee = scV_o(bb) + (w * nn + p)
    return scV_t(ee) if p < nn and scV_b(ee) == bb and scV_p0(bb) == e and scV_p1(bb) == j else scV_raw(e, j, w, p)

def scU_raw(e: Nat, j: Nat, w: Nat, p: Nat) -> Real:
    return scN(e, ncc(e) + j, w, p) - scV(e, j, w, p)

def scU_n(e: Nat, j: Nat) -> Nat:
    return nzz(e) + mfn(e)

def scU_s(e: Nat, j: Nat) -> Nat:
    return (npt if j < mfn(e) else 0) * (nzz(e) + mfn(e))

@table((2) * (mfn(0)))
def scU_p0(bb: Nat) -> Nat:
    return bb // (1 * (mfn(0))) % (2)

@table((2) * (mfn(0)))
def scU_p1(bb: Nat) -> Nat:
    return bb // (1) % (mfn(0))

@table((2) * (mfn(0)) + 1)
def scU_o(bb: Nat) -> Nat:
    return sum(scU_s(scU_p0(ee), scU_p1(ee)) for ee in range(bb))

@table(scU_o((2) * (mfn(0))) // 256 + 2)
def scU_c(ee: Nat) -> Nat:
    return sum(1 if scU_o(bb + 1) <= 256 * ee else 0 for bb in range((2) * (mfn(0))))

def scU_b(ee: Nat) -> Nat:
    lo = scU_c(ee // 256)
    hi = scU_c(ee // 256 + 1)
    return lo if lo == hi else lo + sum(1 if scU_o(lo + bb + 1) <= ee else 0 for bb in range(hi - lo))

@table(scU_o((2) * (mfn(0))))
def scU_t(ee: Nat) -> Real:
    bb = scU_b(ee)
    return scU_raw(scU_p0(bb), scU_p1(bb), (ee - scU_o(bb)) // scU_n(scU_p0(bb), scU_p1(bb)), (ee - scU_o(bb)) % scU_n(scU_p0(bb), scU_p1(bb)))

def scU(e: Nat, j: Nat, w: Nat, p: Nat) -> Real:
    bb = ((0) * (2) + e) * (mfn(0)) + j
    nn = scU_n(e, j)
    ee = scU_o(bb) + (w * nn + p)
    return scU_t(ee) if p < nn and scU_b(ee) == bb and scU_p0(bb) == e and scU_p1(bb) == j else scU_raw(e, j, w, p)

def scB_raw(e: Nat, j: Nat, w: Nat, p: Nat) -> Real:
    return scu(e, j, w, p) - ((scQ(e, j, w, (p - (0)))) if 0 <= p and p < (0) + (nzz(e)) else 0)

def scB_n(e: Nat, j: Nat) -> Nat:
    return nzz(e) + mfn(e)

def scB_s(e: Nat, j: Nat) -> Nat:
    return (npt if j < mfn(e) else 0) * (nzz(e) + mfn(e))

@table((2) * (mfn(0)))
def scB_p0(bb: Nat) -> Nat:
    return bb // (1 * (mfn(0))) % (2)

@table((2) * (mfn(0)))
def scB_p1(bb: Nat) -> Nat:
    return bb // (1) % (mfn(0))

@table((2) * (mfn(0)) + 1)
def scB_o(bb: Nat) -> Nat:
    return sum(scB_s(scB_p0(ee), scB_p1(ee)) for ee in range(bb))

@table(scB_o((2) * (mfn(0))) // 256 + 2)
def scB_c(ee: Nat) -> Nat:
    return sum(1 if scB_o(bb + 1) <= 256 * ee else 0 for bb in range((2) * (mfn(0))))

def scB_b(ee: Nat) -> Nat:
    lo = scB_c(ee // 256)
    hi = scB_c(ee // 256 + 1)
    return lo if lo == hi else lo + sum(1 if scB_o(lo + bb + 1) <= ee else 0 for bb in range(hi - lo))

@table(scB_o((2) * (mfn(0))))
def scB_t(ee: Nat) -> Real:
    bb = scB_b(ee)
    return scB_raw(scB_p0(bb), scB_p1(bb), (ee - scB_o(bb)) // scB_n(scB_p0(bb), scB_p1(bb)), (ee - scB_o(bb)) % scB_n(scB_p0(bb), scB_p1(bb)))

def scB(e: Nat, j: Nat, w: Nat, p: Nat) -> Real:
    bb = ((0) * (2) + e) * (mfn(0)) + j
    nn = scB_n(e, j)
    ee = scB_o(bb) + (w * nn + p)
    return scB_t(ee) if p < nn and scB_b(ee) == bb and scB_p0(bb) == e and scB_p1(bb) == j else scB_raw(e, j, w, p)

def zzA(e: Nat, p: Nat) -> Real:
    return axA(zzm(e, p), zzx(e, p))

def zzC(e: Nat, p: Nat) -> Real:
    return axC(zzm(e, p), zzx(e, p))

@table(2, gnx + 1, nzz(0), nzz(0), rgn(3))
def swT(e: Nat, x: Nat, p: Nat, q: Nat, b: Nat) -> Real:
    return swc(b) * (sq2(zzm(e, p)) * sq2(zzm(e, q)) * tov3(e, zzm(e, p), zzm(e, q), 0, rga(3, b), grX(x), zzA(e, p) + zzA(e, q))) if q <= p and p < nzz(e) else 0

@table(2, gnz + 1, nzz(0), nzz(0), rgn(3))
def swZ(e: Nat, z: Nat, p: Nat, q: Nat, b: Nat) -> Real:
    return zov3(0, zzA(e, p), zzC(e, p), zzA(e, q), zzC(e, q), rga(3, b), grZ(z)) if q <= p and p < nzz(e) else 0

@table(2, gnx + 1, nzz(0), nzz(0), 2)
def swU(e: Nat, x: Nat, p: Nat, q: Nat, k: Nat) -> Real:
    return swe / 2 * (tgrad(e, zzm(e, p), zzA(e, p), zzm(e, q), zzA(e, q), rbet, grX(x)) if k == 0 else 4 * zzA(e, p) * zzA(e, q) * (sq2(zzm(e, p)) * sq2(zzm(e, q)) * tov3(e, zzm(e, p), zzm(e, q), 0, rbet, grX(x), zzA(e, p) + zzA(e, q)))) if q <= p and p < nzz(e) else 0

@table(2, gnz + 1, nzz(0), nzz(0), 2)
def swY(e: Nat, z: Nat, p: Nat, q: Nat, k: Nat) -> Real:
    return zov3(k, zzA(e, p), zzC(e, p), zzA(e, q), zzC(e, q), rbet, grZ(z)) if q <= p and p < nzz(e) else 0

def swW(e: Nat, w: Nat, p: Nat, q: Nat) -> Real:
    return (real(1) if p == q else 2) * (sum(swT(e, ptx(w), p, q, b) * swZ(e, ptz(w), p, q, b) for b in range(rgn(3))) + sum(swU(e, ptx(w), p, q, k) * swY(e, ptz(w), p, q, k) for k in range(2))) if q <= p and zzi(e, p) < npw(zzm(e, p)) and zzi(e, q) < npw(zzm(e, q)) else 0

def swM(e: Nat, p: Nat, q: Nat) -> Real:
    return pzM(zzm(e, p), zzi(e, p), zzi(e, q)) if zzm(e, p) == zzm(e, q) else 0

def swB(e: Nat, w: Nat, p: Nat, q: Nat) -> Real:
    return swM(e, p, q) - swW(e, w, p, q)

def scM(e: Nat, w: Nat, p: Nat, q: Nat) -> Real:
    return (((((swB(e, w, (p - (0)), (q - (0)))) if 0 <= q and q < (0) + (nzz(e)) else 0)) if 0 <= p and p < (0) + (nzz(e)) else 0) + ((((scH(e, w, (p - (nzz(e))), (q - (nzz(e))))) if nzz(e) <= q and q < (nzz(e)) + (mfn(e)) else 0)) if nzz(e) <= p and p < (nzz(e)) + (mfn(e)) else 0) + ((scN(e, (p - (0)), w, q)) if 0 <= p and p < (0) + (ncc(e)) else 0)
        + sum(scu(e, j, w, p) * scU(e, j, w, q) for j in range(mfn(e))) + sum(scg(e, j, w, p) * scV(e, j, w, q) for j in range(mfn(e))) + sum(scB(e, j, w, p) * scB(e, j, w, q) for j in range(mfn(e))))

def zzo(e: Nat, p: Nat) -> Nat:
    return nbo(zzm(e, p)) + (zzi(e, p) - npw(zzm(e, p)))

def scO1(e: Nat, w: Nat, a: Nat, j: Nat) -> Real:
    return sum(orbC(zzm(e, a), zzo(e, a), i) * sca(e, j, zzm(e, a), w, i) for i in range(orn(zzm(e, a), zzo(e, a))))

def scO(e: Nat, w: Nat, a: Nat, b: Nat) -> Real:
    return ((orS(zzm(e, a), zzo(e, a), zzo(e, b)) if zzm(e, a) == zzm(e, b) else 0) if b < ncc(e) else scO1(e, w, a, b - ncc(e))) if a < ncc(e) else scO1(e, w, b, a - ncc(e)) if b < ncc(e) else mfO(e, a - ncc(e), b - ncc(e))

@table(npt)
def scC(w: Nat) -> Real:
    return sum(2 * sum(nnN(e, a, nnx(w), b) * scO(e, w, a, b) for a in range(ncc(e) + mfn(e)) for b in range(ncc(e) + mfn(e))) for e in range(2))

assert all(psd(mfn(e), lambda j, k: scH(e, w, j, k) - (0.000001 if j == k else 0)) and psd(nzz(e) + mfn(e), lambda p, q: scM(e, w, p, q)) for w in range(npt) for e in range(2))

# ScanN QM.Pointwise
def nwm_d() -> Nat: ...
nwm = nwm_d()
def del0_d() -> Real: ...
del0 = del0_d()
def dsh(i0: Nat) -> Real: ...
def wmx(i0: Nat) -> Real: ...
def emu_d() -> Real: ...
emu = emu_d()
def frR(i0: Nat) -> Real: ...
def frm_d() -> Real: ...
frm = frm_d()
def frU(i0: Nat) -> Real: ...

def vhc(a: Nat, u: Nat) -> Real:
    return fh0(u) if u % 3 == a else 0

def vpw(a: Nat, r: Real, R: Real, k: Nat) -> Real:
    return qm_below_poles(hrd, -nuq(a), 3, r, R, k) + sum(qm_below_gaussian(rgd(a, j), rga(a, j), 3, r, R, k) for j in range(rgn(a))) + sum(qm_below_gaussian(vhc(a, j), fpa(0, j), 3, r, R, k) for j in range(nfa(0)))

assert 0 < hrd and 0 < nwm and wmx(0) == 0 and wmx(nwm) == 0 and all(fh0(u) == 0 for u in range(nfp(0))) and all(-dsh(a) <= vpw(a, wmx(i), wmx(i + 1), 0) + sum(min(0, vpw(a, wmx(i), wmx(i + 1), k + 1)) for k in range(3)) for a in range(3) for i in range(nwm))

def mw5(r: Real) -> Real:
    return sum(rgd(5, i) * exp(-rga(5, i) * r ** 2) for i in range(rgn(5)))

def mwok(x: Real, y: Real) -> Real:
    w = mw5(y) - exp(-rbet * x ** 2) * (rbet * y + 1 / (2 * ralp(5)))
    return min(w + exp(-rbet * y ** 2) / y, w + sum(keC(i) * exp(-keA(i) * y ** 2) for i in range(nlev)) + del0 - (rbet * y if x < 0.01 else (1 - exp(-rbet * y ** 2)) / x))

assert 0 < ralp(5) and 0 < rgn(5) and rgn(3) == rgn(5) and rgL(5) == 1 and 0 <= rgv(5) and ralp(5) * exp(rbet * grh ** 2 / 2) <= swa and all(0 <= rgd(5, b) and rga(3, b) == rga(5, b) and rgd(5, b) * exp(rga(5, b) * grh ** 2 / 2) <= swd(b) for b in range(rgn(5)))
assert 0 < vmx(nvx) and 1 / vmx(nvx) <= del0 and 0 <= rbet - 1 - rga(5, 0) and (rbet + 1 / (2 * ralp(5))) * exp(-(rbet - 1 - rga(5, 0)) * vmx(nvx) ** 2) <= rgd(5, 0) and all(0 <= mwok(vmx(k), vmx(k + 1)) for k in range(nvx))

def frS(p: Real) -> Real:
    return sqrt(cpi / p) * gmom(2, 1 / (2 * p)) / 2

frq = rgM(5, 0, 0, 0) * sum(rfc(5, 0, 0, b) ** 2 / rgd(5, b) * frS(rga(5, b)) for b in range(rgn(5)))
frb = rgM(5, 0, 0, 0) * (frs / (frs - 1)) ** 2
frbind = show(frb * (2 * sum(rfc(5, 0, 0, a) * rfc(5, 0, 0, b) * frS(rga(5, a) + rga(5, b)) for a in range(rgn(5)) for b in range(rgn(5)))))

def frf(r: Real) -> Real:
    return (1 + frs / (frs - 1) * frq) * mw5(r) + exp(-rbet * r ** 2) / (4 * fre)

def frp(d: Nat, t: Real) -> Real:
    return sum(frc(d, k) * t ** (2 * frn(k)) for k in range(nfr))

def frx(d: Nat, k: Nat) -> Real:
    return frR(d) * k / 400

def fru(a: Nat, x: Real, y: Real) -> Real:
    return nuq(a) / y + min(sum(-1 * vhc(a, u) * exp(-fpa(0, u) * x ** 2) for u in range(nfa(0))), sum(gend(-1 * vhc(a, u), fpa(0, u), x ** 2, y ** 2) for u in range(nfa(0))))

def fry(k: Nat) -> Real:
    return frm + k / 20

assert 0 < fre and 1 < frs and frs / (frs - 1) * rtau(5) <= kap1 + eta1 and all(0 <= frR(d) and all(0 <= frc(d, k) for k in range(nfr)) and frf(0) <= frp(d, frx(d, 400)) and all(frf(max(0, frR(d) - frx(d, k + 1))) <= frp(d, frx(d, k)) for k in range(400)) for d in range(2))
assert 0 < frm and frm <= frR(0) and emu <= show(frU(0) + frU(1) + frU(2) - (frcost + frbind)) and all(frm <= frR(1) - abs(nuz(a) - frz) and frU(a) <= sum(gtail(-1 * vhc(a, u), fpa(0, u), fry(6000) ** 2) for u in range(nfa(0))) and all(frU(a) <= fru(a, fry(k), fry(k + 1)) for k in range(6000)) for a in range(3))

def cs0(x: Nat, z: Nat, c: Real) -> Real:
    return (grX(x) + grh / 2) ** 2 + (grZ(z) + grh / 2 - c) ** 2 + grh ** 2 / 2

def cs1(x: Nat, z: Nat, c: Real) -> Real:
    return grX(x) ** 2 + (grZ(z) - c) ** 2

def cgl(c: Real, a: Real, s: Real, t: Real) -> Real:
    return max(c, 0) * (exp(-a * s) * (1 - a * (t - s))) + min(c, 0) * (exp(a * grh ** 2 / 2) * exp(-a * t))

def cUL(x: Nat, z: Nat, i: Nat, j: Nat) -> Real:
    return sum(nuq(a) * ((3 * cs0(x, z, nuz(a)) - cs1(i, j, nuz(a))) / (2 * cs0(x, z, nuz(a)) * sqrt(cs0(x, z, nuz(a))))) for a in range(3)) + sum(cgl(-fh0(u), fpa(0, u), cs0(x, z, fce(0, u)), cs1(i, j, fce(0, u))) for u in range(nfa(0)))

assert 0 < grh and frR(0) <= grX(gnx) and grZ(0) <= frz - frR(1) and frz + frR(1) <= grZ(gnz) and all(emu <= cUL(x, z, x + i, z + j) - scC((x + i) * (gnz + 1) + (z + j)) for x in range(gnx) for z in range(gnz) for i in range(2) for j in range(2))

assert rgJ(5, 0) == 1 and rfn(5, 0) == rgn(5) and 0 <= rgM(5, 0, 0, 0) and 0 < frq and 0 < mfn(0) and mfl(0, 0) == 0 and mfm(0, 0) == 0 and all(rfa(5, b) == rga(5, b) and 0 < rgd(5, b) and 0 < rga(5, b) for b in range(rgn(5)))

enuc = 30 / 2.735 + 25 / 5.286 + 30 / 2.551
eshift = kin0 * delB + dsh(0) + dsh(1) + dsh(2) + del0
elow = show(enuc - 19 / 2 * sum(keC(i) for i in range(nlev)) - 153 * veps - fhh / 2 + emu - zconst - 18 * eshift)

# Lin G2 QM.Pointwise
def unp(i0: Nat) -> Nat: ...
def unq(i0: Nat) -> Nat: ...
def uno_d() -> Nat: ...
uno = uno_d()
def uke(i0: Nat) -> Nat: ...
def upa(i0: Nat) -> Nat: ...
def unv_d() -> Nat: ...
unv = unv_d()
def unw_d() -> Nat: ...
unw = unw_d()
def unm_d() -> Nat: ...
unm = unm_d()
def uln(i0: Nat, i1: Nat) -> Nat: ...
def ulp(i0: Nat, i1: Nat, i2: Nat) -> Nat: ...
def ulq(i0: Nat, i1: Nat, i2: Nat) -> Nat: ...
def ult(i0: Nat, i1: Nat, i2: Nat, i3: Nat) -> Nat: ...
def ucl(i0: Nat) -> Nat: ...
def uok(i0: Nat, i1: Nat, i2: Nat) -> Nat: ...
def unk_d() -> Nat: ...
unk = unk_d()
def ukn(i0: Nat) -> Nat: ...
def ukc(i0: Nat) -> Nat: ...
def ukd(i0: Nat) -> Nat: ...
def uki(i0: Nat, i1: Nat, i2: Nat) -> Nat: ...
def upn_d() -> Nat: ...
upn = upn_d()
def upa1(i0: Nat) -> Nat: ...
def upa2(i0: Nat) -> Nat: ...
def upi(i0: Nat, i1: Nat) -> Nat: ...
def utn(i0: Nat, i1: Nat, i2: Nat, i3: Nat) -> Nat: ...
def uex(i0: Nat) -> Real: ...
def uce(i0: Nat) -> Real: ...
def ucf(i0: Nat, i1: Nat, i2: Nat) -> Real: ...
def uvA(i0: Nat) -> Real: ...
def uvC(i0: Nat) -> Real: ...
def uwA(i0: Nat) -> Real: ...
def uwC(i0: Nat) -> Real: ...
def ueps_d() -> Real: ...
ueps = ueps_d()
def umx(i0: Nat) -> Real: ...
def umb_d() -> Real: ...
umb = umb_d()
def umz_d() -> Real: ...
umz = umz_d()
def utd(i0: Nat, i1: Nat, i2: Nat, i3: Nat) -> Real: ...

def uA(x: Nat) -> Real:
    return uex(ucl(x))

def uS(m: Nat, p: Nat, q: Nat) -> Real:
    return ovl(m, 0, uA(m * 128 + p), uce(m * 128 + p), 0, uA(m * 128 + q), uce(m * 128 + q))

@table(4, unq(0), unp(0))
def uSC(m: Nat, i: Nat, p: Nat) -> Real:
    return sum(uS(m, p, q) * ucf(m, i, q) for q in range(unp(m)))

@table(4, unq(0), unq(0))
def uW(m: Nat, i: Nat, j: Nat) -> Real:
    return sum(ucf(m, j, p) * uSC(m, i, p) for p in range(unp(m))) - sum(uW(m, k, j) * uW(m, k, i) / uW(m, k, k) for k in range(i))

@table(4, unq(0), unp(0))
def uU(m: Nat, i: Nat, p: Nat) -> Real:
    return (ucf(m, i, p) - sum(uW(m, k, i) / sqrt(uW(m, k, k)) * uU(m, k, p) for k in range(i))) / sqrt(uW(m, i, i))

@table(unk, upn, upn, unv)
def ut2(k: Nat, u: Nat, v: Nat, g: Nat) -> Real:
    return uvC(g) * etra(ukn(k), ukc(k), ukd(k), uex(upa1(u)) + uex(upa2(u)), uex(upa1(v)) + uex(upa2(v)), uvA(g)) if uok(k, u, v) == 1 else 0

@table(upn, upn, unv)
def ut1(u: Nat, v: Nat, g: Nat) -> Real:
    return eexp(uex(upa1(u)) + uex(upa2(u)), uex(upa1(v)) + uex(upa2(v)), uvA(g))

def usum(n: Nat, i: Nat, j: Nat, a: Nat, b: Nat, c: Nat, d: Nat, x: Real) -> Real:
    k = uki(n, i, j)
    u = upi(a, b)
    v = upi(c, d)
    return sum(ut2(k, u, v, g) * exp(ut1(u, v, g) * x) for g in range(unv)) if (uok(k, u, v) == 1) and ukn(k) == n and ukc(k) == i and ukd(k) == j and upa1(u) == a and upa2(u) == b and upa1(v) == c and upa2(v) == d else sum(uvC(g) * etra(n, i, j, uex(a) + uex(b), uex(c) + uex(d), uvA(g)) * exp(eexp(uex(a) + uex(b), uex(c) + uex(d), uvA(g)) * x) for g in range(unv))

def ujj(M: Nat, p: Nat, q: Nat) -> Nat:
    return (p // 128 + q // 128 - M) // 2

def upc(p: Nat, q: Nat) -> Real:
    return (uA(p) * uce(p) + uA(q) * uce(q)) / (uA(p) + uA(q))

def uEa0(M: Nat, p: Nat, q: Nat, r: Nat, s: Nat) -> Real:
    return gpk(uA(p), uce(p), uA(q), uce(q)) * gpk(uA(r), uce(r), uA(s), uce(s)) * usum(M + ujj(M, p, q) + ujj(M, r, s), ujj(M, r, s), M + ujj(M, r, s), max(ucl(p), ucl(q)), min(ucl(p), ucl(q)), max(ucl(r), ucl(s)), min(ucl(r), ucl(s)), (upc(p, q) - upc(r, s)) ** 2)

def uEa1_raw(M: Nat, t: Nat, u: Nat) -> Real:
    return uEa0(M, ulp(0, M, t), ulq(0, M, t), ulp(0, M, u), ulq(0, M, u)) if u <= t else 0

def uEa1_n(M: Nat) -> Nat:
    return uln(0, M)

def uEa1_s(M: Nat) -> Nat:
    return (uln(0, M)) * (uln(0, M))

@table((7))
def uEa1_p0(bb: Nat) -> Nat:
    return bb // (1) % (7)

@table((7) + 1)
def uEa1_o(bb: Nat) -> Nat:
    return sum(uEa1_s(uEa1_p0(ee)) for ee in range(bb))

@table(uEa1_o((7)) // 256 + 2)
def uEa1_c(ee: Nat) -> Nat:
    return sum(1 if uEa1_o(bb + 1) <= 256 * ee else 0 for bb in range((7)))

def uEa1_b(ee: Nat) -> Nat:
    lo = uEa1_c(ee // 256)
    hi = uEa1_c(ee // 256 + 1)
    return lo if lo == hi else lo + sum(1 if uEa1_o(lo + bb + 1) <= ee else 0 for bb in range(hi - lo))

@table(uEa1_o((7)))
def uEa1_t(ee: Nat) -> Real:
    bb = uEa1_b(ee)
    return uEa1_raw(uEa1_p0(bb), (ee - uEa1_o(bb)) // uEa1_n(uEa1_p0(bb)), (ee - uEa1_o(bb)) % uEa1_n(uEa1_p0(bb)))

def uEa1(M: Nat, t: Nat, u: Nat) -> Real:
    bb = (0) * (7) + M
    nn = uEa1_n(M)
    ee = uEa1_o(bb) + (t * nn + u)
    return uEa1_t(ee) if u < nn and uEa1_b(ee) == bb and uEa1_p0(bb) == M else uEa1_raw(M, t, u)

def uEz(M: Nat, p: Nat, q: Nat, r: Nat, s: Nat) -> Real:
    t = ult(0, M, p, q)
    u = ult(0, M, r, s)
    return uEa1(M, t, u) if u <= t and ulp(0, M, t) == p and ulq(0, M, t) == q and ulp(0, M, u) == r and ulq(0, M, u) == s else uEa0(M, p, q, r, s)

def uEa(M: Nat, p: Nat, q: Nat, r: Nat, s: Nat) -> Real:
    return uEz(M, p, q, r, s) if ult(0, M, r, s) <= ult(0, M, p, q) else uEz(M, r, s, p, q)

def uEb0(M: Nat, p: Nat, q: Nat, r: Nat, s: Nat) -> Real:
    return sum(uU(r // 128, r % 128, i) * uEa(M, p, q, max(r // 128 * 128 + i, s), min(r // 128 * 128 + i, s)) for i in range(unp(r // 128)))

def uEb1_raw(M: Nat, t: Nat, u: Nat) -> Real:
    return uEb0(M, ulp(0, M, t), ulq(0, M, t), ulp(1, M, u), ulq(1, M, u))

def uEb1_n(M: Nat) -> Nat:
    return uln(1, M)

def uEb1_s(M: Nat) -> Nat:
    return (uln(0, M)) * (uln(1, M))

@table((7))
def uEb1_p0(bb: Nat) -> Nat:
    return bb // (1) % (7)

@table((7) + 1)
def uEb1_o(bb: Nat) -> Nat:
    return sum(uEb1_s(uEb1_p0(ee)) for ee in range(bb))

@table(uEb1_o((7)) // 256 + 2)
def uEb1_c(ee: Nat) -> Nat:
    return sum(1 if uEb1_o(bb + 1) <= 256 * ee else 0 for bb in range((7)))

def uEb1_b(ee: Nat) -> Nat:
    lo = uEb1_c(ee // 256)
    hi = uEb1_c(ee // 256 + 1)
    return lo if lo == hi else lo + sum(1 if uEb1_o(lo + bb + 1) <= ee else 0 for bb in range(hi - lo))

@table(uEb1_o((7)))
def uEb1_t(ee: Nat) -> Real:
    bb = uEb1_b(ee)
    return uEb1_raw(uEb1_p0(bb), (ee - uEb1_o(bb)) // uEb1_n(uEb1_p0(bb)), (ee - uEb1_o(bb)) % uEb1_n(uEb1_p0(bb)))

def uEb1(M: Nat, t: Nat, u: Nat) -> Real:
    bb = (0) * (7) + M
    nn = uEb1_n(M)
    ee = uEb1_o(bb) + (t * nn + u)
    return uEb1_t(ee) if u < nn and uEb1_b(ee) == bb and uEb1_p0(bb) == M else uEb1_raw(M, t, u)

def uEb(M: Nat, p: Nat, q: Nat, r: Nat, s: Nat) -> Real:
    t = ult(0, M, p, q)
    u = ult(1, M, r, s)
    return uEb1(M, t, u) if ulp(0, M, t) == p and ulq(0, M, t) == q and ulp(1, M, u) == r and ulq(1, M, u) == s else uEb0(M, p, q, r, s)

def uEc0(M: Nat, p: Nat, q: Nat, r: Nat, s: Nat) -> Real:
    return sum(uU(q // 128, q % 128, i) * uEb(M, r, s, p, q // 128 * 128 + i) for i in range(unp(q // 128)))

def uEc1_raw(M: Nat, t: Nat, u: Nat) -> Real:
    return uEc0(M, ulp(2, M, t), ulq(2, M, t), ulp(0, M, u), ulq(0, M, u))

def uEc1_n(M: Nat) -> Nat:
    return uln(0, M)

def uEc1_s(M: Nat) -> Nat:
    return (uln(2, M)) * (uln(0, M))

@table((7))
def uEc1_p0(bb: Nat) -> Nat:
    return bb // (1) % (7)

@table((7) + 1)
def uEc1_o(bb: Nat) -> Nat:
    return sum(uEc1_s(uEc1_p0(ee)) for ee in range(bb))

@table(uEc1_o((7)) // 256 + 2)
def uEc1_c(ee: Nat) -> Nat:
    return sum(1 if uEc1_o(bb + 1) <= 256 * ee else 0 for bb in range((7)))

def uEc1_b(ee: Nat) -> Nat:
    lo = uEc1_c(ee // 256)
    hi = uEc1_c(ee // 256 + 1)
    return lo if lo == hi else lo + sum(1 if uEc1_o(lo + bb + 1) <= ee else 0 for bb in range(hi - lo))

@table(uEc1_o((7)))
def uEc1_t(ee: Nat) -> Real:
    bb = uEc1_b(ee)
    return uEc1_raw(uEc1_p0(bb), (ee - uEc1_o(bb)) // uEc1_n(uEc1_p0(bb)), (ee - uEc1_o(bb)) % uEc1_n(uEc1_p0(bb)))

def uEc1(M: Nat, t: Nat, u: Nat) -> Real:
    bb = (0) * (7) + M
    nn = uEc1_n(M)
    ee = uEc1_o(bb) + (t * nn + u)
    return uEc1_t(ee) if u < nn and uEc1_b(ee) == bb and uEc1_p0(bb) == M else uEc1_raw(M, t, u)

def uEc(M: Nat, p: Nat, q: Nat, r: Nat, s: Nat) -> Real:
    t = ult(2, M, p, q)
    u = ult(0, M, r, s)
    return uEc1(M, t, u) if ulp(2, M, t) == p and ulq(2, M, t) == q and ulp(0, M, u) == r and ulq(0, M, u) == s else uEc0(M, p, q, r, s)

def uEd0(M: Nat, p: Nat, q: Nat, r: Nat, s: Nat) -> Real:
    return sum(uU(r // 128, r % 128, i) * uEc(M, p, q, max(r // 128 * 128 + i, s), min(r // 128 * 128 + i, s)) for i in range(unp(r // 128)))

def uEd1_raw(M: Nat, t: Nat, u: Nat) -> Real:
    return uEd0(M, ulp(2, M, t), ulq(2, M, t), ulp(1, M, u), ulq(1, M, u))

def uEd1_n(M: Nat) -> Nat:
    return uln(1, M)

def uEd1_s(M: Nat) -> Nat:
    return (uln(2, M)) * (uln(1, M))

@table((7))
def uEd1_p0(bb: Nat) -> Nat:
    return bb // (1) % (7)

@table((7) + 1)
def uEd1_o(bb: Nat) -> Nat:
    return sum(uEd1_s(uEd1_p0(ee)) for ee in range(bb))

@table(uEd1_o((7)) // 256 + 2)
def uEd1_c(ee: Nat) -> Nat:
    return sum(1 if uEd1_o(bb + 1) <= 256 * ee else 0 for bb in range((7)))

def uEd1_b(ee: Nat) -> Nat:
    lo = uEd1_c(ee // 256)
    hi = uEd1_c(ee // 256 + 1)
    return lo if lo == hi else lo + sum(1 if uEd1_o(lo + bb + 1) <= ee else 0 for bb in range(hi - lo))

@table(uEd1_o((7)))
def uEd1_t(ee: Nat) -> Real:
    bb = uEd1_b(ee)
    return uEd1_raw(uEd1_p0(bb), (ee - uEd1_o(bb)) // uEd1_n(uEd1_p0(bb)), (ee - uEd1_o(bb)) % uEd1_n(uEd1_p0(bb)))

def uEd1(M: Nat, t: Nat, u: Nat) -> Real:
    bb = (0) * (7) + M
    nn = uEd1_n(M)
    ee = uEd1_o(bb) + (t * nn + u)
    return uEd1_t(ee) if u < nn and uEd1_b(ee) == bb and uEd1_p0(bb) == M else uEd1_raw(M, t, u)

def uEd(M: Nat, p: Nat, q: Nat, r: Nat, s: Nat) -> Real:
    t = ult(2, M, p, q)
    u = ult(1, M, r, s)
    return uEd1(M, t, u) if ulp(2, M, t) == p and ulq(2, M, t) == q and ulp(1, M, u) == r and ulq(1, M, u) == s else uEd0(M, p, q, r, s)

def uEe0(M: Nat, p: Nat, q: Nat, r: Nat, s: Nat) -> Real:
    return sum(uU(s // 128, s % 128, i) * uEd(M, p, q, r, s // 128 * 128 + i) for i in range(unp(s // 128)))

def uEe1_raw(M: Nat, t: Nat, u: Nat) -> Real:
    return uEe0(M, ulp(2, M, t), ulq(2, M, t), ulp(2, M, u), ulq(2, M, u))

def uEe1_n(M: Nat) -> Nat:
    return uln(2, M)

def uEe1_s(M: Nat) -> Nat:
    return (uln(2, M)) * (uln(2, M))

@table((7))
def uEe1_p0(bb: Nat) -> Nat:
    return bb // (1) % (7)

@table((7) + 1)
def uEe1_o(bb: Nat) -> Nat:
    return sum(uEe1_s(uEe1_p0(ee)) for ee in range(bb))

@table(uEe1_o((7)) // 256 + 2)
def uEe1_c(ee: Nat) -> Nat:
    return sum(1 if uEe1_o(bb + 1) <= 256 * ee else 0 for bb in range((7)))

def uEe1_b(ee: Nat) -> Nat:
    lo = uEe1_c(ee // 256)
    hi = uEe1_c(ee // 256 + 1)
    return lo if lo == hi else lo + sum(1 if uEe1_o(lo + bb + 1) <= ee else 0 for bb in range(hi - lo))

@table(uEe1_o((7)))
def uEe1_t(ee: Nat) -> Real:
    bb = uEe1_b(ee)
    return uEe1_raw(uEe1_p0(bb), (ee - uEe1_o(bb)) // uEe1_n(uEe1_p0(bb)), (ee - uEe1_o(bb)) % uEe1_n(uEe1_p0(bb)))

def uEe1(M: Nat, t: Nat, u: Nat) -> Real:
    bb = (0) * (7) + M
    nn = uEe1_n(M)
    ee = uEe1_o(bb) + (t * nn + u)
    return uEe1_t(ee) if u < nn and uEe1_b(ee) == bb and uEe1_p0(bb) == M else uEe1_raw(M, t, u)

def uEe(M: Nat, p: Nat, q: Nat, r: Nat, s: Nat) -> Real:
    t = ult(2, M, p, q)
    u = ult(2, M, r, s)
    return uEe1(M, t, u) if ulp(2, M, t) == p and ulq(2, M, t) == q and ulp(2, M, u) == r and ulq(2, M, u) == s else uEe0(M, p, q, r, s)

def uMk(p: Nat, q: Nat, k: Nat) -> Nat:
    return uke(p) // 128 + uke(q) // 128 if k == 0 else uke(p) // 128 - uke(q) // 128

@table(uno, uno, 2)
def uck(p: Nat, q: Nat, k: Nat) -> Real:
    return sq2(uke(p) // 128) * sq2(uke(q) // 128) / sq2(uMk(p, q, k)) / 2 * (-1 if upa(q) == 1 and upa(p) != k else 1)

def ug0(p: Nat, q: Nat, r: Nat, s: Nat) -> Real:
    return sum(uck(p, q, k) * uck(r, s, l) * uEe(uMk(p, q, k), uke(p), uke(q), uke(r), uke(s)) if (upa(p) + upa(q)) % 2 == (upa(r) + upa(s)) % 2 and uMk(p, q, k) == uMk(r, s, l) and (upa(p) + upa(q)) % 2 <= uMk(p, q, k) else 0 for k in range(2) for l in range(2))

def uhi(p: Nat, q: Nat) -> Nat:
    return p if uke(q) <= uke(p) else q

def ulo(p: Nat, q: Nat) -> Nat:
    return q if uke(q) <= uke(p) else p

def ugg(p: Nat, q: Nat, r: Nat, s: Nat) -> Real:
    return ug0(uhi(p // 2, q // 2), ulo(p // 2, q // 2), uhi(r // 2, s // 2), ulo(r // 2, s // 2)) if p % 2 == q % 2 and r % 2 == s % 2 else 0

usc = 1 + 144 * ueps

def u1A(a: Nat, g: Nat) -> Real:
    return uwA(g) * umb / (uwA(g) + umb) if a == 3 else uwA(g)

def u1Z(a: Nat) -> Real:
    return -2.963 if a == 0 else -0.228 if a == 1 else 2.323 if a == 2 else umz

def u1Q(a: Nat) -> Real:
    return real(6) if a == 1 else 5

def uvol(p: Real) -> Real:
    return cpi / p * sqrt(cpi / p)

def u1C(a: Nat, g: Nat) -> Real:
    return -(uvol(uwA(g) + umb) / uvol(umb) if a == 3 else u1Q(a)) * uwC(g) / usc

def uhp_raw(e: Nat, m: Nat, n: Nat, i: Nat, j: Nat) -> Real:
    return 1 / 2 * wgrad(e, m, uA(m * 128 + i), uce(m * 128 + i), n, uA(n * 128 + j), uce(n * 128 + j), 0, 0, 0) + sum(u1C(a, g) * wov(e, m, uA(m * 128 + i), uce(m * 128 + i), n, uA(n * 128 + j), uce(n * 128 + j), u1A(a, g), 0, u1Z(a)) for a in range(4) for g in range(unw))

def uhp_n(e: Nat, m: Nat, n: Nat) -> Nat:
    return unp(n)

def uhp_s(e: Nat, m: Nat, n: Nat) -> Nat:
    return (unp(m)) * (unp(n))

@table((2) * (4) * (4))
def uhp_p0(bb: Nat) -> Nat:
    return bb // (1 * (4) * (4)) % (2)

@table((2) * (4) * (4))
def uhp_p1(bb: Nat) -> Nat:
    return bb // (1 * (4)) % (4)

@table((2) * (4) * (4))
def uhp_p2(bb: Nat) -> Nat:
    return bb // (1) % (4)

@table((2) * (4) * (4) + 1)
def uhp_o(bb: Nat) -> Nat:
    return sum(uhp_s(uhp_p0(ee), uhp_p1(ee), uhp_p2(ee)) for ee in range(bb))

@table(uhp_o((2) * (4) * (4)) // 256 + 2)
def uhp_c(ee: Nat) -> Nat:
    return sum(1 if uhp_o(bb + 1) <= 256 * ee else 0 for bb in range((2) * (4) * (4)))

def uhp_b(ee: Nat) -> Nat:
    lo = uhp_c(ee // 256)
    hi = uhp_c(ee // 256 + 1)
    return lo if lo == hi else lo + sum(1 if uhp_o(lo + bb + 1) <= ee else 0 for bb in range(hi - lo))

@table(uhp_o((2) * (4) * (4)))
def uhp_t(ee: Nat) -> Real:
    bb = uhp_b(ee)
    return uhp_raw(uhp_p0(bb), uhp_p1(bb), uhp_p2(bb), (ee - uhp_o(bb)) // uhp_n(uhp_p0(bb), uhp_p1(bb), uhp_p2(bb)), (ee - uhp_o(bb)) % uhp_n(uhp_p0(bb), uhp_p1(bb), uhp_p2(bb)))

def uhp(e: Nat, m: Nat, n: Nat, i: Nat, j: Nat) -> Real:
    bb = (((0) * (2) + e) * (4) + m) * (4) + n
    nn = uhp_n(e, m, n)
    ee = uhp_o(bb) + (i * nn + j)
    return uhp_t(ee) if j < nn and uhp_b(ee) == bb and uhp_p0(bb) == e and uhp_p1(bb) == m and uhp_p2(bb) == n else uhp_raw(e, m, n, i, j)

@table(uno, uno)
def uh0(p: Nat, q: Nat) -> Real:
    return sum(uU(uke(p) // 128, uke(p) % 128, i) * (uhp(upa(p), uke(p) // 128, uke(q) // 128, i, j) if upa(p) == upa(q) else 0) * uU(uke(q) // 128, uke(q) % 128, j) for i in range(unp(uke(p) // 128)) for j in range(unp(uke(q) // 128)))

def uhh(p: Nat, q: Nat) -> Real:
    return uh0(p // 2, q // 2) if p % 2 == q % 2 else 0

uM = 2 * uno

# The amplitudes, for a > b >= 18 > i > j.
def utz(a: Nat, b: Nat, i: Nat, j: Nat) -> Nat:
    return utn(i // 2, j // 2, a // 2, b // 2) if a % 2 + b % 2 == i % 2 + j % 2 else 0

def utt(a: Nat, b: Nat, i: Nat, j: Nat) -> Real:
    return 0 if utz(a, b, i, j) == 0 else (utd(j // 2, i // 2, a // 2, b // 2) if a % 2 == j % 2 else 0) - (utd(i // 2, j // 2, a // 2, b // 2) if a % 2 == i % 2 else 0)

def ugA(p: Nat, r: Nat, q: Nat, s: Nat) -> Real:
    return ugg(p, q, r, s) - ugg(p, s, r, q)

@table(uM, uM)
def uff(p: Nat, q: Nat) -> Real:
    return uhh(p, q) + sum(ugA(p, i, q, i) for i in range(18))

def utA(a: Nat, b: Nat, i: Nat, j: Nat) -> Real:
    return utt(18 + a, 18 + b, i, j) if b < a else -utt(18 + b, 18 + a, i, j) if a < b else 0

def utB(a: Nat, b: Nat, i: Nat, j: Nat) -> Real:
    return utA(a, b, i, j) if j < i else -utA(a, b, j, i) if i < j else 0

uV = uM - 18

@table(18, 18, uV, uV)
def uT(i: Nat, j: Nat, a: Nat, b: Nat) -> Real:
    return utB(a, b, i, j)

def uZ(i: Nat, j: Nat, a: Nat, b: Nat) -> Nat:
    return utz(18 + max(a, b), 18 + min(a, b), max(i, j), min(i, j))

@table(uV, 18, uV, 18)
def ugB(a: Nat, i: Nat, c: Nat, k: Nat) -> Real:
    return ugA(18 + a, k, 18 + c, i)

unorm = show(1 + sum(uT(i, j, a, b) * uT(i, j, a, b) for i in range(18) for j in range(18) for a in range(uV) for b in range(uV)) / 4)
uhf = show(sum((uhh(i, i) + uff(i, i)) / 2 for i in range(18)))
ue1 = show(sum(uff(18 + a, 18 + c) * (sum(uT(i, j, a, b) * uT(i, j, c, b) for i in range(18) for j in range(18) for b in range(uV)) / 2) if a % 2 == c % 2 else 0 for a in range(uV) for c in range(uV)))
ue2 = show(sum(uff(k, i) * (sum(uT(i, j, a, b) * uT(k, j, a, b) for j in range(18) for a in range(uV) for b in range(uV)) / 2) for k in range(18) for i in range(18)))
ue3 = show(sum(ugA(18 + a, 18 + b, i, j) * uT(i, j, a, b) for a in range(uV) for b in range(uV) for i in range(18) for j in range(18)))
ue4 = show(sum(0 if uZ(i, j, a, b) == 0 else uT(i, j, a, b) * sum(0 if uZ(i, j, c, d) == 0 else ugA(18 + a, 18 + b, 18 + c, 18 + d) * uT(i, j, c, d) for c in range(uV) for d in range(c)) for a in range(uV) for b in range(a) for i in range(18) for j in range(i)))
ue5 = show(sum(ugA(i, j, k, l) * sum(uT(i, j, a, b) * uT(k, l, a, b) for a in range(uV) for b in range(a)) for i in range(18) for j in range(i) for k in range(18) for l in range(k)))
ue6 = show(sum(0 if uZ(i, j, a, b) == 0 else uT(i, j, a, b) * sum(0 if uZ(k, j, c, b) == 0 else ugB(a, i, c, k) * uT(k, j, c, b) for c in range(uV) for k in range(18)) for a in range(uV) for i in range(18) for j in range(18) for b in range(uV)))
uci = show(uhf + (ue1 - ue2 - ue3 / 2 + ue4 + ue5 - ue6) / unorm)
ucon = 0.000459 + 30 / 2.735 + 25 / 5.286 + 30 / 2.551 + (wgrad(0, 0, umb / 2, umz, 0, umb / 2, umz, 0, 0, 0) / (2 * 206.768283) + sum(u1Q(a) * (2 * cpi / umb * boys(0, umb * (umz - u1Z(a)) ** 2)) for a in range(3))) / uvol(umb)
eupp = show(ucon + usc * uci)

def upv(r: Real, R: Real, k: Nat) -> Real:
    return qm_below_poles(ueps, -1, 3, r, R, k) + sum(qm_below_gaussian(usc * uvC(j), uvA(j), 3, r, R, k) for j in range(unv))

def upw(r: Real, R: Real, k: Nat) -> Real:
    return qm_below_poles(0, 1, 3, r, R, k) + sum(qm_below_gaussian(-1 * uwC(j), uwA(j), 3, r, R, k) for j in range(unw))

assert 0 < ueps and 0 < umb and 9 <= uno and all(0 <= uvA(g) for g in range(unv)) and all(0 < uwA(g) for g in range(unw)) and all(0 < uA(x) for x in range(512))
assert all(unp(m) <= 128 and all(0 < uW(m, i, i) for i in range(unq(m))) for m in range(4))
assert all(uke(p) < 512 and upa(p) < 2 and upa(p) <= uke(p) // 128 and uke(p) % 128 < unq(uke(p) // 128) and all(p == q or uke(p) != uke(q) or upa(p) != upa(q) for q in range(uno)) for p in range(uno))
assert 0 < unm and umx(0) == 0 and umx(unm) == 0 and all(0 <= upv(umx(i), umx(i + 1), 0) + sum(min(0, upv(umx(i), umx(i + 1), k + 1)) for k in range(3)) + 0.000001 for i in range(unm)) and all(0 <= upw(umx(i), umx(i + 1), 0) + sum(min(0, upw(umx(i), umx(i + 1), k + 1)) for k in range(3)) + 0.000001 for i in range(unm))

assert -93.008 <= elow and eupp < -87.936
```

## Proof

Comments that start with `-->` or `/->` are Lean's own output: what is new in the first goal and its hypotheses before the next tactic, apart from very long entries. In them, … is a subterm that hasn't changed since that goal or hypothesis was last shown.

```lean
-- Left out here: 1278 repetitive declarations (Config, unit, unitOf, …, hermiteGauss_repulsion).
section
noncomputable section
namespace Mu
open MeasureTheory Finset Numerics QM ComplexConjugate
open scoped Real

structure HI {X 𝕜 : Type*} [MeasureSpace X] [RCLike 𝕜] (f : X → 𝕜) (v : 𝕜) : Prop where
  int : Integrable f
  eq : ∫ x, f x = v

section
variable {X 𝕜 ι : Type*} [MeasureSpace X] [RCLike 𝕜] {f g : X → 𝕜} {v w : 𝕜}
theorem HI.congr (h : HI f v) (e : ∀ x, g x = f x) (e' : w = v) : HI g w := by rwa [funext e, e']
theorem HI.add (h : HI f v) (k : HI g w) : HI (fun x => f x + g x) (v + w) :=
  ⟨h.1.add k.1, by rw [integral_add h.1 k.1, h.2, k.2]⟩
theorem HI.mul (h : HI f v) (c : 𝕜) : HI (fun x => c * f x) (c * v) :=
  ⟨h.1.const_mul c, by rw [integral_const_mul, h.2]⟩
theorem HI.sum (s : Finset ι) {f : ι → X → 𝕜} {v : ι → 𝕜} (h : ∀ i ∈ s, HI (f i) (v i)) :
    HI (fun x => ∑ i ∈ s, f i x) (∑ i ∈ s, v i) :=
  ⟨integrable_finsetSum _ fun i hi => (h i hi).1, by
    --> ⊢ ∫ (x : X), ∑ i ∈ s, f i x = ∑ i ∈ s, v i
    rw [integral_finsetSum _ fun i hi => (h i hi).1]; /-> ⊢ ∑ i ∈ s, ∫ (a : X), f i a = ∑ i ∈ s, v i -/ exact sum_congr rfl fun i hi => (h i hi).2⟩
theorem HI.re {f : X → ℂ} {v : ℂ} (h : HI f v) : HI (fun x => (f x).re) v.re :=
  ⟨h.1.re, by rw [← h.2]; exact integral_re h.1⟩
theorem HI.shift [AddGroup X] [MeasurableAdd X] [(volume : Measure X).IsAddRightInvariant] (h : HI f v) (c : X) :
    HI (fun x => f (x - c)) v := ⟨h.1.comp_sub_right c, by rw [integral_sub_right_eq_self, h.2]⟩
end

variable {p a b : ℝ}

theorem int_pow_gauss (hp : 0 < p) (n : ℕ) : Integrable fun x : ℝ => x ^ n * Real.exp (-p * x ^ 2) := by
  simpa using integrable_rpow_mul_exp_neg_mul_sq hp (s := n) (by linarith [n.cast_nonneg (α := ℝ)])

theorem hi_gmom (hp : 0 < p) : ∀ n : ℕ, HI (fun x : ℝ => x ^ n * Real.exp (-p * x ^ 2)) (√(π / p) * gmom n (1 / (2 * p))) := by
  have key (n : ℕ) : ∫ x : ℝ, x ^ (n + 1) * Real.exp (-p * x ^ 2) = n * (1 / (2 * p)) * ∫ x : ℝ, x ^ (n - 1) * Real.exp (-p * x ^ 2) := by
    have h := (HI.mul ⟨int_pow_gauss hp (n - 1), rfl⟩ (n : ℝ)).add (HI.mul ⟨int_pow_gauss hp (n + 1), rfl⟩ (-2 * p))
    --> h : HI (fun x => ↑n * (x ^ (n - 1) * rexp (-p * x ^ 2)) + -2 * p * (x ^ (n + 1) * rexp (-p * x ^ 2))) ((↑n * ∫ (x : ℝ), x ^ (n - 1) * rexp (-p * x ^ 2)) + -2 * p * ∫ (x : ℝ), x ^ (n + 1) * rexp (-p * x ^ 2))
    have := integral_eq_zero_of_hasDerivAt_of_integrable (fun x => by
      --> x : ℝ
      --> ⊢ HasDerivAt (fun x => x ^ n * rexp (-p * x ^ 2)) (↑n * (x ^ (n - 1) * rexp (-p * x ^ 2)) + -2 * p * (x ^ (n + 1) * rexp (-p * x ^ 2))) x
      refine ((hasDerivAt_pow n x).mul ((hasDerivAt_pow 2 x).const_mul (-p)).exp).congr_deriv ?_
      --> ⊢ ↑n * x ^ (n - 1) * rexp (-p * x ^ 2) + x ^ n * (rexp (-p * x ^ 2) * (-p * (↑2 * x ^ (2 - 1)))) = … + …
      simp; ring) h.1 (int_pow_gauss hp n)
    --> this : ∫ (x : ℝ), ↑n * (x ^ (n - 1) * rexp (-p * x ^ 2)) + -2 * p * (x ^ (n + 1) * rexp (-p * x ^ 2)) = 0
    rw [h.2] at this
    --> this : (↑n * ∫ (x : ℝ), x ^ (n - 1) * rexp (-p * x ^ 2)) + -2 * p * ∫ (x : ℝ), x ^ (n + 1) * rexp (-p * x ^ 2) = 0
    generalize ∫ x : ℝ, x ^ (n + 1) * Real.exp (-p * x ^ 2) = A at *
    --> A : ℝ;  h : HI … (… + -2 * p * A)
    --> this : (↑n * ∫ (x : ℝ), x ^ (n - 1) * rexp (-p * x ^ 2)) + -2 * p * A = 0
    --> ⊢ A = ↑n * (1 / (2 * p)) * ∫ (x : ℝ), x ^ (n - 1) * rexp (-p * x ^ 2)
    generalize ∫ x : ℝ, x ^ (n - 1) * Real.exp (-p * x ^ 2) = B at *
    --> B : ℝ;  h : HI … (↑n * B + -2 * p * A);  this : ↑n * B + -2 * p * A = 0  ⊢ A = ↑n * (1 / (2 * p)) * B
    field_simp; /-> ⊢ A * 2 * p = ↑n * B -/ linarith
  intro n
  --> n : ℕ
  refine ⟨int_pow_gauss hp n, ?_⟩
  --> ⊢ ∫ (x : ℝ), x ^ n * rexp (-p * x ^ 2) = √(π / p) * gmom n (1 / (2 * p))
  induction n using Nat.twoStepInduction with
  --> ⊢ ∫ (x : ℝ), x ^ 0 * rexp (-p * x ^ 2) = √(π / p) * gmom 0 (1 / (2 * p))
  | zero => rw [gmom]; /-> ⊢ … = √(π / p) * if 0 = 0 then 1 else if 0 = 1 then 0 else ↑(0 - 1) * (1 / (2 * p)) * gmom (0 - 2) (1 / (2 * p)) -/ simpa using integral_gaussian p
  --> ⊢ ∫ (x : ℝ), x ^ 1 * rexp (-p * x ^ 2) = √(π / p) * gmom 1 (1 / (2 * p))
  | one => rw [gmom, key 0]; /-> ⊢ ↑0 * (1 / (2 * p)) * ∫ (x : ℝ), x ^ (0 - 1) * rexp (-p * x ^ 2) = √(π / p) * if 1 = 0 then 1 else if 1 = 1 then 0 else ↑(1 - 1) * (1 / (2 * p)) * gmom (1 - 2) (1 / (2 * p)) -/ simp
  --> h : ∫ (x : ℝ), x ^ n * rexp (-p * x ^ 2) = √(π / p) * gmom n (1 / (2 * p))
  --> a✝ : ∫ (x : ℝ), x ^ (n + 1) * rexp (-p * x ^ 2) = √(π / p) * gmom (n + 1) (1 / (2 * p))
  --> ⊢ ∫ (x : ℝ), x ^ (n + 2) * rexp (-p * x ^ 2) = √(π / p) * gmom (n + 2) (1 / (2 * p))
  | more n h _ => rw [gmom, key (n + 1), Nat.add_sub_cancel, h]; simp; /-> ⊢ (↑n + 1) * (p⁻¹ * 2⁻¹) * (√(π / p) * gmom n (p⁻¹ * 2⁻¹)) = √(π / p) * ((↑n + 1) * (p⁻¹ * 2⁻¹) * gmom n (p⁻¹ * 2⁻¹)) -/ ring

theorem binom2 {R : Type*} [CommRing R] (x y u v g : R) (k l : ℕ) : (x + u) ^ k * (y + v) ^ l * g =
    ∑ i ∈ range (k + 1), ∑ j ∈ range (l + 1), k.choose i * u ^ (k - i) * (l.choose j * v ^ (l - j)) * (x ^ i * y ^ j * g) := by
  rw [add_pow, add_pow, sum_mul_sum]; simp only [sum_mul]
  --> ⊢ ∑ x_1 ∈ range (k + 1), ∑ i ∈ range (l + 1), x ^ x_1 * u ^ (k - x_1) * ↑(k.choose x_1) * (y ^ i * v ^ (l - i) * ↑(l.choose i)) * g = …
  exact sum_congr rfl fun i _ => sum_congr rfl fun j _ => by ring

macro "sring" : tactic => `(tactic| ((repeat' refine Finset.sum_congr rfl fun _ _ => ?_); ring))

theorem hi_zmom (hp : 0 < p) (k l : ℕ) (c d P : ℝ) :
    HI (fun x : ℝ => (x - c) ^ k * (x - d) ^ l * Real.exp (-p * (x - P) ^ 2)) (√(π / p) * zmom k l (P - c) (P - d) (1 / (2 * p))) := by
  refine (HI.sum (range (k + 1)) fun i _ => HI.sum (range (l + 1)) fun j _ =>
    ((hi_gmom hp (i + j)).shift P).mul (k.choose i * (P - c) ^ (k - i) * (l.choose j * (P - d) ^ (l - j)))).congr (fun x => ?_) ?_
  --> x : ℝ
  --> ⊢ … = ∑ i ∈ range (k + 1), ∑ i_1 ∈ range (l + 1), ↑(k.choose i) * (P - c) ^ (k - i) * (↑(l.choose i_1) * (P - d) ^ (l - i_1)) * ((x - P) ^ (i + i_1) * rexp (-p * (x - P) ^ 2))
  · simp only [pow_add]; rw [← binom2]; /-> ⊢ … = (x - P + (P - c)) ^ k * (x - P + (P - d)) ^ l * rexp (-p * (x - P) ^ 2) -/ simp
  --> ⊢ √(π / p) * … = ∑ i ∈ range (k + 1), ∑ i_1 ∈ range (l + 1), ↑(k.choose i) * (P - c) ^ (k - i) * (↑(l.choose i_1) * (P - d) ^ (l - i_1)) * (√(π / p) * gmom (i + i_1) (1 / (2 * p)))
  · simp only [zmom, bino, mul_sum]; /-> ⊢ ∑ x ∈ range (k + 1), ∑ i ∈ range (l + 1), √(π / p) * (↑(k.choose x) * (P - c) ^ (k - x) * (↑(l.choose i) * (P - d) ^ (l - i)) * gmom (x + i) (1 / (2 * p))) = … -/ sring

theorem hi_cmom (hp : 0 < p) (a b : ℕ) : HI (fun z : ℂ => z ^ a * conj z ^ b * (Real.exp (-p * ‖z‖ ^ 2) : ℝ))
    (if a = b then (π / p * (a.factorial * (1 / p) ^ a) : ℝ) else 0) := by
  have h (n : ℕ) := Complex.integral_rpow_mul_exp_neg_mul_rpow (p := 2) (q := n) (b := p) (by norm_num) (by linarith [n.cast_nonneg (α := ℝ)]) hp
  --> h : ∀ (n : ℕ), ∫ (x : ℂ), ‖x‖ ^ ↑n * rexp (-p * ‖x‖ ^ 2) = 2 * π / 2 * p ^ (-(↑n + 2) / 2) * Real.Gamma ((↑n + 2) / 2)
  simp only [Real.rpow_natCast, Real.rpow_two] at h
  --> h : ∀ (n : ℕ), ∫ (x : ℂ), ‖x‖ ^ n * rexp (-p * ‖x‖ ^ 2) = …
  constructor
  --> ⊢ Integrable (fun z => z ^ a * (starRingEnd ℂ) z ^ b * ↑(rexp (-p * ‖z‖ ^ 2))) volume
  · refine (Integrable.of_integral_ne_zero (by rw [h (a + b)]; positivity)).mono' (Continuous.aestronglyMeasurable (by fun_prop)) (ae_of_all _ fun z => ?_)
    --> z : ℂ
    --> ⊢ ‖z ^ a * (starRingEnd ℂ) z ^ b * ↑(rexp (-p * ‖z‖ ^ 2))‖ ≤ ‖z‖ ^ (a + b) * rexp (-p * ‖z‖ ^ 2)
    rw [norm_mul, Complex.norm_real]; /-> ⊢ ‖z ^ a * (starRingEnd ℂ) z ^ b‖ * ‖rexp (-p * ‖z‖ ^ 2)‖ ≤ ‖z‖ ^ (a + b) * rexp (-p * ‖z‖ ^ 2) -/ simp [pow_add]
  --> ⊢ ∫ (x : ℂ), x ^ a * (starRingEnd ℂ) x ^ b * ↑(rexp (-p * ‖x‖ ^ 2)) = if a = b then … else 0
  · split_ifs with e
    --> e : a = b
    --> ⊢ ∫ (x : ℂ), x ^ a * (starRingEnd ℂ) x ^ b * ↑(rexp (-p * ‖x‖ ^ 2)) = ↑(π / p * (↑a.factorial * (1 / p) ^ a))
    · subst e
      --> ⊢ ∫ (x : ℂ), x ^ a * (starRingEnd ℂ) x ^ a * ↑(rexp (-p * ‖x‖ ^ 2)) = ↑(π / p * (↑a.factorial * (1 / p) ^ a))
      have (z : ℂ) : z ^ a * conj z ^ a = (‖z‖ ^ (2 * a) : ℝ) := by rw [← mul_pow, Complex.mul_conj', pow_mul]; /-> ⊢ (↑‖z‖ ^ 2) ^ a = ↑((‖z‖ ^ 2) ^ a) -/ simp
      simp only [this, ← Complex.ofReal_mul]
      --> ⊢ ∫ (x : ℂ), ↑(‖x‖ ^ (2 * a) * rexp (-p * ‖x‖ ^ 2)) = ↑(π / p * (↑a.factorial * (1 / p) ^ a))
      rw [integral_complex_ofReal, h]; congr 1
      --> ⊢ 2 * π / 2 * p ^ (-(↑(2 * a) + 2) / 2) * Real.Gamma ((↑(2 * a) + 2) / 2) = π / p * (↑a.factorial * (1 / p) ^ a)
      rw [show (((2 * a : ℕ) : ℝ) + 2) / 2 = a + 1 by push_cast; ring, Real.Gamma_nat_eq_factorial,
        show (-(((2 * a : ℕ) : ℝ) + 2)) / 2 = -((a + 1 : ℕ) : ℝ) by push_cast; ring, Real.rpow_neg hp.le, Real.rpow_natCast]
      --> ⊢ 2 * π / 2 * (p ^ (a + 1))⁻¹ * ↑a.factorial = π / p * (↑a.factorial * (1 / p) ^ a)
      ring
    --> e : ¬a = b  ⊢ ∫ (x : ℂ), x ^ a * (starRingEnd ℂ) x ^ b * ↑(rexp (-p * ‖x‖ ^ 2)) = 0
    · let t : ℝ := π / (a - b)
      have hab : (a : ℂ) - b ≠ 0 := by rw [sub_ne_zero]; /-> ⊢ ↑a ≠ ↑b -/ exact_mod_cast e
      have hr : (Circle.exp t : ℂ) ^ a * conj (Circle.exp t : ℂ) ^ b = -1 := by
        rw [Circle.coe_exp, ← Complex.exp_conj, ← Complex.exp_nat_mul, ← Complex.exp_nat_mul, ← Complex.exp_add, ← Complex.exp_pi_mul_I]
        --> ⊢ Complex.exp (↑a * (↑t * Complex.I) + ↑b * (starRingEnd ℂ) (↑t * Complex.I)) = Complex.exp (↑π * Complex.I)
        congr 1; simp [t]; field_simp; /-> ⊢ ↑a + -↑b = ↑a - ↑b -/ ring
      have := (rotation (Circle.exp t)).measurePreserving.integral_comp (rotation (Circle.exp t)).toHomeomorph.measurableEmbedding
        (fun z : ℂ => z ^ a * conj z ^ b * (Real.exp (-p * ‖z‖ ^ 2) : ℝ))
      --> this : ∫ (x : ℂ), (rotation (Circle.exp t)) x ^ a * (starRingEnd ℂ) ((rotation (Circle.exp t)) x) ^ b * ↑(rexp (-p * ‖(rotation (Circle.exp t)) x‖ ^ 2)) ∂volume = ∫ (y : ℂ), y ^ a * (starRingEnd ℂ) y ^ b * ↑(rexp (-p * ‖y‖ ^ 2)) ∂volume
      rw [← CharZero.neg_eq_self_iff, ← integral_neg]
      --> ⊢ ∫ (a_1 : ℂ), -(a_1 ^ a * (starRingEnd ℂ) a_1 ^ b * ↑(rexp (-p * ‖a_1‖ ^ 2))) = …
      refine Eq.trans (integral_congr_ae (ae_of_all _ fun z => ?_)) this
      --> z : ℂ
      --> ⊢ (fun a_1 => …) z = (rotation (Circle.exp t)) z ^ a * (starRingEnd ℂ) ((rotation (Circle.exp t)) z) ^ b * ↑(rexp (-p * ‖(rotation (Circle.exp t)) z‖ ^ 2))
      simp only [LinearIsometryEquiv.norm_map]
      --> ⊢ -(z ^ a * (starRingEnd ℂ) z ^ b * ↑(rexp (-p * ‖z‖ ^ 2))) = … * ↑(rexp (-p * ‖z‖ ^ 2))
      simp only [rotation_apply, map_mul]
      --> ⊢ … = (↑(Circle.exp t) * z) ^ a * ((starRingEnd ℂ) ↑(Circle.exp t) * (starRingEnd ℂ) z) ^ b * ↑(rexp (-p * ‖z‖ ^ 2))
      linear_combination (-(z ^ a * conj z ^ b * (Real.exp (-p * ‖z‖ ^ 2) : ℝ))) * hr

theorem hi_cmast (hp : 0 < p) (a b : ℕ) (w : ℂ) : HI (fun z : ℂ => z ^ a * conj z ^ b * (Real.exp (-p * ‖z - w‖ ^ 2) : ℝ))
    ((π / p : ℝ) * ∑ k ∈ range (min a b + 1), (bino a k * bino b k * fact k * (1 / p) ^ k : ℝ) * (w ^ (a - k) * conj w ^ (b - k))) := by
  refine (HI.sum (range (a + 1)) fun i _ => HI.sum (range (b + 1)) fun j _ =>
    ((hi_cmom hp i j).shift w).mul (a.choose i * w ^ (a - i) * (b.choose j * conj w ^ (b - j)))).congr (fun x => ?_) ?_
  --> x : ℂ
  --> ⊢ x ^ a * (starRingEnd ℂ) x ^ b * ↑(rexp (-p * ‖x - w‖ ^ 2)) = ∑ i ∈ range (a + 1), ∑ i_1 ∈ range (b + 1), ↑(a.choose i) * w ^ (a - i) * (↑(b.choose i_1) * (starRingEnd ℂ) w ^ (b - i_1)) * ((x - w) ^ i * (starRingEnd ℂ) (x - w) ^ i_1 * ↑(rexp (-p * ‖x - w‖ ^ 2)))
  · rw [← binom2]; /-> ⊢ … = (x - w + w) ^ a * ((starRingEnd ℂ) (x - w) + (starRingEnd ℂ) w) ^ b * ↑(rexp (-p * ‖x - w‖ ^ 2)) -/ simp
  --> ⊢ ↑(π / p) * … = ∑ i ∈ range (a + 1), ∑ i_1 ∈ range (b + 1), ↑(a.choose i) * w ^ (a - i) * (↑(b.choose i_1) * (starRingEnd ℂ) w ^ (b - i_1)) * if i = i_1 then ↑(π / p * (↑i.factorial * (1 / p) ^ i)) else 0
  · simp only [mul_ite, mul_zero, sum_ite_eq, sum_ite_mem, range_inter_range, mul_sum, Nat.add_min_add_right, bino, fact]
    --> ⊢ ∑ i ∈ range (min a b + 1), ↑(π / p) * (↑(↑(a.choose i) * ↑(b.choose i) * ↑i.factorial * (1 / p) ^ i) * (w ^ (a - i) * (starRingEnd ℂ) w ^ (b - i))) = ∑ x ∈ range (min a b + 1), ↑(a.choose x) * w ^ (a - x) * (↑(b.choose x) * (starRingEnd ℂ) w ^ (b - x)) * ↑(π / p * (↑x.factorial * (1 / p) ^ x))
    push_cast; /-> ⊢ ∑ x ∈ range (min a b + 1), ↑π / ↑p * (↑(a.choose x) * ↑(b.choose x) * ↑x.factorial * (1 / ↑p) ^ x * (w ^ (a - x) * (starRingEnd ℂ) w ^ (b - x))) = ∑ x ∈ range (min a b + 1), … * (↑π / ↑p * (↑x.factorial * (1 / ↑p) ^ x)) -/ sring

theorem hi_mast (hp : 0 < p) (a b : ℕ) (w : ℝ) : HI (fun z : ℂ => z ^ a * conj z ^ b * (Real.exp (-p * ‖z - w‖ ^ 2) : ℝ))
    (π / p * mast a b (1 / p) w : ℝ) := (hi_cmast hp a b w).congr (fun _ => rfl) (by simp [mast])

theorem hi_mast4 (hp : 0 < p) (a b c d : ℕ) (X w : ℝ) :
    HI (fun z : ℂ => (z + -X) ^ a * (conj z + -X) ^ b * (z ^ c * conj z ^ d * (Real.exp (-p * ‖z - w‖ ^ 2) : ℝ)))
    (π / p * mast4 a b c d X (1 / p) w : ℝ) := by
  refine (HI.sum (range (a + 1)) fun i _ => HI.sum (range (b + 1)) fun j _ =>
    (hi_mast hp (i + c) (j + d) w).mul (a.choose i * (-X) ^ (a - i) * (b.choose j * (-X) ^ (b - j)))).congr (fun x => ?_) ?_
  --> x : ℂ
  --> ⊢ (x + -↑X) ^ a * ((starRingEnd ℂ) x + -↑X) ^ b * (x ^ c * (starRingEnd ℂ) x ^ d * ↑(rexp (-p * ‖x - ↑w‖ ^ 2))) = ∑ i ∈ range (a + 1), ∑ i_1 ∈ range (b + 1), ↑(a.choose i) * (-↑X) ^ (a - i) * (↑(b.choose i_1) * (-↑X) ^ (b - i_1)) * (x ^ (i + c) * (starRingEnd ℂ) x ^ (i_1 + d) * ↑(rexp (-p * ‖x - ↑w‖ ^ 2)))
  · rw [binom2]; /-> ⊢ ∑ i ∈ range (a + 1), ∑ j ∈ range (b + 1), ↑(a.choose i) * (-↑X) ^ (a - i) * (↑(b.choose j) * (-↑X) ^ (b - j)) * (x ^ i * (starRingEnd ℂ) x ^ j * …) = … -/ sring
  --> ⊢ … = ∑ i ∈ range (a + 1), ∑ i_1 ∈ range (b + 1), ↑(a.choose i) * (-↑X) ^ (a - i) * (↑(b.choose i_1) * (-↑X) ^ (b - i_1)) * ↑(π / p * mast (i + c) (i_1 + d) (1 / p) w)
  · simp only [mast4, bino, mul_sum]; push_cast; /-> ⊢ ∑ x ∈ range (a + 1), ∑ x_1 ∈ range (b + 1), ↑π / ↑p * (↑(a.choose x) * (-↑X) ^ (a - x) * (↑(b.choose x_1) * (-↑X) ^ (b - x_1)) * ↑(mast (x + c) (x_1 + d) (1 / p) w)) = ∑ x ∈ range (a + 1), ∑ x_1 ∈ range (b + 1), ↑(a.choose x) * (-↑X) ^ (a - x) * (↑(b.choose x_1) * (-↑X) ^ (b - x_1)) * (↑π / ↑p * ↑(mast (x + c) (x_1 + d) (1 / p) w)) -/ sring

def om (e : ℕ) : ℂ := if e = 0 then 1 else -Complex.I
def part (e : ℕ) (z : ℂ) : ℝ := (om e * z).re

theorem hi_part {u v : ℂ → ℂ} {g : ℂ → ℝ} {A B : ℝ} {e e' : ℕ} (he : e < 2) (he' : e' < 2)
    (h : HI (fun z => u z * conj (v z) * g z) A) (k : HI (fun z => u z * v z * g z) B) :
    HI (fun z => part e (u z) * part e' (v z) * g z) (if e = e' then (A + sgn e * B) / 2 else 0) := by
  refine (((h.mul (om e * conj (om e'))).add (k.mul (om e * om e'))).re.mul (1 / 2)).congr (fun z => ?_) ?_
  --> z : ℂ
  --> ⊢ part e (u z) * part e' (v z) * g z = 1 / 2 * (om e * (starRingEnd ℂ) (om e') * (u z * (starRingEnd ℂ) (v z) * ↑(g z)) + om e * om e' * (u z * v z * ↑(g z))).re
  · simp [part]; ring
  --> ⊢ … = 1 / 2 * (om e * (starRingEnd ℂ) (om e') * ↑A + om e * om e' * ↑B).re
  · interval_cases e <;> interval_cases e' <;> simp [om, sgn] <;> ring

theorem cnorm (z : ℂ) (j : ℕ) : ((‖z‖ ^ (2 * j) : ℝ) : ℂ) = z ^ j * conj z ^ j := by
  rw [← mul_pow, Complex.mul_conj', pow_mul]; /-> ⊢ ↑((‖z‖ ^ 2) ^ j) = (↑‖z‖ ^ 2) ^ j -/ simp

theorem gprod (hp : a + b ≠ 0) (c d x : ℝ) : Real.exp (-a * (x - c) ^ 2) * Real.exp (-b * (x - d) ^ 2) =
    gpk a c b d * Real.exp (-(a + b) * (x - (a * c + b * d) / (a + b)) ^ 2) := by
  simp only [gpk, ← Real.exp_add]; congr 1; field_simp; /-> ⊢ (-(a * (x - c) ^ 2) + -(b * (x - d) ^ 2)) * (a + b) = -(a * b * (c - d) ^ 2) + -(x * (a + b) - (a * c + b * d)) ^ 2 -/ ring

theorem cprod (hp : b + a ≠ 0) (X z : ℂ) : Real.exp (-b * ‖z - X‖ ^ 2) * Real.exp (-a * ‖z‖ ^ 2) =
    Real.exp (-(b * a / (b + a)) * ‖X‖ ^ 2) * Real.exp (-(b + a) * ‖z - (b / (b + a) : ℝ) * X‖ ^ 2) := by
  simp only [← Real.exp_add, Complex.sq_norm, Complex.normSq_apply, Complex.sub_re, Complex.sub_im, Complex.re_ofReal_mul, Complex.im_ofReal_mul]
  --> ⊢ rexp (-b * ((z.re - X.re) * (z.re - X.re) + (z.im - X.im) * (z.im - X.im)) + -a * (z.re * z.re + z.im * z.im)) = rexp (-(b * a / (b + a)) * (X.re * X.re + X.im * X.im) + -(b + a) * ((z.re - b / (b + a) * X.re) * (z.re - b / (b + a) * X.re) + (z.im - b / (b + a) * X.im) * (z.im - b / (b + a) * X.im)))
  congr 1; field_simp; /-> ⊢ (-(b * ((z.re - X.re) ^ 2 + (z.im - X.im) ^ 2)) + -(a * (z.re ^ 2 + z.im ^ 2))) * (b + a) = -(b * a * (X.re ^ 2 + X.im ^ 2)) + -((z.re * (b + a) - b * X.re) ^ 2 + (z.im * (b + a) - b * X.im) ^ 2) -/ ring

theorem cprod' (hp : b + a ≠ 0) (X : ℝ) (z : ℂ) : Real.exp (-b * ‖z - X‖ ^ 2) * Real.exp (-a * ‖z‖ ^ 2) =
    gpk b X a 0 * Real.exp (-(b + a) * ‖z - (b * X / (b + a) : ℝ)‖ ^ 2) := by
  rw [cprod hp, ← Complex.ofReal_mul, div_mul_eq_mul_div]; /-> ⊢ rexp (-(b * a / (b + a)) * ‖↑X‖ ^ 2) * … = gpk b X a 0 * rexp (-(b + a) * ‖z - ↑(b * X / (b + a))‖ ^ 2) -/ simp [gpk]

variable {e e' : ℕ}
theorem hi_tov (hp : 0 < b + a) (he : e < 2) (he' : e' < 2) (n m j : ℕ) (X : ℝ) :
    HI (fun z : ℂ => part e ((z - X) ^ n) * part e' (z ^ m) * ‖z - X‖ ^ (2 * j) * (Real.exp (-b * ‖z - X‖ ^ 2) * Real.exp (-a * ‖z‖ ^ 2)))
      (if e = e' then tov e n m j b X a else 0) := by
  refine ((hi_part (u := fun z => (z - X) ^ n) (v := fun z => z ^ m)
    (g := fun z => ‖z - X‖ ^ (2 * j) * Real.exp (-(b + a) * ‖z - (b * X / (b + a) : ℝ)‖ ^ 2)) he he'
    ((hi_mast4 hp (n + j) j 0 m X (b * X / (b + a))).congr (fun z => ?_) rfl)
    ((hi_mast4 hp (n + j) j m 0 X (b * X / (b + a))).congr (fun z => ?_) rfl)).mul (gpk b X a 0)).congr (fun z => ?_) ?_
  --> z : ℂ
  --> ⊢ (z - ↑X) ^ n * (starRingEnd ℂ) (z ^ m) * ↑(‖z - ↑X‖ ^ (2 * j) * rexp (-(b + a) * ‖z - ↑(b * X / (b + a))‖ ^ 2)) = (z + -↑X) ^ (n + j) * ((starRingEnd ℂ) z + -↑X) ^ j * (z ^ 0 * (starRingEnd ℂ) z ^ m * ↑(rexp (-(b + a) * ‖z - ↑(b * X / (b + a))‖ ^ 2)))
  · rw [Complex.ofReal_mul, cnorm]; simp only [map_pow, map_sub, Complex.conj_ofReal]; /-> ⊢ (z - ↑X) ^ n * (starRingEnd ℂ) z ^ m * ((z - ↑X) ^ j * ((starRingEnd ℂ) z - ↑X) ^ j * …) = (z + -↑X) ^ (n + j) * ((starRingEnd ℂ) z + -↑X) ^ j * (z ^ 0 * (starRingEnd ℂ) z ^ m * ↑(rexp (-(b + a) * ‖z - ↑(b * X / (b + a))‖ ^ 2))) -/ ring
  --> z : ℂ
  --> ⊢ (z - ↑X) ^ n * z ^ m * ↑(‖z - ↑X‖ ^ (2 * j) * rexp (-(b + a) * ‖z - ↑(b * X / (b + a))‖ ^ 2)) = (z + -↑X) ^ (n + j) * ((starRingEnd ℂ) z + -↑X) ^ j * (z ^ m * (starRingEnd ℂ) z ^ 0 * ↑(rexp (-(b + a) * ‖z - ↑(b * X / (b + a))‖ ^ 2)))
  · rw [Complex.ofReal_mul, cnorm]; simp only [map_pow, map_sub, Complex.conj_ofReal]; /-> ⊢ (z - ↑X) ^ n * z ^ m * ((z - ↑X) ^ j * ((starRingEnd ℂ) z - ↑X) ^ j * …) = (z + -↑X) ^ (n + j) * ((starRingEnd ℂ) z + -↑X) ^ j * (z ^ m * (starRingEnd ℂ) z ^ 0 * ↑(rexp (-(b + a) * ‖z - ↑(b * X / (b + a))‖ ^ 2))) -/ ring
  --> z : ℂ
  --> ⊢ … = gpk b X a 0 * (part e ((z - ↑X) ^ n) * part e' (z ^ m) * (‖z - ↑X‖ ^ (2 * j) * rexp (-(b + a) * ‖z - ↑(b * X / (b + a))‖ ^ 2)))
  · rw [cprod' hp.ne']; /-> ⊢ … * (gpk b X a 0 * …) = gpk b X a 0 * (part e ((z - ↑X) ^ n) * part e' (z ^ m) * (‖z - ↑X‖ ^ (2 * j) * rexp (-(b + a) * ‖z - ↑(b * X / (b + a))‖ ^ 2))) -/ ring
  --> ⊢ … = gpk b X a 0 * if e = e' then (π / (b + a) * mast4 (n + j) j 0 m X (1 / (b + a)) (b * X / (b + a)) + sgn e * (π / (b + a) * mast4 (n + j) j m 0 X (1 / (b + a)) (b * X / (b + a)))) / 2 else 0
  · simp only [tov, trv, cpi]; /-> ⊢ (if e = e' then gpk b X a 0 * (π / (b + a) * ((… + sgn e * …) / 2)) else 0) = gpk b X a 0 * if e = e' then (π / (b + a) * mast4 (n + j) j 0 m X (1 / (b + a)) (b * X / (b + a)) + sgn e * (π / (b + a) * mast4 (n + j) j m 0 X (1 / (b + a)) (b * X / (b + a)))) / 2 else 0 -/ split_ifs <;> ring

theorem hi_tov3 (hp : 0 < b + a) (he : e < 2) (he' : e' < 2) (n m j : ℕ) (X : ℝ) :
    HI (fun z : ℂ => part e (z ^ n) * part e' (z ^ m) * ‖z‖ ^ (2 * j) * (Real.exp (-b * ‖z - X‖ ^ 2) * Real.exp (-a * ‖z‖ ^ 2)))
      (if e = e' then tov3 e n m j b X a else 0) := by
  refine ((hi_part (u := fun z => z ^ n) (v := fun z => z ^ m)
    (g := fun z => ‖z‖ ^ (2 * j) * Real.exp (-(b + a) * ‖z - (b * X / (b + a) : ℝ)‖ ^ 2)) he he'
    ((hi_mast hp (n + j) (m + j) (b * X / (b + a))).congr (fun z => ?_) rfl)
    ((hi_mast hp (n + m + j) j (b * X / (b + a))).congr (fun z => ?_) rfl)).mul (gpk b X a 0)).congr (fun z => ?_) ?_
  --> z : ℂ
  --> ⊢ z ^ n * (starRingEnd ℂ) (z ^ m) * ↑(‖z‖ ^ (2 * j) * rexp (-(b + a) * ‖z - ↑(b * X / (b + a))‖ ^ 2)) = z ^ (n + j) * (starRingEnd ℂ) z ^ (m + j) * ↑(rexp (-(b + a) * ‖z - ↑(b * X / (b + a))‖ ^ 2))
  · rw [Complex.ofReal_mul, cnorm]; simp only [map_pow]; /-> ⊢ z ^ n * (starRingEnd ℂ) z ^ m * (z ^ j * (starRingEnd ℂ) z ^ j * …) = z ^ (n + j) * (starRingEnd ℂ) z ^ (m + j) * ↑(rexp (-(b + a) * ‖z - ↑(b * X / (b + a))‖ ^ 2)) -/ ring
  --> z : ℂ
  --> ⊢ z ^ n * z ^ m * ↑(‖z‖ ^ (2 * j) * rexp (-(b + a) * ‖z - ↑(b * X / (b + a))‖ ^ 2)) = z ^ (n + m + j) * (starRingEnd ℂ) z ^ j * ↑(rexp (-(b + a) * ‖z - ↑(b * X / (b + a))‖ ^ 2))
  · rw [Complex.ofReal_mul, cnorm]; /-> ⊢ z ^ n * z ^ m * (z ^ j * (starRingEnd ℂ) z ^ j * …) = z ^ (n + m + j) * (starRingEnd ℂ) z ^ j * ↑(rexp (-(b + a) * ‖z - ↑(b * X / (b + a))‖ ^ 2)) -/ ring
  --> z : ℂ
  --> ⊢ … = gpk b X a 0 * (part e (z ^ n) * part e' (z ^ m) * (‖z‖ ^ (2 * j) * rexp (-(b + a) * ‖z - ↑(b * X / (b + a))‖ ^ 2)))
  · rw [cprod' hp.ne']; /-> ⊢ … * (gpk b X a 0 * …) = gpk b X a 0 * (part e (z ^ n) * part e' (z ^ m) * (‖z‖ ^ (2 * j) * rexp (-(b + a) * ‖z - ↑(b * X / (b + a))‖ ^ 2))) -/ ring
  --> ⊢ … = gpk b X a 0 * if e = e' then (π / (b + a) * mast (n + j) (m + j) (1 / (b + a)) (b * X / (b + a)) + sgn e * (π / (b + a) * mast (n + m + j) j (1 / (b + a)) (b * X / (b + a)))) / 2 else 0
  · simp only [tov3, trw, cpi]; /-> ⊢ (if e = e' then gpk b X a 0 * (π / (b + a) * ((… + sgn e * …) / 2)) else 0) = gpk b X a 0 * if e = e' then (π / (b + a) * mast (n + j) (m + j) (1 / (b + a)) (b * X / (b + a)) + sgn e * (π / (b + a) * mast (n + m + j) j (1 / (b + a)) (b * X / (b + a)))) / 2 else 0 -/ split_ifs <;> ring

theorem hi_zov (hp : 0 < a + b) (k : ℕ) (c d : ℝ) :
    HI (fun x : ℝ => (x - c) ^ k * (Real.exp (-a * (x - c) ^ 2) * Real.exp (-b * (x - d) ^ 2))) (zov k a c b d) :=
  ((hi_zmom hp k 0 c d ((a * c + b * d) / (a + b))).mul (gpk a c b d)).congr (fun x => by rw [gprod hp.ne']; ring) rfl

theorem hi_zov3 {g : ℝ} (hp : 0 < a + b) (hg : 0 ≤ g) (k : ℕ) (c d Z : ℝ) :
    HI (fun x : ℝ => (x - c) ^ k * (x - d) ^ k * (Real.exp (-a * (x - c) ^ 2) * Real.exp (-b * (x - d) ^ 2) * Real.exp (-g * (x - Z) ^ 2))) (zov3 k a c b d g Z) :=
  ((hi_zmom (p := a + b + g) (by linarith) k k c d _).mul (gpk a c b d * gpk (a + b) ((a * c + b * d) / (a + b)) g Z)).congr
    (fun x => by rw [gprod hp.ne', mul_assoc (gpk ..), gprod (by linarith)]; ring) rfl

theorem mast_zero (a b : ℕ) (s : ℝ) : mast a b s 0 = if a = b then a.factorial * s ^ a else 0 := by
  rw [mast, sum_eq_single (min a b)]
  --> ⊢ bino a (min a b) * bino b (min a b) * fact (min a b) * s ^ min a b * (0 ^ (a - min a b) * 0 ^ (b - min a b)) = …
  · rcases lt_trichotomy a b with h | h | h
    --> h : a < b
    · simp [h.le, h.ne, Nat.sub_ne_zero_of_lt h]
    --> h : a = b
    · simp [h, bino, fact]
    --> h : b < a
    · simp [h.le, h.ne', Nat.sub_ne_zero_of_lt h]
  --> ⊢ ∀ b_1 ∈ range (min a b + 1), b_1 ≠ min a b → bino a b_1 * bino b b_1 * fact b_1 * s ^ b_1 * (0 ^ (a - b_1) * 0 ^ (b - b_1)) = 0
  · intro k hk h; have : a - k ≠ 0 := by rw [mem_range] at hk; /-> k : ℕ;  hk : k < min a b + 1;  h : k ≠ min a b -/ omega
    --> k : ℕ;  hk : k ∈ range (min a b + 1);  h : k ≠ min a b
    --> ⊢ bino a k * bino b k * fact k * s ^ k * (0 ^ (a - k) * 0 ^ (b - k)) = 0
    simp [this]
  --> ⊢ min a b ∉ range (min a b + 1) → bino a (min a b) * bino b (min a b) * fact (min a b) * s ^ min a b * (0 ^ (a - min a b) * 0 ^ (b - min a b)) = 0
  · simp

theorem hi_ovl (hp : 0 < a + b) (n k l : ℕ) (c d : ℝ) : ∃ v, HI (fun x : ℝ => (x - c) ^ k * (x - d) ^ l * (Real.exp (-a * (x - c) ^ 2) * Real.exp (-b * (x - d) ^ 2))) v ∧
    ovl n k a c l b d = π / (a + b) * (n.factorial * (1 / (a + b)) ^ n) * v := by
  refine ⟨_, ((hi_zmom hp k l c d ((a * c + b * d) / (a + b))).mul (gpk a c b d)).congr (fun x => by rw [gprod hp.ne']; ring) rfl, ?_⟩
  --> ⊢ ovl n k a c l b d = … * (gpk a c b d * (√(π / (a + b)) * zmom k l ((a * c + b * d) / (a + b) - c) ((a * c + b * d) / (a + b) - d) (1 / (2 * (a + b)))))
  have h (y u v s : ℝ) : (if k + l = 0 then y else y * zmom k l u v s) = y * zmom k l u v s := by
    split_ifs with h; swap; /-> h : ¬k + l = 0  ⊢ y * zmom k l u v s = y * zmom k l u v s -/ rfl
    --> h : k + l = 0  ⊢ y = y * zmom k l u v s
    obtain ⟨rfl, rfl⟩ : k = 0 ∧ l = 0 := by omega
    --> ⊢ y = y * zmom 0 0 u v s
    simp [zmom, bino]; rw [gmom]; /-> ⊢ y = y * if 0 = 0 then 1 else if 0 = 1 then 0 else ↑(0 - 1) * s * gmom (0 - 2) s -/ simp
  simp only [ovl, h, gpk, factpi, cpi, fact]
  --> ⊢ ↑n.factorial * π * √π * (1 / (a + b)) ^ (n + 1) * √(1 / (a + b)) * rexp (-(a * (1 / (a + b)) * (c - d) * b * (c - d))) * zmom k l (a * (1 / (a + b)) * (c - d) - (c - d)) (a * (1 / (a + b)) * (c - d)) (1 / (a + b) / 2) = … * (rexp (-(a * b / (a + b)) * (c - d) ^ 2) * …)
  rw [show (a * c + b * d) / (a + b) - c = a * (1 / (a + b)) * (c - d) - (c - d) by field_simp; /-> ⊢ a * c + b * d - c * (a + b) = (c - d) * (a - (a + b)) -/ ring,
    show (a * c + b * d) / (a + b) - d = a * (1 / (a + b)) * (c - d) by field_simp; /-> ⊢ a * c + b * d - d * (a + b) = a * (c - d) -/ ring,
    show 1 / (2 * (a + b)) = 1 / (a + b) / 2 by field_simp, div_eq_mul_one_div π, Real.sqrt_mul Real.pi_pos.le,
    show -(a * b / (a + b)) * (c - d) ^ 2 = -(a * (1 / (a + b)) * (c - d) * b * (c - d)) by ring]
  --> ⊢ … = π * (1 / (a + b)) * (↑n.factorial * (1 / (a + b)) ^ n) * (rexp (-(a * (1 / (a + b)) * (c - d) * b * (c - d))) * (√π * √(1 / (a + b)) * zmom k l (a * (1 / (a + b)) * (c - d) - (c - d)) (a * (1 / (a + b)) * (c - d)) (1 / (a + b) / 2)))
  ring

def ze (x : Space) : ℂ := x 0 + x 1 * Complex.I
def pt (X Z : ℝ) : Space := !₂[X, 0, Z]
def ga (a : ℝ) (C x : Space) : ℝ := Real.exp (-a * ‖x - C‖ ^ 2)
@[simp] theorem ze_pt (X Z) : ze (pt X Z) = X := by simp [ze, pt]
@[simp] theorem pt_two (X Z) : pt X Z 2 = Z := rfl
theorem ze_sub (x y : Space) : ze (x - y) = ze x - ze y := by simp [ze]; ring
theorem ze_sq (x : Space) : ‖ze x‖ ^ 2 = x 0 ^ 2 + x 1 ^ 2 := by rw [Complex.sq_norm, ze, Complex.normSq_add_mul_I]
theorem nsq (x C : Space) : ‖x - C‖ ^ 2 = ‖ze x - ze C‖ ^ 2 + (x 2 - C 2) ^ 2 := by
  rw [← ze_sub, ze_sq, EuclideanSpace.norm_sq_eq]; simp [Fin.sum_univ_three]
theorem ga_eq (a C x) : ga a C x = Real.exp (-a * ‖ze x - ze C‖ ^ 2) * Real.exp (-a * (x 2 - C 2) ^ 2) := by
  rw [ga, nsq, mul_add, Real.exp_add]

theorem HI.split {𝕜 : Type*} [RCLike 𝕜] {F : ℂ → 𝕜} {G : ℝ → 𝕜} {v w : 𝕜} (h : HI F v) (k : HI G w) :
    HI (fun x : Space => F (ze x) * G (x 2)) (v * w) := by
  let E : Space ≃ᵐ ℝ × ℂ := (MeasurableEquiv.toLp 2 (Fin 3 → ℝ)).symm.trans ((MeasurableEquiv.piFinSuccAbove (fun _ => ℝ) 2).trans
    ((MeasurableEquiv.refl ℝ).prodCongr Complex.measurableEquivPi.symm))
  have hE : MeasurePreserving E := (((MeasurePreserving.id volume).prod Complex.volume_preserving_equiv_pi.symm).comp
    (volume_preserving_piFinSuccAbove (fun _ : Fin 3 => ℝ) 2)).comp (PiLp.volume_preserving_ofLp (Fin 3))
  refine HI.congr (f := fun x => G (E x).1 * F (E x).2) ⟨(hE.integrable_comp_emb E.measurableEmbedding).2 (k.1.mul_prod h.1),
    (hE.integral_comp' fun p => G p.1 * F p.2).trans (integral_prod_mul G F)⟩ (fun x => mul_comm _ _) (by rw [h.2, k.2, mul_comm])

theorem HI.ofReal {X : Type*} [MeasureSpace X] {f : X → ℝ} {v : ℝ} (h : HI f v) : HI (fun x => (f x : ℂ)) v :=
  ⟨h.1.ofReal, by rw [integral_complex_ofReal, h.2]⟩
end Mu
end
end

-- Module Lin
section
noncomputable section
namespace Mu
open Finset Numerics QM
theorem memo_div {i j n : ℕ} (h : j < n) : (i * n + j) / n = i := by
  rw [mul_comm, Nat.mul_add_div (by omega), Nat.div_eq_of_lt h, add_zero]
theorem memo_mod {i j n : ℕ} (h : j < n) : (i * n + j) % n = j := by simp [Nat.mod_eq_of_lt h]

def dot (n : ℕ) (a x : ℕ → ℝ) : ℝ := ∑ i ∈ range n, a i * x i
def bil (n m : ℕ) (A : ℕ → ℕ → ℝ) (x y : ℕ → ℝ) : ℝ := ∑ i ∈ range n, ∑ j ∈ range m, x i * A i j * y j
def vb (o n : ℕ) (f : ℕ → ℝ) (i : ℕ) : ℝ := if o ≤ i ∧ i < o + n then f (i - o) else 0
def cat (n : ℕ) (x y : ℕ → ℝ) (i : ℕ) : ℝ := if i < n then x i else y (i - n)
variable {N n m o o' : ℕ} {v x y a b : ℕ → ℝ} {A B L K : ℕ → ℕ → ℝ} {s t : ℝ}
theorem cat_lt {i} (h : i < n) : cat n x y i = x i := if_pos h
@[simp] theorem cat_add (i) : cat n x y (n + i) = y i := by simp [cat]
theorem rsum {M : Type*} [AddCommMonoid M] {f g : ℕ → M} (h : ∀ i < n, f i = g i) : ∑ i ∈ range n, f i = ∑ i ∈ range n, g i :=
  sum_congr rfl fun i hi => h i (mem_range.1 hi)
theorem rsum_le {f g : ℕ → ℝ} (h : ∀ i < n, f i ≤ g i) : ∑ i ∈ range n, f i ≤ ∑ i ∈ range n, g i :=
  sum_le_sum fun i hi => h i (mem_range.1 hi)

/-- The linear form `a` has the value `s` at `v`. -/
def LV (N : ℕ) (v a : ℕ → ℝ) (s : ℝ) : Prop := dot N a v = s
/-- The same for a quadratic form. -/
def QV (N : ℕ) (v : ℕ → ℝ) (A : ℕ → ℕ → ℝ) (s : ℝ) : Prop := quad N A v = s
/-- `x` is a segment of `v`. -/
def Seg (N : ℕ) (v : ℕ → ℝ) (o n : ℕ) (x : ℕ → ℝ) : Prop := o + n ≤ N ∧ ∀ i < n, v (o + i) = x i
theorem seg_l (n m x y) : Seg (n + m) (cat n x y) 0 n x := ⟨by omega, fun i h => by rw [zero_add, cat_lt h]⟩
theorem seg_r (n m x y) : Seg (n + m) (cat n x y) n m y := ⟨le_rfl, fun i _ => cat_add i⟩

theorem Seg.lv (h : Seg N v o n x) (f : ℕ → ℝ) : LV N v (vb o n f) (dot n f x) := by
  have : ∑ i ∈ Ico o (o + n), vb o n f i * v i = dot N (vb o n f) v :=
    sum_subset (fun i hi => by have := h.1; simp at *; omega) fun i _ hi => by rw [mem_Ico] at hi; /-> i : ℕ;  x✝ : i ∈ range N;  hi : ¬(o ≤ i ∧ i < o + n)  ⊢ vb o n f i * v i = 0 -/ simp only [vb, hi, if_false, zero_mul]
  rw [LV, ← this, sum_Ico_eq_sum_range, Nat.add_sub_cancel_left]
  --> ⊢ ∑ k ∈ range n, vb o n f (o + k) * v (o + k) = dot n f x
  exact rsum fun i hi => by simp [vb, hi, h.2 i hi]
theorem dot_dlt {i} (h : i < n) : dot n (dlt i) x = x i := by simp [dot, dlt, h]
theorem Seg.at (h : Seg N v o n x) {i} (hi : i < n) : LV N v (dlt (o + i)) (x i) := by
  rw [LV, dot_dlt (by have := h.1; omega), h.2 i hi]
theorem LV.add (h : LV N v a s) (k : LV N v b t) : LV N v (fun i => a i + b i) (s + t) := by
  rw [LV, ← h, ← k]; /-> ⊢ dot N (fun i => a i + b i) v = dot N a v + dot N b v -/ simp only [dot, add_mul, sum_add_distrib]
theorem LV.sub (h : LV N v a s) (k : LV N v b t) : LV N v (fun i => a i - b i) (s - t) := by
  rw [LV, ← h, ← k]; /-> ⊢ dot N (fun i => a i - b i) v = dot N a v - dot N b v -/ simp only [dot, sub_mul, sum_sub_distrib]
theorem LV.mul (h : LV N v a s) (c : ℝ) : LV N v (fun i => c * a i) (c * s) := by
  rw [LV, ← h]; /-> ⊢ dot N (fun i => c * a i) v = c * dot N a v -/ simp only [dot, mul_sum, mul_assoc]
theorem LV.sum (h : ∀ j < n, LV N v (L j) (x j)) : LV N v (fun i => ∑ j ∈ range n, L j i) (∑ j ∈ range n, x j) := by
  simp only [LV, dot, sum_mul]; rw [sum_comm]; /-> ⊢ ∑ y ∈ range n, ∑ x ∈ range N, L y x * v x = ∑ j ∈ range n, x j -/ exact rsum h
theorem LV.comb (h : ∀ j < n, LV N v (L j) (x j)) (c : ℕ → ℝ) : LV N v (fun i => ∑ j ∈ range n, c j * L j i) (dot n c x) :=
  LV.sum fun j hj => (h j hj).mul _
theorem LV.to (h : LV N v a s) (e : s = t) : LV N v a t := e ▸ h
theorem QV.to (h : QV N v A s) (e : s = t) : QV N v A t := e ▸ h
theorem QV.add (h : QV N v A s) (k : QV N v B t) : QV N v (fun i j => A i j + B i j) (s + t) := by rw [QV, quad_add, h, k]
theorem QV.sub (h : QV N v A s) (k : QV N v B t) : QV N v (fun i j => A i j - B i j) (s - t) := by rw [QV, quad_sub, h, k]
theorem QV.mul (h : QV N v A s) (c : ℝ) : QV N v (fun i j => c * A i j) (c * s) := by rw [QV, quad_mul, h]
theorem QV.sum {M : ℕ → ℕ → ℕ → ℝ} (h : ∀ k < n, QV N v (M k) (x k)) : QV N v (fun i j => ∑ k ∈ range n, M k i j) (∑ k ∈ range n, x k) := by
  rw [QV, quad_sum]; /-> ⊢ ∑ a ∈ range n, quad N (M a) v = ∑ k ∈ range n, x k -/ exact rsum h
theorem QV.dot (h : ∀ k < n, LV N v (L k) (x k)) (h' : ∀ k < n, LV N v (K k) (y k)) :
    QV N v (fun i j => ∑ k ∈ range n, L k i * K k j) (dot n x y) :=
  QV.sum fun k hk => by rw [QV, quad_outer, ← h k hk, ← h' k hk]; /-> ⊢ (∑ i ∈ range N, L k i * v i) * ∑ i ∈ range N, K k i * v i = Mu.dot N (L k) v * Mu.dot N (K k) v -/ rfl
theorem bil_eq : dot n x (fun i => dot m (A i) y) = bil n m A x y := by simp only [dot, bil, mul_sum, mul_assoc]
theorem QV.conj (h : ∀ k < n, LV N v (L k) (x k)) (A : ℕ → ℕ → ℝ) :
    QV N v (fun i j => ∑ k ∈ range n, L k i * ∑ l ∈ range n, A k l * L l j) (quad n A x) :=
  (QV.dot h fun k _ => LV.comb h (A k)).to bil_eq
theorem Seg.row (h : Seg N v o n x) (h' : ∀ k < n, LV N v (K k) (y k)) : QV N v (fun i j => vb o n (fun k => K k j) i) (dot n x y) := by
  rw [QV, quad, sum_comm]
  --> ⊢ ∑ y ∈ range N, ∑ x ∈ range N, v x * vb o n (fun k => K k y) x * v y = dot n x y
  simp only [← sum_mul, mul_comm (v _) (vb ..)]
  --> ⊢ ∑ x ∈ range N, (∑ i ∈ range N, vb o n (fun k => K k x) i * v i) * v x = dot n x y
  refine (rsum fun j _ => congrArg (· * v j) (h.lv fun k => K k j)).trans ?_
  --> ⊢ ∑ i ∈ range N, dot n (fun k => K k i) x * v i = dot n x y
  refine Eq.trans ?_ (LV.comb h' x); /-> ⊢ ∑ i ∈ range N, dot n (fun k => K k i) x * v i = dot N (fun i => ∑ j ∈ range n, x j * K j i) v -/ simp only [dot, mul_comm]
theorem Seg.blk (h : Seg N v o n x) (h' : Seg N v o' m y) (A : ℕ → ℕ → ℝ) :
    QV N v (fun i j => vb o n (fun k => vb o' m (A k) j) i) (bil n m A x y) := (h.row fun k _ => h'.lv (A k)).to bil_eq
theorem Seg.quad (h : Seg N v o n x) (A : ℕ → ℕ → ℝ) : QV N v (fun i j => vb o n (fun k => vb o n (A k) j) i) (quad n A x) := h.blk h A
theorem Seg.diag (h : Seg N v o n x) (h' : Seg N v o' n y) (d : ℕ → ℝ) :
    QV N v (fun i j => vb o n (fun k => vb o' n (fun l => if k = l then d k else 0) j) i) (∑ k ∈ range n, x k * d k * y k) :=
  (h.blk h' _).to (rsum fun i hi => by simp [hi])
theorem QV.nonneg (h : QV N v A s) (p : psd N A) : 0 ≤ s := h ▸ p v

theorem solve {d : ℕ → ℝ} (hd : ∀ i < n, 0 < d i) (h : psd n fun i j => A i j - if i = j then d i else 0) (b : ℕ → ℝ) :
    ∃ x, ∀ i < n, dot n (A i) x = b i := by
  let M : Matrix (Fin n) (Fin n) ℝ := fun i j => A i j
  let E (x : Fin n → ℝ) (i : ℕ) : ℝ := if h : i < n then x ⟨i, h⟩ else 0
  have hE (x : Fin n → ℝ) (i : ℕ) (hi : i < n) : dot n (A i) (E x) = M.mulVecLin x ⟨i, hi⟩ := by
    rw [dot, sum_range]; /-> ⊢ ∑ i_1, A i ↑i_1 * E x ↑i_1 = M.mulVecLin x ⟨i, hi⟩ -/ exact sum_congr rfl fun j _ => by simp [E, M]
  have : Function.Injective M.mulVecLin := (injective_iff_map_eq_zero _).2 fun x hx => by
    --> x : Fin n → ℝ;  hx : M.mulVecLin x = 0  ⊢ x = 0
    have := quad_le h (E x)
    --> this : quad n (fun i j => if i = j then d i else 0) (E x) ≤ quad n A (E x)
    rw [quad_diagonal, show quad n A (E x) = 0 from bil_eq.symm.trans (sum_eq_zero fun i hi => by simp only [hE x i (mem_range.1 hi), hx]; simp)] at this
    --> this : ∑ i ∈ range n, d i * E x i ^ 2 ≤ 0
    ext i
    --> i : Fin n  ⊢ x i = 0 i
    have := (single_le_sum (f := fun i => d i * E x i ^ 2) (fun i hi => mul_nonneg (hd i (mem_range.1 hi)).le (sq_nonneg _)) (mem_range.2 i.2)).trans this
    --> this : d ↑i * E x ↑i ^ 2 ≤ 0
    simpa [E] using nonpos_of_mul_nonpos_right this (hd i i.2)
  obtain ⟨x, hx⟩ := LinearMap.injective_iff_surjective.1 this fun i => b i
  --> x : Fin n → ℝ;  hx : M.mulVecLin x = fun i => b ↑i
  exact ⟨E x, fun i hi => by rw [hE x i hi, hx]⟩

theorem mesh (x : ℕ → ℝ) {r : ℝ} (h : x 0 ≤ r) (n : ℕ) : x n ≤ r ∨ ∃ k < n, x k ≤ r ∧ r ≤ x (k + 1) := by
  induction n with
  | zero => exact .inl h
  | succ n ih =>
    rcases ih with h | ⟨k, hk, h⟩
    · exact (le_total _ _).imp id fun k => ⟨n, by omega, h, k⟩
    · exact .inr ⟨k, by omega, h⟩
end Mu
end
end

-- Module G2
section
noncomputable section
namespace Mu
open MeasureTheory Finset Numerics QM ComplexConjugate
open scoped Real
variable {p q a b g : ℝ} {e e' : ℕ}

theorem temp_mono (a b : ℕ) : ∀ w : ℂ, Tempered fun x : Space => (w * (ze x ^ a * conj (ze x) ^ b)).re := by
  induction a with
  --> ⊢ ∀ (w : ℂ), Tempered fun x => (w * (ze x ^ 0 * (starRingEnd ℂ) (ze x) ^ b)).re
  | zero => induction b with
    --> ⊢ ∀ (w : ℂ), Tempered fun x => (w * (ze x ^ 0 * (starRingEnd ℂ) (ze x) ^ 0)).re
    | zero => intro w; simp; /-> w : ℂ  ⊢ Tempered fun x => w.re -/ fun_prop
    | succ b h =>
      --> h : ∀ (w : ℂ), Tempered fun x => (w * (ze x ^ 0 * (starRingEnd ℂ) (ze x) ^ b)).re
      --> ⊢ ∀ (w : ℂ), Tempered fun x => (w * (ze x ^ 0 * (starRingEnd ℂ) (ze x) ^ (b + 1))).re
      intro w
      --> w : ℂ
      convert ((h w).mul (g := fun x : Space => x 0) (by fun_prop)).sub ((h (w * Complex.I)).mul (g := fun x : Space => x 1) (by fun_prop)) using 2 with x
      --> x : Space
      --> ⊢ … = (w * (ze x ^ 0 * (starRingEnd ℂ) (ze x) ^ b)).re * x.ofLp 0 - (w * Complex.I * (ze x ^ 0 * (starRingEnd ℂ) (ze x) ^ b)).re * x.ofLp 1
      rw [pow_succ]; generalize conj (ze x) ^ b = t; simp [ze]; /-> t : ℂ  ⊢ w.re * (t.re * x.ofLp 0 + t.im * x.ofLp 1) - w.im * (-(t.re * x.ofLp 1) + t.im * x.ofLp 0) = (w.re * t.re - w.im * t.im) * x.ofLp 0 - (-(w.im * t.re) - w.re * t.im) * x.ofLp 1 -/ ring
  | succ a h =>
    --> h : ∀ (w : ℂ), Tempered fun x => (w * (ze x ^ a * (starRingEnd ℂ) (ze x) ^ b)).re
    --> ⊢ ∀ (w : ℂ), Tempered fun x => (w * (ze x ^ (a + 1) * (starRingEnd ℂ) (ze x) ^ b)).re
    intro w
    --> w : ℂ
    convert ((h w).mul (g := fun x : Space => x 0) (by fun_prop)).add ((h (w * Complex.I)).mul (g := fun x : Space => x 1) (by fun_prop)) using 2 with x
    --> x : Space
    --> ⊢ … = (w * (ze x ^ a * (starRingEnd ℂ) (ze x) ^ b)).re * x.ofLp 0 + (w * Complex.I * (ze x ^ a * (starRingEnd ℂ) (ze x) ^ b)).re * x.ofLp 1
    rw [pow_succ]; generalize conj (ze x) ^ b = t; generalize ze x ^ a = t; simp [ze]; /-> t : ℂ  ⊢ w.re * ((t.re * x.ofLp 0 - t.im * x.ofLp 1) * t✝.re - (t.re * x.ofLp 1 + t.im * x.ofLp 0) * t✝.im) - w.im * ((t.re * x.ofLp 0 - t.im * x.ofLp 1) * t✝.im + (t.re * x.ofLp 1 + t.im * x.ofLp 0) * t✝.re) = (w.re * (t.re * t✝.re - t.im * t✝.im) - w.im * (t.re * t✝.im + t.im * t✝.re)) * x.ofLp 0 + (-(w.im * (t.re * t✝.re - t.im * t✝.im)) - w.re * (t.re * t✝.im + t.im * t✝.re)) * x.ofLp 1 -/ ring

def Th (e m : ℕ) (x : Space) : ℝ := sq2 m * part e (ze x ^ m)
def rh (j : ℕ) (x : Space) : ℝ := ‖ze x‖ ^ (2 * j)
def rp (j k : ℕ) (a c : ℝ) (x : Space) : ℝ := rh j x * (x 2 - c) ^ k * ga a (pt 0 c) x
def ch (e m : ℕ) (a c : ℝ) (x : Space) : ℝ := Th e m x * rp 0 0 a c x
theorem rp00 (a c x) : rp 0 0 a c x = ga a (pt 0 c) x := by simp [rp, rh]

@[fun_prop] theorem temp_Th (e m) : Tempered (Th e m) := by
  unfold Th; /-> ⊢ Tempered fun x => sq2 m * part e (ze x ^ m) -/ simpa [part] using (Tempered.const (E := Space) (sq2 m)).mul (temp_mono m 0 (om e))
@[fun_prop] theorem temp_rh (j) : Tempered (rh j) := by unfold rh; simp only [pow_mul, ze_sq]; /-> ⊢ Tempered fun x => (x.ofLp 0 ^ 2 + x.ofLp 1 ^ 2) ^ j -/ fun_prop
@[fun_prop] theorem trial_ga (ha : 0 < a) (C) : Trial (ga a C) := by unfold ga; fun_prop (disch := positivity)
theorem temp_ga (ha : 0 ≤ a) (C) : Tempered (ga a C) := by unfold ga; fun_prop (disch := positivity)
@[fun_prop] theorem trial_rp (ha : 0 < a) (j k c) : Trial (rp j k a c) := by
  have := trial_ga ha (pt 0 c); unfold rp; /-> this : Trial (ga a (pt 0 c))  ⊢ Trial fun x => rh j x * (x.ofLp 2 - c) ^ k * ga a (pt 0 c) x -/ fun_prop
@[fun_prop] theorem trial_ch (ha : 0 < a) (e m c) : Trial (ch e m a c) := by
  have := trial_rp ha 0 0 c; unfold ch; /-> this : Trial (rp 0 0 a c)  ⊢ Trial fun x => Th e m x * rp 0 0 a c x -/ fun_prop

def Ok (e m : ℕ) : Prop := e < 2 ∧ e ≤ m

theorem sq2_sq (m) : sq2 m * sq2 m = if m = 0 then 1 else 2 := by unfold sq2; split_ifs <;> simp

theorem hi_Th (hp : 0 < a + b) {m m'} (he : Ok e m) (he' : Ok e' m') (j k j' k' c d) :
    HI (fun x => Th e m x * rp j k a c x * (Th e' m' x * rp j' k' b d x))
      (if e = e' ∧ m = m' then ovl (m + j + j') k a c k' b d else 0) := by
  obtain ⟨v, hv, h⟩ := hi_ovl hp (m + j + j') k k' c d
  --> v : ℝ
  --> hv : HI (fun x => (x - c) ^ k * (x - d) ^ k' * (rexp (-a * (x - c) ^ 2) * rexp (-b * (x - d) ^ 2))) v
  --> h : ovl (m + j + j') k a c k' b d = π / (a + b) * (↑(m + j + j').factorial * (1 / (a + b)) ^ (m + j + j')) * v
  refine (((hi_tov3 (b := 0) (a := a + b) (by simpa) he.1 he'.1 m m' (j + j') 0).split hv).mul (sq2 m * sq2 m')).congr (fun x => ?_) ?_
  --> x : Space
  --> ⊢ … = sq2 m * sq2 m' * (part e (ze x ^ m) * part e' (ze x ^ m') * ‖ze x‖ ^ (2 * (j + j')) * (rexp (-0 * ‖ze x - ↑0‖ ^ 2) * rexp (-(a + b) * ‖ze x‖ ^ 2)) * ((x.ofLp 2 - c) ^ k * (x.ofLp 2 - d) ^ k' * (rexp (-a * (x.ofLp 2 - c) ^ 2) * rexp (-b * (x.ofLp 2 - d) ^ 2))))
  · simp [Th, rp, rh, ga_eq, add_mul, Real.exp_add]; ring
  --> ⊢ … = sq2 m * sq2 m' * ((if e = e' then tov3 e m m' (j + j') 0 0 (a + b) else 0) * v)
  · rw [h]; by_cases h1 : e = e'; swap; /-> h1 : ¬e = e'  ⊢ (if e = e' ∧ m = m' then π / (a + b) * (↑(m + j + j').factorial * (1 / (a + b)) ^ (m + j + j')) * v else 0) = … -/ simp [h1]
    --> h1 : e = e'
    --> ⊢ (if e = e' ∧ m = m' then π / (a + b) * (↑(m + j + j').factorial * (1 / (a + b)) ^ (m + j + j')) * v else 0) = …
    subst h1
    --> he' : Ok e m'
    --> ⊢ (if e = e ∧ m = m' then … else 0) = sq2 m * sq2 m' * ((if e = e then tov3 e m m' (j + j') 0 0 (a + b) else 0) * v)
    by_cases h2 : m = m'; swap
    --> h2 : ¬m = m'
    · have : ¬(m = 0 ∧ m' = 0) := by omega
      simp [tov3, trw, mast_zero, h2, this]
    --> h2 : m = m'
    subst h2
    --> he' : Ok e m
    --> ⊢ (if e = e ∧ m = m then … else 0) = sq2 m * sq2 m * ((if e = e then tov3 e m m (j + j') 0 0 (a + b) else 0) * v)
    by_cases h3 : m = 0
    --> h3 : m = 0
    · have : e = 0 := by have := he.2; /-> this : e ≤ m -/ omega
      simp [tov3, trw, mast_zero, h3, this, sgn, gpk, sq2, cpi]
    --> h3 : ¬m = 0
    · simp [tov3, trw, mast_zero, h3, gpk, sq2, cpi]; rw [add_assoc]; /-> ⊢ π / (a + b) * (↑(m + (j + j')).factorial * ((a + b) ^ (m + (j + j')))⁻¹) * v = 2 * (π / (a + b) * (↑(m + (j + j')).factorial * ((a + b) ^ (m + (j + j')))⁻¹ / 2) * v) -/ ring

/-- The axially symmetric functions that we use. -/
inductive Rad : (Space → ℝ) → Prop
  | rp {a : ℝ} (j k : ℕ) (c : ℝ) : 0 < a → Rad (rp j k a c)
  | mul {f : Space → ℝ} (c : ℝ) : Rad f → Rad fun x => c * f x
  | add {f g : Space → ℝ} : Rad f → Rad g → Rad fun x => f x + g x

variable {R S : Space → ℝ} {ι κ : Type*}
theorem Rad.trial (h : Rad R) : Trial R := by induction h with
  --> a✝ : ℝ;  j k : ℕ;  c : ℝ;  h : 0 < a✝  ⊢ Trial (Mu.rp j k a✝ c)
  | rp j k c h => exact trial_rp h ..
  --> c : ℝ;  a✝ : Rad f✝;  h : Trial f✝  ⊢ Trial fun x => c * f✝ x
  | mul c _ h => fun_prop
  --> a✝¹ : Rad f✝;  a✝ : Rad g✝;  h : Trial f✝;  k : Trial g✝  ⊢ Trial fun x => f✝ x + g✝ x
  | add _ _ h k => fun_prop
theorem Rad.sum (s : Finset ι) {f : ι → Space → ℝ} (c : ι → ℝ) (h : ∀ i ∈ s, Rad (f i)) : Rad fun x => ∑ i ∈ s, c i * f i x := by
  classical
  induction s using Finset.induction with
  --> h : ∀ i ∈ ∅, Rad (f i)  ⊢ Rad fun x => ∑ i ∈ ∅, c i * f i x
  | empty => simpa using (Rad.rp 0 0 0 one_pos).mul 0
  --> i : ι;  hi : i ∉ s;  ih : (∀ i ∈ s, Rad (f i)) → Rad fun x => ∑ i ∈ s, c i * f i x
  --> h : ∀ i_1 ∈ insert i s, Rad (f i_1)  ⊢ Rad fun x => ∑ i ∈ insert i s, c i * f i x
  | insert i s hi ih => simp only [sum_insert hi]; /-> ⊢ Rad fun x => c i * f i x + ∑ i ∈ s, c i * f i x -/ exact ((h i (by simp)).mul _).add (ih fun j hj => h j (by simp [hj]))

def ip (m : ℕ) (R S : Space → ℝ) : ℝ := ∫ x, Th 0 m x * R x * (Th 0 m x * S x)
theorem ip_comm (m R S) : ip m R S = ip m S R := by simp only [ip, mul_comm]
theorem ip_rp (hp : 0 < a + b) (m j k j' k' c d) : ip m (rp j k a c) (rp j' k' b d) = ovl (m + j + j') k a c k' b d := by
  simpa [ip] using (hi_Th (e := 0) (e' := 0) (m := m) (m' := m) hp (by simp [Ok]) (by simp [Ok]) j k j' k' c d).2

theorem ip_sum (m) (s : Finset ι) (c : ι → ℝ) {f : ι → Space → ℝ} (h : ∀ i ∈ s, Rad (f i)) (hS : Rad S) :
    ip m (fun x => ∑ i ∈ s, c i * f i x) S = ∑ i ∈ s, c i * ip m (f i) S := by
  refine ((HI.sum s fun i hi => HI.mul (f := fun x => Th 0 m x * f i x * (Th 0 m x * S x)) ⟨?_, rfl⟩ (c i)).congr (fun x => ?_) rfl).2
  --> i : ι;  hi : i ∈ s  ⊢ Integrable (fun x => Th 0 m x * f i x * (Th 0 m x * S x)) volume
  · have := (h i hi).trial; have := hS.trial; /-> this✝ : Trial (f i);  this : Trial S -/ fun_prop
  --> x : Space
  --> ⊢ Th 0 m x * (fun x => ∑ i ∈ s, c i * f i x) x * (Th 0 m x * S x) = ∑ i ∈ s, c i * (Th 0 m x * f i x * (Th 0 m x * S x))
  · simp only [mul_sum, sum_mul]; /-> ⊢ ∑ i ∈ s, Th 0 m x * (c i * f i x) * (Th 0 m x * S x) = ∑ i ∈ s, c i * (Th 0 m x * f i x * (Th 0 m x * S x)) -/ sring

theorem hi_sec {m m'} (he : Ok e m) (he' : Ok e' m') (hR : Rad R) (hS : Rad S) :
    HI (fun x => Th e m x * R x * (Th e' m' x * S x)) (if e = e' ∧ m = m' then ip m R S else 0) := by
  suffices ∃ v, HI (fun x => Th 0 m x * R x * (Th 0 m x * S x)) v ∧
      HI (fun x => Th e m x * R x * (Th e' m' x * S x)) (if e = e' ∧ m = m' then v else 0) by
    --> this : ∃ v, HI (fun x => Th 0 m x * R x * (Th 0 m x * S x)) v ∧ HI (fun x => Th e m x * R x * (Th e' m' x * S x)) (if e = e' ∧ m = m' then v else 0)
    obtain ⟨v, h, k⟩ := this; /-> v : ℝ;  h : HI (fun x => Th 0 m x * R x * (Th 0 m x * S x)) v;  k : HI (fun x => Th e m x * R x * (Th e' m' x * S x)) (if e = e' ∧ m = m' then v else 0) -/ rwa [ip, h.2]
  induction hR with
  --> c : ℝ;  a✝ : Rad f✝
  --> h : ∃ v, HI (fun x => Th 0 m x * f✝ x * (Th 0 m x * S x)) v ∧ HI (fun x => Th e m x * f✝ x * (Th e' m' x * S x)) (if e = e' ∧ m = m' then v else 0)
  --> ⊢ ∃ v, HI (fun x => Th 0 m x * (fun x => c * f✝ x) x * (Th 0 m x * S x)) v ∧ HI (fun x => Th e m x * (fun x => c * f✝ x) x * (Th e' m' x * S x)) (if e = e' ∧ m = m' then v else 0)
  | mul c _ h => obtain ⟨v, h, k⟩ := h; /-> v : ℝ;  h : HI (fun x => Th 0 m x * f✝ x * (Th 0 m x * S x)) v;  k : HI (fun x => Th e m x * f✝ x * (Th e' m' x * S x)) (if e = e' ∧ m = m' then v else 0) -/ exact ⟨_, (h.mul c).congr (fun _ => by ring) rfl, (k.mul c).congr (fun _ => by ring) (by simp)⟩
  | add _ _ h h' =>
    --> a✝¹ : Rad f✝;  a✝ : Rad g✝
    --> h : ∃ v, HI (fun x => Th 0 m x * f✝ x * (Th 0 m x * S x)) v ∧ HI (fun x => Th e m x * f✝ x * (Th e' m' x * S x)) (if e = e' ∧ m = m' then v else 0)
    --> h' : ∃ v, HI (fun x => Th 0 m x * g✝ x * (Th 0 m x * S x)) v ∧ HI (fun x => Th e m x * g✝ x * (Th e' m' x * S x)) (if e = e' ∧ m = m' then v else 0)
    --> ⊢ ∃ v, HI (fun x => Th 0 m x * (fun x => f✝ x + g✝ x) x * (Th 0 m x * S x)) v ∧ HI (fun x => Th e m x * (fun x => f✝ x + g✝ x) x * (Th e' m' x * S x)) (if e = e' ∧ m = m' then v else 0)
    obtain ⟨v, h, k⟩ := h; obtain ⟨v', h', k'⟩ := h'
    --> v : ℝ;  h : HI (fun x => Th 0 m x * f✝ x * (Th 0 m x * S x)) v
    --> k : HI (fun x => Th e m x * f✝ x * (Th e' m' x * S x)) (if e = e' ∧ m = m' then v else 0);  v' : ℝ
    --> h' : HI (fun x => Th 0 m x * g✝ x * (Th 0 m x * S x)) v'
    --> k' : HI (fun x => Th e m x * g✝ x * (Th e' m' x * S x)) (if e = e' ∧ m = m' then v' else 0)
    exact ⟨_, (h.add h').congr (fun _ => by ring) rfl, (k.add k').congr (fun _ => by ring) (by split_ifs <;> simp)⟩
  --> a✝ : ℝ;  j k : ℕ;  c : ℝ;  ha : 0 < a✝
  --> ⊢ ∃ v, HI (fun x => Th 0 m x * rp j k a✝ c x * (Th 0 m x * S x)) v ∧ HI (fun x => Th e m x * rp j k a✝ c x * (Th e' m' x * S x)) (if e = e' ∧ m = m' then v else 0)
  | rp j k c ha => induction hS with
    --> ha : 0 < a✝¹;  a✝ : Rad f✝
    --> h : ∃ v, HI (fun x => Th 0 m x * rp j k a✝¹ c✝ x * (Th 0 m x * f✝ x)) v ∧ HI (fun x => Th e m x * rp j k a✝¹ c✝ x * (Th e' m' x * f✝ x)) (if e = e' ∧ m = m' then v else 0)
    --> ⊢ ∃ v, HI (fun x => Th 0 m x * rp j k a✝¹ c✝ x * (Th 0 m x * (fun x => c * f✝ x) x)) v ∧ HI (fun x => Th e m x * rp j k a✝¹ c✝ x * (Th e' m' x * (fun x => c * f✝ x) x)) (if e = e' ∧ m = m' then v else 0)
    | mul c _ h => obtain ⟨v, h, k⟩ := h; /-> v : ℝ;  h : HI (fun x => Th 0 m x * rp j k✝ a✝¹ c✝ x * (Th 0 m x * f✝ x)) v;  k : HI (fun x => Th e m x * rp j k✝ a✝¹ c✝ x * (Th e' m' x * f✝ x)) (if e = e' ∧ m = m' then v else 0)  ⊢ ∃ v, HI (fun x => Th 0 m x * rp j k✝ a✝¹ c✝ x * (Th 0 m x * (fun x => c * f✝ x) x)) v ∧ HI (fun x => Th e m x * rp j k✝ a✝¹ c✝ x * …) (if e = e' ∧ m = m' then v else 0) -/ exact ⟨_, (h.mul c).congr (fun _ => by ring) rfl, (k.mul c).congr (fun _ => by ring) (by simp)⟩
    | add _ _ h h' =>
      --> ha : 0 < a✝²;  a✝¹ : Rad f✝;  a✝ : Rad g✝
      --> h : ∃ v, HI (fun x => Th 0 m x * rp j k a✝² c x * (Th 0 m x * f✝ x)) v ∧ HI (fun x => Th e m x * rp j k a✝² c x * (Th e' m' x * f✝ x)) (if e = e' ∧ m = m' then v else 0)
      --> h' : ∃ v, HI (fun x => Th 0 m x * rp j k a✝² c x * (Th 0 m x * g✝ x)) v ∧ HI (fun x => Th e m x * rp j k a✝² c x * (Th e' m' x * g✝ x)) (if e = e' ∧ m = m' then v else 0)
      --> ⊢ ∃ v, HI (fun x => Th 0 m x * rp j k a✝² c x * (Th 0 m x * (fun x => f✝ x + g✝ x) x)) v ∧ HI (fun x => Th e m x * rp j k a✝² c x * (Th e' m' x * (fun x => f✝ x + g✝ x) x)) (if e = e' ∧ m = m' then v else 0)
      obtain ⟨v, h, k⟩ := h; obtain ⟨v', h', k'⟩ := h'
      --> v : ℝ;  h : HI (fun x => Th 0 m x * rp j k✝ a✝² c x * (Th 0 m x * f✝ x)) v
      --> k : HI (fun x => Th e m x * rp j k✝ a✝² c x * (Th e' m' x * f✝ x)) (if e = e' ∧ m = m' then v else 0)
      --> v' : ℝ;  h' : HI (fun x => Th 0 m x * rp j k✝ a✝² c x * (Th 0 m x * g✝ x)) v'
      --> k' : HI (fun x => Th e m x * rp j k✝ a✝² c x * (Th e' m' x * g✝ x)) (if e = e' ∧ m = m' then v' else 0)
      --> ⊢ ∃ v, HI (fun x => Th 0 m x * rp j k✝ a✝² c x * …) v ∧ HI (fun x => Th e m x * rp j k✝ a✝² c x * …) (if e = e' ∧ m = m' then v else 0)
      exact ⟨_, (h.add h').congr (fun _ => by ring) rfl, (k.add k').congr (fun _ => by ring) (by split_ifs <;> simp)⟩
    | rp j' k' d hb =>
      --> ha : 0 < a✝¹;  j' k' : ℕ;  d : ℝ;  hb : 0 < a✝
      --> ⊢ ∃ v, HI (fun x => Th 0 m x * rp j k a✝¹ c x * (Th 0 m x * rp j' k' a✝ d x)) v ∧ HI (fun x => Th e m x * rp j k a✝¹ c x * (Th e' m' x * rp j' k' a✝ d x)) (if e = e' ∧ m = m' then v else 0)
      exact ⟨_, (hi_Th (add_pos ha hb) (by simp [Ok]) (by simp [Ok]) ..).congr (fun _ => rfl) (by simp), hi_Th (add_pos ha hb) he he' ..⟩

theorem ga_mul (hp : a + b ≠ 0) (c d x) : ga a (pt 0 c) x * ga b (pt 0 d) x = gpk a c b d * ga (a + b) (pt 0 ((a * c + b * d) / (a + b))) x := by
  simp only [ga, nsq, gpk, ← Real.exp_add, ze_pt, pt_two]; congr 1; field_simp; /-> ⊢ (-(a * (‖ze x - ↑0‖ ^ 2 + (x.ofLp 2 - c) ^ 2)) + -(b * (‖ze x - ↑0‖ ^ 2 + (x.ofLp 2 - d) ^ 2))) * (a + b) = -(a * b * (c - d) ^ 2) + -(‖ze x - ↑0‖ ^ 2 * (a + b) ^ 2 + (x.ofLp 2 * (a + b) - (a * c + b * d)) ^ 2) -/ ring

/-! Derivatives -/
def hp (w : ℂ) (m : ℕ) (x : Space) : ℝ := (w * ze x ^ m).re
def zeL : Space →L[ℝ] ℂ := (EuclideanSpace.proj 0).smulRight 1 + (EuclideanSpace.proj 1).smulRight Complex.I
theorem zeL_eq : ze = zeL := by ext x; /-> x : Space  ⊢ ze x = zeL x -/ simp [ze, zeL]
@[fun_prop] theorem hp_smooth (w m) {n} : ContDiff ℝ n (hp w m) := by
  unfold hp; rw [zeL_eq]; exact Complex.reCLM.contDiff.comp (contDiff_const.mul (zeL.contDiff.pow m))
@[fun_prop] theorem hp_diff (w m) : Differentiable ℝ (hp w m) := (hp_smooth w m (n := 1)).differentiable (by simp)
@[fun_prop] theorem ga_smooth (a C) {n} : ContDiff ℝ n (ga a C) :=
  (contDiff_const.mul ((contDiff_id.sub contDiff_const).norm_sq ℝ)).exp
@[fun_prop] theorem ga_diff (a C) : Differentiable ℝ (ga a C) := (ga_smooth a C (n := 1)).differentiable (by simp)
theorem pd_hp (w m k x) : pd (unit k) (hp w m) x = hp (w * m * ze (unit k)) (m - 1) x := by
  unfold hp; rw [zeL_eq]
  --> ⊢ pd (unit k) (fun x => (w * zeL x ^ m).re) x = (w * ↑m * zeL (unit k) * zeL x ^ (m - 1)).re
  refine (pd_of_hasFDerivAt (Complex.reCLM.hasFDerivAt.comp x ((zeL.hasFDerivAt.pow m).const_mul w))).trans ?_
  --> ⊢ (Complex.reCLM ∘SL (w • (m • zeL x ^ (m - 1)) • zeL)) (unit k) = (w * ↑m * zeL (unit k) * zeL x ^ (m - 1)).re
  simp; /-> ⊢ w.re * (↑m * (zeL x ^ (m - 1)).re * (zeL (unit k)).re - ↑m * (zeL x ^ (m - 1)).im * (zeL (unit k)).im) - w.im * (↑m * (zeL x ^ (m - 1)).re * (zeL (unit k)).im + ↑m * (zeL x ^ (m - 1)).im * (zeL (unit k)).re) = (w.re * ↑m * (zeL (unit k)).re - w.im * ↑m * (zeL (unit k)).im) * (zeL x ^ (m - 1)).re - (w.re * ↑m * (zeL (unit k)).im + w.im * ↑m * (zeL (unit k)).re) * (zeL x ^ (m - 1)).im -/ ring
theorem pd_ga (a C k x) : pd (unit k) (ga a C) x = -2 * a * (x k - C k) * ga a C x := by
  have : DifferentiableAt ℝ (fun y : Space => ‖y - C‖ ^ 2) x := (differentiableAt_id.sub_const C).norm_sq ℝ
  unfold ga; rw [pd_exp (this.const_mul _), pd_const_mul, pd_norm_sq]; ring
theorem ch_eq (e m a c) : ch e m a c = fun x => sq2 m * (hp (om e) m x * ga a (pt 0 c) x) := by
  ext x; simp only [ch, Th, rp00, hp, part]; /-> x : Space  ⊢ sq2 m * (om e * ze x ^ m).re * ga a (pt 0 c) x = sq2 m * ((om e * ze x ^ m).re * ga a (pt 0 c) x) -/ ring
theorem pd_ch (e m a c k) : pd (unit k) (ch e m a c) = fun x => sq2 m * ((hp (om e * m * ze (unit k)) (m - 1) x -
    2 * a * ((x k - pt 0 c k) * hp (om e) m x)) * ga a (pt 0 c) x) := by
  ext x; rw [ch_eq, pd_const_mul, pd_mul (by fun_prop) (by fun_prop), pd_hp, pd_ga]; /-> x : Space  ⊢ sq2 m * (… * ga a (pt 0 c) x + hp (om e) m x * (-2 * a * (x.ofLp k - (pt 0 c).ofLp k) * ga a (pt 0 c) x)) = sq2 m * ((hp (om e * ↑m * ze (unit k)) (m - 1) x - …) * ga a (pt 0 c) x) -/ ring
@[simp] theorem ze_u0 : ze (unit 0) = 1 := by simp [ze, unit]
@[simp] theorem ze_u1 : ze (unit 1) = Complex.I := by simp [ze, unit]
@[simp] theorem ze_u2 : ze (unit 2) = 0 := by simp [ze, unit]
@[simp] theorem pt_0 (X Z) : pt X Z 0 = X := rfl
@[simp] theorem pt_1 (X Z) : pt X Z 1 = 0 := rfl
@[simp] theorem hp_0 (m x) : hp 0 m x = 0 := by simp [hp]
theorem euler (w : ℂ) (m : ℕ) (x : Space) : x 0 * hp (w * m) (m - 1) x + x 1 * hp (w * m * Complex.I) (m - 1) x = m * hp w m x := by
  rcases m with _ | m; /-> ⊢ x.ofLp 0 * hp (w * ↑0) (0 - 1) x + x.ofLp 1 * hp (w * ↑0 * Complex.I) (0 - 1) x = ↑0 * hp w 0 x -/ simp
  --> ⊢ x.ofLp 0 * hp (w * ↑(m + 1)) (m + 1 - 1) x + x.ofLp 1 * hp (w * ↑(m + 1) * Complex.I) (m + 1 - 1) x = ↑(m + 1) * hp w (m + 1) x
  simp only [hp, Nat.add_sub_cancel, pow_succ]; generalize ze x ^ m = t; simp [ze]; /-> t : ℂ  ⊢ x.ofLp 0 * (w.re * (↑m + 1) * t.re - w.im * (↑m + 1) * t.im) + x.ofLp 1 * (-(w.im * (↑m + 1) * t.re) - w.re * (↑m + 1) * t.im) = (↑m + 1) * (w.re * (t.re * x.ofLp 0 - t.im * x.ofLp 1) - w.im * (t.re * x.ofLp 1 + t.im * x.ofLp 0)) -/ ring

theorem lap_ch (e m a c x) : lap (ch e m a c) x = (4 * a ^ 2 * (‖ze x‖ ^ 2 + (x 2 - c) ^ 2) - 2 * a * (2 * m + 3)) * ch e m a c x := by
  have h (w t : ℂ) (n) : hp (w * Complex.I * t * Complex.I) n x = -hp (w * t) n x := by simp [hp]; /-> ⊢ (-(w.re * t.re) + w.im * t.im) * (ze x ^ n).re - (-(w.im * t.re) - w.re * t.im) * (ze x ^ n).im = (w.re * t.im + w.im * t.re) * (ze x ^ n).im - (w.re * t.re - w.im * t.im) * (ze x ^ n).re -/ ring
  simp (disch := fun_prop) only [lap, pd_ch, pd_const_mul, pd_mul, pd_sub, pd_hp, pd_ga, pd_coord, pd_const]
  --> ⊢ ∑ x_1, sq2 m * ((hp (om e * ↑m * ze (unit x_1) * ↑(m - 1) * ze (unit x_1)) (m - 1 - 1) x - 2 * a * (((if True then 1 else 0) - 0) * hp (om e) m x + (x.ofLp x_1 - (pt 0 c).ofLp x_1) * hp (om e * ↑m * ze (unit x_1)) (m - 1) x)) * ga a (pt 0 c) x + (hp (om e * ↑m * ze (unit x_1)) (m - 1) x - 2 * a * ((x.ofLp x_1 - (pt 0 c).ofLp x_1) * hp (om e) m x)) * (-2 * a * (x.ofLp x_1 - (pt 0 c).ofLp x_1) * ga a (pt 0 c) x)) = …
  simp [Fin.sum_univ_three, h, ch_eq, ze_sq]
  linear_combination (-4 * a * sq2 m * ga a (pt 0 c) x) * euler (om e) m x

def Bf (δ : ℝ) (f g : Space → ℝ) : ℝ := form₁ (fun _ => δ) f g
def Brad (δ : ℝ) (m : ℕ) (a c : ℝ) (x : Space) : ℝ :=
  (a * (2 * m + 3) + δ) * rp 0 0 a c x + -2 * a ^ 2 * rp 1 0 a c x + -2 * a ^ 2 * rp 0 2 a c x
theorem rad_Brad (ha : 0 < a) (δ m c) : Rad (Brad δ m a c) := (((Rad.rp _ _ _ ha).mul _).add ((Rad.rp _ _ _ ha).mul _)).add ((Rad.rp _ _ _ ha).mul _)

theorem Bf_ch (ha : 0 < a) (δ e m c) {u} (hu : Trial u) : Bf δ (ch e m a c) u = ∫ x, Th e m x * Brad δ m a c x * u x := by
  have := (rad_Brad ha δ m c).trial
  --> this : Trial (Brad δ m a c)
  refine green₁ [] (by fun_prop) (trial_ch ha ..) hu (by fun_prop) (fun x _ => by rw [ch_eq]; fun_prop) fun x _ => ?_
  --> x : Space;  x✝ : x ∉ []  ⊢ -lap (ch e m a c) x / 2 + δ * ch e m a c x = Th e m x * Brad δ m a c x
  simp only [lap_ch, Brad, ch, rp, rh]; ring

theorem hi_wov (ha : 0 < a) (hb : 0 < b) (hg : 0 ≤ g) (he : e < 2) (he' : e' < 2) (n m c d X Z) :
    HI (fun x => ga g (pt X Z) x * (ch e n a c x * ch e' m b d x)) (if e = e' then wov e n a c m b d g X Z else 0) := by
  refine (((hi_tov3 (b := g) (a := a + b) (by linarith) he he' n m 0 X).split (hi_zov3 (add_pos ha hb) hg 0 c d Z)).mul (sq2 n * sq2 m)).congr (fun x => ?_) ?_
  --> x : Space
  --> ⊢ … = sq2 n * sq2 m * (part e (ze x ^ n) * part e' (ze x ^ m) * ‖ze x‖ ^ (2 * 0) * (rexp (-g * ‖ze x - ↑X‖ ^ 2) * rexp (-(a + b) * ‖ze x‖ ^ 2)) * ((x.ofLp 2 - c) ^ 0 * (x.ofLp 2 - d) ^ 0 * (rexp (-a * (x.ofLp 2 - c) ^ 2) * rexp (-b * (x.ofLp 2 - d) ^ 2) * rexp (-g * (x.ofLp 2 - Z) ^ 2))))
  · simp [ch, Th, rp00, ga_eq, add_mul, Real.exp_add]; ring
  --> ⊢ … = sq2 n * sq2 m * ((if e = e' then tov3 e n m 0 g X (a + b) else 0) * zov3 0 a c b d g Z)
  · rw [wov]; /-> ⊢ (if e = e' then sq2 n * sq2 m * tov3 e n m 0 g X (a + b) * zov3 0 a c b d g Z else 0) = … -/ split_ifs <;> ring

theorem hi_wgrad (ha : 0 < a) (hb : 0 < b) (hg : 0 ≤ g) (he : e < 2) (he' : e' < 2) (n m c d X Z) :
    HI (fun x => ga g (pt X Z) x * ∑ k, pd (unit k) (ch e n a c) x * pd (unit k) (ch e' m b d) x) (if e = e' then wgrad e n a c m b d g X Z else 0) := by
  have H (e e' : ℕ) (he : e < 2) (he' : e' < 2) (n m j k : ℕ) : HI (fun x => hp (om e) n x * hp (om e') m x * (x 0 ^ 2 + x 1 ^ 2) ^ j *
      ((x 2 - c) * (x 2 - d)) ^ k * (ga g (pt X Z) x * ga a (pt 0 c) x * ga b (pt 0 d) x)) ((if e = e' then tov3 e n m j g X (a + b) else 0) * zov3 k a c b d g Z) := by
    refine ((hi_tov3 (b := g) (a := a + b) (by linarith) he he' n m j X).split (hi_zov3 (add_pos ha hb) hg k c d Z)).congr (fun x => ?_) rfl
    --> x : Space
    --> ⊢ … = part e (ze x ^ n) * part e' (ze x ^ m) * ‖ze x‖ ^ (2 * j) * (rexp (-g * ‖ze x - ↑X‖ ^ 2) * rexp (-(a + b) * ‖ze x‖ ^ 2)) * ((x.ofLp 2 - c) ^ k * (x.ofLp 2 - d) ^ k * (rexp (-a * (x.ofLp 2 - c) ^ 2) * rexp (-b * (x.ofLp 2 - d) ^ 2) * rexp (-g * (x.ofLp 2 - Z) ^ 2)))
    simp only [← ze_sq, hp, part, ga_eq, neg_add, add_mul, Real.exp_add, ze_pt, pt_two, Complex.ofReal_zero, sub_zero, mul_pow]; ring
  have h1 (e n k : ℕ) (x) : hp (om e * n) k x = n * hp (om e) k x := by simp [hp]; /-> ⊢ (om e).re * ↑n * (ze x ^ k).re - (om e).im * ↑n * (ze x ^ k).im = ↑n * ((om e).re * (ze x ^ k).re - (om e).im * (ze x ^ k).im) -/ ring
  have h2 (e : ℕ) (he : e < 2) (n k : ℕ) (x) : hp (om e * n * Complex.I) k x = -sgn e * n * hp (om (1 - e)) k x := by
    interval_cases e <;> simp [hp, om, sgn]
  refine (((((((H e e' he he' (n - 1) (m - 1) 0 0).mul (n * m)).add ((H (1 - e) (1 - e') (by omega) (by omega) (n - 1) (m - 1) 0 0).mul (n * m * sgn e * sgn e'))).add
    ((H e e' he he' n m 0 0).mul (-2 * (b * n + a * m)))).add ((H e e' he he' n m 1 0).mul (4 * a * b))).add ((H e e' he he' n m 0 1).mul (4 * a * b))).mul (sq2 n * sq2 m)).congr (fun x => ?_) ?_
  --> x : Space  ⊢ (long)
  · have e1 := euler (om e) n x; have e2 := euler (om e') m x
    --> e1 : x.ofLp 0 * hp (om e * ↑n) (n - 1) x + x.ofLp 1 * hp (om e * ↑n * Complex.I) (n - 1) x = ↑n * hp (om e) n x
    --> e2 : x.ofLp 0 * hp (om e' * ↑m) (m - 1) x + x.ofLp 1 * hp (om e' * ↑m * Complex.I) (m - 1) x = ↑m * hp (om e') m x
    --> ⊢ (long)
    simp only [pd_ch, Fin.sum_univ_three, ze_u0, ze_u1, ze_u2, mul_one, mul_zero, hp_0, pt_0, pt_1, pt_two, h1, h2 e he, h2 e' he'] at e1 e2 ⊢
    --> e1 : x.ofLp 0 * (↑n * hp (om e) (n - 1) x) + x.ofLp 1 * (-sgn e * ↑n * hp (om (1 - e)) (n - 1) x) = ↑n * hp (om e) n x
    --> e2 : x.ofLp 0 * (↑m * hp (om e') (m - 1) x) + x.ofLp 1 * (-sgn e' * ↑m * hp (om (1 - e')) (m - 1) x) = ↑m * hp (om e') m x
    --> ⊢ (long)
    linear_combination (-2 * sq2 n * sq2 m * (ga g (pt X Z) x * ga a (pt 0 c) x * ga b (pt 0 d) x)) * (b * hp (om e') m x * e1 + a * hp (om e) n x * e2)
  · interval_cases e <;> interval_cases e' <;> simp [wgrad, tgrad, sgn] <;> ring

/-! Harmonics -/
theorem legc_zero (m n : ℕ) : ∀ j, n < 2 * j → legc m n j = 0 := by
  induction n using Nat.strong_induction_on with | _ n ih =>
  --> ih : ∀ m_1 < n, ∀ (j : ℕ), m_1 < 2 * j → legc m m_1 j = 0
  intro j h; rw [legc]; have : j ≠ 0 := by omega
  --> j : ℕ;  h : n < 2 * j
  --> ⊢ (if n < 2 then if j = 0 then (∏ i ∈ range m, (2 * ↑i + 1)) * if n = 0 then 1 else 2 * ↑m + 1 else 0 else ((2 * ↑n + 2 * ↑m - 1) * legc m (n - 1) j - (↑n + 2 * ↑m - 1) * (legc m (n - 2) j + if j = 0 then 0 else legc m (n - 2) (j - 1))) / ↑n) = 0
  simp only [this, if_false]; split_ifs; /-> h✝ : n < 2  ⊢ 0 = 0 -/ rfl
  --> h✝ : ¬n < 2  ⊢ (… - (↑n + 2 * ↑m - 1) * (legc m (n - 2) j + legc m (n - 2) (j - 1))) / ↑n = 0
  rw [ih (n - 1) (by omega) j (by omega), ih (n - 2) (by omega) j (by omega), ih (n - 2) (by omega) (j - 1) (by omega)]; /-> ⊢ ((2 * ↑n + 2 * ↑m - 1) * 0 - (↑n + 2 * ↑m - 1) * (0 + 0)) / ↑n = 0 -/ simp

theorem leg_eq (m : ℕ) (z r : ℝ) (n : ℕ) : ∀ N, n < 2 * N → legendreFactor m z (r + z ^ 2) n = ∑ j ∈ range N, legc m n j * (r ^ j * z ^ (n - 2 * j)) := by
  induction n using Nat.twoStepInduction with
  --> ⊢ ∀ (N : ℕ), 0 < 2 * N → legendreFactor m z (r + z ^ 2) 0 = ∑ j ∈ range N, legc m 0 j * (r ^ j * z ^ (0 - 2 * j))
  | zero => intro N h; unfold legc; /-> N : ℕ;  h : 0 < 2 * N  ⊢ legendreFactor m z (r + z ^ 2) 0 = ∑ x ∈ range N, (if 0 < 2 then if x = 0 then (∏ i ∈ range m, (2 * ↑i + 1)) * if 0 = 0 then 1 else 2 * ↑m + 1 else 0 else ((2 * ↑0 + 2 * ↑m - 1) * legc m (0 - 1) x - (↑0 + 2 * ↑m - 1) * (legc m (0 - 2) x + if x = 0 then 0 else legc m (0 - 2) (x - 1))) / ↑0) * (r ^ x * z ^ (0 - 2 * x)) -/ simp [legendreFactor, show 0 < N by omega]
  --> ⊢ ∀ (N : ℕ), 1 < 2 * N → legendreFactor m z (r + z ^ 2) 1 = ∑ j ∈ range N, legc m 1 j * (r ^ j * z ^ (1 - 2 * j))
  | one => intro N h; unfold legc; simp [legendreFactor, show 0 < N by omega]; /-> N : ℕ;  h : 1 < 2 * N  ⊢ (2 * ↑m + 1) * z * ∏ i ∈ range m, (2 * ↑i + 1) = (∏ i ∈ range m, (2 * ↑i + 1)) * (2 * ↑m + 1) * z -/ ring
  | more n h0 h1 =>
    --> h0 : ∀ (N : ℕ), n < 2 * N → legendreFactor m z (r + z ^ 2) n = ∑ j ∈ range N, legc m n j * (r ^ j * z ^ (n - 2 * j))
    --> h1 : ∀ (N : ℕ), n + 1 < 2 * N → legendreFactor m z (r + z ^ 2) (n + 1) = ∑ j ∈ range N, legc m (n + 1) j * (r ^ j * z ^ (n + 1 - 2 * j))
    --> ⊢ ∀ (N : ℕ), n + 2 < 2 * N → legendreFactor m z (r + z ^ 2) (n + 2) = ∑ j ∈ range N, legc m (n + 2) j * (r ^ j * z ^ (n + 2 - 2 * j))
    rintro (_ | N) h; /-> h : n + 2 < 2 * 0  ⊢ legendreFactor m z (r + z ^ 2) (n + 2) = ∑ j ∈ range 0, legc m (n + 2) j * (r ^ j * z ^ (n + 2 - 2 * j)) -/ omega
    --> N : ℕ;  h : n + 2 < 2 * (N + 1)
    --> ⊢ legendreFactor m z (r + z ^ 2) (n + 2) = ∑ j ∈ range (N + 1), legc m (n + 2) j * (r ^ j * z ^ (n + 2 - 2 * j))
    have A : r * legendreFactor m z (r + z ^ 2) n = ∑ j ∈ range (N + 1), (if j = 0 then 0 else legc m n (j - 1)) * (r ^ j * z ^ (n + 2 - 2 * j)) := by
      rw [h0 N (by omega), sum_range_succ', mul_sum]; simp [mul_add]; /-> ⊢ ∑ i ∈ range N, r * (legc m n i * (r ^ i * z ^ (n - 2 * i))) = ∑ x ∈ range N, legc m n x * (r ^ (x + 1) * z ^ (n - 2 * x)) -/ sring
    have B (k i : ℕ) (hk : legendreFactor m z (r + z ^ 2) k = ∑ j ∈ range (N + 1), legc m k j * (r ^ j * z ^ (k - 2 * j))) :
        z ^ i * legendreFactor m z (r + z ^ 2) k = ∑ j ∈ range (N + 1), legc m k j * (r ^ j * z ^ (k + i - 2 * j)) := by
      rw [hk, mul_sum]; refine sum_congr rfl fun j _ => ?_
      --> j : ℕ;  x✝ : j ∈ range (N + 1)
      --> ⊢ z ^ i * (legc m k j * (r ^ j * z ^ (k - 2 * j))) = legc m k j * (r ^ j * z ^ (k + i - 2 * j))
      by_cases h : k < 2 * j; /-> h : k < 2 * j -/ simp [legc_zero m k j h]
      --> h : ¬k < 2 * j
      rw [show k + i - 2 * j = k - 2 * j + i by omega]; /-> ⊢ z ^ i * (legc m k j * (r ^ j * z ^ (k - 2 * j))) = legc m k j * (r ^ j * z ^ (k - 2 * j + i)) -/ ring
    trans ((2 * n + 2 * m + 3) * (z ^ 1 * legendreFactor m z (r + z ^ 2) (n + 1)) - (n + 2 * m + 1) * (z ^ 2 * legendreFactor m z (r + z ^ 2) n + r * legendreFactor m z (r + z ^ 2) n)) / (n + 2)
    --> ⊢ … = ((2 * ↑n + 2 * ↑m + 3) * (z ^ 1 * legendreFactor m z (r + z ^ 2) (n + 1)) - (↑n + 2 * ↑m + 1) * (z ^ 2 * legendreFactor m z (r + z ^ 2) n + r * legendreFactor m z (r + z ^ 2) n)) / (↑n + 2)
    · rw [legendreFactor]; /-> ⊢ ((2 * ↑n + 2 * ↑m + 3) * z * … - (↑n + 2 * ↑m + 1) * (r + z ^ 2) * legendreFactor m z (r + z ^ 2) n) / (↑n + 2) = ((2 * ↑n + 2 * ↑m + 3) * (z ^ 1 * legendreFactor m z (r + z ^ 2) (n + 1)) - …) / (↑n + 2) -/ ring
    --> ⊢ ((2 * ↑n + 2 * ↑m + 3) * (z ^ 1 * legendreFactor m z (r + z ^ 2) (n + 1)) - (↑n + 2 * ↑m + 1) * (z ^ 2 * legendreFactor m z (r + z ^ 2) n + r * legendreFactor m z (r + z ^ 2) n)) / (↑n + 2) = …
    rw [A, B _ _ (h0 _ (by omega)), B _ _ (h1 _ (by omega))]
    --> ⊢ ((2 * ↑n + 2 * ↑m + 3) * ∑ j ∈ range (N + 1), legc m (n + 1) j * (r ^ j * z ^ (n + 1 + 1 - 2 * j)) - (↑n + 2 * ↑m + 1) * (∑ j ∈ range (N + 1), legc m n j * (r ^ j * z ^ (n + 2 - 2 * j)) + ∑ j ∈ range (N + 1), (if j = 0 then 0 else legc m n (j - 1)) * (r ^ j * z ^ (n + 2 - 2 * j)))) / (↑n + 2) = …
    simp only [← sum_add_distrib, mul_sum, ← sum_sub_distrib, sum_div]
    --> ⊢ ∑ i ∈ range (N + 1), ((2 * ↑n + 2 * ↑m + 3) * (legc m (n + 1) i * (r ^ i * z ^ (n + 1 + 1 - 2 * i))) - (↑n + 2 * ↑m + 1) * (legc m n i * (r ^ i * z ^ (n + 2 - 2 * i)) + (if i = 0 then 0 else legc m n (i - 1)) * (r ^ i * z ^ (n + 2 - 2 * i)))) / (↑n + 2) = …
    refine sum_congr rfl fun j _ => ?_
    --> j : ℕ;  x✝ : j ∈ range (N + 1)
    --> ⊢ ((2 * ↑n + 2 * ↑m + 3) * (legc m (n + 1) j * (r ^ j * z ^ (n + 1 + 1 - 2 * j))) - (↑n + 2 * ↑m + 1) * (legc m n j * (r ^ j * z ^ (n + 2 - 2 * j)) + (if j = 0 then 0 else legc m n (j - 1)) * (r ^ j * z ^ (n + 2 - 2 * j)))) / (↑n + 2) = …
    conv_rhs => rw [legc, if_neg (by omega)]
    --> ⊢ … = ((2 * ↑(n + 2) + 2 * ↑m - 1) * legc m (n + 2 - 1) j - (↑(n + 2) + 2 * ↑m - 1) * (legc m (n + 2 - 2) j + if j = 0 then 0 else legc m (n + 2 - 2) (j - 1))) / ↑(n + 2) * (r ^ j * z ^ (n + 2 - 2 * j))
    simp only [Nat.add_sub_cancel, show n + 2 - 1 = n + 1 by omega, show n + 1 + 1 = n + 2 by omega]; push_cast; /-> ⊢ ((2 * ↑n + 2 * ↑m + 3) * (legc m (n + 1) j * (r ^ j * z ^ (n + 2 - 2 * j))) - …) / (↑n + 2) = ((2 * (↑n + 2) + 2 * ↑m - 1) * legc m (n + 1) j - (↑n + 2 + 2 * ↑m - 1) * (legc m n j + if j = 0 then 0 else legc m n (j - 1))) / (↑n + 2) * (r ^ j * z ^ (n + 2 - 2 * j)) -/ ring

def sm (e m : ℕ) : ℤ := if e = 0 then m else -m
theorem harm_eq {m} (h : Ok e m) (l : ℕ) (x : Space) : solidHarmonic l (sm e m) x =
    Th e m x * ∑ j ∈ range ((l - m) / 2 + 1), harc l m j * (rh j x * x 2 ^ (l - m - 2 * j)) := by
  have h1 : (sm e m).natAbs = m := by unfold sm; /-> ⊢ (if e = 0 then ↑m else -↑m).natAbs = m -/ split_ifs <;> simp
  have h2 : 0 ≤ sm e m ↔ e = 0 := by have := h.2; unfold sm; /-> this : e ≤ m  ⊢ (0 ≤ if e = 0 then ↑m else -↑m) ↔ e = 0 -/ split_ifs <;> omega
  have h3 : sm e m = 0 ↔ m = 0 := by unfold sm; /-> ⊢ (if e = 0 then ↑m else -↑m) = 0 ↔ m = 0 -/ split_ifs <;> omega
  have h4 : ‖x‖ ^ 2 = ‖ze x‖ ^ 2 + x 2 ^ 2 := by simpa [show ze 0 = 0 by simp [ze]] using nsq x 0
  have h5 (u v : ℝ) : √(u / ((if m = 0 then 4 else 2) * π * v)) = sq2 m * √(u / (4 * π * v)) := by
    unfold sq2; split_ifs; simp; rw [← Real.sqrt_mul (by norm_num)]; congr 1; /-> h✝ : ¬m = 0  ⊢ u / (2 * π * v) = 2 * (u / (4 * π * v)) -/ ring
  simp only [solidHarmonic, h1, h2, h3, h4, h5]
  --> ⊢ sq2 m * √((2 * ↑l + 1) * ↑(l - m).factorial / (4 * π * ↑(l + m).factorial)) * (legendreFactor m (x.ofLp 2) (‖ze x‖ ^ 2 + x.ofLp 2 ^ 2) (l - m) * ((if e = 0 then 1 else -Complex.I) * (↑(x.ofLp 0) + ↑(x.ofLp 1) * Complex.I) ^ m).re) = Th e m x * ∑ x_1 ∈ range ((l - m) / 2 + 1), harc l m x_1 * (rh x_1 x * x.ofLp 2 ^ (l - m - 2 * x_1))
  rw [leg_eq _ _ _ _ ((l - m) / 2 + 1) (by omega)]
  --> ⊢ … * ((∑ j ∈ range ((l - m) / 2 + 1), legc m (l - m) j * ((‖ze x‖ ^ 2) ^ j * x.ofLp 2 ^ (l - m - 2 * j))) * …) = …
  simp only [Th, part, om, harc, rh, cpi, fact, mul_sum, sum_mul, pow_mul]; unfold ze; sring

theorem hi_off {m n} (ha : 0 < a) (hb : 0 < b) (he : Ok e n) (he' : e' < 2) (l c X Z) :
    HI (fun x => solidHarmonic l (sm e n) (x - pt X Z) * ga b (pt X Z) x * ch e' m a c x)
      (if e = e' then ∑ j ∈ range ((l - n) / 2 + 1), sq2 n * sq2 m * harc l n j * tov e n m j b X a * zov (l - n - 2 * j) b Z a c else 0) := by
  refine (HI.sum (range ((l - n) / 2 + 1)) fun j _ => ((hi_tov (add_pos hb ha) he.1 he' n m j X).split
    (hi_zov (add_pos hb ha) (l - n - 2 * j) Z c)).mul (sq2 n * sq2 m * harc l n j)).congr (fun x => ?_) ?_
  --> x : Space
  --> ⊢ … = ∑ i ∈ range ((l - n) / 2 + 1), sq2 n * sq2 m * harc l n i * (part e ((ze x - ↑X) ^ n) * part e' (ze x ^ m) * ‖ze x - ↑X‖ ^ (2 * i) * (rexp (-b * ‖ze x - ↑X‖ ^ 2) * rexp (-a * ‖ze x‖ ^ 2)) * ((x.ofLp 2 - Z) ^ (l - n - 2 * i) * (rexp (-b * (x.ofLp 2 - Z) ^ 2) * rexp (-a * (x.ofLp 2 - c) ^ 2))))
  · simp [harm_eq he, mul_sum, sum_mul, ch, Th, rp00, ga_eq, rh, ze_sub]; sring
  --> ⊢ … = ∑ i ∈ range ((l - n) / 2 + 1), sq2 n * sq2 m * harc l n i * ((if e = e' then tov e n m i b X a else 0) * zov (l - n - 2 * i) b Z a c)
  · split_ifs; sring; /-> h✝ : ¬e = e'  ⊢ 0 = ∑ x ∈ range ((l - n) / 2 + 1), sq2 n * sq2 m * harc l n x * (0 * zov (l - n - 2 * x) b Z a c) -/ simp

/-! Complex primitives -/
def cp (i j : ℕ) (a c : ℝ) (x : Space) : ℂ := ze x ^ i * conj (ze x) ^ j * ga a (pt 0 c) x

theorem hi_cov (hp : 0 < a + b) (i j i' j' c d) : HI (fun x => cp i j a c x * cp i' j' b d x)
    (if i + i' = j + j' then (ovl (i + i') 0 a c 0 b d : ℝ) else 0) := by
  obtain ⟨v, hv, h⟩ := hi_ovl hp (i + i') 0 0 c d
  --> v : ℝ
  --> hv : HI (fun x => (x - c) ^ 0 * (x - d) ^ 0 * (rexp (-a * (x - c) ^ 2) * rexp (-b * (x - d) ^ 2))) v
  --> h : ovl (i + i') 0 a c 0 b d = π / (a + b) * (↑(i + i').factorial * (1 / (a + b)) ^ (i + i')) * v
  refine ((hi_cmom hp (i + i') (j + j')).split hv.ofReal).congr (fun x => ?_) ?_
  --> x : Space
  --> ⊢ cp i j a c x * cp i' j' b d x = ze x ^ (i + i') * (starRingEnd ℂ) (ze x) ^ (j + j') * ↑(rexp (-(a + b) * ‖ze x‖ ^ 2)) * ↑((x.ofLp 2 - c) ^ 0 * (x.ofLp 2 - d) ^ 0 * (rexp (-a * (x.ofLp 2 - c) ^ 2) * rexp (-b * (x.ofLp 2 - d) ^ 2)))
  · simp only [cp, ga_eq, neg_add, add_mul, Real.exp_add, ze_pt, pt_two, Complex.ofReal_zero, sub_zero, Complex.ofReal_mul, pow_zero, Complex.ofReal_one]; /-> ⊢ ze x ^ i * (starRingEnd ℂ) (ze x) ^ j * (↑(rexp (-a * ‖ze x‖ ^ 2)) * ↑(rexp (-a * (x.ofLp 2 - c) ^ 2))) * (ze x ^ i' * (starRingEnd ℂ) (ze x) ^ j' * (↑(rexp (-b * ‖ze x‖ ^ 2)) * ↑(rexp (-b * (x.ofLp 2 - d) ^ 2)))) = … * (↑(rexp (-a * ‖ze x‖ ^ 2)) * ↑(rexp (-b * ‖ze x‖ ^ 2))) * (1 * 1 * (↑(rexp (-a * (x.ofLp 2 - c) ^ 2)) * ↑(rexp (-b * (x.ofLp 2 - d) ^ 2)))) -/ ring
  --> ⊢ … = (if i + i' = j + j' then ↑(π / (a + b) * (↑(i + i').factorial * (1 / (a + b)) ^ (i + i'))) else 0) * ↑v
  · rw [h]; /-> ⊢ (if i + i' = j + j' then ↑(π / (a + b) * … * v) else 0) = (if i + i' = j + j' then ↑(π / (a + b) * (↑(i + i').factorial * (1 / (a + b)) ^ (i + i'))) else 0) * ↑v -/ split_ifs <;> simp

theorem hi_conv (hp : 0 < g + q) (i j Q) (x : Space) : HI (fun y => (ga g x y : ℂ) * cp i j q Q y)
    (∑ k ∈ range (min i j + 1), (π / (g + q) * √(π / (g + q)) * (bino i k * bino j k * fact k * (1 / (g + q)) ^ k) *
      (g / (g + q)) ^ (i - k + (j - k)) : ℝ) * cp (i - k) (j - k) (g * q / (g + q)) Q x) := by
  refine (((hi_cmast hp i j ((g / (g + q) : ℝ) * ze x)).split (hi_zov hp 0 (x 2) Q).ofReal).mul
    (Real.exp (-(g * q / (g + q)) * ‖ze x‖ ^ 2) : ℝ)).congr (fun y => ?_) ?_
  --> y : Space
  --> ⊢ ↑(ga g x y) * cp i j q Q y = ↑(rexp (-(g * q / (g + q)) * ‖ze x‖ ^ 2)) * (ze y ^ i * (starRingEnd ℂ) (ze y) ^ j * ↑(rexp (-(g + q) * ‖ze y - ↑(g / (g + q)) * ze x‖ ^ 2)) * ↑((y.ofLp 2 - x.ofLp 2) ^ 0 * (rexp (-g * (y.ofLp 2 - x.ofLp 2) ^ 2) * rexp (-q * (y.ofLp 2 - Q) ^ 2))))
  · have := congrArg Complex.ofReal (cprod hp.ne' (ze x) (ze y))
    --> this : ↑(rexp (-g * ‖ze y - ze x‖ ^ 2) * rexp (-q * ‖ze y‖ ^ 2)) = ↑(rexp (-(g * q / (g + q)) * ‖ze x‖ ^ 2) * rexp (-(g + q) * ‖ze y - ↑(g / (g + q)) * ze x‖ ^ 2))
    simp only [cp, ga_eq, ze_pt, pt_two, Complex.ofReal_zero, sub_zero, Complex.ofReal_mul, pow_zero, Complex.ofReal_one] at this ⊢
    --> this : ↑(rexp (-g * ‖ze y - ze x‖ ^ 2)) * ↑(rexp (-q * ‖ze y‖ ^ 2)) = ↑(rexp (-(g * q / (g + q)) * ‖ze x‖ ^ 2)) * ↑(rexp …)
    --> ⊢ ↑(rexp (-g * ‖ze y - ze x‖ ^ 2)) * ↑(rexp (-g * (y.ofLp 2 - x.ofLp 2) ^ 2)) * (… * (↑(rexp (-q * ‖ze y‖ ^ 2)) * ↑(rexp (-q * (y.ofLp 2 - Q) ^ 2)))) = ↑(rexp (-(g * q / (g + q)) * ‖ze x‖ ^ 2)) * (ze y ^ i * (starRingEnd ℂ) (ze y) ^ j * … * (1 * (↑(rexp (-g * (y.ofLp 2 - x.ofLp 2) ^ 2)) * ↑(rexp (-q * (y.ofLp 2 - Q) ^ 2)))))
    linear_combination (ze y ^ i * conj (ze y) ^ j * (Real.exp (-g * (y 2 - x 2) ^ 2) : ℝ) * (Real.exp (-q * (y 2 - Q) ^ 2) : ℝ)) * this
  --> ⊢ ∑ k ∈ range (min i j + 1), … = ↑(rexp (-(g * q / (g + q)) * ‖ze x‖ ^ 2)) * ((↑(π / (g + q)) * ∑ k ∈ range (min i j + 1), ↑(bino i k * bino j k * fact k * (1 / (g + q)) ^ k) * ((↑(g / (g + q)) * ze x) ^ (i - k) * (starRingEnd ℂ) (↑(g / (g + q)) * ze x) ^ (j - k))) * ↑(zov 0 g (x.ofLp 2) q Q))
  · have (u v s : ℝ) : zmom 0 0 u v s = 1 := by simp [zmom, bino]; rw [gmom]; /-> ⊢ (if 0 = 0 then 1 else if 0 = 1 then 0 else ↑(0 - 1) * s * gmom (0 - 2) s) = 1 -/ simp
    simp only [zov, this, gpk, cpi, cp, ga_eq, ze_pt, pt_two, Complex.ofReal_zero, sub_zero, Complex.ofReal_mul, mul_sum, sum_mul, map_mul,
      Complex.conj_ofReal, Complex.ofReal_pow, Complex.ofReal_one]
    sring

def CR {E : Type*} [NormedAddCommGroup E] [MeasurableSpace E] (f : E → ℂ) : Prop := Rapid (fun x => (f x).re) ∧ Rapid fun x => (f x).im

theorem cr_cp (ha : 0 < a) (i j c) : CR (cp i j a c) := by
  have h (w) := ((trial_ga ha (pt 0 c)).mul_tempered (temp_mono i j w)).rapid
  --> h : ∀ (w : ℂ), Rapid fun x => ga a (pt 0 c) x * (w * (ze x ^ i * (starRingEnd ℂ) (ze x) ^ j)).re
  constructor
  --> ⊢ Rapid fun x => (cp i j a c x).re
  · convert h 1 using 2; simp [cp]; /-> x✝ : Space  ⊢ ((ze x✝ ^ i).re * ((starRingEnd ℂ) (ze x✝) ^ j).re - (ze x✝ ^ i).im * ((starRingEnd ℂ) (ze x✝) ^ j).im) * ga a (pt 0 c) x✝ = ga a (pt 0 c) x✝ * ((ze x✝ ^ i).re * ((starRingEnd ℂ) (ze x✝) ^ j).re - (ze x✝ ^ i).im * ((starRingEnd ℂ) (ze x✝) ^ j).im) -/ ring
  --> ⊢ Rapid fun x => (cp i j a c x).im
  · convert h (-Complex.I) using 2; simp [cp]; /-> x✝ : Space  ⊢ ((ze x✝ ^ i).re * ((starRingEnd ℂ) (ze x✝) ^ j).im + (ze x✝ ^ i).im * ((starRingEnd ℂ) (ze x✝) ^ j).re) * ga a (pt 0 c) x✝ = ga a (pt 0 c) x✝ * ((ze x✝ ^ i).re * ((starRingEnd ℂ) (ze x✝) ^ j).im + (ze x✝ ^ i).im * ((starRingEnd ℂ) (ze x✝) ^ j).re) -/ ring

theorem CR.int {E : Type*} [NormedAddCommGroup E] [NormedSpace ℝ E] [MeasureSpace E] [BorelSpace E] [FiniteDimensional ℝ E]
    [(volume : Measure E).IsAddHaarMeasure] {f : E → ℂ} (h : CR f) {w : E → ℝ} (hw : Weight w) : Integrable fun x => (w x : ℂ) * f x := by
  rw [← Integrable.re_im_iff]
  --> ⊢ Integrable (fun x => RCLike.re (↑(w x) * f x)) volume ∧ Integrable (fun x => RCLike.im (↑(w x) * f x)) volume
  simpa using And.intro (hw.mul_rapid h.1).integrable (hw.mul_rapid h.2).integrable

theorem CR.pair {f g : Space → ℂ} (h : CR f) (k : CR g) : CR fun y : Config 2 => f (y 0) * g (y 1) :=
  ⟨(h.1.pair k.1).sub (h.2.pair k.2), (h.1.pair k.2).add (h.2.pair k.1)⟩

theorem hi_eri (hp : 0 < p) (hq : 0 < q) (hg : 0 ≤ g) (i j c d P Q) :
    HI (fun y : Config 2 => (ga g (y 0) (y 1) : ℂ) * (cp i j p P (y 0) * cp c d q Q (y 1)))
      (if i + c = j + d then (etra (i + c) c d p q g * Real.exp (eexp p q g * (P - Q) ^ 2) : ℝ) else 0) := by
  have hI := ((cr_cp hp i j P).pair (cr_cp hq c d Q)).int (w := fun y => ga g (y 0) (y 1)) (by unfold ga; /-> ⊢ Weight fun y => rexp (-g * ‖y 1 - y 0‖ ^ 2) -/ exact Tempered.weight (by fun_prop (disch := positivity)))
  --> hI : Integrable (fun x => ↑(ga g (x 0) (x 1)) * (cp i j p P (x 0) * cp c d q Q (x 1))) volume
  refine ⟨hI, ?_⟩
  --> ⊢ ∫ (x : Config 2), ↑(ga g (x 0) (x 1)) * (cp i j p P (x 0) * cp c d q Q (x 1)) = if i + c = j + d then … else 0
  have mp := (volume_preserving_finTwoArrow Space).symm
  --> mp : MeasurePreserving (⇑MeasurableEquiv.finTwoArrow.symm) volume volume
  rw [← mp.integral_comp', Measure.volume_eq_prod, integral_prod _ (by exact (mp.integrable_comp_emb (MeasurableEquiv.measurableEmbedding _)).2 hI)]
  --> ⊢ ∫ (x : Space) (y : Space), ↑(ga g (MeasurableEquiv.finTwoArrow.symm (x, y) 0) (MeasurableEquiv.finTwoArrow.symm (x, y) 1)) * (cp i j p P (MeasurableEquiv.finTwoArrow.symm (x, y) 0) * cp c d q Q (MeasurableEquiv.finTwoArrow.symm (x, y) 1)) = …
  have hgq : 0 < g + q := by linarith
  refine ((HI.sum (range (min c d + 1)) fun k _ => (hi_cov (a := p) (b := g * q / (g + q)) (by positivity) i j (c - k) (d - k) P Q).mul
    (π / (g + q) * √(π / (g + q)) * (bino c k * bino d k * fact k * (1 / (g + q)) ^ k) * (g / (g + q)) ^ (c - k + (d - k)) : ℝ)).congr (fun x => ?_) ?_).2
  --> x : Space
  --> ⊢ ∫ (y : Space), … = ∑ i_1 ∈ range (min c d + 1), ↑(π / (g + q) * √(π / (g + q)) * (bino c i_1 * bino d i_1 * fact i_1 * (1 / (g + q)) ^ i_1) * (g / (g + q)) ^ (c - i_1 + (d - i_1))) * (cp i j p P x * cp (c - i_1) (d - i_1) (g * q / (g + q)) Q x)
  · refine (((hi_conv hgq c d Q x).mul (cp i j p P x)).congr (fun y => ?_) ?_).2
    --> y : Space  ⊢ … = cp i j p P x * (↑(ga g x y) * cp c d q Q y)
    · simp; /-> ⊢ ↑(ga g x y) * (cp i j p P x * cp c d q Q y) = cp i j p P x * (↑(ga g x y) * cp c d q Q y) -/ ring
    --> ⊢ … = cp i j p P x * ∑ k ∈ range (min c d + 1), ↑(π / (g + q) * √(π / (g + q)) * (bino c k * bino d k * fact k * (1 / (g + q)) ^ k) * (g / (g + q)) ^ (c - k + (d - k))) * cp (c - k) (d - k) (g * q / (g + q)) Q x
    · rw [mul_sum]; /-> ⊢ … = ∑ i_1 ∈ range (min c d + 1), cp i j p P x * (↑(π / (g + q) * √(π / (g + q)) * (bino c i_1 * bino d i_1 * fact i_1 * (1 / (g + q)) ^ i_1) * (g / (g + q)) ^ (c - i_1 + (d - i_1))) * cp (c - i_1) (d - i_1) (g * q / (g + q)) Q x) -/ sring
  --> ⊢ (if i + c = j + d then … else 0) = ∑ i_1 ∈ range (min c d + 1), ↑(π / (g + q) * √(π / (g + q)) * (bino c i_1 * bino d i_1 * fact i_1 * (1 / (g + q)) ^ i_1) * (g / (g + q)) ^ (c - i_1 + (d - i_1))) * if i + (c - i_1) = j + (d - i_1) then ↑(ovl (i + (c - i_1)) 0 p P 0 (g * q / (g + q)) Q) else 0
  · split_ifs with h
    --> h : i + c = j + d
    --> ⊢ ↑(etra (i + c) c d p q g * rexp (eexp p q g * (P - Q) ^ 2)) = ∑ i_1 ∈ range (min c d + 1), ↑(π / (g + q) * √(π / (g + q)) * (bino c i_1 * bino d i_1 * fact i_1 * (1 / (g + q)) ^ i_1) * (g / (g + q)) ^ (c - i_1 + (d - i_1))) * if i + (c - i_1) = j + (d - i_1) then ↑(ovl (i + (c - i_1)) 0 p P 0 (g * q / (g + q)) Q) else 0
    · simp only [etra, eang, mul_sum, sum_mul, Complex.ofReal_sum]
      refine sum_congr rfl fun k hk => ?_
      --> k : ℕ;  hk : k ∈ range (min c d + 1)  ⊢ (long)
      rw [mem_range] at hk
      --> hk : k < min c d + 1  ⊢ (long)
      rw [if_pos (by omega), ← Complex.ofReal_mul, show i + (c - k) = i + c - k by omega]; congr 1
      simp only [ovl, add_zero, if_true, ecoef, factpi, cpi, eexp]
      generalize 1 / (p + g * q / (g + q)) = r; generalize g * q / (g + q) = t
      --> r t : ℝ  ⊢ (long)
      rw [show -(p * r * (P - Q) * t * (P - Q)) = -(p * r * t) * (P - Q) ^ 2 by ring]; ring
    --> h : ¬i + c = j + d
    --> ⊢ 0 = ∑ i_1 ∈ range (min c d + 1), ↑(π / (g + q) * √(π / (g + q)) * (bino c i_1 * bino d i_1 * fact i_1 * (1 / (g + q)) ^ i_1) * (g / (g + q)) ^ (c - i_1 + (d - i_1))) * if i + (c - i_1) = j + (d - i_1) then ↑(ovl (i + (c - i_1)) 0 p P 0 (g * q / (g + q)) Q) else 0
    · refine (sum_eq_zero fun k hk => ?_).symm
      --> k : ℕ;  hk : k ∈ range (min c d + 1)
      --> ⊢ (↑(π / (g + q) * √(π / (g + q)) * (bino c k * bino d k * fact k * (1 / (g + q)) ^ k) * (g / (g + q)) ^ (c - k + (d - k))) * if i + (c - k) = j + (d - k) then ↑(ovl (i + (c - k)) 0 p P 0 (g * q / (g + q)) Q) else 0) = 0
      rw [mem_range] at hk; /-> hk : k < min c d + 1 -/ rw [if_neg (by omega), mul_zero]
end Mu
end
end

-- Module RadN
def RadN.Facts : Prop :=
  ((∀ «g» : ℕ, «g» < (6 : ℕ) → ((Numerics.«rgx» «g» (0 : ℕ)) = (0 : ℝ))) ∧ (((0 : ℝ) < Numerics.«rbet») ∧ ((∀ «g» : ℕ, «g» < (6 : ℕ) → ((0 : ℝ) < (Numerics.«rgx» «g» (Numerics.«rgN» «g»)))) ∧ (∀ «g» : ℕ, «g» < (6 : ℕ) → (∀ «k» : ℕ, «k» < (Numerics.«rgN» «g») → (((0 : ℝ) ≤ … (the rest restates the numerics in Lean)
section
namespace Mu
open Numerics
theorem rfm_eq : rfm = rfm_raw := by
  funext g l j k
  --> g l j k : ℕ  ⊢ rfm g l j k = rfm_raw g l j k
  refine ite_eq_right_iff.2 fun h => ?_
  --> h : k < rfm_n g l ∧ rfm_b (rfm_o ((0 * 6 + g) * 10 + l) + (j * rfm_n g l + k)) = (0 * 6 + g) * 10 + l ∧ rfm_p0 ((0 * 6 + g) * 10 + l) = g ∧ rfm_p1 ((0 * 6 + g) * 10 + l) = l
  --> ⊢ rfm_t (rfm_o ((0 * 6 + g) * 10 + l) + (j * rfm_n g l + k)) = rfm_raw g l j k
  simp only [rfm_t, h.2, Nat.add_sub_cancel_left, memo_div h.1, memo_mod h.1]
theorem rlin_eq : rlin = rlin_raw := by
  funext g l j i
  --> g l j i : ℕ  ⊢ rlin g l j i = rlin_raw g l j i
  refine ite_eq_right_iff.2 fun h => ?_
  --> h : i < rlin_n g l ∧ rlin_b (rlin_o ((0 * 6 + g) * 10 + l) + (j * rlin_n g l + i)) = (0 * 6 + g) * 10 + l ∧ rlin_p0 ((0 * 6 + g) * 10 + l) = g ∧ rlin_p1 ((0 * 6 + g) * 10 + l) = l
  --> ⊢ rlin_t (rlin_o ((0 * 6 + g) * 10 + l) + (j * rlin_n g l + i)) = rlin_raw g l j i
  simp only [rlin_t, h.2, Nat.add_sub_cancel_left, memo_div h.1, memo_mod h.1]
end Mu
end

-- Module BasN
def BasN.Facts : Prop :=
  (∀ «m» : ℕ, «m» < Numerics.«nsec» → (((Numerics.«nbo» «m») ≤ (Numerics.«nob» «m»)) ∧ (((Numerics.«nbo» «m») ≤ (Numerics.«ngp» «m»)) ∧ (((Numerics.«ngp» «m») ≤ (Numerics.«nax» «m»)) ∧ (∀ «i» : ℕ, «i» < (Numerics.«nax» «m») → ((0 : ℝ) < (Numerics.«axA» «m» «i»))))))) ∧
  (∀ … (the rest restates the numerics in Lean)
section
namespace Mu
open Numerics
end Mu
end

-- Module BazN
def BazN.Facts : Prop :=
  ((∀ «i» : ℕ, «i» < Numerics.«nvg» → ((0 : ℝ) ≤ (Numerics.«vgA» «i»))) ∧ (∀ «i» : ℕ, «i» < Numerics.«nlev» → (((0 : ℝ) < (Numerics.«keA» «i»)) ∧ ((0 : ℝ) < (Numerics.«keC» «i»))))) ∧
  (((0 : ℝ) ≤ (Numerics.«vmx» Numerics.«nvx»)) ∧ (((0 : ℝ) < Numerics.«vtl») ∧ ((((1 : ℝ) … (the rest restates the numerics in Lean)
section
namespace Mu
open Numerics
theorem bzE_eq : bzE = bzE_raw := by
  funext M t u
  --> M t u : ℕ  ⊢ bzE M t u = bzE_raw M t u
  refine ite_eq_right_iff.2 fun h => ?_
  --> h : u < bzE_n M ∧ bzE_b (bzE_o (0 * nbz + M) + (t * bzE_n M + u)) = 0 * nbz + M ∧ bzE_p0 (0 * nbz + M) = M
  --> ⊢ bzE_t (bzE_o (0 * nbz + M) + (t * bzE_n M + u)) = bzE_raw M t u
  simp only [bzE_t, h.2, Nat.add_sub_cancel_left, memo_div h.1, memo_mod h.1]
theorem bzX_eq : bzX = bzX_raw := by
  funext M e k t
  --> M e k t : ℕ  ⊢ bzX M e k t = bzX_raw M e k t
  refine ite_eq_right_iff.2 fun h => ?_
  --> h : t < bzX_n M e ∧ bzX_b (bzX_o ((0 * nbz + M) * 2 + e) + (k * bzX_n M e + t)) = (0 * nbz + M) * 2 + e ∧ bzX_p0 ((0 * nbz + M) * 2 + e) = M ∧ bzX_p1 ((0 * nbz + M) * 2 + e) = e
  --> ⊢ bzX_t (bzX_o ((0 * nbz + M) * 2 + e) + (k * bzX_n M e + t)) = bzX_raw M e k t
  simp only [bzX_t, h.2, Nat.add_sub_cancel_left, memo_div h.1, memo_mod h.1]
theorem bzT_eq : bzT = bzT_raw := by
  funext M e k p i
  --> M e k p i : ℕ  ⊢ bzT M e k p i = bzT_raw M e k p i
  refine ite_eq_right_iff.2 fun h => ?_
  --> h : i < bzT_n M e k ∧ bzT_b (bzT_o (((0 * nbz + M) * 2 + e) * bzK 0 + k) + (p * bzT_n M e k + i)) = ((0 * nbz + M) * 2 + e) * bzK 0 + k ∧ bzT_p0 (((0 * nbz + M) * 2 + e) * bzK 0 + k) = M ∧ bzT_p1 (((0 * nbz + M) * 2 + e) * bzK 0 + k) = e ∧ bzT_p2 (((0 * nbz + M) * 2 + e) * bzK 0 + k) = k
  --> ⊢ bzT_t (bzT_o (((0 * nbz + M) * 2 + e) * bzK 0 + k) + (p * bzT_n M e k + i)) = bzT_raw M e k p i
  simp only [bzT_t, h.2, Nat.add_sub_cancel_left, memo_div h.1, memo_mod h.1]
theorem bzY_eq : bzY = bzY_raw := by
  funext M e k t
  --> M e k t : ℕ  ⊢ bzY M e k t = bzY_raw M e k t
  refine ite_eq_right_iff.2 fun h => ?_
  --> h : t < bzY_n M e ∧ bzY_b (bzY_o ((0 * nbz + M) * 2 + e) + (k * bzY_n M e + t)) = (0 * nbz + M) * 2 + e ∧ bzY_p0 ((0 * nbz + M) * 2 + e) = M ∧ bzY_p1 ((0 * nbz + M) * 2 + e) = e
  --> ⊢ bzY_t (bzY_o ((0 * nbz + M) * 2 + e) + (k * bzY_n M e + t)) = bzY_raw M e k t
  simp only [bzY_t, h.2, Nat.add_sub_cancel_left, memo_div h.1, memo_mod h.1]
theorem bzW_eq : bzW = bzW_raw := by
  funext M e t k
  --> M e t k : ℕ  ⊢ bzW M e t k = bzW_raw M e t k
  refine ite_eq_right_iff.2 fun h => ?_
  --> h : k < bzW_n M e ∧ bzW_b (bzW_o ((0 * nbz + M) * 2 + e) + (t * bzW_n M e + k)) = (0 * nbz + M) * 2 + e ∧ bzW_p0 ((0 * nbz + M) * 2 + e) = M ∧ bzW_p1 ((0 * nbz + M) * 2 + e) = e
  --> ⊢ bzW_t (bzW_o ((0 * nbz + M) * 2 + e) + (t * bzW_n M e + k)) = bzW_raw M e t k
  simp only [bzW_t, h.2, Nat.add_sub_cancel_left, memo_div h.1, memo_mod h.1]
end Mu
end

-- Module SdpN
def SdpN.Facts : Prop :=
  (∀ «c» : ℕ, «c» < (3 : ℕ) → (∀ «p» : ℕ, «p» < Numerics.«nor» → (∀ «q» : ℕ, «q» < Numerics.«nor» → ((Numerics.«nzb» ≤ (Numerics.«zbl» «c» «p» «q»)) ∨ (((Numerics.«zps» «c» «p» «q») < (Numerics.«zsz» «c» (Numerics.«zbl» «c» «p» «q»))) ∧ (((1 : ℕ) ≤ ((Numerics.«isO» «p») + … (the rest restates the numerics in Lean)
section
namespace Mu
open Numerics
theorem zfx_eq : zfx = zfx_raw := by
  funext t M u v
  --> t M u v : ℕ  ⊢ zfx t M u v = zfx_raw t M u v
  refine ite_eq_right_iff.2 fun h => ?_
  --> h : v < zfx_n t M ∧ zfx_b (zfx_o ((0 * 4 + t) * nzb + M) + (u * zfx_n t M + v)) = (0 * 4 + t) * nzb + M ∧ zfx_p0 ((0 * 4 + t) * nzb + M) = t ∧ zfx_p1 ((0 * 4 + t) * nzb + M) = M
  --> ⊢ zfx_t (zfx_o ((0 * 4 + t) * nzb + M) + (u * zfx_n t M + v)) = zfx_raw t M u v
  simp only [zfx_t, h.2, Nat.add_sub_cancel_left, memo_div h.1, memo_mod h.1]
theorem axS_eq : axS = axS_raw := by
  funext m i j
  --> m i j : ℕ  ⊢ axS m i j = axS_raw m i j
  refine ite_eq_right_iff.2 fun h => ?_
  --> h : j < axS_n m ∧ axS_b (axS_o (0 * nsec + m) + (i * axS_n m + j)) = 0 * nsec + m ∧ axS_p0 (0 * nsec + m) = m
  --> ⊢ axS_t (axS_o (0 * nsec + m) + (i * axS_n m + j)) = axS_raw m i j
  simp only [axS_t, h.2, Nat.add_sub_cancel_left, memo_div h.1, memo_mod h.1]
theorem orS_eq : orS = orS_raw := by
  funext m a b
  --> m a b : ℕ  ⊢ orS m a b = orS_raw m a b
  refine ite_eq_right_iff.2 fun h => ?_
  --> h : b < orS_n m ∧ orS_b (orS_o (0 * nsec + m) + (a * orS_n m + b)) = 0 * nsec + m ∧ orS_p0 (0 * nsec + m) = m
  --> ⊢ orS_t (orS_o (0 * nsec + m) + (a * orS_n m + b)) = orS_raw m a b
  simp only [orS_t, h.2, Nat.add_sub_cancel_left, memo_div h.1, memo_mod h.1]
theorem zfin_eq : zfin = zfin_raw := by
  funext m a b
  --> m a b : ℕ  ⊢ zfin m a b = zfin_raw m a b
  refine ite_eq_right_iff.2 fun h => ?_
  --> h : b < zfin_n m ∧ zfin_b (zfin_o (0 * nsec + m) + (a * zfin_n m + b)) = 0 * nsec + m ∧ zfin_p0 (0 * nsec + m) = m
  --> ⊢ zfin_t (zfin_o (0 * nsec + m) + (a * zfin_n m + b)) = zfin_raw m a b
  simp only [zfin_t, h.2, Nat.add_sub_cancel_left, memo_div h.1, memo_mod h.1]
theorem fgr_eq : fgr = fgr_raw := by
  funext M u v
  --> M u v : ℕ  ⊢ fgr M u v = fgr_raw M u v
  refine ite_eq_right_iff.2 fun h => ?_
  --> h : v < fgr_n M ∧ fgr_b (fgr_o (0 * nzb + M) + (u * fgr_n M + v)) = 0 * nzb + M ∧ fgr_p0 (0 * nzb + M) = M
  --> ⊢ fgr_t (fgr_o (0 * nzb + M) + (u * fgr_n M + v)) = fgr_raw M u v
  simp only [fgr_t, h.2, Nat.add_sub_cancel_left, memo_div h.1, memo_mod h.1]
theorem fco_eq : fco = fco_raw := by
  funext m a i
  --> m a i : ℕ  ⊢ fco m a i = fco_raw m a i
  refine ite_eq_right_iff.2 fun h => ?_
  --> h : i < fco_n m ∧ fco_b (fco_o (0 * nsec + m) + (a * fco_n m + i)) = 0 * nsec + m ∧ fco_p0 (0 * nsec + m) = m
  --> ⊢ fco_t (fco_o (0 * nsec + m) + (a * fco_n m + i)) = fco_raw m a i
  simp only [fco_t, h.2, Nat.add_sub_cancel_left, memo_div h.1, memo_mod h.1]
end Mu
end

-- Module OneN
def OneN.Facts : Prop :=
  (((0 : ℝ) < Numerics.«thet») ∧ (((0 : ℝ) < Numerics.«del1») ∧ (((0 : ℝ) ≤ Numerics.«delB») ∧ ((Numerics.«del1» ≤ (((Numerics.«rgv» (0 : ℕ)) + (Numerics.«rgv» (1 : ℕ))) + (Numerics.«rgv» (2 : ℕ)))) ∧ (((((((Numerics.«rtau» (0 : ℕ)) + (Numerics.«rtau» (1 : ℕ))) + … (the rest restates the numerics in Lean)
section
namespace Mu
open Numerics
theorem atA_eq : atA = atA_raw := by
  funext g m i t
  --> g m i t : ℕ  ⊢ atA g m i t = atA_raw g m i t
  refine ite_eq_right_iff.2 fun h => ?_
  --> h : t < atA_n g m ∧ atA_b (atA_o ((0 * 5 + g) * nsec + m) + (i * atA_n g m + t)) = (0 * 5 + g) * nsec + m ∧ atA_p0 ((0 * 5 + g) * nsec + m) = g ∧ atA_p1 ((0 * 5 + g) * nsec + m) = m
  --> ⊢ atA_t (atA_o ((0 * 5 + g) * nsec + m) + (i * atA_n g m + t)) = atA_raw g m i t
  simp only [atA_t, h.2, Nat.add_sub_cancel_left, memo_div h.1, memo_mod h.1]
theorem atC_eq : atC = atC_raw := by
  funext g m i t
  --> g m i t : ℕ  ⊢ atC g m i t = atC_raw g m i t
  refine ite_eq_right_iff.2 fun h => ?_
  --> h : t < atC_n g m ∧ atC_b (atC_o ((0 * 5 + g) * nsec + m) + (i * atC_n g m + t)) = (0 * 5 + g) * nsec + m ∧ atC_p0 ((0 * 5 + g) * nsec + m) = g ∧ atC_p1 ((0 * 5 + g) * nsec + m) = m
  --> ⊢ atC_t (atC_o ((0 * 5 + g) * nsec + m) + (i * atC_n g m + t)) = atC_raw g m i t
  simp only [atC_t, h.2, Nat.add_sub_cancel_left, memo_div h.1, memo_mod h.1]
theorem atW_eq : atW = atW_raw := …  -- left out, as it's much like another proof
theorem atO3_eq : atO3 = atO3_raw := by
  funext m g h i j
  --> m g h i j : ℕ  ⊢ atO3 m g h i j = atO3_raw m g h i j
  refine ite_eq_right_iff.2 fun h => ?_
  --> h : j < atO3_n m g h✝ ∧ atO3_b (atO3_o (((0 * nsec + m) * 5 + g) * 5 + h✝) + (i * atO3_n m g h✝ + j)) = ((0 * nsec + m) * 5 + g) * 5 + h✝ ∧ atO3_p0 (((0 * nsec + m) * 5 + g) * 5 + h✝) = m ∧ atO3_p1 (((0 * nsec + m) * 5 + g) * 5 + h✝) = g ∧ atO3_p2 (((0 * nsec + m) * 5 + g) * 5 + h✝) = h✝
  --> ⊢ atO3_t (atO3_o (((0 * nsec + m) * 5 + g) * 5 + h✝) + (i * atO3_n m g h✝ + j)) = atO3_raw m g h✝ i j
  simp only [atO3_t, h.2, Nat.add_sub_cancel_left, memo_div h.1, memo_mod h.1]
theorem atO4_eq : atO4 = atO4_raw := …  -- left out, as it's much like another proof
theorem atO5_eq : atO5 = atO5_raw := by
  funext m i j
  --> m i j : ℕ  ⊢ atO5 m i j = atO5_raw m i j
  refine ite_eq_right_iff.2 fun h => ?_
  --> h : j < atO5_n m ∧ atO5_b (atO5_o (0 * nsec + m) + (i * atO5_n m + j)) = 0 * nsec + m ∧ atO5_p0 (0 * nsec + m) = m
  --> ⊢ atO5_t (atO5_o (0 * nsec + m) + (i * atO5_n m + j)) = atO5_raw m i j
  simp only [atO5_t, h.2, Nat.add_sub_cancel_left, memo_div h.1, memo_mod h.1]
theorem tgW_eq : tgW = tgW_raw := …  -- left out, as it's much like another proof
theorem tgO_eq : tgO = tgO_raw := by
  funext m q j
  --> m q j : ℕ  ⊢ tgO m q j = tgO_raw m q j
  refine ite_eq_right_iff.2 fun h => ?_
  --> h : j < tgO_n m ∧ tgO_b (tgO_o (0 * nsec + m) + (q * tgO_n m + j)) = 0 * nsec + m ∧ tgO_p0 (0 * nsec + m) = m
  --> ⊢ tgO_t (tgO_o (0 * nsec + m) + (q * tgO_n m + j)) = tgO_raw m q j
  simp only [tgO_t, h.2, Nat.add_sub_cancel_left, memo_div h.1, memo_mod h.1]

-- Left out here: 18 repetitive declarations (axB_eq, tgB_eq, tgK_eq, …, Facts).
theorem scT_eq : scT = scT_raw := by
  funext e j m b k x i
  --> e j m b k x i : ℕ  ⊢ scT e j m b k x i = scT_raw e j m b k x i
  refine ite_eq_right_iff.2 fun h => ?_
  --> ⊢ scT_t (scT_o (((((0 * 2 + e) * mfn 0 + j) * nsec + m) * rgn 3 + b) * 2 + k) + (x * scT_n e j m b k + i)) = scT_raw e j m b k x i
  simp only [scT_t, h.2, Nat.add_sub_cancel_left, memo_div h.1, memo_mod h.1]
theorem scZ_eq : scZ = scZ_raw := by
  funext k m b z i
  --> k m b z i : ℕ  ⊢ scZ k m b z i = scZ_raw k m b z i
  refine ite_eq_right_iff.2 fun h => ?_
  --> h : i < scZ_n k m b ∧ scZ_b (scZ_o (((0 * 4 + k) * nsec + m) * rgn 3 + b) + (z * scZ_n k m b + i)) = ((0 * 4 + k) * nsec + m) * rgn 3 + b ∧ scZ_p0 (((0 * 4 + k) * nsec + m) * rgn 3 + b) = k ∧ scZ_p1 (((0 * 4 + k) * nsec + m) * rgn 3 + b) = m ∧ scZ_p2 (((0 * 4 + k) * nsec + m) * rgn 3 + b) = b
  --> ⊢ scZ_t (scZ_o (((0 * 4 + k) * nsec + m) * rgn 3 + b) + (z * scZ_n k m b + i)) = scZ_raw k m b z i
  simp only [scZ_t, h.2, Nat.add_sub_cancel_left, memo_div h.1, memo_mod h.1]
theorem sca_eq : sca = sca_raw := by
  funext e j m w i
  --> e j m w i : ℕ  ⊢ sca e j m w i = sca_raw e j m w i
  refine ite_eq_right_iff.2 fun h => ?_
  --> h : i < sca_n e j m ∧ sca_b (sca_o (((0 * 2 + e) * mfn 0 + j) * nsec + m) + (w * sca_n e j m + i)) = ((0 * 2 + e) * mfn 0 + j) * nsec + m ∧ sca_p0 (((0 * 2 + e) * mfn 0 + j) * nsec + m) = e ∧ sca_p1 (((0 * 2 + e) * mfn 0 + j) * nsec + m) = j ∧ sca_p2 (((0 * 2 + e) * mfn 0 + j) * nsec + m) = m
  --> ⊢ sca_t (sca_o (((0 * 2 + e) * mfn 0 + j) * nsec + m) + (w * sca_n e j m + i)) = sca_raw e j m w i
  simp only [sca_t, h.2, Nat.add_sub_cancel_left, memo_div h.1, memo_mod h.1]
theorem scb_eq : scb = scb_raw := by
  funext e j m w i
  --> e j m w i : ℕ  ⊢ scb e j m w i = scb_raw e j m w i
  refine ite_eq_right_iff.2 fun h => ?_
  --> h : i < scb_n e j m ∧ scb_b (scb_o (((0 * 2 + e) * mfn 0 + j) * nsec + m) + (w * scb_n e j m + i)) = ((0 * 2 + e) * mfn 0 + j) * nsec + m ∧ scb_p0 (((0 * 2 + e) * mfn 0 + j) * nsec + m) = e ∧ scb_p1 (((0 * 2 + e) * mfn 0 + j) * nsec + m) = j ∧ scb_p2 (((0 * 2 + e) * mfn 0 + j) * nsec + m) = m
  --> ⊢ scb_t (scb_o (((0 * 2 + e) * mfn 0 + j) * nsec + m) + (w * scb_n e j m + i)) = scb_raw e j m w i
  simp only [scb_t, h.2, Nat.add_sub_cancel_left, memo_div h.1, memo_mod h.1]
theorem scG_eq : scG = scG_raw := …  -- left out, as it's much like another proof
theorem scu_eq : scu = scu_raw := …  -- left out, as it's much like another proof
theorem nnN_eq : nnN = nnN_raw := …  -- left out, as it's much like another proof
theorem scV_eq : scV = scV_raw := …  -- left out, as it's much like another proof
theorem scU_eq : scU = scU_raw := …  -- left out, as it's much like another proof
theorem scB_eq : scB = scB_raw := …  -- left out, as it's much like another proof
end Mu
end

-- Module LowN
def LowN.Facts : Prop :=
  (((0 : ℝ) < Numerics.«hrd») ∧ (((0 : ℕ) < Numerics.«nwm») ∧ (((Numerics.«wmx» (0 : ℕ)) = (0 : ℝ)) ∧ (((Numerics.«wmx» Numerics.«nwm») = (0 : ℝ)) ∧ ((∀ «u» : ℕ, «u» < (Numerics.«nfp» (0 : ℕ)) → ((Numerics.«fh0» «u») = (0 : ℝ))) ∧ (∀ «a» : ℕ, «a» < (3 : ℕ) → (∀ «i» : ℕ, «i» … (the rest restates the numerics in Lean)
section
namespace Mu
open Numerics
end Mu
end

-- Module RadM
section
noncomputable section
namespace Mu
open MeasureTheory Finset Numerics QM

def gs (n : ℕ) (c a : ℕ → ℝ) (r : ℝ) : ℝ := ∑ i ∈ range n, c i * Real.exp (-a i * r ^ 2)
@[fun_prop] theorem gs_cont (n c a) : Continuous (gs n c a) := by unfold gs; fun_prop
theorem gs_mul (s : ℝ) (n c a r) : gs n (fun i => s * c i) a r = s * gs n c a r := by simp only [gs, mul_sum, mul_assoc]

theorem exists_lam {a b r : ℝ} (h : a ≤ r) (k : r ≤ b) : ∃ t, 0 ≤ t ∧ t ≤ 1 ∧ r = a + t * (b - a) := by
  obtain ⟨s, t, hs, ht, e, rfl⟩ := Icc_subset_segment (𝕜 := ℝ) ⟨h, k⟩
  exact ⟨t, ht, by linarith, by simp only [smul_eq_mul]; linear_combination a * e⟩
theorem exp_conv {t : ℝ} (h : 0 ≤ t) (k : t ≤ 1) (x y : ℝ) : Real.exp ((1 - t) * x + t * y) ≤ (1 - t) * Real.exp x + t * Real.exp y :=
  convexOn_exp.2 trivial trivial (by linarith) h (by ring)
theorem exp_tan (x y : ℝ) : Real.exp x * (1 + (y - x)) ≤ Real.exp y := by
  have := mul_le_mul_of_nonneg_left (Real.add_one_le_exp (y - x)) (Real.exp_pos x).le
  rw [← Real.exp_add, add_sub_cancel] at this; linarith

theorem gs_lo (n : ℕ) (c a : ℕ → ℝ) {x y r : ℝ} (h0 : 0 ≤ x) (h : x ≤ r) (k : r ≤ y) :
    min (gs n c a x) (∑ i ∈ range n, gend (c i) (a i) (x ^ 2) (y ^ 2)) ≤ gs n c a r := by
  obtain ⟨t, t0, t1, e⟩ := exists_lam (pow_le_pow_left₀ h0 h 2) (pow_le_pow_left₀ (h0.trans h) k 2)
  --> t : ℝ;  t0 : 0 ≤ t;  t1 : t ≤ 1;  e : r ^ 2 = x ^ 2 + t * (y ^ 2 - x ^ 2)
  have : (1 - t) * gs n c a x + t * ∑ i ∈ range n, gend (c i) (a i) (x ^ 2) (y ^ 2) ≤ gs n c a r := by
    simp only [gs, mul_sum, ← sum_add_distrib, e]; refine rsum_le fun i _ => ?_
    --> i : ℕ;  x✝ : i < n
    --> ⊢ (1 - t) * (c i * Real.exp (-a i * x ^ 2)) + t * gend (c i) (a i) (x ^ 2) (y ^ 2) ≤ c i * Real.exp (-a i * (x ^ 2 + t * (y ^ 2 - x ^ 2)))
    rcases le_total 0 (c i) with hc | hc
    --> hc : 0 ≤ c i
    · have h1 : gend (c i) (a i) (x ^ 2) (y ^ 2) ≤ _ := min_le_left _ _
      --> h1 : gend (c i) (a i) (x ^ 2) (y ^ 2) ≤ c i * Real.exp (-a i * x ^ 2) * (1 - a i * (y ^ 2 - x ^ 2))
      linarith [mul_le_mul_of_nonneg_left h1 t0, mul_le_mul_of_nonneg_left (exp_tan (-a i * x ^ 2) (-a i * (x ^ 2 + t * (y ^ 2 - x ^ 2)))) hc]
    --> hc : c i ≤ 0
    · have h1 : gend (c i) (a i) (x ^ 2) (y ^ 2) ≤ _ := min_le_right _ _
      --> h1 : gend (c i) (a i) (x ^ 2) (y ^ 2) ≤ c i * Real.exp (-a i * y ^ 2)
      rw [show -a i * (x ^ 2 + t * (y ^ 2 - x ^ 2)) = (1 - t) * (-a i * x ^ 2) + t * (-a i * y ^ 2) by ring]
      --> ⊢ … ≤ c i * Real.exp ((1 - t) * (-a i * x ^ 2) + t * (-a i * y ^ 2))
      linarith [mul_le_mul_of_nonneg_left h1 t0, mul_le_mul_of_nonpos_left (exp_conv t0 t1 (-a i * x ^ 2) (-a i * y ^ 2)) hc]
  generalize ∑ i ∈ range n, gend (c i) (a i) (x ^ 2) (y ^ 2) = B at *
  --> B : ℝ;  this : (1 - t) * gs n c a x + t * B ≤ gs n c a r  ⊢ min (gs n c a x) B ≤ gs n c a r
  linarith [mul_le_mul_of_nonneg_left (min_le_right (gs n c a x) B) t0, mul_le_mul_of_nonneg_left (min_le_left (gs n c a x) B) (sub_nonneg.2 t1)]

theorem gauss_anti {a x r : ℝ} (ha : 0 ≤ a) (h0 : 0 ≤ x) (h : x ≤ r) : Real.exp (-a * r ^ 2) ≤ Real.exp (-a * x ^ 2) :=
  Real.exp_le_exp.2 (mul_le_mul_of_nonpos_left (pow_le_pow_left₀ h0 h 2) (by linarith))
theorem gauss_le {a : ℝ} (ha : 0 ≤ a) (r : ℝ) : Real.exp (-a * r ^ 2) ≤ 1 := Real.exp_le_one_iff.2 (by nlinarith [sq_nonneg r])

theorem gs_tail {n : ℕ} (c : ℕ → ℝ) {a : ℕ → ℝ} (ha : ∀ i < n, 0 ≤ a i) {x r : ℝ} (h0 : 0 ≤ x) (h : x ≤ r) :
    ∑ i ∈ range n, gtail (c i) (a i) (x ^ 2) ≤ gs n c a r := rsum_le fun i hi => by
  --> ⊢ gtail (c i) (a i) (x ^ 2) ≤ c i * Real.exp (-a i * r ^ 2)
  unfold gtail; split_ifs with e; /-> e : a i = 0  ⊢ c i ≤ c i * Real.exp (-a i * r ^ 2) -/ simp [e]
  --> e : ¬a i = 0  ⊢ min 0 (c i * Real.exp (-a i * x ^ 2)) ≤ c i * Real.exp (-a i * r ^ 2)
  rcases le_total 0 (c i) with hc | hc
  --> hc : 0 ≤ c i
  · exact (min_le_left _ _).trans (by positivity)
  --> hc : c i ≤ 0
  · exact (min_le_right _ _).trans (mul_le_mul_of_nonpos_left (gauss_anti (ha i hi) h0 h) hc)

theorem amgm {e : ℝ} (h : 0 < e) (x y : ℝ) : 0 ≤ e * x ^ 2 + 2 * x * y + y ^ 2 / e := by
  rw [show e * x ^ 2 + 2 * x * y + y ^ 2 / e = (e * x + y) ^ 2 / e by field_simp; ring]; positivity

theorem ftc_le {F f G : ℝ → ℝ} {a b : ℝ} (hab : a ≤ b) (hF : ∀ r, HasDerivAt F (f r) r) (hG : Continuous G)
    (h : ∀ r, a ≤ r → r ≤ b → f r ≤ G r) : F b - F a ≤ ∫ r in a..b, G r :=
  intervalIntegral.sub_le_integral_of_hasDeriv_right_of_le hab (fun r _ => (hF r).continuousAt.continuousWithinAt)
    (fun r _ => (hF r).hasDerivWithinAt) hG.integrableOn_Icc fun r hr => h r hr.1.le hr.2.le

theorem cell {y y' G : ℝ → ℝ} {a b p q φ e ε : ℝ} (hy : ∀ r, HasDerivAt y (y' r) r) (hc : Continuous y') (hG : Continuous G)
    (hh : 0 < b - a) (hp : 0 < p) (hε : 0 < ε) (hq : q ^ 2 / ε - q ≤ p / (2 * (b - a) ^ 2))
    (h : ∀ r, a ≤ r → r ≤ b → p * y' r ^ 2 + q * y r ^ 2 + 2 * φ * y r - e ≤ G r) :
    p * (y b - y a) ^ 2 / (b - a) + (q - ε) * (b - a) * (y a ^ 2 + y a * y b + y b ^ 2) / 3 + φ * (b - a) * (y a + y b)
      - (b - a) * (e + φ ^ 2 / (p / (2 * (b - a) ^ 2))) ≤ ∫ r in a..b, G r := by
  obtain ⟨m, hm⟩ : ∃ m, y b = y a + m * (b - a) := ⟨(y b - y a) / (b - a), by field_simp; /-> ⊢ y b = y a + (y b - y a) -/ ring⟩
  have c2 : Continuous fun r => (y' r - m) ^ 2 := by fun_prop
  obtain ⟨D, hD⟩ : ∃ D, ∫ r in a..b, (y' r - m) ^ 2 = D := ⟨_, rfl⟩
  have hβ (r : ℝ) (h1 : a ≤ r) (h2 : r ≤ b) : (y r - (y a + m * (r - a))) ^ 2 ≤ (b - a) * D := by
    obtain ⟨c, hc⟩ : ∃ c, y r = y a + m * (r - a) + c * (b - a) := ⟨(y r - (y a + m * (r - a))) / (b - a), by field_simp; /-> ⊢ y r = y a + m * (r - a) + (y r - (y a + m * (r - a))) -/ ring⟩
    have := ftc_le h1 (fun r => ((hy r).const_mul (2 * c)).fun_sub ((hasDerivAt_id' r).const_mul (2 * c * m + c ^ 2))) c2
      fun r _ _ => by linarith [sq_nonneg (y' r - m - c)]
    --> this : 2 * c * y r - (2 * c * m + c ^ 2) * r - (2 * c * y a - (2 * c * m + c ^ 2) * a) ≤ ∫ (r : ℝ) in a..r, (y' r - m) ^ 2
    have := this.trans (intervalIntegral.integral_mono_interval le_rfl h1 h2 (ae_of_all _ fun _ => sq_nonneg _) (c2.intervalIntegrable _ _))
    --> this : … ≤ ∫ (x : ℝ) in a..b, (y' x - m) ^ 2
    rw [hD, hc] at this; rw [hc]
    --> this : 2 * c * (y a + m * (r - a) + c * (b - a)) - (2 * c * m + c ^ 2) * r - … ≤ D
    --> ⊢ (y a + m * (r - a) + c * (b - a) - (y a + m * (r - a))) ^ 2 ≤ (b - a) * D
    have : c ^ 2 * (b - a) ≤ D := by linarith [mul_le_mul_of_nonneg_left h2 (sq_nonneg c)]
    linarith [mul_le_mul_of_nonneg_left this hh.le]
  have hκ : 0 < p / (2 * (b - a) ^ 2) := by positivity
  have e1 : p = 2 * (b - a) ^ 2 * (p / (2 * (b - a) ^ 2)) := by field_simp
  generalize p / (2 * (b - a) ^ 2) = κ at *
  --> κ : ℝ;  hq : q ^ 2 / ε - q ≤ κ;  hκ : 0 < κ;  e1 : p = 2 * (b - a) ^ 2 * κ
  --> ⊢ … - (b - a) * (e + φ ^ 2 / κ) ≤ ∫ (r : ℝ) in a..b, G r
  have d (r : ℝ) := (hasDerivAt_id' r).sub_const a
  --> d : ∀ (r : ℝ), HasDerivAt (fun x => x - a) 1 r
  have := ftc_le (a := a) (b := b) (G := fun r => G r - p * (y' r - m) ^ 2) (by linarith) (fun r => ((((hy r).const_mul (2 * p * m)).fun_add
    ((d r).const_mul ((q - ε) * y a ^ 2 + 2 * φ * y a - p * m ^ 2 - e - φ ^ 2 / κ - 2 * κ * ((b - a) * D)))).fun_add
    (((d r).fun_pow 2).const_mul (((q - ε) * y a + φ) * m))).fun_add (((d r).fun_pow 3).const_mul ((q - ε) * m ^ 2 / 3))) (by fun_prop) fun r h1 h2 => by
      --> r : ℝ;  h1 : a ≤ r;  h2 : r ≤ b
      --> ⊢ 2 * p * m * y' r + ((q - ε) * y a ^ 2 + 2 * φ * y a - p * m ^ 2 - e - φ ^ 2 / κ - 2 * κ * ((b - a) * D)) * 1 + ((q - ε) * y a + φ) * m * (↑2 * (r - a) ^ (2 - 1) * 1) + (q - ε) * m ^ 2 / 3 * (↑3 * (r - a) ^ (3 - 1) * 1) ≤ G r - p * (y' r - m) ^ 2
      norm_num
      --> ⊢ 2 * p * m * y' r + … + ((q - ε) * y a + φ) * m * (2 * (r - a)) + (q - ε) * m ^ 2 / 3 * (3 * (r - a) ^ 2) ≤ G r - p * (y' r - m) ^ 2
      linear_combination h r h1 h2 + amgm hε (y a + m * (r - a)) (q * (y r - (y a + m * (r - a)))) + amgm hκ (y r - (y a + m * (r - a))) φ +
        mul_le_mul_of_nonneg_right hq (sq_nonneg (y r - (y a + m * (r - a)))) + 2 * mul_le_mul_of_nonneg_left (hβ r h1 h2) hκ.le
  rw [intervalIntegral.integral_sub (hG.intervalIntegrable _ _) ((c2.const_mul p).intervalIntegrable _ _), intervalIntegral.integral_const_mul, hD] at this
  --> this : 2 * p * m * y b + ((q - ε) * y a ^ 2 + 2 * φ * y a - p * m ^ 2 - e - φ ^ 2 / κ - 2 * κ * ((b - a) * D)) * (b - a) + ((q - ε) * y a + φ) * m * (b - a) ^ 2 + (q - ε) * m ^ 2 / 3 * (b - a) ^ 3 - (2 * p * m * y a + ((q - ε) * y a ^ 2 + 2 * φ * y a - p * m ^ 2 - e - φ ^ 2 / κ - 2 * κ * ((b - a) * D)) * (a - a) + ((q - ε) * y a + φ) * m * (a - a) ^ 2 + (q - ε) * m ^ 2 / 3 * (a - a) ^ 3) ≤ (∫ (x : ℝ) in a..b, G x) - p * D
  rw [show p * (y b - y a) ^ 2 / (b - a) = p * m ^ 2 * (b - a) by rw [hm]; field_simp; /-> ⊢ (y a + m * (b - a) - y a) ^ 2 = m ^ 2 * (b - a) ^ 2 -/ ring]
  --> ⊢ p * m ^ 2 * (b - a) + … + φ * (b - a) * (y a + y b) - (b - a) * (e + φ ^ 2 / κ) ≤ ∫ (r : ℝ) in a..b, G r
  rw [hm] at this ⊢
  --> this : 2 * p * m * (y a + m * (b - a)) + … + … + (q - ε) * m ^ 2 / 3 * (b - a) ^ 3 - … ≤ (∫ (x : ℝ) in a..b, G x) - p * D
  --> ⊢ p * m ^ 2 * (b - a) + (q - ε) * (b - a) * (y a ^ 2 + y a * (y a + m * (b - a)) + (y a + m * (b - a)) ^ 2) / 3 + φ * (b - a) * (y a + (y a + m * (b - a))) - (b - a) * (e + φ ^ 2 / κ) ≤ ∫ (r : ℝ) in a..b, G r
  linear_combination this - D * e1

theorem pow_lo {x y r c f : ℝ} (n : ℕ) (h0 : 0 ≤ x) (h : x ≤ r) (k : r ≤ y) (hf : c ≤ f) : min (x ^ n * c) (y ^ n * c) ≤ r ^ n * f := by
  refine le_trans ?_ (mul_le_mul_of_nonneg_left hf (pow_nonneg (h0.trans h) n))
  --> ⊢ min (x ^ n * c) (y ^ n * c) ≤ r ^ n * c
  rcases le_total 0 c with hc | hc
  --> hc : 0 ≤ c
  · exact (min_le_left _ _).trans (by gcongr)
  --> hc : c ≤ 0
  · exact (min_le_right _ _).trans (mul_le_mul_of_nonpos_right (pow_le_pow_left₀ (h0.trans h) k n) hc)

def rF (g l j : ℕ) : ℝ → ℝ := gs (rfn g l) (rfc g l j) (rfa g)
def rW (g : ℕ) : ℝ → ℝ := gs (rgn g) (rgd g) (rga g)
def rV (g : ℕ) (r : ℝ) : ℝ := rtau g * delB - rgv g - rW g r
@[fun_prop] theorem rF_cont (g l j) : Continuous (rF g l j) := gs_cont ..
@[fun_prop] theorem rV_cont (g) : Continuous (rV g) := by unfold rV rW; /-> ⊢ Continuous fun r => rtau g * delB - rgv g - gs (rgn g) (rgd g) (rga g) r -/ fun_prop
@[fun_prop] theorem rwt_cont (g) : Continuous (rwt g) := by unfold rwt; /-> ⊢ Continuous fun r => rtau g - ralp g * Real.exp (-rbet * r ^ 2) -/ fun_prop

theorem dot_sq_le {n : ℕ} (t : ℕ → ℝ) {f d : ℕ → ℝ} (h : ∀ j < n, f j ^ 2 ≤ d j) : dot n t f ^ 2 ≤ (∑ j ∈ range n, t j ^ 2) * ∑ j ∈ range n, d j :=
  (sum_mul_sq_le_sq_mul_sq _ _ _).trans (mul_le_mul_of_nonneg_left (rsum_le h) (by positivity))

theorem rwt_pos (H : RadN.Facts) {g} (hg : g < 6) (r) : 0 < rwt g r := by
  have := H.2.1 g hg; unfold rwt; /-> this : 0 ≤ ralp g ∧ ralp g < rtau g ∧ rgJ g (rgL g) = 0 ∧ 0 < rvt g ∧ ∀ i < rgn g, 0 ≤ rga g i  ⊢ 0 < rtau g - ralp g * Real.exp (-rbet * r ^ 2) -/ nlinarith [gauss_le H.1.2.1.le r, this.1, this.2.1]

theorem rad1 (H : RadN.Facts) {g l} (hg : g < 6) (hl : l < rgL g + 1) {R : ℝ → ℝ} (hR : Test R) :
    0 ≤ radialEnergy (rwt g) (rV g) l R + quad (rgJ g l) (rgM g l) fun j => ∫ r in Set.Ioi 0, r ^ 2 * (r ^ l * rF g l j r * R r) := by
  have wp := rwt_pos H hg
  --> wp : ∀ (r : ℝ), 0 < rwt g r
  obtain ⟨⟨x0, hβ, xN, hx⟩, H2, H3, H4, H5, -⟩ := H
  --> x0 : ∀ g < 6, rgx g 0 = 0;  hβ : 0 < rbet;  xN : ∀ g < 6, 0 < rgx g (rgN g)
  --> hx : ∀ g < 6, ∀ k < rgN g, 0 ≤ rgx g k ∧ 0 < rgh g k
  --> H2 : ∀ g < 6, 0 ≤ ralp g ∧ ralp g < rtau g ∧ rgJ g (rgL g) = 0 ∧ 0 < rvt g ∧ ∀ i < rgn g, 0 ≤ rga g i
  --> H3 : ∀ g < 6, ∀ l < rgL g + 1, ∀ i < rfn g l, 0 < rfa g i ∧ (↑l + 1) / rgx g (rgN g) + 1 / 2 ≤ 2 * rfa g i * rgx g (rgN g)
  --> H4 : ∀ g < 6, ∀ l < rgL g + 1, ∀ k < rgN g, 0 < rge1 g l k ∧ 0 < rge2 g l k ∧ rgq g l k ^ 2 / rge2 g l k - rgq g l k ≤ rkap g k
  --> H5 : ∀ g < 6, ∀ l < rgL g + 1, psd (rgN g + 1 + rgJ g l) fun i j => rmat g l i j
  replace x0 := x0 g hg; replace xN := xN g hg; replace hx := hx g hg
  --> x0 : rgx g 0 = 0;  xN : 0 < rgx g (rgN g);  hx : ∀ k < rgN g, 0 ≤ rgx g k ∧ 0 < rgh g k
  obtain ⟨hα, -, -, hvt, ha⟩ := H2 g hg
  --> hα : 0 ≤ ralp g;  hvt : 0 < rvt g;  ha : ∀ i < rgn g, 0 ≤ rga g i
  set Y := fun j => ∫ r in Set.Ioi 0, r ^ 2 * (r ^ l * rF g l j r * R r)
  --> ⊢ 0 ≤ radialEnergy (rwt g) (rV g) l R + quad (rgJ g l) (rgM g l) Y
  have dR (r : ℝ) := (hR.differentiable r).hasDerivAt
  --> dR : ∀ (r : ℝ), HasDerivAt R (deriv R r) r
  have cR := hR.continuous
  --> cR : Continuous R
  have cR' : Continuous (deriv R) := hR.smooth.continuous_deriv (by simp)
  have int (f : ℝ → ℝ) (hf : Continuous f) (h : ∀ r, R r = 0 → deriv R r = 0 → f r = 0) : Integrable f :=
    hf.integrable_of_hasCompactSupport (HasCompactSupport.intro hR.compact fun r hr =>
      h r (image_eq_zero_of_notMem_tsupport hr) (deriv_of_notMem_tsupport hr))
  let z (k : ℕ) := rgx g k * R (rgx g k)
  let d (j : ℕ) := dot (rgN g) (fun k => rfm g l j k * rgh g k / 2) z + dot (rgN g) (fun k => rfm g l j k * rgh g k / 2) (fun k => z (k + 1)) - Y j
  let t (j : ℕ) := 1 / rgE g l * d j
  let T := ∑ j ∈ range (rgJ g l), t j ^ 2
  let φ (r : ℝ) := dot (rgJ g l) t fun j => r ^ (l + 1) * rF g l j r
  let G (r : ℝ) := rwt g r / 2 * (R r + r * deriv R r) ^ 2 + l * (l + 1) / 2 * rwt g r * R r ^ 2 +
    (ralp g * rbet * Real.exp (-rbet * r ^ 2) + rV g r) * (r * R r) ^ 2 + 2 * φ r * (r * R r)
  have cG : Continuous G := by simp only [G, φ, dot]; /-> ⊢ Continuous fun r => rwt g r / 2 * (R r + r * deriv R r) ^ 2 + ↑l * (↑l + 1) / 2 * rwt g r * R r ^ 2 + (ralp g * rbet * Real.exp (-rbet * r ^ 2) + rV g r) * (r * R r) ^ 2 + (2 * ∑ x ∈ range (rgJ g l), t x * (r ^ (l + 1) * rF g l x r)) * (r * R r) -/ fun_prop
  have iG := int G cG fun r h k => by simp [G, h, k]
  --> iG : Integrable G volume
  have e1 : ∫ r in Set.Ioi 0, G r = radialEnergy (rwt g) (rV g) l R + ∑ j ∈ range (rgJ g l), 2 * t j * Y j := by
    let f (r : ℝ) := ralp g * rbet * Real.exp (-rbet * r ^ 2) * (r * R r) ^ 2 + rwt g r / 2 * (R r ^ 2 + 2 * r * R r * deriv R r)
    have i1 := int f (by fun_prop) fun r h k => by simp [f, h, k]
    --> i1 : Integrable f volume
    have df (r : ℝ) : HasDerivAt (fun r => rwt g r / 2 * (r * R r ^ 2)) (f r) r :=
      ((((((hasDerivAt_pow 2 r).const_mul (-rbet)).exp.const_mul (ralp g)).const_sub (rtau g)).div_const 2).fun_mul
        ((hasDerivAt_id' r).fun_mul ((dR r).fun_pow 2))).congr_deriv (by simp [f, rwt]; /-> r : ℝ  ⊢ ralp g * (Real.exp (-(rbet * r ^ 2)) * (rbet * (2 * r))) / 2 * (r * R r ^ 2) + (rtau g - ralp g * Real.exp (-(rbet * r ^ 2))) / 2 * (R r ^ 2 + r * (2 * R r * deriv R r)) = ralp g * rbet * Real.exp (-(rbet * r ^ 2)) * (r * R r) ^ 2 + (rtau g - ralp g * Real.exp (-(rbet * r ^ 2))) / 2 * (R r ^ 2 + 2 * r * R r * deriv R r) -/ ring)
    have := integral_Ioi_of_hasDerivAt_of_tendsto' (a := 0) (fun r _ => df r) i1.integrableOn
      (tendsto_zero_of_hasDerivAt_of_integrableOn_Ioi (a := 0) (fun r _ => df r) i1.integrableOn (int _ (by fun_prop) fun r h k => by simp [h]).integrableOn)
    --> this : ∫ (x : ℝ) in Set.Ioi 0, f x = 0 - rwt g 0 / 2 * (0 * R 0 ^ 2)
    have i2 (j : ℕ) := ((int (fun r => r ^ 2 * (r ^ l * rF g l j r * R r)) (by fun_prop) fun r h k => by simp [h]).const_mul (2 * t j)).restrict (s := Set.Ioi 0)
    --> i2 : ∀ (j : ℕ), Integrable (fun x => 2 * t j * (x ^ 2 * (x ^ l * rF g l j x * R x))) (volume.restrict (Set.Ioi 0))
    simp only [zero_mul, mul_zero, sub_zero] at this
    --> this : ∫ (x : ℝ) in Set.Ioi 0, f x = 0
    rw [← sub_zero (∫ r in Set.Ioi 0, G r)]; nth_rw 2 [← this]
    --> ⊢ (∫ (r : ℝ) in Set.Ioi 0, G r) - ∫ (x : ℝ) in Set.Ioi 0, f x = …
    simp only [Y, ← integral_const_mul]
    --> ⊢ … = radialEnergy (rwt g) (rV g) l R + ∑ x ∈ range (rgJ g l), ∫ (a : ℝ) in Set.Ioi 0, 2 * t x * (a ^ 2 * (a ^ l * rF g l x a * R a))
    rw [← integral_sub iG.restrict i1.restrict, ← integral_finsetSum _ fun j _ => i2 j, radialEnergy,
      ← integral_add (int _ (by fun_prop) fun r h k => by simp [h, k]).restrict (integrable_finsetSum _ fun j _ => i2 j)]
    --> ⊢ ∫ (a : ℝ) in Set.Ioi 0, G a - f a = ∫ (a : ℝ) in Set.Ioi 0, rwt g a * ((a ^ 2 * deriv R a ^ 2 + ↑l * (↑l + 1) * R a ^ 2) / 2) + a ^ 2 * rV g a * R a ^ 2 + ∑ i ∈ range (rgJ g l), 2 * t i * (a ^ 2 * (a ^ l * rF g l i a * R a))
    congr 1; ext r
    --> r : ℝ
    --> ⊢ G r - f r = rwt g r * ((r ^ 2 * deriv R r ^ 2 + ↑l * (↑l + 1) * R r ^ 2) / 2) + r ^ 2 * rV g r * R r ^ 2 + ∑ i ∈ range (rgJ g l), 2 * t i * (r ^ 2 * (r ^ l * rF g l i r * R r))
    rw [show ∑ j ∈ range (rgJ g l), 2 * t j * (r ^ 2 * (r ^ l * rF g l j r * R r)) = 2 * φ r * (r * R r) by simp only [φ, dot, mul_sum, sum_mul]; /-> ⊢ … = ∑ i ∈ range (rgJ g l), 2 * (t i * (r ^ (l + 1) * rF g l i r)) * (r * R r) -/ sring]
    --> ⊢ G r - f r = … + 2 * φ r * (r * R r)
    simp only [G, f]; /-> ⊢ rwt g r / 2 * (R r + r * deriv R r) ^ 2 + ↑l * (↑l + 1) / 2 * rwt g r * R r ^ 2 + (ralp g * rbet * Real.exp (-rbet * r ^ 2) + rV g r) * (r * R r) ^ 2 + 2 * φ r * (r * R r) - (ralp g * rbet * Real.exp (-rbet * r ^ 2) * (r * R r) ^ 2 + rwt g r / 2 * (R r ^ 2 + 2 * r * R r * deriv R r)) = … -/ ring
  have e2 : -(T * ((∑ j ∈ range (rgJ g l), rft g l j ^ 2) / rvt g)) ≤ ∫ r in Set.Ioi (rgx g (rgN g)), G r := by
    refine le_trans (le_of_eq ?_) (setIntegral_mono_on ((integrableOn_exp_neg_Ioi _).const_mul
      (-(T * ((∑ j ∈ range (rgJ g l), rft g l j ^ 2) / rvt g)) * Real.exp (rgx g (rgN g)))) iG.integrableOn measurableSet_Ioi fun r hr => ?_)
    --> ⊢ … = ∫ (x : ℝ) in Set.Ioi (rgx g (rgN g)), -(T * ((∑ j ∈ range (rgJ g l), rft g l j ^ 2) / rvt g)) * Real.exp (rgx g (rgN g)) * Real.exp (-x)
    · rw [integral_const_mul, integral_exp_neg_Ioi, mul_assoc, ← Real.exp_add]; /-> ⊢ … = … * Real.exp (rgx g (rgN g) + -rgx g (rgN g)) -/ simp
    --> r : ℝ;  hr : r ∈ Set.Ioi (rgx g (rgN g))
    --> ⊢ -(T * ((∑ j ∈ range (rgJ g l), rft g l j ^ 2) / rvt g)) * Real.exp (rgx g (rgN g)) * Real.exp (-r) ≤ G r
    have hr : rgx g (rgN g) ≤ r := le_of_lt hr
    have r0 := xN.trans_le hr
    --> r0 : 0 < r
    have h1 := gs_tail (fun i => -1 * rgd g i) ha xN.le hr
    --> h1 : ∑ i ∈ range (rgn g), gtail (-1 * rgd g i) (rga g i) (rgx g (rgN g) ^ 2) ≤ gs (rgn g) (fun i => -1 * rgd g i) (rga g) r
    rw [gs_mul] at h1
    --> h1 : ∑ i ∈ range (rgn g), gtail (-1 * rgd g i) (rga g i) (rgx g (rgN g) ^ 2) ≤ -1 * gs (rgn g) (rgd g) (rga g) r
    have h1 : rvt g ≤ rV g r := by unfold rvt rV rW; /-> ⊢ rtau g * delB - rgv g + ∑ i ∈ range (rgn g), gtail (-1 * rgd g i) (rga g i) (rgx g (rgN g) ^ 2) ≤ rtau g * delB - rgv g - gs (rgn g) (rgd g) (rga g) r -/ linarith
    have h2 : φ r ^ 2 ≤ T * ∑ j ∈ range (rgJ g l), (rft g l j * Real.exp ((rgx g (rgN g) - r) / 2)) ^ 2 := dot_sq_le t fun j _ => by
      --> j : ℕ;  x✝ : j < rgJ g l
      --> ⊢ (r ^ (l + 1) * rF g l j r) ^ 2 ≤ (rft g l j * Real.exp ((rgx g (rgN g) - r) / 2)) ^ 2
      rw [← sq_abs]; refine pow_le_pow_left₀ (abs_nonneg _) ?_ 2
      --> ⊢ |r ^ (l + 1) * rF g l j r| ≤ rft g l j * Real.exp ((rgx g (rgN g) - r) / 2)
      rw [rF, gs, mul_sum, rft, sum_mul]; refine (abs_sum_le_sum_abs _ _).trans (rsum_le fun i hi => ?_)
      --> i : ℕ;  hi : i < rfn g l
      --> ⊢ |r ^ (l + 1) * (rfc g l j i * Real.exp (-rfa g i * r ^ 2))| ≤ |rfc g l j i| * (rgx g (rgN g) ^ (l + 1) * Real.exp (-rfa g i * rgx g (rgN g) ^ 2)) * Real.exp ((rgx g (rgN g) - r) / 2)
      obtain ⟨a0, a1⟩ := H3 g hg l hl i hi
      --> a0 : 0 < rfa g i;  a1 : (↑l + 1) / rgx g (rgN g) + 1 / 2 ≤ 2 * rfa g i * rgx g (rgN g)
      rw [mul_left_comm, abs_mul, mul_assoc]; refine mul_le_mul_of_nonneg_left ?_ (abs_nonneg _)
      --> ⊢ |r ^ (l + 1) * Real.exp (-rfa g i * r ^ 2)| ≤ rgx g (rgN g) ^ (l + 1) * … * Real.exp ((rgx g (rgN g) - r) / 2)
      rw [abs_of_pos (by positivity)]
      --> ⊢ r ^ (l + 1) * Real.exp (-rfa g i * r ^ 2) ≤ rgx g (rgN g) ^ (l + 1) * Real.exp (-rfa g i * rgx g (rgN g) ^ 2) * Real.exp ((rgx g (rgN g) - r) / 2)
      have : r ≤ rgx g (rgN g) * Real.exp ((r - rgx g (rgN g)) / rgx g (rgN g)) :=
        le_trans (by field_simp; linarith) (mul_le_mul_of_nonneg_left (Real.add_one_le_exp _) xN.le)
      refine (mul_le_mul_of_nonneg_right (pow_le_pow_left₀ r0.le this _) (by positivity)).trans ?_
      --> ⊢ (rgx g (rgN g) * Real.exp ((r - rgx g (rgN g)) / rgx g (rgN g))) ^ (l + 1) * Real.exp (-rfa g i * r ^ 2) ≤ …
      rw [mul_pow, mul_assoc, mul_assoc, ← Real.exp_nat_mul, ← Real.exp_add, ← Real.exp_add]
      --> ⊢ rgx g (rgN g) ^ (l + 1) * Real.exp (↑(l + 1) * … + -rfa g i * r ^ 2) ≤ rgx g (rgN g) ^ (l + 1) * Real.exp (-rfa g i * rgx g (rgN g) ^ 2 + (rgx g (rgN g) - r) / 2)
      refine mul_le_mul_of_nonneg_left (Real.exp_le_exp.2 ?_) (by positivity)
      --> ⊢ … + -rfa g i * r ^ 2 ≤ -rfa g i * rgx g (rgN g) ^ 2 + (rgx g (rgN g) - r) / 2
      push_cast
      --> ⊢ (↑l + 1) * … + -rfa g i * r ^ 2 ≤ …
      linear_combination mul_le_mul_of_nonneg_left a1 (sub_nonneg.2 hr) + mul_nonneg a0.le (sq_nonneg (r - rgx g (rgN g)))
    simp only [mul_pow, ← sum_mul] at h2
    --> h2 : φ r ^ 2 ≤ T * ((∑ i ∈ range (rgJ g l), rft g l i ^ 2) * Real.exp ((rgx g (rgN g) - r) / 2) ^ 2)
    rw [show Real.exp ((rgx g (rgN g) - r) / 2) ^ 2 = Real.exp (rgx g (rgN g)) * Real.exp (-r) by rw [sq, ← Real.exp_add, ← Real.exp_add]; congr 1; ring] at h2
    --> h2 : φ r ^ 2 ≤ T * ((∑ i ∈ range (rgJ g l), rft g l i ^ 2) * (Real.exp (rgx g (rgN g)) * Real.exp (-r)))
    have := wp r
    --> this : 0 < rwt g r
    have h3 : 0 ≤ rwt g r / 2 * (R r + r * deriv R r) ^ 2 + l * (l + 1) / 2 * rwt g r * R r ^ 2 + ralp g * rbet * Real.exp (-rbet * r ^ 2) * (r * R r) ^ 2 := by positivity
    simp only [G]
    --> ⊢ … ≤ rwt g r / 2 * (R r + r * deriv R r) ^ 2 + ↑l * (↑l + 1) / 2 * rwt g r * R r ^ 2 + (ralp g * rbet * Real.exp (-rbet * r ^ 2) + rV g r) * (r * R r) ^ 2 + 2 * φ r * (r * R r)
    linear_combination h3 + mul_le_mul_of_nonneg_right h1 (sq_nonneg (r * R r)) + amgm hvt (r * R r) (φ r) + div_le_div_of_nonneg_right h2 hvt.le
  have e3 (k : ℕ) (hk : k < (rgN g)) : z k * rgA g l k * z k + z (k + 1) * rgA g l k * z (k + 1) + z k * rgB g l k * z (k + 1) +
      dot (rgJ g l) t (fun j => rfm g l j k) * rgh g k * (z k + z (k + 1)) -
      T * (rgh g k * ((∑ j ∈ range (rgJ g l), rfd g l j k ^ 2) / rge1 g l k + (∑ j ∈ range (rgJ g l), rfm g l j k ^ 2) / rkap g k)) ≤ ∫ r in rgx g k..rgx g (k + 1), G r := by
    obtain ⟨k0, kh⟩ := hx k hk
    --> k0 : 0 ≤ rgx g k;  kh : 0 < rgh g k
    obtain ⟨p1, p2, p3⟩ := H4 g hg l hl k hk
    --> p1 : 0 < rge1 g l k;  p2 : 0 < rge2 g l k;  p3 : rgq g l k ^ 2 / rge2 g l k - rgq g l k ≤ rkap g k
    have w0 := wp (rgx g k)
    --> w0 : 0 < rwt g (rgx g k)
    have := cell (y := fun r => r * R r) (y' := fun r => R r + r * deriv R r) (φ := dot (rgJ g l) t (fun j => rfm g l j k))
      (e := T * (∑ j ∈ range (rgJ g l), rfd g l j k ^ 2) / rge1 g l k)
      (fun r => ((hasDerivAt_id' r).fun_mul (dR r)).congr_deriv (by ring)) (by fun_prop) cG kh (half_pos w0) p2 p3 fun r h1 h2 => by
      --> r : ℝ;  h1 : rgx g k ≤ r;  h2 : r ≤ rgx g (k + 1)
      --> ⊢ rwt g (rgx g k) / 2 * (R r + r * deriv R r) ^ 2 + rgq g l k * (r * R r) ^ 2 + (2 * dot (rgJ g l) t fun j => rfm g l j k) * (r * R r) - (T * ∑ j ∈ range (rgJ g l), rfd g l j k ^ 2) / rge1 g l k ≤ G r
      have r0 := k0.trans h1
      --> r0 : 0 ≤ r
      have hw : rwt g (rgx g k) ≤ rwt g r := by unfold rwt; /-> ⊢ rtau g - ralp g * Real.exp (-rbet * rgx g k ^ 2) ≤ rtau g - ralp g * Real.exp (-rbet * r ^ 2) -/ linarith [mul_le_mul_of_nonneg_left (gauss_anti hβ.le k0 h1) hα]
      have hv : rvlo g k ≤ -1 * rW g r := (gs_lo _ _ _ k0 h1 h2).trans_eq (gs_mul ..)
      have hq : rgq0 g l k ≤ _ := min_le_right _ _
      --> hq : rgq0 g l k ≤ ↑l * (↑l + 1) / 2 * rwt g (rgx g k) / rgx g (k + 1) ^ 2 + ralp g * rbet * Real.exp (-rbet * rgx g (k + 1) ^ 2) + (rtau g * delB - rgv g) + rvlo g k
      have hg' := mul_le_mul_of_nonneg_left (gauss_anti hβ.le r0 h2) (mul_nonneg hα hβ.le)
      --> hg' : ralp g * rbet * Real.exp (-rbet * rgx g (k + 1) ^ 2) ≤ ralp g * rbet * Real.exp (-rbet * r ^ 2)
      have hφ : dot (rgJ g l) t (fun j => r ^ (l + 1) * rF g l j r - rfm g l j k) ^ 2 ≤ T * ∑ j ∈ range (rgJ g l), rfd g l j k ^ 2 := dot_sq_le t fun j _ => by
        --> j : ℕ;  x✝ : j < rgJ g l  ⊢ (r ^ (l + 1) * rF g l j r - rfm g l j k) ^ 2 ≤ rfd g l j k ^ 2
        have (s : ℝ) : rflo s g l j k ≤ r ^ (l + 1) * (s * rF g l j r) := pow_lo _ k0 h1 h2 ((gs_lo _ _ _ k0 h1 h2).trans_eq (gs_mul ..))
        rw [rfm_eq, rfm_raw, rfd]; /-> ⊢ (r ^ (l + 1) * rF g l j r - (rflo 1 g l j k - rflo (-1) g l j k) / 2) ^ 2 ≤ ((rflo 1 g l j k + rflo (-1) g l j k) / 2) ^ 2 -/ linarith [mul_nonneg (sub_nonneg.2 (this 1)) (sub_nonneg.2 (this (-1)))]
      rw [show dot (rgJ g l) t (fun j => r ^ (l + 1) * rF g l j r - rfm g l j k) = φ r - dot (rgJ g l) t (fun j => rfm g l j k) by simp only [φ, dot, mul_sub, sum_sub_distrib]] at hφ
      --> hφ : (φ r - dot (rgJ g l) t fun j => rfm g l j k) ^ 2 ≤ T * ∑ j ∈ range (rgJ g l), rfd g l j k ^ 2
      have hr : r ^ 2 / rgx g (k + 1) ^ 2 ≤ 1 := div_le_one_of_le₀ (by gcongr) (sq_nonneg _)
      have l0 : 0 ≤ l * (l + 1) / 2 * R r ^ 2 := by positivity
      simp only [G, rV, rgq]
      --> ⊢ … + (rgq0 g l k - rge1 g l k) * (r * R r) ^ 2 + … - … ≤ rwt g r / 2 * (R r + r * deriv R r) ^ 2 + ↑l * (↑l + 1) / 2 * rwt g r * R r ^ 2 + (ralp g * rbet * Real.exp (-rbet * r ^ 2) + (rtau g * delB - rgv g - rW g r)) * (r * R r) ^ 2 + 2 * φ r * (r * R r)
      linear_combination mul_le_mul_of_nonneg_right hw (sq_nonneg (R r + r * deriv R r)) / 2 + mul_le_mul_of_nonneg_right hw l0 +
        mul_le_mul_of_nonneg_right hr (mul_nonneg w0.le l0) + mul_le_mul_of_nonneg_right (add_le_add (add_le_add hq hv) hg') (sq_nonneg (r * R r)) +
        amgm p1 (r * R r) (φ r - dot (rgJ g l) t (fun j => rfm g l j k)) + div_le_div_of_nonneg_right hφ p1.le
    have h2 := mul_le_mul_of_nonneg_left (dot_sq_le (n := rgJ g l) t (f := fun j => rfm g l j k) fun j _ => le_rfl) (show 0 ≤ rgh g k / rkap g k by unfold rkap; /-> ⊢ 0 ≤ rgh g k / (rwt g (rgx g k) / 2 / (2 * rgh g k ^ 2)) -/ positivity)
    --> h2 : rgh g k / rkap g k * (dot (rgJ g l) t fun j => rfm g l j k) ^ 2 ≤ rgh g k / rkap g k * ((∑ j ∈ range (rgJ g l), t j ^ 2) * ∑ j ∈ range (rgJ g l), rfm g l j k ^ 2)
    rw [← rgh, ← rkap] at this
    simp only [z, rgA, rgB, T] at this ⊢
    linear_combination this + h2
  have e4 := rsum_le e3
  --> e4 : ∑ i ∈ range (rgN g), (z i * rgA g l i * z i + z (i + 1) * rgA g l i * z (i + 1) + z i * rgB g l i * z (i + 1) + (dot (rgJ g l) t fun j => rfm g l j i) * rgh g i * (z i + z (i + 1)) - T * (rgh g i * ((∑ j ∈ range (rgJ g l), rfd g l j i ^ 2) / rge1 g l i + (∑ j ∈ range (rgJ g l), rfm g l j i ^ 2) / rkap g i))) ≤ ∑ i ∈ range (rgN g), ∫ (r : ℝ) in rgx g i..rgx g (i + 1), G r
  rw [intervalIntegral.sum_integral_adjacent_intervals fun _ _ => cG.intervalIntegrable _ _, x0] at e4
  --> e4 : … ≤ ∫ (x : ℝ) in 0..rgx g (rgN g), G x
  rw [← intervalIntegral.integral_interval_add_Ioi (b := rgx g (rgN g)) iG.integrableOn iG.integrableOn] at e1
  --> e1 : (∫ (x : ℝ) in 0..rgx g (rgN g), G x) + ∫ (x : ℝ) in Set.Ioi (rgx g (rgN g)), G x ∂volume = …
  simp only [sum_sub_distrib, sum_add_distrib, ← mul_sum] at e4
  --> e4 : ∑ x ∈ range (rgN g), z x * rgA g l x * z x + ∑ x ∈ range (rgN g), z (x + 1) * rgA g l x * z (x + 1) + ∑ x ∈ range (rgN g), z x * rgB g l x * z (x + 1) + ∑ x ∈ range (rgN g), (dot (rgJ g l) t fun j => rfm g l j x) * rgh g x * (z x + z (x + 1)) - T * ∑ i ∈ range (rgN g), rgh g i * … ≤ ∫ (x : ℝ) in 0..rgx g (rgN g), G x
  have s0 : Seg ((rgN g) + 1 + rgJ g l) (cat ((rgN g) + 1) z Y) 0 (rgN g) z := ⟨by omega, fun i h => by rw [cat_lt (by omega), zero_add]⟩
  have s1 : Seg ((rgN g) + 1 + rgJ g l) (cat ((rgN g) + 1) z Y) 1 (rgN g) (fun k => z (k + 1)) := ⟨by omega, fun i h => by rw [cat_lt (by omega), add_comm]⟩
  have s2 : Seg ((rgN g) + 1 + rgJ g l) (cat ((rgN g) + 1) z Y) 0 1 z := ⟨by omega, fun i h => by rw [cat_lt (by omega), zero_add]⟩
  have s3 := seg_r ((rgN g) + 1) (rgJ g l) z Y
  --> s3 : Seg (rgN g + 1 + rgJ g l) (cat (rgN g + 1) z Y) (rgN g + 1) (rgJ g l) Y
  have lv (j : ℕ) (hj : j < rgJ g l) : LV ((rgN g) + 1 + rgJ g l) (cat ((rgN g) + 1) z Y) (rlin g l j) (d j) := by
    rw [rlin_eq]; /-> ⊢ LV (rgN g + 1 + rgJ g l) (cat (rgN g + 1) z Y) (rlin_raw g l j) (d j) -/ exact ((s0.lv fun k => rfm g l j k * rgh g k / 2).add (s1.lv fun k => rfm g l j k * rgh g k / 2)).sub (s3.at hj)
  have e5 := ((((((s0.diag s0 (rgA g l)).add (s1.diag s1 (rgA g l))).add (s0.diag s1 (rgB g l))).add ((s2.quad fun _ _ => 1000000000000).to (t := 0) (by simp [quad, z, x0]))).add
    (s3.quad (rgM g l))).add (QV.dot lv fun j hj => (lv j hj).mul (1 / rgE g l))).nonneg (H5 g hg l hl)
  --> e5 : 0 ≤ ∑ k ∈ range (rgN g), z k * rgA g l k * z k + ∑ k ∈ range (rgN g), z (k + 1) * rgA g l k * z (k + 1) + ∑ k ∈ range (rgN g), z k * rgB g l k * z (k + 1) + 0 + quad (rgJ g l) (rgM g l) Y + dot (rgJ g l) d fun j => 1 / rgE g l * d j
  have e6 : ∑ k ∈ range (rgN g), dot (rgJ g l) t (fun j => rfm g l j k) * rgh g k * (z k + z (k + 1)) = 2 * dot (rgJ g l) d t + ∑ j ∈ range (rgJ g l), 2 * t j * Y j := by
    simp only [dot, sum_mul, mul_sum, ← sum_add_distrib]; rw [sum_comm]; refine rsum fun j _ => ?_
    --> j : ℕ;  x✝ : j < rgJ g l
    --> ⊢ ∑ x ∈ range (rgN g), t j * rfm g l j x * rgh g x * (z x + z (x + 1)) = 2 * (d j * t j) + 2 * t j * Y j
    trans 2 * t j * (d j + Y j); swap; /-> ⊢ 2 * t j * (d j + Y j) = 2 * (d j * t j) + 2 * t j * Y j -/ ring
    --> ⊢ ∑ x ∈ range (rgN g), t j * rfm g l j x * rgh g x * (z x + z (x + 1)) = 2 * t j * (d j + Y j)
    simp only [d, sub_add_cancel, dot, ← sum_add_distrib, mul_sum]; /-> ⊢ … = ∑ i ∈ range (rgN g), 2 * t j * (rfm g l j i * rgh g i / 2 * z i + rfm g l j i * rgh g i / 2 * z (i + 1)) -/ sring
  have e7 : T * rgE g l = dot (rgJ g l) d t := by
    simp only [T, dot, sum_mul, t]; refine rsum fun j _ => ?_
    --> j : ℕ;  x✝ : j < rgJ g l  ⊢ (1 / rgE g l * d j) ^ 2 * rgE g l = d j * (1 / rgE g l * d j)
    by_cases h : rgE g l = 0; simp [h]; /-> h : ¬rgE g l = 0 -/ field_simp
  rw [rgE] at e7
  --> e7 : T * (∑ k ∈ range (rgN g), rgh g k * ((∑ j ∈ range (rgJ g l), rfd g l j k ^ 2) / rge1 g l k + (∑ j ∈ range (rgJ g l), rfm g l j k ^ 2) / rkap g k) + (∑ j ∈ range (rgJ g l), rft g l j ^ 2) / rvt g) = dot (rgJ g l) d t
  linarith

def io (f u : Space → ℝ) : ℝ := ∫ x, f x * u x
def fF (g : ℕ) (C : Space) (l e m j : ℕ) (x : Space) : ℝ := solidHarmonic l (sm e m) (x - C) * rF g l j ‖x - C‖
theorem gs_ga (n c a) (C x : Space) : gs n c a ‖x - C‖ = ∑ i ∈ range n, c i * ga (a i) C x := rfl
theorem temp_gs {n : ℕ} (c) {a : ℕ → ℝ} (h : ∀ i < n, 0 ≤ a i) (C : Space) : Tempered fun x => gs n c a ‖x - C‖ := by
  simp only [gs_ga]; exact Tempered.sum _ fun i hi => (Tempered.const _).mul (temp_ga (h i (mem_range.1 hi)) C)
theorem trial_fF (H : RadN.Facts) {g l} (hg : g < 6) (hl : l < rgL g) (C e m j) : Trial (fF g C l e m j) := by
  refine Trial.tempered_mul ?_ (by fun_prop)
  --> ⊢ Trial fun x => rF g l j ‖x - C‖
  simp only [rF, gs_ga]; /-> ⊢ Trial fun x => ∑ i ∈ range (rfn g l), rfc g l j i * ga (rfa g i) C x -/ exact Trial.sum _ fun i hi => by have := trial_ga (H.2.2.1 g hg l (by omega) i (mem_range.1 hi)).1 C; /-> i : ℕ;  hi : i ∈ range (rfn g l);  this : Trial (ga (rfa g i) C)  ⊢ Trial fun x => rfc g l j i * ga (rfa g i) C x -/ fun_prop

/-- The attraction of group `g`, with its local kinetic part. -/
def Wf (g : ℕ) (C : Space) (u : Space → ℝ) : ℝ := (∫ x, rW g ‖x - C‖ * u x ^ 2) + ralp g / 2 * ∫ x, ga rbet C x * gradSq u x
def Mf (g : ℕ) (C : Space) (u : Space → ℝ) : ℝ := ∑ l ∈ range (rgL g), ∑ e ∈ range 2, ∑ m ∈ range (l + 1 - e),
  quad (rgJ g l) (rgM g l) fun j => io (fF g C l e (m + e) j) u

theorem sum_sm (f : ℤ → ℝ) (l : ℕ) : ∑ m ∈ Icc (-l : ℤ) l, f m = ∑ e ∈ range 2, ∑ m ∈ range (l + 1 - e), f (sm e (m + e)) := by
  induction l with
  --> ⊢ ∑ m ∈ Icc (-↑0) ↑0, f m = ∑ e ∈ range 2, ∑ m ∈ range (0 + 1 - e), f (sm e (m + e))
  | zero => simp [sum_range_succ, sm]
  | succ l h =>
    --> h : ∑ m ∈ Icc (-↑l) ↑l, f m = ∑ e ∈ range 2, ∑ m ∈ range (l + 1 - e), f (sm e (m + e))
    --> ⊢ ∑ m ∈ Icc (-↑(l + 1)) ↑(l + 1), f m = ∑ e ∈ range 2, ∑ m ∈ range (l + 1 + 1 - e), f (sm e (m + e))
    rw [show Icc (-(l + 1 : ℕ) : ℤ) (l + 1 : ℕ) = insert (-(l + 1 : ℕ) : ℤ) (insert ((l + 1 : ℕ) : ℤ) (Icc (-l : ℤ) l)) by ext; simp; /-> a✝ : ℤ  ⊢ -1 ≤ a✝ + ↑l ∧ a✝ ≤ ↑l + 1 ↔ a✝ = -1 + -↑l ∨ a✝ = ↑l + 1 ∨ -↑l ≤ a✝ ∧ a✝ ≤ ↑l -/ omega,
      sum_insert (by simp; omega), sum_insert (by simp), h]
    --> ⊢ f (-↑(l + 1)) + (f ↑(l + 1) + ∑ e ∈ range 2, ∑ m ∈ range (l + 1 - e), f (sm e (m + e))) = …
    simp [sum_range_succ, sm]; /-> ⊢ f (-1 + -↑l) + (f (↑l + 1) + (∑ x ∈ range l, f ↑x + f ↑l + ∑ x ∈ range l, f (-1 + -↑x))) = ∑ x ∈ range l, f ↑x + f ↑l + f (↑l + 1) + (∑ x ∈ range l, f (-1 + -↑x) + f (-1 + -↑l)) -/ ring

theorem rad3 (H : RadN.Facts) {g} (hg : g < 6) (C : Space) {u : Space → ℝ} (hu : Trial u) :
    Wf g C u + rgv g * ∫ x, u x ^ 2 ≤ rtau g * Bf delB u u + Mf g C u := by
  have tW : Tempered fun x => rW g ‖x - C‖ := temp_gs _ (H.2.1 g hg).2.2.2.2 C
  have tG := temp_ga H.1.2.1.le C
  --> tG : Tempered (ga rbet C)
  have hB (u : Space → ℝ) (hu : Trial u) : Bf delB u u = (∫ x, gradSq u x) / 2 + delB * ∫ x, u x ^ 2 := by
    rw [Bf, form₁_self (by fun_prop) hu, integral_const_mul]
  obtain ⟨F, hF⟩ := hu.exists_approximates
  --> F : ℕ → Space → ℝ;  hF : Approximates F u
  refine le_of_tendsto_of_tendsto' (b := Filter.atTop) (f := fun n => Wf g C (F n) + rgv g * ∫ x, F n x ^ 2) (g := fun n => rtau g * Bf delB (F n) (F n) + Mf g C (F n)) ?_ ?_ fun n => ?_
  --> ⊢ Filter.Tendsto (fun n => Wf g C (F n) + rgv g * ∫ (x : Space), F n x ^ 2) Filter.atTop (nhds (Wf g C u + rgv g * ∫ (x : Space), u x ^ 2))
  · exact ((hF.value.sq.integral_mul tW.weight).add ((hF.gradSq.integral_mul tG.weight).const_mul _)).add (hF.value.sq.integral.const_mul _)
  --> ⊢ Filter.Tendsto (fun n => rtau g * Bf delB (F n) (F n) + Mf g C (F n)) Filter.atTop (nhds (rtau g * Bf delB u u + Mf g C u))
  · refine ((hF.tendsto_form₁ hF (by fun_prop)).const_mul _).add (tendsto_finsetSum _ fun l hl => tendsto_finsetSum _ fun e _ =>
      tendsto_finsetSum _ fun m _ => tendsto_finsetSum _ fun i _ => tendsto_finsetSum _ fun j _ => ?_)
    --> l : ℕ;  hl : l ∈ range (rgL g);  e : ℕ;  x✝³ : e ∈ range 2;  m : ℕ;  x✝² : m ∈ range (l + 1 - e)
    --> i : ℕ;  x✝¹ : i ∈ range (rgJ g l);  j : ℕ;  x✝ : j ∈ range (rgJ g l)
    --> ⊢ Filter.Tendsto (fun n => (fun j => io (fF g C l e (m + e) j) (F n)) i * rgM g l i j * (fun j => io (fF g C l e (m + e) j) (F n)) j) Filter.atTop (nhds ((fun j => io (fF g C l e (m + e) j) u) i * rgM g l i j * (fun j => io (fF g C l e (m + e) j) u) j))
    have (j : ℕ) := hF.value.integral_mul (trial_fF H hg (mem_range.1 hl) C e (m + e) j).weight
    --> this : ∀ (j : ℕ), Filter.Tendsto (fun n => ∫ (x : Space), fF g C l e (m + e) j x * F n x) Filter.atTop (nhds (∫ (x : Space), fF g C l e (m + e) j x * u x))
    exact ((this i).mul_const _).mul (this j)
  --> n : ℕ
  --> ⊢ Wf g C (F n) + rgv g * ∫ (x : Space), F n x ^ 2 ≤ rtau g * Bf delB (F n) (F n) + Mf g C (F n)
  have hf := hF.test n
  --> hf : Test (F n)
  generalize F n = f at hf
  --> f : Space → ℝ;  hf : Test f
  --> ⊢ Wf g C f + rgv g * ∫ (x : Space), f x ^ 2 ≤ rtau g * Bf delB f f + Mf g C f
  have h1 := sum_radialEnergy_le (w := rwt g) (v := rV g) C (rgL g) hf (fun r _ => (rwt_pos H hg r).le) (rwt_cont g).locallyIntegrable
    (Continuous.locallyIntegrable (by fun_prop)) (rwt_cont g).measurable (rV_cont g).measurable fun R hR => by
      --> R : ℝ → ℝ;  hR : Test R  ⊢ 0 ≤ radialEnergy (rwt g) (rV g) (rgL g) R
      simpa [(H.2.1 g hg).2.2.1, quad] using rad1 H hg (Nat.lt_succ_self _) hR
  --> h1 : ∑ l ∈ range (rgL g), ∑ m ∈ Icc (-↑l) ↑l, radialEnergy (rwt g) (rV g) l (partialWave C l m f) ≤ ∫ (x : Space), rwt g ‖x - C‖ * (gradSq f x / 2) + rV g ‖x - C‖ * f x ^ 2
  have h2 : ∫ x, rwt g ‖x - C‖ * (gradSq f x / 2) + rV g ‖x - C‖ * f x ^ 2 = rtau g * Bf delB f f - Wf g C f - rgv g * ∫ x, f x ^ 2 := by
    refine (((((HI.mul (f := gradSq f) ⟨by fun_prop, rfl⟩ (rtau g / 2)).add (HI.mul (f := fun x => f x ^ 2) ⟨by fun_prop, rfl⟩ (rtau g * delB - rgv g))).add
      (HI.mul (f := fun x => rW g ‖x - C‖ * f x ^ 2) ⟨(tW.weight.mul_rapid (by fun_prop)).integrable, rfl⟩ (-1))).add (HI.mul (f := fun x => ga rbet C x * gradSq f x) ⟨by fun_prop, rfl⟩ (-ralp g / 2))).congr (fun x => ?_) ?_).2
    --> x : Space
    --> ⊢ … = rtau g / 2 * gradSq f x + (rtau g * delB - rgv g) * f x ^ 2 + -1 * (rW g ‖x - C‖ * f x ^ 2) + -ralp g / 2 * (ga rbet C x * gradSq f x)
    · simp only [rwt, rV, ga]; /-> ⊢ (rtau g - ralp g * Real.exp (-rbet * ‖x - C‖ ^ 2)) * (gradSq f x / 2) + (rtau g * delB - rgv g - rW g ‖x - C‖) * f x ^ 2 = … + -ralp g / 2 * (Real.exp (-rbet * ‖x - C‖ ^ 2) * gradSq f x) -/ ring
    --> ⊢ … = (((rtau g / 2 * ∫ (x : Space), gradSq f x) + (rtau g * delB - rgv g) * ∫ (x : Space), f x ^ 2) + -1 * ∫ (x : Space), rW g ‖x - C‖ * f x ^ 2) + -ralp g / 2 * ∫ (x : Space), ga rbet C x * gradSq f x
    · rw [hB f hf.trial, Wf]; /-> ⊢ rtau g * ((∫ (x : Space), gradSq f x) / 2 + delB * ∫ (x : Space), f x ^ 2) - ((∫ (x : Space), rW g ‖x - C‖ * f x ^ 2) + ralp g / 2 * …) - rgv g * ∫ (x : Space), f x ^ 2 = (((rtau g / 2 * ∫ (x : Space), gradSq f x) + (rtau g * delB - rgv g) * ∫ (x : Space), f x ^ 2) + -1 * ∫ (x : Space), rW g ‖x - C‖ * f x ^ 2) + -ralp g / 2 * ∫ (x : Space), ga rbet C x * gradSq f x -/ ring
  have h3 : 0 ≤ ∑ l ∈ range (rgL g), ∑ m ∈ Icc (-l : ℤ) l, radialEnergy (rwt g) (rV g) l (partialWave C l m f) + Mf g C f := by
    simp only [sum_sm, Mf, ← sum_add_distrib]
    --> ⊢ 0 ≤ ∑ x ∈ range (rgL g), ∑ x_1 ∈ range 2, ∑ x_2 ∈ range (x + 1 - x_1), (radialEnergy (rwt g) (rV g) x (partialWave C x (sm x_1 (x_2 + x_1)) f) + quad (rgJ g x) (rgM g x) fun j => io (fF g C x x_1 (x_2 + x_1) j) f)
    refine sum_nonneg fun l hl => sum_nonneg fun e he => sum_nonneg fun m hm => ?_
    --> l : ℕ;  hl : l ∈ range (rgL g);  e : ℕ;  he : e ∈ range 2;  m : ℕ;  hm : m ∈ range (l + 1 - e)
    --> ⊢ 0 ≤ radialEnergy (rwt g) (rV g) l (partialWave C l (sm e (m + e)) f) + quad (rgJ g l) (rgM g l) fun j => io (fF g C l e (m + e) j) f
    rw [mem_range] at hl he hm
    --> hl : l < rgL g;  he : e < 2;  hm : m < l + 1 - e
    have hs : sm e (m + e) ∈ Icc (-l : ℤ) l := by rw [mem_Icc, sm]; /-> ⊢ (-↑l ≤ if e = 0 then ↑(m + e) else -↑(m + e)) ∧ (if e = 0 then ↑(m + e) else -↑(m + e)) ≤ ↑l -/ split_ifs <;> omega
    refine (rad1 H hg (by omega) (test_partialWave hf C l (sm e (m + e)))).trans_eq (congrArg _ (congrArg _ (funext fun j => ?_)))
    --> j : ℕ
    --> ⊢ ∫ (r : ℝ) in Set.Ioi 0, r ^ 2 * (r ^ l * rF g l j r * partialWave C l (sm e (m + e)) f r) = io (fF g C l e (m + e) j) f
    have e1 (x : Space) : timesHarmonic (fun r => r ^ l * rF g l j r) l (sm e (m + e)) (x - C) = fF g C l e (m + e) j x := by
      rw [timesHarmonic_pow_mul hs, fF, mul_comm]
    have := trial_fF H hg hl C e (m + e) j
    --> this : Trial (fF g C l e (m + e) j)
    rw [← integral_timesHarmonic_mul (R := fun r => r ^ l * rF g l j r)] <;> simp only [e1, io]; /-> ⊢ Integrable (fun x => fF g C l e (m + e) j x * f x) volume -/ fun_prop
  linarith
end Mu
end
end

-- Module Rdm
section
noncomputable section
namespace Mu
open MeasureTheory Finset Numerics QM QM.Fock ComplexConjugate

structure St (ψ : Config 18 → ℝ) : Prop where
  test : Test ψ
  pauli : Pauli 9 ψ
def nn (ψ : Config 18 → ℝ) : ℝ := ∫ x, ψ x ^ 2
theorem nn_nonneg (ψ) : 0 ≤ nn ψ := integral_nonneg fun _ => sq_nonneg _
variable {ψ : Config 18 → ℝ} {A B : ℝ} {ι : Type*}

def L1 (ψ : Config 18 → ℝ) (q : (Space → ℝ) → ℝ) (A : ℝ) : Prop :=
  ∃ Q : Fin 18 → ℝ, (∀ i, (Slice.one i).Lifts ψ q (Q i)) ∧ ∑ i, Q i = A
abbrev Prs := {p : Fin 18 × Fin 18 // p.1 ≠ p.2}
def L2 (ψ : Config 18 → ℝ) (q : (Config 2 → ℝ) → ℝ) (A : ℝ) : Prop :=
  ∃ Q : Prs → ℝ, (∀ i : Prs, (Slice.several _ (Slice.injective_pair i.2)).Lifts ψ q (Q i)) ∧ ∑ i, Q i = A
section
variable {q r : (Space → ℝ) → ℝ}
theorem L1.add : L1 ψ q A → L1 ψ r B → L1 ψ (fun u => q u + r u) (A + B) :=
  fun ⟨_, h, e⟩ ⟨_, k, f⟩ => ⟨_, fun i => (h i).add (k i), by rw [sum_add_distrib, e, f]⟩
theorem L1.mul (h : L1 ψ q A) (c : ℝ) : L1 ψ (fun u => c * q u) (c * A) :=
  let ⟨_, h, e⟩ := h; ⟨_, fun i => (h i).const_mul c, by rw [← mul_sum, e]⟩
theorem L1.congr (h : L1 ψ q A) (e : ∀ u, Test u → r u = q u) (f : B = A) (hψ : St ψ) : L1 ψ r B := by
  obtain ⟨Q, h, k⟩ := h
  --> Q : Fin 18 → ℝ;  h : ∀ (i : Fin 18), (Slice.one i).Lifts ψ q (Q i);  k : ∑ i, Q i = A
  exact ⟨Q, fun i => by simpa only [Slice.Lifts, e _ ((Slice.one i).test hψ.test _)] using h i, f ▸ k⟩
theorem L1.sum (s : Finset ι) {q : ι → (Space → ℝ) → ℝ} {A : ι → ℝ} (h : ∀ a ∈ s, L1 ψ (q a) (A a)) : L1 ψ (fun u => ∑ a ∈ s, q a u) (∑ a ∈ s, A a) := by
  choose! Q h e using h
  --> Q : ι → Fin 18 → ℝ;  h : ∀ a ∈ s, ∀ (i : Fin 18), (Slice.one i).Lifts ψ (q a) (Q a i)
  --> e : ∀ a ∈ s, ∑ i, Q a i = A a
  exact ⟨_, fun i => .sum s fun a ha => h a ha i, sum_comm.trans (sum_congr rfl e)⟩
theorem L1.nonneg (h : L1 ψ q A) (hψ : St ψ) (k : ∀ u, Test u → 0 ≤ q u) : 0 ≤ A := by
  obtain ⟨Q, h, rfl⟩ := h
  --> Q : Fin 18 → ℝ;  h : ∀ (i : Fin 18), (Slice.one i).Lifts ψ q (Q i)  ⊢ 0 ≤ ∑ i, Q i
  exact sum_nonneg fun i _ => Slice.Lifts.zero.le (h i) fun x => k _ (Slice.test _ hψ.test _)
theorem l1_pot (h : St ψ) {v : Space → ℝ} (hv : Weight v) : L1 ψ (fun u => ∫ y, v y * u y ^ 2) (∑ i, ∫ x, v (x i) * ψ x ^ 2) :=
  ⟨_, fun i => (Slice.one i).lifts_mean h.test.rapid hv, rfl⟩
theorem l1_sq (h : St ψ) : L1 ψ (fun u => ∫ y, u y ^ 2) (18 * nn ψ) := ⟨_, fun i => (Slice.one i).lifts_sq h.test.rapid, by simp [nn]⟩
theorem l1_grad (h : St ψ) : L1 ψ (fun u => ∫ y, gradSq u y) (∑ i, ∫ x, gradSqOf i ψ x) :=
  ⟨_, fun i => by simpa using lifts_gradSq (w := fun _ => 1) h.test i (by fun_prop), rfl⟩
end
section
variable {q r : (Config 2 → ℝ) → ℝ}
theorem L2.add : L2 ψ q A → L2 ψ r B → L2 ψ (fun u => q u + r u) (A + B) :=
  fun ⟨_, h, e⟩ ⟨_, k, f⟩ => ⟨_, fun i => (h i).add (k i), by rw [sum_add_distrib, e, f]⟩
theorem L2.mul (h : L2 ψ q A) (c : ℝ) : L2 ψ (fun u => c * q u) (c * A) :=
  let ⟨_, h, e⟩ := h; ⟨_, fun i => (h i).const_mul c, by rw [← mul_sum, e]⟩
theorem L2.congr (h : L2 ψ q A) (e : ∀ u, Test u → r u = q u) (f : B = A) (hψ : St ψ) : L2 ψ r B := …  -- left out, as it's much like another proof
theorem L2.sum (s : Finset ι) {q : ι → (Config 2 → ℝ) → ℝ} {A : ι → ℝ} (h : ∀ a ∈ s, L2 ψ (q a) (A a)) : L2 ψ (fun u => ∑ a ∈ s, q a u) (∑ a ∈ s, A a) := …  -- left out, as it's much like another proof
theorem L2.le (h : L2 ψ q A) (h' : L2 ψ r B) (hψ : St ψ) (k : ∀ u, Test u → q u ≤ r u) : A ≤ B := by
  obtain ⟨Q, h, e⟩ := h; obtain ⟨Q', h', e'⟩ := h'
  --> Q : Prs → ℝ;  h : ∀ (i : Prs), (Slice.several ![(↑i).1, (↑i).2] ⋯).Lifts ψ q (Q i);  e : ∑ i, Q i = A
  --> Q' : Prs → ℝ;  h' : ∀ (i : Prs), (Slice.several ![(↑i).1, (↑i).2] ⋯).Lifts ψ r (Q' i)
  --> e' : ∑ i, Q' i = B
  rw [← e, ← e']
  --> ⊢ ∑ i, Q i ≤ ∑ i, Q' i
  exact sum_le_sum fun i _ => (h i).le (h' i) fun x => k _ (Slice.test _ hψ.test _)
theorem sum_prs (F : Fin 18 → Fin 18 → ℝ) : ∑ p : Prs, F p.1.1 p.1.2 = ∑ s ∈ range 2, ∑ t ∈ range 2, ∑ i with spin 9 i = s, ∑ j with spin 9 j = t ∧ j ≠ i, F i j := by
  rw [← sum_subtype {p : Fin 18 × Fin 18 | p.2 ≠ p.1} (fun p => by simp only [mem_filter, mem_univ, true_and]; exact ne_comm) fun p => F p.1 p.2,
    sum_filter, Fintype.sum_prod_type, sum_by_spin 9]
  --> ⊢ (∑ s ∈ range 2, ∑ i with spin 9 i = s, ∑ y, if (i, y).2 ≠ (i, y).1 then F (i, y).1 (i, y).2 else 0) = …
  refine rsum fun s _ => Eq.trans (sum_congr rfl fun i _ => ?_) sum_comm
  --> s : ℕ;  x✝¹ : s < 2;  i : Fin 18;  x✝ : i ∈ {i | spin 9 i = s}
  --> ⊢ (∑ y, …) = ∑ y ∈ range 2, ∑ j with spin 9 j = y ∧ j ≠ i, F i j
  rw [sum_by_spin 9]; /-> ⊢ (∑ s ∈ range 2, ∑ i_1 with spin 9 i_1 = s, if (i, i_1).2 ≠ (i, i_1).1 then F (i, i_1).1 (i, i_1).2 else 0) = … -/ simp only [sum_filter, ite_and]
theorem l2_pot (h : St ψ) {w : ℝ → ℝ} (hw : Weight fun y : Config 2 => w ‖y 0 - y 1‖) :
    L2 ψ (fun u => ∫ y, w ‖y 0 - y 1‖ * u y ^ 2) (2 * ∑ i, ∑ j ∈ Iio i, ∫ x : Config 18, w ‖x i - x j‖ * ψ x ^ 2) := by
  refine ⟨fun p => ∫ x : Config 18, w ‖x p.1.1 - x p.1.2‖ * ψ x ^ 2, fun i => Slice.lifts_mean _ h.test.rapid hw, ?_⟩
  --> ⊢ ∑ i, (fun p => ∫ (x : Config 18), w ‖x (↑p).1 - x (↑p).2‖ * ψ x ^ 2) i = 2 * …
  rw [sum_prs fun i j => ∫ x : Config 18, w ‖x i - x j‖ * ψ x ^ 2, ← sum_pairs_by_spin]
  --> ⊢ ∑ i, ∑ j < i, ((∫ (x : Config 18), w ‖x i - x j‖ * ψ x ^ 2) + ∫ (x : Config 18), w ‖x j - x i‖ * ψ x ^ 2) = …
  simp only [mul_sum]; /-> ⊢ … = ∑ x, ∑ i < x, 2 * ∫ (x_1 : Config 18), w ‖x_1 x - x_1 i‖ * ψ x_1 ^ 2 -/ simp only [two_mul, norm_sub_rev]
end

variable {f g f' g' v : Space → ℝ}
def g1 (ψ : Config 18 → ℝ) (s : ℕ) (f g : Space → ℝ) : ℝ := inner ℝ (destroy s f (embed 9 ψ)) (destroy s g (embed 9 ψ))
def g2 (ψ : Config 18 → ℝ) (s t : ℕ) (f f' g g' : Space → ℝ) : ℝ :=
  inner ℝ (destroy t f' (destroy s f (embed 9 ψ))) (destroy t g' (destroy s g (embed 9 ψ)))
def γr (ψ : Config 18 → ℝ) (f g : Space → ℝ) : ℝ := g1 ψ 0 f g + g1 ψ 1 f g
def Γr (ψ : Config 18 → ℝ) (f f' g g' : Space → ℝ) : ℝ := g2 ψ 0 0 f f' g g' + g2 ψ 0 1 f f' g g' + (g2 ψ 1 0 f f' g g' + g2 ψ 1 1 f f' g g')
theorem g1_comm (s f g) : g1 ψ s f g = g1 ψ s g f := real_inner_comm _ _
theorem g2_comm (s t f f' g g') : g2 ψ s t f f' g g' = g2 ψ s t g g' f f' := real_inner_comm _ _
theorem g2_swap (s t f f' g g') : g2 ψ s t f f' g g' = g2 ψ t s f' f g' g := by
  rw [g2, destroy_destroy t s, destroy_destroy t s (f := g'), inner_neg_neg, g2]
theorem g2_anti (s f f' g g') : g2 ψ s s f f' g g' = -g2 ψ s s f f' g' g := by
  rw [g2, destroy_destroy s s (f := g'), inner_neg_right, g2]
theorem Γr_comm (f f' g g') : Γr ψ f f' g g' = Γr ψ g g' f f' := by simp only [Γr, g2_comm _ _ f]
theorem Γr_swap (f f' g g') : Γr ψ f f' g g' = Γr ψ f' f g' g := by simp only [Γr, g2_swap _ _ f]; /-> ⊢ g2 ψ 0 0 f' f g' g + g2 ψ 1 0 f' f g' g + (g2 ψ 0 1 f' f g' g + g2 ψ 1 1 f' f g' g) = g2 ψ 0 0 f' f g' g + g2 ψ 0 1 f' f g' g + (g2 ψ 1 0 f' f g' g + g2 ψ 1 1 f' f g' g) -/ ring
theorem sum2 {M : Type*} [AddCommMonoid M] (f : ℕ → M) : ∑ i ∈ range 2, f i = f 0 + f 1 := by simp [sum_range_succ]

theorem l1_γ (h : St ψ) (hf : Rapid f) (hg : Rapid g) : L1 ψ (fun u => io f u * io g u) (γr ψ f g) := by
  refine ⟨_, fun i => (Slice.one i).lifts_overlaps h.test.rapid hf.weight hg.weight, ?_⟩
  --> ⊢ ∑ i, (Slice.one i).rdm ψ f g = γr ψ f g
  rw [sum_by_spin 9, sum2]; /-> ⊢ ∑ i with spin 9 i = 0, (Slice.one i).rdm ψ f g + ∑ i with spin 9 i = 1, (Slice.one i).rdm ψ f g = γr ψ f g -/ simp only [Slice.one_rdm, γr, g1, inner_destroy₁ _ h.pauli h.test.rapid hf hg, spinRdm₁]
theorem γ_le (h : St ψ) (hf : Rapid f) : γr ψ f f ≤ 2 * io f f * nn ψ := by
  simp only [γr, g1, inner_destroy₁ _ h.pauli h.test.rapid hf hf, io, ← sq, nn]
  --> ⊢ spinRdm₁ 9 ψ 0 f f + spinRdm₁ 9 ψ 1 f f ≤ (2 * ∫ (x : Space), f x ^ 2) * ∫ (x : Config 18), ψ x ^ 2
  linarith [spinRdm₁_le 0 h.pauli h.test.rapid hf, spinRdm₁_le 1 h.pauli h.test.rapid hf]
def io2 (f g : Space → ℝ) (u : Config 2 → ℝ) : ℝ := ∫ y, f (y 0) * g (y 1) * u y
theorem l2_Γ (h : St ψ) (hf : Rapid f) (hf' : Rapid f') (hg : Rapid g) (hg' : Rapid g') : L2 ψ (fun u => io2 f f' u * io2 g g' u) (Γr ψ f f' g g') := by
  refine ⟨_, fun i => Slice.lifts_overlaps _ h.test.rapid (hf.pair hf').weight (hg.pair hg').weight, ?_⟩
  --> ⊢ (∑ i, (Slice.several ![(↑i).1, (↑i).2] ⋯).rdm ψ (fun y => f (y 0) * f' (y 1)) fun y => g (y 0) * g' (y 1)) = Γr ψ f f' g g'
  simp only [Slice.pair_rdm]
  --> ⊢ (∑ x, rdm₂ ψ (↑x).1 (↑x).2 (fun y => f (y 0) * f' (y 1)) fun y => g (y 0) * g' (y 1)) = Γr ψ f f' g g'
  rw [sum_prs fun i j => rdm₂ ψ i j (fun y => f (y 0) * f' (y 1)) fun y => g (y 0) * g' (y 1)]
  --> ⊢ (∑ s ∈ range 2, ∑ t ∈ range 2, ∑ i with spin 9 i = s, ∑ j with spin 9 j = t ∧ j ≠ i, rdm₂ ψ i j (fun y => f (y 0) * f' (y 1)) fun y => g (y 0) * g' (y 1)) = Γr ψ f f' g g'
  simp only [sum2, Γr, g2, inner_destroy₂ _ _ h.pauli h.test.rapid hf hf' hg hg', spinRdm₂]

abbrev RF := {f : Space → ℝ // Rapid f}
def PK (K : (Space → ℝ) → (Space → ℝ) → (Space → ℝ) → (Space → ℝ) → ℝ) : Prop := PosKernel fun a b : RF × RF => K a.1 a.2 b.1 b.2
theorem pk_inner {X : Type*} (V : X → Fock) : PosKernel fun a b => inner ℝ (V a) (V b) :=
  ⟨fun _ _ => real_inner_comm _ _, fun n c x => (real_inner_self_nonneg (x := ∑ i, c i • V (x i))).trans_eq (by
    rw [sum_inner]; simp only [inner_sum, real_inner_smul_left, real_inner_smul_right]; sring)⟩

def ph (ψ : Config 18 → ℝ) (s t : ℕ) (f g : Space → ℝ) : Fock := create s f (destroy t g (embed 9 ψ))
theorem inner_cc (s t : ℕ) (hf : Rapid f) (hg : Rapid g) (x y : Fock) : inner ℝ (create s f x) (create t g y) =
    (if s = t then io f g else 0) * inner ℝ x y - inner ℝ (destroy t g x) (destroy s f y) := by
  rw [inner_create, destroy_create _ _ _ hf hg, inner_sub_right, real_inner_smul_right, real_inner_comm (create t g _), inner_create, real_inner_comm (destroy t g x), io]
theorem ph_same (s t) (hf : Rapid f) (hf' : Rapid f') : inner ℝ (ph ψ s t f g) (ph ψ s t f' g') = io f f' * g1 ψ t g g' - g2 ψ t s g f' g' f := by
  rw [ph, ph, inner_cc _ _ hf hf', if_pos rfl, g1, g2]
theorem ph_diff {s t} (h : s ≠ t) (hf : Rapid f) (hf' : Rapid f') : inner ℝ (ph ψ s s f g) (ph ψ t t f' g') = g2 ψ s t g f' f g' := by
  rw [ph, ph, inner_cc _ _ hf hf', if_neg h, g2, destroy_destroy s t, inner_neg_right]; /-> ⊢ 0 * inner ℝ ((destroy s g) (embed 9 ψ)) ((destroy t g') (embed 9 ψ)) - -inner ℝ ((destroy t f') ((destroy s g) (embed 9 ψ))) ((destroy t g') ((destroy s f) (embed 9 ψ))) = inner ℝ ((destroy t f') ((destroy s g) (embed 9 ψ))) ((destroy t g') ((destroy s f) (embed 9 ψ))) -/ ring
def Ex (ψ : Config 18 → ℝ) (f g : Space → ℝ) : Fock := ph ψ 0 0 f g + ph ψ 1 1 f g
theorem inner_Ex (hf : Rapid f) (hf' : Rapid f') : inner ℝ (Ex ψ f g) (Ex ψ f' g') = io f f' * γr ψ g g' + Γr ψ g f' f g' := by
  simp only [Ex, inner_add_left, inner_add_right, ph_same _ _ hf hf', ph_diff zero_ne_one hf hf', ph_diff one_ne_zero hf hf', γr, Γr, g2_anti _ g f' g']; /-> ⊢ io f f' * g1 ψ 0 g g' - -g2 ψ 0 0 g f' f g' + g2 ψ 1 0 g f' f g' + (g2 ψ 0 1 g f' f g' + (io f f' * g1 ψ 1 g g' - -g2 ψ 1 1 g f' f g')) = io f f' * (g1 ψ 0 g g' + g1 ψ 1 g g') + (g2 ψ 0 0 g f' f g' + g2 ψ 0 1 g f' f g' + (g2 ψ 1 0 g f' f g' + g2 ψ 1 1 g f' f g')) -/ ring
theorem pk_s (ψ) : PK fun f g f' g' => io f f' * γr ψ g g' + Γr ψ g f' f g' :=
  (pk_inner fun a : RF × RF => Ex ψ a.1 a.2).congr fun a b => inner_Ex a.1.2 b.1.2
theorem pk_t (ψ) : PK fun f g f' g' => 3 * (io f f' * γr ψ g g') - Γr ψ g f' f g' - 2 * Γr ψ g f' g' f :=
  ((pk_inner fun a : RF × RF => ph ψ 0 0 a.1 a.2 - ph ψ 1 1 a.1 a.2).add (((pk_inner fun a : RF × RF => ph ψ 0 1 a.1 a.2).add
    (pk_inner fun a : RF × RF => ph ψ 1 0 a.1 a.2)).const_mul zero_le_two)).congr fun ⟨⟨f, hf⟩, g, _⟩ ⟨⟨f', hf'⟩, g', _⟩ => by
  simp only [inner_sub_left, inner_sub_right, ph_same _ _ hf hf', ph_diff zero_ne_one hf hf', ph_diff one_ne_zero hf hf', γr, Γr, g2_anti _ g f' g']; ring

theorem pk_mix {X Y : Type*} {K : X → X → ℝ} (h : PosKernel K) (x y : Y → X) (c : ℝ) :
    PosKernel fun a b => K (x a) (x b) + c * (K (x a) (y b) + K (y a) (x b)) + c ^ 2 * K (y a) (y b) :=
  ⟨fun a b => by simp only [h.symm (x a), h.symm (y a)]; ring, fun n t z =>
    (h.sum_nonneg (univ : Finset (Fin n × Bool)) (fun p => bif p.2 then t p.1 else c * t p.1) fun p => bif p.2 then x (z p.1) else y (z p.1)).trans_eq (by
      --> ⊢ (∑ i, ∑ j, (bif i.2 then t i.1 else c * t i.1) * K (bif i.2 then x (z i.1) else y (z i.1)) (bif j.2 then x (z j.1) else y (z j.1)) * bif j.2 then t j.1 else c * t j.1) = ∑ i, ∑ j, t i * (K (x (z i)) (x (z j)) + c * (K (x (z i)) (y (z j)) + K (y (z i)) (x (z j))) + c ^ 2 * K (y (z i)) (y (z j))) * t j
      simp only [Fintype.sum_prod_type, Fintype.sum_bool, ← sum_add_distrib, cond]; /-> ⊢ ∑ x_1, ∑ x_2, (t x_1 * K (x (z x_1)) (x (z x_2)) * t x_2 + t x_1 * K (x (z x_1)) (y (z x_2)) * (c * t x_2) + (c * t x_1 * K (y (z x_1)) (x (z x_2)) * t x_2 + c * t x_1 * K (y (z x_1)) (y (z x_2)) * (c * t x_2))) = … -/ sring)⟩
theorem sgn_sq (e) : sgn e ^ 2 = 1 := by unfold sgn; split_ifs <;> simp
theorem PK.sym {K} (h : PK K) (k : ∀ f g f' g', K f g f' g' = K g f g' f') (e) : PK fun f g f' g' => K f g f' g' + sgn e * K f g g' f' :=
  ((pk_mix h id Prod.swap (sgn e)).const_mul (a := 1 / 2) (by norm_num)).congr fun a b => by
    --> ⊢ 1 / 2 * (K ↑(id a).1 ↑(id a).2 ↑(id b).1 ↑(id b).2 + sgn e * (K ↑(id a).1 ↑(id a).2 ↑b.swap.1 ↑b.swap.2 + K ↑a.swap.1 ↑a.swap.2 ↑(id b).1 ↑(id b).2) + sgn e ^ 2 * K ↑a.swap.1 ↑a.swap.2 ↑b.swap.1 ↑b.swap.2) = (fun f g f' g' => K f g f' g' + sgn e * K f g g' f') ↑a.1 ↑a.2 ↑b.1 ↑b.2
    simp only [id, Prod.swap, sgn_sq, k a.2 a.1]; /-> ⊢ 1 / 2 * (K ↑a.1 ↑a.2 ↑b.1 ↑b.2 + sgn e * (K ↑a.1 ↑a.2 ↑b.2 ↑b.1 + K ↑a.1 ↑a.2 ↑b.2 ↑b.1) + 1 * K ↑a.1 ↑a.2 ↑b.1 ↑b.2) = K ↑a.1 ↑a.2 ↑b.1 ↑b.2 + sgn e * K ↑a.1 ↑a.2 ↑b.2 ↑b.1 -/ ring
theorem pk_four {X : Type*} (V : ℕ → ℕ → X → Fock) : PosKernel fun a b => ∑ s ∈ range 2, ∑ t ∈ range 2, inner ℝ (V s t a) (V s t b) :=
  .sum fun s _ => .sum fun t _ => pk_inner (V s t)
theorem pk_D (ψ e) : PK fun f g f' g' => Γr ψ f g f' g' + sgn e * Γr ψ f g g' f' :=
  PK.sym (K := Γr ψ) ((pk_four fun s t (a : RF × RF) => destroy t a.2 (destroy s a.1 (embed 9 ψ))).congr fun a b => by simp only [sum2]; rfl) Γr_swap e
def Qr (ψ : Config 18 → ℝ) (f g f' g' : Space → ℝ) : ℝ := (4 * io f f' * io g g' - 2 * io f g' * io g f') * nn ψ - 2 * io f f' * γr ψ g g' - 2 * io g g' * γr ψ f f' +
  io f g' * γr ψ g f' + io g f' * γr ψ f g' + Γr ψ f g f' g'
theorem io_comm (f g) : io f g = io g f := by simp only [io, mul_comm]
theorem pk_Q (h : St ψ) (e) : PK fun f g f' g' => Qr ψ f g f' g' + sgn e * Qr ψ f g g' f' := by
  refine PK.sym (K := Qr ψ) ((pk_four fun s t (a : RF × RF) => create s a.1 (create t a.2 (embed 9 ψ))).congr
    fun ⟨⟨f, hf⟩, g, hg⟩ ⟨⟨f', hf'⟩, g', hg'⟩ => ?_) (fun f g f' g' => by simp only [Qr, Γr_swap f]; ring) e
  --> x✝¹ x✝ : RF × RF;  f : Space → ℝ;  hf : Rapid f;  g : Space → ℝ;  hg : Rapid g;  f' : Space → ℝ
  --> hf' : Rapid f';  g' : Space → ℝ;  hg' : Rapid g'
  --> ⊢ ∑ s ∈ range 2, ∑ t ∈ range 2, inner ℝ ((create s ↑(⟨f, hf⟩, ⟨g, hg⟩).1) ((create t ↑(⟨f, hf⟩, ⟨g, hg⟩).2) (embed 9 ψ))) ((create s ↑(⟨f', hf'⟩, ⟨g', hg'⟩).1) ((create t ↑(⟨f', hf'⟩, ⟨g', hg'⟩).2) (embed 9 ψ))) = Qr ψ ↑(⟨f, hf⟩, ⟨g, hg⟩).1 ↑(⟨f, hf⟩, ⟨g, hg⟩).2 ↑(⟨f', hf'⟩, ⟨g', hg'⟩).1 ↑(⟨f', hf'⟩, ⟨g', hg'⟩).2
  have n : inner ℝ (embed 9 ψ) (embed 9 ψ) = nn ψ := by simp only [inner_embed h.pauli h.test.rapid h.test.rapid, nn, sq]
  have c (s : ℕ) (f : Space → ℝ) (x : Fock) : inner ℝ (embed 9 ψ) (create s f x) = inner ℝ (destroy s f (embed 9 ψ)) x := by
    rw [real_inner_comm, inner_create, real_inner_comm]
  have c' (s : ℕ) (f : Space → ℝ) (x : Fock) := inner_create (f := f) s x (embed 9 ψ)
  --> c' : ∀ (s : ℕ) (f : Space → ℝ) (x : Fock), inner ℝ ((create s f) x) (embed 9 ψ) = inner ℝ x ((destroy s f) (embed 9 ψ))
  simp only [sum2, inner_cc _ _ hf hf', inner_cc _ _ hg hg', destroy_create _ _ _ hf' hg, destroy_create _ _ _ hf hg', inner_sub_left, inner_sub_right,
    real_inner_smul_left, real_inner_smul_right, n, c, c', if_true, zero_ne_one, one_ne_zero, if_false, ← g1.eq_1, ← g2.eq_1]
  simp only [← io.eq_1, ← g2.eq_1, Qr, γr, Γr, io_comm f', g1_comm _ f', g1_comm _ g', g2_comm _ _ f']; ring

def num (ψ : Config 18 → ℝ) (v : Space → ℝ) (k : ℝ) : Fock := number 0 v (embed 9 ψ) + number 1 v (embed 9 ψ) - k • embed 9 ψ
theorem bnd (hv : Rapid v) : ∃ C, ∀ y, |v y| ≤ C := by simpa using hv.decay 0
theorem num_sq (h : St ψ) (hv : Rapid v) (k) : inner ℝ (num ψ v k) (num ψ v k) = ∫ x, (∑ i, v (x i) - k) ^ 2 * ψ x ^ 2 := by
  obtain ⟨C, hC⟩ := bnd hv
  --> C : ℝ;  hC : ∀ (y : Space), |v y| ≤ C
  have hr := h.test.rapid; have := hv.slow
  --> hr : Rapid ψ;  this : Slow v
  let F (s : ℕ) (x : Config 18) := (∑ i with spin 9 i = s, v (x i)) * ψ x
  have r (s : ℕ) : Rapid (F s) := by simp only [F]; /-> ⊢ Rapid fun x => (∑ i with spin 9 i = s, v (x i)) * ψ x -/ fun_prop
  have p (s : ℕ) : Pauli 9 (F s) := fun i j a b x => by
    --> s : ℕ;  i j : Fin 18;  a : i ≠ j;  b : ↑i < 9 ↔ ↑j < 9;  x : Fin 18 → Space
    --> ⊢ F s (x ∘ ⇑(Equiv.swap i j)) = -F s x
    simp only [F, h.pauli i j a b x, mul_neg, sum_filter]; congr 2
    --> ⊢ (∑ a, if spin 9 a = s then v ((x ∘ ⇑(Equiv.swap i j)) a) else 0) = ∑ a, if spin 9 a = s then v (x a) else 0
    refine Fintype.sum_equiv (Equiv.swap i j) _ _ fun k => ?_
    --> k : Fin 18
    --> ⊢ (if spin 9 k = s then v ((x ∘ ⇑(Equiv.swap i j)) k) else 0) = if spin 9 ((Equiv.swap i j) k) = s then v (x ((Equiv.swap i j) k)) else 0
    rw [show spin 9 (Equiv.swap i j k) = spin 9 k by rw [Equiv.swap_apply_def]; split_ifs <;> simp_all [spin]]; /-> ⊢ … = if spin 9 k = s then v (x ((Equiv.swap i j) k)) else 0 -/ rfl
  have e (s : ℕ) : number s v (embed 9 ψ) = embed 9 (F s) := number_embed s hr hv.measurable hC
  have e' (x : Config 18) : (∑ i, v (x i) - k) ^ 2 * ψ x ^ 2 = F 0 x * F 0 x + F 0 x * F 1 x + F 1 x * F 0 x + F 1 x * F 1 x -
      k * (F 0 x * ψ x + F 1 x * ψ x + ψ x * F 0 x + ψ x * F 1 x - k * (ψ x * ψ x)) := by rw [sum_by_spin 9, sum2]; simp only [F]; ring
  clear_value F
  simp only [num, e, e', inner_add_left, inner_add_right, inner_sub_left, inner_sub_right, real_inner_smul_left, real_inner_smul_right,
    inner_embed (p _) (r _) (r _), inner_embed (p _) (r _) hr, inner_embed h.pauli hr (r _), inner_embed h.pauli hr hr]
  simp (disch := fun_prop) only [integral_add, integral_sub, integral_const_mul]; ring

def Tr (ψ : Config 18 → ℝ) (v : Space → ℝ) (k : ℝ) (f g : Space → ℝ) : ℝ := inner ℝ (num ψ v k) (Ex ψ f g) + γr ψ f fun y => v y * g y
theorem Tr_comm (hv : Rapid v) (hf : Rapid f) (hg : Rapid g) (k) : Tr ψ v k f g = Tr ψ v k g f := by
  obtain ⟨C, hC⟩ := bnd hv
  --> C : ℝ;  hC : ∀ (y : Space), |v y| ≤ C
  have a (s t : ℕ) := inner_number s (destroy t f (embed 9 ψ)) (destroy t g (embed 9 ψ)) hv.measurable hC
  --> a : ∀ (s t : ℕ), inner ℝ ((number s v) ((destroy t f) (embed 9 ψ))) ((destroy t g) (embed 9 ψ)) = inner ℝ ((destroy t f) (embed 9 ψ)) ((number s v) ((destroy t g) (embed 9 ψ)))
  simp only [number_destroy _ _ _ hf hv.measurable hC, number_destroy _ _ _ hg hv.measurable hC, inner_sub_left, inner_sub_right] at a
  --> a : ∀ (s t : ℕ), inner ℝ ((destroy t f) ((number s v) (embed 9 ψ))) ((destroy t g) (embed 9 ψ)) - inner ℝ (if t = s then (destroy t fun y => v y * f y) (embed 9 ψ) else 0) ((destroy t g) (embed 9 ψ)) = inner ℝ ((destroy t f) (embed 9 ψ)) ((destroy t g) ((number s v) (embed 9 ψ))) - inner ℝ ((destroy t f) (embed 9 ψ)) (if t = s then (destroy t fun y => v y * g y) (embed 9 ψ) else 0)
  have c (s : ℕ) (f : Space → ℝ) (x y : Fock) : inner ℝ y (create s f x) = inner ℝ (destroy s f y) x := by
    rw [real_inner_comm, inner_create, real_inner_comm]
  have a1 := a 0 0; have a2 := a 0 1; have a3 := a 1 0; have a4 := a 1 1
  --> a1 : inner ℝ ((destroy 0 f) ((number 0 v) (embed 9 ψ))) ((destroy 0 g) (embed 9 ψ)) - inner ℝ (if 0 = 0 then (destroy 0 fun y => v y * f y) (embed 9 ψ) else 0) ((destroy 0 g) (embed 9 ψ)) = inner ℝ ((destroy 0 f) (embed 9 ψ)) ((destroy 0 g) ((number 0 v) (embed 9 ψ))) - inner ℝ ((destroy 0 f) (embed 9 ψ)) (if 0 = 0 then (destroy 0 fun y => v y * g y) (embed 9 ψ) else 0)
  --> a2 : inner ℝ ((destroy 1 f) ((number 0 v) (embed 9 ψ))) ((destroy 1 g) (embed 9 ψ)) - inner ℝ (if 1 = 0 then (destroy 1 fun y => v y * f y) (embed 9 ψ) else 0) ((destroy 1 g) (embed 9 ψ)) = inner ℝ ((destroy 1 f) (embed 9 ψ)) ((destroy 1 g) ((number 0 v) (embed 9 ψ))) - inner ℝ ((destroy 1 f) (embed 9 ψ)) (if 1 = 0 then (destroy 1 fun y => v y * g y) (embed 9 ψ) else 0)
  --> a3 : inner ℝ ((destroy 0 f) ((number 1 v) (embed 9 ψ))) ((destroy 0 g) (embed 9 ψ)) - inner ℝ (if 0 = 1 then (destroy 0 fun y => v y * f y) (embed 9 ψ) else 0) ((destroy 0 g) (embed 9 ψ)) = inner ℝ ((destroy 0 f) (embed 9 ψ)) ((destroy 0 g) ((number 1 v) (embed 9 ψ))) - inner ℝ ((destroy 0 f) (embed 9 ψ)) (if 0 = 1 then (destroy 0 fun y => v y * g y) (embed 9 ψ) else 0)
  --> a4 : inner ℝ ((destroy 1 f) ((number 1 v) (embed 9 ψ))) ((destroy 1 g) (embed 9 ψ)) - inner ℝ (if 1 = 1 then (destroy 1 fun y => v y * f y) (embed 9 ψ) else 0) ((destroy 1 g) (embed 9 ψ)) = inner ℝ ((destroy 1 f) (embed 9 ψ)) ((destroy 1 g) ((number 1 v) (embed 9 ψ))) - inner ℝ ((destroy 1 f) (embed 9 ψ)) (if 1 = 1 then (destroy 1 fun y => v y * g y) (embed 9 ψ) else 0)
  simp only [Tr, num, Ex, ph, inner_add_left, inner_add_right, inner_sub_left, real_inner_smul_left]
  simp only [c, γr, g1]
  simp only [if_true, zero_ne_one, one_ne_zero, if_false, inner_zero_left, inner_zero_right, real_inner_comm] at a1 a2 a3 a4 ⊢
  --> a1 : inner ℝ ((destroy 0 g) (embed 9 ψ)) … - inner ℝ ((destroy 0 g) (embed 9 ψ)) ((destroy 0 fun y => v y * f y) (embed 9 ψ)) = … - inner ℝ ((destroy 0 f) (embed 9 ψ)) ((destroy 0 fun y => v y * g y) (embed 9 ψ))
  --> a2 : inner ℝ ((destroy 1 g) (embed 9 ψ)) … - 0 = … - 0
  --> a3 : inner ℝ ((destroy 0 g) (embed 9 ψ)) … - 0 = … - 0
  --> a4 : inner ℝ ((destroy 1 g) (embed 9 ψ)) … - inner ℝ ((destroy 1 g) (embed 9 ψ)) ((destroy 1 fun y => v y * f y) (embed 9 ψ)) = … - inner ℝ ((destroy 1 f) (embed 9 ψ)) ((destroy 1 fun y => v y * g y) (embed 9 ψ))
  --> ⊢ (long)
  linarith

/-! Complex orbitals -/
def pa (e : ℕ) (P : Space → ℂ) (x : Space) : ℝ := part e (P x)
@[simp] theorem part0 (z) : part 0 z = z.re := by simp [part, om]
@[simp] theorem part1 (z) : part 1 z = z.im := by simp [part, om]
variable {P Q R S : Space → ℂ}
theorem CR.pa (h : CR P) (e) : Rapid (pa e P) := by
  unfold Mu.pa part om; split_ifs; simpa using h.1; /-> h✝ : ¬e = 0  ⊢ Rapid fun x => (-Complex.I * P x).re -/ simpa using h.2
def cx (σ : ℝ) (K : (Space → ℝ) → (Space → ℝ) → (Space → ℝ) → (Space → ℝ) → ℝ) (P Q R S : Space → ℂ) : ℝ :=
  K (pa 0 P) (pa 0 Q) (pa 0 R) (pa 0 S) + -σ * (K (pa 0 P) (pa 0 Q) (pa 1 R) (pa 1 S) + K (pa 1 P) (pa 1 Q) (pa 0 R) (pa 0 S)) + (-σ) ^ 2 * K (pa 1 P) (pa 1 Q) (pa 1 R) (pa 1 S) +
  (K (pa 0 P) (pa 1 Q) (pa 0 R) (pa 1 S) + σ * (K (pa 0 P) (pa 1 Q) (pa 1 R) (pa 0 S) + K (pa 1 P) (pa 0 Q) (pa 0 R) (pa 1 S)) + σ ^ 2 * K (pa 1 P) (pa 0 Q) (pa 1 R) (pa 0 S))
theorem PK.cx {K} (h : PK K) (σ : ℝ) {Φ : ℕ → Space → ℂ} (k : ∀ p, CR (Φ p)) : PosKernel fun a b : ℕ × ℕ => cx σ K (Φ a.1) (Φ a.2) (Φ b.1) (Φ b.2) :=
  let x (i j : ℕ) (a : ℕ × ℕ) : RF × RF := (⟨_, (k a.1).pa i⟩, ⟨_, (k a.2).pa j⟩)
  (pk_mix h (x 0 0) (x 1 1) (-σ)).add (pk_mix h (x 0 1) (x 1 0) σ)
def γc (ψ : Config 18 → ℝ) (P Q : Space → ℂ) : ℝ := γr ψ (pa 0 P) (pa 0 Q) + γr ψ (pa 1 P) (pa 1 Q)
def Γc (ψ : Config 18 → ℝ) := cx 1 (Γr ψ)
theorem Γc_comm (P Q R S) : Γc ψ P Q R S = Γc ψ R S P Q := by simp only [Γc, cx, Γr_comm (pa _ P)]; ring
theorem Γc_swap (P Q R S) : Γc ψ P Q R S = Γc ψ Q P S R := by simp only [Γc, cx, Γr_swap (pa _ P)]; ring

def co {X : Type*} [MeasureSpace X] (P : X → ℂ) (u : X → ℝ) : ℂ := ∫ x, (u x : ℂ) * P x
def rr (z w : ℂ) : ℝ := z.re * w.re + z.im * w.im
theorem co_pair (hP : CR P) (hQ : CR Q) {u : Config 2 → ℝ} (hu : Test u) : co (fun y : Config 2 => P (y 0) * Q (y 1)) u =
    ⟨io2 (pa 0 P) (pa 0 Q) u - io2 (pa 1 P) (pa 1 Q) u, io2 (pa 0 P) (pa 1 Q) u + io2 (pa 1 P) (pa 0 Q) u⟩ := by
  have h (i j : ℕ) := HI.ofReal (v := io2 (pa i P) (pa j Q) u) ⟨(((hP.pa i).pair (hQ.pa j)).weight.mul_rapid hu.rapid).integrable, rfl⟩
  --> h : ∀ (i j : ℕ), HI (fun x => ↑(pa i P (x 0) * pa j Q (x 1) * u x)) ↑(io2 (pa i P) (pa j Q) u)
  refine ((((h 0 0).add ((h 1 1).mul (-1))).add (((h 0 1).add (h 1 0)).mul Complex.I)).congr (fun y => ?_) ?_).2 <;> apply Complex.ext <;> simp [pa] <;> ring
theorem l2_Γc (h : St ψ) (hP : CR P) (hQ : CR Q) (hR : CR R) (hS : CR S) :
    L2 ψ (fun u => rr (co (fun y : Config 2 => P (y 0) * Q (y 1)) u) (co (fun y : Config 2 => R (y 0) * S (y 1)) u)) (Γc ψ P Q R S) := by
  have k (a b c d : ℕ) := l2_Γ h (hP.pa a) (hQ.pa b) (hR.pa c) (hS.pa d)
  --> k : ∀ (a b c d : ℕ), L2 ψ (fun u => io2 (pa a P) (pa b Q) u * io2 (pa c R) (pa d S) u) (Γr ψ (pa a P) (pa b Q) (pa c R) (pa d S))
  refine (((((((k 0 0 0 0).add (k 1 1 1 1)).add (k 0 1 0 1)).add (k 0 1 1 0)).add (k 1 0 0 1)).add (k 1 0 1 0)).add (((k 0 0 1 1).add (k 1 1 0 0)).mul (-1))).congr (fun u hu => ?_) ?_ h
  --> u : Config 2 → ℝ;  hu : Test u  ⊢ (long)
  · simp only [co_pair hP hQ hu, co_pair hR hS hu, rr]; ring
  --> ⊢ Γc ψ P Q R S = Γr ψ (pa 0 P) (pa 0 Q) (pa 0 R) (pa 0 S) + Γr ψ (pa 1 P) (pa 1 Q) (pa 1 R) (pa 1 S) + Γr ψ (pa 0 P) (pa 1 Q) (pa 0 R) (pa 1 S) + Γr ψ (pa 0 P) (pa 1 Q) (pa 1 R) (pa 0 S) + Γr ψ (pa 1 P) (pa 0 Q) (pa 0 R) (pa 1 S) + Γr ψ (pa 1 P) (pa 0 Q) (pa 1 R) (pa 0 S) + -1 * (Γr ψ (pa 0 P) (pa 0 Q) (pa 1 R) (pa 1 S) + Γr ψ (pa 1 P) (pa 1 Q) (pa 0 R) (pa 0 S))
  · simp only [Γc, cx]; ring
def cj (P : Space → ℂ) (x : Space) : ℂ := conj (P x)
theorem CR.cj (h : CR P) : CR (cj P) := ⟨h.1, h.2.neg⟩
theorem Γc_conj (h : St ψ) (hP : CR P) (hQ : CR Q) (hR : CR R) (hS : CR S) : Γc ψ (cj P) (cj Q) (cj R) (cj S) = Γc ψ P Q R S := by
  have a := l2_Γc h hP hQ hR hS
  --> a : L2 ψ (fun u => rr (co (fun y => P (y 0) * Q (y 1)) u) (co (fun y => R (y 0) * S (y 1)) u)) (Γc ψ P Q R S)
  have b := l2_Γc h hP.cj hQ.cj hR.cj hS.cj
  --> b : L2 ψ (fun u => rr (co (fun y => cj P (y 0) * cj Q (y 1)) u) (co (fun y => cj R (y 0) * cj S (y 1)) u)) (Γc ψ (cj P) (cj Q) (cj R) (cj S))
  have (P Q : Space → ℂ) (u : Config 2 → ℝ) : co (fun y : Config 2 => cj P (y 0) * cj Q (y 1)) u = conj (co (fun y : Config 2 => P (y 0) * Q (y 1)) u) := by
    simp [co, ← integral_conj, cj]
  exact le_antisymm (b.le a h fun u _ => by simp [this, rr]) (a.le b h fun u _ => by simp [this, rr])
theorem co_one (hP : CR P) {u : Space → ℝ} (hu : Test u) : co P u = ⟨io (pa 0 P) u, io (pa 1 P) u⟩ := by
  have h (i : ℕ) := HI.ofReal (v := io (pa i P) u) ⟨((hP.pa i).weight.mul_rapid hu.rapid).integrable, rfl⟩
  --> h : ∀ (i : ℕ), HI (fun x => ↑(pa i P x * u x)) ↑(io (pa i P) u)
  refine (((h 0).add ((h 1).mul Complex.I)).congr (fun y => ?_) ?_).2 <;> apply Complex.ext <;> simp [pa] <;> ring

theorem destroy_neg (s) (hf : Rapid f) (x : Fock) : destroy s (fun y => -f y) x = -destroy s f x := by
  simpa using destroy_sum (I := {()}) (F := fun _ => f) s x (fun _ _ => hf) fun _ => -1
theorem Tr_neg (hv : Rapid v) (hg : Rapid g) (k) : Tr ψ v k f (fun y => -g y) = -Tr ψ v k f g := by
  simp only [Tr, Ex, ph, γr, g1, mul_neg, destroy_neg _ hg, destroy_neg _ (hv.mul_slow hg.slow), map_neg, inner_add_right, inner_neg_right]; ring

def Uq (F P Q : Space → ℂ) (γ : (Space → ℝ) → (Space → ℝ) → ℝ) : ℝ :=
  γ (pa 0 P) (fun y => pa 0 F y * pa 0 Q y) + γ (pa 1 P) (fun y => pa 0 F y * pa 1 Q y) +
    (γ (pa 1 P) (fun y => pa 1 F y * pa 0 Q y) + -1 * γ (pa 0 P) (fun y => pa 1 F y * pa 1 Q y))
theorem l1_U {F} (h : St ψ) (hF : CR F) (hP : CR P) (hQ : CR Q) :
    L1 ψ (fun u => ∑ e ∈ range 2, io (pa e P) u * io (pa e fun x => F x * Q x) u) (Uq F P Q (γr ψ)) := by
  have k (a b c : ℕ) := l1_γ h (hP.pa a) ((hF.pa b).mul_slow (hQ.pa c).slow)
  --> k : ∀ (a b c : ℕ), L1 ψ (fun u => io (pa a P) u * io (fun x => pa b F x * pa c Q x) u) (γr ψ (pa a P) fun x => pa b F x * pa c Q x)
  refine (((k 0 0 0).add (k 1 0 1)).add ((k 1 1 0).add ((k 0 1 1).mul (-1)))).congr (fun u hu => ?_) rfl h
  --> u : Space → ℝ;  hu : Test u
  --> ⊢ … = io (pa 0 P) u * io (fun x => pa 0 F x * pa 0 Q x) u + io (pa 1 P) u * io (fun x => pa 0 F x * pa 1 Q x) u + (io (pa 1 P) u * io (fun x => pa 1 F x * pa 0 Q x) u + -1 * (io (pa 0 P) u * io (fun x => pa 1 F x * pa 1 Q x) u))
  have i (b c : ℕ) : HI _ (io (fun y => pa b F y * pa c Q y) u) := ⟨(((hF.pa b).mul_slow (hQ.pa c).slow).weight.mul_rapid hu.rapid).integrable, rfl⟩
  --> i : ∀ (b c : ℕ), HI (fun x => pa b F x * pa c Q x * u x) (io (fun y => pa b F y * pa c Q y) u)
  have a : io (pa 0 fun x => F x * Q x) u = _ := (((i 0 0).add ((i 1 1).mul (-1))).congr (fun x => by simp [pa]; ring) rfl).2
  --> a : io (pa 0 fun x => F x * Q x) u = io (fun y => pa 0 F y * pa 0 Q y) u + -1 * io (fun y => pa 1 F y * pa 1 Q y) u
  have b : io (pa 1 fun x => F x * Q x) u = _ := (((i 0 1).add (i 1 0)).congr (fun x => by simp [pa]; ring) rfl).2
  --> b : io (pa 1 fun x => F x * Q x) u = io (fun y => pa 0 F y * pa 1 Q y) u + io (fun y => pa 1 F y * pa 0 Q y) u
  rw [sum2, a, b]; /-> ⊢ io (pa 0 P) u * (io (fun y => pa 0 F y * pa 0 Q y) u + -1 * io (fun y => pa 1 F y * pa 1 Q y) u) + io (pa 1 P) u * (io (fun y => pa 0 F y * pa 1 Q y) u + io (fun y => pa 1 F y * pa 0 Q y) u) = … -/ ring

/-- The uncertainty principle. -/
theorem uncert {F} (h : St ψ) (hF : CR F) (s : Finset ι) (P Q : ι → Space → ℂ) (hP : ∀ a, CR (P a)) (hQ : ∀ a, CR (Q a)) (α : ι → ℝ) (τ : ι → ι)
    (hτ : ∀ a ∈ s, τ a ∈ s ∧ τ (τ a) = a ∧ α (τ a) = -α a ∧ P (τ a) = cj (Q a) ∧ Q (τ a) = cj (P a)) (k : ℕ → ℝ) {c : ℝ} (hc : 0 < c) :
    -2 * ∑ a ∈ s, α a * Uq F (P a) (Q a) (γr ψ) - ∑ a ∈ s, ∑ b ∈ s, α a * α b / c * cx (-1) (fun f g f' g' => io f f' * γr ψ g g' + Γr ψ g f' f g') (P a) (Q a) (P b) (Q b) ≤
      ∑ e ∈ range 2, c * ∫ x, (∑ i, pa e F (x i) - k e) ^ 2 * ψ x ^ 2 := by
  let T (a : ι) := Tr ψ (pa 0 F) (k 0) (pa 0 (P a)) (pa 0 (Q a)) + Tr ψ (pa 0 F) (k 0) (pa 1 (P a)) (pa 1 (Q a)) +
    Tr ψ (pa 1 F) (k 1) (pa 1 (P a)) (pa 0 (Q a)) - Tr ψ (pa 1 F) (k 1) (pa 0 (P a)) (pa 1 (Q a))
  have z : ∑ a ∈ s, α a * T a = 0 := by
    rw [← CharZero.neg_eq_self_iff, ← sum_neg_distrib]
    --> ⊢ ∑ x ∈ s, -(α x * T x) = ∑ a ∈ s, α a * T a
    refine sum_nbij' τ τ (fun a h => (hτ a h).1) (fun a h => (hτ a h).1) (fun a h => (hτ a h).2.1) (fun a h => (hτ a h).2.1) fun a ha => ?_
    --> a : ι;  ha : a ∈ s  ⊢ -(α a * T a) = α (τ a) * T (τ a)
    have p0 (P : Space → ℂ) : pa 0 (cj P) = pa 0 P := by ext; /-> x✝ : Space  ⊢ pa 0 (cj P) x✝ = pa 0 P x✝ -/ simp [pa, cj]
    have p1 (P : Space → ℂ) : pa 1 (cj P) = fun y => -pa 1 P y := by ext; /-> x✝ : Space  ⊢ pa 1 (cj P) x✝ = -pa 1 P x✝ -/ simp [pa, cj]
    simp only [T, (hτ a ha).2.2, p0, p1, Tr_neg (hF.pa _) ((hP a).pa _), Tr_neg (hF.pa _) ((hQ a).pa _),
      Tr_comm (hF.pa _) ((hQ a).pa _) ((hP a).pa _), Tr_comm (hF.pa _) ((hQ a).pa 1).neg ((hP a).pa _)]; /-> ⊢ -(α a * (Tr ψ (pa 0 F) (k 0) (pa 0 (P a)) (pa 0 (Q a)) + Tr ψ (pa 0 F) (k 0) (pa 1 (P a)) (pa 1 (Q a)) + Tr ψ (pa 1 F) (k 1) (pa 1 (P a)) (pa 0 (Q a)) - Tr ψ (pa 1 F) (k 1) (pa 0 (P a)) (pa 1 (Q a)))) = -α a * (Tr ψ (pa 0 F) (k 0) (pa 0 (P a)) (pa 0 (Q a)) + - -Tr ψ (pa 0 F) (k 0) (pa 1 (P a)) (pa 1 (Q a)) + -Tr ψ (pa 1 F) (k 1) (pa 0 (P a)) (pa 1 (Q a)) - -Tr ψ (pa 1 F) (k 1) (pa 1 (P a)) (pa 0 (Q a))) -/ ring
  have key (x : Fock) (V : ι → Fock) : 2 * ∑ a ∈ s, α a * inner ℝ x (V a) - ∑ a ∈ s, ∑ b ∈ s, α a * α b / c * inner ℝ (V a) (V b) ≤ c * inner ℝ x x := by
    have e1 : ∑ a ∈ s, α a * inner ℝ x (V a) = inner ℝ x (∑ a ∈ s, α a • V a) := by simp only [inner_sum, real_inner_smul_right]
    have e2 : ∑ a ∈ s, ∑ b ∈ s, α a * α b / c * inner ℝ (V a) (V b) = inner ℝ (∑ a ∈ s, α a • V a) (∑ a ∈ s, α a • V a) / c := by
      rw [sum_inner]; simp only [inner_sum, real_inner_smul_right, real_inner_smul_left, sum_div]; /-> ⊢ … = ∑ x ∈ s, ∑ i ∈ s, α i * (α x * inner ℝ (V x) (V i)) / c -/ sring
    rw [e1, e2]; generalize ∑ a ∈ s, α a • V a = y
    --> y : Fock  ⊢ 2 * inner ℝ x y - inner ℝ y y / c ≤ c * inner ℝ x x
    have := real_inner_self_nonneg (x := c • x - y)
    --> this : 0 ≤ inner ℝ (c • x - y) (c • x - y)
    simp only [inner_sub_left, inner_sub_right, real_inner_smul_right, real_inner_smul_left, real_inner_comm x y] at this
    --> this : 0 ≤ c * (c * inner ℝ x x) - c * inner ℝ x y - (c * inner ℝ x y - inner ℝ y y)
    rw [sub_le_comm, le_div_iff₀ hc]; /-> ⊢ (2 * inner ℝ x y - c * inner ℝ x x) * c ≤ inner ℝ y y -/ linarith
  rw [sum2, ← num_sq h (hF.pa 0), ← num_sq h (hF.pa 1)]
  --> ⊢ … ≤ c * inner ℝ (num ψ (pa 0 F) (k 0)) (num ψ (pa 0 F) (k 0)) + c * inner ℝ (num ψ (pa 1 F) (k 1)) (num ψ (pa 1 F) (k 1))
  refine le_trans (le_of_eq ?_) (add_le_add (key _ fun a => Ex ψ (pa 0 (P a)) (pa 0 (Q a)) + Ex ψ (pa 1 (P a)) (pa 1 (Q a)))
    (key _ fun a => Ex ψ (pa 1 (P a)) (pa 0 (Q a)) - Ex ψ (pa 0 (P a)) (pa 1 (Q a))))
  rw [sub_add_sub_comm]; congr 1
  --> ⊢ … = 2 * ∑ a ∈ s, α a * inner ℝ (num ψ (pa 0 F) (k 0)) (Ex ψ (pa 0 (P a)) (pa 0 (Q a)) + Ex ψ (pa 1 (P a)) (pa 1 (Q a))) + 2 * ∑ a ∈ s, α a * inner ℝ (num ψ (pa 1 F) (k 1)) (Ex ψ (pa 1 (P a)) (pa 0 (Q a)) - Ex ψ (pa 0 (P a)) (pa 1 (Q a)))
  · rw [← add_zero (-2 * _), ← mul_zero (2 : ℝ), ← z]
    --> ⊢ … + 2 * ∑ a ∈ s, α a * T a = …
    simp only [mul_sum, ← sum_add_distrib, T, Tr, Uq, inner_add_right, inner_sub_right]; sring
  --> ⊢ … = ∑ a ∈ s, ∑ b ∈ s, α a * α b / c * inner ℝ (Ex ψ (pa 0 (P a)) (pa 0 (Q a)) + Ex ψ (pa 1 (P a)) (pa 1 (Q a))) (Ex ψ (pa 0 (P b)) (pa 0 (Q b)) + Ex ψ (pa 1 (P b)) (pa 1 (Q b))) + ∑ a ∈ s, ∑ b ∈ s, α a * α b / c * inner ℝ (Ex ψ (pa 1 (P a)) (pa 0 (Q a)) - Ex ψ (pa 0 (P a)) (pa 1 (Q a))) (Ex ψ (pa 1 (P b)) (pa 0 (Q b)) - Ex ψ (pa 0 (P b)) (pa 1 (Q b)))
  · simp only [← sum_add_distrib, inner_add_left, inner_add_right, inner_sub_left, inner_sub_right, inner_Ex ((hP _).pa _) ((hP _).pa _), cx]; sring
end Mu
end
end

-- Module Bas
section
noncomputable section
namespace Mu
open MeasureTheory Finset Numerics QM ComplexConjugate

theorem flat2 {M : Type*} [AddCommMonoid M] {n k : ℕ} {l A B : ℕ → ℕ} {pos : ℕ → ℕ → ℕ} (P : ℕ → Prop) [DecidablePred P]
    (h : ∀ i < n, P i → A i < k ∧ B i < l (A i) ∧ pos (A i) (B i) = i)
    (h' : ∀ a < k, ∀ b < l a, P (pos a b) ∧ pos a b < n ∧ A (pos a b) = a ∧ B (pos a b) = b) (f : ℕ → ℕ → M) :
    ∑ i ∈ range n, (if P i then f (A i) (B i) else 0) = ∑ a ∈ range k, ∑ b ∈ range (l a), f a b := by
  rw [← sum_filter, sum_sigma']
  --> ⊢ ∑ a ∈ range n with P a, f (A a) (B a) = ∑ x ∈ (range k).sigma fun a => range (l a), f x.fst x.snd
  refine sum_nbij' (fun i => ⟨A i, B i⟩) (fun a => pos a.1 a.2) ?_ ?_ ?_ ?_ fun _ _ => rfl <;> simp +contextual [h, h']

def Sec (n : ℕ) : Finset (ℕ × ℕ) := {s ∈ range 2 ×ˢ range n | s.1 ≤ s.2}
theorem mem_Sec {n s} : s ∈ Sec n ↔ Ok s.1 s.2 ∧ s.2 < n := by simp [Sec, Ok]; /-> ⊢ (s.1 ≤ 1 ∧ s.2 < n) ∧ s.1 ≤ s.2 ↔ (s.1 ≤ 1 ∧ s.1 ≤ s.2) ∧ s.2 < n -/ omega
theorem sum_Sec (n : ℕ) (f : ℕ × ℕ → ℝ) (h : f (1, 0) = 0) : ∑ s ∈ Sec n, f s = ∑ m ∈ range n, ∑ e ∈ range 2, f (e, m) := by
  rw [Sec, sum_filter, sum_product_right]
  --> ⊢ (∑ y ∈ range n, ∑ x ∈ range 2, if (x, y).1 ≤ (x, y).2 then f (x, y) else 0) = …
  exact rsum fun m _ => rsum fun e he => ite_eq_left_iff.2 fun k => by
    --> m : ℕ;  x✝ : m < n;  e : ℕ;  he : e < 2;  k : ¬(e, m).1 ≤ (e, m).2  ⊢ 0 = f (e, m)
    obtain ⟨rfl, rfl⟩ : e = 1 ∧ m = 0 := by simp at k; /-> k : m < e -/ omega
    --> ⊢ 0 = f (1, 0)
    exact h.symm
@[simp] theorem Th10 (x) : Th 1 0 x = 0 := by simp [Th]

def φs (s : ℕ × ℕ) (R : Space → ℝ) (x : Space) : ℝ := Th s.1 s.2 x * R x
variable {R S u f g : Space → ℝ} {ι : Type*}
theorem Rad.φ (h : Rad R) (s) : Trial (φs s R) := by have := h.trial; unfold φs; /-> this : Trial R  ⊢ Trial fun x => Th s.1 s.2 x * R x -/ fun_prop
theorem hi_io (hf : Trial f) (hu : Trial u) : HI (fun x => f x * u x) (io f u) := ⟨by fun_prop, rfl⟩
theorem io_sum (t : Finset ι) (c : ι → ℝ) {f : ι → Space → ℝ} (h : ∀ i ∈ t, Trial (f i)) (hu : Trial u) :
    io (fun x => ∑ i ∈ t, c i * f i x) u = ∑ i ∈ t, c i * io (f i) u :=
  ((HI.sum t fun i hi => (hi_io (h i hi) hu).mul (c i)).congr (fun x => by simp only [sum_mul, mul_assoc]) rfl).2
def lc (n : ℕ) (c : ℕ → ℝ) (f : ℕ → Space → ℝ) (x : Space) : ℝ := ∑ i ∈ range n, c i * f i x
theorem rad_lc {n} (c) {f : ℕ → Space → ℝ} (h : ∀ i < n, Rad (f i)) : Rad (lc n c f) := Rad.sum _ c fun i hi => h i (mem_range.1 hi)
theorem trial_lc {n} (c) {f : ℕ → Space → ℝ} (h : ∀ i < n, Trial (f i)) : Trial (lc n c f) :=
  Trial.sum _ fun i hi => by have := h i (mem_range.1 hi); fun_prop
theorem io_lc {n} (c) {f : ℕ → Space → ℝ} (h : ∀ i < n, Trial (f i)) (hu : Trial u) : io (lc n c f) u = dot n c fun i => io (f i) u :=
  io_sum _ c (fun i hi => h i (mem_range.1 hi)) hu
theorem φs_lc (s n c f) : φs s (lc n c f) = lc n c fun i => φs s (f i) := by ext x; simp only [φs, lc, mul_sum]; /-> x : Space  ⊢ ∑ i ∈ range n, Th s.1 s.2 x * (c i * f i x) = ∑ i ∈ range n, c i * (Th s.1 s.2 x * f i x) -/ sring
theorem io_φlc {n} (s c) {f : ℕ → Space → ℝ} (h : ∀ i < n, Rad (f i)) (hu : Trial u) : io (φs s (lc n c f)) u = dot n c fun i => io (φs s (f i)) u := by
  rw [φs_lc, io_lc _ (fun i hi => (h i hi).φ s) hu]
theorem ip_lc {n} (m c) {f : ℕ → Space → ℝ} (h : ∀ i < n, Rad (f i)) (hS : Rad S) : ip m (lc n c f) S = ∑ i ∈ range n, c i * ip m (f i) S :=
  ip_sum m _ c (fun i hi => h i (mem_range.1 hi)) hS

/-- A combination over all sectors. -/
def cb (N : ℕ) (n : ℕ → ℕ) (R : ℕ → ℕ → Space → ℝ) (c : ℕ × ℕ → ℕ → ℝ) (x : Space) : ℝ := ∑ s ∈ Sec N, φs s (lc (n s.2) (c s) (R s.2)) x
def Fam (N : ℕ) (n : ℕ → ℕ) (R : ℕ → ℕ → Space → ℝ) : Prop := ∀ m < N, ∀ i < n m, Rad (R m i)
section
variable {N : ℕ} {n : ℕ → ℕ} {F : ℕ → ℕ → Space → ℝ}
theorem Fam.trial (h : Fam N n F) (c) : Trial (cb N n F c) := Trial.sum _ fun s hs => (rad_lc _ (h _ (mem_Sec.1 hs).2)).φ s
theorem Fam.io (h : Fam N n F) (c) (hu : Trial u) : io (cb N n F c) u = ∑ s ∈ Sec N, dot (n s.2) (c s) fun i => io (φs s (F s.2 i)) u :=
  ((HI.sum (Sec N) fun s hs => hi_io ((rad_lc (c s) (h _ (mem_Sec.1 hs).2)).φ s) hu).congr (fun _ => sum_mul ..)
    (sum_congr rfl fun s hs => (io_φlc s _ (h _ (mem_Sec.1 hs).2) hu).symm)).2
theorem Fam.io' (h : Fam N n F) (c) {s} (hs : s ∈ Sec N) (hR : Rad R) : Mu.io (φs s R) (cb N n F c) = dot (n s.2) (fun i => ip s.2 R (F s.2 i)) (c s) := by
  refine ((HI.sum (Sec N) fun t ht => hi_sec (mem_Sec.1 hs).1 (mem_Sec.1 ht).1 hR (rad_lc (c t) (h _ (mem_Sec.1 ht).2))).congr (fun _ => mul_sum ..) ?_).2
  --> ⊢ … = ∑ i ∈ Sec N, if s.1 = i.1 ∧ s.2 = i.2 then ip s.2 R (lc (n i.2) (c i) (F i.2)) else 0
  simp only [← Prod.ext_iff, sum_ite_eq, hs, if_true]
  --> ⊢ dot (n s.2) (fun i => ip s.2 R (F s.2 i)) (c s) = ip s.2 R (lc (n s.2) (c s) (F s.2))
  rw [ip_comm, ip_lc _ _ (h _ (mem_Sec.1 hs).2) hR]; /-> ⊢ dot (n s.2) (fun i => ip s.2 R (F s.2 i)) (c s) = ∑ i ∈ range (n s.2), c s i * ip s.2 (F s.2 i) R -/ exact rsum fun i _ => by rw [mul_comm, ip_comm]
theorem Fam.gram (h : Fam N n F) (c) : Mu.io (cb N n F c) (cb N n F c) = ∑ s ∈ Sec N, quad (n s.2) (fun i j => ip s.2 (F s.2 i) (F s.2 j)) (c s) := by
  rw [h.io c (h.trial c)]
  --> ⊢ (∑ s ∈ Sec N, dot (n s.2) (c s) fun i => Mu.io (φs s (F s.2 i)) (cb N n F c)) = …
  exact sum_congr rfl fun s hs => Eq.trans (rsum fun i hi => congrArg _ (h.io' c hs (h _ (mem_Sec.1 hs).2 i hi))) bil_eq
end

def Ax (m i : ℕ) : Space → ℝ := rp 0 0 (axA m i) (axC m i)
def Orb (m a : ℕ) : Space → ℝ := lc (orn m a) (orbC m a) (Ax m)
theorem rad_Ax (H : BasN.Facts) : Fam nsec nax Ax := fun m hm i hi => .rp _ _ _ ((H.1 m hm).2.2.2 i hi)
theorem rad_Ag (H : BasN.Facts) : Fam nsec ngp Ax := fun m hm i hi => rad_Ax H m hm i (hi.trans_le (H.1 m hm).2.2.1)
theorem orn_le (H : BasN.Facts) {m} (hm : m < nsec) (a) : orn m a ≤ ngp m := by have := (H.1 m hm).2.1; unfold orn; /-> this : nbo m ≤ ngp m  ⊢ (if a < nbo m then nbo m else ngp m) ≤ ngp m -/ split_ifs <;> omega
theorem rad_Orb (H : BasN.Facts) {m} (hm : m < nsec) (a) : Rad (Orb m a) := rad_lc _ fun i hi => rad_Ag H m hm i (hi.trans_le (orn_le H hm a))

def Zs (s : ℕ) (R : Space → ℝ) (x : Space) : ℂ := ze x ^ (s - 4) * conj (ze x) ^ (4 - s) * R x
def zsg (s e : ℕ) : ℝ := (if s < 4 then sgn e else 1) / sq2 (sab s)
theorem sq2_ne (m) : sq2 m ≠ 0 := by unfold sq2; /-> ⊢ (if m = 0 then 1 else √2) ≠ 0 -/ split_ifs <;> simp
theorem pa_Zs {e} (he : e < 2) (s R) : pa e (Zs s R) = fun x => zsg s e * φs (e, sab s) R x := by
  ext x; have := sq2_ne (sab s)
  --> x : Space;  this : sq2 (sab s) ≠ 0  ⊢ pa e (Zs s R) x = zsg s e * φs (e, sab s) R x
  simp only [pa, Zs, zsg, φs, Th]; field_simp
  --> ⊢ part e (ze x ^ (s - 4) * (starRingEnd ℂ) (ze x) ^ (4 - s) * ↑(R x)) = (if s < 4 then sgn e else 1) * part e (ze x ^ sab s) * R x
  split_ifs with h
  --> h : s < 4
  --> ⊢ part e (ze x ^ (s - 4) * (starRingEnd ℂ) (ze x) ^ (4 - s) * ↑(R x)) = sgn e * part e (ze x ^ sab s) * R x
  · rw [sab, show s - 4 = 0 by omega, ← map_pow]; /-> ⊢ part e (ze x ^ 0 * (starRingEnd ℂ) (ze x ^ (4 - s)) * ↑(R x)) = sgn e * part e (ze x ^ (0 + (4 - s))) * R x -/ interval_cases e <;> simp [-map_pow, sgn] <;> ring
  --> h : ¬s < 4
  --> ⊢ part e (ze x ^ (s - 4) * (starRingEnd ℂ) (ze x) ^ (4 - s) * ↑(R x)) = 1 * part e (ze x ^ sab s) * R x
  · rw [sab, show 4 - s = 0 by omega]; /-> ⊢ part e (ze x ^ (s - 4) * (starRingEnd ℂ) (ze x) ^ 0 * ↑(R x)) = 1 * part e (ze x ^ (s - 4 + 0)) * R x -/ interval_cases e <;> simp <;> ring
theorem Rad.cr (h : Rad R) (s) : CR (Zs s R) := by
  have (e : ℕ) (he : e < 2) : Rapid fun x => part e (Zs s R x) := by
    have := (h.φ (e, sab s)).rapid; change Rapid (pa e _); rw [pa_Zs he]; /-> this : Rapid (φs (e, sab s) R)  ⊢ Rapid fun x => zsg s e * φs (e, sab s) R x -/ fun_prop
  exact ⟨by simpa using this 0 (by simp), by simpa using this 1 (by simp)⟩
theorem io_mul (c : ℝ) (f u) : io (fun x => c * f x) u = c * io f u := by simp only [io, mul_assoc, integral_const_mul]
theorem zsg_sq (s e) : zsg s e * zsg s e = if sab s = 0 then 1 else 1 / 2 := by
  rw [zsg, div_mul_div_comm, sq2_sq, ← sq]; /-> ⊢ ((if s < 4 then sgn e else 1) ^ 2 / if sab s = 0 then 1 else 2) = if sab s = 0 then 1 else 1 / 2 -/ split_ifs <;> simp [sgn_sq]

def Ph (p : ℕ) : Space → ℂ := Zs (osm p) (if p < nor then Orb (oab p) (oki p) else rp 0 0 1 0)
theorem Ph_eq {p} (h : p < nor) : Ph p = Zs (osm p) (Orb (oab p) (oki p)) := by rw [Ph, if_pos h]
theorem cr_Ph (H : BasN.Facts) (p) : CR (Ph p) := Rad.cr (by split_ifs with h; exacts [rad_Orb H (H.2.2.2.1 p h).1 _, .rp _ _ _ one_pos]) _
theorem Orb_eq (H : BasN.Facts) {p} (h : p < nor) : Orb (oab p) (oki p) = lc (nbo (oab p)) (orbC (oab p) (oki p)) (Ax (oab p)) := by
  rw [Orb, orn, if_pos (by exact (H.2.1 p h).2.1)]

def S4 (f : ℕ → ℕ → ℕ → ℕ → ℝ) : ℝ := ∑ p ∈ range nor, ∑ q ∈ range nor, ∑ r ∈ range nor, ∑ s ∈ range nor, f p q r s
def GG (ψ : Config 18 → ℝ) (p q r s : ℕ) : ℝ := Γc ψ (Ph p) (Ph q) (Ph r) (Ph s)
def KD (ψ : Config 18 → ℝ) (e p q r s : ℕ) : ℝ := GG ψ p q r s + sgn e * GG ψ p q s r
end Mu
end
end

-- Module Baz
section
noncomputable section
namespace Mu
open MeasureTheory Finset Numerics QM ComplexConjugate

def Kf : ℝ → ℝ := gs nlev keC keA
def Vf : ℝ → ℝ := gs nvg vgC vgA
def ws (r : ℝ) : ℝ := 1 / r - Kf r + veps
theorem Vf_ok (Z : BazN.Facts) {r : ℝ} (hr : 0 < r) : 0 < Vf r ∧ 1 / Vf r ≤ ws r := by
  obtain ⟨⟨a1, a2⟩, ⟨x0, v0, v1, h⟩, -⟩ := Z
  --> a1 : ∀ i < nvg, 0 ≤ vgA i;  a2 : ∀ i < nlev, 0 < keA i ∧ 0 < keC i;  x0 : 0 ≤ vmx nvx;  v0 : 0 < vtl
  --> v1 : 1 / vtl ≤ veps + ∑ i ∈ range nlev, gtail (-1 * keC i) (keA i) (vmx nvx ^ 2)
  --> h : ∀ k < nvx, 0 ≤ vmx k ∧ 0 < vok (vmx k) (vmx (k + 1))
  rcases mesh vmx (r := r) (by simp [vmx, hr.le]) nvx with k | ⟨k, hk, k1, k2⟩
  --> k : vmx nvx ≤ r
  · have b1 : vtl ≤ Vf r := gs_tail _ a1 x0 k
    have b2 := (gs_tail (fun i => -1 * keC i) (fun i hi => (a2 i hi).1.le) x0 k).trans_eq (gs_mul ..)
    --> b2 : ∑ i ∈ range nlev, gtail (-1 * keC i) (keA i) (vmx nvx ^ 2) ≤ -1 * gs nlev keC keA r
    exact ⟨by linarith, by unfold ws Kf; /-> ⊢ 1 / Vf r ≤ 1 / r - gs nlev keC keA r + veps -/ linarith [one_div_le_one_div_of_le v0 b1, one_div_pos.2 hr]⟩
  --> k : ℕ;  hk : k < nvx;  k1 : vmx k ≤ r;  k2 : r ≤ vmx (k + 1)
  · obtain ⟨x0, h⟩ := h k hk
    --> x0 : 0 ≤ vmx k;  h : 0 < vok (vmx k) (vmx (k + 1))
    obtain ⟨v0, v1⟩ := lt_min_iff.1 h
    --> v0 : 0 < min (∑ i ∈ range nvg, vgC i * Real.exp (-vgA i * vmx k ^ 2)) (∑ i ∈ range nvg, gend (vgC i) (vgA i) (vmx k ^ 2) (vmx (k + 1) ^ 2))
    --> v1 : 0 < 1 / vmx (k + 1) + min (∑ i ∈ range nlev, -1 * keC i * Real.exp (-keA i * vmx k ^ 2)) (∑ i ∈ range nlev, gend (-1 * keC i) (keA i) (vmx k ^ 2) (vmx (k + 1) ^ 2)) + veps - 1 / min (∑ i ∈ range nvg, vgC i * Real.exp (-vgA i * vmx k ^ 2)) (∑ i ∈ range nvg, gend (vgC i) (vgA i) (vmx k ^ 2) (vmx (k + 1) ^ 2))
    have b1 := gs_lo nvg vgC vgA x0 k1 k2
    --> b1 : min (gs nvg vgC vgA (vmx k)) (∑ i ∈ range nvg, gend (vgC i) (vgA i) (vmx k ^ 2) (vmx (k + 1) ^ 2)) ≤ gs nvg vgC vgA r
    have b2 := (gs_lo nlev (fun i => -1 * keC i) keA x0 k1 k2).trans_eq (gs_mul ..)
    --> b2 : min (gs nlev (fun i => -1 * keC i) keA (vmx k)) (∑ i ∈ range nlev, gend (-1 * keC i) (keA i) (vmx k ^ 2) (vmx (k + 1) ^ 2)) ≤ -1 * gs nlev keC keA r
    rw [gs] at b2
    --> b2 : min (∑ i ∈ range nlev, -1 * keC i * Real.exp (-keA i * vmx k ^ 2)) … ≤ -1 * gs nlev keC keA r
    exact ⟨v0.trans_le b1, by unfold ws Kf Vf; /-> ⊢ 1 / gs nvg vgC vgA r ≤ 1 / r - gs nlev keC keA r + veps -/ linarith [one_div_le_one_div_of_le v0 b1, one_div_le_one_div_of_le hr k2]⟩

theorem esum_eq (n i j a b c d x) : esum n i j a b c d x = ∑ g ∈ range nvg, vgC g * etra n i j (exl a + exl b) (exl c + exl d) (vgA g) * Real.exp (etab1 a b c d g * x) :=
  ite_eq_right_iff.2 fun h => by simp only [etab2, h, if_true]
theorem etra_comm (n i j) : etra n i j = etra n j i := by
  ext p q g; simp only [etra, eang, ecoef, min_comm i j]; congr 1; /-> p q g : ℝ  ⊢ ∑ k ∈ range (min j i + 1), bino i k * bino j k * fact k * fact (n - k) * (1 / (g + q)) ^ k * (g / (g + q)) ^ (i - k + (j - k)) * (1 / (p + g * q / (g + q))) ^ (n - k) = ∑ k ∈ range (min j i + 1), bino j k * bino i k * fact k * fact (n - k) * (1 / (g + q)) ^ k * (g / (g + q)) ^ (j - k + (i - k)) * (1 / (p + g * q / (g + q))) ^ (n - k) -/ sring
theorem cp_mul {a b : ℝ} (h : a + b ≠ 0) (i j i' j' c d x) : cp i j a c x * cp i' j' b d x = gpk a c b d * cp (i + i') (j + j') (a + b) ((a * c + b * d) / (a + b)) x := by
  have := congrArg Complex.ofReal (ga_mul h c d x)
  --> this : ↑(ga a (pt 0 c) x * ga b (pt 0 d) x) = ↑(gpk a c b d * ga (a + b) (pt 0 ((a * c + b * d) / (a + b))) x)
  simp only [Complex.ofReal_mul] at this
  --> this : ↑(ga a (pt 0 c) x) * ↑(ga b (pt 0 d) x) = ↑(gpk a c b d) * ↑(ga (a + b) (pt 0 ((a * c + b * d) / (a + b))) x)
  simp only [cp]; /-> ⊢ ze x ^ i * (starRingEnd ℂ) (ze x) ^ j * ↑(ga a (pt 0 c) x) * (ze x ^ i' * (starRingEnd ℂ) (ze x) ^ j' * ↑(ga b (pt 0 d) x)) = ↑(gpk a c b d) * (ze x ^ (i + i') * (starRingEnd ℂ) (ze x) ^ (j + j') * ↑(ga (a + b) (pt 0 ((a * c + b * d) / (a + b))) x)) -/ linear_combination (ze x ^ (i + i') * conj (ze x) ^ (j + j')) * this

def mi (r : Bool) (p : ℕ) : ℕ := bif r then 4 - osm p else osm p - 4
def pr (r : Bool) (p : ℕ) : Space → ℂ := cp (mi r p) (mi (!r) p) (exl (ocl p)) (oce p)
theorem pr_conj (r p x) : conj (pr r p x) = pr (!r) p x := by simp [pr, cp]; left; /-> ⊢ (starRingEnd ℂ) (ze x) ^ mi r p * ze x ^ mi (!r) p = ze x ^ mi (!r) p * (starRingEnd ℂ) (ze x) ^ mi r p -/ ring
theorem ocl_eq (H : BasN.Facts) {p} (h : p < nor) : axA (oab p) (oki p) = exl (ocl p) := if_pos (H.2.1 p h).2.1
theorem ocl_pos (H : BasN.Facts) {p} (h : p < nor) : 0 < exl (ocl p) := by
  obtain ⟨-, a, b, c⟩ := H.1 _ (H.2.2.2.1 p h).1
  --> a : nbo (oab p) ≤ ngp (oab p);  b : ngp (oab p) ≤ nax (oab p)
  --> c : ∀ i < nax (oab p), 0 < axA (oab p) i
  exact ocl_eq H h ▸ c _ ((H.2.1 p h).2.1.trans_le (a.trans b))
def PP (M p q : ℕ) : Prop := p < nor ∧ q < nor ∧ osm p + osm q = M + 8
theorem PP.swap {M p q} (h : PP M p q) : PP M q p := ⟨h.2.1, h.1, by rw [add_comm, h.2.2]⟩

theorem mi_eq (p) : mi false p + 4 = osm p + mi true p := by simp only [mi, cond]; /-> ⊢ osm p - 4 + 4 = osm p + (4 - osm p) -/ omega
theorem hi_pr (H : BasN.Facts) (Z : BazN.Facts) {M M' p q p' q' : ℕ} (h : PP M p q) (h' : PP M' p' q') (r r' : Bool) (hr : r ≠ r' → 0 < M + M') :
    HI (fun y : Config 2 => (Vf ‖y 0 - y 1‖ : ℂ) * (pr (!r) p (y 0) * pr r' p' (y 0) * (pr (!r) q (y 1) * pr r' q' (y 1))))
      (if M = M' ∧ r = r' then (eri p p' q q' : ℝ) else 0) := by
  have a := add_pos (ocl_pos H h.1) (ocl_pos H h'.1)
  --> a : 0 < exl (ocl p) + exl (ocl p')
  have b := add_pos (ocl_pos H h.2.1) (ocl_pos H h'.2.1)
  --> b : 0 < exl (ocl q) + exl (ocl q')
  have m := h.2.2; have m' := h'.2.2; have m1 := mi_eq p; have m2 := mi_eq q; have m3 := mi_eq p'; have m4 := mi_eq q'
  --> m : osm p + osm q = M + 8;  m' : osm p' + osm q' = M' + 8;  m1 : mi false p + 4 = osm p + mi true p
  --> m2 : mi false q + 4 = osm q + mi true q;  m3 : mi false p' + 4 = osm p' + mi true p'
  --> m4 : mi false q' + 4 = osm q' + mi true q'
  refine (HI.sum (range nvg) fun g hg => (hi_eri a b (Z.1.1 g (mem_range.1 hg)) (mi (!r) p + mi r' p') (mi r p + mi (!r') p') (mi (!r) q + mi r' q') (mi r q + mi (!r') q')
    (ppC p p') (ppC q q')).mul (ppK p p' * ppK q q' * vgC g)).congr (fun y => ?_) ?_
  --> y : Config 2
  --> ⊢ … = ∑ i ∈ range nvg, ↑(ppK p p') * ↑(ppK q q') * ↑(vgC i) * (↑(ga (vgA i) (y 0) (y 1)) * (cp (mi (!r) p + mi r' p') (mi r p + mi (!r') p') (exl (ocl p) + exl (ocl p')) (ppC p p') (y 0) * cp (mi (!r) q + mi r' q') (mi r q + mi (!r') q') (exl (ocl q) + exl (ocl q')) (ppC q q') (y 1)))
  · rw [norm_sub_rev]; simp only [pr, cp_mul a.ne', cp_mul b.ne', Vf, gs_ga, Complex.ofReal_sum, sum_mul, Bool.not_not, ppC, ppK, Complex.ofReal_mul]; sring
  have c : mi (!r) p + mi r' p' + (mi (!r) q + mi r' q') = mi r p + mi (!r') p' + (mi r q + mi (!r') q') ↔ M = M' ∧ r = r' := by
    cases r <;> cases r' <;> simp at hr ⊢ <;> omega
  simp only [c]; split_ifs with k; swap; /-> k : ¬(M = M' ∧ r = r')  ⊢ 0 = ∑ x ∈ range nvg, ↑(ppK p p') * ↑(ppK q q') * ↑(vgC x) * 0 -/ simp
  --> k : M = M' ∧ r = r'
  --> ⊢ ↑(eri p p' q q') = ∑ x ∈ range nvg, ↑(ppK p p') * ↑(ppK q q') * ↑(vgC x) * ↑(etra (mi (!r) p + mi r' p' + (mi (!r) q + mi r' q')) (mi (!r) q + mi r' q') (mi r q + mi (!r') q') (exl (ocl p) + exl (ocl p')) (exl (ocl q) + exl (ocl q')) (vgA x) * Real.exp (eexp (exl (ocl p) + exl (ocl p')) (exl (ocl q) + exl (ocl q')) (vgA x) * (ppC p p' - ppC q q') ^ 2))
  obtain ⟨rfl, rfl⟩ := k
  --> h' : PP M p' q';  m' : osm p' + osm q' = M + 8;  hr : r ≠ r → 0 < M + M
  --> c : mi (!r) p + mi r p' + (mi (!r) q + mi r q') = mi r p + mi (!r) p' + (mi r q + mi (!r) q') ↔ M = M ∧ r = r
  --> ⊢ ↑(eri p p' q q') = ∑ x ∈ range nvg, … * ↑(etra (mi (!r) p + mi r p' + (mi (!r) q + mi r q')) (mi (!r) q + mi r q') (mi r q + mi (!r) q') (exl (ocl p) + exl (ocl p')) (exl (ocl q) + exl (ocl q')) (vgA x) * …)
  have e1 (a b : ℕ) : exl (max a b) + exl (min a b) = exl a + exl b := by rcases le_total a b with h | h <;> simp [h, add_comm]
  have e2 (n a b : ℕ) : etra n (max a b) (min a b) = etra n a b := by rcases le_total a b with h | h <;> simp [h, etra_comm n b a]
  simp only [eri, esum_eq, etab1, e1, e2, mul_sum, Complex.ofReal_sum, Complex.ofReal_mul]
  cases r <;> simp only [mi, Bool.not_true, Bool.not_false, cond]; sring
  --> hr : true ≠ true → 0 < M + M
  --> c : mi (!true) p + mi true p' + (mi (!true) q + mi true q') = mi true p + mi (!true) p' + (mi true q + mi (!true) q') ↔ M = M ∧ true = true
  --> x✝ : x✝¹ ∈ range nvg  ⊢ (long)
  rw [etra_comm, show 4 - osm p + (osm p' - 4) + (4 - osm q + (osm q' - 4)) = osm p - 4 + (4 - osm p') + (osm q - 4 + (4 - osm q')) from (by omega : mi true p + mi false p' + (mi true q + mi false q') = mi false p + mi true p' + (mi false q + mi true q'))]; sring

theorem eri_comm (H : BasN.Facts) (Z : BazN.Facts) {M p q p' q' : ℕ} (h : PP M p q) (h' : PP M p' q') : eri p p' q q' = eri p' p q' q := by
  have a := (hi_pr H Z h h' false false (by simp)).2
  --> a : ∫ (x : Config 2), ↑(Vf ‖x 0 - x 1‖) * (pr (!false) p (x 0) * pr false p' (x 0) * (pr (!false) q (x 1) * pr false q' (x 1))) = if M = M ∧ false = false then ↑(eri p p' q q') else 0
  have b := (hi_pr H Z h' h true true (by simp)).2
  --> b : ∫ (x : Config 2), ↑(Vf ‖x 0 - x 1‖) * (pr (!true) p' (x 0) * pr true p (x 0) * (pr (!true) q' (x 1) * pr true q (x 1))) = if M = M ∧ true = true then ↑(eri p' p q' q) else 0
  simp only [and_self, if_true, Bool.not_true, Bool.not_false] at a b
  --> a : ∫ (x : Config 2), ↑(Vf ‖x 0 - x 1‖) * (pr true p (x 0) * pr false p' (x 0) * (pr true q (x 1) * pr false q' (x 1))) = ↑(eri p p' q q')
  --> b : ∫ (x : Config 2), ↑(Vf ‖x 0 - x 1‖) * (pr false p' (x 0) * pr true p (x 0) * (pr false q' (x 1) * pr true q (x 1))) = ↑(eri p' p q' q)
  exact Complex.ofReal_injective (by rw [← a, ← b]; congr 1; ext; /-> x✝ : Config 2  ⊢ ↑(Vf ‖x✝ 0 - x✝ 1‖) * (pr true p (x✝ 0) * pr false p' (x✝ 0) * (pr true q (x✝ 1) * pr false q' (x✝ 1))) = ↑(Vf ‖x✝ 0 - x✝ 1‖) * (pr false p' (x✝ 0) * pr true p (x✝ 0) * (pr false q' (x✝ 1) * pr true q (x✝ 1))) -/ ring)
theorem eri_swap (H : BasN.Facts) (Z : BazN.Facts) {M p q p' q' : ℕ} (h : PP M p q) (h' : PP M p' q') : eri q q' p p' = eri p p' q q' := by
  have a := (hi_pr H Z h h' false false (by simp)).re.2
  --> a : ∫ (x : Config 2), (↑(Vf ‖x 0 - x 1‖) * (pr (!false) p (x 0) * pr false p' (x 0) * (pr (!false) q (x 1) * pr false q' (x 1)))).re = (if M = M ∧ false = false then ↑(eri p p' q q') else 0).re
  have b := (hi_pr H Z h.swap h'.swap false false (by simp)).re.2
  --> b : ∫ (x : Config 2), (↑(Vf ‖x 0 - x 1‖) * (pr (!false) q (x 0) * pr false q' (x 0) * (pr (!false) p (x 1) * pr false p' (x 1)))).re = (if M = M ∧ false = false then ↑(eri q q' p p') else 0).re
  simp only [and_self, if_true, Complex.ofReal_re] at a b
  --> a : … = eri p p' q q';  b : … = eri q q' p p'
  rw [← a, ← b, ← integral_relabel (Equiv.swap 0 1)]; congr 1; ext y
  --> y : Config 2
  --> ⊢ (↑(Vf ‖(y ∘ ⇑(Equiv.swap 0 1)) 0 - (y ∘ ⇑(Equiv.swap 0 1)) 1‖) * (pr (!false) q ((y ∘ ⇑(Equiv.swap 0 1)) 0) * pr false q' ((y ∘ ⇑(Equiv.swap 0 1)) 0) * (pr (!false) p ((y ∘ ⇑(Equiv.swap 0 1)) 1) * pr false p' ((y ∘ ⇑(Equiv.swap 0 1)) 1)))).re = (↑(Vf ‖y 0 - y 1‖) * (pr (!false) p (y 0) * pr false p' (y 0) * (pr (!false) q (y 1) * pr false q' (y 1)))).re
  simp only [Function.comp, Equiv.swap_apply_left, Equiv.swap_apply_right, norm_sub_rev (y 1)]; congr 1; /-> ⊢ ↑(Vf ‖y 0 - y 1‖) * (pr (!false) q (y 1) * pr false q' (y 1) * (pr (!false) p (y 0) * pr false p' (y 0))) = ↑(Vf ‖y 0 - y 1‖) * … -/ ring

def pie (e : ℕ) (P Q : Space → ℂ) (y : Config 2) : ℂ := P (y 0) * Q (y 1) + sgn e * (Q (y 0) * P (y 1))
theorem bz_PP (Z : BazN.Facts) {M t} (hM : M < nbz) (ht : t < bzn M) : PP M (bzp M t) (bzq M t) := by
  obtain ⟨a, b, -, c⟩ := (Z.2.2.1 M hM).2 t ht
  --> a : bzp M t < nor;  b : bzq M t < nor;  c : bzb (bzp M t) (bzq M t) = M
  exact ⟨a, b, ((Z.2.2.2.1 M hM _ a _ b).1.resolve_left (not_not.2 c)).2.2.2.1⟩
def VV (M e t u : ℕ) : ℝ := 2 * (eri (bzp M t) (bzp M u) (bzq M t) (bzq M u) + sgn e * eri (bzp M t) (bzq M u) (bzq M t) (bzp M u))
def pit (r : Bool) (M e t : ℕ) := pie e (pr r (bzp M t)) (pr r (bzq M t))
theorem pit_conj (r M e t y) : conj (pit r M e t y) = pit (!r) M e t y := by simp [pit, pie, pr_conj]
theorem hi_pit (H : BasN.Facts) (Z : BazN.Facts) {M M' t u e e' : ℕ} (hM : M < nbz) (hM' : M' < nbz) (ht : t < bzn M) (hu : u < bzn M') (he : e < 2) (he' : e' < 2)
    (r r' : Bool) (hr : r ≠ r' → 0 < M + M') : HI (fun y : Config 2 => (Vf ‖y 0 - y 1‖ : ℂ) * (conj (pit r M e t y) * pit r' M' e' u y))
      (if (M, e, r) = (M', e', r') then (VV M e t u : ℝ) else 0) := by
  have h := bz_PP Z hM ht; have h' := bz_PP Z hM' hu
  --> h : PP M (bzp M t) (bzq M t);  h' : PP M' (bzp M' u) (bzq M' u)
  refine ((((hi_pr H Z h h' r r' hr).add ((hi_pr H Z h h'.swap r r' hr).mul (sgn e'))).add ((hi_pr H Z h.swap h' r r' hr).mul (sgn e))).add
    ((hi_pr H Z h.swap h'.swap r r' hr).mul (sgn e * sgn e'))).congr (fun y => by rw [pit_conj]; simp only [pit, pie]; ring) ?_
  --> ⊢ … = (((if M = M' ∧ r = r' then ↑(eri (bzp M t) (bzp M' u) (bzq M t) (bzq M' u)) else 0) + ↑(sgn e') * if M = M' ∧ r = r' then ↑(eri (bzp M t) (bzq M' u) (bzq M t) (bzp M' u)) else 0) + ↑(sgn e) * if M = M' ∧ r = r' then ↑(eri (bzq M t) (bzp M' u) (bzp M t) (bzq M' u)) else 0) + ↑(sgn e) * ↑(sgn e') * if M = M' ∧ r = r' then ↑(eri (bzq M t) (bzq M' u) (bzp M t) (bzp M' u)) else 0
  by_cases k : M = M' ∧ r = r'
  --> k : M = M' ∧ r = r'
  · obtain ⟨rfl, rfl⟩ := k
    --> hM' : M < nbz;  hu : u < bzn M;  h' : PP M (bzp M u) (bzq M u);  hr : r ≠ r → 0 < M + M
    --> ⊢ (if (M, e, r) = (M, e', r) then ↑(VV M e t u) else 0) = (((if M = M ∧ r = r then ↑(eri (bzp M t) (bzp M u) (bzq M t) (bzq M u)) else 0) + ↑(sgn e') * if M = M ∧ r = r then ↑(eri (bzp M t) (bzq M u) (bzq M t) (bzp M u)) else 0) + ↑(sgn e) * if M = M ∧ r = r then ↑(eri (bzq M t) (bzp M u) (bzp M t) (bzq M u)) else 0) + ↑(sgn e) * ↑(sgn e') * if M = M ∧ r = r then ↑(eri (bzq M t) (bzq M u) (bzp M t) (bzp M u)) else 0
    rw [eri_swap H Z h h', eri_swap H Z h h'.swap]
    --> ⊢ … = (… + ↑(sgn e) * if M = M ∧ r = r then ↑(eri (bzp M t) (bzq M u) (bzq M t) (bzp M u)) else 0) + ↑(sgn e) * ↑(sgn e') * if M = M ∧ r = r then ↑(eri (bzp M t) (bzp M u) (bzq M t) (bzq M u)) else 0
    interval_cases e <;> interval_cases e' <;> simp [VV, sgn] <;> ring
  --> k : ¬(M = M' ∧ r = r')
  · rw [if_neg (by simp; tauto)]; /-> ⊢ 0 = (((if M = M' ∧ r = r' then ↑(eri (bzp M t) (bzp M' u) (bzq M t) (bzq M' u)) else 0) + ↑(sgn e') * if M = M' ∧ r = r' then ↑(eri (bzp M t) (bzq M' u) (bzq M t) (bzp M' u)) else 0) + ↑(sgn e) * if M = M' ∧ r = r' then ↑(eri (bzq M t) (bzp M' u) (bzp M t) (bzq M' u)) else 0) + ↑(sgn e) * ↑(sgn e') * if M = M' ∧ r = r' then ↑(eri (bzq M t) (bzq M' u) (bzp M t) (bzp M' u)) else 0 -/ simp [k]

theorem sym_tri {n : ℕ} {A : ℕ → ℕ → ℝ} (h : ∀ i < n, ∀ j < n, A i j = A j i) (x : ℕ → ℝ) : quad n A x = dot n x fun t => 2 * dot t (A t) x + A t t * x t := by
  induction n with
  --> h : ∀ i < 0, ∀ j < 0, A i j = A j i  ⊢ quad 0 A x = dot 0 x fun t => 2 * dot t (A t) x + A t t * x t
  | zero => simp [quad, dot]
  | succ n ih =>
    --> ih : (∀ i < n, ∀ j < n, A i j = A j i) → quad n A x = dot n x fun t => 2 * dot t (A t) x + A t t * x t
    --> h : ∀ i < n + 1, ∀ j < n + 1, A i j = A j i
    --> ⊢ quad (n + 1) A x = dot (n + 1) x fun t => 2 * dot t (A t) x + A t t * x t
    have ih := ih fun i hi j hj => h i (by omega) j (by omega)
    --> ih : quad n A x = dot n x fun t => 2 * dot t (A t) x + A t t * x t
    have a : ∑ i ∈ range n, x i * A i n * x n = x n * dot n (A n) x := by rw [dot, mul_sum]; /-> ⊢ ∑ i ∈ range n, x i * A i n * x n = ∑ i ∈ range n, x n * (A n i * x i) -/ exact rsum fun i hi => by rw [h i (by omega) n (by omega)]; /-> i : ℕ;  hi : i < n  ⊢ x i * A n i * x n = x n * (A n i * x i) -/ ring
    have b : ∑ i ∈ range n, x n * A n i * x i = x n * dot n (A n) x := by rw [dot, mul_sum]; /-> ⊢ ∑ i ∈ range n, x n * A n i * x i = ∑ i ∈ range n, x n * (A n i * x i) -/ sring
    rw [dot] at ih ⊢; simp only [quad, sum_range_succ, sum_add_distrib] at ih ⊢; /-> ih : ∑ i ∈ range n, ∑ j ∈ range n, x i * A i j * x j = ∑ i ∈ range n, x i * (2 * dot i (A i) x + A i i * x i)  ⊢ ∑ x_1 ∈ range n, ∑ j ∈ range n, x x_1 * A x_1 j * x j + ∑ j ∈ range n, x n * A n j * x j + (∑ x_1 ∈ range n, x x_1 * A x_1 n * x n + x n * A n n * x n) = ∑ i ∈ range n, x i * (2 * dot i (A i) x + A i i * x i) + x n * (2 * dot n (A n) x + A n n * x n) -/ linarith

theorem fix_mul {x y : ℝ} {a b : ℕ} (h : fixe x a ≤ 1) (k : fixe y b ≤ 1) : |x * y - (a / 562949953421312 - 1) * (b / 562949953421312 - 1)| ≤ 3 / 562949953421312 := by
  obtain ⟨h1, h2⟩ := max_le_iff.1 h; obtain ⟨k1, k2⟩ := max_le_iff.1 k
  --> h1 : |x| ≤ 1;  h2 : |(x + 1) * 562949953421312 - ↑a| ≤ 1;  k1 : |y| ≤ 1
  --> k2 : |(y + 1) * 562949953421312 - ↑b| ≤ 1
  have m {p q : ℝ} (a : |p| ≤ 1) (b : |q| ≤ 1) := abs_le.1 ((abs_mul p q).trans_le (mul_le_one₀ a (abs_nonneg _) b))
  --> m : ∀ {p q : ℝ}, |p| ≤ 1 → |q| ≤ 1 → -1 ≤ p * q ∧ p * q ≤ 1
  obtain ⟨_, _⟩ := m h1 k2; obtain ⟨_, _⟩ := m h2 k1; obtain ⟨_, _⟩ := m h2 k2
  --> left✝² : -1 ≤ x * ((y + 1) * 562949953421312 - ↑b)
  --> right✝² : x * ((y + 1) * 562949953421312 - ↑b) ≤ 1
  --> left✝¹ : -1 ≤ ((x + 1) * 562949953421312 - ↑a) * y
  --> right✝¹ : ((x + 1) * 562949953421312 - ↑a) * y ≤ 1
  --> left✝ : -1 ≤ ((x + 1) * 562949953421312 - ↑a) * ((y + 1) * 562949953421312 - ↑b)
  --> right✝ : ((x + 1) * 562949953421312 - ↑a) * ((y + 1) * 562949953421312 - ↑b) ≤ 1
  rw [abs_le]; /-> ⊢ -(3 / 562949953421312) ≤ … ∧ x * y - (↑a / 562949953421312 - 1) * (↑b / 562949953421312 - 1) ≤ 3 / 562949953421312 -/ constructor <;> linarith
theorem bzI_eq (M e t k) : bzI M e t k = ∑ u ∈ range t, ((bzA M e t u : ℝ) / 562949953421312 - 1) * ((bzB M e k u : ℝ) / 562949953421312 - 1) := by
  simp only [bzI, Nat.cast_sum]; rw [show (t : ℝ) = ∑ _u ∈ range t, (1 : ℝ) by simp]
  --> ⊢ ((((∑ x ∈ range t, ↑(bzA M e t x / 33554432 * (bzB M e k x / 33554432))) * 33554432 + ∑ x ∈ range t, ↑(bzA M e t x / 33554432 * (bzB M e k x % 33554432) + bzA M e t x % 33554432 * (bzB M e k x / 33554432))) * 33554432 + ∑ x ∈ range t, ↑(bzA M e t x % 33554432 * (bzB M e k x % 33554432))) / 562949953421312 - ∑ x ∈ range t, ↑(bzA M e t x + bzB M e k x)) / 562949953421312 + ∑ _u ∈ range t, 1 = …
  simp only [sum_mul, ← sum_add_distrib, sum_div, ← sum_sub_distrib]; refine rsum fun u _ => ?_
  --> u : ℕ;  x✝ : u < t
  --> ⊢ (((↑(bzA M e t u / 33554432 * (bzB M e k u / 33554432)) * 33554432 + ↑(bzA M e t u / 33554432 * (bzB M e k u % 33554432) + bzA M e t u % 33554432 * (bzB M e k u / 33554432))) * 33554432 + ↑(bzA M e t u % 33554432 * (bzB M e k u % 33554432))) / 562949953421312 - ↑(bzA M e t u + bzB M e k u)) / 562949953421312 + 1 = …
  generalize bzA M e t u = a, bzB M e k u = b
  --> a b : ℕ
  --> ⊢ (((↑(a / 33554432 * (b / 33554432)) * 33554432 + ↑(a / 33554432 * (b % 33554432) + a % 33554432 * (b / 33554432))) * 33554432 + ↑(a % 33554432 * (b % 33554432))) / 562949953421312 - ↑(a + b)) / 562949953421312 + 1 = (↑a / 562949953421312 - 1) * (↑b / 562949953421312 - 1)
  have h := Nat.div_add_mod a 33554432; have k := Nat.div_add_mod b 33554432
  --> h : 33554432 * (a / 33554432) + a % 33554432 = a;  k : 33554432 * (b / 33554432) + b % 33554432 = b
  generalize a / 33554432 = p, a % 33554432 = q, b / 33554432 = r, b % 33554432 = s at *
  --> p q r s : ℕ;  h : 33554432 * p + q = a;  k : 33554432 * r + s = b
  --> ⊢ (((↑(p * r) * 33554432 + ↑(p * s + q * r)) * 33554432 + ↑(q * s)) / 562949953421312 - ↑(a + b)) / 562949953421312 + 1 = …
  subst h k; push_cast; /-> k : ℕ  ⊢ (((↑p * ↑r * 33554432 + (↑p * ↑s + ↑q * ↑r)) * 33554432 + ↑q * ↑s) / 562949953421312 - (33554432 * ↑p + ↑q + (33554432 * ↑r + ↑s))) / 562949953421312 + 1 = ((33554432 * ↑p + ↑q) / 562949953421312 - 1) * ((33554432 * ↑r + ↑s) / 562949953421312 - 1) -/ ring

theorem VV_le (H : BasN.Facts) (Z : BazN.Facts) {M e} (hM : M < nbz) (he : e < 2) (x : ℕ → ℝ) :
    quad (bzn M) (VV M e) (fun t => dot (bzK M) (fun k => bzY M e k t) x) ≤ quad (bzK M) (bzG M e) x := by
  have hV (t u : ℕ) (ht : t < bzn M) (hu : u ≤ t) : bzV0 M e t u = VV M e t u := by
    have a : ¬ bzn M - u ≤ bzn M - 1 - t := by omega
    have b : bzn M - 1 - (bzn M - 1 - t) = t := by omega
    have c : bzn M - (bzn M - u) = u := by omega
    simp only [bzV0, bzE_eq, bzE_raw, hu, a, b, c, if_true, if_false, VV]
  have l (t : ℕ) : LV (bzK M) x (fun k => bzY M e k t) _ := rfl
  --> l : ∀ (t : ℕ), LV (bzK M) x (fun k => bzY M e k t) (dot (bzK M) (fun k => bzY M e k t) x)
  have F := Z.2.2.2.2.2.1 M hM e he
  --> F : ∀ t < bzn M, 0 < bzs M t ∧ (∀ u < t, fixe (bzV0 M e t u / (bzs M t * bzs M u)) (bzA M e t u) ≤ 1) ∧ ∀ k < bzK M, 0 < bzm M e k ∧ fixe (bzY M e k t * bzs M t / bzm M e k) (bzB M e k t) ≤ 1
  let W (t k : ℕ) := 2 * ∑ u ∈ range t, bzV0 M e t u * bzY M e k u + bzV0 M e t t * bzY M e k t
  have err {t k} (ht : t < bzn M) (hk : k < bzK M) : |W t k - bzW M e t k| ≤ bzs M t * (6 * t / 562949953421312) * bzm M e k := by
    have s0 := (F t ht).1; have m0 := ((F t ht).2.2 k hk).1
    --> s0 : 0 < bzs M t;  m0 : 0 < bzm M e k
    simp only [W, bzW_eq, bzW_raw, bzI_eq, add_sub_add_right_eq_sub, mul_sum, ← sum_sub_distrib]
    --> ⊢ |∑ x ∈ range t, (2 * (bzV0 M e t x * bzY M e k x) - 2 * (bzs M t * bzm M e k * ((↑(bzA M e t x) / 562949953421312 - 1) * (↑(bzB M e k x) / 562949953421312 - 1))))| ≤ …
    refine (abs_sum_le_sum_abs _ _).trans ((rsum_le (g := fun _ => 2 * bzs M t * bzm M e k * (3 / 562949953421312)) fun u hu => ?_).trans_eq (by simp; /-> ⊢ ↑t * (2 * bzs M t * bzm M e k * (3 / 562949953421312)) = bzs M t * (6 * ↑t / 562949953421312) * bzm M e k -/ ring))
    --> u : ℕ;  hu : u < t
    --> ⊢ |2 * (bzV0 M e t u * bzY M e k u) - 2 * (bzs M t * bzm M e k * ((↑(bzA M e t u) / 562949953421312 - 1) * (↑(bzB M e k u) / 562949953421312 - 1)))| ≤ 2 * bzs M t * bzm M e k * (3 / 562949953421312)
    have u0 := (F u (by omega)).1; have p : 0 ≤ 2 * bzs M t * bzm M e k := by positivity
    --> u0 : 0 < bzs M u
    refine le_of_eq_of_le ?_ (mul_le_mul_of_nonneg_left (fix_mul ((F t ht).2.1 u hu) ((F u (by omega)).2.2 k hk).2) p)
    --> ⊢ … = 2 * bzs M t * bzm M e k * |bzV0 M e t u / (bzs M t * bzs M u) * (bzY M e k u * bzs M u / bzm M e k) - (↑(bzA M e t u) / 562949953421312 - 1) * (↑(bzB M e k u) / 562949953421312 - 1)|
    rw [← abs_of_nonneg p, ← abs_mul]; congr 1; /-> ⊢ … = 2 * bzs M t * bzm M e k * (… - …) -/ field_simp
  have a := (le_abs_self _).trans ((abs_quad_le (n := bzK M) (A := fun k l => ∑ t ∈ range (bzn M), bzY M e k t * W t l - ∑ t ∈ range (bzn M), bzY M e k t * bzW M e t l) x).trans
    (rsum_le (g := fun k => (∑ j ∈ range (bzK M), (bzL M e k * bzm M e j + bzL M e j * bzm M e k) / 2) * x k ^ 2) fun k hk => mul_le_mul_of_nonneg_right (rsum_le fun j hj => by
      --> k : ℕ;  hk : k < bzK M;  j : ℕ;  hj : j < bzK M
      --> ⊢ (|∑ t ∈ range (bzn M), bzY M e k t * W t j - ∑ t ∈ range (bzn M), bzY M e k t * bzW M e t j| + |∑ t ∈ range (bzn M), bzY M e j t * W t k - ∑ t ∈ range (bzn M), bzY M e j t * bzW M e t k|) / 2 ≤ (bzL M e k * bzm M e j + bzL M e j * bzm M e k) / 2
      have b {k j} (hk : k < bzK M) (hj : j < bzK M) : |∑ t ∈ range (bzn M), bzY M e k t * W t j - ∑ t ∈ range (bzn M), bzY M e k t * bzW M e t j| ≤ bzL M e k * bzm M e j := by
        rw [bzL, if_pos hk, ← sum_sub_distrib, sum_mul]
        --> ⊢ |∑ x ∈ range (bzn M), (bzY M e k x * W x j - bzY M e k x * bzW M e x j)| ≤ ∑ i ∈ range (bzn M), |bzY M e k i| * (bzs M i * (6 * ↑i / 562949953421312)) * bzm M e j
        exact (abs_sum_le_sum_abs _ _).trans (rsum_le fun t ht => by rw [← mul_sub, abs_mul, mul_assoc]; /-> t : ℕ;  ht : t < bzn M  ⊢ |bzY M e k t| * |W t j - bzW M e t j| ≤ |bzY M e k t| * (bzs M t * (6 * ↑t / 562949953421312) * bzm M e j) -/ exact mul_le_mul_of_nonneg_left (err ht hj) (abs_nonneg _))
      linarith [b hk hj, b hj hk]) (sq_nonneg _)))
  --> a : quad (bzK M) (fun k l => ∑ t ∈ range (bzn M), bzY M e k t * W t l - ∑ t ∈ range (bzn M), bzY M e k t * bzW M e t l) x ≤ ∑ i ∈ range (bzK M), (∑ j ∈ range (bzK M), (bzL M e i * bzm M e j + bzL M e j * bzm M e i) / 2) * x i ^ 2
  have b := quad_le (psd_congr (Z.2.2.2.2.1 M hM e he) fun k hk l hl => (if_pos ⟨hk, hl⟩ : bzP M e k l = _)) x
  --> b : quad (bzK M) (fun k l => ∑ t ∈ range (bzn M), bzY M e k t * bzW M e t l + if k = l then ∑ j ∈ range (bzK M), (bzL M e k * bzm M e j + bzL M e j * bzm M e k) / 2 else 0) x ≤ quad (bzK M) (bzG M e) x
  rw [quad_sub] at a; rw [quad_add, quad_diagonal] at b
  --> a : quad (bzK M) (fun k l => …) x - quad (bzK M) (fun k l => …) x ≤ …
  --> b : quad (bzK M) (fun k l => …) x + ∑ i ∈ range (bzK M), (∑ j ∈ range (bzK M), (bzL M e i * bzm M e j + bzL M e j * bzm M e i) / 2) * x i ^ 2 ≤ quad (bzK M) (bzG M e) x
  refine le_of_eq_of_le (b := quad (bzK M) (fun k l => ∑ t ∈ range (bzn M), bzY M e k t * W t l) x) ?_ (by linarith)
  --> ⊢ … = quad (bzK M) (fun k l => ∑ t ∈ range (bzn M), bzY M e k t * W t l) x
  rw [sym_tri fun t ht u hu => by
    --> t : ℕ;  ht : t < bzn M;  u : ℕ;  hu : u < bzn M  ⊢ VV M e t u = VV M e u t
    have h := bz_PP Z hM ht; have h' := bz_PP Z hM hu
    --> h : PP M (bzp M t) (bzq M t);  h' : PP M (bzp M u) (bzq M u)
    rw [VV, VV, eri_comm H Z h h', eri_comm H Z h h'.swap, eri_swap H Z h' h.swap]]
  --> ⊢ (dot (bzn M) (fun t => …) fun t => (2 * dot t (VV M e t) fun t => dot (bzK M) (fun k => bzY M e k t) x) + VV M e t t * dot (bzK M) (fun k => bzY M e k t) x) = …
  refine Eq.trans (rsum fun t ht => ?_) (QV.dot (fun t _ => l t) fun t _ => ((LV.comb (n := t) (fun u _ => l u) (bzV0 M e t)).mul 2).add ((l t).mul (bzV0 M e t t))).symm
  --> t : ℕ;  ht : t < bzn M
  --> ⊢ … t * (fun t => …) t = (fun t => dot (bzK M) (fun k => bzY M e k t) x) t * (fun t => (2 * dot t (bzV0 M e t) fun u => dot (bzK M) (fun k => bzY M e k u) x) + bzV0 M e t t * dot (bzK M) (fun k => bzY M e k t) x) t
  simp only [hV t t ht le_rfl]; congr 3; /-> ⊢ (dot t (VV M e t) …) = dot t (bzV0 M e t) fun t => … -/ exact rsum fun u hu => by rw [hV t u ht hu.le]

theorem orb_sum {R : Type*} [AddCommMonoid R] (H : BasN.Facts) {s : ℕ} (hs : s < 9) (f : ℕ → ℕ → R) :
    ∑ a ∈ range (nbo (sab s)), f (opos s a) a = ∑ p ∈ range nor, if osm p = s then f p (oki p) else 0 := by
  rw [← sum_filter]; have h := H.2.2.1 s hs
  --> h : ∀ a < nbo (sab s), opos s a < nor ∧ osm (opos s a) = s ∧ oki (opos s a) = a
  --> ⊢ ∑ a ∈ range (nbo (sab s)), f (opos s a) a = ∑ a ∈ range nor with osm a = s, f a (oki a)
  refine sum_nbij' (opos s) oki ?_ ?_ ?_ ?_ ?_ <;> simp +contextual [h] <;> rintro p hp rfl <;> simp [H.2.1 p hp]

theorem bz_sum {R : Type*} [AddCommMonoid R] (Z : BazN.Facts) {M} (hM : M < nbz) (f : ℕ → ℕ → ℕ → R) :
    ∑ t ∈ range (bzn M), f t (bzp M t) (bzq M t) = ∑ p ∈ range nor, ∑ q ∈ range nor, if bzb p q = M then f (bzt p q) p q else 0 := by
  have h := (Z.2.2.1 M hM).2
  --> h : ∀ t < bzn M, bzp M t < nor ∧ bzq M t < nor ∧ bzt (bzp M t) (bzq M t) = t ∧ bzb (bzp M t) (bzq M t) = M
  have k (p q : ℕ) (hp : p < nor) (hq : q < nor) (e : bzb p q = M) : bzt p q < bzn M ∧ bzp M (bzt p q) = p ∧ bzq M (bzt p q) = q := by
    have := (Z.2.2.2.1 M hM p hp q hq).1.resolve_left (not_not.2 e); /-> this : bzt p q < bzn M ∧ bzp M (bzt p q) = p ∧ bzq M (bzt p q) = q ∧ osm p + osm q = M + 8 ∧ (p = q ∨ bzb q p ≠ M) ∧ (bzK M ≤ bzt p q ∨ isO p + isO q = 2) -/ exact ⟨this.1, this.2.1, this.2.2.1⟩
  rw [← sum_product', ← sum_filter]
  --> ⊢ … = ∑ a ∈ range nor ×ˢ range nor with bzb a.1 a.2 = M, f (bzt a.1 a.2) a.1 a.2
  refine sum_nbij' (fun t => (bzp M t, bzq M t)) (fun a => bzt a.1 a.2) ?_ ?_ ?_ ?_ ?_ <;> simp +contextual [h, k]

theorem Ph_pr (H : BasN.Facts) {p} (hp : p < nor) (x) : Ph p x = ∑ a ∈ range nor, (if osm p = osm a then orbC (oab a) (oki p) (oki a) else 0 : ℝ) * pr false a x := by
  rw [Ph_eq hp, Orb_eq H hp, Zs, lc, Complex.ofReal_sum, mul_sum]
  --> ⊢ ∑ i ∈ range (nbo (oab p)), ze x ^ (osm p - 4) * (starRingEnd ℂ) (ze x) ^ (4 - osm p) * ↑(orbC (oab p) (oki p) i * Ax (oab p) i x) = …
  refine (orb_sum H (H.2.1 p hp).1 fun _ i => ze x ^ (osm p - 4) * conj (ze x) ^ (4 - osm p) * (orbC (oab p) (oki p) i * Ax (oab p) i x : ℝ)).trans (rsum fun a ha => ?_)
  --> a : ℕ;  ha : a < nor
  --> ⊢ (if osm a = osm p then … * ↑(orbC (oab p) (oki p) (oki a) * Ax (oab p) (oki a) x) else 0) = …
  simp only [eq_comm (a := osm a)]; split_ifs with e; swap; /-> e : ¬osm p = osm a  ⊢ 0 = ↑0 * pr false a x -/ simp
  --> e : osm p = osm a  ⊢ … = ↑(orbC (oab a) (oki p) (oki a)) * pr false a x
  simp only [pr, ← ocl_eq H ha]; simp only [oab, e, cp, mi, Bool.not_false, cond, Ax, rp00, oce, Complex.ofReal_mul]; /-> ⊢ ze x ^ (osm a - 4) * (starRingEnd ℂ) (ze x) ^ (4 - osm a) * (↑(orbC (sab (osm a)) (oki p) (oki a)) * ↑(ga (axA (sab (osm a)) (oki a)) (pt 0 (axC (sab (osm a)) (oki a))) x)) = ↑(orbC (sab (osm a)) (oki p) (oki a)) * (ze x ^ (osm a - 4) * (starRingEnd ℂ) (ze x) ^ (4 - osm a) * ↑(ga (axA (sab (osm a)) (oki a)) (pt 0 (axC (sab (osm a)) (oki a))) x)) -/ ring

theorem sum4_comm {R : Type*} [AddCommMonoid R] (s t u v : Finset ℕ) (f : ℕ → ℕ → ℕ → ℕ → R) :
    ∑ a ∈ s, ∑ b ∈ t, ∑ c ∈ u, ∑ d ∈ v, f a b c d = ∑ c ∈ u, ∑ d ∈ v, ∑ a ∈ s, ∑ b ∈ t, f a b c d := by
  simpa only [sum_product] using sum_comm (s := s ×ˢ t) (t := u ×ˢ v) (f := fun x y => f x.1 x.2 y.1 y.2)

theorem xi_eq (H : BasN.Facts) (Z : BazN.Facts) {M} (hM : M < nbz) (e k y) :
    ∑ t ∈ range (bzn M), (bzY M e k t : ℂ) * pit false M e t y = ∑ t ∈ range (bzn M), (bzX M e k t : ℂ) * pie e (Ph (bzp M t)) (Ph (bzq M t)) y := by
  have F := Z.2.2.2.1 M hM
  --> F : ∀ p < nor, ∀ q < nor, (bzb p q ≠ M ∨ bzt p q < bzn M ∧ bzp M (bzt p q) = p ∧ bzq M (bzt p q) = q ∧ osm p + osm q = M + 8 ∧ (p = q ∨ bzb q p ≠ M) ∧ (bzK M ≤ bzt p q ∨ isO p + isO q = 2)) ∧ (osm p + osm q ≠ M + 8 ∨ bzb p q = M ∨ bzb q p = M)
  let π (a b : ℕ) := pie e (pr false a) (pr false b) y
  let C (p a : ℕ) : ℝ := if osm p = osm a then orbC (oab a) (oki p) (oki a) else 0
  let X (p q : ℕ) : ℝ := if bzb p q = M then bzX M e k (bzt p q) else 0
  have hY (a b : ℕ) (ha : a < nor) (hb : b < nor) : (if osm a + osm b = M + 8 then bzY0 M e k a b else 0) = ∑ p ∈ range nor, ∑ q ∈ range nor, X p q * C p a * C q b := by
    split_ifs with h
    --> h : osm a + osm b = M + 8  ⊢ bzY0 M e k a b = ∑ p ∈ range nor, ∑ q ∈ range nor, X p q * C p a * C q b
    · refine (orb_sum H (H.2.1 a ha).1 fun p i => orbC (oab a) i (oki a) * bzT M e k p (oki b)).trans (rsum fun p hp => ?_)
      --> p : ℕ;  hp : p < nor
      --> ⊢ (if osm p = osm a then orbC (oab a) (oki p) (oki a) * bzT M e k p (oki b) else 0) = …
      split_ifs with h'; swap; /-> h' : ¬osm p = osm a  ⊢ 0 = ∑ q ∈ range nor, X p q * C p a * C q b -/ simp [C, h']
      --> h' : osm p = osm a
      --> ⊢ orbC (oab a) (oki p) (oki a) * bzT M e k p (oki b) = ∑ q ∈ range nor, X p q * C p a * C q b
      rw [bzT_eq, bzT_raw, show M + 8 - osm p = osm b by omega,
        orb_sum H (H.2.1 b hb).1 fun q i => if bzb p q = M then bzX M e k (bzt p q) * orbC (sab (osm b)) i (oki b) else 0, mul_sum]
      --> ⊢ (∑ i ∈ range nor, orbC (oab a) (oki p) (oki a) * if osm i = osm b then if bzb p i = M then bzX M e k (bzt p i) * orbC (sab (osm b)) (oki i) (oki b) else 0 else 0) = …
      refine rsum fun q _ => ?_; simp only [X, C, oab]; /-> q : ℕ;  x✝ : q < nor  ⊢ (orbC (sab (osm a)) (oki p) (oki a) * if osm q = osm b then if bzb p q = M then bzX M e k (bzt p q) * orbC (sab (osm b)) (oki q) (oki b) else 0 else 0) = ((if bzb p q = M then bzX M e k (bzt p q) else 0) * if osm p = osm a then orbC (sab (osm a)) (oki p) (oki a) else 0) * if osm q = osm b then orbC (sab (osm b)) (oki q) (oki b) else 0 -/ split_ifs <;> ring
    --> h : ¬osm a + osm b = M + 8  ⊢ 0 = ∑ p ∈ range nor, ∑ q ∈ range nor, X p q * C p a * C q b
    · refine (sum_eq_zero fun p hp => sum_eq_zero fun q hq => ?_).symm
      --> p : ℕ;  hp : p ∈ range nor;  q : ℕ;  hq : q ∈ range nor  ⊢ X p q * C p a * C q b = 0
      have := (F p (mem_range.1 hp) q (mem_range.1 hq)).1
      --> this : bzb p q ≠ M ∨ bzt p q < bzn M ∧ bzp M (bzt p q) = p ∧ bzq M (bzt p q) = q ∧ osm p + osm q = M + 8 ∧ (p = q ∨ bzb q p ≠ M) ∧ (bzK M ≤ bzt p q ∨ isO p + isO q = 2)
      simp only [X, C]; /-> ⊢ (((if bzb p q = M then bzX M e k (bzt p q) else 0) * if osm p = osm a then orbC (oab a) (oki p) (oki a) else 0) * if osm q = osm b then orbC (oab b) (oki q) (oki b) else 0) = 0 -/ split_ifs <;> first | omega | simp
  trans ∑ a ∈ range nor, ∑ b ∈ range nor, (if osm a + osm b = M + 8 then bzY0 M e k a b else 0 : ℝ) * π a b
  --> ⊢ … = ∑ a ∈ range nor, ∑ b ∈ range nor, ↑(if osm a + osm b = M + 8 then bzY0 M e k a b else 0) * π a b
  · rw [bzY_eq]
    --> ⊢ ∑ t ∈ range (bzn M), ↑(bzY_raw M e k t) * pit false M e t y = …
    refine (bz_sum Z hM fun _ a b => (bzY0 M e k a b + (if a = b then 0 else sgn e * bzY0 M e k b a) : ℝ) * π a b).trans ?_
    --> ⊢ (∑ p ∈ range nor, ∑ q ∈ range nor, if bzb p q = M then ↑(bzY0 M e k p q + if p = q then 0 else sgn e * bzY0 M e k q p) * π p q else 0) = …
    trans (∑ a ∈ range nor, ∑ b ∈ range nor, if bzb a b = M then bzY0 M e k a b * π a b else 0) +
      ∑ a ∈ range nor, ∑ b ∈ range nor, if bzb a b = M ∧ a ≠ b then bzY0 M e k b a * π b a else 0
    --> ⊢ … = (∑ a ∈ range nor, ∑ b ∈ range nor, if bzb a b = M then ↑(bzY0 M e k a b) * π a b else 0) + ∑ a ∈ range nor, ∑ b ∈ range nor, if bzb a b = M ∧ a ≠ b then ↑(bzY0 M e k b a) * π b a else 0
    · simp only [← sum_add_distrib]; refine rsum fun a _ => rsum fun b _ => ?_
      --> a : ℕ;  x✝¹ : a < nor;  b : ℕ;  x✝ : b < nor
      --> ⊢ (if bzb a b = M then ↑(bzY0 M e k a b + if a = b then 0 else sgn e * bzY0 M e k b a) * π a b else 0) = (if bzb a b = M then ↑(bzY0 M e k a b) * π a b else 0) + …
      by_cases h : bzb a b = M; swap; /-> h : ¬bzb a b = M -/ simp [h]
      --> h : bzb a b = M
      by_cases h' : a = b; /-> h' : a = b -/ simp [h']
      --> h' : ¬a = b
      simp only [h, h', π, pie, sgn, ne_eq, not_false_eq_true, and_self, if_true, if_false]; split_ifs <;> push_cast <;> ring
    --> ⊢ ((∑ a ∈ range nor, ∑ b ∈ range nor, if bzb a b = M then ↑(bzY0 M e k a b) * π a b else 0) + ∑ a ∈ range nor, ∑ b ∈ range nor, if bzb a b = M ∧ a ≠ b then ↑(bzY0 M e k b a) * π b a else 0) = …
    · rw [sum_comm (f := fun a b => if bzb a b = M ∧ a ≠ b then bzY0 M e k b a * π b a else 0)]
      --> ⊢ (… + ∑ y ∈ range nor, ∑ x ∈ range nor, if bzb x y = M ∧ x ≠ y then ↑(bzY0 M e k y x) * π y x else 0) = …
      simp only [← sum_add_distrib]; refine rsum fun a ha => rsum fun b hb => ?_
      --> a : ℕ;  ha : a < nor;  b : ℕ;  hb : b < nor
      --> ⊢ ((if bzb a b = M then ↑(bzY0 M e k a b) * π a b else 0) + if bzb b a = M ∧ b ≠ a then ↑(bzY0 M e k a b) * π a b else 0) = …
      have h1 := F a ha b hb; have h2 := (F b hb a ha).1
      --> h1 : (bzb a b ≠ M ∨ bzt a b < bzn M ∧ bzp M (bzt a b) = a ∧ bzq M (bzt a b) = b ∧ osm a + osm b = M + 8 ∧ (a = b ∨ bzb b a ≠ M) ∧ (bzK M ≤ bzt a b ∨ isO a + isO b = 2)) ∧ (osm a + osm b ≠ M + 8 ∨ bzb a b = M ∨ bzb b a = M)
      --> h2 : bzb b a ≠ M ∨ bzt b a < bzn M ∧ bzp M (bzt b a) = b ∧ bzq M (bzt b a) = a ∧ osm b + osm a = M + 8 ∧ (b = a ∨ bzb a b ≠ M) ∧ (bzK M ≤ bzt b a ∨ isO b + isO a = 2)
      have : a = b → bzb a b = bzb b a := by rintro rfl; rfl
      split_ifs <;> first | omega | simp
  --> ⊢ ∑ a ∈ range nor, ∑ b ∈ range nor, ↑(if osm a + osm b = M + 8 then bzY0 M e k a b else 0) * π a b = …
  · rw [bz_sum Z hM fun t p q => (bzX M e k t : ℂ) * pie e (Ph p) (Ph q) y, rsum fun a ha => rsum fun b hb => by rw [hY a b ha hb]]
    --> ⊢ ∑ i ∈ range nor, ∑ i_1 ∈ range nor, ↑(∑ p ∈ range nor, ∑ q ∈ range nor, X p q * C p i * C q i_1) * π i i_1 = ∑ p ∈ range nor, ∑ q ∈ range nor, if bzb p q = M then ↑(bzX M e k (bzt p q)) * pie e (Ph p) (Ph q) y else 0
    simp only [Complex.ofReal_sum, sum_mul]; rw [sum4_comm]
    --> ⊢ ∑ c ∈ range nor, ∑ d ∈ range nor, ∑ a ∈ range nor, ∑ b ∈ range nor, ↑(X c d * C c a * C d b) * π a b = …
    refine rsum fun p hp => rsum fun q hq => ?_
    --> p : ℕ;  hp : p < nor;  q : ℕ;  hq : q < nor
    --> ⊢ ∑ a ∈ range nor, ∑ b ∈ range nor, ↑(X p q * C p a * C q b) * π a b = …
    simp only [X]; split_ifs; swap; /-> h✝ : ¬bzb p q = M  ⊢ ∑ x ∈ range nor, ∑ x_1 ∈ range nor, ↑(0 * C p x * C q x_1) * π x x_1 = 0 -/ simp
    --> h✝ : bzb p q = M
    --> ⊢ ∑ x ∈ range nor, ∑ x_1 ∈ range nor, ↑(bzX M e k (bzt p q) * C p x * C q x_1) * π x x_1 = …
    rw [pie, mul_comm (Ph q (y 0))]; simp only [Ph_pr H hp, Ph_pr H hq, sum_mul_sum]
    simp only [mul_sum, ← sum_add_distrib, C, π, pie, Complex.ofReal_mul]; sring

def wM (M : ℕ) : ℝ := if M = 0 then 1 else 2
def cpi2 (M e t : ℕ) (u : Config 2 → ℝ) : ℂ := co (fun y : Config 2 => Ph (bzp M t) (y 0) * Ph (bzq M t) (y 1)) u + sgn e * co (fun y : Config 2 => Ph (bzq M t) (y 0) * Ph (bzp M t) (y 1)) u
theorem weight_ws (Z : BazN.Facts) {N} (i j : Fin N) : Weight fun y : Config N => ws ‖y i - y j‖ := by
  have : Tempered fun y : Config N => Kf ‖y i - y j‖ := by
    simpa [Kf] using (temp_gs keC (fun i hi => (Z.1.2 i hi).1.le) 0).comp (show Tempered fun y : Config N => y i - y j by fun_prop)
  exact (Weight.sub (by fun_prop) this.weight).add (by fun_prop)

def BZ (K : ℕ → ℕ → ℕ → ℕ → ℝ) : ℝ := ∑ M ∈ range nbz, ∑ e ∈ range 2, wM M *
  (2 * ∑ k ∈ range (bzK M), ∑ t ∈ range (bzn M), bzX M e k t * K M e t k + -1 * ∑ t ∈ range (bzK M), ∑ k ∈ range (bzK M), bzG M e t k * K M e t k)

theorem bazley2 (H : BasN.Facts) (Z : BazN.Facts) {u : Config 2 → ℝ} (hu : Test u) :
    BZ (fun M e t k => rr (cpi2 M e t u) (cpi2 M e k u)) ≤ ∫ y, ws ‖y 0 - y 1‖ * u y ^ 2 := by
  let S : Finset (ℕ × ℕ × Bool) := {b ∈ range nbz ×ˢ range 2 ×ˢ univ | b.2.2 = true → 0 < b.1}
  have hS (b) (h : b ∈ S) : b.1 < nbz ∧ b.2.1 < 2 ∧ (b.2.2 = true → 0 < b.1) := by simp only [S, mem_filter, mem_product, mem_range] at h; /-> h : (b.1 < nbz ∧ b.2.1 < 2 ∧ b.2.2 ∈ univ) ∧ (b.2.2 = true → 0 < b.1) -/ exact ⟨h.1.1, h.1.2.1, h.2⟩
  let c0 (M e t : ℕ) : ℂ := ∑ k ∈ range (bzK M), bzY M e k t * cpi2 M e k u
  let c (b : ℕ × ℕ × Bool) (t : ℕ) : ℂ := bif b.2.2 then c0 b.1 b.2.1 t else conj (c0 b.1 b.2.1 t)
  let Ξ (b : ℕ × ℕ × Bool) (y : Config 2) : ℂ := ∑ t ∈ range (bzn b.1), c b t * pit b.2.2 b.1 b.2.1 t y
  let G (M e : ℕ) := quad (bzn M) (VV M e) (fun t => (c0 M e t).re) + quad (bzn M) (VV M e) (fun t => (c0 M e t).im)
  let L (M e : ℕ) := ∑ k ∈ range (bzK M), ∑ t ∈ range (bzn M), bzX M e k t * rr (cpi2 M e t u) (cpi2 M e k u)
  have h1 (b) (hb : b ∈ S) (b') (hb' : b' ∈ S) : HI (fun y => Vf ‖y 0 - y 1‖ * (conj (Ξ b y) * Ξ b' y).re) (if b = b' then G b.1 b.2.1 else 0) := by
    obtain ⟨a1, a2, a3⟩ := hS b hb; obtain ⟨b1, b2, b3⟩ := hS b' hb'
    --> a1 : b.1 < nbz;  a2 : b.2.1 < 2;  a3 : b.2.2 = true → 0 < b.1;  b1 : b'.1 < nbz;  b2 : b'.2.1 < 2
    --> b3 : b'.2.2 = true → 0 < b'.1
    refine (HI.sum (range (bzn b.1)) fun t ht => HI.sum (range (bzn b'.1)) fun v hv => (hi_pit H Z a1 b1 (mem_range.1 ht) (mem_range.1 hv) a2 b2 b.2.2 b'.2.2
      (by revert a3 b3; cases b.2.2 <;> cases b'.2.2 <;> simp +contextual)).mul (conj (c b t) * c b' v)).re.congr (fun y => ?_) ?_
    --> y : Config 2
    --> ⊢ … = (∑ i ∈ range (bzn b.1), ∑ i_1 ∈ range (bzn b'.1), (starRingEnd ℂ) (c b i) * c b' i_1 * (↑(Vf ‖y 0 - y 1‖) * ((starRingEnd ℂ) (pit b.2.2 b.1 b.2.1 i y) * pit b'.2.2 b'.1 b'.2.1 i_1 y))).re
    · rw [← Complex.re_ofReal_mul]; congr 1; simp only [Ξ, map_sum, map_mul, sum_mul_sum]; simp only [mul_sum]; /-> ⊢ ∑ x ∈ range (bzn b.1), ∑ i ∈ range (bzn b'.1), ↑(Vf ‖y 0 - y 1‖) * ((starRingEnd ℂ) (c b x) * (starRingEnd ℂ) (pit b.2.2 b.1 b.2.1 x y) * (c b' i * pit b'.2.2 b'.1 b'.2.1 i y)) = ∑ i ∈ range (bzn b.1), … -/ sring
    --> ⊢ (if b = b' then G b.1 b.2.1 else 0) = (∑ i ∈ range (bzn b.1), ∑ i_1 ∈ range (bzn b'.1), (starRingEnd ℂ) (c b i) * c b' i_1 * if (b.1, b.2.1, b.2.2) = (b'.1, b'.2.1, b'.2.2) then ↑(VV b.1 b.2.1 i i_1) else 0).re
    · simp only [Prod.mk.eta]; split_ifs with k; swap; /-> k : ¬b = b'  ⊢ 0 = (∑ x ∈ range (bzn b.1), ∑ x_1 ∈ range (bzn b'.1), (starRingEnd ℂ) (c b x) * c b' x_1 * 0).re -/ simp
      --> k : b = b'
      --> ⊢ G b.1 b.2.1 = (∑ x ∈ range (bzn b.1), ∑ x_1 ∈ range (bzn b'.1), (starRingEnd ℂ) (c b x) * c b' x_1 * ↑(VV b.1 b.2.1 x x_1)).re
      subst k; simp only [G, quad, ← sum_add_distrib, Complex.re_sum, c]
      --> hb' : b ∈ S;  b1 : b.1 < nbz;  b2 : b.2.1 < 2;  b3 : b.2.2 = true → 0 < b.1
      --> ⊢ ∑ x ∈ range (bzn b.1), ∑ x_1 ∈ range (bzn b.1), ((c0 b.1 b.2.1 x).re * VV b.1 b.2.1 x x_1 * (c0 b.1 b.2.1 x_1).re + (c0 b.1 b.2.1 x).im * VV b.1 b.2.1 x x_1 * (c0 b.1 b.2.1 x_1).im) = ∑ x ∈ range (bzn b.1), ∑ i ∈ range (bzn b.1), (((starRingEnd ℂ) (bif b.2.2 then c0 b.1 b.2.1 x else (starRingEnd ℂ) (c0 b.1 b.2.1 x)) * bif b.2.2 then c0 b.1 b.2.1 i else (starRingEnd ℂ) (c0 b.1 b.2.1 i)) * ↑(VV b.1 b.2.1 x i)).re
      cases b.2.2 <;> simp <;> sring
  have h2 (b) (hb : b ∈ S) : HI (fun y => u y * (Ξ b y).re) (L b.1 b.2.1) := by
    obtain ⟨M, e, r⟩ := b
    --> M e : ℕ;  r : Bool;  hb : (M, e, r) ∈ S
    --> ⊢ HI (fun y => u y * (Ξ (M, e, r) y).re) (L (M, e, r).1 (M, e, r).2.1)
    have i (p q : ℕ) : HI _ (co (fun y : Config 2 => Ph p (y 0) * Ph q (y 1)) u) := ⟨((cr_Ph H p).pair (cr_Ph H q)).int hu.weight, rfl⟩
    --> i : ∀ (p q : ℕ), HI (fun x => ↑(u x) * (Ph p (x 0) * Ph q (x 1))) (co (fun y => Ph p (y 0) * Ph q (y 1)) u)
    have i (t : ℕ) : HI (fun y => u y * pie e (Ph (bzp M t)) (Ph (bzq M t)) y) (cpi2 M e t u) :=
      ((i (bzp M t) (bzq M t)).add ((i (bzq M t) (bzp M t)).mul (sgn e))).congr (fun y => by rw [pie]; ring) rfl
    refine (HI.sum (range (bzK M)) fun k _ => HI.sum (range (bzn M)) fun t _ => (i t).mul (bzX M e k t * conj (cpi2 M e k u))).re.congr (fun y => ?_) ?_
    --> y : Config 2
    --> ⊢ u y * (Ξ (M, e, r) y).re = (∑ i ∈ range (bzK M), ∑ i_1 ∈ range (bzn M), ↑(bzX M e i i_1) * (starRingEnd ℂ) (cpi2 M e i u) * (↑(u y) * pie e (Ph (bzp M i_1)) (Ph (bzq M i_1)) y)).re
    · have : (Ξ (M, e, r) y).re = (Ξ (M, e, false) y).re := by
        cases r; rfl; rw [← Complex.conj_re]; simp only [Ξ, map_sum, map_mul, pit_conj]; /-> hb : (M, e, true) ∈ S  ⊢ (∑ x ∈ range (bzn M), (starRingEnd ℂ) (c (M, e, true) x) * pit (!true) M e x y).re = (∑ x ∈ range (bzn M), c (M, e, false) x * pit false M e x y).re -/ rfl
      rw [this, ← Complex.re_ofReal_mul]; congr 1
      --> ⊢ ↑(u y) * Ξ (M, e, false) y = ∑ i ∈ range (bzK M), …
      trans ∑ k ∈ range (bzK M), u y * conj (cpi2 M e k u) * ∑ t ∈ range (bzn M), (bzY M e k t : ℂ) * pit false M e t y
      --> ⊢ ↑(u y) * Ξ (M, e, false) y = ∑ k ∈ range (bzK M), ↑(u y) * (starRingEnd ℂ) (cpi2 M e k u) * ∑ t ∈ range (bzn M), ↑(bzY M e k t) * pit false M e t y
      · simp only [Ξ, c, cond, c0, map_sum, map_mul, Complex.conj_ofReal, sum_mul, mul_sum]; rw [sum_comm]; /-> ⊢ ∑ y_1 ∈ range (bzK M), ∑ x ∈ range (bzn M), ↑(u y) * (↑(bzY M e y_1 x) * (starRingEnd ℂ) (cpi2 M e y_1 u) * pit false M e x y) = ∑ x ∈ range (bzK M), ∑ i ∈ range (bzn M), ↑(u y) * (starRingEnd ℂ) (cpi2 M e x u) * (↑(bzY M e x i) * pit false M e i y) -/ sring
      --> ⊢ ∑ k ∈ range (bzK M), ↑(u y) * (starRingEnd ℂ) (cpi2 M e k u) * ∑ t ∈ range (bzn M), ↑(bzY M e k t) * pit false M e t y = …
      · simp only [xi_eq H Z (M := M) (hS _ hb).1]; simp only [mul_sum]; /-> ⊢ ∑ x ∈ range (bzK M), ∑ i ∈ range (bzn M), ↑(u y) * (starRingEnd ℂ) (cpi2 M e x u) * (↑(bzX M e x i) * pie e (Ph (bzp M i)) (Ph (bzq M i)) y) = … -/ sring
    --> ⊢ L (M, e, r).1 (M, e, r).2.1 = (∑ i ∈ range (bzK M), ∑ i_1 ∈ range (bzn M), ↑(bzX M e i i_1) * (starRingEnd ℂ) (cpi2 M e i u) * cpi2 M e i_1 u).re
    · simp [L, rr]; /-> ⊢ ∑ k ∈ range (bzK M), ∑ t ∈ range (bzn M), bzX M e k t * ((cpi2 M e t u).re * (cpi2 M e k u).re + (cpi2 M e t u).im * (cpi2 M e k u).im) = ∑ x ∈ range (bzK M), ∑ x_1 ∈ range (bzn M), (bzX M e x x_1 * (cpi2 M e x u).re * (cpi2 M e x_1 u).re + bzX M e x x_1 * (cpi2 M e x u).im * (cpi2 M e x_1 u).im) -/ sring
  have h3 := ((HI.sum S h2).mul 2).add ((HI.sum S fun b hb => HI.sum S (h1 b hb)).mul (-1))
  --> h3 : HI (fun x => 2 * ∑ i ∈ S, u x * (Ξ i x).re + -1 * ∑ i ∈ S, ∑ i_1 ∈ S, Vf ‖x 0 - x 1‖ * ((starRingEnd ℂ) (Ξ i x) * Ξ i_1 x).re) (2 * ∑ i ∈ S, L i.1 i.2.1 + -1 * ∑ i ∈ S, ∑ i_1 ∈ S, if i = i_1 then G i.1 i.2.1 else 0)
  refine le_trans ?_ (h3.2.symm.trans_le (integral_mono_ae h3.1 ((weight_ws Z 0 1).mul_rapid (by fun_prop)).integrable ?_))
  --> ⊢ … ≤ 2 * ∑ i ∈ S, L i.1 i.2.1 + -1 * ∑ i ∈ S, ∑ i_1 ∈ S, if i = i_1 then G i.1 i.2.1 else 0
  · rw [sum_congr rfl fun b hb => sum_ite_eq_of_mem S b (fun _ => G b.1 b.2.1) hb, mul_sum, mul_sum, ← sum_add_distrib]
    --> ⊢ (BZ fun M e t k => rr (cpi2 M e t u) (cpi2 M e k u)) ≤ ∑ x ∈ S, (2 * L x.1 x.2.1 + -1 * G x.1 x.2.1)
    simp only [S, sum_filter, sum_product, Fintype.sum_bool]
    --> ⊢ … ≤ ∑ x ∈ range nbz, ∑ x_1 ∈ range 2, ((if True → 0 < x then 2 * L x x_1 + -1 * G x x_1 else 0) + if false = true → 0 < x then 2 * L x x_1 + -1 * G x x_1 else 0)
    refine rsum_le fun M hM => rsum_le fun e he => ?_
    --> M : ℕ;  hM : M < nbz;  e : ℕ;  he : e < 2
    --> ⊢ wM M * (2 * ∑ k ∈ range (bzK M), ∑ t ∈ range (bzn M), bzX M e k t * (fun M e t k => rr (cpi2 M e t u) (cpi2 M e k u)) M e t k + -1 * ∑ t ∈ range (bzK M), ∑ k ∈ range (bzK M), bzG M e t k * (fun M e t k => rr (cpi2 M e t u) (cpi2 M e k u)) M e t k) ≤ (if True → 0 < M then 2 * L M e + -1 * G M e else 0) + if false = true → 0 < M then 2 * L M e + -1 * G M e else 0
    have : G M e ≤ ∑ t ∈ range (bzK M), ∑ k ∈ range (bzK M), bzG M e t k * rr (cpi2 M e t u) (cpi2 M e k u) := by
      simp only [G, c0, Complex.re_sum, Complex.re_ofReal_mul, Complex.im_sum, Complex.im_ofReal_mul]
      --> ⊢ ((quad (bzn M) (VV M e) fun t => ∑ x ∈ range (bzK M), bzY M e x t * (cpi2 M e x u).re) + quad (bzn M) (VV M e) fun t => ∑ x ∈ range (bzK M), bzY M e x t * (cpi2 M e x u).im) ≤ …
      refine (add_le_add (VV_le H Z hM he _) (VV_le H Z hM he _)).trans_eq ?_
      --> ⊢ ((quad (bzK M) (bzG M e) fun x => (cpi2 M e x u).re) + quad (bzK M) (bzG M e) fun x => (cpi2 M e x u).im) = …
      simp only [quad, ← sum_add_distrib, rr]; /-> ⊢ ∑ x ∈ range (bzK M), ∑ x_1 ∈ range (bzK M), ((cpi2 M e x u).re * bzG M e x x_1 * (cpi2 M e x_1 u).re + (cpi2 M e x u).im * bzG M e x x_1 * (cpi2 M e x_1 u).im) = ∑ t ∈ range (bzK M), ∑ k ∈ range (bzK M), bzG M e t k * ((cpi2 M e t u).re * (cpi2 M e k u).re + (cpi2 M e t u).im * (cpi2 M e k u).im) -/ sring
    rcases Nat.eq_zero_or_pos M with rfl | h
    --> hM : 0 < nbz
    --> this : G 0 e ≤ ∑ t ∈ range (bzK 0), ∑ k ∈ range (bzK 0), bzG 0 e t k * rr (cpi2 0 e t u) (cpi2 0 e k u)
    --> ⊢ wM 0 * (2 * ∑ k ∈ range (bzK 0), ∑ t ∈ range (bzn 0), bzX 0 e k t * … 0 e t k + -1 * ∑ t ∈ range (bzK 0), ∑ k ∈ range (bzK 0), bzG 0 e t k * … 0 e t k) ≤ (if True → 0 < 0 then 2 * L 0 e + -1 * G 0 e else 0) + if false = true → 0 < 0 then 2 * L 0 e + -1 * G 0 e else 0
    · simp [wM, L]; /-> ⊢ 2 * ∑ x ∈ range (bzK 0), ∑ x_1 ∈ range (bzn 0), bzX 0 e x x_1 * rr (cpi2 0 e x_1 u) (cpi2 0 e x u) + -∑ x ∈ range (bzK 0), ∑ x_1 ∈ range (bzK 0), bzG 0 e x x_1 * rr (cpi2 0 e x u) (cpi2 0 e x_1 u) + G 0 e ≤ 2 * ∑ x ∈ range (bzK 0), ∑ x_1 ∈ range (bzn 0), bzX 0 e x x_1 * rr (cpi2 0 e x_1 u) (cpi2 0 e x u) -/ linarith
    --> h : M > 0
    · simp [wM, L, h, h.ne']; linarith
  --> ⊢ (fun x => 2 * ∑ i ∈ S, u x * (Ξ i x).re + -1 * ∑ i ∈ S, ∑ i_1 ∈ S, Vf ‖x 0 - x 1‖ * ((starRingEnd ℂ) (Ξ i x) * Ξ i_1 x).re) ≤ᵐ[volume] fun y => ws ‖y 0 - y 1‖ * u y ^ 2
  filter_upwards [ae_distinct] with y hy
  --> y : Config 2;  hy : ∀ (i j : Fin 2), i ≠ j → y i ≠ y j
  --> ⊢ 2 * ∑ i ∈ S, u y * (Ξ i y).re + -1 * ∑ i ∈ S, ∑ i_1 ∈ S, Vf ‖y 0 - y 1‖ * ((starRingEnd ℂ) (Ξ i y) * Ξ i_1 y).re ≤ ws ‖y 0 - y 1‖ * u y ^ 2
  obtain ⟨v0, v1⟩ := Vf_ok Z (norm_pos_iff.2 (sub_ne_zero.2 (hy 0 1 (by simp))))
  --> v0 : 0 < Vf ‖y 0 - y 1‖;  v1 : 1 / Vf ‖y 0 - y 1‖ ≤ ws ‖y 0 - y 1‖
  simp only [← mul_sum, ← Complex.re_sum, ← sum_mul, ← map_sum]
  --> ⊢ 2 * (u y * (∑ i ∈ S, Ξ i y).re) + -1 * (Vf ‖y 0 - y 1‖ * ((starRingEnd ℂ) (∑ i ∈ S, Ξ i y) * ∑ i ∈ S, Ξ i y).re) ≤ ws ‖y 0 - y 1‖ * u y ^ 2
  generalize ∑ b ∈ S, Ξ b y = z
  --> z : ℂ
  --> ⊢ 2 * (u y * z.re) + -1 * (Vf ‖y 0 - y 1‖ * ((starRingEnd ℂ) z * z).re) ≤ ws ‖y 0 - y 1‖ * u y ^ 2
  simp only [Complex.mul_re, Complex.conj_re, Complex.conj_im]
  --> ⊢ 2 * (u y * z.re) + -1 * (Vf ‖y 0 - y 1‖ * (z.re * z.re - -z.im * z.im)) ≤ ws ‖y 0 - y 1‖ * u y ^ 2
  linear_combination amgm v0 (-z.re) (u y) + mul_le_mul_of_nonneg_right v1 (sq_nonneg (u y)) + mul_nonneg v0.le (sq_nonneg z.im)

theorem bazleyN (H : BasN.Facts) (Z : BazN.Facts) {ψ} (h : St ψ) :
    BZ (fun M e t k => 2 * KD ψ e (bzp M t) (bzq M t) (bzp M k) (bzq M k)) ≤ 2 * ∑ i, ∑ j ∈ Iio i, ∫ x : Config 18, ws ‖x i - x j‖ * ψ x ^ 2 := by
  have l (p q r s : ℕ) := l2_Γc h (cr_Ph H p) (cr_Ph H q) (cr_Ph H r) (cr_Ph H s)
  --> l : ∀ (p q r s : ℕ), L2 ψ (fun u => rr (co (fun y => Ph p (y 0) * Ph q (y 1)) u) (co (fun y => Ph r (y 0) * Ph s (y 1)) u)) (Γc ψ (Ph p) (Ph q) (Ph r) (Ph s))
  have l (M e t k : ℕ) : L2 ψ (fun u => rr (cpi2 M e t u) (cpi2 M e k u)) (2 * KD ψ e (bzp M t) (bzq M t) (bzp M k) (bzq M k)) := by
    simp only [cpi2]; generalize bzp M t = p, bzq M t = q, bzp M k = r, bzq M k = s
    --> p q r s : ℕ
    --> ⊢ L2 ψ (fun u => rr (co (fun y => Ph p (y 0) * Ph q (y 1)) u + ↑(sgn e) * co (fun y => Ph q (y 0) * Ph p (y 1)) u) (co (fun y => Ph r (y 0) * Ph s (y 1)) u + ↑(sgn e) * co (fun y => Ph s (y 0) * Ph r (y 1)) u)) (2 * KD ψ e p q r s)
    refine (((l p q r s).add ((l q p s r).mul (sgn e ^ 2))).add (((l p q s r).add (l q p r s)).mul (sgn e))).congr (fun u _ => by simp [rr]; ring) ?_ h
    --> ⊢ 2 * KD ψ e p q r s = Γc ψ (Ph p) (Ph q) (Ph r) (Ph s) + sgn e ^ 2 * Γc ψ (Ph q) (Ph p) (Ph s) (Ph r) + sgn e * (Γc ψ (Ph p) (Ph q) (Ph s) (Ph r) + Γc ψ (Ph q) (Ph p) (Ph r) (Ph s))
    simp only [KD, GG, sgn_sq, Γc_swap (Ph q)]; /-> ⊢ 2 * (Γc ψ (Ph p) (Ph q) (Ph r) (Ph s) + sgn e * Γc ψ (Ph p) (Ph q) (Ph s) (Ph r)) = Γc ψ (Ph p) (Ph q) (Ph r) (Ph s) + 1 * Γc ψ (Ph p) (Ph q) (Ph r) (Ph s) + sgn e * (Γc ψ (Ph p) (Ph q) (Ph s) (Ph r) + Γc ψ (Ph p) (Ph q) (Ph s) (Ph r)) -/ ring
  exact L2.le (L2.sum _ fun M _ => L2.sum _ fun e _ => (((L2.sum _ fun k _ => L2.sum _ fun t _ => (l M e t k).mul _).mul _).add
    ((L2.sum _ fun t _ => L2.sum _ fun k _ => (l M e t k).mul _).mul _)).mul _) (l2_pot h (weight_ws Z 0 1)) h fun u hu => bazley2 H Z hu
end Mu
end
end

-- Module Sdp
section
noncomputable section
namespace Mu
open MeasureTheory Finset Numerics QM ComplexConjugate
variable {ψ : Config 18 → ℝ}

section
variable (f g : ℕ → ℕ → ℕ → ℕ → ℝ)
theorem S4_12 : S4 f = S4 fun p q r s => f q p r s := sum_comm
theorem S4_23 : S4 f = S4 fun p q r s => f p r q s := rsum fun _ _ => sum_comm
theorem S4_34 : S4 f = S4 fun p q r s => f p q s r := rsum fun _ _ => rsum fun _ _ => sum_comm
theorem S4_sw : S4 f = S4 fun p q r s => f q p s r := by rw [S4_12, S4_34]
theorem S4_tr : S4 f = S4 fun p q r s => f r s p q := sum4_comm ..
theorem S4_add : S4 f + S4 g = S4 fun p q r s => f p q r s + g p q r s := by simp only [S4, sum_add_distrib]
theorem S4_sub : S4 f - S4 g = S4 fun p q r s => f p q r s - g p q r s := by simp only [S4, sum_sub_distrib]
theorem S4_mul (c : ℝ) : c * S4 f = S4 fun p q r s => c * f p q r s := by simp only [S4, mul_sum]
theorem S4_sum (n : ℕ) (F : ℕ → ℕ → ℕ → ℕ → ℕ → ℝ) : ∑ i ∈ range n, S4 (F i) = S4 fun p q r s => ∑ i ∈ range n, F i p q r s := by
  induction n with
  --> ⊢ ∑ i ∈ range 0, S4 (F i) = S4 fun p q r s => ∑ i ∈ range 0, F i p q r s
  | zero => simp [S4]
  --> h : ∑ i ∈ range n, S4 (F i) = S4 fun p q r s => ∑ i ∈ range n, F i p q r s
  --> ⊢ ∑ i ∈ range (n + 1), S4 (F i) = S4 fun p q r s => ∑ i ∈ range (n + 1), F i p q r s
  | succ n h => simp only [sum_range_succ, h, S4_add]
theorem S4_bar (H : BasN.Facts) : S4 f = S4 fun p q r s => f (obar p) (obar q) (obar r) (obar s) := by
  have (F : ℕ → ℝ) : ∑ p ∈ range nor, F p = ∑ p ∈ range nor, F (obar p) := by
    refine sum_nbij' obar obar ?_ ?_ ?_ ?_ ?_ <;> simp +contextual [H.2.2.2.1]
  exact (this _).trans (rsum fun _ _ => (this _).trans (rsum fun _ _ => (this _).trans (rsum fun _ _ => this _)))
variable {f g}
theorem S4_congr (h : ∀ p < nor, ∀ q < nor, ∀ r < nor, ∀ s < nor, f p q r s = g p q r s) : S4 f = S4 g :=
  rsum fun p a => rsum fun q b => rsum fun r c => rsum fun s d => h p a q b r c s d
end

section
variable {p q r s : ℕ} (D : SdpN.Facts) (hp : p < nor) (hq : q < nor) (hr : r < nor) (hs : s < nor)
include D hp hq hr hs
theorem zG_zero {t} (ht : t < 2) (h : ¬(osm p + osm s = osm q + osm r ∧ 2 ≤ isO p + isO q + isO r + isO s)) : zf4 t p q r s = 0 :=
  if_neg (by have a := D.1 0 (by simp) p hp q hq; have b := D.1 0 (by simp) r hr s hs; rw [show t / 2 = 0 by omega]; /-> a : nzb ≤ zbl 0 p q ∨ zps 0 p q < zsz 0 (zbl 0 p q) ∧ 1 ≤ isO p + isO q ∧ (0 ≠ 0 ∨ osm p = zbl 0 p q + osm q) ∧ (0 = 0 ∨ osm p + osm q = zbl 0 p q + 8);  b : nzb ≤ zbl 0 r s ∨ zps 0 r s < zsz 0 (zbl 0 r s) ∧ 1 ≤ isO r + isO s ∧ (0 ≠ 0 ∨ osm r = zbl 0 r s + osm s) ∧ (0 = 0 ∨ osm r + osm s = zbl 0 r s + 8)  ⊢ ¬(zbl 0 p q < nzb ∧ zbl 0 r s = zbl 0 p q) -/ omega)
theorem zD_zero {t} (ht : 2 ≤ t ∧ t < 6) (h : ¬(osm p + osm q = osm r + osm s ∧ 2 ≤ isO p + isO q + isO r + isO s)) : zf4 t p q r s = 0 :=
  if_neg (by have a := D.1 (t / 2) (by omega) p hp q hq; have b := D.1 (t / 2) (by omega) r hr s hs; omega)
theorem zDD_zero (Z : BazN.Facts) {e} (he : e < 2) (h : ¬(osm p + osm q = osm r + osm s ∧ 2 ≤ isO p + isO q + isO r + isO s)) : zDD e p q r s = 0 := by
  rw [zDD, zD_zero D hp hq hr hs (by omega) h, zD_zero D hp hq hr hs (by omega) h, sub_zero, sub_zero]
  --> ⊢ zB4 e p q r s = 0
  exact if_neg fun k => by have a := (Z.2.2.2.1 _ k.1 p hp q hq).1; have b := (Z.2.2.2.1 _ k.1 r hr s hs).1; omega
theorem zWt_zero (Z : BazN.Facts) (h : ¬(osm p + osm q = osm r + osm s ∧ 2 ≤ isO p + isO q + isO r + isO s)) : zWt p q r s = 0 := by
  rw [zWt, zDD_zero D hp hq hr hs Z, zDD_zero D hp hq hr hs Z, zDD_zero D hp hq hs hr Z, zDD_zero D hp hq hs hr Z, zG_zero D hr hp hq hs, zG_zero D hr hp hq hs, zG_zero D hs hp hq hr]
  --> ⊢ 0 + 0 + (0 - 0) + (0 - 0) + 2 * 0 = 0
  simp; /-> ⊢ 1 < 2 -/ all_goals omega
theorem zQQ_zero (h : ¬(osm p + osm q = osm r + osm s ∧ 2 ≤ isO p + isO q + isO r + isO s)) : zQQ p q r s = 0 := by
  rw [zQQ, zD_zero D hp hq hr hs, zD_zero D hp hq hr hs, zD_zero D hp hq hs hr, zD_zero D hp hq hs hr]
  --> ⊢ 0 + 3 * 0 + (0 - 3 * 0) = 0
  simp; /-> ⊢ 2 ≤ 5 ∧ 5 < 6 -/ all_goals omega
theorem zZ1_zero (e : osm r = osm p) (h : ¬(osm q = osm s ∧ 2 ≤ isO p + isO q + isO r + isO s)) : zZ1 p q r s = 0 := by
  rw [zZ1, zQQ_zero D hp hq hr hs, zQQ_zero D hq hp hs hr, zG_zero D hp hq hr hs, zG_zero D hp hq hr hs]
  --> ⊢ 0 + 0 - 0 - 3 * 0 = 0
  simp; all_goals omega
end

theorem tensor_zero (H : BasN.Facts) (Z : BazN.Facts) (D : SdpN.Facts) (h : St ψ) : (S4 fun p q r s => zWt p q r s * GG ψ p q r s) = 0 := by
  have B := H.2.2.2.1
  --> B : ∀ p < nor, oab p < nsec ∧ obar p < nor ∧ obar (obar p) = p ∧ osm (obar p) + osm p = 8 ∧ oki (obar p) = oki p ∧ isO (obar p) = isO p
  have w4 {p q r s : ℕ} (hp : p < nor) (hq : q < nor) (hr : r < nor) (hs : s < nor) (h : ¬(osm p + osm q = osm r + osm s ∧ 2 ≤ isO p + isO q + isO r + isO s)) : zW4 p q r s = 0 := by
    rw [zW4, zWt_zero D hp hq hr hs Z, zWt_zero D hq hp hs hr Z, zWt_zero D hr hs hp hq Z, zWt_zero D hs hr hq hp Z]; simp; /-> ⊢ ¬(osm s + osm r = osm q + osm p ∧ 2 ≤ isO s + isO r + isO q + isO p) -/ all_goals omega
  have w (p q r s : ℕ) (k : p < nor ∧ q ≤ p ∧ r ≤ p ∧ s ≤ p) : zW8 p q r s = 0 := by
    refine (D.2.2.1 p k.1 q (by omega) r (by omega) s (by omega)).elim (fun n => ?_) id
    --> n : ¬(osm p + osm q = osm r + osm s ∧ 2 ≤ isO p + isO q + isO r + isO s)
    have a := B p k.1; have b := B q (by omega); have c := B r (by omega); have d := B s (by omega)
    --> a : oab p < nsec ∧ obar p < nor ∧ obar (obar p) = p ∧ osm (obar p) + osm p = 8 ∧ oki (obar p) = oki p ∧ isO (obar p) = isO p
    --> b : oab q < nsec ∧ obar q < nor ∧ obar (obar q) = q ∧ osm (obar q) + osm q = 8 ∧ oki (obar q) = oki q ∧ isO (obar q) = isO q
    --> c : oab r < nsec ∧ obar r < nor ∧ obar (obar r) = r ∧ osm (obar r) + osm r = 8 ∧ oki (obar r) = oki r ∧ isO (obar r) = isO r
    --> d : oab s < nsec ∧ obar s < nor ∧ obar (obar s) = s ∧ osm (obar s) + osm s = 8 ∧ oki (obar s) = oki s ∧ isO (obar s) = isO s
    rw [zW8, w4, w4]; simp; /-> ⊢ obar p < nor -/ all_goals omega
  have w8 : (S4 fun p q r s => zW8 p q r s * GG ψ p q r s) = S4 fun _ _ _ _ => 0 := S4_congr fun p _ q _ r _ s _ => by
    --> p : ℕ;  x✝³ : p < nor;  q : ℕ;  x✝² : q < nor;  r : ℕ;  x✝¹ : r < nor;  s : ℕ;  x✝ : s < nor
    --> ⊢ zW8 p q r s * GG ψ p q r s = 0
    refine mul_eq_zero_of_left ?_ _
    --> ⊢ zW8 p q r s = 0
    obtain k | k | k | k : (q ≤ p ∧ r ≤ p ∧ s ≤ p) ∨ (p ≤ q ∧ s ≤ q ∧ r ≤ q) ∨ (s ≤ r ∧ p ≤ r ∧ q ≤ r) ∨ (r ≤ s ∧ q ≤ s ∧ p ≤ s) := by omega
    all_goals rw [← w _ _ _ _ ⟨‹_›, k⟩] <;> (simp only [zW8, zW4]; ring)
  --> w8 : (S4 fun p q r s => zW8 p q r s * GG ψ p q r s) = S4 fun x x_1 x_2 x_3 => 0
  have cjb (p : ℕ) (hp : p < nor) : Ph (obar p) = cj (Ph p) := by
    obtain ⟨-, a, -, b, c, -⟩ := B p hp
    --> a : obar p < nor;  b : osm (obar p) + osm p = 8;  c : oki (obar p) = oki p
    rw [Ph_eq a, Ph_eq hp, c, show oab (obar p) = oab p by simp only [oab, sab]; omega]; ext x
    --> x : Space  ⊢ Zs (osm (obar p)) (Orb (oab p) (oki p)) x = cj (Zs (osm p) (Orb (oab p) (oki p))) x
    simp only [Zs, cj, map_mul, map_pow, Complex.conj_conj, Complex.conj_ofReal, show osm (obar p) - 4 = 4 - osm p by omega, show 4 - osm (obar p) = osm p - 4 by omega]; /-> ⊢ ze x ^ (4 - osm p) * (starRingEnd ℂ) (ze x) ^ (osm p - 4) * ↑(Orb (oab p) (oki p) x) = (starRingEnd ℂ) (ze x) ^ (osm p - 4) * ze x ^ (4 - osm p) * ↑(Orb (oab p) (oki p) x) -/ ring
  have e1 : (S4 fun p q r s => zW4 p q r s * GG ψ p q r s) = S4 fun p q r s => zW4 (obar p) (obar q) (obar r) (obar s) * GG ψ p q r s :=
    (S4_bar _ H).trans (S4_congr fun p a q b r c s d => by rw [GG, cjb p a, cjb q b, cjb r c, cjb s d, Γc_conj h (cr_Ph H _) (cr_Ph H _) (cr_Ph H _) (cr_Ph H _), GG])
  have e2 (f : ℕ → ℕ → ℕ → ℕ → ℝ) : (S4 fun p q r s => f p q r s * GG ψ p q r s) = S4 fun p q r s => f q p s r * GG ψ p q r s :=
    (S4_sw _).trans (S4_congr fun p _ q _ r _ s _ => congrArg _ (Γc_swap ..))
  have e3 : (S4 fun p q r s => zWt p q r s * GG ψ p q r s) = S4 fun p q r s => zWt r s p q * GG ψ p q r s :=
    (S4_tr _).trans (S4_congr fun p _ q _ r _ s _ => congrArg _ (Γc_comm ..))
  simp only [zW8, add_mul, ← S4_add, ← e1] at w8
  --> w8 : ((S4 fun p q r s => zW4 p q r s * GG ψ p q r s) + S4 fun p q r s => zW4 p q r s * GG ψ p q r s) = S4 fun x x_1 x_2 x_3 => 0
  simp only [zW4, add_mul, ← S4_add] at w8
  --> w8 : ((S4 fun p q r s => zWt p q r s * GG ψ p q r s) + S4 fun p q r s => zWt q p s r * GG ψ p q r s) + ((S4 fun p q r s => zWt r s p q * GG ψ p q r s) + S4 fun p q r s => zWt s r q p * GG ψ p q r s) + (((S4 fun p q r s => zWt p q r s * GG ψ p q r s) + S4 fun p q r s => zWt q p s r * GG ψ p q r s) + ((S4 fun p q r s => zWt r s p q * GG ψ p q r s) + S4 fun p q r s => zWt s r q p * GG ψ p q r s)) = S4 fun x x_1 x_2 x_3 => 0
  linarith [e2 zWt, e2 fun p q r s => zWt r s p q, show (S4 fun _ _ _ _ => 0) = 0 by simp [S4]]

theorem pk_psd {X : Type*} {K : X → X → ℝ} (h : PosKernel K) (s : Finset X) {A : X → X → ℝ} (hA : ∀ c : X → ℝ, 0 ≤ ∑ a ∈ s, ∑ b ∈ s, c a * A a b * c b) :
    0 ≤ ∑ a ∈ s, ∑ b ∈ s, A a b * K a b := by
  classical
  obtain ⟨m, v, e⟩ := Matrix.posSemidef_iff_eq_sum_vecMulVec.1 (Kernel.iff_posSemidef.1 (h.comp fun a : s => a.1))
  --> m : ℕ;  v : Fin m → ↥s → ℝ
  --> e : (Matrix.of fun x y => K ↑x ↑y) = ∑ i, Matrix.vecMulVec (v i) (star (v i))
  have e (a b : s) : K a b = ∑ i, v i a * v i b := by simpa [Matrix.sum_apply, Matrix.vecMulVec_apply] using congrFun₂ e a b
  refine (sum_nonneg (s := univ) fun i _ => hA fun a => if h : a ∈ s then v i ⟨a, h⟩ else 0).trans_eq ?_
  --> ⊢ (∑ i, ∑ a ∈ s, ∑ b ∈ s, (if h : a ∈ s then v i ⟨a, h⟩ else 0) * A a b * if h : b ∈ s then v i ⟨b, h⟩ else 0) = ∑ a ∈ s, ∑ b ∈ s, A a b * K a b
  rw [sum_comm]; refine sum_congr rfl fun a ha => ?_
  --> a : X;  ha : a ∈ s
  --> ⊢ (∑ x, ∑ b ∈ s, (if h : a ∈ s then v x ⟨a, h⟩ else 0) * A a b * if h : b ∈ s then v x ⟨b, h⟩ else 0) = ∑ b ∈ s, A a b * K a b
  rw [sum_comm]; refine sum_congr rfl fun b hb => ?_
  --> b : X;  hb : b ∈ s
  --> ⊢ (∑ x, (if h : a ∈ s then v x ⟨a, h⟩ else 0) * A a b * if h : b ∈ s then v x ⟨b, h⟩ else 0) = A a b * K a b
  rw [e ⟨a, ha⟩ ⟨b, hb⟩, mul_sum]; simp only [ha, hb, dite_true]; /-> ⊢ ∑ x, v x ⟨a, ⋯⟩ * A a b * v x ⟨b, ⋯⟩ = ∑ i, A a b * (v i ⟨a, ha⟩ * v i ⟨b, hb⟩) -/ sring

def zAA (p q r s : ℕ) : ℝ := ∑ M ∈ range nzb, ∑ L ∈ range (nfe M), zalp M L p q * zalp M L r s / zcM M
theorem block_nonneg (D : SdpN.Facts) (t : ℕ) (ht : t < 6) {K : ℕ → ℕ → ℕ → ℕ → ℝ} (h : PosKernel fun a b : ℕ × ℕ => K a.1 a.2 b.1 b.2) :
    0 ≤ S4 fun p q r s => (zf4 t p q r s - if t = 0 then zAA p q r s else 0) * K p q r s := by
  have : 0 ≤ ∑ M ∈ range nzb, S4 fun p q r s => (if zbl (t / 2) p q = M then if zbl (t / 2) r s = M then zPS t M (zps (t / 2) p q) (zps (t / 2) r s) else 0 else 0) * K p q r s := by
    refine sum_nonneg fun M hM => ?_; rw [mem_range] at hM
    --> M : ℕ;  hM : M < nzb
    --> ⊢ 0 ≤ S4 fun p q r s => (if zbl (t / 2) p q = M then if zbl (t / 2) r s = M then zPS t M (zps (t / 2) p q) (zps (t / 2) r s) else 0 else 0) * K p q r s
    have := pk_psd h {a ∈ range nor ×ˢ range nor | zbl (t / 2) a.1 a.2 = M} (psd_reindex (D.2.2.2.1 t ht M hM) _ (fun a : ℕ × ℕ => zps (t / 2) a.1 a.2) fun a ha => by
      --> a : ℕ × ℕ;  ha : a ∈ {a ∈ range nor ×ˢ range nor | zbl (t / 2) a.1 a.2 = M}
      --> ⊢ zps (t / 2) a.1 a.2 < zsz (t / 2) M
      simp only [mem_filter, mem_product, mem_range] at ha
      --> ha : (a.1 < nor ∧ a.2 < nor) ∧ zbl (t / 2) a.1 a.2 = M
      have := D.1 (t / 2) (by omega) _ ha.1.1 _ ha.1.2; rw [ha.2] at this; /-> this : nzb ≤ M ∨ zps (t / 2) a.1 a.2 < zsz (t / 2) M ∧ 1 ≤ isO a.1 + isO a.2 ∧ (t / 2 ≠ 0 ∨ osm a.1 = M + osm a.2) ∧ (t / 2 = 0 ∨ osm a.1 + osm a.2 = M + 8) -/ omega)
    --> this : 0 ≤ ∑ a ∈ range nor ×ˢ range nor with zbl (t / 2) a.1 a.2 = M, ∑ b ∈ range nor ×ˢ range nor with zbl (t / 2) b.1 b.2 = M, zPS t M (zps (t / 2) a.1 a.2) (zps (t / 2) b.1 b.2) * K a.1 a.2 b.1 b.2
    simpa only [S4, sum_filter, sum_product, ite_mul, zero_mul, sum_ite_irrel, sum_const_zero] using this
  rw [S4_sum] at this
  --> this : 0 ≤ S4 fun p q r s => ∑ i ∈ range nzb, (if zbl (t / 2) p q = i then if zbl (t / 2) r s = i then zPS t i (zps (t / 2) p q) (zps (t / 2) r s) else 0 else 0) * K p q r s
  refine this.trans_eq (S4_congr fun p _ q _ r _ s _ => ?_)
  --> p : ℕ;  x✝³ : p < nor;  q : ℕ;  x✝² : q < nor;  r : ℕ;  x✝¹ : r < nor;  s : ℕ;  x✝ : s < nor
  --> ⊢ ∑ i ∈ range nzb, (if zbl (t / 2) p q = i then if zbl (t / 2) r s = i then zPS t i (zps (t / 2) p q) (zps (t / 2) r s) else 0 else 0) * K p q r s = …
  rw [← sum_mul]; congr 1
  --> ⊢ (∑ i ∈ range nzb, if zbl (t / 2) p q = i then … else 0) = zf4 t p q r s - if t = 0 then zAA p q r s else 0
  simp only [zAA, zalp, ite_mul, zero_mul, ite_div, zero_div, sum_ite_irrel, sum_const_zero, sum_ite_eq, mem_range, zf4, zPS]
  by_cases k : t = 0
  --> k : t = 0  ⊢ (long)
  · subst k; simp only [Nat.zero_div, if_true, ite_and]; /-> ht : 0 < 6;  this : 0 ≤ S4 fun p q r s => ∑ i ∈ range nzb, (if zbl (0 / 2) p q = i then if zbl (0 / 2) r s = i then zPS 0 i (zps (0 / 2) p q) (zps (0 / 2) r s) else 0 else 0) * K p q r s  ⊢ (long) -/ split_ifs <;> simp [sum_div]
  --> k : ¬t = 0  ⊢ (long)
  · simp [k, ite_and]

def Sc (p q : ℕ) : ℝ := if osm q = osm p then orS (oab p) (oki p) (oki q) else 0
def gg (ψ : Config 18 → ℝ) (p q : ℕ) : ℝ := γc ψ (Ph p) (Ph q)
theorem ip_Orb (H : BasN.Facts) {m} (hm : m < nsec) (a b) : ip m (Orb m a) (Orb m b) = orS m a b := by
  have r (a i : ℕ) (h : i < orn m a) := rad_Ag H m hm i (h.trans_le (orn_le H hm a))
  --> r : ∀ (a i : ℕ), i < orn m a → Rad (Ax m i)
  have k (a i : ℕ) (h : i < orn m a) := (H.1 m hm).2.2.2 i (h.trans_le ((orn_le H hm a).trans (H.1 m hm).2.2.1))
  --> k : ∀ (a i : ℕ), i < orn m a → 0 < axA m i
  rw [Orb, ip_lc _ _ (r a) (rad_Orb H hm b), orS_eq, orS_raw, axS_eq]
  --> ⊢ ∑ i ∈ range (orn m a), orbC m a i * ip m (Ax m i) (Orb m b) = ∑ i ∈ range (orn m a), orbC m a i * ∑ j ∈ range (orn m b), orbC m b j * axS_raw m j i
  refine rsum fun i hi => congrArg _ ?_
  --> i : ℕ;  hi : i < orn m a
  --> ⊢ ip m (Ax m i) (Orb m b) = ∑ j ∈ range (orn m b), orbC m b j * axS_raw m j i
  rw [ip_comm, Orb, ip_lc _ _ (r b) (r a i hi)]
  --> ⊢ ∑ i_1 ∈ range (orn m b), orbC m b i_1 * ip m (Ax m i_1) (Ax m i) = …
  exact rsum fun j hj => congrArg _ (ip_rp (add_pos (k b j hj) (k a i hi)) ..)

theorem io_Ph (H : BasN.Facts) {p q} (hp : p < nor) (hq : q < nor) : io (pa 0 (Ph p)) (pa 1 (Ph q)) = 0 ∧ io (pa 1 (Ph p)) (pa 0 (Ph q)) = 0 ∧
    io (pa 1 (Ph p)) (pa 1 (Ph q)) = Sc p q - io (pa 0 (Ph p)) (pa 0 (Ph q)) := by
  have a := (H.2.2.2.1 p hp).1; have b := (H.2.2.2.1 q hq).1
  --> a : oab p < nsec;  b : oab q < nsec
  have k (e e' : ℕ) (he : e < 2) (he' : e' < 2) : io (pa e (Ph p)) (pa e' (Ph q)) = zsg (osm p) e * (zsg (osm q) e' *
      if (e = e' ∧ oab p = oab q) ∧ e ≤ oab p then orS (oab p) (oki p) (oki q) else 0) := by
    rw [Ph_eq hp, Ph_eq hq, pa_Zs he, pa_Zs he', io_mul, io_comm, io_mul, io_comm, ← oab, ← oab]; congr 2
    --> ⊢ io (φs (e, oab p) (Orb (oab p) (oki p))) (φs (e', oab q) (Orb (oab q) (oki q))) = …
    by_cases h1 : e ≤ oab p; swap
    --> h1 : ¬e ≤ oab p
    · rw [if_neg (by omega), show e = 1 by omega, show oab p = 0 by omega]; /-> ⊢ io (φs (1, 0) (Orb 0 (oki p))) (φs (e', oab q) (Orb (oab q) (oki q))) = 0 -/ simp [io, φs]
    --> h1 : e ≤ oab p
    by_cases h2 : e' ≤ oab q; swap
    --> h2 : ¬e' ≤ oab q
    · rw [if_neg (by omega), show e' = 1 by omega, show oab q = 0 by omega]; /-> ⊢ io (φs (e, oab p) (Orb (oab p) (oki p))) (φs (1, 0) (Orb 0 (oki q))) = 0 -/ simp [io, φs]
    --> h2 : e' ≤ oab q
    refine (hi_sec ⟨he, h1⟩ ⟨he', h2⟩ (rad_Orb H a _) (rad_Orb H b _)).2.trans (ite_congr (by simp [h1]) (fun h => ?_) fun _ => rfl)
    --> h : (e = e' ∧ oab p = oab q) ∧ e ≤ oab p
    --> ⊢ ip (oab p) (Orb (oab p) (oki p)) (Orb (oab q) (oki q)) = orS (oab p) (oki p) (oki q)
    rw [← h.1.2, ip_Orb H a]
  rw [k, k, k, k]; any_goals omega
  refine ⟨by simp, by simp, ?_⟩
  --> ⊢ zsg (osm p) 1 * (zsg (osm q) 1 * if (1 = 1 ∧ oab p = oab q) ∧ 1 ≤ oab p then orS (oab p) (oki p) (oki q) else 0) = Sc p q - zsg (osm p) 0 * (zsg (osm q) 0 * if (0 = 0 ∧ oab p = oab q) ∧ 0 ≤ oab p then orS (oab p) (oki p) (oki q) else 0)
  by_cases h : oab p = oab q; swap
  --> h : ¬oab p = oab q
  · have : osm q ≠ osm p := fun k => h (by simp [oab, k])
    simp [h, Sc, this]
  --> h : oab p = oab q
  simp only [zsg, ← oab.eq_1, ← h, true_and, zero_le, if_true, Sc, sgn, one_ne_zero, if_false, ite_self]
  --> ⊢ (if osm p < 4 then -1 else 1) / sq2 (oab p) * ((if osm q < 4 then -1 else 1) / sq2 (oab p) * if 1 ≤ oab p then orS (oab p) (oki p) (oki q) else 0) = (if osm q = osm p then orS (oab p) (oki p) (oki q) else 0) - 1 / sq2 (oab p) * (1 / sq2 (oab p) * orS (oab p) (oki p) (oki q))
  rw [← mul_assoc, ← mul_assoc, div_mul_div_comm, div_mul_div_comm, sq2_sq]
  --> ⊢ ((((if osm p < 4 then -1 else 1) * if osm q < 4 then -1 else 1) / if oab p = 0 then 1 else 2) * …) = … - (1 * 1 / if oab p = 0 then 1 else 2) * orS (oab p) (oki p) (oki q)
  have : oab p = osm p - 4 + (4 - osm p) := rfl
  have : oab q = osm q - 4 + (4 - osm q) := rfl
  split_ifs <;> first | omega | ring

theorem sdp_core (H : BasN.Facts) (Z : BazN.Facts) (D : SdpN.Facts) (h : St ψ) :
    (∑ q ∈ range nor, ∑ s ∈ range nor, zh1 q s * gg ψ q s) - zconst * nn ψ +
      (S4 fun p q r s => zAA p q r s * cx (-1) (fun f g f' g' => io f f' * γr ψ g g' + Γr ψ g f' f g') (Ph p) (Ph q) (Ph r) (Ph s)) ≤
    ∑ i, ∑ j ∈ Iio i, ∫ x : Config 18, ws ‖x i - x j‖ * ψ x ^ 2 := by
  have bn (t : ℕ) (ht : t < 6) {K} (k : PK K) (σ : ℝ) := block_nonneg D t ht (K := fun p q r s => cx σ K (Ph p) (Ph q) (Ph r) (Ph s)) (k.cx σ (cr_Ph H))
  --> bn : ∀ t < 6, ∀ {K : (Space → ℝ) → (Space → ℝ) → (Space → ℝ) → (Space → ℝ) → ℝ}, PK K → ∀ (σ : ℝ), 0 ≤ S4 fun p q r s => (zf4 t p q r s - if t = 0 then zAA p q r s else 0) * cx σ K (Ph p) (Ph q) (Ph r) (Ph s)
  have pos := add_nonneg (add_nonneg (add_nonneg (bn 0 (by simp) (pk_s ψ) (-1)) (bn 1 (by simp) (pk_t ψ) (-1))) (add_nonneg (bn 2 (by simp) (pk_D ψ 0) 1) (bn 3 (by simp) (pk_D ψ 1) 1)))
    (add_nonneg (bn 4 (by simp) (pk_Q h 0) 1) (bn 5 (by simp) (pk_Q h 1) 1))
  have bz := bazleyN H Z h
  --> bz : (BZ fun M e t k => 2 * KD ψ e (bzp M t) (bzq M t) (bzp M k) (bzq M k)) ≤ 2 * ∑ i, ∑ j < i, ∫ (x : Config 18), ws ‖x i - x j‖ * ψ x ^ 2
  have e0 : BZ (fun M e t k => 2 * KD ψ e (bzp M t) (bzq M t) (bzp M k) (bzq M k)) = ∑ e ∈ range 2, 2 * S4 fun p q r s => zB4 e p q r s * KD ψ e p q r s := by
    rw [BZ, sum_comm]; refine rsum fun e _ => ?_
    --> e : ℕ;  x✝ : e < 2
    --> ⊢ ∑ x ∈ range nbz, wM x * (2 * ∑ k ∈ range (bzK x), ∑ t ∈ range (bzn x), bzX x e k t * (2 * KD ψ e (bzp x t) (bzq x t) (bzp x k) (bzq x k)) + -1 * ∑ t ∈ range (bzK x), ∑ k ∈ range (bzK x), bzG x e t k * (2 * KD ψ e (bzp x t) (bzq x t) (bzp x k) (bzq x k))) = …
    let T (M t k : ℕ) := if k < bzK M then wM M * (2 * bzX M e k t - if t < bzK M then bzG M e t k else 0) else 0
    trans ∑ M ∈ range nbz, S4 fun p q r s => if bzb p q = M then if bzb r s = M then T M (bzt p q) (bzt r s) * (2 * KD ψ e p q r s) else 0 else 0
    --> ⊢ … = ∑ M ∈ range nbz, S4 fun p q r s => if bzb p q = M then if bzb r s = M then T M (bzt p q) (bzt r s) * (2 * KD ψ e p q r s) else 0 else 0
    · refine rsum fun M hM => ?_
      --> M : ℕ;  hM : M < nbz
      --> ⊢ wM M * (2 * ∑ k ∈ range (bzK M), ∑ t ∈ range (bzn M), bzX M e k t * (2 * KD ψ e (bzp M t) (bzq M t) (bzp M k) (bzq M k)) + -1 * ∑ t ∈ range (bzK M), ∑ k ∈ range (bzK M), bzG M e t k * (2 * KD ψ e (bzp M t) (bzq M t) (bzp M k) (bzq M k))) = …
      have c (f : ℕ → ℝ) : ∑ k ∈ range (bzK M), f k = ∑ k ∈ range (bzn M), if k < bzK M then f k else 0 := by
        rw [← sum_filter]; congr 1; ext; have := (Z.2.2.1 M hM).1; simp; /-> this : bzK M ≤ bzn M  ⊢ a✝ < bzK M → a✝ < bzn M -/ omega
      simp only [S4, sum_ite_irrel, sum_const_zero]
      --> ⊢ … = ∑ x ∈ range nor, ∑ x_1 ∈ range nor, if bzb x x_1 = M then ∑ x_2 ∈ range nor, ∑ x_3 ∈ range nor, if bzb x_2 x_3 = M then T M (bzt x x_1) (bzt x_2 x_3) * (2 * KD ψ e x x_1 x_2 x_3) else 0 else 0
      rw [← bz_sum Z hM fun t p q => ∑ r ∈ range nor, ∑ s ∈ range nor, if bzb r s = M then T M t (bzt r s) * (2 * KD ψ e p q r s) else 0, sum_comm, c]
      --> ⊢ wM M * (2 * ∑ y ∈ range (bzn M), ∑ x ∈ range (bzK M), bzX M e x y * (2 * KD ψ e (bzp M y) (bzq M y) (bzp M x) (bzq M x)) + -1 * ∑ k ∈ range (bzn M), if k < bzK M then ∑ k_1 ∈ range (bzK M), bzG M e k k_1 * (2 * KD ψ e (bzp M k) (bzq M k) (bzp M k_1) (bzq M k_1)) else 0) = ∑ t ∈ range (bzn M), ∑ r ∈ range nor, ∑ s ∈ range nor, if bzb r s = M then T M t (bzt r s) * (2 * KD ψ e (bzp M t) (bzq M t) r s) else 0
      rw [mul_sum, mul_sum, ← sum_add_distrib, mul_sum]; refine rsum fun t _ => ?_
      --> t : ℕ;  x✝ : t < bzn M
      --> ⊢ wM M * (2 * ∑ x ∈ range (bzK M), bzX M e x t * (2 * KD ψ e (bzp M t) (bzq M t) (bzp M x) (bzq M x)) + -1 * if t < bzK M then ∑ k ∈ range (bzK M), bzG M e t k * (2 * KD ψ e (bzp M t) (bzq M t) (bzp M k) (bzq M k)) else 0) = …
      rw [← bz_sum Z hM fun k r s => T M t k * (2 * KD ψ e (bzp M t) (bzq M t) r s)]
      --> ⊢ … = ∑ t_1 ∈ range (bzn M), T M t t_1 * (2 * KD ψ e (bzp M t) (bzq M t) (bzp M t_1) (bzq M t_1))
      simp only [T, ite_mul, zero_mul, ← c]
      --> ⊢ … = ∑ k ∈ range (bzK M), wM M * (2 * bzX M e k t - if t < bzK M then bzG M e t k else 0) * (2 * KD ψ e (bzp M t) (bzq M t) (bzp M k) (bzq M k))
      split_ifs <;> simp only [mul_sum, ← sum_add_distrib, mul_zero, add_zero] <;> sring
    --> ⊢ (∑ M ∈ range nbz, S4 fun p q r s => if bzb p q = M then if bzb r s = M then T M (bzt p q) (bzt r s) * (2 * KD ψ e p q r s) else 0 else 0) = …
    · rw [S4_sum, S4_mul]; refine S4_congr fun p _ q _ r _ s _ => ?_
      --> p : ℕ;  x✝³ : p < nor;  q : ℕ;  x✝² : q < nor;  r : ℕ;  x✝¹ : r < nor;  s : ℕ;  x✝ : s < nor
      --> ⊢ (∑ i ∈ range nbz, if bzb p q = i then if bzb r s = i then T i (bzt p q) (bzt r s) * (2 * KD ψ e p q r s) else 0 else 0) = 2 * (zB4 e p q r s * KD ψ e p q r s)
      simp only [sum_ite_eq, mem_range, zB4, ite_and, T, wM]; split_ifs <;> ring
  have ord (f : ℕ → ℕ → ℕ → ℕ → ℝ) : S4 f = S4 fun q s p r => f p q r s := by rw [S4_23, S4_tr]
  have e1 : (∑ q ∈ range nor, ∑ s ∈ range nor, zh1 q s * gg ψ q s) = S4 fun p q r s => zZ1 p q r s * Sc p r * gg ψ q s := by
    rw [ord]; refine rsum fun q hq => rsum fun s hs => ?_
    --> q : ℕ;  hq : q < nor;  s : ℕ;  hs : s < nor
    --> ⊢ zh1 q s * gg ψ q s = ∑ r ∈ range nor, ∑ s_1 ∈ range nor, (fun q s p r => zZ1 p q r s * Sc p r * gg ψ q s) q s r s_1
    simp only [← sum_mul]; congr 1
    --> ⊢ zh1 q s = ∑ i ∈ range nor, ∑ i_1 ∈ range nor, zZ1 i q i_1 s * Sc i i_1
    simp only [zh1, Sc]; split_ifs with k
    --> k : osm s = osm q
    --> ⊢ (∑ p ∈ range nor, ∑ r ∈ range nor, if osm r = osm p ∧ 2 ≤ isO p + isO q + isO r + isO s then zZ1 p q r s * orS (oab p) (oki p) (oki r) else 0) = ∑ i ∈ range nor, ∑ i_1 ∈ range nor, zZ1 i q i_1 s * if osm i_1 = osm i then orS (oab i) (oki i) (oki i_1) else 0
    · refine rsum fun p hp => rsum fun r hr => ?_
      --> p : ℕ;  hp : p < nor;  r : ℕ;  hr : r < nor
      --> ⊢ (if … then … else 0) = zZ1 p q r s * if osm r = osm p then orS (oab p) (oki p) (oki r) else 0
      split_ifs <;> first | rfl | omega | simp <;> exact .inl (zZ1_zero D hp hq hr hs ‹_› (by omega))
    --> k : ¬osm s = osm q
    --> ⊢ 0 = ∑ i ∈ range nor, ∑ i_1 ∈ range nor, zZ1 i q i_1 s * if osm i_1 = osm i then orS (oab i) (oki i) (oki i_1) else 0
    · refine (sum_eq_zero fun p hp => sum_eq_zero fun r hr => ?_).symm
      --> p : ℕ;  hp : p ∈ range nor;  r : ℕ;  hr : r ∈ range nor
      --> ⊢ (zZ1 p q r s * if osm r = osm p then orS (oab p) (oki p) (oki r) else 0) = 0
      split_ifs; swap; simp; /-> h✝ : osm r = osm p  ⊢ zZ1 p q r s * orS (oab p) (oki p) (oki r) = 0 -/ rw [zZ1_zero D (mem_range.1 hp) hq (mem_range.1 hr) hs ‹_› (by omega), zero_mul]
  have e2 : zconst * nn ψ = S4 fun p q r s => nn ψ * (2 * (zQQ p q r s * Sc p r) * Sc q s) := by
    rw [← S4_mul, mul_comm, ord]; congr 1; refine rsum fun q hq => rsum fun s hs => ?_
    --> q : ℕ;  hq : q < nor;  s : ℕ;  hs : s < nor
    --> ⊢ (if osm s = osm q then (2 * ∑ p ∈ range nor, ∑ r ∈ range nor, if osm r = osm p ∧ 2 ≤ isO p + isO q + isO r + isO s then zQQ p q r s * orS (oab p) (oki p) (oki r) else 0) * orS (oab q) (oki q) (oki s) else 0) = ∑ r ∈ range nor, ∑ s_1 ∈ range nor, (fun q s p r => 2 * (zQQ p q r s * Sc p r) * Sc q s) q s r s_1
    simp only [← sum_mul, ← mul_sum, Sc]; split_ifs with k; swap; /-> k : ¬osm s = osm q  ⊢ 0 = (2 * ∑ i ∈ range nor, ∑ i_1 ∈ range nor, zQQ i q i_1 s * if osm i_1 = osm i then orS (oab i) (oki i) (oki i_1) else 0) * 0 -/ simp
    --> k : osm s = osm q
    --> ⊢ … = (2 * ∑ i ∈ range nor, ∑ i_1 ∈ range nor, zQQ i q i_1 s * if osm i_1 = osm i then orS (oab i) (oki i) (oki i_1) else 0) * orS (oab q) (oki q) (oki s)
    congr 2; refine rsum fun p hp => rsum fun r hr => ?_
    --> p : ℕ;  hp : p < nor;  r : ℕ;  hr : r < nor
    --> ⊢ (if … then … else 0) = zQQ p q r s * if osm r = osm p then orS (oab p) (oki p) (oki r) else 0
    split_ifs <;> first | rfl | omega | simp <;> exact .inl (zQQ_zero D hp hq hr hs (by omega))
  have t0 := tensor_zero H Z D h
  --> t0 : (S4 fun p q r s => zWt p q r s * GG ψ p q r s) = 0
  have p1 := S4_34 fun p q r s => (zDD 0 p q r s - zDD 1 p q r s) * GG ψ p q s r +
    (zf4 4 p q r s - 3 * zf4 5 p q r s) * (Sc p s * gg ψ q r + Sc q r * gg ψ p s - 2 * nn ψ * Sc p s * Sc q r)
  --> p1 : (S4 fun p q r s => (zDD 0 p q r s - zDD 1 p q r s) * GG ψ p q s r + (zf4 4 p q r s - 3 * zf4 5 p q r s) * (Sc p s * gg ψ q r + Sc q r * gg ψ p s - 2 * nn ψ * Sc p s * Sc q r)) = S4 fun p q r s => (zDD 0 p q s r - zDD 1 p q s r) * GG ψ p q r s + (zf4 4 p q s r - 3 * zf4 5 p q s r) * (Sc p r * gg ψ q s + Sc q s * gg ψ p r - 2 * nn ψ * Sc p r * Sc q s)
  have p2 : (S4 fun p q r s => (zf4 1 p q r s - zf4 0 p q r s) * GG ψ q r p s) = S4 fun p q r s => (zf4 1 r p q s - zf4 0 r p q s) * GG ψ p q r s := by rw [S4_12, S4_23]
  have p3 : (S4 fun p q r s => 2 * zf4 1 p q r s * GG ψ q r s p) = S4 fun p q r s => 2 * zf4 1 s p q r * GG ψ p q r s := by rw [S4_12, S4_23, S4_34]
  have p4 := S4_sw fun p q r s => zQQ p q r s * Sc q s * gg ψ p r
  --> p4 : (S4 fun p q r s => zQQ p q r s * Sc q s * gg ψ p r) = S4 fun p q r s => zQQ q p s r * Sc p r * gg ψ q s
  rw [e0, sum2] at bz; rw [e1, e2]
  --> bz : ((2 * S4 fun p q r s => zB4 0 p q r s * KD ψ 0 p q r s) + 2 * S4 fun p q r s => zB4 1 p q r s * KD ψ 1 p q r s) ≤ …
  --> ⊢ (((S4 fun p q r s => zZ1 p q r s * Sc p r * gg ψ q s) - S4 fun p q r s => nn ψ * (2 * (zQQ p q r s * Sc p r) * Sc q s)) + …) ≤ …
  have fin {a b c P T W B0 B1 x1 x2 x3 x4 y1 y2 y3 y4 : ℝ} (_ : 0 ≤ P) (_ : 2 * B0 + 2 * B1 ≤ 2 * W) (_ : T = 0) (_ : x1 = y1) (_ : x2 = y2) (_ : x3 = y3) (_ : x4 = y4)
    (_ : a - b + c + P + T + (x1 + x2 + x3) + x4 = B0 + B1 + (y1 + y2 + y3) + y4) : a - b + c ≤ W := by linarith
  refine fin pos bz t0 p1 p2 p3 p4 ?_
  simp only [S4_add, S4_sub]
  refine S4_congr fun p hp q hq r hr s hs => ?_
  --> p : ℕ;  hp : p < nor;  q : ℕ;  hq : q < nor;  r : ℕ;  hr : r < nor;  s : ℕ;  hs : s < nor  ⊢ (long)
  simp only [zWt, zDD, zZ1, zQQ, KD, GG, gg, γc, Γc, cx, Qr, sgn, io_Ph H hp hr, io_Ph H hp hs, io_Ph H hq hr, io_Ph H hq hs]
  simp only [Nat.reduceAdd, Nat.reduceEqDiff, if_true, if_false, one_ne_zero, OfNat.ofNat_ne_zero]
  ring
end Mu
end
end

-- Module Ons
section
noncomputable section
namespace Mu
open MeasureTheory Finset Numerics QM ComplexConjugate
open scoped Real
variable {ψ : Config 18 → ℝ}

def Fp (M u : ℕ) : Space → ℝ := rp 0 0 (fpa M u) (fce M u)
def Fe (M L : ℕ) : Space → ℝ := lc (nfp M) (fcf M L) (Fp M)
def Fq (m i : ℕ) (x : Space) : ℝ := rh ((fqM m i + fqm m i - m) / 2) x * (Fp (fqM m i) (fqu m i) x * Ax (fqm m i) (fqv m i) x)
def FF (m a : ℕ) : Space → ℝ := lc (nfq m) (fco m a) (Fq m)
def VH : Space → ℝ := lc (nfa 0) fh0 (Fp 0)
theorem fpa_pos (Z : BazN.Facts) (D : SdpN.Facts) {M u} (hM : M < nzb) (hu : u < nfa M) : 0 < fpa M u := by
  obtain ⟨a, b⟩ := (D.2.2.2.2.1.2.2 M hM).2 u hu
  --> a : flv M u < nlev;  b : 0 < fex M u
  have := (Z.1.2 _ a).1; unfold fpa; /-> this : 0 < keA (flv M u)  ⊢ 0 < 2 * keA (flv M u) * fex M u / (2 * keA (flv M u) + fex M u) -/ positivity
theorem rad_Fe (Z : BazN.Facts) (D : SdpN.Facts) {M} (hM : M < nzb) (L) : Rad (Fe M L) :=
  rad_lc _ fun _ hu => .rp _ _ _ (fpa_pos Z D hM (hu.trans_le (D.2.2.2.2.1.2.2 M hM).1))
theorem Fq_pos (H : BasN.Facts) (Z : BazN.Facts) (D : SdpN.Facts) {m i} (hm : m < nsec) (hi : i < nfq m) : 0 < fpa (fqM m i) (fqu m i) + axA (fqm m i) (fqv m i) := by
  obtain ⟨a, b, c, d, -⟩ := D.2.2.2.2.2.2.1 m hm i hi
  --> a : fqM m i < nzb;  b : fqm m i < nsec;  c : fqu m i < nfp (fqM m i);  d : fqv m i < nbo (fqm m i)
  obtain ⟨-, e, f, g⟩ := H.1 _ b
  --> e : nbo (fqm m i) ≤ ngp (fqm m i);  f : ngp (fqm m i) ≤ nax (fqm m i)
  --> g : ∀ i_1 < nax (fqm m i), 0 < axA (fqm m i) i_1
  exact add_pos (fpa_pos Z D a (c.trans_le (D.2.2.2.2.1.2.2 _ a).1)) (g _ (by omega))
theorem rp_mul {a b : ℝ} (h : a + b ≠ 0) (j c d x) : rh j x * (rp 0 0 a c x * rp 0 0 b d x) = gpk a c b d * rp j 0 (a + b) ((a * c + b * d) / (a + b)) x := by
  rw [rp00, rp00, ga_mul h, rp]; /-> ⊢ rh j x * (gpk a c b d * ga (a + b) (pt 0 ((a * c + b * d) / (a + b))) x) = gpk a c b d * (rh j x * (x.ofLp 2 - (a * c + b * d) / (a + b)) ^ 0 * ga (a + b) (pt 0 ((a * c + b * d) / (a + b))) x) -/ ring
theorem rad_Fq (H : BasN.Facts) (Z : BazN.Facts) (D : SdpN.Facts) : Fam nsec nfq Fq := fun m hm i hi => by
  --> ⊢ Rad (Fq m i)
  have := Fq_pos H Z D hm hi
  --> this : 0 < fpa (fqM m i) (fqu m i) + axA (fqm m i) (fqv m i)
  unfold Fq; simp only [Fp, Ax, rp_mul this.ne']; /-> ⊢ Rad fun x => gpk (fpa (fqM m i) (fqu m i)) (fce (fqM m i) (fqu m i)) (axA (fqm m i) (fqv m i)) (axC (fqm m i) (fqv m i)) * rp ((fqM m i + fqm m i - m) / 2) 0 (fpa (fqM m i) (fqu m i) + axA (fqm m i) (fqv m i)) ((fpa (fqM m i) (fqu m i) * fce (fqM m i) (fqu m i) + axA (fqm m i) (fqv m i) * axC (fqm m i) (fqv m i)) / (fpa (fqM m i) (fqu m i) + axA (fqm m i) (fqv m i))) x -/ exact (Rad.rp _ _ _ this).mul _

def cO (u : Space → ℝ) (s : ℕ × ℕ) (a : ℕ) : ℝ := io (φs s (Orb s.2 a)) u
def FinU (u : Space → ℝ) : ℝ := ∑ s ∈ Sec nsec, dot (nbo s.2) (cO u s) fun a => dot (nbo s.2) (zfin s.2 a) (cO u s) + 2 * io (φs s (FF s.2 a)) u

theorem io_Zs {e} (he : e < 2) (s R S u) : io (pa e (Zs s R)) u * io (pa e (Zs s S)) u = znu (sab s) * io (φs (e, sab s) R) u * io (φs (e, sab s) S) u := by
  rw [pa_Zs he, pa_Zs he, io_mul, io_mul, znu, ← zsg_sq s e]; /-> ⊢ zsg s e * io (φs (e, sab s) R) u * (zsg s e * io (φs (e, sab s) S) u) = zsg s e * zsg s e * io (φs (e, sab s) R) u * io (φs (e, sab s) S) u -/ ring

theorem FinU_eq (H : BasN.Facts) (Z : BazN.Facts) (D : SdpN.Facts) {u} (hu : Trial u) : FinU u = ∑ p ∈ range nor, ∑ q ∈ range nor,
    (zh1 p q * ∑ e ∈ range 2, io (pa e (Ph p)) u * io (pa e (Ph q)) u + -2 * ∑ M ∈ range nzb, ∑ L ∈ range (nfe M),
      zalp M L p q * ∑ e ∈ range 2, io (pa e (Ph p)) u * io (pa e fun x => Zs (M + 4) (Fe M L) x * Ph q x) u) := by
  let y (e m i : ℕ) := io (φs (e, m) (Fq m i)) u
  let T (e s a : ℕ) := znu (sab s) * cO u (e, sab s) a * (dot (nbo (sab s)) (fun b => zh1 (opos s a) (opos s b)) (cO u (e, sab s)) + -2 * dot (nfq (sab s)) (fc1 (sab s) (opos s a)) (y e (sab s)))
  trans ∑ e ∈ range 2, ∑ s ∈ range 9, ∑ a ∈ range (nbo (sab s)), T e s a
  --> ⊢ FinU u = ∑ e ∈ range 2, ∑ s ∈ range 9, ∑ a ∈ range (nbo (sab s)), T e s a
  · rw [FinU, sum_Sec _ _ (by simp [dot, cO, io, φs]), sum_comm]; refine rsum fun e _ => ?_
    --> e : ℕ;  x✝ : e < 2
    --> ⊢ (∑ x ∈ range nsec, dot (nbo (e, x).2) (cO u (e, x)) fun a => dot (nbo (e, x).2) (zfin (e, x).2 a) (cO u (e, x)) + 2 * io (φs (e, x) (FF (e, x).2 a)) u) = …
    rw [← sum_fiberwise_of_maps_to (s := range 9) (t := range nsec) (g := sab) fun s hs => by have := D.2.2.2.2.1.1; simp [sab] at *; /-> s : ℕ;  this : 5 ≤ nsec;  x✝ : e ≤ 1;  hs : s < 9  ⊢ s - 4 + (4 - s) < nsec -/ omega]
    --> ⊢ … = ∑ j ∈ range nsec, ∑ i ∈ range 9 with sab i = j, ∑ a ∈ range (nbo (sab i)), T e i a
    refine rsum fun m hm => ?_
    --> m : ℕ;  hm : m < nsec
    --> ⊢ (dot (nbo (e, m).2) (cO u (e, m)) fun a => dot (nbo (e, m).2) (zfin (e, m).2 a) (cO u (e, m)) + 2 * io (φs (e, m) (FF (e, m).2 a)) u) = ∑ i ∈ range 9 with sab i = m, ∑ a ∈ range (nbo (sab i)), T e i a
    simp only [FF, io_φlc _ _ (rad_Fq H Z D m hm) hu, zfin_eq, fco_eq, dot, zfin_raw, fco_raw, ← sum_filter]
    --> ⊢ ∑ x ∈ range (nbo m), cO u (e, m) x * (∑ x_1 ∈ range (nbo m), (∑ a ∈ range 9 with sab a = m, znu m * zh1 (opos a x) (opos a x_1)) * cO u (e, m) x_1 + 2 * ∑ x_1 ∈ range (nfq m), (∑ a ∈ range 9 with sab a = m, -znu m * fc1 m (opos a x) x_1) * io (φs (e, m) (Fq m x_1)) u) = …
    rw [sum_congr (s₁ := {s ∈ range 9 | sab s = m}) (f := fun s => ∑ a ∈ range (nbo (sab s)), T e s a) rfl fun s hs => by simp only [T, (mem_filter.1 hs).2]; rfl, sum_comm]
    --> ⊢ … = ∑ y_1 ∈ range (nbo m), ∑ x ∈ range 9 with sab x = m, znu m * cO u (e, m) y_1 * (dot (nbo m) (fun b => zh1 (opos x y_1) (opos x b)) (cO u (e, m)) + -2 * dot (nfq m) (fc1 m (opos x y_1)) (y e m))
    refine rsum fun a _ => ?_
    --> a : ℕ;  x✝ : a < nbo m
    --> ⊢ cO u (e, m) a * (∑ x ∈ range (nbo m), (∑ a_1 ∈ range 9 with sab a_1 = m, znu m * zh1 (opos a_1 a) (opos a_1 x)) * cO u (e, m) x + 2 * ∑ x ∈ range (nfq m), (∑ a_1 ∈ range 9 with sab a_1 = m, -znu m * fc1 m (opos a_1 a) x) * io (φs (e, m) (Fq m x)) u) = ∑ x ∈ range 9 with sab x = m, znu m * cO u (e, m) a * (dot (nbo m) (fun b => zh1 (opos x a) (opos x b)) (cO u (e, m)) + -2 * dot (nfq m) (fc1 m (opos x a)) (y e m))
    simp only [dot, mul_add, sum_add_distrib, mul_sum, sum_mul, y]; congr 1 <;> rw [sum_comm] <;> sring
  --> ⊢ ∑ e ∈ range 2, ∑ s ∈ range 9, ∑ a ∈ range (nbo (sab s)), T e s a = …
  trans ∑ p ∈ range nor, ∑ e ∈ range 2, T e (osm p) (oki p)
  --> ⊢ … = ∑ p ∈ range nor, ∑ e ∈ range 2, T e (osm p) (oki p)
  · refine Eq.trans (rsum fun e _ => ?_) sum_comm
    --> e : ℕ;  x✝ : e < 2
    --> ⊢ ∑ s ∈ range 9, ∑ a ∈ range (nbo (sab s)), T e s a = ∑ y ∈ range nor, T e (osm y) (oki y)
    simpa using (flat2 (l := fun s => nbo (sab s)) (fun _ => True) (fun p hp _ => H.2.1 p hp) (fun s hs a ha => ⟨trivial, H.2.2.1 s hs a ha⟩) (T e)).symm
  --> ⊢ ∑ p ∈ range nor, ∑ e ∈ range 2, T e (osm p) (oki p) = …
  refine rsum fun p hp => ?_
  --> p : ℕ;  hp : p < nor  ⊢ ∑ e ∈ range 2, T e (osm p) (oki p) = …
  have hm := (H.2.2.2.1 p hp).1
  --> hm : oab p < nsec
  trans ∑ e ∈ range 2, (∑ q ∈ range nor, zh1 p q * (io (pa e (Ph p)) u * io (pa e (Ph q)) u) + -2 * ∑ q ∈ range nor, ∑ M ∈ range nzb, ∑ L ∈ range (nfe M),
      zalp M L p q * (io (pa e (Ph p)) u * io (pa e fun x => Zs (M + 4) (Fe M L) x * Ph q x) u))
  swap; (· simp only [sum2]; simp only [mul_add, sum_add_distrib, ← mul_sum _ _ (-2 : ℝ)]; ring)
  --> ⊢ ∑ e ∈ range 2, T e (osm p) (oki p) = ∑ e ∈ range 2, (∑ q ∈ range nor, zh1 p q * (io (pa e (Ph p)) u * io (pa e (Ph q)) u) + -2 * ∑ q ∈ range nor, ∑ M ∈ range nzb, ∑ L ∈ range (nfe M), zalp M L p q * (io (pa e (Ph p)) u * …))
  refine rsum fun e he => ?_
  --> e : ℕ;  he : e < 2  ⊢ T e (osm p) (oki p) = … + …
  simp only [T, (H.2.1 p hp).2.2]; rw [mul_add, mul_left_comm _ (-2)]; congr 1
  --> ⊢ znu (sab (osm p)) * cO u (e, sab (osm p)) (oki p) * dot (nbo (sab (osm p))) (fun b => zh1 p (opos (osm p) b)) (cO u (e, sab (osm p))) = …
  · rw [dot, orb_sum H (H.2.1 p hp).1 fun q b => zh1 p q * cO u (e, sab (osm p)) b, mul_sum]
    --> ⊢ (∑ i ∈ range nor, … * if osm i = osm p then zh1 p i * cO u (e, sab (osm p)) (oki i) else 0) = …
    refine rsum fun q hq => ?_
    --> q : ℕ;  hq : q < nor
    --> ⊢ (… * if osm q = osm p then zh1 p q * cO u (e, sab (osm p)) (oki q) else 0) = …
    split_ifs with k
    --> k : osm q = osm p  ⊢ … * (zh1 p q * cO u (e, sab (osm p)) (oki q)) = …
    · rw [Ph_eq hp, Ph_eq hq, oab, oab, k, io_Zs he, cO, cO]; /-> ⊢ znu (sab (osm p)) * io (φs (e, sab (osm p)) (Orb (e, sab (osm p)).2 (oki p))) u * (zh1 p q * io (φs (e, sab (osm p)) (Orb (e, sab (osm p)).2 (oki q))) u) = zh1 p q * (znu (sab (osm p)) * io (φs (e, sab (osm p)) (Orb (sab (osm p)) (oki p))) u * io (φs (e, sab (osm p)) (Orb (sab (osm p)) (oki q))) u) -/ ring
    --> k : ¬osm q = osm p
    --> ⊢ znu (sab (osm p)) * cO u (e, sab (osm p)) (oki p) * 0 = zh1 p q * (io (pa e (Ph p)) u * io (pa e (Ph q)) u)
    · simp [zh1, k]
  --> ⊢ -2 * (znu (sab (osm p)) * cO u (e, sab (osm p)) (oki p) * dot (nfq (sab (osm p))) (fc1 (sab (osm p)) p) (y e (sab (osm p)))) = …
  congr 1
  --> ⊢ znu (sab (osm p)) * cO u (e, sab (osm p)) (oki p) * dot (nfq (sab (osm p))) (fc1 (sab (osm p)) p) (y e (sab (osm p))) = ∑ q ∈ range nor, ∑ M ∈ range nzb, ∑ L ∈ range (nfe M), zalp M L p q * (io (pa e (Ph p)) u * io (pa e fun x => Zs (M + 4) (Fe M L) x * Ph q x) u)
  simp only [dot, fc1, sum_mul (range nor)]; rw [sum_comm, mul_sum, ← oab]; refine rsum fun q hq => ?_
  --> q : ℕ;  hq : q < nor
  --> ⊢ znu (oab p) * cO u (e, oab p) (oki p) * ∑ x ∈ range (nfq (oab p)), (if fqM (oab p) x = zbl 0 p q ∧ fqm (oab p) x = oab q then (∑ L ∈ range (nfe (fqM (oab p) x)), alpD (fqM (oab p) x) (zps 0 p q) L * fcf (fqM (oab p) x) L (fqu (oab p) x)) * orbC (oab q) (oki q) (fqv (oab p) x) else 0) * y e (oab p) x = …
  simp only [zalp, ite_mul, zero_mul, sum_ite_irrel, sum_const_zero, sum_ite_eq, mem_range]
  --> ⊢ (… * ∑ x ∈ range (nfq (oab p)), if … then … * y e (oab p) x else 0) = if zbl 0 p q < nzb then ∑ x ∈ range (nfe (zbl 0 p q)), alpD (zbl 0 p q) (zps 0 p q) x * (io (pa e (Ph p)) u * io (pa e fun x_1 => Zs (zbl 0 p q + 4) (Fe (zbl 0 p q) x) x_1 * Ph q x_1) u) else 0
  have F := D.2.2.2.2.2.2.1 _ hm
  --> F : ∀ i < nfq (oab p), fqM (oab p) i < nzb ∧ fqm (oab p) i < nsec ∧ fqu (oab p) i < nfp (fqM (oab p) i) ∧ fqv (oab p) i < nbo (fqm (oab p) i) ∧ fqp (oab p) (fqM (oab p) i) (fqm (oab p) i) (fqu (oab p) i) (fqv (oab p) i) = i
  have rel := D.1 0 (by simp) p hp q hq
  --> rel : nzb ≤ zbl 0 p q ∨ zps 0 p q < zsz 0 (zbl 0 p q) ∧ 1 ≤ isO p + isO q ∧ (0 ≠ 0 ∨ osm p = zbl 0 p q + osm q) ∧ (0 = 0 ∨ osm p + osm q = zbl 0 p q + 8)
  generalize zbl 0 p q = M at *
  --> M : ℕ
  --> rel : nzb ≤ M ∨ zps 0 p q < zsz 0 M ∧ 1 ≤ isO p + isO q ∧ (0 ≠ 0 ∨ osm p = M + osm q) ∧ (0 = 0 ∨ osm p + osm q = M + 8)
  --> ⊢ (… * ∑ x ∈ range (nfq (oab p)), if fqM (oab p) x = M ∧ fqm (oab p) x = oab q then … else 0) = if M < nzb then ∑ x ∈ range (nfe M), alpD M (zps 0 p q) x * (io (pa e (Ph p)) u * io (pa e fun x_1 => Zs (M + 4) (Fe M x) x_1 * Ph q x_1) u) else 0
  split_ifs with hM; swap
  --> hM : ¬M < nzb
  --> ⊢ (znu (oab p) * cO u (e, oab p) (oki p) * ∑ x ∈ range (nfq (oab p)), if fqM (oab p) x = M ∧ fqm (oab p) x = oab q then (∑ L ∈ range (nfe (fqM (oab p) x)), alpD (fqM (oab p) x) (zps 0 p q) L * fcf (fqM (oab p) x) L (fqu (oab p) x)) * orbC (oab q) (oki q) (fqv (oab p) x) * y e (oab p) x else 0) = 0
  · rw [sum_eq_zero fun i hi => if_neg (by have := (F i (mem_range.1 hi)).1; omega), mul_zero]
  --> hM : M < nzb
  --> ⊢ (znu (oab p) * cO u (e, oab p) (oki p) * ∑ x ∈ range (nfq (oab p)), if fqM (oab p) x = M ∧ fqm (oab p) x = oab q then (∑ L ∈ range (nfe (fqM (oab p) x)), alpD (fqM (oab p) x) (zps 0 p q) L * fcf (fqM (oab p) x) L (fqu (oab p) x)) * orbC (oab q) (oki q) (fqv (oab p) x) * y e (oab p) x else 0) = ∑ x ∈ range (nfe M), alpD M (zps 0 p q) x * (io (pa e (Ph p)) u * io (pa e fun x_1 => Zs (M + 4) (Fe M x) x_1 * Ph q x_1) u)
  have rel : osm p = M + osm q := by omega
  have hk := (H.2.2.2.1 q hq).1
  --> hk : oab q < nsec
  have op : oab p = osm p - 4 + (4 - osm p) := rfl
  have oq : oab q = osm q - 4 + (4 - osm q) := rfl
  let R (a b : ℕ) (x : Space) := rh ((M + oab q - oab p) / 2) x * (Fp M a x * Ax (oab q) b x)
  have hR (a) (ha : a < nfp M) (b) (hb : b < nbo (oab q)) : Rad (R a b) := by
    obtain ⟨-, e, f, g⟩ := H.1 _ hk
    --> he : e✝ < 2;  e : nbo (oab q) ≤ ngp (oab q);  f : ngp (oab q) ≤ nax (oab q)
    --> g : ∀ i < nax (oab q), 0 < axA (oab q) i
    have := add_pos (fpa_pos Z D hM (ha.trans_le (D.2.2.2.2.1.2.2 _ hM).1)) (g b (by omega))
    --> this : 0 < fpa M a + axA (oab q) b
    simp only [R, Fp, Ax, rp_mul this.ne']; /-> ⊢ Rad fun x => gpk (fpa M a) (fce M a) (axA (oab q) b) (axC (oab q) b) * rp ((M + oab q - oab p) / 2) 0 (fpa M a + axA (oab q) b) ((fpa M a * fce M a + axA (oab q) b * axC (oab q) b) / (fpa M a + axA (oab q) b)) x -/ exact (Rad.rp _ _ _ this).mul _
  have pr (L : ℕ) : (fun x => Zs (M + 4) (Fe M L) x * Ph q x) = Zs (osm p) (lc (nfp M) (fcf M L) fun a => lc (nbo (oab q)) (orbC (oab q) (oki q)) (R a)) := by
    ext x
    --> x : Space  ⊢ Zs (M + 4) (Fe M L) x * Ph q x = Zs (osm p) … x
    have : ze x ^ (M + 4 - 4) * conj (ze x) ^ (4 - (M + 4)) * (ze x ^ (osm q - 4) * conj (ze x) ^ (4 - osm q)) = ze x ^ (osm p - 4) * conj (ze x) ^ (4 - osm p) * rh ((M + oab q - oab p) / 2) x := by
      rw [rh, cnorm, mul_mul_mul_comm, mul_mul_mul_comm (ze x ^ (osm p - 4))]; simp only [← pow_add]; /-> ⊢ ze x ^ (M + 4 - 4 + (osm q - 4)) * (starRingEnd ℂ) (ze x) ^ (4 - (M + 4) + (4 - osm q)) = ze x ^ (osm p - 4 + (M + oab q - oab p) / 2) * (starRingEnd ℂ) (ze x) ^ (4 - osm p + (M + oab q - oab p) / 2) -/ congr 2 <;> omega
    have k : lc (nfp M) (fcf M L) (fun a => lc (nbo (oab q)) (orbC (oab q) (oki q)) (R a)) x = rh ((M + oab q - oab p) / 2) x * (Fe M L x * Orb (oab q) (oki q) x) := by
      simp only [Orb_eq H hq, Fe, lc, sum_mul_sum, R]; simp only [mul_sum]; /-> ⊢ ∑ x_1 ∈ range (nfp M), ∑ i ∈ range (nbo (oab q)), fcf M L x_1 * (orbC (oab q) (oki q) i * (rh ((M + oab q - oab p) / 2) x * (Fp M x_1 x * Ax (oab q) i x))) = ∑ x_1 ∈ range (nfp M), ∑ i ∈ range (nbo (oab q)), rh ((M + oab q - oab p) / 2) x * (fcf M L x_1 * Fp M x_1 x * (orbC (oab q) (oki q) i * Ax (oab q) i x)) -/ sring
    simp only [Ph_eq hq, Zs, k, Complex.ofReal_mul]; /-> ⊢ ze x ^ (M + 4 - 4) * (starRingEnd ℂ) (ze x) ^ (4 - (M + 4)) * ↑(Fe M L x) * (ze x ^ (osm q - 4) * (starRingEnd ℂ) (ze x) ^ (4 - osm q) * ↑(Orb (oab q) (oki q) x)) = ze x ^ (osm p - 4) * (starRingEnd ℂ) (ze x) ^ (4 - osm p) * (↑(rh ((M + oab q - oab p) / 2) x) * (↑(Fe M L x) * ↑(Orb (oab q) (oki q) x))) -/ linear_combination (Fe M L x * Orb (oab q) (oki q) x) * this
  have fl := flat2 (n := nfq (oab p)) (k := nfp M) (l := fun _ => nbo (oab q)) (A := fqu (oab p)) (B := fqv (oab p)) (pos := fqp (oab p) M (oab q))
    (fun i => fqM (oab p) i = M ∧ fqm (oab p) i = oab q) (fun i hi k => by have := F i hi; rw [k.1, k.2] at this; /-> i : ℕ;  hi : i < nfq (oab p);  k : fqM (oab p) i = M ∧ fqm (oab p) i = oab q;  this : M < nzb ∧ oab q < nsec ∧ fqu (oab p) i < nfp M ∧ fqv (oab p) i < nbo (oab q) ∧ fqp (oab p) M (oab q) (fqu (oab p) i) (fqv (oab p) i) = i  ⊢ fqu (oab p) i < nfp M ∧ fqv (oab p) i < nbo (oab q) ∧ fqp (oab p) M (oab q) (fqu (oab p) i) (fqv (oab p) i) = i -/ exact this.2.2)
    ((D.2.2.2.2.2.2.2.1 _ hm M hM _ hk).resolve_left (not_not.2 ⟨Nat.zero_lt_of_lt (H.2.1 p hp).2.1, by omega⟩))
    fun a b => (∑ L ∈ range (nfe M), alpD M (zps 0 p q) L * fcf M L a) * orbC (oab q) (oki q) b * io (φs (e, oab p) (R a b)) u
  --> fl : (∑ i ∈ range (nfq (oab p)), if fqM (oab p) i = M ∧ fqm (oab p) i = oab q then (∑ L ∈ range (nfe M), alpD M (zps 0 p q) L * fcf M L (fqu (oab p) i)) * orbC (oab q) (oki q) (fqv (oab p) i) * io (φs (e, oab p) (R (fqu (oab p) i) (fqv (oab p) i))) u else 0) = ∑ a ∈ range (nfp M), ∑ b ∈ range (nbo (oab q)), (∑ L ∈ range (nfe M), alpD M (zps 0 p q) L * fcf M L a) * orbC (oab q) (oki q) b * io (φs (e, oab p) (R a b)) u
  refine (congrArg _ (Eq.trans (rsum fun i _ => ite_congr rfl (fun k => by simp only [y]; unfold Fq; rw [k.1, k.2]) fun _ => rfl) fl)).trans ?_
  --> ⊢ … * ∑ a ∈ range (nfp M), ∑ b ∈ range (nbo (oab q)), (∑ L ∈ range (nfe M), alpD M (zps 0 p q) L * fcf M L a) * orbC (oab q) (oki q) b * io (φs (e, oab p) (R a b)) u = …
  simp only [pr, Ph_eq hp, io_Zs he, ← oab.eq_1, io_φlc _ _ (fun a ha => rad_lc _ (hR a ha)) hu, dot, mul_sum]
  --> ⊢ ∑ x ∈ range (nfp M), ∑ i ∈ range (nbo (oab q)), … * ((∑ L ∈ range (nfe M), alpD M (zps 0 p q) L * fcf M L x) * orbC (oab q) (oki q) i * io (φs (e, oab p) (R x i)) u) = ∑ x ∈ range (nfe M), ∑ i ∈ range (nfp M), alpD M (zps 0 p q) x * (znu (oab p) * io (φs (e, oab p) (Orb (oab p) (oki p))) u * (fcf M x i * io (φs (e, oab p) (lc (nbo (oab q)) (orbC (oab q) (oki q)) (R i))) u))
  rw [sum_comm (s := range (nfe M))]; refine rsum fun a ha => ?_
  --> a : ℕ;  ha : a < nfp M
  --> ⊢ ∑ i ∈ range (nbo (oab q)), … * ((∑ L ∈ range (nfe M), alpD M (zps 0 p q) L * fcf M L a) * orbC (oab q) (oki q) i * io (φs (e, oab p) (R a i)) u) = ∑ x ∈ range (nfe M), alpD M (zps 0 p q) x * (… * (fcf M x a * io (φs (e, oab p) (lc (nbo (oab q)) (orbC (oab q) (oki q)) (R a))) u))
  simp only [io_φlc _ _ (hR a ha) hu, dot, mul_sum, sum_mul, cO]; rw [sum_comm]; /-> ⊢ ∑ y ∈ range (nfe M), ∑ x ∈ range (nbo (oab q)), … * (alpD M (zps 0 p q) y * fcf M y a * orbC (oab q) (oki q) x * io (φs (e, oab p) (R a x)) u) = ∑ x ∈ range (nfe M), ∑ i ∈ range (nbo (oab q)), alpD M (zps 0 p q) x * (znu (oab p) * io (φs (e, oab p) (Orb (oab p) (oki p))) u * (fcf M x a * (orbC (oab q) (oki q) i * io (φs (e, oab p) (R a i)) u))) -/ sring

theorem sdp (H : BasN.Facts) (Z : BazN.Facts) (D : SdpN.Facts) (h : St ψ) : ∃ A, L1 ψ FinU A ∧ ∀ k : ℕ → ℕ → ℕ → ℝ, A - zconst * nn ψ ≤
    (∑ i, ∑ j ∈ Iio i, ∫ x : Config 18, ws ‖x i - x j‖ * ψ x ^ 2) +
      ∑ M ∈ range nzb, ∑ L ∈ range (nfe M), ∑ e ∈ range 2, zcM M * ∫ x, (∑ i, pa e (Zs (M + 4) (Fe M L)) (x i) - k M L e) ^ 2 * ψ x ^ 2 := by
  have c := cr_Ph H
  --> c : ∀ (p : ℕ), CR (Ph p)
  refine ⟨_, (L1.sum (range nor) fun p _ => L1.sum (range nor) fun q _ => ((L1.sum (range 2) fun e _ => l1_γ h ((c p).pa e) ((c q).pa e)).mul (zh1 p q)).add
    ((L1.sum (range nzb) fun M hM => L1.sum (range (nfe M)) fun L _ => (l1_U h ((rad_Fe Z D (mem_range.1 hM) L).cr (M + 4)) (c p) (c q)).mul (zalp M L p q)).mul (-2))).congr
    (fun u hu => FinU_eq H Z D hu.trial) rfl h, fun k => ?_⟩
  --> k : ℕ → ℕ → ℕ → ℝ
  --> ⊢ ∑ a ∈ range nor, ∑ a_1 ∈ range nor, (zh1 a a_1 * ∑ a_2 ∈ range 2, γr ψ (pa a_2 (Ph a)) (pa a_2 (Ph a_1)) + -2 * ∑ a_2 ∈ range nzb, ∑ a_3 ∈ range (nfe a_2), zalp a_2 a_3 a a_1 * Uq (Zs (a_2 + 4) (Fe a_2 a_3)) (Ph a) (Ph a_1) (γr ψ)) - zconst * nn ψ ≤ …
  have B := H.2.2.2.1
  --> B : ∀ p < nor, oab p < nsec ∧ obar p < nor ∧ obar (obar p) = p ∧ osm (obar p) + osm p = 8 ∧ oki (obar p) = oki p ∧ isO (obar p) = isO p
  have cjb (p : ℕ) (hp : p < nor) : Ph (obar p) = cj (Ph p) := by
    obtain ⟨-, a, -, b, c, -⟩ := B p hp
    --> a : obar p < nor;  b : osm (obar p) + osm p = 8;  c : oki (obar p) = oki p
    rw [Ph_eq a, Ph_eq hp, c, show oab (obar p) = oab p by simp only [oab, sab]; omega]; ext x
    --> x : Space  ⊢ Zs (osm (obar p)) (Orb (oab p) (oki p)) x = cj (Zs (osm p) (Orb (oab p) (oki p))) x
    simp only [Zs, cj, map_mul, map_pow, Complex.conj_conj, Complex.conj_ofReal, show osm (obar p) - 4 = 4 - osm p by omega, show 4 - osm (obar p) = osm p - 4 by omega]; ring
  have u := rsum_le (n := nzb) fun M hM => rsum_le (n := nfe M) fun L hL => uncert h ((rad_Fe Z D hM L).cr (M + 4)) (range nor ×ˢ range nor) (fun a => Ph a.1) (fun a => Ph a.2)
    (fun _ => c _) (fun _ => c _) (fun a => zalp M L a.1 a.2) (fun a => (obar a.2, obar a.1)) (fun a ha => by
      --> M : ℕ;  hM : M < nzb;  L : ℕ;  hL : L < nfe M;  a : ℕ × ℕ;  ha : a ∈ range nor ×ˢ range nor
      --> ⊢ (obar a.2, obar a.1) ∈ range nor ×ˢ range nor ∧ (obar (obar a.2, obar a.1).2, obar (obar a.2, obar a.1).1) = a ∧ zalp M L (obar a.2, obar a.1).1 (obar a.2, obar a.1).2 = -zalp M L a.1 a.2 ∧ Ph (obar a.2, obar a.1).1 = cj (Ph a.2) ∧ Ph (obar a.2, obar a.1).2 = cj (Ph a.1)
      simp only [mem_product, mem_range] at ha ⊢
      --> ha : a.1 < nor ∧ a.2 < nor
      --> ⊢ (obar a.2 < nor ∧ obar a.1 < nor) ∧ (obar (obar a.1), obar (obar a.2)) = a ∧ zalp M L (obar a.2) (obar a.1) = -zalp M L a.1 a.2 ∧ Ph (obar a.2) = cj (Ph a.2) ∧ Ph (obar a.1) = cj (Ph a.1)
      simp only [B _ ha.1, B _ ha.2, cjb _ ha.1, cjb _ ha.2, D.2.1 M hM L hL _ ha.1 _ ha.2, and_self]) (k M L) (c := zcM M) (by unfold zcM; /-> M : ℕ;  hM : M < nzb;  L : ℕ;  hL : L < nfe M  ⊢ 0 < if M = 0 then 1 / 2 else 1 -/ positivity)
  refine le_trans (le_of_eq ?_) (add_le_add (sdp_core H Z D h) u)
  simp only [zAA, sum_mul, ← S4_sum]
  simp only [sum_product, sum_sub_distrib, sum_add_distrib, ← mul_sum _ _ (-2 : ℝ), S4, sum2, gg, γc]
  rw [sum_congr rfl fun p _ => sum_comm (s := range nor) (t := range nzb), sum_comm (s := range nor) (t := range nzb)]
  simp only [sum_comm (s := range nor) (t := range (nfe _))]; ring

theorem ga_comm (a x y) : ga a x y = ga a y x := by rw [ga, norm_sub_rev, ga]
theorem hi_gg {a : ℝ} (ha : 0 < a) (x y : Space) : HI (fun t => ga (2 * a) x t * ga (2 * a) y t) (π / (4 * a) * √(π / (4 * a)) * ga a y x) := by
  have z : pt 0 0 = 0 := by ext i; /-> i : Fin 3  ⊢ (pt 0 0).ofLp i = WithLp.ofLp 0 i -/ fin_cases i <;> rfl
  refine ((hi_conv (g := 2 * a) (q := 2 * a) (by linarith) 0 0 0 (x - y)).re.shift y).congr (fun t => by simp [cp, z, ga, -Complex.ofReal_exp]) ?_
  --> ⊢ π / (4 * a) * √(π / (4 * a)) * ga a y x = (∑ k ∈ range (min 0 0 + 1), ↑(π / (2 * a + 2 * a) * √(π / (2 * a + 2 * a)) * (bino 0 k * bino 0 k * fact k * (1 / (2 * a + 2 * a)) ^ k) * (2 * a / (2 * a + 2 * a)) ^ (0 - k + (0 - k))) * cp (0 - k) (0 - k) (2 * a * (2 * a) / (2 * a + 2 * a)) 0 (x - y)).re
  rw [show 2 * a * (2 * a) / (2 * a + 2 * a) = a by field_simp; ring, show 2 * a + 2 * a = 4 * a by ring]
  --> ⊢ … = (∑ k ∈ range (min 0 0 + 1), ↑(π / (4 * a) * √(π / (4 * a)) * (bino 0 k * bino 0 k * fact k * (1 / (4 * a)) ^ k) * (2 * a / (4 * a)) ^ (0 - k + (0 - k))) * cp (0 - k) (0 - k) a 0 (x - y)).re
  simp only [min_self, zero_add, sum_range_one, Complex.re_ofReal_mul]; /-> ⊢ … = π / (4 * a) * √(π / (4 * a)) * (bino 0 0 * bino 0 0 * fact 0 * (1 / (4 * a)) ^ 0) * (2 * a / (4 * a)) ^ (0 - 0 + (0 - 0)) * (cp (0 - 0) (0 - 0) a 0 (x - y)).re -/ simp [cp, z, ga, bino, fact, -Complex.ofReal_exp]

theorem io_conv (Z : BazN.Facts) (D : SdpN.Facts) {M u} (hM : M < nzb) (hu : u < nfa M) (e x) :
    io (φs (e, M) (rp 0 0 (fex M u) (fce M u))) (ga (2 * keA (flv M u)) x) = fpk M u * φs (e, M) (Fp M u) x ∧ 0 < fpk M u := by
  obtain ⟨a, b⟩ := (D.2.2.2.2.1.2.2 M hM).2 u hu
  --> a : flv M u < nlev;  b : 0 < fex M u
  have := (Z.1.2 _ a).1
  --> this : 0 < keA (flv M u)
  refine ⟨((((hi_conv (g := 2 * keA (flv M u)) (q := fex M u) (by linarith) M 0 (fce M u) x).mul (om e)).re.mul (sq2 M)).congr (fun t => ?_) ?_).2, by unfold fpk cpi; /-> ⊢ 0 < π / (2 * keA (flv M u) + fex M u) * √(π / (2 * keA (flv M u) + fex M u)) * (2 * keA (flv M u) / (2 * keA (flv M u) + fex M u)) ^ M -/ positivity⟩
  --> t : Space
  --> ⊢ φs (e, M) (rp 0 0 (fex M u) (fce M u)) t * ga (2 * keA (flv M u)) x t = sq2 M * (om e * (↑(ga (2 * keA (flv M u)) x t) * cp M 0 (fex M u) (fce M u) t)).re
  · simp [φs, Th, part, cp, rp00]; /-> ⊢ sq2 M * ((om e).re * (ze t ^ M).re - (om e).im * (ze t ^ M).im) * ga (fex M u) (pt 0 (fce M u)) t * ga (2 * keA (flv M u)) x t = sq2 M * ((om e).re * (ga (2 * keA (flv M u)) x t * ((ze t ^ M).re * ga (fex M u) (pt 0 (fce M u)) t)) - (om e).im * (ga (2 * keA (flv M u)) x t * ((ze t ^ M).im * ga (fex M u) (pt 0 (fce M u)) t))) -/ ring
  --> ⊢ fpk M u * φs (e, M) (Fp M u) x = sq2 M * (om e * ∑ k ∈ range (min M 0 + 1), ↑(π / (2 * keA (flv M u) + fex M u) * √(π / (2 * keA (flv M u) + fex M u)) * (bino M k * bino 0 k * fact k * (1 / (2 * keA (flv M u) + fex M u)) ^ k) * (2 * keA (flv M u) / (2 * keA (flv M u) + fex M u)) ^ (M - k + (0 - k))) * cp (M - k) (0 - k) (2 * keA (flv M u) * fex M u / (2 * keA (flv M u) + fex M u)) (fce M u) x).re
  · simp only [_root_.min_zero, zero_add, sum_range_one, mul_left_comm (om e), Complex.re_ofReal_mul]
    --> ⊢ fpk M u * φs (e, M) (Fp M u) x = sq2 M * (… * (bino M 0 * bino 0 0 * fact 0 * (1 / (2 * keA (flv M u) + fex M u)) ^ 0) * … ^ (M - 0 + (0 - 0)) * (om e * cp (M - 0) (0 - 0) … (fce M u) x).re)
    simp [φs, Th, part, cp, rp00, Fp, fpk, fpa, bino, fact, cpi]; ring

theorem onsager (Z : BazN.Facts) (D : SdpN.Facts) : ∃ b : ℕ × ℕ → ℕ → ℝ, (∀ L, b (1, 0) L = 0) ∧ ∀ (q : Fin 19 → ℝ) (x : Config 19),
    ∑ i, q i * VH (x i) - fhh / 2 + (∑ s ∈ Sec nzb, ∑ L ∈ range (nfe s.2), (∑ i, q i * φs s (Fe s.2 L) (x i) - b s L) ^ 2) / 2 ≤
      (∑ i, ∑ j, q i * q j * Kf ‖x i - x j‖) / 2 := by
  let h0 (s : ℕ × ℕ) (u : ℕ) := if s = (0, 0) then fh0 u else 0
  let b (s : ℕ × ℕ) (L : ℕ) := ∑ u ∈ range (nfa s.2), ∑ v ∈ range (nfa s.2), (h0 s u * fgr s.2 u v / 2 * fcz s.2 L v + h0 s v * fgr s.2 u v / 2 * fcz s.2 L u)
  refine ⟨b, by simp [b, h0], fun q x => ?_⟩
  --> q : Fin 19 → ℝ;  x : Config 19
  have F := D.2.2.2.2.1.2.2
  --> F : ∀ M < nzb, nfp M ≤ nfa M ∧ ∀ u < nfa M, flv M u < nlev ∧ 0 < fex M u
  let y (s : ℕ × ℕ) (L : ℕ) := ∑ i, q i * φs s (Fe s.2 L) (x i) - b s L
  let w (s : ℕ × ℕ) (u : ℕ) := dot (nfe s.2) (fun L => fcz s.2 L u) (y s)
  let l (s : ℕ × ℕ) (u : ℕ) := h0 s u + w s u
  let d (s : ℕ × ℕ) (u : ℕ) := ∑ i, q i * φs s (Fp s.2 u) (x i)
  have fam : Fam nzb nfa fun M u => rp 0 0 (fex M u) (fce M u) := fun M hM u hu => .rp _ _ _ ((F M hM).2 u hu).2
  let c (j : ℕ) (s : ℕ × ℕ) (u : ℕ) := if flv s.2 u = j then l s u / fpk s.2 u else 0
  have lev (j : ℕ) (hj : j < nlev) : ∑ s ∈ Sec nzb, (2 * ∑ u ∈ range (nfa s.2), (if flv s.2 u = j then l s u * d s u else 0) -
      ∑ u ∈ range (nfa s.2), if flv s.2 u = j then ∑ v ∈ range (nfa s.2), l s u * fgr s.2 u v * l s v else 0) ≤ ∑ i, ∑ k, q i * q k * (keC j * ga (keA j) (x k) (x i)) := by
    obtain ⟨a0, c0⟩ := Z.1.2 j hj
    --> a0 : 0 < keA j;  c0 : 0 < keC j
    have w0 : 0 < kew j := by unfold kew cpi; /-> ⊢ 0 < keC j / (π / (4 * keA j) * √(π / (4 * keA j))) -/ positivity
    have tg (i : Fin 19) := trial_ga (a := 2 * keA j) (by positivity) (x i)
    --> tg : ∀ (i : Fin 19), Trial (ga (2 * keA j) (x i))
    have tD : Trial fun t => ∑ i, q i * ga (2 * keA j) (x i) t := by fun_prop
    have i1 := (HI.sum univ fun i _ => HI.sum univ fun k _ => (hi_gg a0 (x i) (x k)).mul (q i * q k)).mul (kew j)
    --> i1 : HI (fun x_1 => kew j * ∑ i, ∑ i_1, q i * q i_1 * (ga (2 * keA j) (x i) x_1 * ga (2 * keA j) (x i_1) x_1)) (kew j * ∑ i, ∑ i_1, q i * q i_1 * (π / (4 * keA j) * √(π / (4 * keA j)) * ga (keA j) (x i_1) (x i)))
    have i2 := ((hi_io (fam.trial (c j)) tD).mul 2).add ((hi_io (fam.trial (c j)) (fam.trial (c j))).mul (-1 / kew j))
    have := integral_mono i2.1 i1.1 fun t => by
      --> t : Space
      --> ⊢ 2 * (cb nzb nfa (fun M u => rp 0 0 (fex M u) (fce M u)) (c j) t * ∑ i, q i * ga (2 * keA j) (x i) t) + -1 / kew j * (cb nzb nfa (fun M u => rp 0 0 (fex M u) (fce M u)) (c j) t * cb nzb nfa (fun M u => rp 0 0 (fex M u) (fce M u)) (c j) t) ≤ kew j * ∑ i, ∑ i_1, q i * q i_1 * (ga (2 * keA j) (x i) t * ga (2 * keA j) (x i_1) t)
      have : ∑ i, ∑ k, q i * q k * (ga (2 * keA j) (x i) t * ga (2 * keA j) (x k) t) = (∑ i, q i * ga (2 * keA j) (x i) t) ^ 2 := by rw [sq, sum_mul_sum]; /-> ⊢ … = ∑ i, ∑ j_1, q i * ga (2 * keA j) (x i) t * (q j_1 * ga (2 * keA j) (x j_1) t) -/ sring
      simp only [this]; /-> ⊢ … ≤ kew j * (∑ i, q i * ga (2 * keA j) (x i) t) ^ 2 -/ linear_combination amgm w0 (∑ i, q i * ga (2 * keA j) (x i) t) (-cb nzb nfa (fun M u => rp 0 0 (fex M u) (fce M u)) (c j) t)
    --> this : ∫ (x_1 : Space), 2 * (cb nzb nfa (fun M u => rp 0 0 (fex M u) (fce M u)) (c j) x_1 * ∑ i, q i * ga (2 * keA j) (x i) x_1) + -1 / kew j * (cb nzb nfa (fun M u => rp 0 0 (fex M u) (fce M u)) (c j) x_1 * cb nzb nfa (fun M u => rp 0 0 (fex M u) (fce M u)) (c j) x_1) ≤ ∫ (x_1 : Space), kew j * ∑ i, ∑ i_1, q i * q i_1 * (ga (2 * keA j) (x i) x_1 * ga (2 * keA j) (x i_1) x_1)
    rw [i1.2, i2.2, fam.io _ tD, fam.gram] at this
    --> this : (2 * ∑ s ∈ Sec nzb, dot (nfa s.2) (c j s) fun i => io (φs s (rp 0 0 (fex s.2 i) (fce s.2 i))) fun t => ∑ i, q i * ga (2 * keA j) (x i) t) + -1 / kew j * ∑ s ∈ Sec nzb, quad (nfa s.2) (fun i j => ip s.2 (rp 0 0 (fex s.2 i) (fce s.2 i)) (rp 0 0 (fex s.2 j) (fce s.2 j))) (c j s) ≤ kew j * ∑ i, ∑ i_1, q i * q i_1 * (π / (4 * keA j) * √(π / (4 * keA j)) * ga (keA j) (x i_1) (x i))
    refine le_of_eq_of_le ?_ (this.trans_eq (Eq.symm ?_))
    --> ⊢ … = (2 * ∑ s ∈ Sec nzb, dot (nfa s.2) (c j s) fun i => io (φs s (rp 0 0 (fex s.2 i) (fce s.2 i))) fun t => ∑ i, q i * ga (2 * keA j) (x i) t) + -1 / kew j * ∑ s ∈ Sec nzb, quad (nfa s.2) (fun i j => ip s.2 (rp 0 0 (fex s.2 i) (fce s.2 i)) (rp 0 0 (fex s.2 j) (fce s.2 j))) (c j s)
    · rw [mul_sum, mul_sum, ← sum_add_distrib]; refine sum_congr rfl fun s hs => ?_
      --> s : ℕ × ℕ;  hs : s ∈ Sec nzb  ⊢ … = (2 * …) + -1 / kew j * …
      have hM := (mem_Sec.1 hs).2
      --> hM : s.2 < nzb
      rw [sub_eq_add_neg]; congr 1
      --> ⊢ (2 * ∑ u ∈ range (nfa s.2), if flv s.2 u = j then l s u * d s u else 0) = 2 * dot (nfa s.2) (c j s) fun i => io (φs s (rp 0 0 (fex s.2 i) (fce s.2 i))) fun t => ∑ i, q i * ga (2 * keA j) (x i) t
      · refine congrArg _ (rsum fun u hu => ?_)
        --> u : ℕ;  hu : u < nfa s.2  ⊢ (if flv s.2 u = j then l s u * d s u else 0) = c j s u * (fun i => …) u
        simp only [c]; split_ifs with k; swap; /-> k : ¬flv s.2 u = j  ⊢ 0 = 0 * io (φs s (rp 0 0 (fex s.2 u) (fce s.2 u))) fun t => ∑ i, q i * ga (2 * keA j) (x i) t -/ simp
        --> k : flv s.2 u = j  ⊢ l s u * d s u = l s u / fpk s.2 u * io (φs s (rp 0 0 (fex s.2 u) (fce s.2 u))) …
        subst k; rw [io_comm, io_sum _ _ (fun i _ => tg i) ((fam _ hM u hu).φ s)]
        --> hj : flv s.2 u < nlev;  a0 : 0 < keA (flv s.2 u);  c0 : 0 < keC (flv s.2 u);  w0 : 0 < kew (flv s.2 u)
        --> tg : ∀ (i : Fin 19), Trial (ga (2 * keA (flv s.2 u)) (x i))
        --> tD : Trial fun t => ∑ i, q i * ga (2 * keA (flv s.2 u)) (x i) t
        --> i1 : HI (fun x_1 => kew (flv s.2 u) * ∑ i, ∑ i_1, q i * q i_1 * (ga (2 * keA (flv s.2 u)) (x i) x_1 * ga (2 * keA (flv s.2 u)) (x i_1) x_1)) (kew (flv s.2 u) * ∑ i, ∑ i_1, q i * q i_1 * (π / (4 * keA (flv s.2 u)) * √(π / (4 * keA (flv s.2 u))) * ga (keA (flv s.2 u)) (x i_1) (x i)))
        --> ⊢ l s u * d s u = l s u / fpk s.2 u * ∑ i, q i * io (ga (2 * keA (flv s.2 u)) (x i)) (φs s ((fun M u => rp 0 0 (fex M u) (fce M u)) s.2 u))
        simp only [io_comm (ga _ _), fun x => (io_conv Z D hM hu s.1 x).1, d, mul_sum]
        --> ⊢ ∑ i, l s u * (q i * φs s (Fp s.2 u) (x i)) = ∑ i, l s u / fpk s.2 u * (q i * (fpk s.2 u * φs (s.1, s.2) (Fp s.2 u) (x i)))
        have := (io_conv Z D hM hu 0 0).2
        --> this : 0 < fpk s.2 u
        exact sum_congr rfl fun _ _ => by field_simp
      --> ⊢ (-∑ u ∈ range (nfa s.2), if flv s.2 u = j then ∑ v ∈ range (nfa s.2), l s u * fgr s.2 u v * l s v else 0) = -1 / kew j * quad (nfa s.2) (fun i j => ip s.2 (rp 0 0 (fex s.2 i) (fce s.2 i)) (rp 0 0 (fex s.2 j) (fce s.2 j))) (c j s)
      · rw [quad, mul_sum, ← sum_neg_distrib]; refine rsum fun u hu => ?_
        --> u : ℕ;  hu : u < nfa s.2
        --> ⊢ (-…) = -1 / kew j * ∑ j_1 ∈ range (nfa s.2), c j s u * ip s.2 (rp 0 0 (fex s.2 u) (fce s.2 u)) (rp 0 0 (fex s.2 j_1) (fce s.2 j_1)) * c j s j_1
        simp only [c]; split_ifs with k; swap; /-> k : ¬flv s.2 u = j  ⊢ -0 = -1 / kew j * ∑ x ∈ range (nfa s.2), 0 * ip s.2 (rp 0 0 (fex s.2 u) (fce s.2 u)) (rp 0 0 (fex s.2 x) (fce s.2 x)) * if flv s.2 x = j then l s x / fpk s.2 x else 0 -/ simp
        --> k : flv s.2 u = j
        --> ⊢ -… = -1 / kew j * ∑ x ∈ range (nfa s.2), l s u / fpk s.2 u * ip s.2 (rp 0 0 (fex s.2 u) (fce s.2 u)) (rp 0 0 (fex s.2 x) (fce s.2 x)) * if flv s.2 x = j then l s x / fpk s.2 x else 0
        subst k; rw [mul_sum, ← sum_neg_distrib]; refine rsum fun v hv => ?_
        --> hj : flv s.2 u < nlev;  a0 : 0 < keA (flv s.2 u);  c0 : 0 < keC (flv s.2 u);  w0 : 0 < kew (flv s.2 u)
        --> tg : ∀ (i : Fin 19), Trial (ga (2 * keA (flv s.2 u)) (x i))
        --> tD : Trial fun t => ∑ i, q i * ga (2 * keA (flv s.2 u)) (x i) t
        --> i1 : HI (fun x_1 => kew (flv s.2 u) * ∑ i, ∑ i_1, q i * q i_1 * (ga (2 * keA (flv s.2 u)) (x i) x_1 * ga (2 * keA (flv s.2 u)) (x i_1) x_1)) (kew (flv s.2 u) * ∑ i, ∑ i_1, q i * q i_1 * (π / (4 * keA (flv s.2 u)) * √(π / (4 * keA (flv s.2 u))) * ga (keA (flv s.2 u)) (x i_1) (x i)))
        --> v : ℕ;  hv : v < nfa s.2
        --> ⊢ -(l s u * fgr s.2 u v * l s v) = -1 / kew (flv s.2 u) * (l s u / fpk s.2 u * ip s.2 (rp 0 0 (fex s.2 u) (fce s.2 u)) (rp 0 0 (fex s.2 v) (fce s.2 v)) * if flv s.2 v = flv s.2 u then l s v / fpk s.2 v else 0)
        rw [ip_rp (add_pos ((F _ hM).2 u hu).2 ((F _ hM).2 v hv).2), fgr_eq, fgr_raw]
        --> ⊢ -((l s u * if flv s.2 u = flv s.2 v then ovl s.2 0 (fex s.2 u) (fce s.2 u) 0 (fex s.2 v) (fce s.2 v) / fpk s.2 u / fpk s.2 v / kew (flv s.2 u) else 0) * l s v) = -1 / kew (flv s.2 u) * (l s u / fpk s.2 u * ovl (s.2 + 0 + 0) 0 (fex s.2 u) (fce s.2 u) 0 (fex s.2 v) (fce s.2 v) * …)
        simp only [eq_comm (a := flv s.2 v), add_zero]; /-> ⊢ … = -1 / kew (flv s.2 u) * (l s u / fpk s.2 u * ovl s.2 0 (fex s.2 u) (fce s.2 u) 0 (fex s.2 v) (fce s.2 v) * if flv s.2 u = flv s.2 v then l s v / fpk s.2 v else 0) -/ split_ifs <;> ring
    --> ⊢ … = kew j * ∑ i, ∑ i_1, q i * q i_1 * (π / (4 * keA j) * √(π / (4 * keA j)) * ga (keA j) (x i_1) (x i))
    · simp only [mul_sum, kew, cpi]; /-> ⊢ … = ∑ x_1, ∑ i, keC j / (π / (4 * keA j) * √(π / (4 * keA j))) * (q x_1 * q i * (… * ga (keA j) (x i) (x x_1))) -/ exact sum_congr rfl fun _ _ => sum_congr rfl fun _ _ => by field_simp
  have tot : ∑ s ∈ Sec nzb, (2 * dot (nfa s.2) (l s) (d s) - quad (nfa s.2) (fgr s.2) (l s)) ≤ ∑ i, ∑ j, q i * q j * Kf ‖x i - x j‖ := by
    refine le_of_eq_of_le ?_ ((rsum_le lev).trans_eq (Eq.symm ?_))
    --> ⊢ … = ∑ i ∈ range nlev, ∑ s ∈ Sec nzb, ((2 * ∑ u ∈ range (nfa s.2), if flv s.2 u = i then l s u * d s u else 0) - ∑ u ∈ range (nfa s.2), if flv s.2 u = i then ∑ v ∈ range (nfa s.2), l s u * fgr s.2 u v * l s v else 0)
    · rw [sum_comm]; refine sum_congr rfl fun s hs => ?_
      --> s : ℕ × ℕ;  hs : s ∈ Sec nzb
      --> ⊢ 2 * dot (nfa s.2) (l s) (d s) - quad (nfa s.2) (fgr s.2) (l s) = ∑ x ∈ range nlev, ((2 * ∑ u ∈ range (nfa s.2), if flv s.2 u = x then l s u * d s u else 0) - ∑ u ∈ range (nfa s.2), if flv s.2 u = x then … else 0)
      have (f : ℕ → ℝ) : ∑ j ∈ range nlev, ∑ u ∈ range (nfa s.2), (if flv s.2 u = j then f u else 0) = ∑ u ∈ range (nfa s.2), f u := by
        rw [sum_comm]; /-> ⊢ (∑ y ∈ range (nfa s.2), ∑ x ∈ range nlev, if flv s.2 y = x then f y else 0) = ∑ u ∈ range (nfa s.2), f u -/ exact rsum fun u hu => by simp [((F _ (mem_Sec.1 hs).2).2 u hu).1]
      rw [sum_sub_distrib, ← mul_sum, this, this]; /-> ⊢ … = 2 * ∑ u ∈ range (nfa s.2), l s u * d s u - ∑ u ∈ range (nfa s.2), … -/ rfl
    --> ⊢ … = ∑ i ∈ range nlev, ∑ i_1, ∑ k, q i_1 * q k * (keC i * ga (keA i) (x k) (x i_1))
    · simp only [Kf, gs_ga, mul_sum, sum_comm (s := range nlev)]
  have sec (s) (hs : s ∈ Sec nzb) : (2 * dot (nfa s.2) (h0 s) (d s) - quad (nfa s.2) (fgr s.2) (h0 s)) + ∑ L ∈ range (nfe s.2), y s L ^ 2 ≤
      2 * dot (nfa s.2) (l s) (d s) - quad (nfa s.2) (fgr s.2) (l s) := by
    have hM := (mem_Sec.1 hs).2
    --> hM : s.2 < nzb
    have lv (u : ℕ) : LV (nfe s.2) (y s) (fun L => fcz s.2 L u) (w s u) := rfl
    have a1 := ((QV.conj (fun u _ => lv u) (fgr s.2)).symm.trans_le (quad_le (D.2.2.2.2.2.1 _ hM) (y s))).trans_eq (quad_diagonal (fun _ => 1) _)
    --> a1 : quad (nfa s.2) (fgr s.2) (w s) ≤ ∑ i ∈ range (nfe s.2), 1 * y s i ^ 2
    have a2 : dot (nfe s.2) (fun L => ∑ u ∈ range (nfa s.2), d s u * fcz s.2 L u - b s L) (y s) = _ := (LV.comb (fun u _ => lv u) (d s)).sub
      (LV.sum fun u _ => LV.sum fun v _ => ((lv v).mul _).add ((lv u).mul _))
    --> a2 : dot (nfe s.2) (fun L => ∑ u ∈ range (nfa s.2), d s u * fcz s.2 L u - b s L) (y s) = dot (nfa s.2) (d s) (w s) - ∑ j ∈ range (nfa s.2), ∑ j_1 ∈ range (nfa s.2), (h0 s j * fgr s.2 j j_1 / 2 * w s j_1 + h0 s j_1 * fgr s.2 j j_1 / 2 * w s j)
    have a3 (L : ℕ) : ∑ u ∈ range (nfa s.2), d s u * fcz s.2 L u - b s L = y s L := by
      simp only [y]; congr 1
      --> ⊢ ∑ u ∈ range (nfa s.2), d s u * fcz s.2 L u = ∑ i, q i * φs s (Fe s.2 L) (x i)
      simp only [fcz, mul_ite, mul_zero, ← sum_filter]
      --> ⊢ ∑ a ∈ range (nfa s.2) with a < nfp s.2, d s a * fcf s.2 L a = ∑ i, q i * φs s (Fe s.2 L) (x i)
      rw [show {u ∈ range (nfa s.2) | u < nfp s.2} = range (nfp s.2) by ext; have := (F _ hM).1; simp; /-> this : nfp s.2 ≤ nfa s.2  ⊢ a✝ < nfp s.2 → a✝ < nfa s.2 -/ omega]
      --> ⊢ ∑ a ∈ range (nfp s.2), d s a * fcf s.2 L a = ∑ i, q i * φs s (Fe s.2 L) (x i)
      simp only [d, Fe, φs, lc, sum_mul, mul_sum]; rw [sum_comm]; /-> ⊢ ∑ y, ∑ x_1 ∈ range (nfp s.2), q y * (Th s.1 s.2 (x y) * Fp s.2 x_1 (x y)) * fcf s.2 L x_1 = ∑ x_1, ∑ i ∈ range (nfp s.2), q x_1 * (Th s.1 s.2 (x x_1) * (fcf s.2 L i * Fp s.2 i (x x_1))) -/ sring
    have a4 : quad (nfa s.2) (fgr s.2) (l s) = quad (nfa s.2) (fgr s.2) (h0 s) + quad (nfa s.2) (fgr s.2) (w s) +
        2 * ∑ u ∈ range (nfa s.2), ∑ v ∈ range (nfa s.2), (h0 s u * fgr s.2 u v / 2 * w s v + h0 s v * fgr s.2 u v / 2 * w s u) := by
      simp only [quad, l, mul_sum, ← sum_add_distrib]; /-> ⊢ ∑ x ∈ range (nfa s.2), ∑ x_1 ∈ range (nfa s.2), (h0 s x + w s x) * fgr s.2 x x_1 * (h0 s x_1 + w s x_1) = ∑ x ∈ range (nfa s.2), ∑ x_1 ∈ range (nfa s.2), (h0 s x * fgr s.2 x x_1 * h0 s x_1 + w s x * fgr s.2 x x_1 * w s x_1 + 2 * (h0 s x * fgr s.2 x x_1 / 2 * w s x_1 + h0 s x_1 * fgr s.2 x x_1 / 2 * w s x)) -/ sring
    have a5 : dot (nfa s.2) (l s) (d s) = dot (nfa s.2) (h0 s) (d s) + dot (nfa s.2) (d s) (w s) := by simp only [dot, l, ← sum_add_distrib]; /-> ⊢ ∑ x ∈ range (nfa s.2), (h0 s x + w s x) * d s x = ∑ x ∈ range (nfa s.2), (h0 s x * d s x + d s x * w s x) -/ sring
    simp only [a3] at a2; rw [dot] at a2; simp only [← sq] at a2; simp only [one_mul] at a1
    --> a2 : ∑ x ∈ range (nfe s.2), y s x ^ 2 = …
    --> a1 : quad (nfa s.2) (fgr s.2) (w s) ≤ ∑ x ∈ range (nfe s.2), y s x ^ 2
    linarith
  have := (sum_le_sum sec).trans tot
  --> this : ∑ i ∈ Sec nzb, (2 * dot (nfa i.2) (h0 i) (d i) - quad (nfa i.2) (fgr i.2) (h0 i) + ∑ L ∈ range (nfe i.2), y i L ^ 2) ≤ ∑ i, ∑ j, q i * q j * Kf ‖x i - x j‖
  rw [sum_add_distrib, sum_eq_single_of_mem (0, 0) (mem_Sec.2 ⟨by simp [Ok], D.2.2.2.2.1.2.1⟩) (fun s _ hs => by simp [h0, hs, dot, quad])] at this
  --> this : 2 * dot (nfa (0, 0).2) (h0 (0, 0)) (d (0, 0)) - quad (nfa (0, 0).2) (fgr (0, 0).2) (h0 (0, 0)) + ∑ x ∈ Sec nzb, ∑ L ∈ range (nfe x.2), y x L ^ 2 ≤ …
  have e1 : dot (nfa 0) (h0 (0, 0)) (d (0, 0)) = ∑ i, q i * VH (x i) := by
    simp [dot, h0, d, φs, Th, sq2, VH, lc, mul_sum]; rw [sum_comm]; /-> ⊢ ∑ y, ∑ x_1 ∈ range (nfa 0), fh0 x_1 * (q y * Fp 0 x_1 (x y)) = ∑ i, ∑ i_1 ∈ range (nfa 0), q i * (fh0 i_1 * Fp 0 i_1 (x i)) -/ sring
  have e2 : quad (nfa 0) (fgr 0) (h0 (0, 0)) = fhh := rfl
  simp only [e1, e2, y] at this; /-> this : 2 * ∑ i, q i * VH (x i) - fhh + ∑ x_1 ∈ Sec nzb, ∑ x_2 ∈ range (nfe x_1.2), (∑ i, q i * φs x_1 (Fe x_1.2 x_2) (x i) - b x_1 x_2) ^ 2 ≤ … -/ linarith
end Mu
end
end

-- Module One
section
noncomputable section
namespace Mu
open MeasureTheory Finset Numerics QM

structure FS : Prop where
  R : RadN.Facts
  H : BasN.Facts
  Z : BazN.Facts
  D : SdpN.Facts
  O : OneN.Facts

def Wt (x : Space) : ℝ := ∑ g ∈ range 3, rW g ‖x - pt 0 (nuz g)‖
def Bx (m i : ℕ) : Space → ℝ := Brad delB m (axA m i) (axC m i)
def At (g m i : ℕ) : Space → ℝ := lc (aln g m i) (atW g m i) fun t => rp (atJ g m i t) (atK g m i t) (atA g m i t) (atC g m i t)
def Tg (m q : ℕ) : Space → ℝ := lc (tgn m q) (tgc m q) (At (tgk m q) m)
def Er (m q : ℕ) (x : Space) : ℝ := Tg m q x + -1 * lc (nax m) (fitD m q) (At 3 m) x
variable {m i j g h q : ℕ} {u v w : Space → ℝ}

theorem At1 (m) : At 1 m = Ax m := by
  ext i x; /-> i : ℕ;  x : Space  ⊢ At 1 m i x = Ax m i x -/ simp [At, lc, aln, atW_eq, atW_raw, atJ, atK, atA_eq, atA_raw, aA, atC_eq, atC_raw, Ax]
theorem At3 (m) : At 3 m = Bx m := by
  ext i x; /-> i : ℕ;  x : Space  ⊢ At 3 m i x = Bx m i x -/ simp [At, lc, aln, atW_eq, atW_raw, atJ, atK, atA_eq, atA_raw, aA, atC_eq, atC_raw, Bx, Brad, sum_range_succ]
theorem At2 {e} (he : Ok e m) (i) : φs (e, m) (At 2 m i) = fF (cng m i) (pt 0 (nuz (cng m i))) (cnl m i) e m (cnj m i) := by
  ext x; rw [fF, harm_eq he, rF, gs_ga, mul_assoc, sum_mul_sum, ← sum_range_div_mod, φs]; congr 1
  --> x : Space  ⊢ Th (e, m).1 (e, m).2 x = Th e m (x - pt 0 (nuz (cng m i)))
  · simp [Th, ze_sub]
  --> x : Space
  --> ⊢ At 2 m i x = ∑ p ∈ range (((cnl m i - m) / 2 + 1) * rfn (cng m i) (cnl m i)), harc (cnl m i) m (p / rfn (cng m i) (cnl m i)) * (rh (p / rfn (cng m i) (cnl m i)) (x - pt 0 (nuz (cng m i))) * (x - pt 0 (nuz (cng m i))).ofLp 2 ^ (cnl m i - m - 2 * (p / rfn (cng m i) (cnl m i)))) * (rfc (cng m i) (cnl m i) (cnj m i) (p % rfn (cng m i) (cnl m i)) * ga (rfa (cng m i) (p % rfn (cng m i) (cnl m i))) (pt 0 (nuz (cng m i))) x)
  · refine rsum fun t ht => ?_
    --> t : ℕ;  ht : t < aln 2 m i  ⊢ (long)
    simp [atW_eq, atW_raw, ht, atJ, atK, atA_eq, atA_raw, aA, atC_eq, atC_raw, rp, rh, ze_sub]; ring

theorem bf_add (hu : Trial u) (hv : Trial v) (hw : Trial w) (c : ℝ) : Bf delB (fun x => u x + c * v x) w = Bf delB u w + c * Bf delB v w := by
  simp only [Bf]; /-> ⊢ form₁ (fun x => delB) (fun x => u x + c * v x) w = form₁ (fun x => delB) u w + c * form₁ (fun x => delB) v w -/ rw [form₁_add (by fun_prop) hu (by fun_prop) hw, form₁_const_mul]
theorem bf_comm (u v) : Bf delB u v = Bf delB v u := form₁_comm
theorem bf_sq (hu : Trial u) (hv : Trial v) (c : ℝ) : Bf delB (fun x => u x + c * v x) (fun x => u x + c * v x) = Bf delB u u + 2 * c * Bf delB v u + c ^ 2 * Bf delB v v := by
  rw [bf_add hu hv (by fun_prop), bf_comm u, bf_comm v, bf_add hu hv hu, bf_add hu hv hv, bf_comm u v]; /-> ⊢ Bf delB u u + c * Bf delB v u + c * (Bf delB v u + c * Bf delB v v) = … -/ ring
theorem bf_self (hu : Trial u) : Bf delB u u = (∫ x, gradSq u x) / 2 + delB * ∫ x, u x ^ 2 := by rw [Bf, form₁_self (by fun_prop) hu, integral_const_mul]
theorem io_add (hu : Trial u) (hv : Trial v) (hw : Trial w) (c : ℝ) : io w (fun x => u x + c * v x) = io w u + c * io w v :=
  (((hi_io hw hu).add ((hi_io hw hv).mul c)).congr (fun _ => by ring) rfl).2
theorem gsq_nonneg (u x) : 0 ≤ gradSq u x := sum_nonneg fun _ _ => sq_nonneg _

theorem sum_le_sum_of_injOn {ι κ : Type*} [DecidableEq κ] {s : Finset ι} {t : Finset κ} {f : ι → ℝ} {g : κ → ℝ} (e : ι → κ) (he : Set.InjOn e s) (ht : image e s ⊆ t)
    (h : ∀ i ∈ s, f i ≤ g (e i)) (hg : ∀ a ∈ t, a ∉ image e s → 0 ≤ g a) : ∑ i ∈ s, f i ≤ ∑ a ∈ t, g a :=
  ((sum_le_sum h).trans_eq (sum_image he).symm).trans (sum_le_sum_of_subset_of_nonneg ht hg)

namespace FS
variable (F : FS)
include F
theorem bf_nonneg (hu : Trial u) : 0 ≤ Bf delB u u := by
  have := F.O.1.2.2.1; have : 0 ≤ ∫ x, gradSq u x := integral_nonneg (gsq_nonneg u)
  rw [bf_self hu]; /-> ⊢ 0 ≤ (∫ (x : Space), gradSq u x) / 2 + delB * ∫ (x : Space), u x ^ 2 -/ positivity
theorem axp (hm : m < nsec) (hi : i < nax m) : 0 < axA m i := (F.H.1 m hm).2.2.2 i hi
theorem gle (hm : m < nsec) : ngp m ≤ nax m := (F.H.1 m hm).2.2.1
theorem wpos {t} (ht : t < 3 * nwg) : 0 ≤ rga (t / nwg) (t % nwg) := by
  have : t / nwg < 3 := Nat.div_lt_of_lt_mul (by omega)
  exact (F.R.2.1 _ (by omega)).2.2.2.2 _ (by rw [(F.O.2.1 _ this).1]; /-> ⊢ t % nwg < nwg -/ exact Nat.mod_lt _ (by omega))
theorem atp (hm : m < nsec) (hg : g < 5) (hi : i < acn g m) {t} (ht : t < aln g m i) : 0 < atA g m i t := by
  rw [atA_eq]; interval_cases g
  --> hg : 0 < 5;  hi : i < acn 0 m;  ht : t < aln 0 m i  ⊢ 0 < atA_raw 0 m i t
  · exact add_pos_of_nonneg_of_pos (F.wpos ht) (F.axp hm (hi.trans_le (F.gle hm)))
  --> hg : 1 < 5;  hi : i < acn 1 m;  ht : t < aln 1 m i  ⊢ 0 < atA_raw 1 m i t
  · exact F.axp hm (hi.trans_le (F.gle hm))
  --> hg : 2 < 5;  hi : i < acn 2 m;  ht : t < aln 2 m i  ⊢ 0 < atA_raw 2 m i t
  · have := F.O.2.2.1 m hm i hi
    --> this : cng m i < 3 ∧ m ≤ cnl m i ∧ cnl m i < rgL (cng m i)
    exact (F.R.2.2.1 (cng m i) (by omega) (cnl m i) (by omega) _ (Nat.mod_lt _ (Nat.pos_of_lt_mul_left (b := (cnl m i - m) / 2 + 1) ht))).1
  --> hg : 3 < 5;  hi : i < acn 3 m;  ht : t < aln 3 m i  ⊢ 0 < atA_raw 3 m i t
  · exact F.axp hm hi
  --> hg : 4 < 5;  hi : i < acn 4 m;  ht : t < aln 4 m i  ⊢ 0 < atA_raw 4 m i t
  · exact Fq_pos F.H F.Z F.D hm hi
theorem At0 (hm : m < nsec) (hi : i < ngp m) (x) : At 0 m i x = Wt x * Ax m i x := by
  rw [Wt, rsum fun g hg => by rw [rW, (F.O.2.1 g hg).1, gs_ga], ← sum_range_div_mod, sum_mul]
  --> ⊢ At 0 m i x = ∑ i_1 ∈ range (3 * nwg), rgd (i_1 / nwg) (i_1 % nwg) * ga (rga (i_1 / nwg) (i_1 % nwg)) (pt 0 (nuz (i_1 / nwg))) x * Ax m i x
  refine rsum fun t ht => ?_
  --> t : ℕ;  ht : t < aln 0 m i
  --> ⊢ atW 0 m i t * (fun t => rp (atJ 0 m i t) (atK 0 m i t) (atA 0 m i t) (atC 0 m i t)) t x = rgd (t / nwg) (t % nwg) * ga (rga (t / nwg) (t % nwg)) (pt 0 (nuz (t / nwg))) x * Ax m i x
  have := ga_mul (add_pos_of_nonneg_of_pos (F.wpos ht) (F.axp hm (hi.trans_le (F.gle hm)))).ne'
  --> this : ∀ (c d : ℝ) (x : Space), ga (rga (t / nwg) (t % nwg)) (pt 0 c) x * ga (axA m i) (pt 0 d) x = gpk (rga (t / nwg) (t % nwg)) c (axA m i) d * ga (rga (t / nwg) (t % nwg) + axA m i) (pt 0 ((rga (t / nwg) (t % nwg) * c + axA m i * d) / (rga (t / nwg) (t % nwg) + axA m i))) x
  simp [atW_eq, atW_raw, atJ, atK, atA_eq, atA_raw, aA, atC_eq, atC_raw, Ax, rp00, mul_assoc, this, gpc]
theorem At4 (hm : m < nsec) (hi : i < nfq m) : At 4 m i = Fq m i := by
  ext x; /-> x : Space  ⊢ At 4 m i x = Fq m i x -/ simp [At, lc, aln, atW_eq, atW_raw, atJ, atK, atA_eq, atA_raw, aA, atC_eq, atC_raw, Ax, Fq, Fp, rp_mul (Fq_pos F.H F.Z F.D hm hi).ne', gpc]
theorem rAt (hm : m < nsec) (hg : g < 5) : ∀ i < acn g m, Rad (At g m i) := fun _ hi => rad_lc _ fun _ ht => .rp _ _ _ (F.atp hm hg hi ht)
theorem ip1 (hm : m < nsec) (hg : g < 5) (hi : i < acn g m) {a : ℝ} (ha : 0 < a) (j k c) : ip m (rp j k a c) (At g m i) = atO1 (m + j) k a c g m i := by
  rw [ip_comm, At, ip_lc _ _ (fun _ ht => .rp _ _ _ (F.atp hm hg hi ht)) (.rp _ _ _ ha)]
  --> ⊢ ∑ i_1 ∈ range (aln g m i), atW g m i i_1 * ip m (rp (atJ g m i i_1) (atK g m i i_1) (atA g m i i_1) (atC g m i i_1)) (rp j k a c) = atO1 (m + j) k a c g m i
  exact rsum fun t ht => by rw [ip_comm, ip_rp (add_pos ha (F.atp hm hg hi ht))]
theorem ip2 (hm : m < nsec) (hg : g < 5) (hi : i < acn g m) (hh : h < 5) (hj : j < acn h m) : ip m (At g m i) (At h m j) = atO2 m g h i j := by
  rw [At, ip_lc _ _ (fun _ ht => .rp _ _ _ (F.atp hm hg hi ht)) (F.rAt hm hh j hj)]
  --> ⊢ ∑ i_1 ∈ range (aln g m i), atW g m i i_1 * ip m (rp (atJ g m i i_1) (atK g m i i_1) (atA g m i i_1) (atC g m i i_1)) (At h m j) = atO2 m g h i j
  exact rsum fun t ht => by rw [F.ip1 hm hh hj (F.atp hm hg hi ht)]
theorem ip3 (hm : m < nsec) (hg : g < 5) (hi : i < acn g m) (hh : h < 5) (hj : j < acn h m) : ip m (At g m i) (At h m j) = atO m g h i j := by
  have a := F.ip2 hm hg hi hh hj; have b := (ip_comm ..).trans (F.ip2 hm hh hj hg hi)
  --> a : ip m (At g m i) (At h m j) = atO2 m g h i j;  b : ip m (At g m i) (At h m j) = atO2 m h g j i
  have c (i j : ℕ) (hi : i < acn g m) (k : j ≤ i) : atO6 m g i j = atO2 m g g i j := by
    simp only [atO6, atO5_eq, atO5_raw, atO4_eq, atO4_raw, k, if_true]; split_ifs with k; rw [k]; rfl; omega; /-> k : ¬g = 0;  h✝¹ : ¬i < (acn g m + 1) / 2;  h✝ : ¬acn g m - j ≤ acn g m - 1 - i  ⊢ atO2 m g g (acn g m - 1 - (acn g m - 1 - i)) (acn g m - (acn g m - j)) = atO2 m g g i j -/ congr 1 <;> omega
  rw [atO, atO3_eq]; split_ifs; exact a; /-> h✝¹ : ¬h < g;  h✝ : g < h  ⊢ ip m (At g m i) (At h m j) = atO3_raw m h g j i -/ exact b
  --> h✝² : ¬h < g;  h✝¹ : ¬g < h;  h✝ : j ≤ i  ⊢ ip m (At g m i) (At h m j) = atO6 m g i j
  all_goals obtain rfl : g = h := by omega
  --> hh : g < 5;  hj : j < acn g m;  a : ip m (At g m i) (At g m j) = atO2 m g g i j
  --> b : ip m (At g m i) (At g m j) = atO2 m g g j i;  h✝¹ h✝ : ¬g < g
  --> ⊢ ip m (At g m i) (At g m j) = atO6 m g i j
  rwa [c _ _ hi ‹_›]; /-> h✝² : ¬j ≤ i;  hh : g < 5;  hj : j < acn g m;  a : ip m (At g m i) (At g m j) = atO2 m g g i j;  b : ip m (At g m i) (At g m j) = atO2 m g g j i;  h✝¹ h✝ : ¬g < g  ⊢ ip m (At g m i) (At g m j) = atO6 m g j i -/ rwa [c _ _ hj (by omega)]
theorem tgl (hm : m < nsec) (q) : tgk m q < 5 ∧ tgn m q ≤ acn (tgk m q) m :=
  ⟨by unfold tgk; split_ifs <;> omega, by unfold tgn; split_ifs with h; rw [h]; exact orn_le F.H hm _; /-> h : ¬tgk m q = 1  ⊢ acn (tgk m q) m ≤ acn (tgk m q) m -/ rfl⟩
theorem rTg' (hm : m < nsec) (q) : ∀ i < tgn m q, Rad (At (tgk m q) m i) := fun i hi => F.rAt hm (F.tgl hm q).1 i (hi.trans_le (F.tgl hm q).2)
theorem rTg (hm : m < nsec) (q) : Rad (Tg m q) := rad_lc _ (F.rTg' hm q)
theorem rEr (hm : m < nsec) (q) : Rad (Er m q) := (F.rTg hm q).add ((rad_lc _ (F.rAt hm (g := 3) (by simp))).mul _)
theorem ipEr (hm : m < nsec) (q) {S} (hS : Rad S) : ip m (Er m q) S = ∑ i ∈ range (tgn m q), tgc m q i * ip m (At (tgk m q) m i) S - ∑ i ∈ range (nax m), fitD m q i * ip m (At 3 m i) S := by
  have r : ∀ i < nax m, Rad (At 3 m i) := F.rAt hm (g := 3) (by simp)
  rw [← ip_lc _ _ (F.rTg' hm q) hS, ← ip_lc _ _ r hS, sub_eq_add_neg, ← neg_one_mul]
  --> ⊢ ip m (Er m q) S = ip m (lc (tgn m q) (tgc m q) (At (tgk m q) m)) S + -1 * ip m (lc (nax m) (fitD m q) (At 3 m)) S
  exact (((hi_io ((F.rTg hm q).φ (0, m)) (hS.φ (0, m))).add ((hi_io ((rad_lc (fitD m q) r).φ (0, m)) (hS.φ (0, m))).mul (-1))).congr (fun _ => by simp only [Er, φs]; ring) rfl).2
theorem ipE0 (hm : m < nsec) (q r) (k : tgk m r ≠ 4 ∨ tgk m q = 4) : ip m (Er m q) (Er m r) = tgE0 m q r := by
  have w (g j : ℕ) (hg : g < 5) (hj : j < acn g m) (k : g ≠ 4 ∨ tgk m q = 4) : ip m (At g m j) (Er m q) = tgW m g j q := by
    rw [ip_comm, F.ipEr hm q (F.rAt hm hg j hj), tgW_eq, tgW_raw, if_pos k]
    --> ⊢ ∑ i ∈ range (tgn m q), tgc m q i * ip m (At (tgk m q) m i) (At g m j) - ∑ i ∈ range (nax m), fitD m q i * ip m (At 3 m i) (At g m j) = ∑ i ∈ range (tgn m q), tgc m q i * atO m (tgk m q) g i j - ∑ i ∈ range (nax m), fitD m q i * atO m 3 g i j
    exact congrArg₂ _ (rsum fun i hi => by rw [F.ip3 hm (F.tgl hm q).1 (hi.trans_le (F.tgl hm q).2) hg hj]) (rsum fun i hi => by rw [F.ip3 (g := 3) hm (by simp) hi hg hj])
  rw [ip_comm, F.ipEr hm r (F.rEr hm q)]
  --> ⊢ ∑ i ∈ range (tgn m r), tgc m r i * ip m (At (tgk m r) m i) (Er m q) - ∑ i ∈ range (nax m), fitD m r i * ip m (At 3 m i) (Er m q) = tgE0 m q r
  exact congrArg₂ _ (rsum fun i hi => by rw [w _ _ (F.tgl hm r).1 (hi.trans_le (F.tgl hm r).2) k]) (rsum fun i hi => by rw [w 3 _ (by simp) hi (by simp)])
theorem ipB (hm : m < nsec) (hi : i < nax m) (hj : j < nax m) : ip m (Bx m i) (Ax m j) = axB m i j := by
  rw [ip_comm, ← At3, axB_eq]; /-> ⊢ ip m (Ax m j) (At 3 m i) = axB_raw m i j -/ exact F.ip1 (g := 3) hm (by simp) hi (F.axp hm hj) ..

section
variable {n : ℕ → ℕ} (hn : ∀ m < nsec, n m ≤ nax m)
include hn
theorem fA : Fam nsec n Ax := fun m hm i hi => rad_Ax F.H m hm i (hi.trans_le (hn m hm))
theorem fB : Fam nsec n Bx := fun m hm _ hi => rad_Brad (F.axp hm (hi.trans_le (hn m hm))) ..
theorem bf_cb (c) (hu : Trial u) : Bf delB (cb nsec n Ax c) u = ∑ s ∈ Sec nsec, dot (n s.2) (c s) fun i => io (φs s (Bx s.2 i)) u := by
  have a (s) (hs : s ∈ Sec nsec) := F.fA hn _ (mem_Sec.1 hs).2
  --> a : ∀ s ∈ Sec nsec, ∀ i < n s.2, Rad (Ax s.2 i)
  have := form₁_sum (V := fun _ => delB) (by fun_prop) (Sec nsec) (fun _ => 1) (fun s hs => (rad_lc (c s) (a s hs)).φ s) hu
  --> this : form₁ (fun x => delB) (fun x => ∑ i ∈ Sec nsec, 1 * φs i (lc (n i.2) (c i) (Ax i.2)) x) u = ∑ i ∈ Sec nsec, 1 * form₁ (fun x => delB) (φs i (lc (n i.2) (c i) (Ax i.2))) u
  simp only [one_mul] at this
  --> this : form₁ (fun x => delB) (fun x => ∑ x_1 ∈ Sec nsec, φs x_1 (lc (n x_1.2) (c x_1) (Ax x_1.2)) x) u = ∑ x ∈ Sec nsec, form₁ (fun x => delB) (φs x (lc (n x.2) (c x) (Ax x.2))) u
  refine this.trans (sum_congr rfl fun s hs => ?_)
  --> s : ℕ × ℕ;  hs : s ∈ Sec nsec
  --> ⊢ form₁ (fun x => delB) (φs s (lc (n s.2) (c s) (Ax s.2))) u = dot (n s.2) (c s) fun i => io (φs s (Bx s.2 i)) u
  rw [φs_lc]; refine (form₁_sum (by fun_prop) _ _ (fun i hi => (a s hs i (mem_range.1 hi)).φ s) hu).trans (rsum fun i hi => congrArg _ ?_)
  --> i : ℕ;  hi : i < n s.2
  --> ⊢ form₁ (fun x => delB) (φs s (Ax s.2 i)) u = (fun i => io (φs s (Bx s.2 i)) u) i
  exact Bf_ch (F.axp (mem_Sec.1 hs).2 (hi.trans_le (hn _ (mem_Sec.1 hs).2))) delB s.1 s.2 _ hu
theorem io_Bx (c) {s} (hs : s ∈ Sec nsec) (hi : i < n s.2) : io (φs s (Bx s.2 i)) (cb nsec n Ax c) = dot (n s.2) (axB s.2 i) (c s) := by
  have hm := (mem_Sec.1 hs).2
  --> hm : s.2 < nsec
  rw [(F.fA hn).io' c hs (F.fB hn _ hm i hi)]; /-> ⊢ dot (n s.2) (fun i_1 => ip s.2 (Bx s.2 i) (Ax s.2 i_1)) (c s) = dot (n s.2) (axB s.2 i) (c s) -/ exact rsum fun j hj => by simp only [F.ipB hm (hi.trans_le (hn _ hm)) (hj.trans_le (hn _ hm))]
theorem bf_cc (c) : Bf delB (cb nsec n Ax c) (cb nsec n Ax c) = ∑ s ∈ Sec nsec, quad (n s.2) (axB s.2) (c s) := by
  rw [F.bf_cb hn c ((F.fA hn).trial c)]; /-> ⊢ (∑ s ∈ Sec nsec, dot (n s.2) (c s) fun i => io (φs s (Bx s.2 i)) (cb nsec n Ax c)) = … -/ exact sum_congr rfl fun s hs => Eq.trans (rsum fun i hi => congrArg _ (F.io_Bx hn c hs hi)) bil_eq
end

def _root_.Mu.Orth (r : Space → ℝ) : Prop := Trial r ∧ ∀ s ∈ Sec nsec, ∀ i < ngp s.2, io (φs s (Bx s.2 i)) r = 0
def _root_.Mu.Gx (x : ℕ × ℕ → ℕ → ℝ) : Space → ℝ := cb nsec ngp Ax x
def _root_.Mu.yT (r : Space → ℝ) (s : ℕ × ℕ) (q : ℕ) : ℝ := io (φs s (Tg s.2 q)) r
variable {r : Space → ℝ}
theorem tG (x) : Trial (Gx x) := (rad_Ag F.H).trial x
theorem pyth (hr : Orth r) (x) : Bf delB (fun y => r y + 1 * Gx x y) (fun y => r y + 1 * Gx x y) = Bf delB r r + ∑ s ∈ Sec nsec, quad (ngp s.2) (axB s.2) (x s) := by
  rw [bf_sq hr.1 (F.tG x), Gx, F.bf_cc fun _ => F.gle, F.bf_cb (fun _ => F.gle) _ hr.1,
    sum_eq_zero (f := fun s => dot _ _ _) fun s hs => sum_eq_zero fun i hi => by simp only [hr.2 s hs i (mem_range.1 hi), mul_zero]]; /-> ⊢ Bf delB r r + 2 * 1 * 0 + 1 ^ 2 * … = Bf delB r r + ∑ s ∈ Sec nsec, quad (ngp s.2) (axB s.2) (x s) -/ ring

theorem compl (hr : Orth r) (t : ℕ × ℕ → ℕ → ℝ) :
    ∑ s ∈ Sec nsec, (2 * dot (ntg s.2) (t s) (yT r s) - quad (ntg s.2) (tgK s.2) (t s)) ≤ thet * Bf delB r r + del1 * ∫ x, r x ^ 2 := by
  obtain ⟨t0, d0, -⟩ := F.O.1
  --> t0 : 0 < thet;  d0 : 0 < del1
  let c (s : ℕ × ℕ) (i : ℕ) := dot (ntg s.2) (fun q => tgG s.2 q i) (t s)
  have fE : Fam nsec ntg Er := fun m hm q _ => F.rEr hm q
  have tr := hr.1; have tc := (rad_Ax F.H).trial c; have tE := fE.trial t
  --> tr : Trial r;  tc : Trial (cb nsec nax Ax c);  tE : Trial (cb nsec ntg Er t)
  have a := mul_nonneg t0.le (F.bf_nonneg (u := fun x => r x + -1 / thet * cb nsec nax Ax c x) (by fun_prop))
  --> a : 0 ≤ thet * Bf delB (fun x => r x + -1 / thet * cb nsec nax Ax c x) fun x => r x + -1 / thet * cb nsec nax Ax c x
  rw [bf_sq tr tc, F.bf_cc fun _ _ => le_rfl, F.bf_cb (fun _ _ => le_rfl) _ tr] at a
  --> a : 0 ≤ thet * ((Bf delB r r + 2 * (-1 / thet) * ∑ s ∈ Sec nsec, dot (nax s.2) (c s) fun i => io (φs s (Bx s.2 i)) r) + (-1 / thet) ^ 2 * ∑ s ∈ Sec nsec, quad (nax s.2) (axB s.2) (c s))
  have i := (((hi_io tr tr).mul del1).add ((hi_io tE tr).mul (-2))).add ((hi_io tE tE).mul (1 / del1))
  --> i : HI (fun x => del1 * (r x * r x) + -2 * (cb nsec ntg Er t x * r x) + 1 / del1 * (cb nsec ntg Er t x * cb nsec ntg Er t x)) (del1 * io r r + -2 * io (cb nsec ntg Er t) r + 1 / del1 * io (cb nsec ntg Er t) (cb nsec ntg Er t))
  have b := (integral_nonneg fun x => by simp only [Pi.zero_apply]; linear_combination amgm d0 (r x) (-cb nsec ntg Er t x)).trans_eq i.2
  --> b : 0 ≤ del1 * io r r + -2 * io (cb nsec ntg Er t) r + 1 / del1 * io (cb nsec ntg Er t) (cb nsec ntg Er t)
  rw [fE.gram, fE.io _ tr, io] at b; simp only [← sq] at b
  --> b : 0 ≤ ((del1 * ∫ (x : Space), r x ^ 2) + -2 * ∑ s ∈ Sec nsec, dot (ntg s.2) (t s) fun i => io (φs s (Er s.2 i)) r) + 1 / del1 * ∑ s ∈ Sec nsec, quad (ntg s.2) (fun i j => ip s.2 (Er s.2 i) (Er s.2 j)) (t s)
  rw [show ∀ x y z : ℝ, thet * (x + 2 * (-1 / thet) * y + (-1 / thet) ^ 2 * z) = thet * x + -2 * y + 1 / thet * z from fun _ _ _ => by field_simp] at a
  --> a : 0 ≤ (thet * Bf delB r r + -2 * …) + 1 / thet * …
  rw [add_assoc] at a b; simp only [mul_sum (Sec nsec), ← sum_add_distrib] at a b
  --> a : 0 ≤ thet * Bf delB r r + ∑ x ∈ Sec nsec, ((-2 * dot (nax x.2) (c x) fun i => io (φs x (Bx x.2 i)) r) + 1 / thet * quad (nax x.2) (axB x.2) (c x))
  --> b : 0 ≤ (del1 * ∫ (x : Space), r x ^ 2) + ∑ x ∈ Sec nsec, ((-2 * dot (ntg x.2) (t x) fun i => io (φs x (Er x.2 i)) r) + 1 / del1 * quad (ntg x.2) (fun i j => ip x.2 (Er x.2 i) (Er x.2 j)) (t x))
  have fin {x y z p q : ℝ} (_ : 0 ≤ p + y) (_ : 0 ≤ q + z) (_ : x + y + z = 0) : x ≤ p + q := by linarith
  refine fin a b ?_; simp only [← sum_add_distrib]; refine sum_eq_zero fun s hs => ?_
  --> s : ℕ × ℕ;  hs : s ∈ Sec nsec
  --> ⊢ 2 * dot (ntg s.2) (t s) (yT r s) - quad (ntg s.2) (tgK s.2) (t s) + ((-2 * dot (nax s.2) (c s) fun i => io (φs s (Bx s.2 i)) r) + 1 / thet * quad (nax s.2) (axB s.2) (c s)) + ((-2 * dot (ntg s.2) (t s) fun i => io (φs s (Er s.2 i)) r) + 1 / del1 * quad (ntg s.2) (fun i j => ip s.2 (Er s.2 i) (Er s.2 j)) (t s)) = 0
  have hm := (mem_Sec.1 hs).2
  --> hm : s.2 < nsec
  have lv (i : ℕ) : LV (ntg s.2) (t s) (fun q => tgG s.2 q i) (c s i) := rfl
  have e0 : QV (ntg s.2) (t s) (fun q r => if tgk s.2 r ≠ 4 then tgE0 s.2 q r else tgE0 s.2 r q) (quad (ntg s.2) (fun q r => ip s.2 (Er s.2 q) (Er s.2 r)) (t s)) :=
    quad_congr (fun q _ r _ => by split_ifs with k; rw [F.ipE0 hm _ _ (.inl k)]; rw [ip_comm, F.ipE0 hm _ _ (by omega)]) _
  have e1 : quad (ntg s.2) (tgK s.2) (t s) = _ := Eq.trans (by rw [tgK_eq]; unfold tgK_raw; rw [tgB_eq]; rfl) (((QV.conj (n := nax s.2) (fun i _ => lv i) (axB s.2)).mul (1 / thet)).add (e0.mul (1 / del1)))
  --> e1 : quad (ntg s.2) (tgK s.2) (t s) = 1 / thet * quad (nax s.2) (axB s.2) (c s) + 1 / del1 * quad (ntg s.2) (fun q r => ip s.2 (Er s.2 q) (Er s.2 r)) (t s)
  have e2 : dot (ntg s.2) (t s) (yT r s) = dot (nax s.2) (c s) (fun i => io (φs s (Bx s.2 i)) r) + dot (ntg s.2) (t s) fun q => io (φs s (Er s.2 q)) r := by
    simp only [dot, c, sum_mul]; rw [sum_comm, ← sum_add_distrib]; refine rsum fun q _ => ?_
    --> q : ℕ;  x✝ : q < ntg s.2
    --> ⊢ t s q * yT r s q = ∑ x ∈ range (nax s.2), tgG s.2 q x * t s q * io (φs s (Bx s.2 x)) r + t s q * io (φs s (Er s.2 q)) r
    have rB := F.fB (fun _ _ => le_rfl) _ hm
    --> rB : ∀ i < nax s.2, Rad (Bx s.2 i)
    have : io (φs s (Er s.2 q)) r = _ := (((hi_io ((F.rTg hm q).φ s) tr).add ((hi_io ((rad_lc (fitD s.2 q) rB).φ s) tr).mul (-1))).congr (fun _ => by simp only [Er, φs, At3]; ring) rfl).2
    --> this : io (φs s (Er s.2 q)) r = io (φs s (Tg s.2 q)) r + -1 * io (φs s (lc (nax s.2) (fitD s.2 q) (Bx s.2))) r
    rw [this, io_φlc _ _ rB tr, rsum (g := fun i => t s q * (fitD s.2 q i * io (φs s (Bx s.2 i)) r)) fun i _ => by
      --> i : ℕ;  x✝ : i < nax s.2
      --> ⊢ tgG s.2 q i * t s q * io (φs s (Bx s.2 i)) r = t s q * (fitD s.2 q i * io (φs s (Bx s.2 i)) r)
      unfold tgG; split_ifs with k; rw [hr.2 s hs i k]; ring; ring, ← mul_sum, dot, yT]; /-> ⊢ t s q * io (φs s (Tg s.2 q)) r = t s q * ∑ i ∈ range (nax s.2), fitD s.2 q i * io (φs s (Bx s.2 i)) r + t s q * (io (φs s (Tg s.2 q)) r + -1 * ∑ i ∈ range (nax s.2), fitD s.2 q i * io (φs s (Bx s.2 i)) r) -/ ring
  rw [e1, e2]; /-> ⊢ 2 * ((dot (nax s.2) (c s) fun i => io (φs s (Bx s.2 i)) r) + dot (ntg s.2) (t s) fun q => io (φs s (Er s.2 q)) r) - (… + 1 / del1 * quad (ntg s.2) (fun q r => ip s.2 (Er s.2 q) (Er s.2 r)) (t s)) + ((-2 * dot (nax s.2) (c s) fun i => io (φs s (Bx s.2 i)) r) + 1 / thet * quad (nax s.2) (axB s.2) (c s)) + … = 0 -/ ring

theorem Tg0 (hm : m < nsec) (hi : i < ngp m) (x) : Tg m i x = Wt x * Ax m i x := by
  rw [← F.At0 hm hi]; /-> ⊢ Tg m i x = At 0 m i x -/ simp [Tg, lc, tgn, tgk, tgc, hi, acn, dlt]
omit F in
theorem Tg1 (hi : i < nob m) : Tg m (ngp m + i) = Orb m i := by
  ext x; /-> x : Space  ⊢ Tg m (ngp m + i) x = Orb m i x -/ simp [Tg, lc, tgn, tgk, tgc, hi, At1, Orb]
theorem Tg4 (hm : m < nsec) (hi : i < nbo m) : Tg m (ngp m + nob m + i) = FF m i := by
  ext x; simp [Tg, lc, tgn, tgk, tgc, hi, acn, FF, show ¬ngp m + nob m + i < ngp m by omega]; /-> x : Space  ⊢ ∑ x_1 ∈ range (nfq m), fco m i x_1 * At 4 m x_1 x = ∑ i_1 ∈ range (nfq m), fco m i i_1 * Fq m i_1 x -/ exact rsum fun j hj => by rw [F.At4 hm hj]
omit F in
theorem Tg2 (hi : i < ncn m) : Tg m (ngp m + nob m + nbo m + i) = At 2 m i := by
  ext x; /-> x : Space  ⊢ Tg m (ngp m + nob m + nbo m + i) x = At 2 m i x -/ simp [Tg, lc, tgn, tgk, tgc, hi, acn, dlt, show ¬ngp m + nob m + nbo m + i < ngp m by omega, show ¬ngp m + nob m + nbo m + i < ngp m + nob m by omega]
theorem tW (hg : g < 6) (C) : Tempered fun x : Space => rW g ‖x - C‖ := temp_gs _ (F.R.2.1 g hg).2.2.2.2 C
theorem tWt : Tempered Wt := Tempered.sum _ fun g hg => F.tW (by rw [mem_range] at hg; omega) _

theorem count (hr : Trial r) : (∫ x, Wt x * r x ^ 2) + (rgv 0 + rgv 1 + rgv 2) * ∫ x, r x ^ 2 ≤ (rtau 0 + rtau 1 + rtau 2) * Bf delB r r +
    ∑ s ∈ Sec nsec, dot (ncn s.2) (fun i => yT r s (ngp s.2 + nob s.2 + nbo s.2 + i)) fun i => yT r s (ngp s.2 + nob s.2 + nbo s.2 + i) := by
  have a := rsum_le (n := 3) fun g hg => rad3 F.R (g := g) (by omega) (pt 0 (nuz g)) hr
  --> a : ∑ i ∈ range 3, (Wf i (pt 0 (nuz i)) r + rgv i * ∫ (x : Space), r x ^ 2) ≤ ∑ i ∈ range 3, (rtau i * Bf delB r r + Mf i (pt 0 (nuz i)) r)
  have b : ∫ x, Wt x * r x ^ 2 = ∑ g ∈ range 3, Wf g (pt 0 (nuz g)) r :=
    ((HI.sum (range 3) fun g hg => ⟨((F.tW (g := g) (by rw [mem_range] at hg; omega) (pt 0 (nuz g))).weight.mul_rapid (show Rapid fun x => r x ^ 2 by fun_prop)).integrable, rfl⟩).congr
      (fun _ => sum_mul ..) (rsum fun g hg => by simp [Wf, (F.O.2.1 g hg).2.1])).2
  have c : ∑ g ∈ range 3, Mf g (pt 0 (nuz g)) r ≤ ∑ s ∈ Sec nsec, dot (ncn s.2) (fun i => yT r s (ngp s.2 + nob s.2 + nbo s.2 + i)) fun i => yT r s (ngp s.2 + nob s.2 + nbo s.2 + i) := by
    rw [rsum (g := fun g => ∑ l ∈ range (rgL g), ∑ e ∈ range 2, ∑ m ∈ range (l + 1 - e), ∑ j ∈ range (rgJ g l), 1 * io (fF g (pt 0 (nuz g)) l e (m + e) j) r ^ 2)
      fun g hg => by unfold Mf rgM; /-> g : ℕ;  hg : g < 3  ⊢ (∑ l ∈ range (rgL g), ∑ e ∈ range 2, ∑ m ∈ range (l + 1 - e), quad (rgJ g l) (fun j k => if g < 3 then dlt j k else rgMd g l j k) fun j => io (fF g (pt 0 (nuz g)) l e (m + e) j) r) = ∑ l ∈ range (rgL g), ∑ e ∈ range 2, ∑ m ∈ range (l + 1 - e), ∑ j ∈ range (rgJ g l), 1 * io (fF g (pt 0 (nuz g)) l e (m + e) j) r ^ 2 -/ simp only [hg, if_true, dlt, quad_diagonal]]
    --> ⊢ ∑ i ∈ range 3, ∑ l ∈ range (rgL i), ∑ e ∈ range 2, ∑ m ∈ range (l + 1 - e), ∑ j ∈ range (rgJ i l), 1 * io (fF i (pt 0 (nuz i)) l e (m + e) j) r ^ 2 ≤ …
    simp only [dot, sum_sigma']
    have P := F.O.2.2.2.1
    --> P : ∀ g < 3, ∀ l < rgL g, ∀ m < l + 1, ∀ j < rgJ g l, cnp m g l j < ncn m ∧ cng m (cnp m g l j) = g ∧ cnl m (cnp m g l j) = l ∧ cnj m (cnp m g l j) = j
    --> ⊢ (long)
    refine sum_le_sum_of_injOn (fun a => ⟨(a.2.2.1, a.2.2.2.1 + a.2.2.1), cnp (a.2.2.2.1 + a.2.2.1) a.1 a.2.1 a.2.2.2.2⟩) ?_ ?_ ?_ fun _ _ _ => mul_self_nonneg _
    --> ⊢ Set.InjOn (fun a => ⟨(a.snd.snd.fst, a.snd.snd.snd.fst + a.snd.snd.fst), cnp (a.snd.snd.snd.fst + a.snd.snd.fst) a.fst a.snd.fst a.snd.snd.snd.snd⟩) ↑((range 3).sigma fun a => (range (rgL a)).sigma fun a_1 => (range 2).sigma fun a_2 => (range (a_1 + 1 - a_2)).sigma fun a_3 => range (rgJ a a_1))
    · refine Set.LeftInvOn.injOn (f₁' := fun b => ⟨cng b.1.2 b.2, cnl b.1.2 b.2, b.1.1, b.1.2 - b.1.1, cnj b.1.2 b.2⟩) ?_
      --> ⊢ Set.LeftInvOn (fun b => ⟨cng b.fst.2 b.snd, ⟨cnl b.fst.2 b.snd, ⟨b.fst.1, ⟨b.fst.2 - b.fst.1, cnj b.fst.2 b.snd⟩⟩⟩⟩) … …
      rintro ⟨g, l, e, m, j⟩ k; simp only [mem_coe, mem_sigma, mem_range] at k
      --> g l e m j : ℕ;  k : g < 3 ∧ l < rgL g ∧ e < 2 ∧ m < l + 1 - e ∧ j < rgJ g l
      --> ⊢ … (… ⟨g, ⟨l, ⟨e, ⟨m, j⟩⟩⟩⟩) = ⟨g, ⟨l, ⟨e, ⟨m, j⟩⟩⟩⟩
      simp only [P g k.1 l k.2.1 (m + e) (by omega) j k.2.2.2.2, Nat.add_sub_cancel]
    --> ⊢ image (fun a => ⟨(a.snd.snd.fst, a.snd.snd.snd.fst + a.snd.snd.fst), cnp (a.snd.snd.snd.fst + a.snd.snd.fst) a.fst a.snd.fst a.snd.snd.snd.snd⟩) ((range 3).sigma fun a => (range (rgL a)).sigma fun a_1 => (range 2).sigma fun a_2 => (range (a_1 + 1 - a_2)).sigma fun a_3 => range (rgJ a a_1)) ⊆ (Sec nsec).sigma fun a => range (ncn a.2)
    · rw [image_subset_iff]; rintro ⟨g, l, e, m, j⟩ k; simp only [mem_sigma, mem_range, mem_Sec, Ok] at k ⊢
      --> g l e m j : ℕ;  k : g < 3 ∧ l < rgL g ∧ e < 2 ∧ m < l + 1 - e ∧ j < rgJ g l
      --> ⊢ ((e < 2 ∧ e ≤ m + e) ∧ m + e < nsec) ∧ cnp (m + e) g l j < ncn (m + e)
      have := (P g k.1 l k.2.1 (m + e) (by omega) j k.2.2.2.2).1; have := (F.O.2.1 g k.1).2.2; /-> this✝ : cnp (m + e) g l j < ncn (m + e);  this : rgL g ≤ nsec -/ omega
    · rintro ⟨g, l, e, m, j⟩ k; simp only [mem_sigma, mem_range] at k
      --> g l e m j : ℕ;  k : g < 3 ∧ l < rgL g ∧ e < 2 ∧ m < l + 1 - e ∧ j < rgJ g l  ⊢ (long)
      have p := P g k.1 l k.2.1 (m + e) (by omega) j k.2.2.2.2
      --> p : cnp (m + e) g l j < ncn (m + e) ∧ cng (m + e) (cnp (m + e) g l j) = g ∧ cnl (m + e) (cnp (m + e) g l j) = l ∧ cnj (m + e) (cnp (m + e) g l j) = j
      --> ⊢ (long)
      simp only [yT, Tg2 p.1, At2 (show Ok e (m + e) from ⟨k.2.2.1, by omega⟩), p]; /-> ⊢ 1 * io (fF g (pt 0 (nuz g)) l e (m + e) j) r ^ 2 ≤ io (fF g (pt 0 (nuz g)) l e (m + e) j) r * io (fF g (pt 0 (nuz g)) l e (m + e) j) r -/ exact le_of_eq (by ring)
  simp only [sum_range_succ, sum_range_zero] at a b c; linarith

def _root_.Mu.H1 (u : Space → ℝ) : ℝ := kin0 * Bf delB u u - (∫ x, Wt x * u x ^ 2) + FinU u
structure _root_.Mu.Dec (u r : Space → ℝ) (x v : ℕ × ℕ → ℕ → ℝ) : Prop where
  orth : Orth r
  eq : u = fun y => r y + 1 * Gx x y
  seg : ∀ s : ℕ × ℕ, Seg (nvr s.2) (v s) 0 (ngp s.2) (x s)
  orb : ∀ s ∈ Sec nsec, ∀ a < nob s.2, LV (nvr s.2) (v s) (tgL s.2 (ngp s.2 + a)) (cO u s a)
  le : (kap1 + eta1) * Bf delB r r + ∑ s ∈ Sec nsec, quad (nvr s.2) (stA s.2) (v s) ≤ H1 u

theorem stage0 (hu : Trial u) : ∃ r x v, Dec u r x v := by
  have (s) (hs : s ∈ Sec nsec) := solve (F.O.2.2.2.2.1 _ (mem_Sec.1 hs).2).1 (F.O.2.2.2.2.1 _ (mem_Sec.1 hs).2).2 fun i => io (φs s (Bx s.2 i)) u
  --> this : ∀ s ∈ Sec nsec, ∃ x, ∀ i < ngp s.2, dot (ngp s.2) (axB s.2 i) x = io (φs s (Bx s.2 i)) u
  choose! x hx using this
  --> x : ℕ × ℕ → ℕ → ℝ
  --> hx : ∀ s ∈ Sec nsec, ∀ i < ngp s.2, dot (ngp s.2) (axB s.2 i) (x s) = io (φs s (Bx s.2 i)) u
  have tg := F.tG x
  --> tg : Trial (Gx x)
  obtain ⟨r, hr, e⟩ : ∃ r, Orth r ∧ u = fun y => r y + 1 * Gx x y := ⟨fun y => u y + -1 * Gx x y, ⟨by fun_prop, fun s hs i hi => by
    --> s : ℕ × ℕ;  hs : s ∈ Sec nsec;  i : ℕ;  hi : i < ngp s.2
    --> ⊢ (io (φs s (Bx s.2 i)) fun y => u y + -1 * Gx x y) = 0
    rw [io_add hu tg ((F.fB (fun _ => F.gle) _ (mem_Sec.1 hs).2 i hi).φ s), Gx, F.io_Bx (fun _ => F.gle) x hs hi, hx s hs i hi]; ring⟩, by ext; /-> x✝ : Space  ⊢ u x✝ = (fun y => u y + -1 * Gx x y) x✝ + 1 * Gx x x✝ -/ ring⟩
  have tr := hr.1
  --> tr : Trial r
  let v (s : ℕ × ℕ) := cat (ngp s.2) (x s) (yT r s)
  have sl (s : ℕ × ℕ) : Seg (nvr s.2) (v s) 0 (ngp s.2) (x s) := seg_l ..
  have sr (s : ℕ × ℕ) : Seg (nvr s.2) (v s) (ngp s.2) (ntg s.2) (yT r s) := seg_r ..
  have lv (s) (hs : s ∈ Sec nsec) (q) (hq : q < ntg s.2) : LV (nvr s.2) (v s) (tgL s.2 q) (yT u s q) := by
    have hm := (mem_Sec.1 hs).2
    --> hm : s.2 < nsec
    refine (((sl s).lv (tgO s.2 q)).add ((sr s).at hq)).to ?_
    --> ⊢ dot (ngp s.2) (tgO s.2 q) (x s) + yT r s q = yT u s q
    rw [e, yT, yT, io_add tr tg ((F.rTg hm q).φ s), Gx, (rad_Ag F.H).io' x hs (F.rTg hm q), one_mul, add_comm, tgO_eq]
    --> ⊢ io (φs s (Tg s.2 q)) r + dot (ngp s.2) (tgO_raw s.2 q) (x s) = io (φs s (Tg s.2 q)) r + dot (ngp s.2) (fun i => ip s.2 (Tg s.2 q) (Ax s.2 i)) (x s)
    refine congrArg _ (rsum fun j hj => congrArg (· * _) ?_)
    --> j : ℕ;  hj : j < ngp s.2  ⊢ tgO_raw s.2 q j = (fun i => ip s.2 (Tg s.2 q) (Ax s.2 i)) j
    refine Eq.symm ((ip_lc _ _ (F.rTg' hm q) (rad_Ag F.H _ hm j hj)).trans (rsum fun i hi => ?_))
    --> i : ℕ;  hi : i < tgn s.2 q
    --> ⊢ tgc s.2 q i * ip s.2 (At (tgk s.2 q) s.2 i) (Ax s.2 j) = tgc s.2 q i * atO s.2 (tgk s.2 q) 1 i j
    rw [← At1, F.ip3 (h := 1) hm (F.tgl hm q).1 (hi.trans_le (F.tgl hm q).2) (by simp) hj]
  have lo (s) (hs : s ∈ Sec nsec) (a) (ha : a < nob s.2) : LV (nvr s.2) (v s) (tgL s.2 (ngp s.2 + a)) (cO u s a) :=
    (lv s hs _ (by unfold ntg; omega)).to (by rw [yT, Tg1 ha, cO])
  refine ⟨r, x, v, hr, e, sl, lo, ?_⟩
  --> ⊢ (kap1 + eta1) * Bf delB r r + ∑ s ∈ Sec nsec, quad (nvr s.2) (stA s.2) (v s) ≤ H1 u
  let t (s : ℕ × ℕ) (q : ℕ) := dot (nvr s.2) (tgT s.2 q) (v s)
  have hA (s) (hs : s ∈ Sec nsec) : quad (nvr s.2) (stA s.2) (v s) = kin0 * quad (ngp s.2) (axB s.2) (x s) - dot (ngp s.2) (x s) (yT u s) - dot (ngp s.2) (x s) (yT r s) +
      (dot (nbo s.2) (cO u s) fun a => dot (nbo s.2) (zfin s.2 a) (cO u s) + 2 * io (φs s (FF s.2 a)) u) -
      (dot (ncn s.2) (fun i => yT r s (ngp s.2 + nob s.2 + nbo s.2 + i)) fun i => yT r s (ngp s.2 + nob s.2 + nbo s.2 + i)) +
      (2 * dot (ntg s.2) (t s) (yT r s) - quad (ntg s.2) (tgK s.2) (t s)) := by
    have hm := (mem_Sec.1 hs).2
    --> hm : s.2 < nsec
    have lt (q) (_ : q < ntg s.2) : LV (nvr s.2) (v s) (tgT s.2 q) (t s q) := rfl
    have lb (a) (ha : a < nbo s.2) := lo s hs a (ha.trans_le (F.H.1 _ hm).1)
    --> lb : ∀ a < nbo s.2, LV (nvr s.2) (v s) (tgL s.2 (ngp s.2 + a)) (cO u s a)
    have lf (a) (ha : a < nbo s.2) : LV (nvr s.2) (v s) (tgL s.2 (ngp s.2 + nob s.2 + a)) (io (φs s (FF s.2 a)) u) :=
      (lv s hs _ (by unfold ntg; omega)).to (by rw [yT, F.Tg4 hm ha])
    have lc (i) (hi : i < ncn s.2) := (sr s).at (i := ngp s.2 + nob s.2 + nbo s.2 + i) (by unfold ntg; /-> i : ℕ;  hi : i < ncn s.2  ⊢ ngp s.2 + nob s.2 + nbo s.2 + i < ngp s.2 + nob s.2 + nbo s.2 + ncn s.2 -/ omega)
    --> lc : ∀ i < ncn s.2, LV (nvr s.2) (v s) (dlt (ngp s.2 + (ngp s.2 + nob s.2 + nbo s.2 + i))) (yT r s (ngp s.2 + nob s.2 + nbo s.2 + i))
    rw [stA_eq]; unfold stA_raw; rw [tgU_eq, tgF_eq]
    refine ((((QV.dot (fun i hi => (sl s).at hi) fun i hi => ((((sl s).lv (axB s.2 i)).mul kin0).sub (lv s hs i (by unfold ntg; omega))).sub ((sr s).at (i := i) (by unfold ntg; omega))).add
      (QV.dot lb fun a ha => (LV.comb lb (zfin s.2 a)).add ((lf a ha).mul 2))).sub (QV.dot lc lc)).add
      (QV.dot lt fun q hq => (((sr s).at hq).mul 2).sub (LV.comb lt (tgK s.2 q)))).to ?_
    refine congrArg₂ _ (congrArg (· - _) (congrArg (· + _) ?_)) ?_ <;> simp only [dot, quad, mul_sub, sum_sub_distrib, mul_sum]
    --> ⊢ ∑ x_1 ∈ range (ngp s.2), ∑ i ∈ range (ngp s.2), x s x_1 * (kin0 * (axB s.2 x_1 i * x s i)) - ∑ x_1 ∈ range (ngp s.2), x s x_1 * yT u s x_1 - ∑ x_1 ∈ range (ngp s.2), x s x_1 * yT r s x_1 = ∑ x_1 ∈ range (ngp s.2), ∑ i ∈ range (ngp s.2), kin0 * (x s x_1 * axB s.2 x_1 i * x s i) - ∑ i ∈ range (ngp s.2), x s i * yT u s i - ∑ i ∈ range (ngp s.2), x s i * yT r s i
    · congr 2; /-> ⊢ ∑ x_1 ∈ range (ngp s.2), ∑ i ∈ range (ngp s.2), x s x_1 * (kin0 * (axB s.2 x_1 i * x s i)) = ∑ x_1 ∈ range (ngp s.2), ∑ i ∈ range (ngp s.2), kin0 * (x s x_1 * axB s.2 x_1 i * x s i) -/ sring
    --> ⊢ ∑ x ∈ range (ntg s.2), t s x * (2 * yT r s x) - ∑ x ∈ range (ntg s.2), ∑ i ∈ range (ntg s.2), t s x * (tgK s.2 x i * t s i) = ∑ i ∈ range (ntg s.2), 2 * (t s i * yT r s i) - ∑ i ∈ range (ntg s.2), ∑ j ∈ range (ntg s.2), t s i * tgK s.2 i j * t s j
    · congr 1 <;> sring
  have tW := F.tWt
  --> tW : Tempered Wt
  have hw {w} (hw : Trial w) : ∑ s ∈ Sec nsec, dot (ngp s.2) (x s) (yT w s) = io (Gx x) fun y => Wt y * w y := by
    rw [Gx, (rad_Ag F.H).io x (by fun_prop)]
    --> ⊢ … = ∑ s ∈ Sec nsec, dot (ngp s.2) (x s) fun i => io (φs s (Ax s.2 i)) fun y => Wt y * w y
    refine sum_congr rfl fun s hs => rsum fun i hi => congrArg _ ?_
    --> s : ℕ × ℕ;  hs : s ∈ Sec nsec;  i : ℕ;  hi : i < ngp s.2
    --> ⊢ yT w s i = (fun i => io (φs s (Ax s.2 i)) fun y => Wt y * w y) i
    simp only [yT, io, φs, F.Tg0 (mem_Sec.1 hs).2 hi]; congr 1; ext; /-> x✝ : Space  ⊢ Th s.1 s.2 x✝ * (Wt x✝ * Ax s.2 i x✝) * w x✝ = Th s.1 s.2 x✝ * Ax s.2 i x✝ * (Wt x✝ * w x✝) -/ ring
  have hW : ∫ y, Wt y * u y ^ 2 = _ := ((((hi_io tg (show Trial fun y => Wt y * u y by fun_prop)).add (hi_io tg (show Trial fun y => Wt y * r y by fun_prop))).add
    (g := fun y => Wt y * r y ^ 2) ⟨by fun_prop, rfl⟩).congr (fun y => by rw [e]; ring) rfl).2
  --> hW : ∫ (y : Space), Wt y * u y ^ 2 = ((io (Gx x) fun y => Wt y * u y) + io (Gx x) fun y => Wt y * r y) + ∫ (x : Space), Wt x * r x ^ 2
  have hB := F.pyth hr x; rw [← e] at hB
  --> hB : Bf delB u u = Bf delB r r + ∑ s ∈ Sec nsec, quad (ngp s.2) (axB s.2) (x s)
  have c1 := F.compl hr t; have c2 := F.count tr
  --> c1 : ∑ s ∈ Sec nsec, (2 * dot (ntg s.2) (t s) (yT r s) - quad (ntg s.2) (tgK s.2) (t s)) ≤ thet * Bf delB r r + del1 * ∫ (x : Space), r x ^ 2
  --> c2 : (∫ (x : Space), Wt x * r x ^ 2) + (rgv 0 + rgv 1 + rgv 2) * ∫ (x : Space), r x ^ 2 ≤ (rtau 0 + rtau 1 + rtau 2) * Bf delB r r + ∑ s ∈ Sec nsec, dot (ncn s.2) (fun i => yT r s (ngp s.2 + nob s.2 + nbo s.2 + i)) fun i => yT r s (ngp s.2 + nob s.2 + nbo s.2 + i)
  rw [sum_congr rfl hA, sum_add_distrib, sum_sub_distrib, sum_add_distrib, sum_sub_distrib, sum_sub_distrib, ← mul_sum, hw hu, hw tr, H1, hW, hB, FinU]
  linarith [mul_le_mul_of_nonneg_right F.O.1.2.2.2.2 (F.bf_nonneg tr), mul_le_mul_of_nonneg_right F.O.1.2.2.2.1 (show 0 ≤ ∫ y, r y ^ 2 by positivity)]

omit F in
theorem Gx_sub (x y : ℕ × ℕ → ℕ → ℝ) (z) : Gx (fun s i => x s i - y s i) z = Gx x z - Gx y z := by simp only [Gx, cb, φs, lc, sub_mul, mul_sub, sum_sub_distrib]
def _root_.Mu.Gp (z : ℕ × ℕ → ℕ → ℝ) : Space → ℝ := Gx fun s i => dot (npz s.2) (pzP s.2 i) (z s)

theorem stage1 (hu : Trial u) : ∃ z : ℕ × ℕ → ℕ → ℝ, (∀ s ∈ Sec nsec, ∀ a, npw s.2 + a < npz s.2 → z s (npw s.2 + a) = cO u s (nbo s.2 + a)) ∧
    ∀ (f : Space → ℝ) (Γ : ℝ) (t : ℕ × ℕ → ℕ → ℝ), Trial f → (∀ w, Trial w → 2 * io f w - Γ ≤ kap1 * Bf delB w w) → (∀ s ∈ Sec nsec, ∀ i < ngp s.2, io f (φs s (Ax s.2 i)) = t s i) →
      eta1 * Bf delB (fun y => u y + -1 * Gp z y) (fun y => u y + -1 * Gp z y) + 2 * io f u - Γ +
        ∑ s ∈ Sec nsec, (quad (npz s.2) (pzM s.2) (z s) - 2 * dot (ngp s.2) (t s) (fun i => dot (npz s.2) (pzE s.2 i) (z s)) - quad (ngp s.2) (grG s.2) (t s)) ≤ H1 u := by
  obtain ⟨r, x, v, hr, e, sl, lo, le⟩ := F.stage0 hu
  --> r : Space → ℝ;  x v : ℕ × ℕ → ℕ → ℝ;  hr : Orth r;  e : u = fun y => r y + 1 * Gx x y
  --> sl : ∀ (s : ℕ × ℕ), Seg (nvr s.2) (v s) 0 (ngp s.2) (x s)
  --> lo : ∀ s ∈ Sec nsec, ∀ a < nob s.2, LV (nvr s.2) (v s) (tgL s.2 (ngp s.2 + a)) (cO u s a)
  --> le : (kap1 + eta1) * Bf delB r r + ∑ s ∈ Sec nsec, quad (nvr s.2) (stA s.2) (v s) ≤ H1 u
  let z (s : ℕ × ℕ) (b : ℕ) := dot (nvr s.2) (pzL s.2 b) (v s)
  refine ⟨z, fun s hs a ha => ?_, fun f Γ t hf hΓ ht => ?_⟩
  --> s : ℕ × ℕ;  hs : s ∈ Sec nsec;  a : ℕ;  ha : npw s.2 + a < npz s.2
  --> ⊢ z s (npw s.2 + a) = cO u s (nbo s.2 + a)
  · have := (F.O.2.2.2.2.2.1 _ (mem_Sec.1 hs).2).1
    --> this : npz s.2 + nbo s.2 = npw s.2 + nob s.2
    rw [← lo s hs _ (by omega)]; /-> ⊢ z s (npw s.2 + a) = dot (nvr s.2) (tgL s.2 (ngp s.2 + (nbo s.2 + a))) (v s) -/ simp [z, dot, pzL]
  --> f : Space → ℝ;  Γ : ℝ;  t : ℕ × ℕ → ℕ → ℝ;  hf : Trial f
  --> hΓ : ∀ (w : Space → ℝ), Trial w → 2 * io f w - Γ ≤ kap1 * Bf delB w w
  --> ht : ∀ s ∈ Sec nsec, ∀ i < ngp s.2, io f (φs s (Ax s.2 i)) = t s i
  let d (s : ℕ × ℕ) (i : ℕ) := dot (ngp s.2) (grH s.2 i) (t s)
  let y (s : ℕ × ℕ) (i : ℕ) := x s i - dot (npz s.2) (pzP s.2 i) (z s)
  have io' (c) : io f (fun y => r y + 1 * Gx c y) = io f r + ∑ s ∈ Sec nsec, dot (ngp s.2) (t s) (c s) := by
    rw [io_add hr.1 (F.tG c) hf, one_mul, io_comm f (Gx c), Gx, (rad_Ag F.H).io c hf]
    --> ⊢ (io f r + ∑ s ∈ Sec nsec, dot (ngp s.2) (c s) fun i => io (φs s (Ax s.2 i)) f) = …
    exact congrArg _ (sum_congr rfl fun s hs => rsum fun i hi => by rw [← ht s hs i hi, io_comm, mul_comm])
  have a := hΓ (fun y => r y + 1 * Gx d y) (by have := hr.1; have := F.tG d; /-> this✝ : Trial r;  this : Trial (Gx d)  ⊢ Trial fun y => r y + 1 * Gx d y -/ fun_prop)
  --> a : (2 * io f fun y => r y + 1 * Gx d y) - Γ ≤ kap1 * Bf delB (fun y => r y + 1 * Gx d y) fun y => r y + 1 * Gx d y
  rw [F.pyth hr, io'] at a
  --> a : 2 * (io f r + ∑ s ∈ Sec nsec, dot (ngp s.2) (t s) (d s)) - Γ ≤ kap1 * (Bf delB r r + ∑ s ∈ Sec nsec, quad (ngp s.2) (axB s.2) (d s))
  have b := io' x; rw [← e] at b
  --> b : io f u = io f r + ∑ s ∈ Sec nsec, dot (ngp s.2) (t s) (x s)
  rw [b, show (fun w => u w + -1 * Gp z w) = fun w => r w + 1 * Gx y w by ext w; simp only [e, y, Gx_sub, Gp]; ring, F.pyth hr]
  --> ⊢ eta1 * (Bf delB r r + ∑ s ∈ Sec nsec, quad (ngp s.2) (axB s.2) (y s)) + 2 * (io f r + ∑ s ∈ Sec nsec, dot (ngp s.2) (t s) (x s)) - Γ + … ≤ H1 u
  have c : ∑ s ∈ Sec nsec, (quad (npz s.2) (pzM s.2) (z s) - 2 * dot (ngp s.2) (t s) (fun i => dot (npz s.2) (pzE s.2 i) (z s)) - quad (ngp s.2) (grG s.2) (t s)) ≤
      ∑ s ∈ Sec nsec, quad (nvr s.2) (stA s.2) (v s) - eta1 * ∑ s ∈ Sec nsec, quad (ngp s.2) (axB s.2) (y s) - kap1 * ∑ s ∈ Sec nsec, quad (ngp s.2) (axB s.2) (d s) -
      2 * (∑ s ∈ Sec nsec, dot (ngp s.2) (t s) (x s) - ∑ s ∈ Sec nsec, dot (ngp s.2) (t s) (d s)) := by
    simp only [mul_sum, ← sum_sub_distrib]; refine sum_le_sum fun s hs => ?_
    --> s : ℕ × ℕ;  hs : s ∈ Sec nsec
    --> ⊢ … - quad (ngp s.2) (grG s.2) (t s) ≤ quad (nvr s.2) (stA s.2) (v s) - eta1 * quad (ngp s.2) (axB s.2) (y s) - kap1 * quad (ngp s.2) (axB s.2) (d s) - 2 * (dot (ngp s.2) (t s) (x s) - dot (ngp s.2) (t s) (d s))
    have s1 := seg_l (nvr s.2) (ngp s.2) (v s) (t s); have s2 := seg_r (nvr s.2) (ngp s.2) (v s) (t s)
    --> s1 : Seg (nvr s.2 + ngp s.2) (cat (nvr s.2) (v s) (t s)) 0 (nvr s.2) (v s)
    --> s2 : Seg (nvr s.2 + ngp s.2) (cat (nvr s.2) (v s) (t s)) (nvr s.2) (ngp s.2) (t s)
    generalize cat (nvr s.2) (v s) (t s) = w at s1 s2
    --> w : ℕ → ℝ;  s1 : Seg (nvr s.2 + ngp s.2) w 0 (nvr s.2) (v s)
    --> s2 : Seg (nvr s.2 + ngp s.2) w (nvr s.2) (ngp s.2) (t s)
    have lz (b) (_ : b < npz s.2) : LV (nvr s.2 + ngp s.2) w (s1z s.2 b) (z s b) := by rw [s1z_eq]; /-> ⊢ LV (nvr s.2 + ngp s.2) w (s1z_raw s.2 b) (z s b) -/ exact s1.lv (pzL s.2 b)
    have lx (i) (hi : i < ngp s.2) := (s1.at (i := i) (by unfold nvr; omega)).to (t := x s i) (by simpa using (sl s).2 i hi)
    --> lx : ∀ i < ngp s.2, LV (nvr s.2 + ngp s.2) w (dlt (0 + i)) (x s i)
    have ly (i) (hi : i < ngp s.2) : LV (nvr s.2 + ngp s.2) w (s1x s.2 i) (y s i) := by rw [s1x_eq]; /-> ⊢ LV (nvr s.2 + ngp s.2) w (s1x_raw s.2 i) (y s i) -/ exact (lx i hi).sub (LV.comb lz (pzP s.2 i))
    have ld (i) (_ : i < ngp s.2) : LV (nvr s.2 + ngp s.2) w (s1d s.2 i) (d s i) := s2.lv (grH s.2 i)
    have p := (F.O.2.2.2.2.2.1 _ (mem_Sec.1 hs).2).2.2
    --> p : psd (nvr s.2 + ngp s.2) fun p r => s1M s.2 p r
    unfold s1M at p; rw [s1a_eq, s1b_eq, s1c_eq, s1m_eq] at p
    --> p : psd (nvr s.2 + ngp s.2) fun p r => ((if 0 ≤ p ∧ p < 0 + nvr s.2 then if 0 ≤ r ∧ r < 0 + nvr s.2 then stA s.2 (p - 0) (r - 0) else 0 else 0) - eta1 * ∑ i ∈ range (ngp s.2), s1x s.2 i p * s1a_raw s.2 i r - kap1 * ∑ i ∈ range (ngp s.2), s1d s.2 i p * s1b_raw s.2 i r + if nvr s.2 ≤ p ∧ p < nvr s.2 + ngp s.2 then s1c_raw s.2 (p - nvr s.2) r else 0) - ∑ c ∈ range (npz s.2), s1z s.2 c p * s1m_raw s.2 c r
    have lc (i) (hi : i < ngp s.2) : LV (nvr s.2 + ngp s.2) w (s1c_raw s.2 i) _ := (s2.lv (grG s.2 i)).sub ((((lx i hi).sub (ld i hi)).sub (LV.comb lz (pzE s.2 i))).mul 2)
    --> lc : ∀ i < ngp s.2, LV (nvr s.2 + ngp s.2) w (s1c_raw s.2 i) (dot (ngp s.2) (grG s.2 i) (t s) - 2 * (x s i - d s i - dot (npz s.2) (pzE s.2 i) (z s)))
    have := (((((s1.quad (stA s.2)).sub ((QV.conj ly (axB s.2)).mul eta1)).sub ((QV.conj ld (axB s.2)).mul kap1)).add (s2.row lc)).sub (QV.conj lz (pzM s.2))).nonneg p
    --> this : 0 ≤ (quad (nvr s.2) (stA s.2) (v s) - eta1 * quad (ngp s.2) (axB s.2) (y s) - kap1 * quad (ngp s.2) (axB s.2) (d s) + dot (ngp s.2) (t s) fun k => dot (ngp s.2) (grG s.2 k) (t s) - 2 * (x s k - d s k - dot (npz s.2) (pzE s.2 k) (z s))) - quad (npz s.2) (pzM s.2) (z s)
    have k (a b c d : ℕ → ℝ) : dot (ngp s.2) (t s) (fun i => a i - 2 * (b i - c i - d i)) = dot (ngp s.2) (t s) a - 2 * (dot (ngp s.2) (t s) b - dot (ngp s.2) (t s) c - dot (ngp s.2) (t s) d) := by
      simp only [dot, mul_sum, ← sum_sub_distrib]; /-> ⊢ ∑ x ∈ range (ngp s.2), t s x * (a x - 2 * (b x - c x - d x)) = ∑ x ∈ range (ngp s.2), (t s x * a x - 2 * (t s x * b x - t s x * c x - t s x * d x)) -/ sring
    rw [k, bil_eq (A := grG s.2)] at this
    --> this : 0 ≤ … + (bil (ngp s.2) (ngp s.2) (grG s.2) (t s) (t s) - 2 * (dot (ngp s.2) (t s) (x s) - dot (ngp s.2) (t s) (d s) - dot (ngp s.2) (t s) fun k => dot (npz s.2) (pzE s.2 k) (z s))) - quad (npz s.2) (pzM s.2) (z s)
    have : bil _ _ (grG s.2) (t s) (t s) = quad (ngp s.2) (grG s.2) (t s) := rfl
    --> this : bil (ngp s.2) (ngp s.2) (grG s.2) (t s) (t s) = quad (ngp s.2) (grG s.2) (t s)
    linarith
  linarith
end FS
end Mu
end
end

-- Module Scan
section
noncomputable section
namespace Mu
open MeasureTheory Finset Numerics QM
open scoped Real

def Cst (N : (Space → ℝ) → ℝ) (c : ℝ) : Prop := ∀ ψ, St ψ → ∃ A, L1 ψ N A ∧ A ≤ c * nn ψ
section
variable {N M : (Space → ℝ) → ℝ} {c d : ℝ}
theorem Cst.sq {f} (h : Trial f) : Cst (fun u => io f u * io f u) (2 * io f f) := fun _ k => ⟨_, l1_γ k h.rapid h.rapid, γ_le k h.rapid⟩
theorem Cst.mul (h : Cst N c) {t : ℝ} (ht : 0 ≤ t) : Cst (fun u => t * N u) (t * c) := fun ψ k =>
  let ⟨_, a, b⟩ := h ψ k; ⟨_, a.mul t, by rw [mul_assoc]; /-> ⊢ t * w✝ ≤ t * (c * nn ψ) -/ gcongr⟩
theorem Cst.sum {ι : Type*} (s : Finset ι) {N : ι → (Space → ℝ) → ℝ} {c : ι → ℝ} (h : ∀ i ∈ s, Cst (N i) (c i)) : Cst (fun u => ∑ i ∈ s, N i u) (∑ i ∈ s, c i) := fun ψ k => by
  --> ⊢ ∃ A, L1 ψ (fun u => ∑ i ∈ s, N i u) A ∧ A ≤ (∑ i ∈ s, c i) * nn ψ
  choose! A a b using fun i hi => h i hi ψ k
  --> A : ι → ℝ;  a : ∀ i ∈ s, L1 ψ (N i) (A i);  b : ∀ i ∈ s, A i ≤ c i * nn ψ
  exact ⟨_, L1.sum s a, by rw [sum_mul]; /-> ⊢ ∑ a ∈ s, A a ≤ ∑ i ∈ s, c i * nn ψ -/ exact sum_le_sum b⟩
theorem Cst.congr (h : Cst N c) (e : ∀ u, Test u → M u = N u) (f : d = c) : Cst M d := fun ψ k =>
  let ⟨_, a, b⟩ := h ψ k; ⟨_, a.congr e rfl k, f ▸ b⟩
theorem Cst.lc {n} {f : ℕ → Space → ℝ} {G : ℕ → ℕ → ℝ} (h : ∀ i < n, Trial (f i)) (hG : ∀ i < n, ∀ j < n, io (f i) (f j) = G i j) (L : ℕ → ℝ) :
    Cst (fun u => dot n L (fun i => io (f i) u) * dot n L fun i => io (f i) u) (2 * quad n G L) :=
  (Cst.sq (trial_lc L h)).congr (fun u hu => by rw [io_lc L h hu.trial]) (congrArg _ (by
    --> ⊢ quad n G L = io (Mu.lc n L f) (Mu.lc n L f)
    rw [io_lc L h (trial_lc L h)]; refine rsum fun i hi => ?_
    --> i : ℕ;  hi : i < n  ⊢ ∑ j ∈ range n, L i * G i j * L j = L i * (fun i => io (f i) (Mu.lc n L f)) i
    beta_reduce; rw [io_comm, io_lc L h (h i hi), dot, mul_sum]; /-> ⊢ ∑ j ∈ range n, L i * G i j * L j = ∑ i_1 ∈ range n, L i * (L i_1 * io (f i_1) (f i)) -/ exact rsum fun j hj => by rw [io_comm, hG i hi j hj]; /-> j : ℕ;  hj : j < n  ⊢ L i * G i j * L j = L i * (L j * G i j) -/ ring))
end

def Hm (C : Space) (e j : ℕ) (x : Space) : ℝ := solidHarmonic (mfl e j) (sm e (mfm e j)) (x - C)
def fT (c : ℕ → ℝ) (C : Space) (e j : ℕ) : Space → ℝ := lc (rgn 3) c fun b x => Hm C e j x * ga (rga 3 b) C x
def fS (C : Space) (e j : ℕ) : Space → ℝ := fT (mfc e j) C e j
def fU (C : Space) (u : Space → ℝ) (e j : ℕ) : ℝ := io (fS C e j) u
def Pt (w : ℕ) : Space := pt (grX (ptx w)) (grZ (ptz w))
variable {u v : Space → ℝ} {e j : ℕ}
theorem trial_Hg (S : ScanN.Facts) (C e j) : ∀ b < rgn 3, Trial fun x => Hm C e j x * ga (rga 3 b) C x := fun b hb => by
  --> ⊢ Trial fun x => Hm C e j x * ga (rga 3 b) C x
  have := trial_ga (S.1.2.2.2.2.2.2.2 b hb).1 C; unfold Hm; /-> this : Trial (ga (rga 3 b) C)  ⊢ Trial fun x => solidHarmonic (mfl e j) (sm e (mfm e j)) (x - C) * ga (rga 3 b) C x -/ fun_prop
theorem trial_fS (S : ScanN.Facts) (C e j) : Trial (fS C e j) := trial_lc _ (trial_Hg S C e j)

theorem hi_harm (S : ScanN.Facts) {e' k} (he : e < 2) (he' : e' < 2) (hj : j < mfn e) (hk : k < mfn e') {p : ℝ} (hp : 0 < p) (C) :
    HI (fun x => Hm C e j x * Hm C e' k x * ga p C x) (if e = e' then mfS e j k p else 0) := by
  have a := S.2.1 e he j hj; have b := S.2.1 e' he' k hk
  --> a : e ≤ mfm e j ∧ mfm e j ≤ mfl e j;  b : e' ≤ mfm e' k ∧ mfm e' k ≤ mfl e' k
  have m1 : sm e (mfm e j) ∈ Icc (-mfl e j : ℤ) (mfl e j) := by rw [mem_Icc, sm]; /-> ⊢ (-↑(mfl e j) ≤ if e = 0 then ↑(mfm e j) else -↑(mfm e j)) ∧ (if e = 0 then ↑(mfm e j) else -↑(mfm e j)) ≤ ↑(mfl e j) -/ split_ifs <;> omega
  have m2 : sm e' (mfm e' k) ∈ Icc (-mfl e' k : ℤ) (mfl e' k) := by rw [mem_Icc, sm]; /-> ⊢ (-↑(mfl e' k) ≤ if e' = 0 then ↑(mfm e' k) else -↑(mfm e' k)) ∧ (if e' = 0 then ↑(mfm e' k) else -↑(mfm e' k)) ≤ ↑(mfl e' k) -/ split_ifs <;> omega
  have m3 : sm e (mfm e j) = sm e' (mfm e' k) ↔ e = e' ∧ mfm e j = mfm e' k := by unfold sm; /-> ⊢ ((if e = 0 then ↑(mfm e j) else -↑(mfm e j)) = if e' = 0 then ↑(mfm e' k) else -↑(mfm e' k)) ↔ e = e' ∧ mfm e j = mfm e' k -/ split_ifs <;> omega
  have h := integral_timesHarmonic_mul_timesHarmonic (R := fun r => r ^ mfl e j * 1) (S := fun r => r ^ mfl e' k * Real.exp (-p * r ^ 2)) m1 m2
  simp only [timesHarmonic_pow_mul m1, timesHarmonic_pow_mul m2, m3] at h
  have i : Integrable fun x : Space => 1 * solidHarmonic (mfl e j) (sm e (mfm e j)) x * (Real.exp (-p * ‖x‖ ^ 2) * solidHarmonic (mfl e' k) (sm e' (mfm e' k)) x) := by
    have : Trial fun x : Space => Real.exp (-p * ‖x‖ ^ 2) := by have := trial_ga hp 0; unfold ga at this; /-> this : Trial fun x => rexp (-p * ‖x - 0‖ ^ 2) -/ simpa using this
    exact (Trial.tempered_mul (this.mul_tempered (by fun_prop)) (by fun_prop)).integrable
  refine (HI.shift ⟨i, h i⟩ C).congr (fun x => by simp only [Hm, ga]; ring) ?_
  --> ⊢ (if e = e' then mfS e j k p else 0) = if mfl e j = mfl e' k ∧ e = e' ∧ mfm e j = mfm e' k then ∫ (r : ℝ) in Set.Ioi 0, r ^ 2 * (r ^ mfl e j * 1 * (r ^ mfl e' k * rexp (-p * r ^ 2))) else 0
  by_cases c : e = e'; swap; /-> c : ¬e = e' -/ simp [c]
  --> c : e = e'
  subst c; simp only [if_true, true_and, mfS]; refine ite_congr rfl (fun c => ?_) fun _ => rfl
  --> he' : e < 2;  hk : k < mfn e;  b : e ≤ mfm e k ∧ mfm e k ≤ mfl e k
  --> m2 : sm e (mfm e k) ∈ Icc (-↑(mfl e k)) ↑(mfl e k)
  --> m3 : sm e (mfm e j) = sm e (mfm e k) ↔ e = e ∧ mfm e j = mfm e k
  --> i : Integrable (fun x => … * (rexp (-p * ‖x‖ ^ 2) * solidHarmonic (mfl e k) (sm e (mfm e k)) x)) volume
  --> c : mfl e j = mfl e k ∧ mfm e j = mfm e k
  --> ⊢ √(cpi / p) * gmom (2 * mfl e j + 2) (1 / (2 * p)) / 2 = ∫ (r : ℝ) in Set.Ioi 0, r ^ 2 * (r ^ mfl e j * 1 * (r ^ mfl e k * rexp (-p * r ^ 2)))
  have := integral_comp_abs (f := fun r : ℝ => r ^ (2 * mfl e j + 2) * Real.exp (-p * r ^ 2))
  --> this : ∫ (x : ℝ), |x| ^ (2 * mfl e j + 2) * rexp (-p * |x| ^ 2) = 2 * ∫ (x : ℝ) in Set.Ioi 0, x ^ (2 * mfl e j + 2) * rexp (-p * x ^ 2)
  simp only [sq_abs, (show Even (2 * mfl e j + 2) from ⟨mfl e j + 1, by ring⟩).pow_abs] at this
  --> this : ∫ (x : ℝ), … = 2 * ∫ (x : ℝ) in Set.Ioi 0, x ^ (2 * mfl e j + 2) * rexp (-p * x ^ 2)
  rw [cpi, ← (hi_gmom hp _).2, this, ← c.1, mul_div_cancel_left₀ _ two_ne_zero]; congr 1; ext; /-> ⊢ x✝ ^ (2 * mfl e j + 2) * rexp (-p * x✝ ^ 2) = x✝ ^ 2 * (x✝ ^ mfl e j * 1 * (x✝ ^ mfl e j * rexp (-p * x✝ ^ 2))) -/ ring

theorem Mf_eq (S : ScanN.Facts) {g} (hg : g < 2) (C u) : Mf (3 + g) C u = ∑ e ∈ range 2, quad (mfn e) (mfM0 (3 + g) e) (fU C u e) := by
  rw [Mf, sum_comm]
  --> ⊢ (∑ y ∈ range 2, ∑ x ∈ range (rgL (3 + g)), ∑ m ∈ range (x + 1 - y), quad (rgJ (3 + g) x) (rgM (3 + g) x) fun j => io (fF (3 + g) C x y (m + y) j) u) = …
  refine rsum fun e he => Eq.symm (QV.sum fun l hl => QV.sum fun m hm => QV.conj (fun j hj => ?_) _)
  --> e : ℕ;  he : e < 2;  l : ℕ;  hl : l < rgL (3 + g);  m : ℕ;  hm : m < l + 1 - e;  j : ℕ
  --> hj : j < rgJ (3 + g) l
  --> ⊢ LV (mfn e) (fU C u e) (dlt (mfp e l m j)) (io (fF (3 + g) C l e (m + e) j) u)
  obtain ⟨a, b, c, d, k⟩ := S.2.2.1 g hg e he l hl m hm j hj
  --> a : mfp e l m j < mfn e;  b : mfl e (mfp e l m j) = l;  c : mfm e (mfp e l m j) = m + e
  --> d : rfn (3 + g) l = rgn 3
  --> k : ∀ b < rgn 3, rfa (3 + g) b = rga 3 b ∧ rfc (3 + g) l j b = mfc e (mfp e l m j) b
  rw [LV, dot_dlt a, fU]; congr 1; ext x
  --> x : Space  ⊢ fS C e (mfp e l m j) x = fF (3 + g) C l e (m + e) j x
  simp only [fS, fT, lc, fF, rF, gs_ga, Hm, b, c, d, mul_sum]; /-> ⊢ ∑ x_1 ∈ range (rgn 3), mfc e (mfp e l m j) x_1 * (solidHarmonic l (sm e (m + e)) (x - C) * ga (rga 3 x_1) C x) = ∑ i ∈ range (rgn 3), solidHarmonic l (sm e (m + e)) (x - C) * (rfc (3 + g) l j i * ga (rfa (3 + g) i) C x) -/ exact rsum fun i hi => by rw [(k i hi).1, (k i hi).2]; /-> i : ℕ;  hi : i < rgn 3  ⊢ mfc e (mfp e l m j) i * (… * ga (rga 3 i) C x) = … * (mfc e (mfp e l m j) i * ga (rga 3 i) C x) -/ ring

theorem FS.hiW (F : FS) {g} (hg : g < 6) (C) (hu : Trial u) : HI (fun x => rW g ‖x - C‖ * u x ^ 2 + ralp g / 2 * (ga rbet C x * gradSq u x)) (Wf g C u) :=
  HI.add ⟨((F.tW hg C).weight.mul_rapid (by fun_prop)).integrable, rfl⟩ (HI.mul ⟨((temp_ga F.R.1.2.1.le C).weight.mul_rapid (by fun_prop)).integrable, rfl⟩ _)
theorem ga_pos (a C x) : 0 < ga a C x := Real.exp_pos _

def Wg (d : ℕ → ℝ) (α : ℝ) (C : Space) (u : Space → ℝ) : ℝ := (∑ b ∈ range (rgn 3), d b * ∫ x, ga (rga 3 b) C x * u x ^ 2) + α / 2 * ∫ x, ga rbet C x * gradSq u x
theorem hi_gu (S : ScanN.Facts) (C) (hu : Trial u) {b} (hb : b ∈ range (rgn 3)) : HI (fun x => ga (rga 3 b) C x * u x ^ 2) (∫ x, ga (rga 3 b) C x * u x ^ 2) :=
  ⟨by have := trial_ga (S.1.2.2.2.2.2.2.2 b (mem_range.1 hb)).1 C; fun_prop, rfl⟩
theorem hi_Wg (F : FS) (S : ScanN.Facts) (d α C) (hu : Trial u) : HI (fun x => (∑ b ∈ range (rgn 3), d b * (ga (rga 3 b) C x * u x ^ 2)) + α / 2 * (ga rbet C x * gradSq u x)) (Wg d α C u) :=
  (HI.sum _ fun b hb => (hi_gu S C hu hb).mul (d b)).add (HI.mul ⟨((temp_ga F.R.1.2.1.le C).weight.mul_rapid (by fun_prop)).integrable, rfl⟩ _)
theorem trial_fT (S : ScanN.Facts) (c C e j) : Trial (fT c C e j) := trial_lc _ (trial_Hg S C e j)
def fB (C : Space) (u v : Space → ℝ) (e j : ℕ) : ℝ := fU C u e j - io (fT (mfd e j) C e j) v

theorem bessel1 (S : ScanN.Facts) (C) (hu : Trial u) {a} (ha : a < rgn 3) {d : ℝ} (hd : 0 < d) (y : ℕ → ℕ → ℝ) :
    ∑ e ∈ range 2, (2 * dot (mfn e) (y e) (fun j => io (fT (mfB e j a) C e j) u) - 1 / d * quad (mfn e) (fun j k => mfT e j k a) (y e)) ≤ d * ∫ x, ga (rga 3 a) C x * u x ^ 2 := by
  have P := S.1.2.2.2.2.2.2.2
  --> P : ∀ b < rgn 3, 0 < rga 3 b ∧ ∀ e < 2, ∀ j < mfn e, ∀ a < rgn 3, mfB e j a b = 0 ∨ rga 3 a < 2 * rga 3 b
  have i0 {e e' j k} (he : e < 2) (he' : e' < 2) (hj : j < mfn e) (hk : k < mfn e') :
      HI (fun x => fT (mfB e j a) C e j x * fT (mfB e' k a) C e' k x / ga (rga 3 a) C x) (if e = e' then mfT e j k a else 0) := by
    have (b) (hb : b ∈ range (rgn 3)) (c) (hc : c ∈ range (rgn 3)) : HI (fun x => mfB e j a b * mfB e' k a c * (Hm C e j x * Hm C e' k x * ga (rga 3 b + rga 3 c - rga 3 a) C x))
        (if mfB e j a b = 0 ∨ mfB e' k a c = 0 then 0 else mfB e j a b * mfB e' k a c * if e = e' then mfS e j k (rga 3 b + rga 3 c - rga 3 a) else 0) := by
      by_cases h : mfB e j a b = 0 ∨ mfB e' k a c = 0
      --> h : mfB e j a b = 0 ∨ mfB e' k a c = 0
      · rw [if_pos h, mul_eq_zero.2 h]; /-> ⊢ HI (fun x => 0 * (Hm C e j x * Hm C e' k x * ga (rga 3 b + rga 3 c - rga 3 a) C x)) 0 -/ exact ⟨by simp, by simp⟩
      --> h : ¬(mfB e j a b = 0 ∨ mfB e' k a c = 0)
      rw [if_neg h]; rw [not_or] at h
      --> h : ¬mfB e j a b = 0 ∧ ¬mfB e' k a c = 0  ⊢ HI … (mfB e j a b * mfB e' k a c * …)
      exact (hi_harm S he he' hj hk (by linarith [((P b (mem_range.1 hb)).2 e he j hj a ha).resolve_left h.1, ((P c (mem_range.1 hc)).2 e' he' k hk a ha).resolve_left h.2]) C).mul _
    refine (HI.sum _ fun b hb => HI.sum _ (this b hb)).congr (fun x => ?_) ?_
    --> x : Space
    --> ⊢ … = ∑ i ∈ range (rgn 3), ∑ i_1 ∈ range (rgn 3), mfB e j a i * mfB e' k a i_1 * (Hm C e j x * Hm C e' k x * ga (rga 3 i + rga 3 i_1 - rga 3 a) C x)
    · simp only [fT, lc, sum_mul_sum, sum_div, show ∀ p q r : ℝ, ga (p + q - r) C x = ga p C x * ga q C x / ga r C x from fun _ _ _ => by
        --> ⊢ ga (x✝² + x✝¹ - x✝) C x = ga x✝² C x * ga x✝¹ C x / ga x✝ C x
        simp only [ga, ← Real.exp_add, ← Real.exp_sub]; congr 1; ring]; /-> ⊢ ∑ x_1 ∈ range (rgn 3), ∑ i ∈ range (rgn 3), mfB e j a x_1 * (Hm C e j x * ga (rga 3 x_1) C x) * (mfB e' k a i * (Hm C e' k x * ga (rga 3 i) C x)) / ga (rga 3 a) C x = ∑ x_1 ∈ range (rgn 3), ∑ x_2 ∈ range (rgn 3), mfB e j a x_1 * mfB e' k a x_2 * (Hm C e j x * Hm C e' k x * (ga (rga 3 x_1) C x * ga (rga 3 x_2) C x / ga (rga 3 a) C x)) -/ sring
    --> ⊢ (if e = e' then mfT e j k a else 0) = ∑ i ∈ range (rgn 3), ∑ i_1 ∈ range (rgn 3), if mfB e j a i = 0 ∨ mfB e' k a i_1 = 0 then 0 else mfB e j a i * mfB e' k a i_1 * if e = e' then mfS e j k (rga 3 i + rga 3 i_1 - rga 3 a) else 0
    · by_cases h : e = e'; subst h; simp only [if_true, mfT]; /-> h : ¬e = e' -/ simp [h]
  have i1 := HI.sum (range 2) fun e _ => HI.sum (range (mfn e)) fun j _ => (hi_io (trial_fT S (mfB e j a) C e j) hu).mul (y e j)
  --> i1 : HI (fun x => ∑ i ∈ range 2, ∑ i_1 ∈ range (mfn i), y i i_1 * (fT (mfB i i_1 a) C i i_1 x * u x)) (∑ i ∈ range 2, ∑ i_1 ∈ range (mfn i), y i i_1 * io (fT (mfB i i_1 a) C i i_1) u)
  have i2 := HI.sum (range 2) fun e he => HI.sum (range 2) fun e' he' => HI.sum (range (mfn e)) fun j hj => HI.sum (range (mfn e')) fun k hk =>
    (i0 (mem_range.1 he) (mem_range.1 he') (mem_range.1 hj) (mem_range.1 hk)).mul (y e j * y e' k)
  --> i2 : HI (fun x => ∑ i ∈ range 2, ∑ i_1 ∈ range 2, ∑ i_2 ∈ range (mfn i), ∑ i_3 ∈ range (mfn i_1), y i i_2 * y i_1 i_3 * (fT (mfB i i_2 a) C i i_2 x * fT (mfB i_1 i_3 a) C i_1 i_3 x / ga (rga 3 a) C x)) (∑ i ∈ range 2, ∑ i_1 ∈ range 2, ∑ i_2 ∈ range (mfn i), ∑ i_3 ∈ range (mfn i_1), y i i_2 * y i_1 i_3 * if i = i_1 then mfT i i_2 i_3 a else 0)
  have i := (i1.mul 2).add (i2.mul (-(1 / d)))
  have k := (hi_gu S C hu (mem_range.2 ha)).mul d
  --> k : HI (fun x => d * (ga (rga 3 a) C x * u x ^ 2)) (d * ∫ (x : Space), ga (rga 3 a) C x * u x ^ 2)
  refine le_of_eq_of_le ?_ (i.2.symm.trans_le ((integral_mono i.1 k.1 fun x => ?_).trans_eq k.2))
  --> ⊢ … = 2 * ∑ i ∈ range 2, ∑ i_1 ∈ range (mfn i), y i i_1 * io (fT (mfB i i_1 a) C i i_1) u + -(1 / d) * ∑ i ∈ range 2, ∑ i_1 ∈ range 2, ∑ i_2 ∈ range (mfn i), ∑ i_3 ∈ range (mfn i_1), y i i_2 * y i_1 i_3 * if i = i_1 then mfT i i_2 i_3 a else 0
  · rw [mul_sum, mul_sum, ← sum_add_distrib]; refine rsum fun e he => ?_
    --> e : ℕ;  he : e < 2
    --> ⊢ … - … = 2 * ∑ i ∈ range (mfn e), y e i * io (fT (mfB e i a) C e i) u + -(1 / d) * ∑ i ∈ range 2, ∑ i_1 ∈ range (mfn e), ∑ i_2 ∈ range (mfn i), y e i_1 * y i i_2 * if e = i then mfT e i_1 i_2 a else 0
    rw [neg_mul, ← sub_eq_add_neg]; congr 2
    --> ⊢ quad (mfn e) (fun j k => mfT e j k a) (y e) = ∑ i ∈ range 2, ∑ i_1 ∈ range (mfn e), ∑ i_2 ∈ range (mfn i), y e i_1 * y i i_2 * if e = i then mfT e i_1 i_2 a else 0
    simp only [mul_ite, mul_zero, sum_ite_irrel, sum_const_zero, sum_ite_eq, mem_range, he, if_true, quad]; /-> ⊢ ∑ x ∈ range (mfn e), ∑ x_1 ∈ range (mfn e), y e x * mfT e x x_1 a * y e x_1 = ∑ x ∈ range (mfn e), ∑ x_1 ∈ range (mfn e), y e x * y e x_1 * mfT e x x_1 a -/ sring
  --> x : Space
  --> ⊢ 2 * ∑ i ∈ range 2, ∑ i_1 ∈ range (mfn i), y i i_1 * (fT (mfB i i_1 a) C i i_1 x * u x) + -(1 / d) * ∑ i ∈ range 2, ∑ i_1 ∈ range 2, ∑ i_2 ∈ range (mfn i), ∑ i_3 ∈ range (mfn i_1), y i i_2 * y i_1 i_3 * (fT (mfB i i_2 a) C i i_2 x * fT (mfB i_1 i_3 a) C i_1 i_3 x / ga (rga 3 a) C x) ≤ d * (ga (rga 3 a) C x * u x ^ 2)
  · have fin {A B q : ℝ} (h : A = u x * q) (k : B = 1 / ga (rga 3 a) C x * (q * q)) : 2 * A + -(1 / d) * B ≤ d * (ga (rga 3 a) C x * u x ^ 2) := by
      rw [h, k]; /-> ⊢ 2 * (u x * q) + -(1 / d) * (1 / ga (rga 3 a) C x * (q * q)) ≤ d * (ga (rga 3 a) C x * u x ^ 2) -/ linear_combination amgm (mul_pos hd (ga_pos (rga 3 a) C x)) (u x) (-q)
    refine fin (q := ∑ e ∈ range 2, ∑ j ∈ range (mfn e), y e j * fT (mfB e j a) C e j x) ?_ ?_
    --> ⊢ … = u x * ∑ e ∈ range 2, ∑ j ∈ range (mfn e), y e j * fT (mfB e j a) C e j x
    · simp only [mul_sum]; /-> ⊢ … = ∑ x_1 ∈ range 2, ∑ i ∈ range (mfn x_1), u x * (y x_1 i * fT (mfB x_1 i a) C x_1 i x) -/ sring
    --> ⊢ … = 1 / ga (rga 3 a) C x * ((∑ e ∈ range 2, ∑ j ∈ range (mfn e), y e j * fT (mfB e j a) C e j x) * ∑ e ∈ range 2, ∑ j ∈ range (mfn e), y e j * fT (mfB e j a) C e j x)
    · simp only [sum_mul_sum]; simp only [mul_sum]; /-> ⊢ … = ∑ x_1 ∈ range 2, ∑ x_2 ∈ range 2, ∑ x_3 ∈ range (mfn x_1), ∑ i ∈ range (mfn x_2), 1 / ga (rga 3 a) C x * (y x_1 x_3 * fT (mfB x_1 x_3 a) C x_1 x_3 x * (y x_2 i * fT (mfB x_2 i a) C x_2 i x)) -/ sring

theorem schwarz3 (F : FS) (S : ScanN.Facts) (C) (hu : Trial u) (hv : Trial v) :
    Wg swd swa C u ≤ eta1 * Bf delB (fun y => u y + -1 * v y) (fun y => u y + -1 * v y) + Wg swc swe C v +
      ∑ e ∈ range 2, (quad (mfn e) (mfM e) (fun j => fU C u e j - fU C v e j) - dot (mfn e) (fB C u v e) (fB C u v e)) := by
  obtain ⟨⟨k0, a0, a1, T⟩, v0, -, -, -, -, t1, -⟩ := S.1
  --> k0 : 0 < swk;  a0 : 0 ≤ swa;  a1 : (1 + swk) * swa ≤ ralp 3
  --> T : ∀ b < rgn 3, 0 < swt b ∧ 0 < swd b ∧ (1 + swt b) * swd b ≤ rgd 3 b;  v0 : 0 ≤ rgv 3
  --> t1 : rtau 3 ≤ eta1
  have tr (c : ℝ) : Trial fun y => u y + c * v y := by fun_prop
  have i := (hi_Wg F S swd swa C hu).add (HI.sum _ fun b hb => (hi_gu S C (tr (-(1 + 1 / swt b))) hb).mul (swt b * swd b))
  --> i : HI (fun x => ∑ b ∈ range (rgn 3), swd b * (ga (rga 3 b) C x * u x ^ 2) + swa / 2 * (ga rbet C x * gradSq u x) + ∑ i ∈ range (rgn 3), swt i * swd i * (ga (rga 3 i) C x * (u x + -(1 + 1 / swt i) * v x) ^ 2)) (Wg swd swa C u + ∑ i ∈ range (rgn 3), swt i * swd i * ∫ (x : Space), ga (rga 3 i) C x * (u x + -(1 + 1 / swt i) * v x) ^ 2)
  have k := (F.hiW (g := 3) (by simp) C (tr (-1))).add (hi_Wg F S swc swe C hv)
  --> k : HI (fun x => rW 3 ‖x - C‖ * (u x + -1 * v x) ^ 2 + ralp 3 / 2 * (ga rbet C x * gradSq (fun y => u y + -1 * v y) x) + (∑ b ∈ range (rgn 3), swc b * (ga (rga 3 b) C x * v x ^ 2) + swe / 2 * (ga rbet C x * gradSq v x))) ((Wf 3 C fun y => u y + -1 * v y) + Wg swc swe C v)
  have id {t : ℝ} (h : 0 < t) (p q : ℝ) : p ^ 2 + t * (p + -(1 + 1 / t) * q) ^ 2 = (1 + t) * (p + -1 * q) ^ 2 + (1 + 1 / t) * q ^ 2 := by field_simp; /-> ⊢ p ^ 2 * t + (p * t + -((t + 1) * q)) ^ 2 = t * (1 + t) * (p + -q) ^ 2 + (t + 1) * q ^ 2 -/ ring
  have a := integral_mono_ae i.1 k.1 (by
    filter_upwards [hu.ae_differentiableAt, hv.ae_differentiableAt] with x a b
    --> x : Space;  a : DifferentiableAt ℝ u x;  b : DifferentiableAt ℝ v x
    --> ⊢ ∑ b ∈ range (rgn 3), swd b * (ga (rga 3 b) C x * u x ^ 2) + swa / 2 * (ga rbet C x * gradSq u x) + ∑ i ∈ range (rgn 3), swt i * swd i * (ga (rga 3 i) C x * (u x + -(1 + 1 / swt i) * v x) ^ 2) ≤ rW 3 ‖x - C‖ * (u x + -1 * v x) ^ 2 + ralp 3 / 2 * (ga rbet C x * gradSq (fun y => u y + -1 * v y) x) + (∑ b ∈ range (rgn 3), swc b * (ga (rga 3 b) C x * v x ^ 2) + swe / 2 * (ga rbet C x * gradSq v x))
    have fin {a b c d e f g : ℝ} (_ : a + c ≤ d + f) (_ : b ≤ e + g) : a + b + c ≤ d + e + (f + g) := by linarith
    refine fin ?_ ?_
    --> ⊢ … + … ≤ rW 3 ‖x - C‖ * (u x + -1 * v x) ^ 2 + …
    · simp only [rW, gs_ga, sum_mul, ← sum_add_distrib, swc]; refine rsum_le fun b hb => ?_
      --> b : ℕ;  hb : b < rgn 3
      --> ⊢ … + swt b * swd b * (ga (rga 3 b) C x * (u x + -(1 + 1 / swt b) * v x) ^ 2) ≤ rgd 3 b * ga (rga 3 b) C x * (u x + -1 * v x) ^ 2 + (1 + 1 / swt b) * swd b * (ga (rga 3 b) C x * v x ^ 2)
      linear_combination (swd b * ga (rga 3 b) C x) * id (T b hb).1 (u x) (v x) + mul_le_mul_of_nonneg_right (T b hb).2.2 (mul_nonneg (ga_pos (rga 3 b) C x).le (sq_nonneg (u x + -1 * v x)))
    --> ⊢ swa / 2 * (ga rbet C x * gradSq u x) ≤ ralp 3 / 2 * (ga rbet C x * gradSq (fun y => u y + -1 * v y) x) + swe / 2 * (ga rbet C x * gradSq v x)
    · simp only [gradSq, pd_add a (b.const_mul _), pd_const_mul, mul_sum, ← sum_add_distrib, swe]; refine sum_le_sum fun i _ => ?_
      --> i : Fin 3;  x✝ : i ∈ univ
      --> ⊢ swa / 2 * (ga rbet C x * pd (unit i) u x ^ 2) ≤ ralp 3 / 2 * (ga rbet C x * (pd (unit i) u x + -1 * pd (unit i) v x) ^ 2) + (1 + 1 / swk) * swa / 2 * (ga rbet C x * pd (unit i) v x ^ 2)
      generalize pd (unit i) u x = p, pd (unit i) v x = q; have G := ga_pos rbet C x
      --> p q : ℝ;  G : 0 < ga rbet C x
      --> ⊢ swa / 2 * (ga rbet C x * p ^ 2) ≤ ralp 3 / 2 * (ga rbet C x * (p + -1 * q) ^ 2) + (1 + 1 / swk) * swa / 2 * (ga rbet C x * q ^ 2)
      have pos : 0 ≤ swa / 2 * ga rbet C x * (swk * (p + -(1 + 1 / swk) * q) ^ 2) := by positivity
      linear_combination (swa / 2 * ga rbet C x) * id k0 p q + mul_le_mul_of_nonneg_right a1 (mul_nonneg G.le (sq_nonneg (p + -1 * q))) / 2 +
        pos)
  rw [i.2, k.2] at a
  --> a : Wg swd swa C u + ∑ i ∈ range (rgn 3), swt i * swd i * ∫ (x : Space), ga (rga 3 i) C x * (u x + -(1 + 1 / swt i) * v x) ^ 2 ≤ (Wf 3 C fun y => u y + -1 * v y) + Wg swc swe C v
  have b := rsum_le fun b hb => bessel1 S C (tr (-(1 + 1 / swt b))) hb (mul_pos (T b hb).1 (T b hb).2.1) (fB C u v)
  --> b : ∑ i ∈ range (rgn 3), ∑ e ∈ range 2, ((2 * dot (mfn e) (fB C u v e) fun j => io (fT (mfB e j i) C e j) fun y => u y + -(1 + 1 / swt i) * v y) - 1 / (swt i * swd i) * quad (mfn e) (fun j k => mfT e j k i) (fB C u v e)) ≤ ∑ i ∈ range (rgn 3), swt i * swd i * ∫ (x : Space), ga (rga 3 i) C x * (u x + -(1 + 1 / swt i) * v x) ^ 2
  rw [sum_comm] at b
  --> b : ∑ y ∈ range 2, ∑ x ∈ range (rgn 3), ((2 * dot (mfn y) (fB C u v y) fun j => io (fT (mfB y j x) C y j) fun y => u y + -(1 + 1 / swt x) * v y) - 1 / (swt x * swd x) * quad (mfn y) (fun j k => mfT y j k x) (fB C u v y)) ≤ …
  have b := le_trans (rsum_le (f := fun e => dot (mfn e) (fB C u v e) (fB C u v e)) fun e he => by
    --> e : ℕ;  he : e < 2
    --> ⊢ … ≤ ∑ x ∈ range (rgn 3), ((2 * dot (mfn e) (fB C u v e) fun j => io (fT (mfB e j x) C e j) fun y => u y + -(1 + 1 / swt x) * v y) - 1 / (swt x * swd x) * quad (mfn e) (fun j k => mfT e j k x) (fB C u v e))
    have l (c : ℕ → ℝ) (j) {w} (hw : Trial w) : io (fT (fun b => ∑ a ∈ range (rgn 3), c a * mfB e j a b) C e j) w = ∑ a ∈ range (rgn 3), c a * io (fT (mfB e j a) C e j) w := by
      simp only [fT, io_lc _ (trial_Hg S C e j) hw]; /-> ⊢ (dot (rgn 3) … fun i => io (fun x => Hm C e j x * ga (rga 3 i) C x) w) = ∑ x ∈ range (rgn 3), c x * dot (rgn 3) (mfB e j x) fun i => io (fun x => Hm C e j x * ga (rga 3 i) C x) w -/ exact LV.comb (L := mfB e j) (fun _ _ => rfl) c
    rw [sum_sub_distrib, ← mul_sum]
    --> ⊢ … ≤ (2 * ∑ i ∈ range (rgn 3), dot (mfn e) (fB C u v e) fun j => io (fT (mfB e j i) C e j) fun y => u y + -(1 + 1 / swt i) * v y) - ∑ x ∈ range (rgn 3), …
    have fin {a b c : ℝ} (_ : b = a) (_ : c ≤ a) : a ≤ 2 * b - c := by linarith
    refine fin ?_ (le_of_eq_of_le (QV.sum fun a _ => QV.mul (A := fun j k => mfT e j k a) rfl _).symm
      ((quad_le (S.2.2.2.1 e he).1 (fB C u v e)).trans_eq ((quad_diagonal (fun _ => 1) _).trans (by simp only [dot]; /-> ⊢ ∑ i ∈ range (mfn e), 1 * fB C u v e i ^ 2 = ∑ i ∈ range (mfn e), fB C u v e i * fB C u v e i -/ sring))))
    --> ⊢ (∑ i ∈ range (rgn 3), …) = dot (mfn e) (fB C u v e) (fB C u v e)
    simp only [dot]; rw [sum_comm]; refine rsum fun j _ => ?_
    --> j : ℕ;  x✝ : j < mfn e
    --> ⊢ (∑ x ∈ range (rgn 3), fB C u v e j * io (fT (mfB e j x) C e j) fun y => u y + -(1 + 1 / swt x) * v y) = fB C u v e j * fB C u v e j
    rw [← mul_sum]; congr 1
    --> ⊢ (∑ i ∈ range (rgn 3), io (fT (mfB e j i) C e j) fun y => u y + -(1 + 1 / swt i) * v y) = fB C u v e j
    rw [fB, show fU C u e j = _ from l (fun _ => 1) j hu, show io (fT (mfd e j) C e j) v = _ from l (fun a => 1 + 1 / swt a) j hv, ← sum_sub_distrib]
    --> ⊢ … = ∑ x ∈ range (rgn 3), (1 * io (fT (mfB e j x) C e j) u - (1 + 1 / swt x) * io (fT (mfB e j x) C e j) v)
    exact rsum fun a _ => by rw [io_add hu hv (trial_fT S ..)]; ring) b
  --> b : ∑ i ∈ range 2, dot (mfn i) (fB C u v i) (fB C u v i) ≤ …
  have c := (le_add_of_nonneg_right (by positivity)).trans (rad3 F.R (g := 3) (by simp) C (tr (-1)))
  --> c : (Wf 3 C fun y => u y + -1 * v y) ≤ (rtau 3 * Bf delB (fun y => u y + -1 * v y) fun y => u y + -1 * v y) + Mf 3 C fun y => u y + -1 * v y
  rw [show Mf 3 C _ = ∑ e ∈ range 2, quad (mfn e) (mfM e) (fun j => fU C u e j - fU C v e j) from (Mf_eq S (g := 0) (by simp) C _).trans
    (rsum fun e _ => congrArg _ (funext fun j => (io_add hu hv (trial_fS S C e j) (-1)).trans (by simp only [fU]; ring)))] at c
  --> c : (Wf 3 C fun y => u y + -1 * v y) ≤ … + ∑ e ∈ range 2, quad (mfn e) (mfM e) fun j => fU C u e j - fU C v e j
  rw [sum_sub_distrib]; /-> ⊢ Wg swd swa C u ≤ … + ((∑ x ∈ range 2, quad (mfn x) (mfM x) fun j => fU C u x j - fU C v x j) - ∑ x ∈ range 2, dot (mfn x) (fB C u v x) (fB C u v x)) -/ linarith [mul_le_mul_of_nonneg_right t1 (F.bf_nonneg (tr (-1)))]

theorem green4 (F : FS) (S : ScanN.Facts) (C) (s : ℕ → ℕ → ℝ) (hu : Trial u) :
    2 * ∑ e ∈ range 2, dot (mfn e) (s e) (fU C u e) - ∑ e ∈ range 2, quad (mfn e) (mfG e) (s e) ≤ kap1 * Bf delB u u := by
  obtain ⟨-, -, v0, n0, a0, t1, -⟩ := S.1
  --> v0 : 0 ≤ rgv 4;  n0 : rgn 4 = 0;  a0 : ralp 4 = 0;  t1 : rtau 4 ≤ kap1
  have c := (le_add_of_nonneg_right (by positivity)).trans (rad3 F.R (g := 4) (by simp) C hu)
  --> c : Wf 4 C u ≤ rtau 4 * Bf delB u u + Mf 4 C u
  rw [show Mf 4 C _ = _ from Mf_eq S (g := 1) (by simp) C _, show Wf 4 C u = 0 by simp [Wf, rW, gs, n0, a0]] at c
  --> c : 0 ≤ rtau 4 * Bf delB u u + ∑ e ∈ range 2, quad (mfn e) (mfM0 (3 + 1) e) (fU C u e)
  have f (e) (he : e < 2) : 0 ≤ quad (mfn e) (mfG e) (s e) - 2 * dot (mfn e) (s e) (fU C u e) - quad (mfn e) (mfM0 4 e) (fU C u e) := by
    have l := seg_l (mfn e) (mfn e) (s e) (fU C u e); have r := seg_r (mfn e) (mfn e) (s e) (fU C u e)
    --> l : Seg (mfn e + mfn e) (cat (mfn e) (s e) (fU C u e)) 0 (mfn e) (s e)
    --> r : Seg (mfn e + mfn e) (cat (mfn e) (s e) (fU C u e)) (mfn e) (mfn e) (fU C u e)
    exact (((l.quad (mfG e)).sub ((l.diag r fun _ => 2).to (by rw [dot, mul_sum]; sring))).sub (r.quad (mfM0 4 e))).nonneg (S.2.2.2.1 e he).2
  simp only [sum2, Nat.reduceAdd] at c ⊢; /-> c : 0 ≤ rtau 4 * Bf delB u u + (quad (mfn 0) (mfM0 4 0) (fU C u 0) + quad (mfn 1) (mfM0 4 1) (fU C u 1))  ⊢ 2 * (dot (mfn 0) (s 0) (fU C u 0) + dot (mfn 1) (s 1) (fU C u 1)) - (quad (mfn 0) (mfG 0) (s 0) + quad (mfn 1) (mfG 1) (s 1)) ≤ kap1 * Bf delB u u -/ linarith [f 0 (by simp), f 1 (by simp), mul_le_mul_of_nonneg_right t1 (F.bf_nonneg hu)]

theorem io_fT (F : FS) (S : ScanN.Facts) (he : e < 2) (hj : j < mfn e) {e' m i} (he' : e' < 2) (hm : m < nsec) (hi : i < ngp m) (w c) :
    io (fT c (Pt w) e j) (φs (e', m) (Ax m i)) = if e = e' then dot (rgn 3) c (sc0 e j m w i) else 0 := by
  refine ((HI.sum (range (rgn 3)) fun b hb => (hi_off (m := m) (F.axp hm (hi.trans_le (F.gle hm))) (S.1.2.2.2.2.2.2.2 b (mem_range.1 hb)).1 ⟨he, (S.2.1 e he j hj).1⟩ he'
    (mfl e j) (axC m i) (grX (ptx w)) (grZ (ptz w))).mul (c b)).congr (fun x => ?_) ?_).2
  --> x : Space
  --> ⊢ fT c (Pt w) e j x * φs (e', m) (Ax m i) x = ∑ i_1 ∈ range (rgn 3), c i_1 * (solidHarmonic (mfl e j) (sm e (mfm e j)) (x - pt (grX (ptx w)) (grZ (ptz w))) * ga (rga 3 i_1) (pt (grX (ptx w)) (grZ (ptz w))) x * ch e' m (axA m i) (axC m i) x)
  · simp only [fT, lc, sum_mul]; /-> ⊢ ∑ i_1 ∈ range (rgn 3), c i_1 * (Hm (Pt w) e j x * ga (rga 3 i_1) (Pt w) x) * φs (e', m) (Ax m i) x = … -/ exact rsum fun _ _ => mul_assoc ..
  --> ⊢ (if e = e' then dot (rgn 3) c (sc0 e j m w i) else 0) = ∑ i_1 ∈ range (rgn 3), c i_1 * if e = e' then ∑ j_1 ∈ range ((mfl e j - mfm e j) / 2 + 1), sq2 (mfm e j) * sq2 m * harc (mfl e j) (mfm e j) j_1 * tov e (mfm e j) m j_1 (rga 3 i_1) (grX (ptx w)) (axA m i) * zov (mfl e j - mfm e j - 2 * j_1) (rga 3 i_1) (grZ (ptz w)) (axA m i) (axC m i) else 0
  · split_ifs; swap; simp; simp only [dot, sc0]; rw [scT_eq, scZ_eq]; /-> h✝ : e = e'  ⊢ ∑ i_1 ∈ range (rgn 3), c i_1 * ∑ k ∈ range ((mfl e j - mfm e j) / 2 + 1), scT_raw e j m i_1 k (ptx w) i * scZ_raw (mfl e j - mfm e j - 2 * k) m i_1 (ptz w) i = ∑ x ∈ range (rgn 3), c x * ∑ j_1 ∈ range ((mfl e j - mfm e j) / 2 + 1), … * tov e (mfm e j) m j_1 (rga 3 x) (grX (ptx w)) (axA m i) * zov (mfl e j - mfm e j - 2 * j_1) (rga 3 x) (grZ (ptz w)) (axA m i) (axC m i) -/ rfl
theorem io_fS (F : FS) (S : ScanN.Facts) (he : e < 2) (hj : j < mfn e) {e' m i} (he' : e' < 2) (hm : m < nsec) (hi : i < ngp m) (w) :
    io (fS (Pt w) e j) (φs (e', m) (Ax m i)) = if e = e' then sca e j m w i else 0 := by rw [sca_eq]; /-> ⊢ io (fS (Pt w) e j) (φs (e', m) (Ax m i)) = if e = e' then sca_raw e j m w i else 0 -/ exact io_fT F S he hj he' hm hi w _

theorem Sec_sum (f : ℕ × ℕ → ℕ → ℝ) (n : ℕ → ℕ) : ∑ s ∈ Sec nsec, ∑ i ∈ range (n s.2), f s i = ∑ e ∈ range 2, ∑ m ∈ range nsec, ∑ i ∈ range (if e ≤ m then n m else 0), f (e, m) i := by
  rw [Sec, sum_filter, sum_product]; /-> ⊢ (∑ x ∈ range 2, ∑ y ∈ range nsec, if (x, y).1 ≤ (x, y).2 then ∑ i ∈ range (n (x, y).2), f (x, y) i else 0) = … -/ exact rsum fun e _ => rsum fun m _ => by dsimp only; /-> e : ℕ;  x✝¹ : e < 2;  m : ℕ;  x✝ : m < nsec  ⊢ (if e ≤ m then ∑ i ∈ range (n m), f (e, m) i else 0) = ∑ i ∈ range (if e ≤ m then n m else 0), f (e, m) i -/ split_ifs <;> simp
theorem zz_sum (S : ScanN.Facts) (he : e < 2) (f : ℕ → ℕ → ℝ) : ∑ p ∈ range (nzz e), f (zzm e p) (zzi e p) = ∑ m ∈ range nsec, ∑ b ∈ range (nzs e m), f m b := by
  simpa using flat2 (l := nzs e) (fun _ => True) (fun p hp _ => (S.2.2.2.2.1 e he).1 p hp) (fun m hm b hb => ⟨trivial, (S.2.2.2.2.1 e he).2.1 m hm b hb⟩) f
theorem zz_ok (F : FS) (S : ScanN.Facts) (he : e < 2) {p} (hp : p < nzz e) : zzm e p < nsec ∧ e ≤ zzm e p ∧ zzi e p < npz (zzm e p) ∧ zzx e p < ngp (zzm e p) := by
  obtain ⟨a, b, -⟩ := (S.2.2.2.2.1 e he).1 p hp
  --> a : zzm e p < nsec;  b : zzi e p < nzs e (zzm e p)
  unfold nzs at b; split_ifs at b with c; swap; /-> c : ¬e ≤ zzm e p;  b : zzi e p < 0 -/ omega
  --> c : e ≤ zzm e p;  b : zzi e p < npz (zzm e p)
  exact ⟨a, c, b, (F.O.2.2.2.2.2.1 _ a).2.1 _ b⟩

def Zv (z : ℕ × ℕ → ℕ → ℝ) (e p : ℕ) : ℝ := z (e, zzm e p) (zzi e p)
def Zw (z : ℕ × ℕ → ℕ → ℝ) (e p : ℕ) : ℝ := if zzi e p < npw (zzm e p) then Zv z e p else 0
def Zc (e p : ℕ) : Space → ℝ := ch e (zzm e p) (zzA e p) (zzC e p)
theorem Gp_eq (F : FS) (S : ScanN.Facts) (z) : Gp z = fun x : Space => ∑ e ∈ range 2, ∑ p ∈ range (nzz e), Zw z e p * Zc e p x := by
  ext x
  --> x : Space  ⊢ Gp z x = ∑ e ∈ range 2, ∑ p ∈ range (nzz e), Zw z e p * Zc e p x
  trans ∑ s ∈ Sec nsec, ∑ b ∈ range (npz s.2), (if b < npw s.2 then z s b else 0) * φs s (Ax s.2 (pix s.2 b)) x
  --> ⊢ Gp z x = ∑ s ∈ Sec nsec, ∑ b ∈ range (npz s.2), (if b < npw s.2 then z s b else 0) * φs s (Ax s.2 (pix s.2 b)) x
  · rw [Gp, Gx, cb]; refine sum_congr rfl fun s hs => ?_
    --> s : ℕ × ℕ;  hs : s ∈ Sec nsec
    --> ⊢ φs s (lc (ngp s.2) (fun i => dot (npz s.2) (pzP s.2 i) (z s)) (Ax s.2)) x = …
    rw [φs_lc]; simp only [lc, dot, sum_mul]; rw [sum_comm]; refine rsum fun b hb => ?_
    --> b : ℕ;  hb : b < npz s.2  ⊢ ∑ x_1 ∈ range (ngp s.2), pzP s.2 x_1 b * z s b * φs s (Ax s.2 x_1) x = …
    simp [pzP, dlt, (F.O.2.2.2.2.2.1 _ (mem_Sec.1 hs).2).2.1 b hb]
  --> ⊢ ∑ s ∈ Sec nsec, ∑ b ∈ range (npz s.2), (if b < npw s.2 then z s b else 0) * φs s (Ax s.2 (pix s.2 b)) x = …
  · rw [Sec_sum]; /-> ⊢ ∑ e ∈ range 2, ∑ m ∈ range nsec, ∑ i ∈ range (if e ≤ m then npz m else 0), (if i < npw (e, m).2 then z (e, m) i else 0) * φs (e, m) (Ax (e, m).2 (pix (e, m).2 i)) x = … -/ exact rsum fun e he => (zz_sum S he _).symm

theorem tri2 {n : ℕ} {A : ℕ → ℕ → ℝ} (h : ∀ i < n, ∀ j < n, A i j = A j i) :
    ∑ i ∈ range n, ∑ j ∈ range n, A i j = ∑ i ∈ range n, ∑ j ∈ range n, if j ≤ i then (if i = j then 1 else 2) * A i j else 0 := by
  trans (∑ i ∈ range n, ∑ j ∈ range n, if j ≤ i then A i j else 0) + ∑ i ∈ range n, ∑ j ∈ range n, if i < j then A i j else 0
  --> ⊢ ∑ i ∈ range n, ∑ j ∈ range n, A i j = (∑ i ∈ range n, ∑ j ∈ range n, if j ≤ i then A i j else 0) + ∑ i ∈ range n, ∑ j ∈ range n, if i < j then A i j else 0
  · simp only [← sum_add_distrib]; /-> ⊢ ∑ i ∈ range n, ∑ j ∈ range n, A i j = ∑ x ∈ range n, ∑ x_1 ∈ range n, ((if x_1 ≤ x then A x x_1 else 0) + if x < x_1 then A x x_1 else 0) -/ exact rsum fun i _ => rsum fun j _ => by split_ifs <;> first | omega | ring
  --> ⊢ ((∑ i ∈ range n, ∑ j ∈ range n, if j ≤ i then A i j else 0) + ∑ i ∈ range n, ∑ j ∈ range n, if i < j then A i j else 0) = …
  · rw [sum_comm (f := fun i j => if i < j then A i j else 0)]
    --> ⊢ (… + ∑ y ∈ range n, ∑ x ∈ range n, if x < y then A x y else 0) = …
    simp only [← sum_add_distrib]; /-> ⊢ ∑ x ∈ range n, ∑ x_1 ∈ range n, ((if x_1 ≤ x then A x x_1 else 0) + if x_1 < x then A x_1 x else 0) = … -/ exact rsum fun i hi => rsum fun j hj => by rw [h i hi j hj]; /-> i : ℕ;  hi : i < n;  j : ℕ;  hj : j < n  ⊢ ((if j ≤ i then A j i else 0) + if j < i then A j i else 0) = if j ≤ i then (if i = j then 1 else 2) * A j i else 0 -/ split_ifs <;> first | omega | ring

theorem Wf_Gp (F : FS) (S : ScanN.Facts) (z w) : Wg swc swe (Pt w) (Gp z) = ∑ e ∈ range 2, quad (nzz e) (swW e w) (Zv z e) := by
  have ap {e p} (he : e < 2) (hp : p < nzz e) : 0 < zzA e p := let h := zz_ok F S he hp; F.axp h.1 (h.2.2.2.trans_le (F.gle h.1))
  let W (e p q : ℕ) := ∑ b ∈ range (rgn 3), swc b * wov e (zzm e p) (zzA e p) (zzC e p) (zzm e q) (zzA e q) (zzC e q) (rga 3 b) (grX (ptx w)) (grZ (ptz w)) +
    swe / 2 * wgrad e (zzm e p) (zzA e p) (zzC e p) (zzm e q) (zzA e q) (zzC e q) rbet (grX (ptx w)) (grZ (ptz w))
  have h {e e' p q} (he : e < 2) (he' : e' < 2) (hp : p < nzz e) (hq : q < nzz e') : HI (fun x => (∑ b ∈ range (rgn 3), swc b * ga (rga 3 b) (Pt w) x) * (Zc e p x * Zc e' q x) +
      swe / 2 * (ga rbet (Pt w) x * ∑ k, pd (unit k) (Zc e p) x * pd (unit k) (Zc e' q) x)) (if e = e' then W e p q else 0) := by
    refine ((HI.sum (range (rgn 3)) fun b hb => (hi_wov (ap he hp) (ap he' hq) (S.1.2.2.2.2.2.2.2 b (mem_range.1 hb)).1.le he he' (zzm e p) (zzm e' q) (zzC e p) (zzC e' q) (grX (ptx w)) (grZ (ptz w))).mul (swc b)).add
      ((hi_wgrad (ap he hp) (ap he' hq) F.R.1.2.1.le he he' (zzm e p) (zzm e' q) (zzC e p) (zzC e' q) (grX (ptx w)) (grZ (ptz w))).mul (swe / 2))).congr (fun x => ?_) ?_
    --> x : Space
    --> ⊢ … = ∑ i ∈ range (rgn 3), swc i * (ga (rga 3 i) (pt (grX (ptx w)) (grZ (ptz w))) x * (ch e (zzm e p) (zzA e p) (zzC e p) x * ch e' (zzm e' q) (zzA e' q) (zzC e' q) x)) + swe / 2 * (ga rbet (pt (grX (ptx w)) (grZ (ptz w))) x * ∑ k, pd (unit k) (ch e (zzm e p) (zzA e p) (zzC e p)) x * pd (unit k) (ch e' (zzm e' q) (zzA e' q) (zzC e' q)) x)
    · simp only [sum_mul, mul_assoc]; /-> ⊢ ∑ x_1 ∈ range (rgn 3), swc x_1 * (ga (rga 3 x_1) (Pt w) x * (Zc e p x * Zc e' q x)) + … = … -/ rfl
    --> ⊢ (if e = e' then W e p q else 0) = (∑ i ∈ range (rgn 3), swc i * if e = e' then wov e (zzm e p) (zzA e p) (zzC e p) (zzm e' q) (zzA e' q) (zzC e' q) (rga 3 i) (grX (ptx w)) (grZ (ptz w)) else 0) + swe / 2 * if e = e' then wgrad e (zzm e p) (zzA e p) (zzC e p) (zzm e' q) (zzA e' q) (zzC e' q) rbet (grX (ptx w)) (grZ (ptz w)) else 0
    · split_ifs with k; subst k; rfl; /-> k : ¬e = e'  ⊢ 0 = ∑ x ∈ range (rgn 3), swc x * 0 + swe / 2 * 0 -/ simp
  have i := HI.sum (range 2) fun e he => HI.sum (range 2) fun e' he' => HI.sum (range (nzz e)) fun p hp => HI.sum (range (nzz e')) fun q hq =>
    (h (mem_range.1 he) (mem_range.1 he') (mem_range.1 hp) (mem_range.1 hq)).mul (Zw z e p * Zw z e' q)
  rw [← (hi_Wg (u := Gp z) F S swc swe (Pt w) (F.tG _)).2]
  --> ⊢ ∫ (x : Space), ∑ b ∈ range (rgn 3), swc b * (ga (rga 3 b) (Pt w) x * Gp z x ^ 2) + swe / 2 * (ga rbet (Pt w) x * gradSq (Gp z) x) = …
  refine (i.congr (fun x => ?_) (rsum fun e he => ?_)).2
  --> x : Space
  --> ⊢ … = ∑ i ∈ range 2, ∑ i_1 ∈ range 2, ∑ i_2 ∈ range (nzz i), ∑ i_3 ∈ range (nzz i_1), Zw z i i_2 * Zw z i_1 i_3 * ((∑ b ∈ range (rgn 3), swc b * ga (rga 3 b) (Pt w) x) * (Zc i i_2 x * Zc i_1 i_3 x) + swe / 2 * (ga rbet (Pt w) x * ∑ k, pd (unit k) (Zc i i_2) x * pd (unit k) (Zc i_1 i_3) x))
  · have d (e p : ℕ) : Differentiable ℝ (Zc e p) := by rw [Zc, ch_eq]; /-> ⊢ Differentiable ℝ fun x => sq2 (zzm e p) * (hp (om e) (zzm e p) x * ga (zzA e p) (pt 0 (zzC e p)) x) -/ fun_prop
    simp only [← mul_assoc (swc _), ← sum_mul (range (rgn 3))]; generalize ∑ b ∈ range (rgn 3), swc b * ga (rga 3 b) (Pt w) x = G
    --> G : ℝ
    --> ⊢ G * Gp z x ^ 2 + … = ∑ i ∈ range 2, ∑ i_1 ∈ range 2, ∑ i_2 ∈ range (nzz i), ∑ i_3 ∈ range (nzz i_1), Zw z i i_2 * Zw z i_1 i_3 * (G * (Zc i i_2 x * Zc i_1 i_3 x) + …)
    simp (disch := intros; fun_prop) only [Gp_eq F S, gradSq, pd_sum, pd_const_mul]
    --> ⊢ G * (∑ e ∈ range 2, ∑ p ∈ range (nzz e), Zw z e p * Zc e p x) ^ 2 + swe / 2 * (ga rbet (Pt w) x * ∑ x_1, (∑ x_2 ∈ range 2, ∑ x_3 ∈ range (nzz x_2), Zw z x_2 x_3 * pd (unit x_1) (Zc x_2 x_3) x) ^ 2) = …
    simp only [Fin.sum_univ_three, sq, sum_mul_sum]; simp only [← sum_add_distrib, mul_sum]; sring
  --> e : ℕ;  he : e < 2
  --> ⊢ quad (nzz e) (swW e w) (Zv z e) = ∑ i ∈ range 2, ∑ i_1 ∈ range (nzz e), ∑ i_2 ∈ range (nzz i), Zw z e i_1 * Zw z i i_2 * if e = i then W e i_1 i_2 else 0
  · simp only [mul_ite, mul_zero, sum_ite_irrel, sum_const_zero, sum_ite_eq, mem_range, he, if_true]
    --> ⊢ quad (nzz e) (swW e w) (Zv z e) = ∑ x ∈ range (nzz e), ∑ x_1 ∈ range (nzz e), Zw z e x * Zw z e x_1 * W e x x_1
    rw [tri2 fun p hp q hq => by
      --> p : ℕ;  hp : p < nzz e;  q : ℕ;  hq : q < nzz e
      --> ⊢ Zw z e p * Zw z e q * W e p q = Zw z e q * Zw z e p * W e q p
      have a := (h he he hp hq).2; have b := (h he he hq hp).2; rw [if_pos rfl] at a b
      --> a : ∫ (x : Space), (∑ b ∈ range (rgn 3), swc b * ga (rga 3 b) (Pt w) x) * (Zc e p x * Zc e q x) + swe / 2 * (ga rbet (Pt w) x * ∑ k, pd (unit k) (Zc e p) x * pd (unit k) (Zc e q) x) = W e p q
      --> b : ∫ (x : Space), (∑ b ∈ range (rgn 3), swc b * ga (rga 3 b) (Pt w) x) * (Zc e q x * Zc e p x) + swe / 2 * (ga rbet (Pt w) x * ∑ k, pd (unit k) (Zc e q) x * pd (unit k) (Zc e p) x) = W e q p
      rw [← a, ← b]; /-> ⊢ Zw z e p * Zw z e q * ∫ (x : Space), (∑ b ∈ range (rgn 3), swc b * ga (rga 3 b) (Pt w) x) * (Zc e p x * Zc e q x) + swe / 2 * (ga rbet (Pt w) x * ∑ k, pd (unit k) (Zc e p) x * pd (unit k) (Zc e q) x) = Zw z e q * Zw z e p * ∫ (x : Space), (∑ b ∈ range (rgn 3), swc b * ga (rga 3 b) (Pt w) x) * (Zc e q x * Zc e p x) + swe / 2 * (ga rbet (Pt w) x * ∑ k, pd (unit k) (Zc e q) x * pd (unit k) (Zc e p) x) -/ simp only [mul_comm]]
    --> ⊢ quad (nzz e) (swW e w) (Zv z e) = ∑ i ∈ range (nzz e), ∑ j ∈ range (nzz e), if j ≤ i then (if i = j then 1 else 2) * (Zw z e i * Zw z e j * W e i j) else 0
    refine rsum fun p hp => rsum fun q _ => ?_
    --> p : ℕ;  hp : p < nzz e;  q : ℕ;  x✝ : q < nzz e
    --> ⊢ Zv z e p * swW e w p q * Zv z e q = if q ≤ p then (if p = q then 1 else 2) * (Zw z e p * Zw z e q * W e p q) else 0
    by_cases k : q ≤ p; swap; /-> k : ¬q ≤ p -/ simp [swW, k]
    --> k : q ≤ p
    simp only [swW, swT, swZ, swU, swY, k, hp, true_and, if_true, sum2, one_ne_zero, if_false, Zw, W, wov, wgrad, ite_and, ← mul_assoc (swc _)]
    split_ifs <;> ring

theorem fU_Gp (F : FS) (S : ScanN.Facts) (he : e < 2) (hj : j < mfn e) (z w c) :
    dot (nzz e) (fun p => if zzi e p < npw (zzm e p) then dot (rgn 3) c (sc0 e j (zzm e p) w (zzx e p)) else 0) (Zv z e) = io (fT c (Pt w) e j) (Gp z) := by
  refine Eq.symm ((HI.sum (range 2) fun e' he' => HI.sum (range (nzz e')) fun p hp => let h := zz_ok F S (mem_range.1 he') (mem_range.1 hp)
    ((hi_io (trial_fT S c (Pt w) e j) ((rad_Ag F.H _ h.1 _ h.2.2.2).φ (e', zzm e' p))).congr (fun _ => rfl) (io_fT F S he hj (mem_range.1 he') h.1 h.2.2.2 w c).symm).mul (Zw z e' p)).congr (fun x => ?_) ?_).2
  --> x : Space
  --> ⊢ fT c (Pt w) e j x * Gp z x = ∑ i ∈ range 2, ∑ i_1 ∈ range (nzz i), Zw z i i_1 * (fT c (Pt w) e j x * φs (i, zzm i i_1) (Ax (zzm i i_1) (zzx i i_1)) x)
  · simp only [Gp_eq F S, mul_sum]; /-> ⊢ ∑ x_1 ∈ range 2, ∑ i ∈ range (nzz x_1), fT c (Pt w) e j x * (Zw z x_1 i * Zc x_1 i x) = … -/ exact rsum fun _ _ => rsum fun _ _ => mul_left_comm ..
  --> ⊢ … = ∑ i ∈ range 2, ∑ i_1 ∈ range (nzz i), Zw z i i_1 * if e = i then dot (rgn 3) c (sc0 e j (zzm i i_1) w (zzx i i_1)) else 0
  · simp only [mul_ite, mul_zero, sum_ite_irrel, sum_const_zero, sum_ite_eq, mem_range, he, if_true]
    --> ⊢ … = ∑ x ∈ range (nzz e), Zw z e x * dot (rgn 3) c (sc0 e j (zzm e x) w (zzx e x))
    exact rsum fun p _ => by simp only [Zw]; /-> p : ℕ;  x✝ : p < nzz e  ⊢ (if zzi e p < npw (zzm e p) then … else 0) * Zv z e p = (if zzi e p < npw (zzm e p) then Zv z e p else 0) * dot (rgn 3) c (sc0 e j (zzm e p) w (zzx e p)) -/ split_ifs <;> ring

def nuF (w e : ℕ) (a : ℕ) : Space → ℝ := if a < ncc e then φs (e, zzm e a) (Orb (zzm e a) (zzo e a)) else fS (Pt w) e (a - ncc e)
def NN (w : ℕ) (u : Space → ℝ) : ℝ := ∑ e ∈ range 2, quad (ncc e + mfn e) (fun a b => nnN e a (nnx w) b) fun a => io (nuF w e a) u
theorem cst_NN (F : FS) (S : ScanN.Facts) (w) : Cst (NN w) (scC w) := by
  refine Cst.sum (range 2) fun e he => ?_; rw [mem_range] at he
  --> e : ℕ;  he : e < 2
  --> ⊢ Cst (fun u => quad (ncc e + mfn e) (fun a b => nnN e a (nnx w) b) fun a => io (nuF w e a) u) (2 * ∑ a ∈ range (ncc e + mfn e), ∑ b ∈ range (ncc e + mfn e), nnN e a (nnx w) b * scO e w a b)
  have ok {a} (h : a < ncc e) := zz_ok F S he (h.trans_le (S.2.2.2.2.1 e he).2.2.1)
  --> ok : ∀ {a : ℕ}, a < ncc e → zzm e a < nsec ∧ e ≤ zzm e a ∧ zzi e a < npz (zzm e a) ∧ zzx e a < ngp (zzm e a)
  have o {a j} (h : a < ncc e) (hj : j < mfn e) : io (φs (e, zzm e a) (Orb (zzm e a) (zzo e a))) (fS (Pt w) e j) = scO1 e w a j := by
    have l := orn_le F.H (ok h).1 (zzo e a)
    --> l : orn (zzm e a) (zzo e a) ≤ ngp (zzm e a)
    rw [Orb, io_φlc _ _ (fun i hi => rad_Ag F.H _ (ok h).1 i (hi.trans_le l)) (trial_fS S ..)]
    --> ⊢ (dot (orn (zzm e a) (zzo e a)) (orbC (zzm e a) (zzo e a)) fun i => io (φs (e, zzm e a) (Ax (zzm e a) i)) (fS (Pt w) e j)) = scO1 e w a j
    exact rsum fun i hi => by beta_reduce; /-> i : ℕ;  hi : i < orn (zzm e a) (zzo e a)  ⊢ orbC (zzm e a) (zzo e a) i * … = orbC (zzm e a) (zzo e a) i * sca e j (zzm e a) w i -/ rw [io_comm, io_fS F S he hj he (ok h).1 (hi.trans_le l), if_pos rfl]
  refine (Cst.sum (range (nnr e)) fun k _ => Cst.lc (n := ncc e + mfn e) (f := nuF w e) (G := scO e w) (fun a _ => ?_) (fun a ha b hb => ?_) (nnL e (nnx w) k)).congr (fun u _ => ?_) ?_
  --> k : ℕ;  x✝¹ : k ∈ range (nnr e);  a : ℕ;  x✝ : a < ncc e + mfn e  ⊢ Trial (nuF w e a)
  · unfold nuF; split_ifs with h; /-> h : a < ncc e  ⊢ Trial (φs (e, zzm e a) (Orb (zzm e a) (zzo e a))) -/ exacts [(rad_Orb F.H (ok h).1 _).φ _, trial_fS S ..]
  --> k : ℕ;  x✝ : k ∈ range (nnr e);  a : ℕ;  ha : a < ncc e + mfn e;  b : ℕ;  hb : b < ncc e + mfn e
  --> ⊢ io (nuF w e a) (nuF w e b) = scO e w a b
  · unfold nuF scO; by_cases h : a < ncc e <;> by_cases k : b < ncc e <;> simp only [h, k, if_true, if_false]
    --> x✝ : k✝ ∈ range (nnr e);  h : a < ncc e;  k : b < ncc e
    --> ⊢ io (φs (e, zzm e a) (Orb (zzm e a) (zzo e a))) (φs (e, zzm e b) (Orb (zzm e b) (zzo e b))) = if zzm e a = zzm e b then orS (zzm e a) (zzo e a) (zzo e b) else 0
    · refine (hi_sec ⟨he, (ok h).2.1⟩ ⟨he, (ok k).2.1⟩ (rad_Orb F.H (ok h).1 _) (rad_Orb F.H (ok k).1 _)).2.trans (ite_congr (by simp) (fun c => ?_) fun _ => rfl)
      --> c : zzm e a = zzm e b
      --> ⊢ ip (zzm e a) (Orb (zzm e a) (zzo e a)) (Orb (zzm e b) (zzo e b)) = orS (zzm e a) (zzo e a) (zzo e b)
      rw [← c, ip_Orb F.H (ok h).1]
    --> x✝ : k✝ ∈ range (nnr e);  h : a < ncc e;  k : ¬b < ncc e
    --> ⊢ io (φs (e, zzm e a) (Orb (zzm e a) (zzo e a))) (fS (Pt w) e (b - ncc e)) = scO1 e w a (b - ncc e)
    · exact o h (by omega)
    --> x✝ : k✝ ∈ range (nnr e);  h : ¬a < ncc e;  k : b < ncc e
    --> ⊢ io (fS (Pt w) e (a - ncc e)) (φs (e, zzm e b) (Orb (zzm e b) (zzo e b))) = scO1 e w b (a - ncc e)
    · rw [io_comm]; /-> ⊢ io (φs (e, zzm e b) (Orb (zzm e b) (zzo e b))) (fS (Pt w) e (a - ncc e)) = scO1 e w b (a - ncc e) -/ exact o k (by omega)
    --> x✝ : k✝ ∈ range (nnr e);  h : ¬a < ncc e;  k : ¬b < ncc e
    --> ⊢ io (fS (Pt w) e (a - ncc e)) (fS (Pt w) e (b - ncc e)) = mfO e (a - ncc e) (b - ncc e)
    · have P (b) (hb : b ∈ range (rgn 3)) := (S.1.2.2.2.2.2.2.2 b (mem_range.1 hb)).1
      --> P : ∀ b ∈ range (rgn 3), 0 < rga 3 b
      refine ((HI.sum _ fun x hx => HI.sum _ fun y hy => (hi_harm S (j := a - ncc e) (k := b - ncc e) he he (by omega) (by omega) (add_pos (P x hx) (P y hy)) (Pt w)).mul
        (mfc e (a - ncc e) x * mfc e (b - ncc e) y)).congr (fun x => ?_) (by simp only [if_true, mfO])).2
      --> x : Space
      --> ⊢ fS (Pt w) e (a - ncc e) x * fS (Pt w) e (b - ncc e) x = ∑ i ∈ range (rgn 3), ∑ i_1 ∈ range (rgn 3), mfc e (a - ncc e) i * mfc e (b - ncc e) i_1 * (Hm (Pt w) e (a - ncc e) x * Hm (Pt w) e (b - ncc e) x * ga (rga 3 i + rga 3 i_1) (Pt w) x)
      simp only [fS, fT, lc, sum_mul_sum, ga, neg_add, add_mul, Real.exp_add]; /-> ⊢ ∑ i ∈ range (rgn 3), ∑ j ∈ range (rgn 3), mfc e (a - ncc e) i * (Hm (Pt w) e (a - ncc e) x * rexp (-rga 3 i * ‖x - Pt w‖ ^ 2)) * (mfc e (b - ncc e) j * (Hm (Pt w) e (b - ncc e) x * rexp (-rga 3 j * ‖x - Pt w‖ ^ 2))) = ∑ x_1 ∈ range (rgn 3), ∑ x_2 ∈ range (rgn 3), mfc e (a - ncc e) x_1 * mfc e (b - ncc e) x_2 * (… * (rexp (-rga 3 x_1 * ‖x - Pt w‖ ^ 2) * rexp (-rga 3 x_2 * ‖x - Pt w‖ ^ 2))) -/ sring
  --> u : Space → ℝ;  x✝ : Test u
  --> ⊢ (quad (ncc e + mfn e) (fun a b => nnN e a (nnx w) b) fun a => io (nuF w e a) u) = ∑ i ∈ range (nnr e), (dot (ncc e + mfn e) (nnL e (nnx w) i) fun i => io (nuF w e i) u) * dot (ncc e + mfn e) (nnL e (nnx w) i) fun i => io (nuF w e i) u
  · rw [nnN_eq]; /-> ⊢ (quad (ncc e + mfn e) (fun a b => nnN_raw e a (nnx w) b) fun a => io (nuF w e a) u) = … -/ exact QV.dot (L := nnL e (nnx w)) (K := nnL e (nnx w)) (fun _ _ => rfl) fun _ _ => rfl
  --> ⊢ 2 * … = ∑ i ∈ range (nnr e), 2 * quad (ncc e + mfn e) (scO e w) (nnL e (nnx w) i)
  · rw [← mul_sum]; congr 1; simp only [nnN_eq, nnN_raw, quad, sum_mul, sum_comm (s := range (nnr e))]; /-> ⊢ ∑ x ∈ range (ncc e + mfn e), ∑ x_1 ∈ range (ncc e + mfn e), ∑ i ∈ range (nnr e), nnL e (nnx w) i x * nnL e (nnx w) i x_1 * scO e w x x_1 = ∑ x ∈ range (ncc e + mfn e), ∑ y ∈ range (ncc e + mfn e), ∑ x_1 ∈ range (nnr e), nnL e (nnx w) x_1 x * scO e w x y * nnL e (nnx w) x_1 y -/ sring

theorem corner (F : FS) (S : ScanN.Facts) {w} (hw : w < npt) (hu : Trial u) : Wg swd swa (Pt w) u ≤ H1 u + NN w u := by
  obtain ⟨z, hz, main⟩ := F.stage1 hu
  --> z : ℕ × ℕ → ℕ → ℝ
  --> hz : ∀ s ∈ Sec nsec, ∀ (a : ℕ), npw s.2 + a < npz s.2 → z s (npw s.2 + a) = cO u s (nbo s.2 + a)
  have P := S.2.2.2.2.2.1 w hw
  --> P : ∀ e < 2, (psd (mfn e) fun j k => scH e w j k - if j = k then 1e-6 else 0) ∧ psd (nzz e + mfn e) fun p q => scM e w p q
  have (e) (he : e < 2) := solve (A := scH e w) (d := fun _ => 0.000001) (fun _ _ => by norm_num) (P e he).1 fun j => fU (Pt w) u e j - dot (nzz e) (scE e j w) (Zv z e)
  --> this : ∀ e < 2, ∃ x, ∀ i < mfn e, dot (mfn e) (scH e w i) x = fU (Pt w) u e i - dot (nzz e) (scE e i w) (Zv z e)
  choose! s hs using this
  --> s : ℕ → ℕ → ℝ
  --> hs : ∀ e < 2, ∀ i < mfn e, dot (mfn e) (scH e w i) (s e) = fU (Pt w) u e i - dot (nzz e) (scE e i w) (Zv z e)
  let t (σ : ℕ × ℕ) (i : ℕ) := dot (mfn σ.1) (fun j => sca σ.1 j σ.2 w i) (s σ.1)
  let f := lc 2 (fun _ => 1) fun e => lc (mfn e) (s e) (fS (Pt w) e)
  have tf (e) (_ : e < 2) := trial_lc (n := mfn e) (s e) fun j _ => trial_fS S (Pt w) e j
  --> tf : ∀ e < 2, Trial (lc (mfn e) (s e) (fS (Pt w) e))
  have hf {v} (hv : Trial v) : io f v = ∑ e ∈ range 2, dot (mfn e) (s e) (fU (Pt w) v e) :=
    (io_lc _ tf hv).trans (rsum fun e _ => (one_mul _).trans (io_lc _ (fun j _ => trial_fS S (Pt w) e j) hv))
  have a := main f (∑ e ∈ range 2, quad (mfn e) (mfG e) (s e)) t (trial_lc _ tf) (fun v hv => hf hv ▸ green4 F S _ s hv) fun σ hσ i hi => by
    --> σ : ℕ × ℕ;  hσ : σ ∈ Sec nsec;  i : ℕ;  hi : i < ngp σ.2  ⊢ io f (φs σ (Ax σ.2 i)) = t σ i
    obtain ⟨ok, hm⟩ := mem_Sec.1 hσ
    --> ok : Ok σ.1 σ.2;  hm : σ.2 < nsec
    rw [hf ((rad_Ag F.H _ hm i hi).φ σ)]
    --> ⊢ ∑ e ∈ range 2, dot (mfn e) (s e) (fU (Pt w) (φs σ (Ax σ.2 i)) e) = t σ i
    refine (rsum fun e he => rsum fun j hj => congrArg _ (io_fS F S he hj ok.1 hm hi w)).trans ?_
    --> ⊢ (∑ i_1 ∈ range 2, ∑ i_2 ∈ range (mfn i_1), s i_1 i_2 * if i_1 = σ.1 then sca i_1 i_2 σ.2 w i else 0) = t σ i
    simp [ok.1, t, dot, mul_comm]
  --> a : (eta1 * Bf delB (fun y => u y + -1 * Gp z y) fun y => u y + -1 * Gp z y) + 2 * io f u - ∑ e ∈ range 2, quad (mfn e) (mfG e) (s e) + ∑ s ∈ Sec nsec, ((quad (npz s.2) (pzM s.2) (z s) - 2 * dot (ngp s.2) (t s) fun i => dot (npz s.2) (pzE s.2 i) (z s)) - quad (ngp s.2) (grG s.2) (t s)) ≤ H1 u
  have b := schwarz3 F S (Pt w) (v := Gp z) hu (F.tG _)
  --> b : Wg swd swa (Pt w) u ≤ (eta1 * Bf delB (fun y => u y + -1 * Gp z y) fun y => u y + -1 * Gp z y) + Wg swc swe (Pt w) (Gp z) + ∑ e ∈ range 2, ((quad (mfn e) (mfM e) fun j => fU (Pt w) u e j - fU (Pt w) (Gp z) e j) - dot (mfn e) (fB (Pt w) u (Gp z) e) (fB (Pt w) u (Gp z) e))
  rw [Wf_Gp F S] at b
  --> b : Wg swd swa (Pt w) u ≤ … + ∑ e ∈ range 2, quad (nzz e) (swW e w) (Zv z e) + …
  have e1 : ∑ σ ∈ Sec nsec, quad (npz σ.2) (pzM σ.2) (z σ) = ∑ e ∈ range 2, quad (nzz e) (swM e) (Zv z e) := by
    refine (Sec_sum _ npz).trans (rsum fun e he => (zz_sum S he _).symm.trans (rsum fun p hp => ?_))
    --> e : ℕ;  he : e < 2;  p : ℕ;  hp : p < nzz e
    --> ⊢ ∑ j ∈ range (npz (e, zzm e p).2), z (e, zzm e p) (zzi e p) * pzM (e, zzm e p).2 (zzi e p) j * z (e, zzm e p) j = ∑ j ∈ range (nzz e), Zv z e p * swM e p j * Zv z e j
    refine Eq.trans ?_ (zz_sum S he fun m b => Zv z e p * (if zzm e p = m then pzM (zzm e p) (zzi e p) b else 0) * z (e, m) b).symm
    --> ⊢ … = ∑ m ∈ range nsec, ∑ b ∈ range (nzs e m), (Zv z e p * if zzm e p = m then pzM (zzm e p) (zzi e p) b else 0) * z (e, m) b
    simp [zz_ok F S he hp, nzs, Zv]
  have e2 : ∑ σ ∈ Sec nsec, dot (ngp σ.2) (t σ) (fun i => dot (npz σ.2) (pzE σ.2 i) (z σ)) = ∑ e ∈ range 2, dot (mfn e) (s e) fun j => dot (nzz e) (scE e j w) (Zv z e) := by
    trans ∑ σ ∈ Sec nsec, ∑ b ∈ range (npz σ.2), ∑ i ∈ range (ngp σ.2), t σ i * (pzE σ.2 i b * z σ b)
    --> ⊢ … = ∑ σ ∈ Sec nsec, ∑ b ∈ range (npz σ.2), ∑ i ∈ range (ngp σ.2), t σ i * (pzE σ.2 i b * z σ b)
    · exact sum_congr rfl fun _ _ => by simp only [dot, mul_sum]; /-> x✝¹ : ℕ × ℕ;  x✝ : x✝¹ ∈ Sec nsec  ⊢ ∑ i ∈ range (ngp x✝¹.2), ∑ i_1 ∈ range (npz x✝¹.2), t x✝¹ i * (pzE x✝¹.2 i i_1 * z x✝¹ i_1) = ∑ b ∈ range (npz x✝¹.2), ∑ i ∈ range (ngp x✝¹.2), t x✝¹ i * (pzE x✝¹.2 i b * z x✝¹ b) -/ exact sum_comm
    --> ⊢ ∑ σ ∈ Sec nsec, ∑ b ∈ range (npz σ.2), ∑ i ∈ range (ngp σ.2), t σ i * (pzE σ.2 i b * z σ b) = …
    refine (Sec_sum _ npz).trans (rsum fun e he => (zz_sum S he _).symm.trans ?_)
    --> e : ℕ;  he : e < 2
    --> ⊢ ∑ p ∈ range (nzz e), ∑ i ∈ range (ngp (e, zzm e p).2), t (e, zzm e p) i * (pzE (e, zzm e p).2 i (zzi e p) * z (e, zzm e p) (zzi e p)) = …
    simp only [t, dot, scE, sum_mul, mul_sum, Zv, sum_comm (s := range (mfn e))]; /-> ⊢ ∑ x ∈ range (nzz e), ∑ x_1 ∈ range (ngp (zzm e x)), ∑ i ∈ range (mfn e), sca e i (zzm e x) w x_1 * s e i * (pzE (zzm e x) x_1 (zzi e x) * z (e, zzm e x) (zzi e x)) = ∑ x ∈ range (nzz e), ∑ y ∈ range (ngp (zzm e x)), ∑ x_1 ∈ range (mfn e), s e x_1 * (sca e x_1 (zzm e x) w y * pzE (zzm e x) y (zzi e x) * z (e, zzm e x) (zzi e x)) -/ sring
  have e3 : ∑ σ ∈ Sec nsec, quad (ngp σ.2) (grG σ.2) (t σ) = ∑ e ∈ range 2, (quad (mfn e) (scH e w) (s e) - quad (mfn e) (mfG e) (s e)) := by
    rw [sum_congr rfl fun σ _ => sym_tri (A := grG σ.2) (fun i _ j _ => by rw [grG, min_comm, max_comm, grG]) _]
    --> ⊢ (∑ σ ∈ Sec nsec, dot (ngp σ.2) (t σ) fun t_1 => 2 * dot t_1 (grG σ.2 t_1) (t σ) + grG σ.2 t_1 t_1 * t σ t_1) = …
    refine (Sec_sum _ ngp).trans (rsum fun e he => ?_)
    --> e : ℕ;  he : e < 2
    --> ⊢ ∑ m ∈ range nsec, ∑ i ∈ range (if e ≤ m then ngp m else 0), t (e, m) i * (fun t_1 => 2 * dot t_1 (grG (e, m).2 t_1) (t (e, m)) + grG (e, m).2 t_1 t_1 * t (e, m) t_1) i = quad (mfn e) (scH e w) (s e) - quad (mfn e) (mfG e) (s e)
    have l (m i : ℕ) : LV (mfn e) (s e) (fun j => sca e j m w i) (t (e, m) i) := rfl
    have : quad (mfn e) (fun j k => scG e j w k) (s e) = _ := Eq.trans (by rw [scG_eq]; unfold scG_raw; rw [scb_eq]; rfl) (QV.add (A := mfG e) rfl (QV.sum (n := nsec) fun m _ =>
      QV.dot (n := if e ≤ m then ngp m else 0) (fun i _ => l m i) fun i _ => ((LV.comb (n := i) (fun k _ => l m k) (grG m i)).mul 2).add ((l m i).mul (grG m i i))))
    --> this : quad (mfn e) (fun j k => scG e j w k) (s e) = quad (mfn e) (mfG e) (s e) + ∑ k ∈ range nsec, dot (if e ≤ k then ngp k else 0) (t (e, k)) fun i => 2 * dot i (grG k i) (t (e, k)) + grG k i i * t (e, k) i
    unfold scH; rw [quad_mul, quad_add, quad_transpose (A := fun j k => scG e j w k), this]; simp only [dot]; ring
  have c (e) (he : e < 2) : dot (mfn e) (s e) (fun j => dot (nzz e) (scE e j w) (Zv z e)) = dot (mfn e) (s e) (fU (Pt w) u e) - quad (mfn e) (scH e w) (s e) := by
    rw [show quad (mfn e) (scH e w) (s e) = _ from bil_eq.symm, dot, dot, dot, ← sum_sub_distrib]; /-> ⊢ ∑ i ∈ range (mfn e), s e i * dot (nzz e) (scE e i w) (Zv z e) = ∑ x ∈ range (mfn e), (s e x * fU (Pt w) u e x - s e x * dot (mfn e) (scH e w x) (s e)) -/ exact rsum fun j hj => by rw [hs e he j hj]; /-> j : ℕ;  hj : j < mfn e  ⊢ s e j * dot (nzz e) (scE e j w) (Zv z e) = s e j * fU (Pt w) u e j - s e j * (fU (Pt w) u e j - dot (nzz e) (scE e j w) (Zv z e)) -/ ring
  have d (e) (he : e < 2) : quad (nzz e) (swW e w) (Zv z e) + (quad (mfn e) (mfM e) (fun j => fU (Pt w) u e j - fU (Pt w) (Gp z) e j) -
      dot (mfn e) (fB (Pt w) u (Gp z) e) (fB (Pt w) u (Gp z) e)) ≤ quad (nzz e) (swM e) (Zv z e) + quad (mfn e) (scH e w) (s e) +
      quad (ncc e + mfn e) (fun a b => nnN e a (nnx w) b) fun a => io (nuF w e a) u := by
    obtain ⟨-, -, n1, n2⟩ := S.2.2.2.2.1 e he
    --> n1 : ncc e ≤ nzz e;  n2 : ∀ p < ncc e, npw (zzm e p) ≤ zzi e p
    have l := seg_l (nzz e) (mfn e) (Zv z e) (s e); have r := seg_r (nzz e) (mfn e) (Zv z e) (s e)
    --> l : Seg (nzz e + mfn e) (cat (nzz e) (Zv z e) (s e)) 0 (nzz e) (Zv z e)
    --> r : Seg (nzz e + mfn e) (cat (nzz e) (Zv z e) (s e)) (nzz e) (mfn e) (s e)
    generalize cat (nzz e) (Zv z e) (s e) = V at l r
    --> V : ℕ → ℝ;  l : Seg (nzz e + mfn e) V 0 (nzz e) (Zv z e)
    --> r : Seg (nzz e + mfn e) V (nzz e) (mfn e) (s e)
    let ν (a : ℕ) := io (nuF w e a) u
    have ν2 (j : ℕ) : ν (ncc e + j) = fU (Pt w) u e j := by simp [ν, nuF, fU]
    have sc : Seg (nzz e + mfn e) V 0 (ncc e) ν := ⟨by omega, fun a ha => by
      --> a : ℕ;  ha : a < ncc e  ⊢ V (0 + a) = ν a
      have ok := zz_ok F S he (ha.trans_le n1); have := n2 a ha
      --> ok : zzm e a < nsec ∧ e ≤ zzm e a ∧ zzi e a < npz (zzm e a) ∧ zzx e a < ngp (zzm e a)
      --> this : npw (zzm e a) ≤ zzi e a
      have k := hz (e, zzm e a) (mem_Sec.2 ⟨⟨he, ok.2.1⟩, ok.1⟩) (zzi e a - npw (zzm e a)) (by dsimp only; /-> ⊢ npw (zzm e a) + (zzi e a - npw (zzm e a)) < npz (zzm e a) -/ omega)
      --> k : z (e, zzm e a) (npw (e, zzm e a).2 + (zzi e a - npw (zzm e a))) = cO u (e, zzm e a) (nbo (e, zzm e a).2 + (zzi e a - npw (zzm e a)))
      rw [Nat.add_sub_cancel' this] at k
      --> k : z (e, zzm e a) (zzi e a) = cO u (e, zzm e a) (nbo (e, zzm e a).2 + (zzi e a - npw (zzm e a)))
      rw [l.2 a (by omega), Zv, k]; simp only [ν, nuF, ha, if_true]; /-> ⊢ cO u (e, zzm e a) (nbo (zzm e a) + (zzi e a - npw (zzm e a))) = io (φs (e, zzm e a) (Orb (zzm e a) (zzo e a))) u -/ rfl⟩
    have lu (j) (hj : j < mfn e) : LV (nzz e + mfn e) V (scu e j w) (fU (Pt w) u e j) := by
      rw [scu_eq]; /-> ⊢ LV (nzz e + mfn e) V (scu_raw e j w) (fU (Pt w) u e j) -/ exact ((l.lv (scE e j w)).add (r.lv (scH e w j))).to (by rw [hs e he j hj]; /-> ⊢ dot (nzz e) (scE e j w) (Zv z e) + (fU (Pt w) u e j - dot (nzz e) (scE e j w) (Zv z e)) = fU (Pt w) u e j -/ ring)
    have lg (j) (hj : j < mfn e) : LV (nzz e + mfn e) V (scg e j w) (fU (Pt w) (Gp z) e j) :=
      (l.lv (scP e j w)).to (by unfold scP; rw [sca_eq]; /-> j : ℕ;  hj : j < mfn e  ⊢ dot (nzz e) (fun p => if zzi e p < npw (zzm e p) then sca_raw e j (zzm e p) w (zzx e p) else 0) (Zv z e) = fU (Pt w) (Gp z) e j -/ exact fU_Gp F S he hj z w (mfc e j))
    have lB (j) (hj : j < mfn e) : LV (nzz e + mfn e) V (scB e j w) (fB (Pt w) u (Gp z) e j) := by
      rw [scB_eq]; /-> ⊢ LV (nzz e + mfn e) V (scB_raw e j w) (fB (Pt w) u (Gp z) e j) -/ exact (lu j hj).sub ((l.lv (scQ e j w)).to (fU_Gp F S he hj z w (mfd e j)))
    have lN (a : ℕ) : LV (nzz e + mfn e) V (scN e a w) (dot (ncc e + mfn e) (nnN e a (nnx w)) ν) :=
      ((sc.lv (nnN e a (nnx w))).add (LV.comb lu fun b => nnN e a (nnx w) (ncc e + b))).to (by simp only [dot, sum_range_add, ν2])
    have lV (j) (hj : j < mfn e) : LV (nzz e + mfn e) V (scV e j w) (dot (mfn e) (mfM e j) fun j => fU (Pt w) u e j - fU (Pt w) (Gp z) e j) := by
      rw [scV_eq]; /-> ⊢ LV (nzz e + mfn e) V (scV_raw e j w) (dot (mfn e) (mfM e j) fun j => fU (Pt w) u e j - fU (Pt w) (Gp z) e j) -/ exact (LV.comb (fun k hk => (lu k hk).sub (lg k hk)) (mfM e j))
    have lU (j) (hj : j < mfn e) : LV (nzz e + mfn e) V (scU e j w) (dot (ncc e + mfn e) (nnN e (ncc e + j) (nnx w)) ν - dot (mfn e) (mfM e j) fun j => fU (Pt w) u e j - fU (Pt w) (Gp z) e j) := by
      rw [scU_eq]; /-> ⊢ LV (nzz e + mfn e) V (scU_raw e j w) … -/ exact (lN _).sub (lV j hj)
    have p := ((((((l.quad (swB e w)).add (r.quad (scH e w))).add (sc.row fun a _ => lN a)).add (QV.dot lu lU)).add (QV.dot lg lV)).add (QV.dot lB lB)).nonneg (P e he).2
    rw [show quad (nzz e) (swB e w) (Zv z e) = _ from QV.sub (A := swM e) (B := swW e w) rfl rfl] at p
    rw [show quad (mfn e) (mfM e) _ = _ from bil_eq.symm, show quad (ncc e + mfn e) _ _ = dot (ncc e + mfn e) ν fun a => dot (ncc e + mfn e) (nnN e a (nnx w)) ν from bil_eq.symm]
    --> ⊢ quad (nzz e) (swW e w) (Zv z e) + ((dot (mfn e) (fun j => …) fun i => dot (mfn e) (mfM e i) fun j => fU (Pt w) u e j - fU (Pt w) (Gp z) e j) - …) ≤ … + dot (ncc e + mfn e) ν fun a => dot (ncc e + mfn e) (nnN e a (nnx w)) ν
    simp only [dot.eq_1 _ ν, dot.eq_1 _ (fU _ _ _), dot.eq_1 _ (fun j => fU (Pt w) u e j - _), sum_range_add, ν2, mul_add, mul_sub, sub_mul, sum_add_distrib, sum_sub_distrib] at p ⊢
    --> ⊢ quad (nzz e) (swW e w) (Zv z e) + (((∑ x ∈ range (mfn e), fU (Pt w) u e x * dot (mfn e) (mfM e x) …) - ∑ x ∈ range (mfn e), fU (Pt w) (Gp z) e x * dot (mfn e) (mfM e x) fun j => fU (Pt w) u e j - fU (Pt w) (Gp z) e j) - …) ≤ … + (∑ i ∈ range (ncc e), ν i * dot (ncc e + mfn e) (nnN e i (nnx w)) ν + ∑ x ∈ range (mfn e), fU (Pt w) u e x * dot (ncc e + mfn e) (nnN e (ncc e + x) (nnx w)) ν)
    linarith
  rw [sum_sub_distrib, sum_sub_distrib, ← mul_sum, e1, e2, e3, hf hu, rsum c] at a
  --> a : … + 2 * ∑ e ∈ range 2, dot (mfn e) (s e) (fU (Pt w) u e) - … + (∑ e ∈ range 2, quad (nzz e) (swM e) (Zv z e) - 2 * ∑ i ∈ range 2, (dot (mfn i) (s i) (fU (Pt w) u i) - quad (mfn i) (scH i w) (s i)) - ∑ e ∈ range 2, (quad (mfn e) (scH e w) (s e) - quad (mfn e) (mfG e) (s e))) ≤ H1 u
  simp only [NN, sum2] at a b ⊢
  --> b : Wg swd swa (Pt w) u ≤ … + (quad (nzz 0) (swW 0 w) (Zv z 0) + quad (nzz 1) (swW 1 w) (Zv z 1)) + ((quad (mfn 0) (mfM 0) fun j => fU (Pt w) u 0 j - fU (Pt w) (Gp z) 0 j) - dot (mfn 0) (fB (Pt w) u (Gp z) 0) (fB (Pt w) u (Gp z) 0) + ((quad (mfn 1) (mfM 1) fun j => fU (Pt w) u 1 j - fU (Pt w) (Gp z) 1 j) - dot (mfn 1) (fB (Pt w) u (Gp z) 1) (fB (Pt w) u (Gp z) 1)))
  --> ⊢ Wg swd swa (Pt w) u ≤ H1 u + ((quad (ncc 0 + mfn 0) (fun a b => nnN 0 a (nnx w) b) fun a => io (nuF w 0 a) u) + quad (ncc 1 + mfn 1) (fun a b => nnN 1 a (nnx w) b) fun a => io (nuF w 1 a) u)
  linarith [d 0 (by simp), d 1 (by simp)]
end Mu
end
end

-- Module Low
section
noncomputable section
namespace Mu
open MeasureTheory Finset Numerics QM
variable {u : Space → ℝ}

def V1 (r : ℝ) : ℝ := rW 5 r + Real.exp (-rbet * r ^ 2) * (1 / r - rbet * r - 1 / (2 * ralp 5))
theorem gs_anti {n : ℕ} {c a : ℕ → ℝ} (hc : ∀ i < n, 0 ≤ c i) (ha : ∀ i < n, 0 ≤ a i) {x r : ℝ} (h0 : 0 ≤ x) (h : x ≤ r) : gs n c a r ≤ gs n c a x :=
  rsum_le fun i hi => mul_le_mul_of_nonneg_left (gauss_anti (ha i hi) h0 h) (hc i hi)
theorem w5_anti (F : FS) (L : LowN.Facts) {x r : ℝ} (h0 : 0 ≤ x) (h : x ≤ r) : rW 5 r ≤ rW 5 x :=
  gs_anti (fun i hi => (L.2.1.2.2.2.2.2.2 i hi).1) (F.R.2.1 5 (by simp)).2.2.2.2 h0 h
theorem V1_ok (F : FS) (L : LowN.Facts) {r : ℝ} (hr : 0 < r) : 0 ≤ V1 r ∧ 1 / r - Kf r - del0 ≤ V1 r := by
  obtain ⟨x0, d0, b0, t0, c⟩ := L.2.2.1
  --> x0 : 0 < vmx nvx;  d0 : 1 / vmx nvx ≤ del0;  b0 : 0 ≤ rbet - 1 - rga 5 0
  --> t0 : (rbet + 1 / (2 * ralp 5)) * Real.exp (-(rbet - 1 - rga 5 0) * vmx nvx ^ 2) ≤ rgd 5 0
  --> c : ∀ k < nvx, 0 ≤ mwok (vmx k) (vmx (k + 1))
  have α := L.2.1.1; have β := F.R.1.2.1
  --> α : 0 < ralp 5;  β : 0 < rbet
  have G0 := Real.exp_pos (-rbet * r ^ 2)
  --> G0 : 0 < Real.exp (-rbet * r ^ 2)
  have α' : 0 < 1 / (2 * ralp 5) := by positivity
  rcases mesh vmx (r := r) (by simp [vmx, hr.le]) nvx with k | ⟨k, hk, k1, k2⟩
  --> k : vmx nvx ≤ r
  · have a : rgd 5 0 * Real.exp (-rga 5 0 * r ^ 2) ≤ rW 5 r := single_le_sum (f := fun i => rgd 5 i * Real.exp (-rga 5 i * r ^ 2))
      (fun i hi => mul_nonneg (L.2.1.2.2.2.2.2.2 i (mem_range.1 hi)).1 (Real.exp_pos _).le) (mem_range.2 L.2.1.2.1)
    have b := mul_le_mul_of_nonneg_right ((mul_le_mul_of_nonneg_left (gauss_anti b0 x0.le k) (by positivity)).trans t0) (Real.exp_pos (-rga 5 0 * r ^ 2)).le
    --> b : (rbet + 1 / (2 * ralp 5)) * Real.exp (-(rbet - 1 - rga 5 0) * r ^ 2) * Real.exp (-rga 5 0 * r ^ 2) ≤ rgd 5 0 * Real.exp (-rga 5 0 * r ^ 2)
    rw [mul_assoc, ← Real.exp_add, show -(rbet - 1 - rga 5 0) * r ^ 2 + -rga 5 0 * r ^ 2 = -rbet * r ^ 2 + r ^ 2 by ring, Real.exp_add] at b
    --> b : (rbet + 1 / (2 * ralp 5)) * (Real.exp (-rbet * r ^ 2) * Real.exp (r ^ 2)) ≤ …
    have e := Real.add_one_le_exp (r ^ 2)
    --> e : r ^ 2 + 1 ≤ Real.exp (r ^ 2)
    have v : 0 ≤ V1 r := by
      unfold V1; linarith [mul_pos G0 (one_div_pos.2 hr), mul_le_mul_of_nonneg_left (show r ≤ Real.exp (r ^ 2) by nlinarith) (mul_pos G0 β).le,
        mul_le_mul_of_nonneg_left (Real.one_le_exp (sq_nonneg r)) (mul_pos G0 α').le]
    have : 0 ≤ Kf r := sum_nonneg fun i hi => mul_nonneg (F.Z.1.2 i (mem_range.1 hi)).2.le (Real.exp_pos _).le
    exact ⟨v, by linarith [one_div_le_one_div_of_le x0 k]⟩
  --> k : ℕ;  hk : k < nvx;  k1 : vmx k ≤ r;  k2 : r ≤ vmx (k + 1)
  have x0 := (F.Z.2.1.2.2.2 k hk).1
  --> x0 : 0 ≤ vmx k
  obtain ⟨c1, c2⟩ := le_min_iff.1 (c k hk)
  --> c1 : 0 ≤ mw5 (vmx (k + 1)) - Real.exp (-rbet * vmx k ^ 2) * (rbet * vmx (k + 1) + 1 / (2 * ralp 5)) + Real.exp (-rbet * vmx (k + 1) ^ 2) / vmx (k + 1)
  --> c2 : 0 ≤ mw5 (vmx (k + 1)) - Real.exp (-rbet * vmx k ^ 2) * (rbet * vmx (k + 1) + 1 / (2 * ralp 5)) + ∑ i ∈ range nlev, keC i * Real.exp (-keA i * vmx (k + 1) ^ 2) + del0 - if vmx k < 1e-2 then rbet * vmx (k + 1) else (1 - Real.exp (-rbet * vmx (k + 1) ^ 2)) / vmx k
  generalize vmx k = x at *; generalize vmx (k + 1) = y at *
  --> x : ℝ;  k1 : x ≤ r;  x0 : 0 ≤ x;  y : ℝ;  k2 : r ≤ y
  --> c1 : 0 ≤ mw5 y - Real.exp (-rbet * x ^ 2) * (rbet * y + 1 / (2 * ralp 5)) + Real.exp (-rbet * y ^ 2) / y
  --> c2 : 0 ≤ mw5 y - Real.exp (-rbet * x ^ 2) * (rbet * y + 1 / (2 * ralp 5)) + ∑ i ∈ range nlev, keC i * Real.exp (-keA i * y ^ 2) + del0 - if x < 1e-2 then rbet * y else (1 - Real.exp (-rbet * y ^ 2)) / x
  have a : mw5 y ≤ rW 5 r := w5_anti F L hr.le k2
  have b : _ ≤ Kf r := gs_anti (fun i hi => (F.Z.1.2 i hi).2.le) (fun i hi => (F.Z.1.2 i hi).1.le) hr.le k2
  --> b : gs nlev keC keA y ≤ Kf r
  have g1 := gauss_anti β.le x0 k1; have g2 := gauss_anti β.le hr.le k2
  --> g1 : Real.exp (-rbet * r ^ 2) ≤ Real.exp (-rbet * x ^ 2)
  --> g2 : Real.exp (-rbet * y ^ 2) ≤ Real.exp (-rbet * r ^ 2)
  have d : Real.exp (-rbet * r ^ 2) * (rbet * r + 1 / (2 * ralp 5)) ≤ Real.exp (-rbet * x ^ 2) * (rbet * y + 1 / (2 * ralp 5)) := mul_le_mul g1 (by gcongr) (by positivity) (by positivity)
  have e := div_le_div₀ G0.le g2 hr k2
  --> e : Real.exp (-rbet * y ^ 2) / y ≤ Real.exp (-rbet * r ^ 2) / r
  have f : (1 - Real.exp (-rbet * r ^ 2)) / r ≤ if x < 0.01 then rbet * y else (1 - Real.exp (-rbet * y ^ 2)) / x := by
    split_ifs with h
    --> h : x < 1e-2  ⊢ (1 - Real.exp (-rbet * r ^ 2)) / r ≤ rbet * y
    · refine le_trans ?_ (mul_le_mul_of_nonneg_left k2 β.le); rw [div_le_iff₀ hr]; /-> ⊢ 1 - Real.exp (-rbet * r ^ 2) ≤ rbet * r * r -/ linarith [Real.add_one_le_exp (-rbet * r ^ 2)]
    --> h : ¬x < 1e-2  ⊢ (1 - Real.exp (-rbet * r ^ 2)) / r ≤ (1 - Real.exp (-rbet * y ^ 2)) / x
    · exact div_le_div₀ (sub_nonneg.2 (gauss_le β.le _)) (by linarith) (by linarith) k1
  rw [gs] at b; unfold V1
  --> b : ∑ i ∈ range nlev, keC i * Real.exp (-keA i * y ^ 2) ≤ Kf r
  --> ⊢ 0 ≤ rW 5 r + Real.exp (-rbet * r ^ 2) * (1 / r - rbet * r - 1 / (2 * ralp 5)) ∧ 1 / r - Kf r - del0 ≤ rW 5 r + Real.exp (-rbet * r ^ 2) * (1 / r - rbet * r - 1 / (2 * ralp 5))
  exact ⟨by linear_combination c1 + a + d + e, by linear_combination c2 + a + b + d + f⟩

theorem weight_bar (F : FS) (C : Space) : Weight fun x => ga rbet C x * (1 / ‖x - C‖ - rbet * ‖x - C‖ - 1 / (2 * ralp 5)) := by
  have := temp_ga F.R.1.2.1.le C; /-> this : Tempered (ga rbet C) -/ fun_prop
theorem weight_V1 (F : FS) (C : Space) : Weight fun x => V1 ‖x - C‖ := (F.tW (g := 5) (by simp) C).weight.add (weight_bar F C)
theorem hi_w {w : Space → ℝ} (hw : Weight w) (hu : Trial u) : HI (fun x => w x * u x ^ 2) (∫ x, w x * u x ^ 2) := ⟨by fun_prop, rfl⟩
theorem V1_le (F : FS) (L : LowN.Facts) (C) (hu : Trial u) : ∫ x, V1 ‖x - C‖ * u x ^ 2 ≤ Wf 5 C u := by
  have α := L.2.1.1; have tG := temp_ga F.R.1.2.1.le C
  --> α : 0 < ralp 5;  tG : Tempered (ga rbet C)
  refine le_of_eq_of_le (((hi_w (F.tW (g := 5) (by simp) C).weight hu).add (hi_w (weight_bar F C) hu)).congr (fun x => add_mul ..) rfl).2 (add_le_add le_rfl ?_)
  --> ⊢ ∫ (x : Space), ga rbet C x * (1 / ‖x - C‖ - rbet * ‖x - C‖ - 1 / (2 * ralp 5)) * u x ^ 2 ≤ ralp 5 / 2 * ∫ (x : Space), ga rbet C x * gradSq u x
  obtain ⟨U, hU⟩ := hu.exists_approximates
  --> U : ℕ → Space → ℝ;  hU : Approximates U u
  refine le_of_tendsto_of_tendsto' (hU.value.sq.integral_mul (weight_bar F C)) ((hU.gradSq.integral_mul tG.weight).const_mul _) fun n => ?_
  --> n : ℕ  ⊢ ∫ (x : Space), … * U n x ^ 2 ≤ ralp 5 / 2 * ∫ (x : Space), ga rbet C x * gradSq (U n) x
  simp only [← integral_const_mul, ← mul_assoc (ralp 5 / 2)]
  --> ⊢ … ≤ ∫ (a : Space), ralp 5 / 2 * ga rbet C a * gradSq (U n) a
  refine barta_radial (C := ∅) (g := fun r => Real.exp (-rbet * r ^ 2) / 2) (g' := fun r => -rbet * r * Real.exp (-rbet * r ^ 2)) (hU.test n) C (by simp) (by fun_prop)
    (fun r _ _ => (((hasDerivAt_pow 2 r).const_mul (-rbet)).exp.div_const 2).congr_deriv (by simp; /-> r : ℝ;  x✝¹ : r > 0;  x✝ : r ∉ ∅  ⊢ -(Real.exp (-(rbet * r ^ 2)) * (rbet * (2 * r))) / 2 = -(rbet * r * Real.exp (-(rbet * r ^ 2))) -/ ring))
    (show Weight fun x => ga rbet C x / 2 / ‖x - C‖ by fun_prop) (show Weight fun x => -rbet * ‖x - C‖ * ga rbet C x by fun_prop) (by fun_prop) (weight_bar F C) fun x r hr e => ?_
  --> x : Space;  r : ℝ;  hr : r > 0;  e : ‖x - C‖ = r
  --> ⊢ 0 ≤ ralp 5 / 2 * ga rbet C x ∧ (ralp 5 / 2 * ga rbet C x = 0 → Real.exp (-rbet * r ^ 2) / 2 = 0) ∧ … ≤ -rbet * r * Real.exp (-rbet * r ^ 2) + 2 * (Real.exp (-rbet * r ^ 2) / 2) / r - (Real.exp (-rbet * r ^ 2) / 2) ^ 2 / (ralp 5 / 2 * ga rbet C x)
  simp only [ga, e]
  --> ⊢ 0 ≤ ralp 5 / 2 * Real.exp (-rbet * r ^ 2) ∧ (ralp 5 / 2 * Real.exp (-rbet * r ^ 2) = 0 → Real.exp (-rbet * r ^ 2) / 2 = 0) ∧ Real.exp (-rbet * r ^ 2) * (1 / r - rbet * r - 1 / (2 * ralp 5)) ≤ … - (Real.exp (-rbet * r ^ 2) / 2) ^ 2 / (ralp 5 / 2 * Real.exp (-rbet * r ^ 2))
  exact ⟨by positivity, fun h => absurd h (by positivity), le_of_eq (by field_simp; /-> ⊢ (1 - rbet * r ^ 2) * 2 * ralp 5 - r = 2 * ralp 5 * (-(rbet * r ^ 2) + 1) - r -/ ring)⟩

def UN (C : Space) : ℝ := ∑ a ∈ range 3, nuq a / ‖C - pt 0 (nuz a)‖
theorem nuq_pos (a) : 0 < nuq a := by unfold nuq; /-> ⊢ 0 < if a = 1 then 6 else 5 -/ positivity
theorem hpos (F : FS) : ∀ u < nfa 0, 0 ≤ fpa 0 u := fun _ hu => (fpa_pos F.Z F.D F.D.2.2.2.2.1.2.1 hu).le
theorem VH_eq (L : LowN.Facts) (x) : VH x = ∑ a ∈ range 3, gs (nfa 0) (vhc a) (fpa 0) ‖x - pt 0 (nuz a)‖ := by
  simp only [gs_ga]; rw [sum_comm]; refine rsum fun u _ => ?_
  --> u : ℕ;  x✝ : u < nfa 0
  --> ⊢ fh0 u * Fp 0 u x = ∑ x_1 ∈ range 3, vhc x_1 u * ga (fpa 0 u) (pt 0 (nuz x_1)) x
  by_cases h : u < nfp 0
  --> h : u < nfp 0
  · simp [vhc, L.1.2.2.2.2.1 u h]
  --> h : ¬u < nfp 0
  · simp [vhc, Fp, rp00, fce, h, Nat.mod_lt]
def Good (C : Space) : Prop := ∃ N c, Cst N c ∧ emu ≤ UN C - VH C - c ∧ ∀ u, Test u → ∫ x, V1 ‖x - C‖ * u x ^ 2 ≤ H1 u + N u

theorem Cst.add {N M : (Space → ℝ) → ℝ} {c d : ℝ} (h : Cst N c) (k : Cst M d) : Cst (fun u => N u + M u) (c + d) := fun ψ s =>
  let ⟨_, a, b⟩ := h ψ s; let ⟨_, c, d⟩ := k ψ s; ⟨_, a.add c, by linarith⟩
def fb (C : Space) : Space → ℝ := fF 5 C 0 0 0 0
theorem fb_ok (F : FS) (S : ScanN.Facts) (L : LowN.Facts) (C) : Trial (fb C) ∧ frb * (2 * io (fb C) (fb C)) = frbind ∧
    (∀ u, Mf 5 C u = rgM 5 0 0 0 * io (fb C) u ^ 2) ∧ ∀ u, Trial u → rgM 5 0 0 0 * io (fb C) u ^ 2 ≤ frq * ∫ x, rW 5 ‖x - C‖ * u x ^ 2 := by
  obtain ⟨J, n, M0, q0, n0, l0, m0, P⟩ := L.2.2.2.2.2.2.1
  --> J : rgJ 5 0 = 1;  n : rfn 5 0 = rgn 5;  M0 : 0 ≤ rgM 5 0 0 0;  q0 : 0 < frq;  n0 : 0 < mfn 0
  --> l0 : mfl 0 0 = 0;  m0 : mfm 0 0 = 0;  P : ∀ b < rgn 5, rfa 5 b = rga 5 b ∧ 0 < rgd 5 b ∧ 0 < rga 5 b
  have L1 := L.2.1.2.2.2.1
  --> L1 : rgL 5 = 1
  have tf : Trial (fb C) := trial_fF F.R (by simp) (by omega) ..
  have e (x) : fb C x = ∑ b ∈ range (rgn 5), rfc 5 0 0 b * (Hm C 0 0 x * ga (rga 5 b) C x) := by
    simp only [fb, fF, rF, gs_ga, Hm, l0, m0, n, mul_sum]; /-> ⊢ ∑ i ∈ range (rgn 5), solidHarmonic 0 (sm 0 0) (x - C) * (rfc 5 0 0 i * ga (rfa 5 i) C x) = ∑ x_1 ∈ range (rgn 5), rfc 5 0 0 x_1 * (solidHarmonic 0 (sm 0 0) (x - C) * ga (rga 5 x_1) C x) -/ exact rsum fun b hb => by rw [(P b hb).1]; /-> b : ℕ;  hb : b < rgn 5  ⊢ solidHarmonic 0 (sm 0 0) (x - C) * (rfc 5 0 0 b * ga (rga 5 b) C x) = rfc 5 0 0 b * (solidHarmonic 0 (sm 0 0) (x - C) * ga (rga 5 b) C x) -/ ring
  have h {p : ℝ} (hp : 0 < p) : HI (fun x => Hm C 0 0 x * Hm C 0 0 x * ga p C x) (frS p) :=
    (hi_harm S (e := 0) (e' := 0) (by simp) (by simp) n0 n0 hp C).congr (fun _ => rfl) (by simp [mfS, frS, l0])
  have P (b) (hb : b ∈ range (rgn 5)) := (P b (mem_range.1 hb)).2
  --> P : ∀ b ∈ range (rgn 5), 0 < rgd 5 b ∧ 0 < rga 5 b
  refine ⟨tf, congrArg _ (congrArg _ ?_), fun u => by simp [Mf, L1, J, quad, sum2, fb]; ring, fun u hu => ?_⟩
  --> ⊢ io (fb C) (fb C) = ∑ a ∈ range (rgn 5), ∑ b ∈ range (rgn 5), rfc 5 0 0 a * rfc 5 0 0 b * frS (rga 5 a + rga 5 b)
  · refine ((HI.sum _ fun a ha => HI.sum _ fun b hb => (h (add_pos (P a ha).2 (P b hb).2)).mul (rfc 5 0 0 a * rfc 5 0 0 b)).congr (fun x => ?_) rfl).2
    --> x : Space
    --> ⊢ fb C x * fb C x = ∑ i ∈ range (rgn 5), ∑ i_1 ∈ range (rgn 5), rfc 5 0 0 i * rfc 5 0 0 i_1 * (Hm C 0 0 x * Hm C 0 0 x * ga (rga 5 i + rga 5 i_1) C x)
    simp only [e, sum_mul_sum, ga, neg_add, add_mul, Real.exp_add]; /-> ⊢ ∑ i ∈ range (rgn 5), ∑ j ∈ range (rgn 5), rfc 5 0 0 i * (Hm C 0 0 x * Real.exp (-rga 5 i * ‖x - C‖ ^ 2)) * (rfc 5 0 0 j * (Hm C 0 0 x * Real.exp (-rga 5 j * ‖x - C‖ ^ 2))) = ∑ x_1 ∈ range (rgn 5), ∑ x_2 ∈ range (rgn 5), rfc 5 0 0 x_1 * rfc 5 0 0 x_2 * (Hm C 0 0 x * Hm C 0 0 x * (Real.exp (-rga 5 x_1 * ‖x - C‖ ^ 2) * Real.exp (-rga 5 x_2 * ‖x - C‖ ^ 2))) -/ sring
  --> u : Space → ℝ;  hu : Trial u
  have k := hi_w (F.tW (g := 5) (by simp) C).weight hu
  --> k : HI (fun x => rW 5 ‖x - C‖ * u x ^ 2) (∫ (x : Space), rW 5 ‖x - C‖ * u x ^ 2)
  have := discrim_le_zero (a := ∑ b ∈ range (rgn 5), rfc 5 0 0 b ^ 2 / rgd 5 b * frS (rga 5 b)) (b := 2 * io (fb C) u) (c := ∫ x, rW 5 ‖x - C‖ * u x ^ 2) fun y => by
    --> y : ℝ
    --> ⊢ 0 ≤ (∑ b ∈ range (rgn 5), rfc 5 0 0 b ^ 2 / rgd 5 b * frS (rga 5 b)) * (y * y) + 2 * io (fb C) u * y + …
    refine le_of_le_of_eq (integral_nonneg fun x => ?_) (((((HI.sum _ fun b hb => (h (P b hb).2).mul (rfc 5 0 0 b ^ 2 / rgd 5 b)).mul (y * y)).add ((hi_io tf hu).mul (2 * y))).add k).2.trans (by ring))
    --> x : Space
    --> ⊢ 0 x ≤ y * y * ∑ i ∈ range (rgn 5), rfc 5 0 0 i ^ 2 / rgd 5 i * (Hm C 0 0 x * Hm C 0 0 x * ga (rga 5 i) C x) + 2 * y * (fb C x * u x) + rW 5 ‖x - C‖ * u x ^ 2
    simp only [Pi.zero_apply, e, rW, gs_ga, sum_mul, mul_sum, ← sum_add_distrib]
    --> ⊢ 0 ≤ ∑ x_1 ∈ range (rgn 5), (y * y * (rfc 5 0 0 x_1 ^ 2 / rgd 5 x_1 * (Hm C 0 0 x * Hm C 0 0 x * ga (rga 5 x_1) C x)) + 2 * y * (rfc 5 0 0 x_1 * (Hm C 0 0 x * ga (rga 5 x_1) C x) * u x) + rgd 5 x_1 * ga (rga 5 x_1) C x * u x ^ 2)
    exact sum_nonneg fun b hb => by linear_combination mul_nonneg (ga_pos (rga 5 b) C x).le (amgm (P b hb).1 (u x) (y * rfc 5 0 0 b * Hm C 0 0 x))
  --> this : discrim (∑ b ∈ range (rgn 5), rfc 5 0 0 b ^ 2 / rgd 5 b * frS (rga 5 b)) (2 * io (fb C) u) (∫ (x : Space), rW 5 ‖x - C‖ * u x ^ 2) ≤ 0
  rw [discrim] at this; rw [frq]; /-> this : (2 * io (fb C) u) ^ 2 - (4 * ∑ b ∈ range (rgn 5), …) * ∫ (x : Space), rW 5 ‖x - C‖ * u x ^ 2 ≤ 0  ⊢ rgM 5 0 0 0 * io (fb C) u ^ 2 ≤ (rgM 5 0 0 0 * ∑ b ∈ range (rgn 5), rfc 5 0 0 b ^ 2 / rgd 5 b * frS (rga 5 b)) * … -/ linear_combination mul_le_mul_of_nonneg_left this M0 / 4

theorem far (F : FS) (S : ScanN.Facts) (L : LowN.Facts) {X Z : ℝ} (h : frR 0 ≤ X ∨ frR 1 ≤ |Z - frz|) : Good (pt X Z) := by
  obtain ⟨e0, s1, τ, P⟩ := L.2.2.2.1
  --> e0 : 0 < fre;  s1 : 1 < frs;  τ : frs / (frs - 1) * rtau 5 ≤ kap1 + eta1
  --> P : ∀ d < 2, 0 ≤ frR d ∧ (∀ k < nfr, 0 ≤ frc d k) ∧ frf 0 ≤ frp d (frx d 400) ∧ ∀ k < 400, frf (max 0 (frR d - frx d (k + 1))) ≤ frp d (frx d k)
  obtain ⟨m0, m1, E, U⟩ := L.2.2.2.2.1
  --> m0 : 0 < frm;  m1 : frm ≤ frR 0;  E : emu ≤ frU 0 + frU 1 + frU 2 - (frcost + frbind)
  --> U : ∀ a < 3, frm ≤ frR 1 - |nuz a - frz| ∧ frU a ≤ ∑ u ∈ range (nfa 0), gtail (-1 * vhc a u) (fpa 0 u) (fry 6000 ^ 2) ∧ ∀ k < 6000, frU a ≤ fru a (fry k) (fry (k + 1))
  have β := F.R.1.2.1
  --> β : 0 < rbet
  have d1 (x : Space) : X - ‖ze x‖ ≤ ‖x - pt X Z‖ := by
    have : ‖ze x - X‖ ≤ ‖x - pt X Z‖ := le_of_sq_le_sq (by rw [nsq, ze_pt]; linarith [sq_nonneg (x 2 - pt X Z 2)]) (norm_nonneg _)
    have k := norm_sub_norm_le (X : ℂ) (ze x); rw [norm_sub_rev, Complex.norm_real] at k; /-> k : ‖X‖ - ‖ze x‖ ≤ ‖ze x - ↑X‖ -/ linarith [Real.le_norm_self X]
  have d2 (x : Space) : |Z - frz| - |x 2 - frz| ≤ ‖x - pt X Z‖ := by
    have : |x 2 - Z| ≤ ‖x - pt X Z‖ := abs_le_of_sq_le_sq (by rw [nsq, pt_two]; linarith [sq_nonneg ‖ze x - ze (pt X Z)‖]) (norm_nonneg _)
    linarith [abs_sub_le Z (x 2) frz, abs_sub_comm Z (x 2)]
  obtain ⟨tf, fc, fM, fW⟩ := fb_ok F S L (pt X Z)
  --> tf : Trial (fb (pt X Z));  fc : frb * (2 * io (fb (pt X Z)) (fb (pt X Z))) = frbind
  --> fM : ∀ (u : Space → ℝ), Mf 5 (pt X Z) u = rgM 5 0 0 0 * io (fb (pt X Z)) u ^ 2
  --> fW : ∀ (u : Space → ℝ), Trial u → rgM 5 0 0 0 * io (fb (pt X Z)) u ^ 2 ≤ frq * ∫ (x : Space), rW 5 ‖x - pt X Z‖ * u x ^ 2
  obtain ⟨-, -, M0, q0, -⟩ := L.2.2.2.2.2.2.1
  --> M0 : 0 ≤ rgM 5 0 0 0;  q0 : 0 < frq
  have s0 := sub_pos.2 s1; have s2 : 0 < frs := by linarith
  --> s0 : 0 < frs - 1
  refine ⟨_, _, Cst.add (Cst.sum (Sec nsec) fun s hs => Cst.sum (range (nob s.2 - nbo s.2)) fun k _ => Cst.lc (n := nob s.2 - nbo s.2) (f := fun a => φs s (Orb s.2 (nbo s.2 + a)))
    (G := fun a b => orS s.2 (nbo s.2 + a) (nbo s.2 + b)) (fun a _ => (rad_Orb F.H (mem_Sec.1 hs).2 _).φ s) (fun a _ b _ => by
      --> s : ℕ × ℕ;  hs : s ∈ Sec nsec;  k : ℕ;  x✝² : k ∈ range (nob s.2 - nbo s.2);  a : ℕ
      --> x✝¹ : a < nob s.2 - nbo s.2;  b : ℕ;  x✝ : b < nob s.2 - nbo s.2
      --> ⊢ io (φs s (Orb s.2 (nbo s.2 + a))) (φs s (Orb s.2 (nbo s.2 + b))) = orS s.2 (nbo s.2 + a) (nbo s.2 + b)
      obtain ⟨ok, hm⟩ := mem_Sec.1 hs
      --> ok : Ok s.1 s.2;  hm : s.2 < nsec
      exact (hi_sec ok ok (rad_Orb F.H hm _) (rad_Orb F.H hm _)).2.trans (by simp [ip_Orb F.H hm])) (frL s.2 k)) ((Cst.sq tf).mul (t := frb) (by unfold frb; positivity)), ?_, fun u hu => ?_⟩
  --> ⊢ emu ≤ UN (pt X Z) - VH (pt X Z) - (∑ i ∈ Sec nsec, ∑ i_1 ∈ range (nob i.2 - nbo i.2), 2 * quad (nob i.2 - nbo i.2) (fun a b => orS i.2 (nbo i.2 + a) (nbo i.2 + b)) (frL i.2 i_1) + frb * (2 * io (fb (pt X Z)) (fb (pt X Z))))
  · have (a) (ha : a < 3) : frU a ≤ nuq a / ‖pt X Z - pt 0 (nuz a)‖ - gs (nfa 0) (vhc a) (fpa 0) ‖pt X Z - pt 0 (nuz a)‖ := by
      obtain ⟨u1, u2, u3⟩ := U a ha
      --> u1 : frm ≤ frR 1 - |nuz a - frz|
      --> u2 : frU a ≤ ∑ u ∈ range (nfa 0), gtail (-1 * vhc a u) (fpa 0 u) (fry 6000 ^ 2)
      --> u3 : ∀ k < 6000, frU a ≤ fru a (fry k) (fry (k + 1))
      have hr : frm ≤ ‖pt X Z - pt 0 (nuz a)‖ := by
        have a1 := d1 (pt 0 (nuz a)); have a2 := d2 (pt 0 (nuz a)); simp only [ze_pt, pt_two, Complex.ofReal_zero, norm_zero] at a1 a2
        --> a2 : |Z - frz| - |nuz a - frz| ≤ ‖pt 0 (nuz a) - pt X Z‖;  a1 : X - 0 ≤ ‖pt 0 (nuz a) - pt X Z‖
        rw [norm_sub_rev]; /-> ⊢ frm ≤ ‖pt 0 (nuz a) - pt X Z‖ -/ rcases h with h | h <;> linarith
      generalize ‖pt X Z - pt 0 (nuz a)‖ = r at *
      --> r : ℝ;  hr : frm ≤ r  ⊢ frU a ≤ nuq a / r - gs (nfa 0) (vhc a) (fpa 0) r
      have y0 (k : ℕ) : 0 ≤ fry k := by unfold fry; /-> ⊢ 0 ≤ frm + ↑k / 20 -/ positivity
      rcases mesh fry (r := r) (by simpa [fry]) 6000 with k | ⟨k, hk, k1, k2⟩
      --> k : fry 6000 ≤ r
      · linarith [(gs_tail (fun u => -1 * vhc a u) (hpos F) (y0 _) k).trans_eq (gs_mul ..), div_pos (nuq_pos a) (m0.trans_le hr)]
      --> k : ℕ;  hk : k < 6000;  k1 : fry k ≤ r;  k2 : r ≤ fry (k + 1)
      · exact (u3 k hk).trans ((add_le_add (div_le_div_of_nonneg_left (nuq_pos a).le (m0.trans_le hr) k2) (gs_lo (nfa 0) (fun u => -1 * vhc a u) (fpa 0) (y0 _) k1 k2)).trans_eq (by rw [gs_mul]; /-> ⊢ nuq a / r + -1 * gs (nfa 0) (vhc a) (fpa 0) r = nuq a / r - gs (nfa 0) (vhc a) (fpa 0) r -/ ring))
    have := rsum_le this; rw [sum_sub_distrib, ← VH_eq L, ← UN, sum_range_succ, sum2] at this
    --> this : frU 0 + frU 1 + frU 2 ≤ UN (pt X Z) - VH (pt X Z)
    refine E.trans (sub_le_sub this (le_of_eq ?_)); rw [fc, Sec, sum_filter, sum_product]; /-> ⊢ (∑ x ∈ range 2, ∑ y ∈ range nsec, if (x, y).1 ≤ (x, y).2 then ∑ i ∈ range (nob (x, y).2 - nbo (x, y).2), 2 * quad (nob (x, y).2 - nbo (x, y).2) (fun a b => orS (x, y).2 (nbo (x, y).2 + a) (nbo (x, y).2 + b)) (frL (x, y).2 i) else 0) + frbind = frcost + frbind -/ rfl
  --> u : Space → ℝ;  hu : Test u
  --> ⊢ ∫ (x : Space), V1 ‖x - pt X Z‖ * u x ^ 2 ≤ H1 u + ((∑ i ∈ Sec nsec, ∑ i_1 ∈ range (nob i.2 - nbo i.2), (dot (nob i.2 - nbo i.2) (frL i.2 i_1) fun i_2 => io (φs i (Orb i.2 (nbo i.2 + i_2))) u) * dot (nob i.2 - nbo i.2) (frL i.2 i_1) fun i_2 => io (φs i (Orb i.2 (nbo i.2 + i_2))) u) + frb * (io (fb (pt X Z)) u * io (fb (pt X Z)) u))
  obtain ⟨r₀, x₀, v, hr, e₀, sl, lo, le⟩ := F.stage0 hu.trial
  --> r₀ : Space → ℝ;  x₀ v : ℕ × ℕ → ℕ → ℝ;  hr : Orth r₀;  e₀ : u = fun y => r₀ y + 1 * Gx x₀ y
  --> sl : ∀ (s : ℕ × ℕ), Seg (nvr s.2) (v s) 0 (ngp s.2) (x₀ s)
  --> lo : ∀ s ∈ Sec nsec, ∀ a < nob s.2, LV (nvr s.2) (v s) (tgL s.2 (ngp s.2 + a)) (cO u s a)
  --> le : (kap1 + eta1) * Bf delB r₀ r₀ + ∑ s ∈ Sec nsec, quad (nvr s.2) (stA s.2) (v s) ≤ H1 u
  obtain ⟨x, hx⟩ : ∃ x : ℕ × ℕ → ℕ → ℝ, ∀ (s : ℕ × ℕ) (i : ℕ), LV (ngp s.2) (x₀ s) (frF s.2 i) (x s i) := ⟨fun s i => dot (ngp s.2) (frF s.2 i) (x₀ s), fun _ _ => rfl⟩
  obtain ⟨r, tr, e, hB⟩ : ∃ r, Trial r ∧ (u = fun y => r y + 1 * Gx x y) ∧ Bf delB r r = Bf delB r₀ r₀ + ∑ s ∈ Sec nsec, quad (ngp s.2) (axB s.2) fun i => x₀ s i - x s i :=
    ⟨_, hr.1.add ((F.tG _).const_mul 1), by ext y; simp only [e₀, FS.Gx_sub]; ring, F.pyth hr fun s i => x₀ s i - x s i⟩
  have tg := F.tG x
  --> tg : Trial (Gx x)
  have p0 (d) (hd : d < 2) (t : ℝ) : 0 ≤ frp d t := sum_nonneg fun k hk => mul_nonneg ((P d hd).2.1 k (mem_range.1 hk)) (by rw [pow_mul]; /-> d : ℕ;  hd : d < 2;  t : ℝ;  k : ℕ;  hk : k ∈ range nfr  ⊢ 0 ≤ (t ^ 2) ^ frn k -/ positivity)
  have pf (d) (hd : d < 2) {t r : ℝ} (t0 : 0 ≤ t) (r0 : 0 ≤ r) (h : frR d - t ≤ r) : frf r ≤ frp d t := by
    obtain ⟨R0, c0, p1, p2⟩ := P d hd
    --> R0 : 0 ≤ frR d;  c0 : ∀ k < nfr, 0 ≤ frc d k;  p1 : frf 0 ≤ frp d (frx d 400)
    --> p2 : ∀ k < 400, frf (max 0 (frR d - frx d (k + 1))) ≤ frp d (frx d k)
    have a {x : ℝ} (h0 : 0 ≤ x) (h : x ≤ r) : frf r ≤ frf x := add_le_add (mul_le_mul_of_nonneg_left (w5_anti F L h0 h) (by positivity)) (div_le_div_of_nonneg_right (gauss_anti β.le h0 h) (by positivity))
    have b {k : ℕ} (h : frx d k ≤ t) : frp d (frx d k) ≤ frp d t := rsum_le fun i hi => mul_le_mul_of_nonneg_left (pow_le_pow_left₀ (by unfold frx; positivity) h _) (c0 i hi)
    rcases mesh (frx d) (r := t) (by simpa [frx]) 400 with k | ⟨k, hk, k1, k2⟩
    --> k : frx d 400 ≤ t
    exacts [(a le_rfl r0).trans (p1.trans (b k)), (a (le_max_left _ _) (max_le r0 (by linarith))).trans ((p2 k hk).trans (b k1))]
  let Ψ (x : Space) := frp 0 ‖ze x‖ + frp 1 |x 2 - frz|
  have hΨ (x : Space) : frf ‖x - pt X Z‖ ≤ Ψ x := by
    rcases h with h | h
    --> h : frR 0 ≤ X
    exacts [le_add_of_le_of_nonneg (pf 0 (by simp) (norm_nonneg _) (norm_nonneg _) (by linarith [d1 x])) (p0 1 (by simp) _),
      le_add_of_nonneg_of_le (p0 0 (by simp) _) (pf 1 (by simp) (abs_nonneg _) (norm_nonneg _) (by linarith [d2 x]))]
  have i1 {s t i j} (hs : s ∈ Sec nsec) (ht : t ∈ Sec nsec) (hi : i ∈ range (ngp s.2)) (hj : j ∈ range (ngp t.2)) :
      HI (fun y => Ψ y * (φs s (Ax s.2 i) y * φs t (Ax t.2 j) y)) (if s = t then frP s.2 i j else 0) := by
    rw [mem_Sec] at hs ht; rw [mem_range] at hi hj
    --> hs : Ok s.1 s.2 ∧ s.2 < nsec;  ht : Ok t.1 t.2 ∧ t.2 < nsec;  hi : i < ngp s.2;  hj : j < ngp t.2
    have p := add_pos (F.axp hs.2 (hi.trans_le (F.gle hs.2))) (F.axp ht.2 (hj.trans_le (F.gle ht.2)))
    --> p : 0 < axA s.2 i + axA t.2 j
    have k (a b : ℕ) := hi_Th (a := 0) (add_pos_of_nonneg_of_pos le_rfl p) hs.1 ht.1 a b 0 0 frz (gpc (axA s.2 i) (axC s.2 i) (axA t.2 j) (axC t.2 j))
    --> k : ∀ (a b : ℕ), HI (fun x => Th s.1 s.2 x * rp a b 0 frz x * (Th t.1 t.2 x * rp 0 0 (axA s.2 i + axA t.2 j) (gpc (axA s.2 i) (axC s.2 i) (axA t.2 j) (axC t.2 j)) x)) (if s.1 = t.1 ∧ s.2 = t.2 then ovl (s.2 + a + 0) b 0 frz 0 (axA s.2 i + axA t.2 j) (gpc (axA s.2 i) (axC s.2 i) (axA t.2 j) (axC t.2 j)) else 0)
    refine ((HI.sum (range nfr) fun n _ => ((k (frn n) 0).mul (frc 0 n)).add ((k 0 (2 * frn n)).mul (frc 1 n))).mul (gpk (axA s.2 i) (axC s.2 i) (axA t.2 j) (axC t.2 j))).congr (fun y => ?_) ?_
    --> y : Space
    --> ⊢ … = gpk (axA s.2 i) (axC s.2 i) (axA t.2 j) (axC t.2 j) * ∑ i_1 ∈ range nfr, (frc 0 i_1 * (Th s.1 s.2 y * rp (frn i_1) 0 0 frz y * (Th t.1 t.2 y * rp 0 0 (axA s.2 i + axA t.2 j) (gpc (axA s.2 i) (axC s.2 i) (axA t.2 j) (axC t.2 j)) y)) + frc 1 i_1 * (Th s.1 s.2 y * rp 0 (2 * frn i_1) 0 frz y * (Th t.1 t.2 y * rp 0 0 (axA s.2 i + axA t.2 j) (gpc (axA s.2 i) (axC s.2 i) (axA t.2 j) (axC t.2 j)) y)))
    · rw [φs, φs, mul_mul_mul_comm (Th ..), Ax, Ax, rp00, rp00, ga_mul p.ne']
      --> ⊢ Ψ y * (Th s.1 s.2 y * Th t.1 t.2 y * (… * ga (axA s.2 i + axA t.2 j) (pt 0 ((axA s.2 i * axC s.2 i + axA t.2 j * axC t.2 j) / (axA s.2 i + axA t.2 j))) y)) = gpk (axA s.2 i) (axC s.2 i) (axA t.2 j) (axC t.2 j) * …
      simp only [Ψ, frp, ← sum_add_distrib, sum_mul, mul_sum, rp, rh, gpc, show ga 0 (pt 0 frz) y = 1 by simp [ga], pow_mul, sq_abs]; sring
    · simp only [← Prod.ext_iff]; split_ifs with h; subst h; rfl; /-> h : ¬s = t  ⊢ 0 = gpk (axA s.2 i) (axC s.2 i) (axA t.2 j) (axC t.2 j) * ∑ x ∈ range nfr, (frc 0 x * 0 + frc 1 x * 0) -/ simp
  have i2 : HI (fun y => Ψ y * Gx x y ^ 2) (∑ s ∈ Sec nsec, quad (ngp s.2) (frP s.2) (x s)) := by
    refine (HI.sum _ fun s hs => HI.sum _ fun t ht => HI.sum _ fun i hi => HI.sum _ fun j hj => (i1 hs ht hi hj).mul (x s i * x t j)).congr (fun y => ?_) (sum_congr rfl fun s hs => ?_)
    --> y : Space
    --> ⊢ Ψ y * Gx x y ^ 2 = ∑ i ∈ Sec nsec, ∑ i_1 ∈ Sec nsec, ∑ i_2 ∈ range (ngp i.2), ∑ i_3 ∈ range (ngp i_1.2), x i i_2 * x i_1 i_3 * (Ψ y * (φs i (Ax i.2 i_2) y * φs i_1 (Ax i_1.2 i_3) y))
    · simp only [Gx, cb, φs_lc, lc, sq, sum_mul_sum]; simp only [mul_sum]; /-> ⊢ ∑ x_1 ∈ Sec nsec, ∑ x_2 ∈ Sec nsec, ∑ x_3 ∈ range (ngp x_1.2), ∑ i ∈ range (ngp x_2.2), Ψ y * (x x_1 x_3 * φs x_1 (Ax x_1.2 x_3) y * (x x_2 i * φs x_2 (Ax x_2.2 i) y)) = … -/ sring
    --> s : ℕ × ℕ;  hs : s ∈ Sec nsec
    --> ⊢ quad (ngp s.2) (frP s.2) (x s) = ∑ i ∈ Sec nsec, ∑ i_1 ∈ range (ngp s.2), ∑ i_2 ∈ range (ngp i.2), x s i_1 * x i i_2 * if s = i then frP s.2 i_1 i_2 else 0
    · simp only [mul_ite, mul_zero, sum_ite_irrel, sum_const_zero, sum_ite_eq, hs, if_true, quad]; /-> ⊢ ∑ i ∈ range (ngp s.2), ∑ j ∈ range (ngp s.2), x s i * frP s.2 i j * x s j = ∑ x_1 ∈ range (ngp s.2), ∑ x_2 ∈ range (ngp s.2), x s x_1 * x s x_2 * frP s.2 x_1 x_2 -/ sring
  have hardy' : ∫ y, 1 / ‖y - pt X Z‖ ^ 2 * Gx x y ^ 2 ≤ 8 * ∑ s ∈ Sec nsec, quad (ngp s.2) (axB s.2) (x s) := by
    obtain ⟨U, hU⟩ := tg.exists_approximates
    --> U : ℕ → Space → ℝ;  hU : Approximates U (Gx x)
    have := le_of_tendsto_of_tendsto' (hU.value.sq.integral_mul (V := fun y => 1 / ‖y - pt X Z‖ ^ 2) (by fun_prop)) (hU.gradSq.integral.const_mul 4) fun n => hardy (hU.test n) _
    --> this : ∫ (x_1 : Space), 1 / ‖x_1 - pt X Z‖ ^ 2 * Gx x x_1 ^ 2 ≤ 4 * ∫ (x_1 : Space), gradSq (Gx x) x_1
    rw [← F.bf_cc fun _ => F.gle, ← Gx, bf_self tg]; /-> ⊢ … ≤ 8 * ((∫ (x_1 : Space), gradSq (Gx x) x_1) / 2 + delB * ∫ (x_1 : Space), Gx x x_1 ^ 2) -/ linarith [mul_nonneg F.O.1.2.2.1 (show 0 ≤ ∫ y, Gx x y ^ 2 by positivity)]
  have wV := weight_V1 F (pt X Z)
  --> wV : Weight fun x => V1 ‖x - pt X Z‖
  have sw (p q : ℝ) : (p + 1 * q) ^ 2 ≤ frs / (frs - 1) * p ^ 2 + frs * q ^ 2 := by
    rw [show frs / (frs - 1) = 1 + 1 / (frs - 1) by field_simp; ring]; /-> ⊢ (p + 1 * q) ^ 2 ≤ (1 + 1 / (frs - 1)) * p ^ 2 + frs * q ^ 2 -/ linear_combination amgm s0 q (-p)
  have i3 := ((hi_w wV tr).mul (frs / (frs - 1))).add (((i2.add ((hi_w (F.tW (g := 5) (by simp) (pt X Z)).weight tg).mul (-(frs / (frs - 1) * frq)))).add ((hi_w (w := fun y => 1 / ‖y - pt X Z‖ ^ 2) (by fun_prop) tg).mul fre)).mul frs)
  have s0 := sub_pos.2 s1; have s2 : 0 < frs := by linarith
  have a := (integral_mono_ae (hi_w wV hu.trial).1 i3.1 (by
    --> ⊢ (fun x => V1 ‖x - pt X Z‖ * u x ^ 2) ≤ᵐ[volume] fun x_1 => frs / (frs - 1) * (V1 ‖x_1 - pt X Z‖ * r x_1 ^ 2) + frs * (Ψ x_1 * Gx x x_1 ^ 2 + -(frs / (frs - 1) * frq) * (rW 5 ‖x_1 - pt X Z‖ * Gx x x_1 ^ 2) + fre * (1 / ‖x_1 - pt X Z‖ ^ 2 * Gx x x_1 ^ 2))
    filter_upwards [volume.ae_ne (pt X Z)] with y hy
    --> y : Space;  hy : y ≠ pt X Z
    --> ⊢ V1 ‖y - pt X Z‖ * u y ^ 2 ≤ frs / (frs - 1) * (V1 ‖y - pt X Z‖ * r y ^ 2) + frs * (Ψ y * Gx x y ^ 2 + -(frs / (frs - 1) * frq) * (rW 5 ‖y - pt X Z‖ * Gx x y ^ 2) + fre * (1 / ‖y - pt X Z‖ ^ 2 * Gx x y ^ 2))
    have r0 := norm_pos_iff.2 (sub_ne_zero.2 hy)
    --> r0 : 0 < ‖y - pt X Z‖
    have b := hΨ y; rw [e]; generalize ‖y - pt X Z‖ = t at *
    --> t : ℝ;  r0 : 0 < t;  b : frf t ≤ Ψ y
    --> ⊢ V1 t * (fun y => r y + 1 * Gx x y) y ^ 2 ≤ frs / (frs - 1) * (V1 t * r y ^ 2) + frs * (Ψ y * Gx x y ^ 2 + -(frs / (frs - 1) * frq) * (rW 5 t * Gx x y ^ 2) + fre * (1 / t ^ 2 * Gx x y ^ 2))
    have c : V1 t ≤ Ψ y - frs / (frs - 1) * frq * rW 5 t + fre * (1 / t ^ 2) := by
      have α := L.2.1.1; have G := Real.exp_pos (-rbet * t ^ 2)
      --> α : 0 < ralp 5;  G : 0 < Real.exp (-rbet * t ^ 2)
      rw [frf, show mw5 t = rW 5 t from rfl] at b; rw [V1]
      --> b : (1 + frs / (frs - 1) * frq) * rW 5 t + Real.exp (-rbet * t ^ 2) / (4 * fre) ≤ Ψ y
      --> ⊢ rW 5 t + Real.exp (-rbet * t ^ 2) * (1 / t - rbet * t - 1 / (2 * ralp 5)) ≤ …
      have pos : 0 ≤ Real.exp (-rbet * t ^ 2) * (rbet * t + 1 / (2 * ralp 5)) := by positivity
      linear_combination b + amgm e0 (1 / t) (-Real.exp (-rbet * t ^ 2) / 2) + pos +
        mul_le_mul_of_nonneg_left (gauss_le β.le t) (show 0 ≤ Real.exp (-rbet * t ^ 2) / (4 * fre) by positivity)
    have d := sw (r y) (Gx x y)
    --> d : (r y + 1 * Gx x y) ^ 2 ≤ frs / (frs - 1) * r y ^ 2 + frs * Gx x y ^ 2
    linear_combination mul_le_mul_of_nonneg_left d (V1_ok F L r0).1 + mul_le_mul_of_nonneg_right c (show 0 ≤ frs * Gx x y ^ 2 by positivity))).trans_eq i3.2
  --> a : ∫ (x : Space), V1 ‖x - pt X Z‖ * u x ^ 2 ≤ (frs / (frs - 1) * ∫ (x : Space), V1 ‖x - pt X Z‖ * r x ^ 2) + frs * ((∑ s ∈ Sec nsec, quad (ngp s.2) (frP s.2) (x s) + -(frs / (frs - 1) * frq) * ∫ (x_1 : Space), rW 5 ‖x_1 - pt X Z‖ * Gx x x_1 ^ 2) + fre * ∫ (x_1 : Space), 1 / ‖x_1 - pt X Z‖ ^ 2 * Gx x x_1 ^ 2)
  have b : ∫ y, V1 ‖y - pt X Z‖ * r y ^ 2 ≤ rtau 5 * Bf delB r r + rgM 5 0 0 0 * (frs / (frs - 1)) * io (fb (pt X Z)) u ^ 2 + frs * (frq * ∫ y, rW 5 ‖y - pt X Z‖ * Gx x y ^ 2) := by
    have := L.2.1.2.2.2.2.1
    --> this : 0 ≤ rgv 5
    have k := (V1_le F L _ tr).trans ((le_add_of_nonneg_right (by positivity)).trans (rad3 F.R (g := 5) (by simp) (pt X Z) tr))
    --> k : ∫ (x : Space), V1 ‖x - pt X Z‖ * r x ^ 2 ≤ rtau 5 * Bf delB r r + Mf 5 (pt X Z) r
    rw [fM] at k; rw [e, io_add tr tg tf]
    --> k : ∫ (x : Space), V1 ‖x - pt X Z‖ * r x ^ 2 ≤ rtau 5 * Bf delB r r + rgM 5 0 0 0 * io (fb (pt X Z)) r ^ 2
    --> ⊢ … ≤ rtau 5 * Bf delB r r + rgM 5 0 0 0 * (frs / (frs - 1)) * (io (fb (pt X Z)) r + 1 * io (fb (pt X Z)) (Gx x)) ^ 2 + …
    linear_combination k + mul_le_mul_of_nonneg_left (fW _ tg) s2.le + mul_le_mul_of_nonneg_left (sw (io (fb (pt X Z)) r + io (fb (pt X Z)) (Gx x)) (-io (fb (pt X Z)) (Gx x))) M0
  have c := sum_le_sum (s := Sec nsec) fun s hs => by
    --> s : ℕ × ℕ;  hs : s ∈ Sec nsec  ⊢ ?m.3807 s ≤ ?m.3808 s
    have l (k) (_ : k < nob s.2 - nbo s.2) : LV (nvr s.2) (v s) (frN s.2 k) (dot (nob s.2 - nbo s.2) (frL s.2 k) fun a => io (φs s (Orb s.2 (nbo s.2 + a))) u) := by
      rw [frN_eq]; /-> ⊢ LV (nvr s.2) (v s) (frN_raw s.2 k) … -/ exact LV.comb (fun a ha => lo s hs _ (by omega)) _
    have k : quad (ngp s.2) (frE s.2) (x₀ s) = frs * (quad (ngp s.2) (frP s.2) (x s) + 8 * fre * quad (ngp s.2) (axB s.2) (x s)) + (kap1 + eta1) * quad (ngp s.2) (axB s.2) fun i => x₀ s i - x s i := by
      unfold frE; rw [frC_eq, frD_eq]; unfold frC_raw; rw [frB_eq]
      --> ⊢ quad (ngp s.2) (fun i j => ∑ k ∈ range (ngp s.2), frF s.2 k i * ∑ k_1 ∈ range (ngp s.2), frB_raw s.2 k k_1 * frF s.2 k_1 j + (kap1 + eta1) * ∑ k ∈ range (ngp s.2), (dlt k i - frF s.2 k i) * frD_raw s.2 k j) (x₀ s) = …
      exact ((QV.conj (fun i _ => hx s i) (frB_raw s.2)).to ((QV.add (A := frP s.2) rfl (QV.mul (A := axB s.2) rfl (8 * fre))).mul frs)).add
        ((QV.conj (fun i hi => LV.sub (dot_dlt hi) (hx s i)) (axB s.2)).mul _)
    exact ((QV.sub (A := stA s.2) rfl (((sl s).quad (frE s.2)).to k)).add (QV.dot l l)).nonneg (F.O.2.2.2.2.2.2.1 _ (mem_Sec.1 hs).2)
  simp only [sum_const_zero, sum_add_distrib, sum_sub_distrib, ← mul_sum] at c
  simp only [frb]; simp only [dot] at c ⊢
  --> ⊢ … ≤ H1 u + (∑ x ∈ Sec nsec, ∑ x_1 ∈ range (nob x.2 - nbo x.2), (∑ x_2 ∈ range (nob x.2 - nbo x.2), frL x.2 x_1 x_2 * io (φs x (Orb x.2 (nbo x.2 + x_2))) u) * ∑ x_2 ∈ range (nob x.2 - nbo x.2), frL x.2 x_1 x_2 * io (φs x (Orb x.2 (nbo x.2 + x_2))) u + rgM 5 0 0 0 * (frs / (frs - 1)) ^ 2 * …)
  linear_combination a + le + c + (kap1 + eta1) * hB + mul_le_mul_of_nonneg_left b (div_pos s2 s0).le + mul_le_mul_of_nonneg_right τ (F.bf_nonneg tr) + mul_le_mul_of_nonneg_left hardy' (mul_pos s2 e0).le

def lam (t : ℝ) (i : ℕ) : ℝ := if i = 0 then 1 - t else t
theorem jensen1 {b t : ℝ} (hb : 0 ≤ b) (t0 : 0 ≤ t) (t1 : t ≤ 1) (x X : ℝ) : Real.exp (-b * (x - (X + t * grh)) ^ 2) ≤
    Real.exp (b * grh ^ 2 / 4) * ((1 - t) * Real.exp (-b * (x - X) ^ 2) + t * Real.exp (-b * (x - (X + grh)) ^ 2)) := by
  refine le_trans ?_ (mul_le_mul_of_nonneg_left (exp_conv t0 t1 _ _) (Real.exp_pos _).le)
  --> ⊢ … ≤ Real.exp (b * grh ^ 2 / 4) * Real.exp ((1 - t) * (-b * (x - X) ^ 2) + t * (-b * (x - (X + grh)) ^ 2))
  rw [← Real.exp_add, Real.exp_le_exp]; /-> ⊢ -b * (x - (X + t * grh)) ^ 2 ≤ b * grh ^ 2 / 4 + … -/ linarith [mul_nonneg hb (sq_nonneg (grh * (t - 1 / 2)))]
theorem nsq_pt (y : Space) (X Z) : ‖y - pt X Z‖ ^ 2 = (y 0 - X) ^ 2 + (y 2 - Z) ^ 2 + y 1 ^ 2 := by
  rw [EuclideanSpace.norm_sq_eq]; simp [Fin.sum_univ_three]; /-> ⊢ (y.ofLp 0 - X) ^ 2 + y.ofLp 1 ^ 2 + (y.ofLp 2 - Z) ^ 2 = … -/ ring

theorem good (F : FS) (S : ScanN.Facts) (L : LowN.Facts) {X Z : ℝ} (hX : 0 ≤ X) (hn : ∀ a, pt X Z ≠ pt 0 (nuz a)) : Good (pt X Z) := by
  obtain ⟨h0, b1, b2, b3, E⟩ := L.2.2.2.2.2.1
  --> h0 : 0 < grh;  b1 : frR 0 ≤ grX gnx;  b2 : grZ 0 ≤ frz - frR 1;  b3 : frz + frR 1 ≤ grZ gnz
  --> E : ∀ x < gnx, ∀ z < gnz, ∀ i < 2, ∀ j < 2, emu ≤ cUL x z (x + i) (z + j) - scC ((x + i) * (gnz + 1) + (z + j))
  rcases mesh grX (r := X) (by simpa [grX]) gnx with k | ⟨x, hx, x1, x2⟩; /-> k : grX gnx ≤ X -/ exact far F S L (.inl (b1.trans k))
  --> x : ℕ;  hx : x < gnx;  x1 : grX x ≤ X;  x2 : X ≤ grX (x + 1)
  rcases le_total Z (grZ 0) with k | k; /-> k : Z ≤ grZ 0 -/ exact far F S L (.inr (le_abs.2 (.inr (by linarith))))
  --> k : grZ 0 ≤ Z
  rcases mesh grZ k gnz with k | ⟨z, hz, z1, z2⟩; /-> k : grZ gnz ≤ Z -/ exact far F S L (.inr (le_abs.2 (.inl (by linarith))))
  --> z : ℕ;  hz : z < gnz;  z1 : grZ z ≤ Z;  z2 : Z ≤ grZ (z + 1)
  have eX : grX (x + 1) = grX x + grh := by simp [grX, add_mul]
  have eZ : grZ (z + 1) = grZ z + grh := by simp [grZ, add_mul, add_assoc]
  obtain ⟨s, s0, s1, hs⟩ := exists_lam x1 x2; obtain ⟨t, t0, t1, ht⟩ := exists_lam z1 z2
  --> s : ℝ;  s0 : 0 ≤ s;  s1 : s ≤ 1;  hs : X = grX x + s * (grX (x + 1) - grX x);  t : ℝ;  t0 : 0 ≤ t
  --> t1 : t ≤ 1;  ht : Z = grZ z + t * (grZ (z + 1) - grZ z)
  rw [eX, add_sub_cancel_left] at hs; rw [eZ, add_sub_cancel_left] at ht
  --> hs : X = grX x + s * grh;  ht : Z = grZ z + t * grh
  let K := range 2 ×ˢ range 2
  let l (k : ℕ × ℕ) := lam s k.1 * lam t k.2
  let P (k : ℕ × ℕ) := pt (grX (x + k.1)) (grZ (z + k.2))
  let w (k : ℕ × ℕ) := (x + k.1) * (gnz + 1) + (z + k.2)
  have hK (k) (h : k ∈ K) : k.1 < 2 ∧ k.2 < 2 := by simpa only [K, mem_product, mem_range] using h
  have l0 (k) : 0 ≤ l k := by have := sub_nonneg.2 s1; have := sub_nonneg.2 t1; simp only [l, lam]; /-> this✝ : 0 ≤ 1 - s;  this : 0 ≤ 1 - t  ⊢ 0 ≤ (if k.1 = 0 then 1 - s else s) * if k.2 = 0 then 1 - t else t -/ positivity
  have l1 : ∑ k ∈ K, l k = 1 := by simp [K, sum_product, sum2, l, lam]; /-> ⊢ (1 - s) * (1 - t) + (1 - s) * t + (s * (1 - t) + s * t) = 1 -/ ring
  have J {b : ℝ} (hb : 0 ≤ b) (y : Space) : ga b (pt X Z) y ≤ ∑ k ∈ K, l k * (Real.exp (b * grh ^ 2 / 2) * ga b (P k) y) := by
    have a := jensen1 hb s0 s1 (y 0) (grX x)
    --> a : Real.exp (-b * (y.ofLp 0 - (grX x + s * grh)) ^ 2) ≤ Real.exp (b * grh ^ 2 / 4) * ((1 - s) * Real.exp (-b * (y.ofLp 0 - grX x) ^ 2) + s * Real.exp (-b * (y.ofLp 0 - (grX x + grh)) ^ 2))
    have := mul_le_mul_of_nonneg_right (mul_le_mul a (jensen1 hb t0 t1 (y 2) (grZ z)) (Real.exp_pos _).le ((Real.exp_pos _).le.trans a)) (Real.exp_pos (-b * y 1 ^ 2)).le
    rw [show b * grh ^ 2 / 2 = b * grh ^ 2 / 4 + b * grh ^ 2 / 4 by ring]
    --> ⊢ ga b (pt X Z) y ≤ ∑ k ∈ K, l k * (Real.exp (b * grh ^ 2 / 4 + b * grh ^ 2 / 4) * ga b (P k) y)
    simp only [K, sum_product, sum2, l, lam, P, ga, nsq_pt, mul_add (-b), Real.exp_add, hs, ht, eX, eZ, add_zero, if_true, one_ne_zero, if_false]; linarith
  have D (c : ℝ) : ‖pt X Z - pt 0 c‖ ^ 2 ≤ ∑ k ∈ K, l k * cs1 (x + k.1) (z + k.2) c := by
    simp only [K, sum_product, sum2, l, lam, nsq_pt, cs1, pt_0, pt_1, pt_two, hs, ht, eX, eZ, add_zero, if_true, one_ne_zero, if_false]
    --> ⊢ (grX x + s * grh - 0) ^ 2 + (grZ z + t * grh - c) ^ 2 + 0 ^ 2 ≤ (1 - s) * (1 - t) * (grX x ^ 2 + (grZ z - c) ^ 2) + (1 - s) * t * (grX x ^ 2 + (grZ z + grh - c) ^ 2) + (s * (1 - t) * ((grX x + grh) ^ 2 + (grZ z - c) ^ 2) + s * t * ((grX x + grh) ^ 2 + (grZ z + grh - c) ^ 2))
    linarith [mul_nonneg (add_nonneg (mul_nonneg s0 (sub_nonneg.2 s1)) (mul_nonneg t0 (sub_nonneg.2 t1))) (sq_nonneg grh)]
  have aff (c p q : ℝ) (hq : 0 ≤ q) {f : ℝ → ℝ} (hf : ∀ s, f s = p - q * s) : ∑ k ∈ K, l k * f (cs1 (x + k.1) (z + k.2) c) ≤ f (‖pt X Z - pt 0 c‖ ^ 2) := by
    simp only [hf, mul_sub, sum_sub_distrib, ← sum_mul, l1, mul_left_comm _ q, ← mul_sum]; /-> ⊢ 1 * p - q * ∑ i ∈ K, l i * cs1 (x + i.1) (z + i.2) c ≤ p - q * ‖pt X Z - pt 0 c‖ ^ 2 -/ linarith [mul_le_mul_of_nonneg_left (D c) hq]
  clear_value l K
  refine ⟨_, _, Cst.sum K fun k _ => (cst_NN F S (w k)).mul (l0 k), ?_, fun u hu => (V1_le F L _ hu.trial).trans ?_⟩
  --> ⊢ emu ≤ UN (pt X Z) - VH (pt X Z) - ∑ i ∈ K, l i * scC (w i)
  · have a := sum_le_sum fun k hk => mul_le_mul_of_nonneg_left (E x hx z hz _ (hK k hk).1 _ (hK k hk).2) (l0 k)
    --> a : ∑ i ∈ K, l i * emu ≤ ∑ i ∈ K, l i * (cUL x z (x + i.1) (z + i.2) - scC ((x + i.1) * (gnz + 1) + (z + i.2)))
    simp only [mul_sub, sum_sub_distrib, ← sum_mul, l1, one_mul] at a
    --> a : emu ≤ ∑ x_1 ∈ K, l x_1 * cUL x z (x + x_1.1) (z + x_1.2) - ∑ x_1 ∈ K, l x_1 * scC ((x + x_1.1) * (gnz + 1) + (z + x_1.2))
    refine a.trans (sub_le_sub_right ?_ _)
    --> ⊢ ∑ x_1 ∈ K, l x_1 * cUL x z (x + x_1.1) (z + x_1.2) ≤ UN (pt X Z) - VH (pt X Z)
    simp only [cUL, mul_add, sum_add_distrib, mul_sum, sum_comm (s := K)]; rw [sub_eq_add_neg (UN _), VH, lc, ← sum_neg_distrib]
    --> ⊢ ∑ y ∈ range 3, ∑ x_1 ∈ K, l x_1 * (nuq y * ((3 * cs0 x z (nuz y) - cs1 (x + x_1.1) (z + x_1.2) (nuz y)) / (2 * cs0 x z (nuz y) * √(cs0 x z (nuz y))))) + ∑ y ∈ range (nfa 0), ∑ x_1 ∈ K, l x_1 * cgl (-fh0 y) (fpa 0 y) (cs0 x z (fce 0 y)) (cs1 (x + x_1.1) (z + x_1.2) (fce 0 y)) ≤ UN (pt X Z) + ∑ x ∈ range (nfa 0), -(fh0 x * Fp 0 x (pt X Z))
    refine add_le_add (rsum_le fun a _ => ?_) (rsum_le fun u hu => ?_)
    --> a : ℕ;  x✝ : a < 3
    --> ⊢ ∑ x_1 ∈ K, l x_1 * (nuq a * ((3 * cs0 x z (nuz a) - cs1 (x + x_1.1) (z + x_1.2) (nuz a)) / (2 * cs0 x z (nuz a) * √(cs0 x z (nuz a))))) ≤ nuq a / ‖pt X Z - pt 0 (nuz a)‖
    · have c0 : 0 < cs0 x z (nuz a) := by unfold cs0; /-> ⊢ 0 < (grX x + grh / 2) ^ 2 + (grZ z + grh / 2 - nuz a) ^ 2 + grh ^ 2 / 2 -/ positivity
      have q0 := nuq_pos a; have r0 := norm_pos_iff.2 (sub_ne_zero.2 (hn a))
      --> q0 : 0 < nuq a;  r0 : 0 < ‖pt X Z - pt 0 (nuz a)‖
      generalize cs0 x z (nuz a) = c at *
      --> c : ℝ;  c0 : 0 < c
      --> ⊢ ∑ x_1 ∈ K, l x_1 * (nuq a * ((3 * c - cs1 (x + x_1.1) (z + x_1.2) (nuz a)) / (2 * c * √c))) ≤ nuq a / ‖pt X Z - pt 0 (nuz a)‖
      refine (aff (nuz a) (nuq a * (3 * c / (2 * c * √c))) (nuq a / (2 * c * √c)) (by positivity) (f := fun s => nuq a * ((3 * c - s) / (2 * c * √c))) fun _ => by ring).trans ?_
      --> ⊢ nuq a * ((3 * c - ‖pt X Z - pt 0 (nuz a)‖ ^ 2) / (2 * c * √c)) ≤ nuq a / ‖pt X Z - pt 0 (nuz a)‖
      generalize ‖pt X Z - pt 0 (nuz a)‖ = r at *
      --> r : ℝ;  r0 : 0 < r  ⊢ nuq a * ((3 * c - r ^ 2) / (2 * c * √c)) ≤ nuq a / r
      rw [div_eq_mul_one_div (nuq a)]; refine mul_le_mul_of_nonneg_left ?_ q0.le
      --> ⊢ (3 * c - r ^ 2) / (2 * c * √c) ≤ 1 / r
      have pos : 0 ≤ (r - √c) ^ 2 * (r + 2 * √c) := by positivity
      rw [div_le_div_iff₀ (by positivity) r0]; /-> ⊢ (3 * c - r ^ 2) * r ≤ 1 * (2 * c * √c) -/ linear_combination pos + (2 * √c - 3 * r) * Real.sq_sqrt c0.le
    --> u : ℕ;  hu : u < nfa 0
    --> ⊢ ∑ x_1 ∈ K, l x_1 * cgl (-fh0 u) (fpa 0 u) (cs0 x z (fce 0 u)) (cs1 (x + x_1.1) (z + x_1.2) (fce 0 u)) ≤ -(fh0 u * Fp 0 u (pt X Z))
    · have a0 := hpos F u hu
      --> a0 : 0 ≤ fpa 0 u
      generalize cs0 x z (fce 0 u) = c
      --> c : ℝ  ⊢ ∑ x_1 ∈ K, l x_1 * cgl (-fh0 u) (fpa 0 u) c … ≤ -(fh0 u * Fp 0 u (pt X Z))
      simp only [cgl, mul_add, sum_add_distrib, mul_left_comm _ (max _ _), mul_left_comm _ (min _ _), ← mul_sum]
      --> ⊢ max (-fh0 u) 0 * ∑ i ∈ K, l i * (Real.exp (-fpa 0 u * c) * (1 - fpa 0 u * (cs1 (x + i.1) (z + i.2) (fce 0 u) - c))) + min (-fh0 u) 0 * ∑ i ∈ K, l i * (Real.exp (fpa 0 u * grh ^ 2 / 2) * Real.exp (-fpa 0 u * cs1 (x + i.1) (z + i.2) (fce 0 u))) ≤ -(fh0 u * Fp 0 u (pt X Z))
      rw [← neg_mul, show -fh0 u * Fp 0 u (pt X Z) = max (-fh0 u) 0 * Fp 0 u (pt X Z) + min (-fh0 u) 0 * Fp 0 u (pt X Z) by rw [← add_mul, max_add_min, add_zero], Fp, rp00]
      --> ⊢ … ≤ max (-fh0 u) 0 * ga (fpa 0 u) (pt 0 (fce 0 u)) (pt X Z) + min (-fh0 u) 0 * ga (fpa 0 u) (pt 0 (fce 0 u)) (pt X Z)
      refine add_le_add (mul_le_mul_of_nonneg_left ?_ (le_max_right _ _)) (mul_le_mul_of_nonpos_left ?_ (min_le_right _ _))
      --> ⊢ ∑ i ∈ K, l i * (Real.exp (-fpa 0 u * c) * (1 - fpa 0 u * (cs1 (x + i.1) (z + i.2) (fce 0 u) - c))) ≤ ga (fpa 0 u) (pt 0 (fce 0 u)) (pt X Z)
      · refine (aff (fce 0 u) (Real.exp (-fpa 0 u * c) * (1 + fpa 0 u * c)) (Real.exp (-fpa 0 u * c) * fpa 0 u) (by positivity) (f := fun s => Real.exp (-fpa 0 u * c) * (1 - fpa 0 u * (s - c))) fun _ => by ring).trans ?_
        --> ⊢ Real.exp (-fpa 0 u * c) * (1 - fpa 0 u * (‖pt X Z - pt 0 (fce 0 u)‖ ^ 2 - c)) ≤ …
        exact le_of_eq_of_le (by ring) (exp_tan (-fpa 0 u * c) _)
      --> ⊢ … ≤ ∑ i ∈ K, l i * (Real.exp (fpa 0 u * grh ^ 2 / 2) * Real.exp (-fpa 0 u * cs1 (x + i.1) (z + i.2) (fce 0 u)))
      · rw [ga_comm]; refine (J a0 _).trans_eq (sum_congr rfl fun k _ => ?_); rw [ga_comm, ga, nsq_pt]; /-> k : ℕ × ℕ;  x✝ : k ∈ K  ⊢ l k * (Real.exp (fpa 0 u * grh ^ 2 / 2) * Real.exp (-fpa 0 u * (((P k).ofLp 0 - 0) ^ 2 + ((P k).ofLp 2 - fce 0 u) ^ 2 + (P k).ofLp 1 ^ 2))) = l k * (Real.exp (fpa 0 u * grh ^ 2 / 2) * Real.exp (-fpa 0 u * cs1 (x + k.1) (z + k.2) (fce 0 u))) -/ simp [P, cs1]
  --> u : Space → ℝ;  hu : Test u  ⊢ Wf 5 (pt X Z) u ≤ H1 u + ∑ i ∈ K, l i * NN (w i) u
  have a := sum_le_sum fun k hk => mul_le_mul_of_nonneg_left (corner F S (w := w k) (by have := hK k hk; simp only [w, npt]; nlinarith) hu.trial) (l0 k)
  --> a : ∑ i ∈ K, l i * Wg swd swa (Pt (w i)) u ≤ ∑ i ∈ K, l i * (H1 u + NN (w i) u)
  simp only [mul_add, sum_add_distrib, ← sum_mul, l1, one_mul] at a
  --> a : ∑ i ∈ K, l i * Wg swd swa (Pt (w i)) u ≤ H1 u + ∑ x ∈ K, l x * NN (w x) u
  refine le_trans ?_ a
  --> ⊢ Wf 5 (pt X Z) u ≤ ∑ i ∈ K, l i * Wg swd swa (Pt (w i)) u
  rw [sum_congr rfl fun k hk => by rw [show Pt (w k) = P k by have : z + k.2 < gnz + 1 := (by have := hK k hk; omega); /-> k : ℕ × ℕ;  hk : k ∈ K -/ simp only [Pt, ptx, ptz, w, memo_div this, memo_mod this, P]]]
  --> ⊢ Wf 5 (pt X Z) u ≤ ∑ k ∈ K, l k * Wg swd swa (P k) u
  obtain ⟨α, -, n, -, -, α3, G⟩ := L.2.1
  --> α : 0 < ralp 5;  n : rgn 3 = rgn 5;  α3 : ralp 5 * Real.exp (rbet * grh ^ 2 / 2) ≤ swa
  --> G : ∀ b < rgn 5, 0 ≤ rgd 5 b ∧ rga 3 b = rga 5 b ∧ rgd 5 b * Real.exp (rga 5 b * grh ^ 2 / 2) ≤ swd b
  have i := F.hiW (g := 5) (by simp) (pt X Z) hu.trial; have j := HI.sum K fun k _ => (hi_Wg F S swd swa (P k) hu.trial).mul (l k)
  --> i : HI (fun x => rW 5 ‖x - pt X Z‖ * u x ^ 2 + ralp 5 / 2 * (ga rbet (pt X Z) x * gradSq u x)) (Wf 5 (pt X Z) u)
  --> j : HI (fun x => ∑ i ∈ K, l i * (∑ b ∈ range (rgn 3), swd b * (ga (rga 3 b) (P i) x * u x ^ 2) + swa / 2 * (ga rbet (P i) x * gradSq u x))) (∑ i ∈ K, l i * Wg swd swa (P i) u)
  rw [← i.2, ← j.2]; refine integral_mono i.1 j.1 fun y => ?_
  --> y : Space
  --> ⊢ rW 5 ‖y - pt X Z‖ * u y ^ 2 + ralp 5 / 2 * (ga rbet (pt X Z) y * gradSq u y) ≤ ∑ i ∈ K, l i * (∑ b ∈ range (rgn 3), swd b * (ga (rga 3 b) (P i) y * u y ^ 2) + swa / 2 * (ga rbet (P i) y * gradSq u y))
  have J' {b c d : ℝ} (hb : 0 ≤ b) (hc : 0 ≤ c) (h : c * Real.exp (b * grh ^ 2 / 2) ≤ d) : c * ga b (pt X Z) y ≤ ∑ k ∈ K, l k * (d * ga b (P k) y) := by
    refine (mul_le_mul_of_nonneg_left (J hb y) hc).trans ?_; rw [mul_sum]
    --> ⊢ ∑ i ∈ K, c * (l i * (Real.exp (b * grh ^ 2 / 2) * ga b (P i) y)) ≤ ∑ k ∈ K, l k * (d * ga b (P k) y)
    exact sum_le_sum fun k _ => by linarith [mul_le_mul_of_nonneg_left h (mul_nonneg (l0 k) (ga_pos b (P k) y).le)]
  have p : rW 5 ‖y - pt X Z‖ ≤ ∑ k ∈ K, l k * ∑ b ∈ range (rgn 3), swd b * ga (rga 3 b) (P k) y := by
    simp only [rW, gs_ga, mul_sum, n]; rw [sum_comm]; /-> ⊢ ∑ i ∈ range (rgn 5), rgd 5 i * ga (rga 5 i) (pt X Z) y ≤ ∑ y_1 ∈ range (rgn 5), ∑ x ∈ K, l x * (swd y_1 * ga (rga 3 y_1) (P x) y) -/ exact rsum_le fun b hb => by rw [(G b hb).2.1]; /-> b : ℕ;  hb : b < rgn 5  ⊢ rgd 5 b * ga (rga 5 b) (pt X Z) y ≤ ∑ x ∈ K, l x * (swd b * ga (rga 5 b) (P x) y) -/ exact J' ((F.R.2.1 5 (by simp)).2.2.2.2 b hb) (G b hb).1 (G b hb).2.2
  refine le_of_eq_of_le ?_ ((add_le_add (mul_le_mul_of_nonneg_right p (sq_nonneg (u y))) (mul_le_mul_of_nonneg_right (J' F.R.1.2.1.le α.le α3) (div_nonneg (gsq_nonneg u y) zero_le_two))).trans_eq ?_)
  --> ⊢ … = rW 5 ‖y - pt X Z‖ * u y ^ 2 + ralp 5 * ga rbet (pt X Z) y * (gradSq u y / 2)
  · ring
  --> ⊢ (∑ k ∈ K, l k * ∑ b ∈ range (rgn 3), swd b * ga (rga 3 b) (P k) y) * u y ^ 2 + (∑ k ∈ K, l k * (swa * ga rbet (P k) y)) * (gradSq u y / 2) = …
  · simp only [sum_mul K, ← sum_add_distrib, ← mul_assoc (swd _), ← sum_mul (range (rgn 3))]; /-> ⊢ ∑ x ∈ K, ((l x * ∑ b ∈ range (rgn 3), swd b * ga (rga 3 b) (P x) y) * u y ^ 2 + l x * (swa * ga rbet (P x) y) * (gradSq u y / 2)) = ∑ x ∈ K, l x * ((∑ i ∈ range (rgn 3), swd i * ga (rga 3 i) (P x) y) * u y ^ 2 + swa / 2 * (ga rbet (P x) y * gradSq u y)) -/ sring

def Vel (C : Space) (x : Config 18) : ℝ := enuc + UN C + ∑ i, (∑ j ∈ Iio i, 1 / ‖x i - x j‖ - UN (x i) - 1 / ‖x i - C‖)
def Elec (C : Space) : Prop := ∀ ψ, St ψ → elow * nn ψ ≤ ∫ x, ((∑ i, gradSqOf i ψ x) / 2 + Vel C x * ψ x ^ 2)

theorem elec (F : FS) (L : LowN.Facts) {C : Space} (hC : Good C) : Elec C := by
  intro ψ h
  --> ψ : Config 18 → ℝ;  h : St ψ
  --> ⊢ elow * nn ψ ≤ ∫ (x : Config 18), (∑ i, gradSqOf i ψ x) / 2 + Vel C x * ψ x ^ 2
  obtain ⟨N, c, hN, hc, one⟩ := hC
  --> N : (Space → ℝ) → ℝ;  c : ℝ;  hN : Cst N c;  hc : emu ≤ UN C - VH C - c
  --> one : ∀ (u : Space → ℝ), Test u → ∫ (x : Space), V1 ‖x - C‖ * u x ^ 2 ≤ H1 u + N u
  obtain ⟨A, lA, hA⟩ := hN ψ h
  --> A : ℝ;  lA : L1 ψ N A;  hA : A ≤ c * nn ψ
  obtain ⟨B, lB, hB⟩ := sdp F.H F.Z F.D h
  --> B : ℝ;  lB : L1 ψ FinU B
  --> hB : ∀ (k : ℕ → ℕ → ℕ → ℝ), B - zconst * nn ψ ≤ (∑ i, ∑ j < i, ∫ (x : Config 18), ws ‖x i - x j‖ * ψ x ^ 2) + ∑ M ∈ range nzb, ∑ L ∈ range (nfe M), ∑ e ∈ range 2, zcM M * ∫ (x : Config 18), (∑ i, pa e (Zs (M + 4) (Fe M L)) (x i) - k M L e) ^ 2 * ψ x ^ 2
  obtain ⟨b, b0, ons⟩ := onsager F.Z F.D
  --> b : ℕ × ℕ → ℕ → ℝ;  b0 : ∀ (L : ℕ), b (1, 0) L = 0
  --> ons : ∀ (q : Fin 19 → ℝ) (x : Config 19), ∑ i, q i * VH (x i) - fhh / 2 + (∑ s ∈ Sec nzb, ∑ L ∈ range (nfe s.2), (∑ i, q i * φs s (Fe s.2 L) (x i) - b s L) ^ 2) / 2 ≤ (∑ i, ∑ j, q i * q j * Kf ‖x i - x j‖) / 2
  have tK : Tempered fun x : Space => Kf ‖x - C‖ := temp_gs keC (fun i hi => (F.Z.1.2 i hi).1.le) C
  have tH : Trial VH := (rad_lc _ fun _ hu => .rp _ _ _ (fpa_pos F.Z F.D F.D.2.2.2.2.1.2.1 hu)).trial
  let v (x : Space) := VH x + Kf ‖x - C‖ - UN x - 1 / ‖x - C‖
  have wv : Weight v := ((tH.weight.add tK.weight).sub (by unfold UN; fun_prop)).sub (by fun_prop)
  have l := ((((((l1_grad h).mul (1 / 2)).add (l1_pot h wv)).add ((l1_sq h).mul eshift)).add lB).add lA).nonneg h fun u hu => by
    --> u : Space → ℝ;  hu : Test u
    --> ⊢ 0 ≤ (((1 / 2 * ∫ (y : Space), gradSq u y) + ∫ (y : Space), v y * u y ^ 2) + eshift * ∫ (y : Space), u y ^ 2) + FinU u + N u
    have o := one u hu
    --> o : ∫ (x : Space), V1 ‖x - C‖ * u x ^ 2 ≤ H1 u + N u
    have i := (((hi_w wv hu.trial).add (hi_w (weight_V1 F C) hu.trial)).add (hi_w F.tWt.weight hu.trial)).add ((HI.mul (f := fun x => u x ^ 2) ⟨by fun_prop, rfl⟩ (dsh 0 + dsh 1 + dsh 2 + del0)).add
      ((HI.sum (range 3) fun a _ => hi_w (w := fun y => 1 / ‖y - pt 0 (nuz a)‖ ^ 2) (by fun_prop) hu.trial).mul hrd))
    --> i : HI (fun x => v x * u x ^ 2 + V1 ‖x - C‖ * u x ^ 2 + Wt x * u x ^ 2 + ((dsh 0 + dsh 1 + dsh 2 + del0) * u x ^ 2 + hrd * ∑ i ∈ range 3, 1 / ‖x - pt 0 (nuz i)‖ ^ 2 * u x ^ 2)) ((((∫ (x : Space), v x * u x ^ 2) + ∫ (x : Space), V1 ‖x - C‖ * u x ^ 2) + ∫ (x : Space), Wt x * u x ^ 2) + (((dsh 0 + dsh 1 + dsh 2 + del0) * ∫ (x : Space), u x ^ 2) + hrd * ∑ i ∈ range 3, ∫ (x : Space), 1 / ‖x - pt 0 (nuz i)‖ ^ 2 * u x ^ 2))
    have p := (integral_nonneg_of_ae (by
      --> ⊢ 0 ≤ᵐ[volume] fun x => v x * u x ^ 2 + V1 ‖x - C‖ * u x ^ 2 + Wt x * u x ^ 2 + ((dsh 0 + dsh 1 + dsh 2 + del0) * u x ^ 2 + hrd * ∑ i ∈ range 3, 1 / ‖x - pt 0 (nuz i)‖ ^ 2 * u x ^ 2)
      filter_upwards [volume.ae_ne C, ae_all_iff.2 fun a : ℕ => volume.ae_ne (pt 0 (nuz a))] with y hy hn
      --> y : Space;  hy : y ≠ C;  hn : ∀ (i : ℕ), y ≠ pt 0 (nuz i)
      --> ⊢ 0 y ≤ v y * u y ^ 2 + V1 ‖y - C‖ * u y ^ 2 + Wt y * u y ^ 2 + ((dsh 0 + dsh 1 + dsh 2 + del0) * u y ^ 2 + hrd * ∑ i ∈ range 3, 1 / ‖y - pt 0 (nuz i)‖ ^ 2 * u y ^ 2)
      have k (a) (ha : a < 3) := (((minorant_poles (r₀ := wmx 0) (n := 3) hrd (-nuq a) (.inl L.1.1)).add (Minorant.sum (J := rgn a) fun j hj => minorant_gaussian (rgd a j) ((F.R.2.1 a (by omega)).2.2.2.2 j hj))).add
        (Minorant.sum (J := nfa 0) fun j hj => minorant_gaussian (vhc a j) (hpos F j hj))).le (L.1.2.2.2.2.2 a ha) L.1.2.1 L.1.2.2.1.ge (norm_pos_iff.2 (sub_ne_zero.2 (hn a))) (L.1.2.2.1.trans_le (norm_nonneg _)) (.inl L.1.2.2.2.1)
      --> k : ∀ a < 3, -dsh a ≤ hrd / ‖y - pt 0 (nuz a)‖ ^ 2 + -nuq a / ‖y - pt 0 (nuz a)‖ + ∑ j ∈ range (rgn a), rgd a j * Real.exp (-rga a j * ‖y - pt 0 (nuz a)‖ ^ 2) + ∑ j ∈ range (nfa 0), vhc a j * Real.exp (-fpa 0 j * ‖y - pt 0 (nuz a)‖ ^ 2)
      simp only [Pi.zero_apply, v, VH_eq L, UN, Wt, sum_range_succ _ 2, sum2, rW, gs]
      linear_combination mul_le_mul_of_nonneg_right (add_le_add (add_le_add (k 0 (by simp)) (k 1 (by simp))) (add_le_add (k 2 (by simp)) (V1_ok F L (norm_pos_iff.2 (sub_ne_zero.2 hy))).2)) (sq_nonneg (u y)))).trans_eq i.2
    --> p : 0 ≤ (((∫ (x : Space), v x * u x ^ 2) + ∫ (x : Space), V1 ‖x - C‖ * u x ^ 2) + ∫ (x : Space), Wt x * u x ^ 2) + (((dsh 0 + dsh 1 + dsh 2 + del0) * ∫ (x : Space), u x ^ 2) + hrd * ∑ i ∈ range 3, ∫ (x : Space), 1 / ‖x - pt 0 (nuz i)‖ ^ 2 * u x ^ 2)
    have q := mul_le_mul_of_nonneg_left (rsum_le (n := 3) fun a _ => hardy hu (pt 0 (nuz a))) L.1.1.le
    --> q : hrd * ∑ i ∈ range 3, ∫ (x : Space), 1 / ‖x - pt 0 (nuz i)‖ ^ 2 * u x ^ 2 ≤ hrd * ∑ i ∈ range 3, 4 * ∫ (x : Space), gradSq u x
    simp only [sum_const, card_range, nsmul_eq_mul, Nat.cast_ofNat] at q
    --> q : … ≤ hrd * (3 * (4 * ∫ (x : Space), gradSq u x))
    rw [H1, bf_self hu.trial] at o; simp only [eshift, kin0] at o ⊢; /-> o : ∫ (x : Space), V1 ‖x - C‖ * u x ^ 2 ≤ ((1 - 24 * hrd) * ((∫ (x : Space), gradSq u x) / 2 + delB * ∫ (x : Space), u x ^ 2) - ∫ (x : Space), Wt x * u x ^ 2) + FinU u + N u  ⊢ 0 ≤ (… + ((1 - 24 * hrd) * delB + dsh 0 + dsh 1 + dsh 2 + del0) * ∫ (y : Space), u y ^ 2) + FinU u + N u -/ linarith
  --> l : 0 ≤ ((1 / 2 * ∑ i, ∫ (x : Config 18), gradSqOf i ψ x) + ∑ i, ∫ (x : Config 18), v (x i) * ψ x ^ 2) + eshift * (18 * nn ψ) + B + A
  let k (M L e : ℕ) := pa e (Zs (M + 4) (Fe M L)) C + zsg (M + 4) e * b (e, M) L
  have hB := hB k
  --> hB : B - zconst * nn ψ ≤ (∑ i, ∑ j < i, ∫ (x : Config 18), ws ‖x i - x j‖ * ψ x ^ 2) + ∑ M ∈ range nzb, ∑ L ∈ range (nfe M), ∑ e ∈ range 2, zcM M * ∫ (x : Config 18), (∑ i, pa e (Zs (M + 4) (Fe M L)) (x i) - k M L e) ^ 2 * ψ x ^ 2
  have rψ := h.test.rapid; have tψ := h.test
  --> rψ : Rapid ψ;  tψ : Test ψ
  have hw {w : Config 18 → ℝ} (hw : Weight w) : HI (fun x => w x * ψ x ^ 2) (∫ x, w x * ψ x ^ 2) := ⟨by fun_prop, rfl⟩
  have i := ((((HI.sum univ fun i _ => ⟨show Integrable (gradSqOf i ψ) by fun_prop, rfl⟩).mul (1 / 2)).add (HI.sum univ fun i _ => hw (w := fun x => v (x i)) (wv.comp (by fun_prop)))).add
    ((HI.sum univ fun i _ => HI.sum (Iio i) fun j _ => hw (weight_ws F.Z i j)).add (HI.sum (range nzb) fun M hM => HI.sum (range (nfe M)) fun L _ => HI.sum (range 2) fun e _ =>
      (hw (w := fun x => (∑ i, pa e (Zs (M + 4) (Fe M L)) (x i) - k M L e) ^ 2) (by
        --> M : ℕ;  hM : M ∈ range nzb;  L : ℕ;  x✝¹ : L ∈ range (nfe M);  e : ℕ;  x✝ : e ∈ range 2
        --> ⊢ Weight fun x => (∑ i, pa e (Zs (M + 4) (Fe M L)) (x i) - k M L e) ^ 2
        have := (((rad_Fe F.Z F.D (mem_range.1 hM) L).cr (M + 4)).pa e).slow; exact Slow.weight (by fun_prop))).mul (zcM M)))).add
    (HI.mul (f := fun x => ψ x ^ 2) (v := nn ψ) ⟨by fun_prop, rfl⟩ (elow - emu + zconst + 18 * eshift + UN C - VH C))
  refine le_trans ?_ (i.2.symm.trans_le (integral_mono i.1 (by unfold Vel UN; fun_prop) fun x => ?_))
  --> ⊢ elow * nn ψ ≤ ((1 / 2 * ∑ i, ∫ (x : Config 18), gradSqOf i ψ x) + ∑ i, ∫ (x : Config 18), v (x i) * ψ x ^ 2) + ((∑ i, ∑ i_1 < i, ∫ (x : Config 18), ws ‖x i - x i_1‖ * ψ x ^ 2) + ∑ i ∈ range nzb, ∑ i_1 ∈ range (nfe i), ∑ i_2 ∈ range 2, zcM i * ∫ (x : Config 18), (∑ i_3, pa i_2 (Zs (i + 4) (Fe i i_1)) (x i_3) - k i i_1 i_2) ^ 2 * ψ x ^ 2) + (elow - emu + zconst + 18 * eshift + UN C - VH C) * nn ψ
  · linarith [mul_le_mul_of_nonneg_right hc (nn_nonneg ψ)]
  --> x : Config 18
  --> ⊢ 1 / 2 * ∑ i, gradSqOf i ψ x + ∑ i, v (x i) * ψ x ^ 2 + (∑ i, ∑ i_1 < i, ws ‖x i - x i_1‖ * ψ x ^ 2 + ∑ i ∈ range nzb, ∑ i_1 ∈ range (nfe i), ∑ i_2 ∈ range 2, zcM i * ((∑ i_3, pa i_2 (Zs (i + 4) (Fe i i_1)) (x i_3) - k i i_1 i_2) ^ 2 * ψ x ^ 2)) + (elow - emu + zconst + 18 * eshift + UN C - VH C) * ψ x ^ 2 ≤ …
  have o := ons (Fin.snoc (fun _ => 1) (-1)) (Fin.snoc x C)
  --> o : ∑ i, Fin.snoc (fun x => 1) (-1) i * VH (Fin.snoc x C i) - fhh / 2 + (∑ s ∈ Sec nzb, ∑ L ∈ range (nfe s.2), (∑ i, Fin.snoc (fun x => 1) (-1) i * φs s (Fe s.2 L) (Fin.snoc x C i) - b s L) ^ 2) / 2 ≤ (∑ i, ∑ j, Fin.snoc (fun x => 1) (-1) i * Fin.snoc (fun x => 1) (-1) j * Kf ‖Fin.snoc x C i - Fin.snoc x C j‖) / 2
  rw [sum_Sec _ _ (by simp [φs, b0])] at o
  --> o : … + (∑ m ∈ range nzb, ∑ e ∈ range 2, ∑ L ∈ range (nfe (e, m).2), (∑ i, Fin.snoc (fun x => 1) (-1) i * φs (e, m) (Fe (e, m).2 L) (Fin.snoc x C i) - b (e, m) L) ^ 2) / 2 ≤ …
  simp only [Fin.sum_univ_castSucc (n := 18), Fin.snoc_castSucc, Fin.snoc_last, one_mul, mul_one, neg_mul, sub_self, norm_zero, sum_add_distrib, sum_neg_distrib, norm_sub_rev C] at o
  --> o : ∑ x_1, VH (x x_1) + -VH C - fhh / 2 + (∑ x_1 ∈ range nzb, ∑ x_2 ∈ range 2, ∑ x_3 ∈ range (nfe x_1), (∑ x_4, φs (x_2, x_1) (Fe x_1 x_3) (x x_4) + -φs (x_2, x_1) (Fe x_1 x_3) C - b (x_2, x_1) x_3) ^ 2) / 2 ≤ (∑ x_1, ∑ x_2, Kf ‖x x_1 - x x_2‖ + -∑ x_1, Kf ‖x x_1 - C‖ + (-∑ x_1, Kf ‖x x_1 - C‖ + - -Kf 0)) / 2
  have e1 : ∑ i, ∑ j, Kf ‖x i - x j‖ = 2 * ∑ i, ∑ j ∈ Iio i, Kf ‖x i - x j‖ + 18 * Kf 0 := by
    have (i j : Fin 18) : Kf ‖x i - x j‖ = (if j < i then Kf ‖x i - x j‖ else 0) + (if i < j then Kf ‖x j - x i‖ else 0) + if i = j then Kf 0 else 0 := by
      split_ifs <;> first | omega | simp [*, norm_sub_rev]
    rw [sum_congr rfl fun i _ => sum_congr rfl fun j _ => this i j]; simp only [sum_add_distrib]
    --> ⊢ (((∑ x_1, ∑ x_2, if x_2 < x_1 then Kf ‖x x_1 - x x_2‖ else 0) + ∑ x_1, ∑ x_2, if x_1 < x_2 then Kf ‖x x_2 - x x_1‖ else 0) + ∑ x, ∑ x_1, if x = x_1 then Kf 0 else 0) = …
    rw [sum_comm (f := fun i j => if i < j then Kf ‖x j - x i‖ else 0)]; simp only [sum_ite_eq]; /-> ⊢ ((… + ∑ x_1, ∑ x_2, if x_2 < x_1 then Kf ‖x x_1 - x x_2‖ else 0) + ∑ x, if x ∈ univ then Kf 0 else 0) = … -/ simp [← sum_filter, filter_gt_eq_Iio, two_mul]
  have e2 : ∑ i, ∑ j ∈ Iio i, ws ‖x i - x j‖ = ∑ i, ∑ j ∈ Iio i, 1 / ‖x i - x j‖ - ∑ i, ∑ j ∈ Iio i, Kf ‖x i - x j‖ + 153 * veps := by
    simp only [ws, sum_add_distrib, sum_sub_distrib]; congr 1; simp [← sum_mul]; left; /-> ⊢ ∑ i, ↑↑i = 153 -/ norm_cast
  have e3 : Kf 0 = ∑ i ∈ range nlev, keC i := by simp [Kf, gs]
  have e4 : ∑ M ∈ range nzb, ∑ L ∈ range (nfe M), ∑ e ∈ range 2, zcM M * ((∑ i, pa e (Zs (M + 4) (Fe M L)) (x i) - k M L e) ^ 2 * ψ x ^ 2) =
      ψ x ^ 2 / 2 * ∑ M ∈ range nzb, ∑ e ∈ range 2, ∑ L ∈ range (nfe M), (∑ i, φs (e, M) (Fe M L) (x i) + -φs (e, M) (Fe M L) C - b (e, M) L) ^ 2 := by
    simp only [mul_sum]; refine rsum fun M _ => ?_; rw [sum_comm]; refine rsum fun e he => rsum fun L _ => ?_
    --> M : ℕ;  x✝¹ : M < nzb;  e : ℕ;  he : e < 2;  L : ℕ;  x✝ : L < nfe M  ⊢ … = ψ x ^ 2 / 2 * …
    have s : sab (M + 4) = M := by simp [sab]
    have : zcM M * (zsg (M + 4) e * zsg (M + 4) e) = 1 / 2 := by rw [zsg_sq, s, zcM]; /-> ⊢ ((if M = 0 then 1 / 2 else 1) * if M = 0 then 1 else 1 / 2) = 1 / 2 -/ split_ifs <;> simp
    simp only [k, pa_Zs he, s, ← mul_sum]; /-> ⊢ zcM M * ((zsg (M + 4) e * ∑ i, φs (e, M) (Fe M L) (x i) - (zsg (M + 4) e * φs (e, M) (Fe M L) C + zsg (M + 4) e * b (e, M) L)) ^ 2 * ψ x ^ 2) = … -/ linear_combination (ψ x ^ 2 * (∑ i, φs (e, M) (Fe M L) (x i) + -φs (e, M) (Fe M L) C - b (e, M) L) ^ 2) * this
  simp only [e2, e4, ← sum_mul, v, Vel, sum_add_distrib, sum_sub_distrib, elow]; rw [e1, e3] at o
  --> o : … ≤ (2 * ∑ i, ∑ j < i, Kf ‖x i - x j‖ + 18 * ∑ i ∈ range nlev, keC i + -∑ x_1, Kf ‖x x_1 - C‖ + (-∑ x_1, Kf ‖x x_1 - C‖ + - -∑ i ∈ range nlev, keC i)) / 2
  --> ⊢ (long)
  linear_combination mul_le_mul_of_nonneg_right o (sq_nonneg (ψ x))

theorem elec_all (F : FS) (S : ScanN.Facts) (L : LowN.Facts) {C : Space} (hn : ∀ a, C ≠ pt 0 (nuz a)) : Elec C := by
  intro ψ h
  --> ψ : Config 18 → ℝ;  h : St ψ
  --> ⊢ elow * nn ψ ≤ ∫ (x : Config 18), (∑ i, gradSqOf i ψ x) / 2 + Vel C x * ψ x ^ 2
  obtain ⟨Q, q1, q2⟩ : ∃ Q : Space ≃ₗᵢ[ℝ] Space, Q (pt ‖ze C‖ (C 2)) = C ∧ ∀ c, Q (pt 0 c) = pt 0 c := by
    refine ⟨_, Submodule.reflection_sub ?_, fun c => Submodule.reflection_mem_subspace_eq_self (Submodule.mem_orthogonal_singleton_iff_inner_right.2 ?_)⟩
    --> ⊢ ‖pt ‖ze C‖ (C.ofLp 2)‖ = ‖C‖
    · simp only [EuclideanSpace.norm_eq]; congr 1; /-> ⊢ ∑ x, ‖(pt ‖ze C‖ (C.ofLp 2)).ofLp x‖ ^ 2 = ∑ x, ‖C.ofLp x‖ ^ 2 -/ simp [Fin.sum_univ_three, ze_sq]
    --> c : ℝ  ⊢ inner ℝ (pt ‖ze C‖ (C.ofLp 2) - C) (pt 0 c) = 0
    · simp [PiLp.inner_apply, Fin.sum_univ_three]
  have d (x y : Space) : ‖Q x - Q y‖ = ‖x - y‖ := by rw [← map_sub, Q.norm_map]
  have u (x : Space) : UN (Q x) = UN x := rsum fun a _ => by rw [← d x, q2]
  have s (f : Config 18 → ℝ) := similarity Q 0 one_pos f
  --> s : ∀ (f : Config 18 → ℝ), (∫ (x : Config 18), f fun i => 1 • Q (x i) + 0) = (∫ (x : Config 18), f x) / 1 ^ (18 * 3) ∧ (Test f → Test fun x => f fun i => 1 • Q (x i) + 0) ∧ ∀ (j : Fin 18) (x : Config 18), gradSqOf j (fun x => f fun i => 1 • Q (x i) + 0) x = 1 ^ 2 * gradSqOf j f fun i => 1 • Q (x i) + 0
  simp only [one_smul, add_zero, one_pow, div_one, one_mul] at s
  --> s : ∀ (f : Config 18 → ℝ), (∫ (x : Config 18), f fun i => Q (x i)) = ∫ (x : Config 18), f x ∧ (Test f → Test fun x => f fun i => Q (x i)) ∧ ∀ (j : Fin 18) (x : Config 18), gradSqOf j (fun x => f fun i => Q (x i)) x = gradSqOf j f fun i => Q (x i)
  have := elec F L (good F S L (norm_nonneg (ze C)) fun a e => hn a (by rw [← q1, e, q2])) (fun x => ψ fun i => Q (x i)) ⟨(s ψ).2.1 h.test, fun i j a b x => h.pauli i j a b fun i => Q (x i)⟩
  --> this : (elow * nn fun x => ψ fun i => Q (x i)) ≤ ∫ (x : Config 18), (∑ i, gradSqOf i (fun x => ψ fun i => Q (x i)) x) / 2 + Vel (pt ‖ze C‖ (C.ofLp 2)) x * (ψ fun i => Q (x i)) ^ 2
  rw [nn, (s fun x => ψ x ^ 2).1] at this
  --> this : elow * ∫ (x : Config 18), ψ x ^ 2 ≤ …
  refine this.trans_eq (Eq.trans ?_ (s _).1); congr 1; ext x
  --> x : Config 18
  --> ⊢ (∑ i, gradSqOf i (fun x => ψ fun i => Q (x i)) x) / 2 + Vel (pt ‖ze C‖ (C.ofLp 2)) x * (ψ fun i => Q (x i)) ^ 2 = (∑ i, gradSqOf i ψ fun i => Q (x i)) / 2 + (Vel C fun i => Q (x i)) * (ψ fun i => Q (x i)) ^ 2
  generalize pt ‖ze C‖ (C 2) = P at q1; subst q1; /-> P : Space;  hn : ∀ (a : ℕ), Q P ≠ pt 0 (nuz a);  this : elow * ∫ (x : Config 18), ψ x ^ 2 ≤ ∫ (x : Config 18), … + Vel (pt ‖ze (Q P)‖ ((Q P).ofLp 2)) x * (ψ fun i => Q (x i)) ^ 2  ⊢ … + Vel P x * (ψ fun i => Q (x i)) ^ 2 = … + (Vel (Q P) fun i => Q (x i)) * (ψ fun i => Q (x i)) ^ 2 -/ simp only [(s ψ).2.2, Vel, d, u]
end Mu
end
end

-- Module UpN
def UpN.Facts : Prop :=
  (((0 : ℝ) < Numerics.«ueps») ∧ (((0 : ℝ) < Numerics.«umb») ∧ (((9 : ℕ) ≤ Numerics.«uno») ∧ ((∀ «g» : ℕ, «g» < Numerics.«unv» → ((0 : ℝ) ≤ (Numerics.«uvA» «g»))) ∧ ((∀ «g» : ℕ, «g» < Numerics.«unw» → ((0 : ℝ) < (Numerics.«uwA» «g»))) ∧ (∀ «x» : ℕ, «x» < (512 : ℕ) → ((0 : ℝ) … (the rest restates the numerics in Lean)
section
namespace Mu
open Numerics
theorem uEa1_eq : uEa1 = uEa1_raw := …  -- left out, as it's much like another proof
theorem uEb1_eq : uEb1 = uEb1_raw := …  -- left out, as it's much like another proof
theorem uEc1_eq : uEc1 = uEc1_raw := …  -- left out, as it's much like another proof
theorem uEd1_eq : uEd1 = uEd1_raw := …  -- left out, as it's much like another proof
theorem uEe1_eq : uEe1 = uEe1_raw := …  -- left out, as it's much like another proof
theorem uhp_eq : uhp = uhp_raw := by
  funext e m n i j
  --> e m n i j : ℕ  ⊢ uhp e m n i j = uhp_raw e m n i j
  refine ite_eq_right_iff.2 fun h => ?_
  --> h : j < uhp_n e m n ∧ uhp_b (uhp_o (((0 * 2 + e) * 4 + m) * 4 + n) + (i * uhp_n e m n + j)) = ((0 * 2 + e) * 4 + m) * 4 + n ∧ uhp_p0 (((0 * 2 + e) * 4 + m) * 4 + n) = e ∧ uhp_p1 (((0 * 2 + e) * 4 + m) * 4 + n) = m ∧ uhp_p2 (((0 * 2 + e) * 4 + m) * 4 + n) = n
  --> ⊢ uhp_t (uhp_o (((0 * 2 + e) * 4 + m) * 4 + n) + (i * uhp_n e m n + j)) = uhp_raw e m n i j
  simp only [uhp_t, h.2, Nat.add_sub_cancel_left, memo_div h.1, memo_mod h.1]
end Mu
end

-- Module Wick
section
noncomputable section
namespace Mu.Wk
open Finset QM
open QM.CI (ann cre basis ann_cre ann_ann cre_cre)
variable {V : ℕ}
def vac : CI.Vec := basis (range 18)
local notation "⟪" x ", " y "⟫" => CI.dot (18 + V) x y
theorem av (a) : ann (18 + a) vac = 0 := by simp [vac, CI.ann_basis]
theorem cv {i} (h : i < 18) : cre i vac = 0 := by simp [vac, CI.cre_basis, h]
theorem vv : ⟪vac, vac⟫ = 1 := by rw [vac, CI.dot_basis (by simp)]; simp [basis]
theorem dc {p} (h : p < 18 + V) (u v) : ⟪cre p u, v⟫ = ⟪u, ann p v⟫ := CI.dot_cre h u v
theorem da {p} (h : p < 18 + V) (u v) : ⟪ann p u, v⟫ = ⟪u, cre p v⟫ := by rw [CI.dot_comm, ← dc h, CI.dot_comm]

/-- Sums that create a particle, or a hole. -/
def PP (V : ℕ) (f : ℕ → CI.Vec) : CI.Vec := ∑ a ∈ range V, cre (18 + a) (f a)
def HH (f : ℕ → CI.Vec) : CI.Vec := ∑ i ∈ range 18, ann i (f i)
section
variable {a i : ℕ} (f g : ℕ → CI.Vec)
theorem aP (h : a < V) : ann (18 + a) (PP V f) = f a - PP V fun b => ann (18 + a) (f b) := by simp [PP, ann_cre, h]
theorem aH : ann (18 + a) (HH f) = -HH fun b => ann (18 + a) (f b) := by simp [HH, ann_ann (18 + a)]
theorem cP : cre i (PP V f) = -PP V fun b => cre i (f b) := by simp [PP, cre_cre i]
theorem cH (h : i < 18) : cre i (HH f) = f i - HH fun b => cre i (f b) := by simp [HH, ann_cre, h]
theorem dP (v) : ⟪PP V f, v⟫ = ∑ a ∈ range V, ⟪f a, ann (18 + a) v⟫ := by rw [PP, map_sum, LinearMap.sum_apply]; /-> ⊢ ∑ d ∈ range V, ((CI.dot (18 + V)) ((cre (18 + d)) (f d))) v = … -/ exact rsum fun a h => dc (by omega) _ _
theorem dH (v) : ⟪HH f, v⟫ = ∑ a ∈ range 18, ⟪f a, cre a v⟫ := by rw [HH, map_sum, LinearMap.sum_apply]; /-> ⊢ ∑ d ∈ range 18, ((CI.dot (18 + V)) ((ann d) (f d))) v = ∑ a ∈ range 18, ((CI.dot (18 + V)) (f a)) ((cre a) v) -/ exact rsum fun a h => da (by omega) _ _
theorem P0 : PP V (fun _ => 0) = 0 := by simp [PP]
theorem H0 : HH (fun _ => 0) = 0 := by simp [HH]
theorem Pn : PP V (fun a => -f a) = -PP V f := by simp [PP]
theorem Hn : HH (fun a => -f a) = -HH f := by simp [HH]
theorem Ps (c : ℝ) : PP V (fun a => c • f a) = c • PP V f := by simp [PP, smul_sum]
end

theorem anti2 {n : ℕ} {f : ℕ → ℕ → ℝ} (h : ∀ i < n, ∀ j < n, f i j = f j i) (k : ∀ i, f i i = 0) : ∑ i ∈ range n, ∑ j ∈ range n, f i j = 2 * ∑ i ∈ range n, ∑ j ∈ range i, f i j := by
  induction n with
  | zero => simp
  | succ n ih =>
    simp only [sum_range_succ, sum_add_distrib, k, ih fun i _ j _ => h i (by omega) j (by omega)]
    rw [rsum (f := fun i => f i n) fun i _ => h i (by omega) n (by omega)]; ring
def Q4 (a b c d : ℕ) (f : ℕ → ℕ → ℕ → ℕ → ℝ) : ℝ := ∑ p ∈ range a, ∑ q ∈ range b, ∑ r ∈ range c, ∑ s ∈ range d, f p q r s
theorem Q4_congr {a b c d : ℕ} {f g : ℕ → ℕ → ℕ → ℕ → ℝ} (h : ∀ p < a, ∀ q < b, ∀ r < c, ∀ s < d, f p q r s = g p q r s) : Q4 a b c d f = Q4 a b c d g :=
  rsum fun p a => rsum fun q b => rsum fun r c => rsum fun s d => h p a q b r c s d
theorem Q4_tr (a b c d f) : Q4 a b c d f = Q4 c d a b fun r s p q => f p q r s := by
  simpa only [sum_product, Q4] using sum_comm (s := range a ×ˢ range b) (t := range c ×ˢ range d) (f := fun x y => f x.1 x.2 y.1 y.2)
theorem split2 {f : ℕ → ℕ → ℝ} (h : ∀ i < 18 + V, ∀ j < 18 + V, f i j = f j i) : ∑ p ∈ range (18 + V), ∑ q ∈ range (18 + V), f p q =
    ∑ p ∈ range 18, ∑ q ∈ range 18, f p q + 2 * ∑ p ∈ range V, ∑ q ∈ range 18, f (18 + p) q + ∑ p ∈ range V, ∑ q ∈ range V, f (18 + p) (18 + q) := by
  simp only [sum_range_add, sum_add_distrib]
  --> ⊢ ∑ x ∈ range 18, ∑ q ∈ range 18, f x q + ∑ x ∈ range V, ∑ q ∈ range 18, f (18 + x) q + (∑ x ∈ range 18, ∑ x_1 ∈ range V, f x (18 + x_1) + ∑ x ∈ range V, ∑ x_1 ∈ range V, f (18 + x) (18 + x_1)) = ∑ x ∈ range 18, ∑ q ∈ range 18, f x q + 2 * ∑ x ∈ range V, ∑ q ∈ range 18, f (18 + x) q + ∑ x ∈ range V, ∑ x_1 ∈ range V, f (18 + x) (18 + x_1)
  rw [sum_comm (s := range 18) (t := range V), rsum (n := V) (f := fun a => ∑ i ∈ range 18, f i (18 + a)) fun a _ => rsum fun i _ => h i (by omega) _ (by omega)]; /-> ⊢ … + (∑ i ∈ range V, ∑ i_1 ∈ range 18, f (18 + i) i_1 + …) = … -/ ring

variable (t : ℕ → ℕ → ℕ → ℕ → ℝ)
def h1 (i a b : ℕ) := HH fun j => t i j a b • vac
def h2 (a b : ℕ) := HH fun i => h1 t i a b
def cid (V : ℕ) : CI.Vec := vac + (1 / 4 : ℝ) • PP V fun a => PP V fun b => h2 t a b

set_option maxHeartbeats 1000000 in
theorem cid_energy (t1 : ∀ i j a b, t i j a b = -t j i a b) (t2 : ∀ i j a b, t i j a b = -t i j b a) (h : ℕ → ℕ → ℝ) (G : ℕ → ℕ → ℕ → ℕ → ℝ)
    (G1 : ∀ p r q s, G p r q s = -G p r s q) (G2 : ∀ p < 18 + V, ∀ r < 18 + V, ∀ q < 18 + V, ∀ s < 18 + V, G p r q s = G q s p r)
    (f : ℕ → ℕ → ℝ) (hf : ∀ p q, f p q = h p q + ∑ i ∈ range 18, G p i q i) :
    ⟪cid t V, cid t V⟫ = 1 + Q4 18 18 V V (fun i j a b => t i j a b * t i j a b) / 4 ∧
    (∑ p ∈ range (18 + V), ∑ q ∈ range (18 + V), h p q * ⟪ann p (cid t V), ann q (cid t V)⟫) +
      Q4 (18 + V) (18 + V) (18 + V) (18 + V) (fun p r q s => G p r q s * ⟪ann r (ann p (cid t V)), ann s (ann q (cid t V))⟫) / 4 =
    (∑ i ∈ range 18, (h i i + f i i) / 2) * ⟪cid t V, cid t V⟫ +
      (∑ a ∈ range V, ∑ c ∈ range V, f (18 + a) (18 + c) * ((∑ i ∈ range 18, ∑ j ∈ range 18, ∑ b ∈ range V, t i j a b * t i j c b) / 2)) -
      (∑ k ∈ range 18, ∑ i ∈ range 18, f k i * ((∑ j ∈ range 18, ∑ a ∈ range V, ∑ b ∈ range V, t i j a b * t k j a b) / 2)) -
      Q4 V V 18 18 (fun a b i j => G (18 + a) (18 + b) i j * t i j a b) / 2 +
      Q4 V V V V (fun a b c d => G (18 + a) (18 + b) (18 + c) (18 + d) * ((∑ i ∈ range 18, ∑ j ∈ range 18, t i j a b * t i j c d) / 2)) / 4 +
      Q4 18 18 18 18 (fun i j k l => G i j k l * ((∑ a ∈ range V, ∑ b ∈ range V, t i j a b * t k l a b) / 2)) / 4 -
      Q4 V 18 V 18 (fun a k c i => G (18 + a) k (18 + c) i * ∑ j ∈ range 18, ∑ b ∈ range V, t i j a b * t k j c b) := by
  have a1 (c i a b) : ann (18 + c) (h1 t i a b) = 0 := by simp [h1, aH, av, H0]
  have a2 (c a b) : ann (18 + c) (h2 t a b) = 0 := by simp [h2, aH, a1, H0]
  have c1 {j} (hj : j < 18) (i a b) : cre j (h1 t i a b) = t i j a b • vac := by simp [h1, cH _ hj, cv hj, H0]
  have c2 {i} (hi : i < 18) (a b) : cre i (h2 t a b) = (2 : ℝ) • h1 t i a b := by
    rw [h2, cH _ hi, funext fun j => (c1 hi j a b).trans (by rw [t1, neg_smul]), Hn, ← h1]; /-> ⊢ h1 t i a b - -h1 t i a b = 2 • h1 t i a b -/ module
  have s1 (i a b) : h1 t i a b = -h1 t i b a := by rw [h1, h1, ← Hn]; congr 1; ext1; /-> ⊢ t i x✝ a b • vac = -(t i x✝ b a • vac) -/ rw [t2, neg_smul]
  have s2 (a b) : h2 t a b = -h2 t b a := by rw [h2, h2, ← Hn]; congr 1; ext1; /-> ⊢ h1 t x✝ a b = -h1 t x✝ b a -/ exact s1 ..
  have p1 {a} (ha : a < V) {F : ℕ → CI.Vec} (z : ∀ c b, ann (18 + c) (F b) = 0) : ann (18 + a) (PP V F) = F a := by simp [aP _ ha, z, P0]
  have p2 {a} (ha : a < V) {F : ℕ → ℕ → CI.Vec} (z : ∀ c a b, ann (18 + c) (F a b) = 0) (s : ∀ a b, F a b = -F b a) : ann (18 + a) (PP V fun a => PP V fun b => F a b) = (2 : ℝ) • PP V (F a) := by
    rw [aP _ ha, funext fun b => (p1 ha fun c => z c b).trans (s b a), Pn]; /-> ⊢ (PP V fun b => F a b) - -PP V (F a) = 2 • PP V (F a) -/ module
  set v := cid t V with hv
  --> ⊢ ((CI.dot (18 + V)) v) v = … ∧ ∑ p ∈ range (18 + V), ∑ q ∈ range (18 + V), h p q * ((CI.dot (18 + V)) ((ann p) v)) ((ann q) v) + (Q4 (18 + V) (18 + V) (18 + V) (18 + V) fun p r q s => G p r q s * ((CI.dot (18 + V)) ((ann r) ((ann p) v))) ((ann s) ((ann q) v))) / 4 = … * ((CI.dot (18 + V)) v) v + … - … - … + … + … - …
  have vA {a} (ha : a < V) : ann (18 + a) v = (1 / 2 : ℝ) • PP V (h2 t a) := by rw [hv, cid, map_add, map_smul, av, p2 ha a2 s2]; /-> ⊢ 0 + (1 / 4) • 2 • PP V (h2 t a) = (1 / 2) • PP V (h2 t a) -/ module
  have vI {i} (hi : i < 18) : cre i v = (1 / 2 : ℝ) • PP V fun a => PP V fun b => h1 t i a b := by
    simp only [hv, cid, map_add, map_smul, cv hi, cP, Pn, c2 hi, Ps]; /-> ⊢ 0 + (1 / 4) • - -(2 • PP V fun a => PP V (h1 t i a)) = (1 / 2) • PP V fun a => PP V fun b => h1 t i a b -/ module
  have vAB {a b} (ha : a < V) (hb : b < V) : ann (18 + b) (ann (18 + a) v) = (1 / 2 : ℝ) • h2 t a b := by rw [vA ha, map_smul, p1 hb fun c => a2 c a]
  have vAI {a i} (ha : a < V) (hi : i < 18) : cre i (ann (18 + a) v) = -PP V (h1 t i a) := by simp only [vA ha, map_smul, cP, c2 hi, Ps]; /-> ⊢ (1 / 2) • -(2 • PP V (h1 t i a)) = -PP V (h1 t i a) -/ module
  have vIJ {i j} (hi : i < 18) (hj : j < 18) : cre j (cre i v) = (1 / 2 : ℝ) • PP V fun a => PP V fun b => t i j a b • vac := by simp only [vI hi, map_smul, cP, Pn, c1 hj, neg_neg]
  have sm (c d : ℝ) (x y) : ⟪c • x, d • y⟫ = c * d * ⟪x, y⟫ := by simp; /-> ⊢ d * (c * ((CI.dot (18 + V)) x) y) = c * d * ((CI.dot (18 + V)) x) y -/ ring
  have d1 (i a b k c d) : ⟪h1 t i a b, h1 t k c d⟫ = ∑ j ∈ range 18, t i j a b * t k j c d := (dH ..).trans (rsum fun j hj => by rw [c1 hj, sm, vv, mul_one])
  have d2 (a b c d) : ⟪h2 t a b, h2 t c d⟫ = 2 * ∑ i ∈ range 18, ∑ j ∈ range 18, t i j a b * t i j c d := by
    rw [mul_sum]; /-> ⊢ ((CI.dot (18 + V)) (h2 t a b)) (h2 t c d) = ∑ i ∈ range 18, 2 * ∑ j ∈ range 18, t i j a b * t i j c d -/ exact (dH ..).trans (rsum fun j hj => by rw [c2 hj, map_smul, d1]; /-> j : ℕ;  hj : j < 18  ⊢ 2 • ∑ j_1 ∈ range 18, t j j_1 a b * t j j_1 c d = 2 * ∑ j_1 ∈ range 18, t j j_1 a b * t j j_1 c d -/ rfl)
  have dP1 (F) {K : ℕ → CI.Vec} (z : ∀ c b, ann (18 + c) (K b) = 0) : ⟪PP V F, PP V K⟫ = ∑ b ∈ range V, ⟪F b, K b⟫ := (dP ..).trans (rsum fun b hb => by rw [p1 hb z])
  have dP2 (F : ℕ → ℕ → CI.Vec) {K : ℕ → ℕ → CI.Vec} (z : ∀ c a b, ann (18 + c) (K a b) = 0) (s : ∀ a b, K a b = -K b a) :
      ⟪PP V fun a => PP V fun b => F a b, PP V fun a => PP V fun b => K a b⟫ = 2 * ∑ a ∈ range V, ∑ b ∈ range V, ⟪F a b, K a b⟫ := by
    rw [mul_sum]; /-> ⊢ … = ∑ i ∈ range V, 2 * ∑ b ∈ range V, ((CI.dot (18 + V)) (F i b)) (K i b) -/ exact (dP ..).trans (rsum fun a ha => by rw [p2 ha z s, map_smul, dP1 _ fun c => z c a]; /-> a : ℕ;  ha : a < V  ⊢ 2 • ∑ b ∈ range V, ((CI.dot (18 + V)) (F a b)) (K a b) = 2 * ∑ b ∈ range V, ((CI.dot (18 + V)) (F a b)) (K a b) -/ rfl)
  have Pv (F) : ⟪PP V F, vac⟫ = 0 := by simp [dP, av]
  have N : ⟪v, v⟫ = 1 + Q4 18 18 V V (fun i j a b => t i j a b * t i j a b) / 4 := by
    rw [Q4_tr]; simp only [hv, cid, map_add, map_smul, LinearMap.add_apply, LinearMap.smul_apply, vv, Pv, CI.dot_comm vac (PP _ _), dP2 _ a2 s2, d2, ← mul_sum, Q4, smul_eq_mul]; /-> ⊢ 1 + 1 / 4 * 0 + 1 / 4 * (0 + 1 / 4 * (2 * (2 * ∑ i ∈ range V, ∑ i_1 ∈ range V, ∑ i_2 ∈ range 18, ∑ j ∈ range 18, t i_2 j i i_1 * t i_2 j i i_1))) = 1 + (∑ x ∈ range V, ∑ x_1 ∈ range V, ∑ x_2 ∈ range 18, ∑ x_3 ∈ range 18, t x_2 x_3 x x_1 * t x_2 x_3 x x_1) / 4 -/ ring
  have v1 : ⟪vac, v⟫ = 1 := by rw [hv, CI.dot_comm]; /-> ⊢ ((CI.dot (18 + V)) (cid t V)) vac = 1 -/ simp [cid, vv, Pv]
  refine ⟨N, ?_⟩; clear N hv; clear_value v
  let ρv (a c : ℕ) := (∑ i ∈ range 18, ∑ j ∈ range 18, ∑ b ∈ range V, t i j a b * t i j c b) / 2
  let ρo (i k : ℕ) := (∑ j ∈ range 18, ∑ a ∈ range V, ∑ b ∈ range V, t i j a b * t k j a b) / 2
  have rv {a c} (ha : a < V) (hc : c < V) : ⟪ann (18 + a) v, ann (18 + c) v⟫ = ρv a c := by
    rw [vA ha, vA hc, sm, dP1 _ fun x => a2 x c]; simp only [d2, ← mul_sum, ρv, sum_comm (s := range V) (t := range 18)]; /-> ⊢ 1 / 2 * (1 / 2) * (2 * ∑ x ∈ range 18, ∑ y ∈ range 18, ∑ x_1 ∈ range V, t x y a x_1 * t x y c x_1) = (∑ i ∈ range 18, ∑ j ∈ range 18, ∑ b ∈ range V, t i j a b * t i j c b) / 2 -/ ring
  have ro {i k} (hi : i < 18) (hk : k < 18) : ⟪cre i v, cre k v⟫ = ρo i k := by
    rw [vI hi, vI hk, sm, dP2 _ (fun c => a1 c k) (s1 k)]; simp only [d1, ρo, sum_comm (s := range V) (t := range 18)]; /-> ⊢ 1 / 2 * (1 / 2) * (2 * ∑ y ∈ range 18, ∑ x ∈ range V, ∑ x_1 ∈ range V, t i y x x_1 * t k y x x_1) = (∑ j ∈ range 18, ∑ a ∈ range V, ∑ b ∈ range V, t i j a b * t k j a b) / 2 -/ ring
  have rm {a i} (ha : a < V) (hi : i < 18) : ⟪ann (18 + a) v, ann i v⟫ = 0 := by
    rw [← dc (by omega), vAI ha hi, map_neg, LinearMap.neg_apply, dP, neg_eq_zero]
    --> ⊢ ∑ a_1 ∈ range V, ((CI.dot (18 + V)) (h1 t i a a_1)) ((ann (18 + a_1)) v) = 0
    exact sum_eq_zero fun b hb => by rw [vA (mem_range.1 hb), CI.dot_comm]; /-> b : ℕ;  hb : b ∈ range V  ⊢ ((CI.dot (18 + V)) ((1 / 2) • PP V (h2 t b))) (h1 t i a b) = 0 -/ simp [dP, a1]
  have oo {i k} (hi : i < 18) (hk : k < 18) (x y) : ⟪ann i x, ann k y⟫ = (if i = k then 1 else 0) * ⟪x, y⟫ - ⟪cre k x, cre i y⟫ := by
    rw [dc (p := k) (by omega), ann_cre, map_sub, ← da (p := i) (by omega)]; simp only [eq_comm (a := k)]; /-> ⊢ … = … - (((CI.dot (18 + V)) x) (if i = k then y else 0) - ((CI.dot (18 + V)) ((ann i) x)) ((ann k) y)) -/ split_ifs <;> simp
  let Γ (p r q s : ℕ) := ⟪ann r (ann p v), ann s (ann q v)⟫
  have G3 {p r q s} (hp : p < 18 + V) (hr : r < 18 + V) (hq : q < 18 + V) (hs : s < 18 + V) : G p r q s = -G r p q s := by rw [G2 p hp r hr q hq s hs, G1, G2 q hq s hs r hr p hp]
  let X (p r q s : ℕ) := G p r q s * Γ p r q s
  have Xt {p r q s} (hp : p < 18 + V) (hr : r < 18 + V) (hq : q < 18 + V) (hs : s < 18 + V) : X p r q s = X q s p r := by simp only [X, Γ]; /-> ⊢ G p r q s * ((CI.dot (18 + V)) ((ann r) ((ann p) v))) ((ann s) ((ann q) v)) = G q s p r * ((CI.dot (18 + V)) ((ann s) ((ann q) v))) ((ann r) ((ann p) v)) -/ rw [G2 p hp r hr q hq s hs, CI.dot_comm]
  have sp : Q4 (18 + V) (18 + V) (18 + V) (18 + V) X = Q4 18 18 18 18 X + 4 * Q4 V 18 18 18 (fun a => X (18 + a)) + 2 * Q4 V V 18 18 (fun a b => X (18 + a) (18 + b)) +
      4 * Q4 V 18 V 18 (fun a k c => X (18 + a) k (18 + c)) + 4 * Q4 V V V 18 (fun a b c => X (18 + a) (18 + b) (18 + c)) + Q4 V V V V (fun a b c d => X (18 + a) (18 + b) (18 + c) (18 + d)) := by
    have e1 : Q4 18 18 V 18 (fun i j a => X i j (18 + a)) = Q4 V 18 18 18 (fun a => X (18 + a)) := (Q4_tr ..).trans (Q4_congr fun _ _ _ _ _ _ _ _ => by apply Xt <;> omega)
    have e2 : Q4 18 18 V V (fun i j a b => X i j (18 + a) (18 + b)) = Q4 V V 18 18 (fun a b => X (18 + a) (18 + b)) := (Q4_tr ..).trans (Q4_congr fun _ _ _ _ _ _ _ _ => by apply Xt <;> omega)
    have e3 : Q4 V 18 V V (fun c j a b => X (18 + c) j (18 + a) (18 + b)) = Q4 V V V 18 (fun a b c => X (18 + a) (18 + b) (18 + c)) := (Q4_tr ..).trans (Q4_congr fun _ _ _ _ _ _ _ _ => by apply Xt <;> omega)
    rw [Q4, split2 fun p hp r hr => rsum fun q hq => rsum fun s hs => by simp only [X, Γ]; rw [G3 hp hr hq hs, ann_ann r p]; /-> p : ℕ;  hp : p < 18 + V;  r : ℕ;  hr : r < 18 + V;  q : ℕ;  hq : q < 18 + V;  s : ℕ;  hs : s < 18 + V  ⊢ -G r p q s * ((CI.dot (18 + V)) (-(ann p) ((ann r) v))) ((ann s) ((ann q) v)) = G r p q s * ((CI.dot (18 + V)) ((ann p) ((ann r) v))) ((ann s) ((ann q) v)) -/ simp]
    --> ⊢ ∑ p ∈ range 18, ∑ q ∈ range 18, ∑ i ∈ range (18 + V), ∑ i_1 ∈ range (18 + V), X p q i i_1 + 2 * ∑ p ∈ range V, ∑ q ∈ range 18, ∑ i ∈ range (18 + V), ∑ i_1 ∈ range (18 + V), X (18 + p) q i i_1 + ∑ p ∈ range V, ∑ q ∈ range V, ∑ i ∈ range (18 + V), ∑ i_1 ∈ range (18 + V), X (18 + p) (18 + q) i i_1 = …
    have (p r : ℕ) := split2 (V := V) (f := X p r) fun q _ s _ => by simp only [X, Γ]; rw [G1, ann_ann s q]; /-> p r q : ℕ;  x✝¹ : q < 18 + V;  s : ℕ;  x✝ : s < 18 + V  ⊢ -G p r s q * ((CI.dot (18 + V)) ((ann r) ((ann p) v))) (-(ann q) ((ann s) v)) = G p r s q * ((CI.dot (18 + V)) ((ann r) ((ann p) v))) ((ann q) ((ann s) v)) -/ simp
    --> this : ∀ (p r : ℕ), ∑ p_1 ∈ range (18 + V), ∑ q ∈ range (18 + V), X p r p_1 q = ∑ p_1 ∈ range 18, ∑ q ∈ range 18, X p r p_1 q + 2 * ∑ p_1 ∈ range V, ∑ q ∈ range 18, X p r (18 + p_1) q + ∑ p_1 ∈ range V, ∑ q ∈ range V, X p r (18 + p_1) (18 + q)
    simp only [this, sum_add_distrib, ← mul_sum, Q4] at e1 e2 e3 ⊢; linarith
  have Z (a b c d) : Q4 a b c d (fun _ _ _ _ => 0) = 0 := by simp [Q4]
  --> Z : ∀ (a b c d : ℕ), (Q4 a b c d fun x x_1 x_2 x_3 => 0) = 0  ⊢ (long)
  have z1 : Q4 V 18 18 18 (fun a => X (18 + a)) = 0 := Eq.trans (Q4_congr fun a ha k hk i hi j hj => by
    --> a : ℕ;  ha : a < V;  k : ℕ;  hk : k < 18;  i : ℕ;  hi : i < 18;  j : ℕ;  hj : j < 18
    --> ⊢ X (18 + a) k i j = 0
    refine mul_eq_zero_of_right _ ?_
    --> ⊢ Γ (18 + a) k i j = 0
    have : cre k (ann i v) = (if i = k then v else 0) - ann i (cre k v) := by rw [ann_cre]; /-> ⊢ (cre k) ((ann i) v) = (if i = k then v else 0) - ((if i = k then v else 0) - (cre k) ((ann i) v)) -/ abel
    have e : ⟪cre j (ann (18 + a) v), v⟫ = 0 := by rw [dc (by omega), rm ha hj]
    have e' : ⟪cre j (ann (18 + a) v), ann i (cre k v)⟫ = 0 := by
      rw [← dc (by omega), vAI ha hj, map_neg, cP, neg_neg, dP]
      --> ⊢ ∑ a_1 ∈ range V, ((CI.dot (18 + V)) ((cre i) (h1 t j a a_1))) ((ann (18 + a_1)) ((cre k) v)) = 0
      exact sum_eq_zero fun b hb => by rw [c1 hi, vI hk, map_smul (ann _), p2 (mem_range.1 hb) (fun c => a1 c k) (s1 k), CI.dot_comm]; /-> b : ℕ;  hb : b ∈ range V  ⊢ ((CI.dot (18 + V)) ((1 / 2) • 2 • PP V (h1 t k b))) (t j i a b • vac) = 0 -/ simp [Pv]
    simp only [Γ]; rw [oo hk hj, rm ha hi, this, map_sub, e']; split_ifs <;> simp [e]) (Z ..)
  have z2 : Q4 V V V 18 (fun a b c => X (18 + a) (18 + b) (18 + c)) = 0 := Eq.trans (Q4_congr fun a ha b hb c hc i hi => by
    --> a : ℕ;  ha : a < V;  b : ℕ;  hb : b < V;  c : ℕ;  hc : c < V;  i : ℕ;  hi : i < 18
    --> ⊢ X (18 + a) (18 + b) (18 + c) i = 0
    refine mul_eq_zero_of_right _ ?_
    --> ⊢ Γ (18 + a) (18 + b) (18 + c) i = 0
    simp only [Γ]; rw [← dc (by omega), vAB ha hb, vA hc, map_smul (cre _), c2 hi, CI.dot_comm]; simp [dP, a1]) (Z ..)
  have z3 : Q4 V V 18 18 (fun a b => X (18 + a) (18 + b)) = -Q4 V V 18 18 (fun a b i j => G (18 + a) (18 + b) i j * t i j a b) := by
    simp only [Q4, ← sum_neg_distrib]; refine Q4_congr fun a ha b hb i hi j hj => ?_
    --> a : ℕ;  ha : a < V;  b : ℕ;  hb : b < V;  i : ℕ;  hi : i < 18;  j : ℕ;  hj : j < 18
    --> ⊢ X (18 + a) (18 + b) i j = -(G (18 + a) (18 + b) i j * t i j a b)
    simp only [X, Γ]; rw [← dc (by omega), ← dc (by omega), vAB ha hb, t1]; /-> ⊢ G (18 + a) (18 + b) i j * ((CI.dot (18 + V)) ((cre i) ((cre j) ((1 / 2) • h2 t a b)))) v = -(G (18 + a) (18 + b) i j * -t j i a b) -/ simp [c2 hj, c1 hi, v1]
  have z4 : Q4 V V V V (fun a b c d => X (18 + a) (18 + b) (18 + c) (18 + d)) =
      Q4 V V V V (fun a b c d => G (18 + a) (18 + b) (18 + c) (18 + d) * ((∑ i ∈ range 18, ∑ j ∈ range 18, t i j a b * t i j c d) / 2)) :=
    Q4_congr fun a ha b hb c hc d hd => by simp only [X, Γ]; rw [vAB ha hb, vAB hc hd, sm, d2]; /-> a : ℕ;  ha : a < V;  b : ℕ;  hb : b < V;  c : ℕ;  hc : c < V;  d : ℕ;  hd : d < V  ⊢ … * (1 / 2 * (1 / 2) * (2 * ∑ i ∈ range 18, …)) = G (18 + a) (18 + b) (18 + c) (18 + d) * ((∑ i ∈ range 18, ∑ j ∈ range 18, t i j a b * t i j c d) / 2) -/ ring
  have z5 : Q4 V 18 V 18 (fun a k c => X (18 + a) k (18 + c)) = (∑ a ∈ range V, ∑ c ∈ range V, (∑ i ∈ range 18, G (18 + a) i (18 + c) i) * ρv a c) -
      Q4 V 18 V 18 (fun a k c i => G (18 + a) k (18 + c) i * ∑ j ∈ range 18, ∑ b ∈ range V, t i j a b * t k j c b) := by
    simp only [sum_mul, Q4]; rw [← sum_sub_distrib]; refine rsum fun a ha => ?_
    --> a : ℕ;  ha : a < V
    --> ⊢ ∑ x ∈ range 18, ∑ x_1 ∈ range V, ∑ x_2 ∈ range 18, X (18 + a) x (18 + x_1) x_2 = ∑ x ∈ range V, ∑ i ∈ range 18, G (18 + a) i (18 + x) i * ρv a x - ∑ x ∈ range 18, ∑ x_1 ∈ range V, ∑ x_2 ∈ range 18, G (18 + a) x (18 + x_1) x_2 * ∑ j ∈ range 18, ∑ b ∈ range V, t x_2 j a b * t x j x_1 b
    rw [sum_comm (s := range V), ← sum_sub_distrib]; refine rsum fun k hk => ?_
    --> k : ℕ;  hk : k < 18
    --> ⊢ ∑ x ∈ range V, ∑ x_1 ∈ range 18, X (18 + a) k (18 + x) x_1 = ∑ x ∈ range V, G (18 + a) k (18 + x) k * ρv a x - ∑ x ∈ range V, ∑ x_1 ∈ range 18, G (18 + a) k (18 + x) x_1 * ∑ j ∈ range 18, ∑ b ∈ range V, t x_1 j a b * t k j x b
    rw [← sum_sub_distrib]; refine rsum fun c hc => ?_
    --> c : ℕ;  hc : c < V
    --> ⊢ ∑ x ∈ range 18, X (18 + a) k (18 + c) x = G (18 + a) k (18 + c) k * ρv a c - ∑ x ∈ range 18, G (18 + a) k (18 + c) x * ∑ j ∈ range 18, ∑ b ∈ range V, t x j a b * t k j c b
    rw [← sum_ite_eq_of_mem _ k (fun i => G (18 + a) k (18 + c) i * ρv a c) (mem_range.2 hk), ← sum_sub_distrib]; refine rsum fun i hi => ?_
    --> i : ℕ;  hi : i < 18
    --> ⊢ X (18 + a) k (18 + c) i = (if k = i then G (18 + a) k (18 + c) i * ρv a c else 0) - G (18 + a) k (18 + c) i * ∑ j ∈ range 18, ∑ b ∈ range V, t i j a b * t k j c b
    simp only [X, Γ]; rw [oo hk hi, rv ha hc, vAI ha hi, vAI hc hk, sum_comm]
    --> ⊢ G (18 + a) k (18 + c) i * ((if k = i then 1 else 0) * ρv a c - ((CI.dot (18 + V)) (-PP V (h1 t i a))) (-PP V (h1 t k c))) = … - G (18 + a) k (18 + c) i * ∑ y ∈ range V, ∑ x ∈ range 18, t i x a y * t k x c y
    simp only [map_neg, LinearMap.neg_apply, neg_neg, dP1 _ fun x => a1 x k c, d1]; /-> ⊢ G (18 + a) k (18 + c) i * ((if k = i then 1 else 0) * ρv a c - ∑ x ∈ range V, ∑ j ∈ range 18, t i j a x * t k j c x) = … - G (18 + a) k (18 + c) i * ∑ x ∈ range V, ∑ j ∈ range 18, t i j a x * t k j c x -/ split_ifs <;> ring
  have z6 : Q4 18 18 18 18 X = 2 * ((∑ i ∈ range 18, ∑ j ∈ range 18, G i j i j) * ⟪v, v⟫) - 4 * (∑ k ∈ range 18, ∑ i ∈ range 18, (∑ j ∈ range 18, G k j i j) * ρo i k) +
      Q4 18 18 18 18 (fun i j k l => G i j k l * ((∑ a ∈ range V, ∑ b ∈ range V, t i j a b * t k l a b) / 2)) := by
    let Y (i j k l : ℕ) := if j = l then G i j k l * ((if i = k then ⟪v, v⟫ / 2 else 0) - ρo k i) else 0
    have y : Q4 18 18 18 18 Y = (∑ i ∈ range 18, ∑ j ∈ range 18, G i j i j) * (⟪v, v⟫ / 2) - ∑ k ∈ range 18, ∑ i ∈ range 18, (∑ j ∈ range 18, G k j i j) * ρo i k := by
      simp only [sum_mul]; rw [← sum_sub_distrib]; refine rsum fun i hi => ?_
      --> i : ℕ;  hi : i < 18
      --> ⊢ ∑ q ∈ range 18, ∑ r ∈ range 18, ∑ s ∈ range 18, Y i q r s = ∑ i_1 ∈ range 18, G i i_1 i i_1 * (((CI.dot (18 + V)) v) v / 2) - ∑ x ∈ range 18, ∑ i_1 ∈ range 18, G i i_1 x i_1 * ρo x i
      rw [sum_comm (f := fun k j => G i j k j * ρo k i), ← sum_sub_distrib]; /-> ⊢ … = ∑ x ∈ range 18, (G i x i x * (((CI.dot (18 + V)) v) v / 2) - ∑ x_1 ∈ range 18, G i x x_1 x * ρo x_1 i) -/ exact rsum fun j hj => by simp [Y, hj, hi, mul_sub]
    have y1 (F) : Q4 18 18 18 18 F = Q4 18 18 18 18 fun i j k l => F j i k l := sum_comm
    have y2 (F) : Q4 18 18 18 18 F = Q4 18 18 18 18 fun i j k l => F i j l k := rsum fun _ _ => rsum fun _ _ => sum_comm
    have : Q4 18 18 18 18 X = Q4 18 18 18 18 Y + Q4 18 18 18 18 (fun i j k l => Y j i k l) + Q4 18 18 18 18 (fun i j k l => Y i j l k) + Q4 18 18 18 18 (fun i j k l => Y j i l k) +
        Q4 18 18 18 18 (fun i j k l => G i j k l * ((∑ a ∈ range V, ∑ b ∈ range V, t i j a b * t k l a b) / 2)) := by
      simp only [Q4, ← sum_add_distrib]; refine Q4_congr fun i hi j hj k hk l hl => ?_
      --> i : ℕ;  hi : i < 18;  j : ℕ;  hj : j < 18;  k : ℕ;  hk : k < 18;  l : ℕ;  hl : l < 18
      --> ⊢ X i j k l = Y i j k l + Y j i k l + Y i j l k + Y j i l k + …
      have ca (k i x) : cre k (ann i x) = (if i = k then 1 else 0 : ℝ) • x - ann i (cre k x) := by rw [ann_cre]; /-> ⊢ (cre k) ((ann i) x) = (if i = k then 1 else 0) • x - ((if i = k then x else 0) - (cre k) ((ann i) x)) -/ split_ifs <;> simp
      have e : ⟪cre k (cre l v), cre i (cre j v)⟫ = (∑ a ∈ range V, ∑ b ∈ range V, t i j a b * t k l a b) / 2 := by
        rw [vIJ hl hk, vIJ hj hi, sm, dP2 _ (by simp [av]) fun a b => by rw [t2, neg_smul]]
        --> ⊢ 1 / 2 * (1 / 2) * (2 * ∑ a ∈ range V, ∑ b ∈ range V, ((CI.dot (18 + V)) (t l k a b • vac)) (t j i a b • vac)) = …
        simp only [sm, vv, t1 l k, t1 j i, neg_mul_neg, mul_one, mul_comm (t k l _ _)]; /-> ⊢ 1 / 2 * (1 / 2) * (2 * ∑ x ∈ range V, ∑ x_1 ∈ range V, t i j x x_1 * t k l x x_1) = … -/ ring
      simp only [X, Γ, Y]; rw [oo hj hl, oo hi hk, ro hk hi, ca l i, ca j k]
      simp only [map_sub, map_smul, LinearMap.sub_apply, LinearMap.smul_apply, smul_eq_mul]
      rw [oo hi hk, e, da (p := i) (by omega), ← dc (p := k) (by omega), ro hl hi, ro hk hj, ro hl hj, G1 i j l k, G1 j i l k, G3 (p := j) (r := i)]; any_goals omega
      simp only [eq_comm (a := k) (b := j)]; split_ifs <;> ring
    linarith [y1 Y, y2 Y, y1 fun i j k l => Y i j l k]
  have one : (∑ p ∈ range (18 + V), ∑ q ∈ range (18 + V), h p q * ⟪ann p v, ann q v⟫) =
      ∑ k ∈ range 18, (h k k * ⟪v, v⟫ - ∑ i ∈ range 18, h k i * ρo i k) + ∑ a ∈ range V, ∑ c ∈ range V, h (18 + a) (18 + c) * ρv a c := by
    rw [sum_range_add]; refine congrArg₂ _ (rsum fun k hk => ?_) (rsum fun a ha => ?_) <;> rw [sum_range_add]
    --> k : ℕ;  hk : k < 18
    --> ⊢ ∑ x ∈ range 18, h k x * ((CI.dot (18 + V)) ((ann k) v)) ((ann x) v) + ∑ x ∈ range V, h k (18 + x) * ((CI.dot (18 + V)) ((ann k) v)) ((ann (18 + x)) v) = h k k * ((CI.dot (18 + V)) v) v - ∑ i ∈ range 18, h k i * ρo i k
    · rw [sum_eq_zero (s := range V) fun a ha => by rw [CI.dot_comm, rm (mem_range.1 ha) hk, mul_zero], rsum fun i hi => by rw [oo hk hi, ro hi hk]]; /-> ⊢ ∑ i ∈ range 18, h k i * ((if k = i then 1 else 0) * ((CI.dot (18 + V)) v) v - ρo i k) + 0 = … -/ simp [mul_sub, hk]
    --> a : ℕ;  ha : a < V
    --> ⊢ ∑ x ∈ range 18, h (18 + a) x * ((CI.dot (18 + V)) ((ann (18 + a)) v)) ((ann x) v) + ∑ x ∈ range V, h (18 + a) (18 + x) * ((CI.dot (18 + V)) ((ann (18 + a)) v)) ((ann (18 + x)) v) = …
    · rw [sum_eq_zero (s := range 18) fun i hi => by rw [rm ha (mem_range.1 hi), mul_zero], zero_add]; /-> ⊢ ∑ x ∈ range V, h (18 + a) (18 + x) * ((CI.dot (18 + V)) ((ann (18 + a)) v)) ((ann (18 + x)) v) = ∑ c ∈ range V, h (18 + a) (18 + c) * ρv a c -/ exact rsum fun c hc => by rw [rv ha hc]
  rw [one, sp, z1, z2, z3, z4, z5, z6]
  simp only [hf, add_mul, sum_add_distrib, sum_sub_distrib, ← sum_div, ← sum_mul _ _ ⟪v, v⟫, ρv, ρo]; ring

theorem cid_mem (ht : ∀ i j a b, a % 2 + b % 2 ≠ i % 2 + j % 2 → t i j a b = 0) : cid t V ∈ CI.sector (18 + V) (· % 2) 9 9 := by
  have h0 : vac ∈ CI.sector (18 + V) (· % 2) 9 9 := CI.basis_mem ⟨by simp, by simp, by decide, by decide⟩
  refine add_mem h0 (Submodule.smul_mem _ _ ?_)
  --> ⊢ (PP V fun a => PP V fun b => h2 t a b) ∈ CI.sector (18 + V) (fun x => x % 2) 9 9
  simp only [PP, h2, h1, HH, map_sum, map_smul]
  --> ⊢ ∑ x ∈ range V, ∑ x_1 ∈ range V, ∑ x_2 ∈ range 18, ∑ x_3 ∈ range 18, t x_2 x_3 x x_1 • (cre (18 + x)) ((cre (18 + x_1)) ((ann x_2) ((ann x_3) vac))) ∈ …
  refine sum_mem fun a ha => sum_mem fun b hb => sum_mem fun i hi => sum_mem fun j hj => ?_
  --> a : ℕ;  ha : a ∈ range V;  b : ℕ;  hb : b ∈ range V;  i : ℕ;  hi : i ∈ range 18;  j : ℕ
  --> hj : j ∈ range 18
  --> ⊢ t i j a b • (cre (18 + a)) ((cre (18 + b)) ((ann i) ((ann j) vac))) ∈ CI.sector (18 + V) (fun x => x % 2) 9 9
  rw [mem_range] at ha hb hi hj
  --> ha : a < V;  hb : b < V;  hi : i < 18;  hj : j < 18
  have k (i j) (hi : i < 18) (e1 : a % 2 = i % 2) (e2 : b % 2 = j % 2) : cre (18 + a) (cre (18 + b) (ann i (ann j vac))) ∈ CI.sector (18 + V) (· % 2) 9 9 := by
    have := CI.excite_mem (p := 18 + a) (q := i) (CI.excite_mem (p := 18 + b) (q := j) h0 (by omega) (by omega)) (by omega) (by omega)
    --> this : (cre (18 + a)) ((ann i) ((cre (18 + b)) ((ann j) vac))) ∈ CI.sector (18 + V) (fun x => x % 2) 9 9
    rwa [ann_cre, if_neg (by omega), zero_sub, map_neg, neg_mem_iff] at this
  by_cases e : a % 2 + b % 2 = i % 2 + j % 2; swap; /-> e : ¬a % 2 + b % 2 = i % 2 + j % 2 -/ simp [ht _ _ _ _ e]
  --> e : a % 2 + b % 2 = i % 2 + j % 2
  refine Submodule.smul_mem _ _ ?_
  --> ⊢ (cre (18 + a)) ((cre (18 + b)) ((ann i) ((ann j) vac))) ∈ CI.sector (18 + V) (fun x => x % 2) 9 9
  by_cases e1 : a % 2 = i % 2; /-> e1 : a % 2 = i % 2 -/ exact k i j hi e1 (by omega)
  --> e1 : ¬a % 2 = i % 2
  rw [ann_ann, map_neg, map_neg]; /-> ⊢ -(cre (18 + a)) ((cre (18 + b)) ((ann j) ((ann i) vac))) ∈ CI.sector (18 + V) (fun x => x % 2) 9 9 -/ exact neg_mem (k j i hj (by omega) (by omega))
end Mu.Wk
end
end

-- Module Pot
section
noncomputable section
namespace Mu
open MeasureTheory Finset Numerics QM
def UN' (C : Space) : ℝ := 5 / ‖C - pt 0 (-2.963)‖ + 6 / ‖C - pt 0 (-0.228)‖ + 5 / ‖C - pt 0 2.323‖
def Vel' (C : Space) (x : Config 18) : ℝ := 30 / 2.735 + 25 / 5.286 + 30 / 2.551 + UN' C + ∑ i, (∑ j ∈ Iio i, 1 / ‖x i - x j‖ - UN' (x i) - 1 / ‖x i - C‖)
theorem pot_eq (x : Config 19) : particles.potential x = Vel' (x (Fin.last 18)) fun i => x i.castSucc := by
  have n (a b : ℝ) : ‖pt 0 a - pt 0 b‖ = |a - b| := by simp [EuclideanSpace.norm_eq, Fin.sum_univ_three, Real.sqrt_sq_eq_abs]
  have r : nuclearRepulsion nuclei = 30 / 2.735 + 25 / 5.286 + 30 / 2.551 := by
    simp only [nuclearRepulsion, nuclei, List.map, List.sum_cons, List.sum_nil, ← pt.eq_1, n]; /-> ⊢ 5 * 6 / |-2.963 - -0.228| + (5 * 5 / |-2.963 - 2.323| + 0) + (6 * 5 / |-0.228 - 2.323| + 0 + (0 + 0)) = … -/ norm_num [abs_of_pos]
  have u (q : ℝ) (y : Space) : (nuclei.map fun n => q * n.1 / ‖y - n.2‖).sum = q * UN' y := by
    simp only [nuclei, List.map, List.sum_cons, List.sum_nil, UN', pt]; /-> ⊢ q * 5 / ‖y - !₂[0, 0, -2.963]‖ + (q * 6 / ‖y - !₂[0, 0, -0.228]‖ + (q * 5 / ‖y - !₂[0, 0, 2.323]‖ + 0)) = q * (5 / ‖y - !₂[0, 0, -2.963]‖ + 6 / ‖y - !₂[0, 0, -0.228]‖ + 5 / ‖y - !₂[0, 0, 2.323]‖) -/ ring
  obtain ⟨q, q1, q2, e⟩ : ∃ q : Fin 19 → ℝ, (∀ i : Fin 18, q i.castSucc = -1) ∧ q (Fin.last 18) = 1 ∧ particles.potential x =
      (∑ i, ((∑ j ∈ Iio i, q i * q j / ‖x i - x j‖) + (nuclei.map fun n => q i * n.1 / ‖x i - n.2‖).sum)) + nuclearRepulsion nuclei :=
    ⟨![-1, -1, -1, -1, -1, -1, -1, -1, -1, -1, -1, -1, -1, -1, -1, -1, -1, -1, 1], fun i => by fin_cases i <;> rfl, rfl, rfl⟩
  rw [e, r, Fin.sum_univ_castSucc]
  --> ⊢ ∑ i, (∑ j < i.castSucc, q i.castSucc * q j / ‖x i.castSucc - x j‖ + (List.map (fun n => q i.castSucc * n.1 / ‖x i.castSucc - n.2‖) nuclei).sum) + (∑ j < Fin.last 18, q (Fin.last 18) * q j / ‖x (Fin.last 18) - x j‖ + (List.map (fun n => q (Fin.last 18) * n.1 / ‖x (Fin.last 18) - n.2‖) nuclei).sum) + (30 / 2.735 + 25 / 5.286 + 30 / 2.551) = …
  simp only [u]
  --> ⊢ ∑ x_1, (∑ j < x_1.castSucc, q x_1.castSucc * q j / ‖x x_1.castSucc - x j‖ + q x_1.castSucc * UN' (x x_1.castSucc)) + (… + q (Fin.last 18) * UN' (x (Fin.last 18))) + … = …
  simp only [Fin.Iio_castSucc, Fin.Iio_last_eq_map, sum_map, Fin.coe_castSuccEmb, q1, q2, Vel', norm_sub_rev (x (Fin.last 18)), sum_add_distrib, sum_sub_distrib,
    neg_mul, one_mul, neg_neg, neg_div, sum_neg_distrib]; /-> ⊢ ∑ x_1, ∑ x_2 < x_1, 1 / ‖x x_1.castSucc - x x_2.castSucc‖ + -∑ x_1, UN' (x x_1.castSucc) + (-∑ x_1, 1 / ‖x x_1.castSucc - x (Fin.last 18)‖ + UN' (x (Fin.last 18))) + … = 30 / 2.735 + 25 / 5.286 + 30 / 2.551 + UN' (x (Fin.last 18)) + (∑ x_1, ∑ x_2 < x_1, 1 / ‖x x_1.castSucc - x x_2.castSucc‖ - ∑ x_1, UN' (x x_1.castSucc) - ∑ x_1, 1 / ‖x x_1.castSucc - x (Fin.last 18)‖) -/ ring
theorem mass_eq (i : Fin 18) : particles.mass i.castSucc = 1 := by fin_cases i <;> rfl
theorem mass_last : particles.mass (Fin.last 18) = 206.768283 := rfl
theorem kin_eq (ψ : Config 19 → ℝ) (x) : kinetic particles.mass ψ x = (∑ i : Fin 18, gradSqOf i.castSucc ψ x) / 2 + gradSqOf (Fin.last 18) ψ x / (2 * 206.768283) := by
  rw [kinetic_eq, Fin.sum_univ_castSucc]; /-> ⊢ ∑ i, gradSqOf i.castSucc ψ x / (2 * particles.mass i.castSucc) + gradSqOf (Fin.last 18) ψ x / (2 * particles.mass (Fin.last 18)) = … -/ simp only [mass_eq, mass_last, mul_one, sum_div]
theorem regular : Regular particles := by
  refine Mild.regular ?_ (fun i => Fin.lastCases (by rw [mass_last]; norm_num) (fun i => by rw [mass_eq]; norm_num) i) (sector_labels _ _)
  rw [funext pot_eq]; unfold Vel' UN'; fun_prop
def lab : Fin 19 → ℕ := ![0, 0, 0, 0, 0, 0, 0, 0, 0, 1, 1, 1, 1, 1, 1, 1, 1, 1, 2]
theorem lab_eq : ∀ i j : Fin 18, lab i.castSucc = lab j.castSucc ↔ (i.val < 9 ↔ j.val < 9) := by decide
theorem lab_last : ∀ i : Fin 18, lab i.castSucc ≠ lab (Fin.last 18) := by decide
theorem allowed_iff (ψ) : particles.Allowed ψ ↔ ∀ i j, i ≠ j → lab i = lab j → ∀ x, ψ (x ∘ Equiv.swap i j) = -ψ x := by
  simp only [particles, moving, List.not_mem_nil, if_false, lab]

theorem lower_of {E : ℝ} (h : ∀ᵐ C : Space, ∀ ψ : Config 18 → ℝ, Test ψ → Pauli 9 ψ → E * ∫ x, ψ x ^ 2 ≤ ∫ x, ((∑ i, gradSqOf i ψ x) / 2 + Vel' C x * ψ x ^ 2)) : E ≤ quantity := by
  refine regular.le_groundEnergy_iff.2 fun ψ hψ hA => ?_
  --> ψ : (Fin 19 → Space) → ℝ;  hψ : Test ψ;  hA : particles.Allowed ψ
  --> ⊢ E * ∫ (x : Fin 19 → Space), ψ x ^ 2 ≤ particles.energy ψ
  have wV := regular.weight
  --> wV : Weight particles.potential
  let s := Slice.several (Fin.castSucc (n := 18)) (Fin.castSucc_injective 18)
  have i : Integrable fun x => (∑ i : Fin 18, gradSqOf i.castSucc ψ x) / 2 + particles.potential x * ψ x ^ 2 := by fun_prop
  refine le_trans ?_ (integral_mono i (by fun_prop) fun x => ?_)
  swap; (· have : 0 ≤ gradSqOf (Fin.last 18) ψ x := sum_nonneg fun _ _ => sq_nonneg _
           --> x : Fin 19 → Space
           --> ⊢ (∑ i, gradSqOf i.castSucc ψ x) / 2 + particles.potential x * ψ x ^ 2 ≤ kinetic particles.mass ψ x + particles.potential x * ψ x ^ 2
           simp only [kin_eq]; /-> ⊢ … ≤ (∑ i, gradSqOf i.castSucc ψ x) / 2 + gradSqOf (Fin.last 18) ψ x / (2 * 206.768283) + particles.potential x * ψ x ^ 2 -/ exact add_le_add (le_add_of_nonneg_right (by positivity)) le_rfl)
  --> ⊢ E * ∫ (x : Fin 19 → Space), ψ x ^ 2 ≤ ∫ (x : Fin 19 → Space), (∑ i, gradSqOf i.castSucc ψ x) / 2 + particles.potential x * ψ x ^ 2
  have a := s.fubini i; have b := s.fubini (G := fun x => E * ψ x ^ 2) (by fun_prop)
  --> a : Integrable (fun x => ∫ (y : Config 18), (∑ i, gradSqOf i.castSucc ψ (s.put x y)) / 2 + particles.potential (s.put x y) * ψ (s.put x y) ^ 2) s.rest ∧ ∫ (x : Config (18 + 1)), ∫ (y : Config 18), (∑ i, gradSqOf i.castSucc ψ (s.put x y)) / 2 + particles.potential (s.put x y) * ψ (s.put x y) ^ 2 ∂s.rest = ∫ (x : Config (18 + 1)), (∑ i, gradSqOf i.castSucc ψ x) / 2 + particles.potential x * ψ x ^ 2
  --> b : Integrable (fun x => ∫ (y : Config 18), E * ψ (s.put x y) ^ 2) s.rest ∧ ∫ (x : Config (18 + 1)), ∫ (y : Config 18), E * ψ (s.put x y) ^ 2 ∂s.rest = ∫ (x : Config (18 + 1)), E * ψ x ^ 2
  rw [← integral_const_mul, ← a.2, ← b.2]
  --> ⊢ ∫ (x : Config (18 + 1)), ∫ (y : Config 18), E * ψ (s.put x y) ^ 2 ∂s.rest ≤ ∫ (x : Config (18 + 1)), ∫ (y : Config 18), (∑ i, gradSqOf i.castSucc ψ (s.put x y)) / 2 + particles.potential (s.put x y) * ψ (s.put x y) ^ 2 ∂s.rest
  refine integral_mono_ae b.1 a.1 (Measure.ae_smul_measure (ae_restrict_of_ae ?_) _)
  --> ⊢ ∀ᵐ (x : Config (18 + 1)), (fun x => …) x ≤ (fun x => …) x
  filter_upwards [ae_particle h (Fin.last 18)] with x hx
  --> x : Config (18 + 1)
  --> hx : ∀ (ψ : Config 18 → ℝ), Test ψ → Pauli 9 ψ → E * ∫ (x : Config 18), ψ x ^ 2 ≤ ∫ (x_1 : Config 18), (∑ i, gradSqOf i ψ x_1) / 2 + Vel' (x (Fin.last 18)) x_1 * ψ x_1 ^ 2
  --> ⊢ ∫ (y : Config 18), E * ψ (s.put x y) ^ 2 ≤ ∫ (y : Config 18), (∑ i, gradSqOf i.castSucc ψ (s.put x y)) / 2 + particles.potential (s.put x y) * ψ (s.put x y) ^ 2
  rw [integral_const_mul]
  --> ⊢ E * ∫ (a : Config 18), ψ (s.put x a) ^ 2 ≤ …
  refine (hx _ (s.test hψ x) fun i j a b y => ?_).trans_eq (congrArg _ (funext fun y => ?_))
  --> i j : Fin 18;  a : i ≠ j;  b : ↑i < 9 ↔ ↑j < 9;  y : Fin 18 → Space
  --> ⊢ ψ (s.put x (y ∘ ⇑(Equiv.swap i j))) = -ψ (s.put x y)
  · simp only [s, Slice.several_swap]; /-> ⊢ ψ ((Slice.several Fin.castSucc ⋯).put x y ∘ ⇑(Equiv.swap i.castSucc j.castSucc)) = -ψ ((Slice.several Fin.castSucc ⋯).put x y) -/ exact (allowed_iff ψ).1 hA _ _ (by simpa) ((lab_eq i j).2 b) _
  --> y : Config 18
  --> ⊢ (∑ i, gradSqOf i (fun y => ψ (s.put x y)) y) / 2 + Vel' (x (Fin.last 18)) y * ψ (s.put x y) ^ 2 = …
  · simp only [gradSqOf, s.pd_put hψ.differentiable, pot_eq]
    --> ⊢ (∑ i, ∑ x_1, pd (s.embed (unitOf i x_1)) ψ (s.put x y) ^ 2) / 2 + … = (∑ i, ∑ k, pd (unitOf i.castSucc k) ψ (s.put x y) ^ 2) / 2 + (Vel' (s.put x y (Fin.last 18)) fun i => s.put x y i.castSucc) * ψ (s.put x y) ^ 2
    simp only [s, Slice.several_embed, Slice.several_put, Slice.several_put_other _ x y fun a => (Fin.castSucc_ne_last a).symm]
end Mu
end
end

-- Module Up
section
noncomputable section
namespace Mu.Up
open MeasureTheory Finset Numerics QM ComplexConjugate
open scoped Real

def Vu (x y : Space) : ℝ := ∑ g ∈ range unv, uvC g * ga (uvA g) x y
theorem ga_symm (a x y) : ga a x y = ga a y x := by rw [ga, norm_sub_rev, ga]
theorem Vu_comm (x y) : Vu x y = Vu y x := by simp only [Vu, ga_symm _ x]
def J (f g : Space → ℝ) (v : ℝ) : Prop := HI (fun y : Config 2 => f (y 0) * g (y 1) * Vu (y 0) (y 1)) v
variable {f g R S : Space → ℝ} {v : ℝ} {M : ℕ}
theorem J.symm (h : J f g v) : J g f v := by
  have mp := volume_measurePreserving_piCongrLeft (fun _ : Fin 2 => Space) (Equiv.swap 0 1) |>.symm
  --> mp : MeasurePreserving (⇑(MeasurableEquiv.piCongrLeft (fun x => Space) (Equiv.swap 0 1)).symm) volume volume
  refine HI.congr ⟨(mp.integrable_comp_emb (MeasurableEquiv.measurableEmbedding _)).2 h.1, (mp.integral_comp' _).trans h.2⟩ (fun y => ?_) rfl
  --> y : Config 2
  --> ⊢ g (y 0) * f (y 1) * Vu (y 0) (y 1) = ((fun y => f (y 0) * g (y 1) * Vu (y 0) (y 1)) ∘ ⇑(MeasurableEquiv.piCongrLeft (fun x => Space) (Equiv.swap 0 1)).symm) y
  change _ = f (y 1) * g (y 0) * Vu (y 1) (y 0); rw [Vu_comm]; /-> ⊢ g (y 0) * f (y 1) * Vu (y 1) (y 0) = f (y 1) * g (y 0) * Vu (y 1) (y 0) -/ ring
/-- The repulsion of two axially symmetric factors, in all sectors. -/
def HJ (M M' : ℕ) (R S : Space → ℝ) (v : ℝ) : Prop := ∀ e < 2, ∀ e' < 2, J (fun x => Th e M x * R x) (fun x => Th e' M' x * S x) (if e = e' ∧ M = M' ∧ e ≤ M then v else 0)
theorem HJ.symm {M'} (h : HJ M M' R S v) : HJ M' M S R v := fun e he e' he' => HI.congr (h e' he' e he).symm (fun _ => rfl) (if_congr (by omega) rfl rfl)
theorem HJ.to {M' w} (h : HJ M M' R S v) (k : M = M' → v = w) : HJ M M' R S w := fun e he e' he' =>
  HI.congr (h e he e' he') (fun _ => rfl) (ite_congr rfl (fun c => (k c.2.1).symm) fun _ => rfl)
theorem HJ.sum {M' n} {S : ℕ → Space → ℝ} {v : ℕ → ℝ} (h : ∀ i < n, HJ M M' R (S i) (v i)) (c : ℕ → ℝ) (k : ∀ x, g x = ∑ i ∈ range n, c i * S i x) :
    HJ M M' R g (∑ i ∈ range n, c i * v i) := fun e he e' he' =>
  (HI.sum (range n) fun i hi => HI.mul (h i (mem_range.1 hi) e he e' he') (c i)).congr (fun y => by simp only [k, mul_sum, sum_mul]; sring) (by split_ifs <;> simp)

theorem hj0 (U : UpN.Facts) {p q : ℝ} (hp : 0 < p) (hq : 0 < q) (M M' j k P Q) : HJ M M' (rp j 0 p P) (rp k 0 q Q)
    (∑ g ∈ range unv, uvC g * etra (M + j + k) k (M + k) p q (uvA g) * Real.exp (eexp p q (uvA g) * (P - Q) ^ 2)) := by
  intro e he e' he'
  --> e : ℕ;  he : e < 2;  e' : ℕ;  he' : e' < 2
  --> ⊢ J (fun x => Th e M x * rp j 0 p P x) (fun x => Th e' M' x * rp k 0 q Q x) (if e = e' ∧ M = M' ∧ e ≤ M then ∑ g ∈ range unv, … else 0)
  refine (HI.sum (range unv) fun g hg => let h := hi_eri hp hq (U.1.2.2.2.1 g (mem_range.1 hg)) (M + j) j
    (((h k (M' + k) P Q).mul (om e * conj (om e'))).add ((h (M' + k) k P Q).mul (om e * om e'))).re.mul (uvC g * (sq2 M * sq2 M') / 2)).congr (fun y => ?_) ?_
  --> y : Config 2
  --> ⊢ (fun x => Th e M x * rp j 0 p P x) (y 0) * … (y 1) * Vu (y 0) (y 1) = ∑ i ∈ range unv, uvC i * (sq2 M * sq2 M') / 2 * (om e * (starRingEnd ℂ) (om e') * (↑(ga (uvA i) (y 0) (y 1)) * (cp (M + j) j p P (y 0) * cp k (M' + k) q Q (y 1))) + om e * om e' * (↑(ga (uvA i) (y 0) (y 1)) * (cp (M + j) j p P (y 0) * cp (M' + k) k q Q (y 1)))).re
  · rw [Vu, mul_sum]; refine rsum fun g _ => ?_
    --> g : ℕ;  x✝ : g < unv
    --> ⊢ … * (uvC g * ga (uvA g) (y 0) (y 1)) = uvC g * (sq2 M * sq2 M') / 2 * (om e * (starRingEnd ℂ) (om e') * (↑(ga (uvA g) (y 0) (y 1)) * …) + om e * om e' * (↑(ga (uvA g) (y 0) (y 1)) * …)).re
    have a (M j p P x) : cp (M + j) j p P x = ze x ^ M * rp j 0 p P x := by simp only [cp, rp, rh, Complex.ofReal_mul, cnorm]; simp; /-> ⊢ ze x ^ (M + j) * (starRingEnd ℂ) (ze x) ^ j * ↑(ga p (pt 0 P) x) = ze x ^ M * (ze x ^ j * (starRingEnd ℂ) (ze x) ^ j * ↑(ga p (pt 0 P) x)) -/ ring_nf
    have b (M j p P x) : cp j (M + j) p P x = conj (ze x ^ M) * rp j 0 p P x := by simp only [cp, rp, rh, Complex.ofReal_mul, cnorm, pow_zero, Complex.ofReal_one, map_pow]; /-> ⊢ ze x ^ j * (starRingEnd ℂ) (ze x) ^ (M + j) * ↑(ga p (pt 0 P) x) = (starRingEnd ℂ) (ze x) ^ M * (ze x ^ j * (starRingEnd ℂ) (ze x) ^ j * 1 * ↑(ga p (pt 0 P) x)) -/ ring
    simp only [a, b, Th, part]; generalize ze (y 0) ^ M = s, ze (y 1) ^ M' = t; simp; /-> s t : ℂ  ⊢ (long) -/ ring
  --> ⊢ … = ∑ i ∈ range unv, uvC i * (sq2 M * sq2 M') / 2 * ((om e * (starRingEnd ℂ) (om e') * if M + j + k = j + (M' + k) then ↑(etra (M + j + k) k (M' + k) p q (uvA i) * rexp (eexp p q (uvA i) * (P - Q) ^ 2)) else 0) + om e * om e' * if M + j + (M' + k) = j + k then ↑(etra (M + j + (M' + k)) (M' + k) k p q (uvA i) * rexp (eexp p q (uvA i) * (P - Q) ^ 2)) else 0).re
  by_cases m : M = M'; swap
  --> m : ¬M = M'
  · simp [m, show ¬M + j + k = j + (M' + k) by omega, show ¬M + j + (M' + k) = j + k by omega]
  --> m : M = M'
  subst m; simp only [if_pos (show M + j + k = j + (M + k) by omega), sq2_sq, Complex.add_re, Complex.re_mul_ofReal]
  --> ⊢ (if e = e' ∧ True ∧ e ≤ M then … else 0) = ∑ x ∈ range unv, (uvC x * if M = 0 then 1 else 2) / 2 * ((om e * (starRingEnd ℂ) (om e')).re * (etra (M + j + k) k (M + k) p q (uvA x) * rexp (eexp p q (uvA x) * (P - Q) ^ 2)) + (om e * om e' * if M + j + (M + k) = j + k then ↑(etra (M + j + (M + k)) (M + k) k p q (uvA x) * rexp (eexp p q (uvA x) * (P - Q) ^ 2)) else 0).re)
  by_cases z : M = 0
  --> z : M = 0
  · subst z; simp only [zero_add, if_true, Complex.re_mul_ofReal]; interval_cases e <;> interval_cases e' <;> simp [om]; /-> he he' : 0 < 2  ⊢ ∑ x ∈ range unv, uvC x * etra (j + k) k k p q (uvA x) * … = ∑ x ∈ range unv, uvC x / 2 * (etra (j + k) k k p q (uvA x) * … + etra (j + k) k k p q (uvA x) * rexp (eexp p q (uvA x) * (P - Q) ^ 2)) -/ sring
  --> z : ¬M = 0
  · simp only [if_neg (show ¬M + j + (M + k) = j + k by omega)]; /-> ⊢ … = ∑ x ∈ range unv, … * (… + (om e * om e' * 0).re) -/ interval_cases e <;> interval_cases e' <;> simp [om, z, Nat.one_le_iff_ne_zero] <;> sring

def Pr (p : ℕ) : Space → ℝ := rp 0 0 (uA p) (uce p)
def Ro (p : ℕ) (x : Space) : ℝ := ∑ i ∈ range (unp (p / 128)), uU (p / 128) (p % 128) i * Pr (p / 128 * 128 + i) x
def Dn (F G : ℕ → Space → ℝ) (M p q : ℕ) (x : Space) : ℝ := rh (ujj M p q) x * (F p x * G q x)
theorem Dn_mm (F M p q) : Dn F F M (max p q) (min p q) = Dn F F M p q := by
  rcases le_total p q with h | h <;> simp [h]; ext; /-> h : p ≤ q;  x✝ : Space  ⊢ Dn F F M q p x✝ = Dn F F M p q x✝ -/ simp only [Dn, ujj, add_comm, mul_comm]
theorem hjZ (U : UpN.Facts) (M M') {p q r s} (hp : p < 512) (hq : q < 512) (hr : r < 512) (hs : s < 512) : HJ M M' (Dn Pr Pr M p q) (Dn Pr Pr M' r s) (uEz M p q r s) := by
  rw [show uEz M p q r s = uEa0 M p q r s from ite_eq_right_iff.2 fun h => by simp only [uEa1_eq, uEa1_raw, h, if_true]]
  --> ⊢ HJ M M' (Dn Pr Pr M p q) (Dn Pr Pr M' r s) (uEa0 M p q r s)
  have P := U.1.2.2.2.2.2; have a := add_pos (P p hp) (P q hq); have b := add_pos (P r hr) (P s hs)
  --> P : ∀ x < 512, 0 < uA x;  a : 0 < uA p + uA q;  b : 0 < uA r + uA s
  intro e he e' he'
  --> e : ℕ;  he : e < 2;  e' : ℕ;  he' : e' < 2
  --> ⊢ J (fun x => Th e M x * Dn Pr Pr M p q x) (fun x => Th e' M' x * Dn Pr Pr M' r s x) (if e = e' ∧ M = M' ∧ e ≤ M then uEa0 M p q r s else 0)
  refine (HI.mul (hj0 U a b M M' (ujj M p q) (ujj M' r s) (upc p q) (upc r s) e he e' he') (gpk (uA p) (uce p) (uA q) (uce q) * gpk (uA r) (uce r) (uA s) (uce s))).congr (fun y => ?_) ?_
  --> y : Config 2
  --> ⊢ … (y 0) * … (y 1) * Vu (y 0) (y 1) = gpk (uA p) (uce p) (uA q) (uce q) * gpk (uA r) (uce r) (uA s) (uce s) * ((fun x => Th e M x * rp (ujj M p q) 0 (uA p + uA q) (upc p q) x) (y 0) * (fun x => Th e' M' x * rp (ujj M' r s) 0 (uA r + uA s) (upc r s) x) (y 1) * Vu (y 0) (y 1))
  · simp only [Dn, Pr, rp00, ga_mul a.ne', ga_mul b.ne']; simp only [rp, upc]; ring
  --> ⊢ … = gpk (uA p) (uce p) (uA q) (uce q) * gpk (uA r) (uce r) (uA s) (uce s) * if e = e' ∧ M = M' ∧ e ≤ M then ∑ g ∈ range unv, uvC g * etra (M + ujj M p q + ujj M' r s) (ujj M' r s) (M + ujj M' r s) (uA p + uA q) (uA r + uA s) (uvA g) * rexp (eexp (uA p + uA q) (uA r + uA s) (uvA g) * (upc p q - upc r s) ^ 2) else 0
  split_ifs with h; swap; /-> h : ¬(e = e' ∧ M = M' ∧ e ≤ M)  ⊢ 0 = gpk (uA p) (uce p) (uA q) (uce q) * gpk (uA r) (uce r) (uA s) (uce s) * 0 -/ simp
  --> h : e = e' ∧ M = M' ∧ e ≤ M  ⊢ uEa0 M p q r s = … * …
  have e1 (a b : ℕ) : uex (max a b) + uex (min a b) = uex a + uex b := by rcases le_total a b with h | h <;> simp [h, add_comm]
  rw [← h.2.1, uEa0]; congr 1
  --> ⊢ usum (M + ujj M p q + ujj M r s) (ujj M r s) (M + ujj M r s) (max (ucl p) (ucl q)) (min (ucl p) (ucl q)) (max (ucl r) (ucl s)) (min (ucl r) (ucl s)) ((upc p q - upc r s) ^ 2) = ∑ g ∈ range unv, uvC g * etra (M + ujj M p q + ujj M r s) (ujj M r s) (M + ujj M r s) (uA p + uA q) (uA r + uA s) (uvA g) * …
  refine Eq.trans (ite_eq_right_iff.2 fun h => by simp only [ut1, ut2, h, if_true]) ?_; /-> ⊢ ∑ g ∈ range unv, uvC g * etra (M + ujj M p q + ujj M r s) (ujj M r s) (M + ujj M r s) (uex (max (ucl p) (ucl q)) + uex (min (ucl p) (ucl q))) (uex (max (ucl r) (ucl s)) + uex (min (ucl r) (ucl s))) (uvA g) * rexp (eexp (uex (max (ucl p) (ucl q)) + uex (min (ucl p) (ucl q))) (uex (max (ucl r) (ucl s)) + uex (min (ucl r) (ucl s))) (uvA g) * (upc p q - upc r s) ^ 2) = … -/ simp only [e1, uA]

theorem hjA (U : UpN.Facts) (M M') {p q r s} (hp : p < 512) (hq : q < 512) (hr : r < 512) (hs : s < 512) : HJ M M' (Dn Pr Pr M p q) (Dn Pr Pr M' r s) (uEa M p q r s) := by
  unfold uEa; split_ifs; /-> h✝ : ult 0 M r s ≤ ult 0 M p q  ⊢ HJ M M' (Dn Pr Pr M p q) (Dn Pr Pr M' r s) (uEz M p q r s) -/ exacts [hjZ U M M' hp hq hr hs, (hjZ U M' M hr hs hp hq).symm.to fun h => by rw [h]]

theorem hjE (U : UpN.Facts) (M M') {p q r s} (hp : p < 512) (hq : q < 512) (hr : r < 512) (hs : s < 512) : HJ M M' (Dn Ro Ro M p q) (Dn Ro Ro M' r s) (uEe M p q r s) := by
  have K {r i} (hr : r < 512) (hi : i < unp (r / 128)) : r / 128 * 128 + i < 512 ∧ (r / 128 * 128 + i) / 128 = r / 128 := by have := (U.2.1 (r / 128) (by omega)).1; /-> this : unp (r / 128) ≤ 128 -/ omega
  have half {M M' R} {A B : ℕ → ℕ → ℝ} (h : ∀ r < 512, ∀ s < 512, HJ M M' R (Dn Pr Pr M' r s) (A r s))
      (k : ∀ r s, B r s = ∑ i ∈ range (unp (r / 128)), uU (r / 128) (r % 128) i * A (max (r / 128 * 128 + i) s) (min (r / 128 * 128 + i) s)) {r s} (hr : r < 512) (hs : s < 512) :
      HJ M M' R (Dn Ro Ro M' r s) (∑ i ∈ range (unp (s / 128)), uU (s / 128) (s % 128) i * B r (s / 128 * 128 + i)) := by
    refine HJ.sum (S := fun i => Dn Ro Pr M' r (s / 128 * 128 + i)) (fun j hj => ?_) _ fun x => ?_
    --> j : ℕ;  hj : j < unp (s / 128)
    --> ⊢ HJ M M' R (Dn Ro Pr M' r (s / 128 * 128 + j)) (B r (s / 128 * 128 + j))
    · have := (K hs hj).1; generalize s / 128 * 128 + j = s at this; rw [k]
      --> hs✝ : s✝¹ < 512;  hs : s✝ < 512;  hj : j < unp (s✝ / 128);  this : s < 512
      --> ⊢ HJ M M' R (Dn Ro Pr M' r s) (∑ i ∈ range (unp (r / 128)), uU (r / 128) (r % 128) i * A (max (r / 128 * 128 + i) s) (min (r / 128 * 128 + i) s))
      refine HJ.sum (fun i hi => h _ (max_lt (K hr hi).1 this) _ (min_lt_of_right_lt this)) _ fun x => ?_
      --> x : Space
      --> ⊢ Dn Ro Pr M' r s x = ∑ i ∈ range (unp (r / 128)), uU (r / 128) (r % 128) i * Dn Pr Pr M' (max (r / 128 * 128 + i) s) (min (r / 128 * 128 + i) s) x
      simp only [Dn_mm]; rw [Dn, Ro, sum_mul, mul_sum]; /-> ⊢ ∑ i ∈ range (unp (r / 128)), rh (ujj M' r s) x * (uU (r / 128) (r % 128) i * Pr (r / 128 * 128 + i) x * Pr s x) = ∑ x_1 ∈ range (unp (r / 128)), uU (r / 128) (r % 128) x_1 * Dn Pr Pr M' (r / 128 * 128 + x_1) s x -/ exact rsum fun i hi => by simp only [Dn, ujj, (K hr hi).2]; /-> i : ℕ;  hi : i < unp (r / 128)  ⊢ rh ((r / 128 + s / 128 - M') / 2) x * … = uU (r / 128) (r % 128) i * (rh ((r / 128 + s / 128 - M') / 2) x * (Pr (r / 128 * 128 + i) x * Pr s x)) -/ ring
    --> x : Space
    --> ⊢ Dn Ro Ro M' r s x = ∑ i ∈ range (unp (s / 128)), uU (s / 128) (s % 128) i * Dn Ro Pr M' r (s / 128 * 128 + i) x
    · rw [Dn, Ro.eq_1 s, mul_sum, mul_sum]; /-> ⊢ ∑ i ∈ range (unp (s / 128)), rh (ujj M' r s) x * (Ro r x * (uU (s / 128) (s % 128) i * Pr (s / 128 * 128 + i) x)) = … -/ exact rsum fun i hi => by simp only [Dn, ujj, (K hs hi).2]; /-> i : ℕ;  hi : i < unp (s / 128)  ⊢ rh ((r / 128 + s / 128 - M') / 2) x * … = uU (s / 128) (s % 128) i * (rh ((r / 128 + s / 128 - M') / 2) x * (Ro r x * Pr (s / 128 * 128 + i) x)) -/ ring
  rw [show uEe M p q r s = uEe0 M p q r s from ite_eq_right_iff.2 fun h => by simp only [uEe1_eq, uEe1_raw, h]]
  --> ⊢ HJ M M' (Dn Ro Ro M p q) (Dn Ro Ro M' r s) (uEe0 M p q r s)
  refine half (A := uEc M p q) (B := uEd M p q) (fun r hr s hs => ?_) (fun r s => show _ = uEd0 M p q r s from ite_eq_right_iff.2 fun h => by simp only [uEd1_eq, uEd1_raw, h]) hr hs
  --> hr✝ : r✝ < 512;  hs✝ : s✝ < 512  ⊢ HJ M M' (Dn Ro Ro M p q) (Dn Pr Pr M' r s) (uEc M p q r s)
  refine (half (A := uEa M' r s) (B := uEb M' r s) (fun p hp q hq => hjA U M' M hr hs hp hq)
    (fun p q => show _ = uEb0 M' r s p q from ite_eq_right_iff.2 fun h => by simp only [uEb1_eq, uEb1_raw, h]) hp hq).symm.to ?_
  --> ⊢ M = M' → ∑ i ∈ range (unp (q / 128)), uU (q / 128) (q % 128) i * uEb M' r s p (q / 128 * 128 + i) = uEc M p q r s
  rintro rfl; /-> ⊢ ∑ i ∈ range (unp (q / 128)), uU (q / 128) (q % 128) i * uEb M r s p (q / 128 * 128 + i) = uEc M p q r s -/ exact Eq.symm (show _ = uEc0 M p q r s from ite_eq_right_iff.2 fun h => by simp only [uEc1_eq, uEc1_raw, h])

def ob (p : ℕ) (x : Space) : ℝ := Th (upa p) (uke p / 128) x * Ro (uke p) x
theorem ob_mul (U : UpN.Facts) {p q} (hp : p < uno) (hq : q < uno) (h : uke q ≤ uke p) (x) :
    ob p x * ob q x = ∑ k ∈ range 2, uck p q k * (Th ((upa p + upa q) % 2) (uMk p q k) x * Dn Ro Ro (uMk p q k) (uke p) (uke q) x) := by
  have a := (U.2.2.1 p hp).2.1; have b := (U.2.2.1 q hq).2.1
  --> a : upa p < 2;  b : upa q < 2
  obtain ⟨d, hd⟩ := Nat.exists_eq_add_of_le (Nat.div_le_div_right (c := 128) h)
  --> d : ℕ;  hd : uke p / 128 = uke q / 128 + d
  simp only [sum_range_succ, sum_range_zero, ob, uck, uMk, Dn, ujj, hd, Th, if_true, one_ne_zero, if_false, Nat.sub_self, Nat.add_sub_cancel_left]
  generalize uke q / 128 = m, upa p = e, upa q = e' at *
  --> m e e' : ℕ;  a : e < 2;  b : e' < 2;  hd : uke p / 128 = m + d  ⊢ (long)
  have n (m) : sq2 m ≠ 0 := by unfold sq2; split_ifs <;> simp
  have := n d; have := n (m + d + m)
  --> this✝ : sq2 d ≠ 0;  this : sq2 (m + d + m) ≠ 0  ⊢ (long)
  rw [show (m + d + m - d) / 2 = m by omega, show rh m x = ‖ze x ^ m‖ ^ 2 by rw [rh, norm_pow]; ring, Complex.sq_norm, Complex.normSq_apply, show rh (0 / 2) x = 1 by simp [rh]]
  simp only [pow_add]; generalize ze x ^ m = s, ze x ^ d = t
  --> s t : ℂ  ⊢ (long)
  interval_cases e <;> interval_cases e' <;> simp [part, om] <;> field_simp <;> ring

theorem j_ob (U : UpN.Facts) {p q r s} (hp : p < uno) (hq : q < uno) (hr : r < uno) (hs : s < uno) : J (ob p * ob q) (ob r * ob s) (ug0 (uhi p q) (ulo p q) (uhi r s) (ulo r s)) := by
  have w {p q} (hp : p < uno) (hq : q < uno) : uhi p q < uno ∧ ulo p q < uno ∧ uke (ulo p q) ≤ uke (uhi p q) ∧ ob p * ob q = ob (uhi p q) * ob (ulo p q) := by
    unfold uhi ulo; split_ifs with h; /-> h : uke q ≤ uke p  ⊢ p < uno ∧ q < uno ∧ uke q ≤ uke p ∧ ob p * ob q = ob p * ob q -/ exacts [⟨hp, hq, h, rfl⟩, ⟨hq, hp, by omega, mul_comm ..⟩]
  obtain ⟨a1, a2, a3, a4⟩ := w hp hq; obtain ⟨b1, b2, b3, b4⟩ := w hr hs
  --> a1 : uhi p q < uno;  a2 : ulo p q < uno;  a3 : uke (ulo p q) ≤ uke (uhi p q)
  --> a4 : ob p * ob q = ob (uhi p q) * ob (ulo p q);  b1 : uhi r s < uno;  b2 : ulo r s < uno
  --> b3 : uke (ulo r s) ≤ uke (uhi r s);  b4 : ob r * ob s = ob (uhi r s) * ob (ulo r s)
  rw [a4, b4]; clear a4 b4; generalize uhi p q = p', ulo p q = q', uhi r s = r', ulo r s = s' at *
  --> p' q' r' s' : ℕ;  a1 : p' < uno;  a2 : q' < uno;  a3 : uke q' ≤ uke p';  b1 : r' < uno;  b2 : s' < uno
  --> b3 : uke s' ≤ uke r'  ⊢ J (ob p' * ob q') (ob r' * ob s') (ug0 p' q' r' s')
  have K {p} (h : p < uno) := (U.2.2.1 p h).1
  --> K : ∀ {p : ℕ}, p < uno → uke p < 512
  refine (HI.sum (range 2) fun k _ => HI.sum (range 2) fun l _ => HI.mul (hjE U (uMk p' q' k) (uMk r' s' l) (K a1) (K a2) (K b1) (K b2)
    ((upa p' + upa q') % 2) (by omega) ((upa r' + upa s') % 2) (by omega)) (uck p' q' k * uck r' s' l)).congr (fun y => ?_) (by simp only [ug0, mul_ite, mul_zero])
  --> y : Config 2
  --> ⊢ (ob p' * ob q') (y 0) * (ob r' * ob s') (y 1) * Vu (y 0) (y 1) = ∑ i ∈ range 2, ∑ i_1 ∈ range 2, uck p' q' i * uck r' s' i_1 * ((fun x => Th ((upa p' + upa q') % 2) (uMk p' q' i) x * Dn Ro Ro (uMk p' q' i) (uke p') (uke q') x) (y 0) * (fun x => Th ((upa r' + upa s') % 2) (uMk r' s' i_1) x * Dn Ro Ro (uMk r' s' i_1) (uke r') (uke s') x) (y 1) * Vu (y 0) (y 1))
  simp only [Pi.mul_apply, ob_mul U a1 a2 a3, ob_mul U b1 b2 b3, sum_mul_sum]; simp only [sum_mul]; sring

def pb (e m i : ℕ) := ch e m (uA (m * 128 + i)) (uce (m * 128 + i))
theorem pb_pos (U : UpN.Facts) {m i} (hm : m < 4) (hi : i < unp m) : 0 < uA (m * 128 + i) := U.1.2.2.2.2.2 _ (by have := (U.2.1 m hm).1; /-> this : unp m ≤ 128  ⊢ m * 128 + i < 512 -/ omega)
theorem ob_eq (e p) : (fun x => Th e (p / 128) x * Ro p x) = combine (unp (p / 128)) (pb e (p / 128)) (uU (p / 128)) (p % 128) := by
  ext x; simp only [Ro, combine, mul_sum, pb, ch, Pr]; /-> x : Space  ⊢ ∑ i ∈ range (unp (p / 128)), Th e (p / 128) x * (uU (p / 128) (p % 128) i * rp 0 0 (uA (p / 128 * 128 + i)) (uce (p / 128 * 128 + i)) x) = ∑ p_1 ∈ range (unp (p / 128)), uU (p / 128) (p % 128) p_1 * (Th e (p / 128) x * rp 0 0 (uA (p / 128 * 128 + p_1)) (uce (p / 128 * 128 + p_1)) x) -/ sring
theorem orbs (U : UpN.Facts) : Orbitals uno ob := by
  have r {p} (h : p < uno) : Rad (Ro (uke p)) := Rad.sum _ _ fun i hi => .rp _ _ _ (pb_pos U (by have := (U.2.2.1 p h).1; omega) (mem_range.1 hi))
  refine ⟨fun p hp => by have := (r hp).trial; unfold ob; fun_prop, fun p hp q hq => ?_⟩
  --> p : ℕ;  hp : p < uno;  q : ℕ;  hq : q < uno
  --> ⊢ ∫ (y : Space), ob p y * ob q y = if p = q then 1 else 0
  obtain ⟨a1, a2, a3, a4, a5⟩ := U.2.2.1 p hp; obtain ⟨b1, b2, b3, b4, -⟩ := U.2.2.1 q hq
  --> a1 : uke p < 512;  a2 : upa p < 2;  a3 : upa p ≤ uke p / 128;  a4 : uke p % 128 < unq (uke p / 128)
  --> a5 : ∀ q < uno, p = q ∨ uke p ≠ uke q ∨ upa p ≠ upa q;  b1 : uke q < 512;  b2 : upa q < 2
  --> b3 : upa q ≤ uke q / 128;  b4 : uke q % 128 < unq (uke q / 128)
  refine (hi_sec ⟨a2, a3⟩ ⟨b2, b3⟩ (r hp) (r hq)).2.trans ?_
  --> ⊢ (if upa p = upa q ∧ uke p / 128 = uke q / 128 then ip (uke p / 128) (Ro (uke p)) (Ro (uke q)) else 0) = if p = q then 1 else 0
  by_cases h : upa p = upa q ∧ uke p / 128 = uke q / 128; swap
  --> h : ¬(upa p = upa q ∧ uke p / 128 = uke q / 128)
  · rw [if_neg h, if_neg (by rintro rfl; /-> hq : p < uno;  b1 : uke p < 512;  b2 : upa p < 2;  b3 : upa p ≤ uke p / 128;  b4 : uke p % 128 < unq (uke p / 128);  h : ¬(upa p = upa p ∧ uke p / 128 = uke p / 128)  ⊢ False -/ simp at h)]
  --> h : upa p = upa q ∧ uke p / 128 = uke q / 128
  have hm : uke p / 128 < 4 := by omega
  have o := (orbitals_of_gramSchmidt (n := unq (uke p / 128)) (M := unp (uke p / 128)) (b := pb 0 (uke p / 128)) (U := uU (uke p / 128)) (fun i hi => trial_ch (pb_pos U hm hi) ..)
    (uS (uke p / 128)) (ucf (uke p / 128)) (uW (uke p / 128)) (fun i hi j hj => ip_rp (add_pos (pb_pos U hm hi) (pb_pos U hm hj)) ..)
    (fun j _ i _ => by rw [uW]; rfl) (fun i p => by rw [uU]) (U.2.1 _ hm).2).overlap _ a4 _ (h.2 ▸ b4)
  --> o : ∫ (y : Space), combine (unp (uke p / 128)) (pb 0 (uke p / 128)) (uU (uke p / 128)) (uke p % 128) y * combine (unp (uke p / 128)) (pb 0 (uke p / 128)) (uU (uke p / 128)) (uke q % 128) y = if uke p % 128 = uke q % 128 then 1 else 0
  rw [if_pos h]; refine Eq.trans ?_ (o.trans (if_congr ⟨fun _ => by have := a5 q hq; omega, by rintro rfl; rfl⟩ rfl rfl))
  --> ⊢ … = ∫ (y : Space), combine (unp (uke p / 128)) (pb 0 (uke p / 128)) (uU (uke p / 128)) (uke p % 128) y * combine (unp (uke p / 128)) (pb 0 (uke p / 128)) (uU (uke p / 128)) (uke q % 128) y
  rw [← ob_eq, h.2, ← ob_eq, ip]

def v1 (x : Space) : ℝ := ∑ a ∈ range 4, ∑ g ∈ range unw, u1C a g * ga (u1A a g) (pt 0 (u1Z a)) x
theorem u1A_pos (U : UpN.Facts) (a) {g} (h : g ∈ range unw) : 0 < u1A a g := by
  have := U.1.2.1; have := U.1.2.2.2.2.1 g (mem_range.1 h); unfold u1A; /-> this✝ : 0 < umb;  this : 0 < uwA g  ⊢ 0 < if a = 3 then uwA g * umb / (uwA g + umb) else uwA g -/ positivity
theorem v1_trial (U : UpN.Facts) : Trial v1 := Trial.sum _ fun a _ => Trial.sum _ fun g hg => by have := trial_ga (u1A_pos U a hg) (pt 0 (u1Z a)); /-> this : Trial (ga (u1A a g) (pt 0 (u1Z a)))  ⊢ Trial fun x => u1C a g * ga (u1A a g) (pt 0 (u1Z a)) x -/ fun_prop
theorem h_ob (U : UpN.Facts) {p q} (hp : p < uno) (hq : q < uno) : form₁ v1 (ob p) (ob q) = uh0 p q := by
  obtain ⟨a1, a2, -⟩ := U.2.2.1 p hp; obtain ⟨b1, b2, -⟩ := U.2.2.1 q hq
  --> a1 : uke p < 512;  a2 : upa p < 2;  b1 : uke q < 512;  b2 : upa q < 2
  have hm : uke p / 128 < 4 := by omega
  have hn : uke q / 128 < 4 := by omega
  unfold ob; rw [ob_eq, ob_eq]
  --> ⊢ form₁ v1 (combine (unp (uke p / 128)) (pb (upa p) (uke p / 128)) (uU (uke p / 128)) (uke p % 128)) (combine (unp (uke q / 128)) (pb (upa q) (uke q / 128)) (uU (uke q / 128)) (uke q % 128)) = uh0 p q
  refine (form₁_sum_sum (v1_trial U).weight _ _ _ _ (fun i hi => trial_ch (pb_pos U hm (mem_range.1 hi)) ..) fun i hi => trial_ch (pb_pos U hn (mem_range.1 hi)) ..).trans
    (rsum fun i hi => rsum fun j hj => congrArg (· * _) (congrArg _ ?_))
  --> i : ℕ;  hi : i < unp (uke p / 128);  j : ℕ;  hj : j < unp (uke q / 128)
  --> ⊢ form₁ v1 (ch (upa p) (uke p / 128) (uA (uke p / 128 * 128 + i)) (uce (uke p / 128 * 128 + i))) (ch (upa q) (uke q / 128) (uA (uke q / 128 * 128 + j)) (uce (uke q / 128 * 128 + j))) = if upa p = upa q then uhp (upa p) (uke p / 128) (uke q / 128) i j else 0
  refine ((((hi_wgrad (pb_pos U hm hi) (pb_pos U hn hj) le_rfl a2 b2 (uke p / 128) (uke q / 128) (uce (uke p / 128 * 128 + i)) (uce (uke q / 128 * 128 + j)) 0 0).mul (1 / 2)).add
    (HI.sum (range 4) fun a _ => HI.sum (range unw) fun g hg => (hi_wov (pb_pos U hm hi) (pb_pos U hn hj) (u1A_pos U a hg).le a2 b2 (uke p / 128) (uke q / 128)
      (uce (uke p / 128 * 128 + i)) (uce (uke q / 128 * 128 + j)) 0 (u1Z a)).mul (u1C a g))).congr (fun x => ?_) ?_).2
  --> x : Space  ⊢ (long)
  · simp only [v1, sum_mul, mul_assoc, show ga 0 (pt 0 0) x = 1 by simp [ga], ← sum_div]; ring
  · split_ifs; rw [uhp_eq]; rfl; /-> h✝ : ¬upa p = upa q  ⊢ 0 = 1 / 2 * 0 + ∑ x ∈ range 4, ∑ x_1 ∈ range unw, u1C x x_1 * 0 -/ simp

def Su : Particles 18 := ⟨fun _ => 1, fun x => 0 + ∑ i, v1 (x i) + ∑ i, ∑ j ∈ Iio i, Vu (x i) (x j), Pauli 9⟩
theorem wVu (U : UpN.Facts) (n) (i j : Fin n) : Weight fun x : Config n => Vu (x i) (x j) :=
  Tempered.weight (Tempered.sum _ fun g hg => by have := U.1.2.2.2.1 g (mem_range.1 hg); unfold ga; /-> this : 0 ≤ uvA g  ⊢ Tempered fun x => uvC g * rexp (-uvA g * ‖x j - x i‖ ^ 2) -/ fun_prop (disch := positivity))

open Wk in
theorem trial18 (U : UpN.Facts) : ∃ φ, Trial φ ∧ Pauli 9 φ ∧ 0 < ∫ x, φ x ^ 2 ∧ form Su φ φ = uci * ∫ x, φ x ^ 2 := by
  have hM : 2 * uno = 18 + uV := by have := U.1.2.2.1; unfold uV uM; /-> this : 9 ≤ uno  ⊢ 2 * uno = 18 + (2 * uno - 18) -/ omega
  have hb := CI.SpinOrbitals.interleave (φ := fun _ => ob) fun _ _ => orbs U
  --> hb : CI.SpinOrbitals (2 * uno) (fun x => x % 2) fun p => ob (p / 2)
  rw [hM] at hb
  --> hb : CI.SpinOrbitals (18 + uV) (fun x => x % 2) fun p => ob (p / 2)
  have tz (i j a b) (h : uZ i j a b = 0) : uT i j a b = 0 := by
    unfold uZ at h; unfold uT utB utA utt
    --> h : utz (18 + max a b) (18 + min a b) (max i j) (min i j) = 0  ⊢ (long)
    rcases lt_trichotomy i j with k | k | k <;> rcases lt_trichotomy a b with l | l | l <;> simp [k, l, k.le, l.le, not_lt.2 k.le, not_lt.2 l.le] at h ⊢ <;> simp [h]
  have t1 (i j a b) : uT i j a b = -uT j i a b := by unfold uT utB; /-> ⊢ (if j < i then utA a b i j else if i < j then -utA a b j i else 0) = -if i < j then utA a b j i else if j < i then -utA a b i j else 0 -/ split_ifs <;> first | omega | simp
  have t2 (i j a b) : uT i j a b = -uT i j b a := by unfold uT utB utA; split_ifs <;> first | omega | simp
  have mem := cid_mem (V := uV) uT fun i j a b h => tz _ _ _ _ (if_neg (by omega))
  --> mem : cid uT uV ∈ CI.sector (18 + uV) (fun x => x % 2) 9 9
  have jj {p q r s} (hp : p < 18 + uV) (hq : q < 18 + uV) (hr : r < 18 + uV) (hs : s < 18 + uV) := j_ob U (p := p / 2) (q := q / 2) (r := r / 2) (s := s / 2) (by omega) (by omega) (by omega) (by omega)
  --> jj : ∀ {p q r s : ℕ}, p < 18 + uV → q < 18 + uV → r < 18 + uV → s < 18 + uV → J (ob (p / 2) * ob (q / 2)) (ob (r / 2) * ob (s / 2)) (ug0 (uhi (p / 2) (q / 2)) (ulo (p / 2) (q / 2)) (uhi (r / 2) (s / 2)) (ulo (r / 2) (s / 2)))
  have g1 {p q r s} (hp : p < 18 + uV) (hq : q < 18 + uV) (hr : r < 18 + uV) (hs : s < 18 + uV) : ugg p q r s = ugg r s p q :=
    if_congr and_comm ((jj hp hq hr hs).2.symm.trans (jj hr hs hp hq).symm.2) rfl
  have g2 {p q r s} (hp : p < 18 + uV) (hq : q < 18 + uV) (hr : r < 18 + uV) (hs : s < 18 + uV) : ugg p q r s = ugg q p s r :=
    if_congr (by omega) ((jj hp hq hr hs).2.symm.trans (by rw [mul_comm (ob (p / 2)), mul_comm (ob (r / 2))]; exact (jj hq hp hs hr).2)) rfl
  have G1 (p r q s) : ugA p r q s = -ugA p r s q := by simp [ugA]
  have G2 : ∀ p < 18 + uV, ∀ r < 18 + uV, ∀ q < 18 + uV, ∀ s < 18 + uV, ugA p r q s = ugA q s p r := fun p a r b q c s d => by rw [ugA, ugA, g2 a c b d, g2 a d b c, g1 d a c b]
  have G3 {p r q s} (hp : p < 18 + uV) (hr : r < 18 + uV) (hq : q < 18 + uV) (hs : s < 18 + uV) : ugA p r q s = -ugA r p q s := by rw [G2 p hp r hr q hq s hs, G1, G2 q hq s hs r hr p hp]
  obtain ⟨N, E⟩ := cid_energy (V := uV) uT t1 t2 uhh ugA G1 G2 uff fun _ _ => rfl
  --> N : ((CI.dot (18 + uV)) (cid uT uV)) (cid uT uV) = 1 + (Q4 18 18 uV uV fun i j a b => uT i j a b * uT i j a b) / 4
  change _ = unorm at N
  --> N : ((CI.dot (18 + uV)) (cid uT uV)) (cid uT uV) = unorm
  have n0 : 0 < unorm := by unfold unorm; simp only [← sq]; /-> ⊢ 0 < 1 + (∑ x ∈ range 18, ∑ x_1 ∈ range 18, ∑ x_2 ∈ range uV, ∑ x_3 ∈ range uV, uT x x_1 x_2 x_3 ^ 2) / 4 -/ positivity
  have ov := CI.overlap_wave (N := 18) hb rfl mem mem; simp only [← sq] at ov
  --> ov : ∫ (x : Config 18), CI.wave 18 9 (18 + uV) (fun x => x % 2) (fun p => ob (p / 2)) (cid uT uV) x ^ 2 = ((CI.dot (18 + uV)) (cid uT uV)) (cid uT uV)
  refine ⟨_, CI.trial_wave hb, CI.pauli_wave, by rwa [ov, N], ?_⟩
  --> ⊢ form Su (CI.wave 18 9 (18 + uV) (fun x => x % 2) (fun p => ob (p / 2)) (cid uT uV)) (CI.wave 18 9 (18 + uV) (fun x => x % 2) (fun p => ob (p / 2)) (cid uT uV)) = uci * ∫ (x : Fin 18 → Space), CI.wave 18 9 (18 + uV) (fun x => x % 2) (fun p => ob (p / 2)) (cid uT uV) x ^ 2
  rw [ov, CI.element_wave (elements_form (S := Su) (fun _ => rfl) ⟨fun _ => rfl, Vu_comm, (v1_trial U).weight, wVu U⟩) hb rfl mem mem, CI.element, zero_mul, zero_add]
  generalize cid uT uV = v at *
  --> v : CI.Vec;  mem : v ∈ CI.sector (18 + uV) (fun x => x % 2) 9 9;  N : ((CI.dot (18 + uV)) v) v = unorm
  --> ov : ∫ (x : Config 18), CI.wave 18 9 (18 + uV) (fun x => x % 2) (fun p => ob (p / 2)) v x ^ 2 = ((CI.dot (18 + uV)) v) v
  --> ⊢ (long)
  refine Eq.trans (congrArg₂ _ (rsum fun p _ => rsum fun q _ => by rw [h_ob U (by omega) (by omega)]; rfl) ?_) (E.trans ?_)
  · let Γ (p r q s : ℕ) := CI.dot (18 + uV) (CI.ann r (CI.ann p v)) (CI.ann s (CI.ann q v))
    trans Q4 (18 + uV) (18 + uV) (18 + uV) (18 + uV) (fun p r q s => ugg p q r s * Γ p r q s) / 2
    --> ⊢ (∑ p ∈ range (18 + uV), ∑ q ∈ range (18 + uV), ∑ r ∈ range (18 + uV), ∑ s ∈ range (18 + uV), (if p % 2 = q % 2 ∧ r % 2 = s % 2 then ∫ (y : Space) (z : Space), (ob (p / 2) * ob (q / 2)) y * (ob (r / 2) * ob (s / 2)) z * Vu y z else 0) * ((CI.dot (18 + uV)) ((CI.ann r) ((CI.ann p) v))) ((CI.ann s) ((CI.ann q) v))) / 2 = (Q4 (18 + uV) (18 + uV) (18 + uV) (18 + uV) fun p r q s => ugg p q r s * Γ p r q s) / 2
    · refine congrArg (· / 2) (rsum fun p a => sum_comm.trans (rsum fun r b => rsum fun q c => rsum fun s d => congrArg (· * _) (if_congr Iff.rfl ?_ rfl)))
      --> p : ℕ;  a : p < 18 + uV;  r : ℕ;  b : r < 18 + uV;  q : ℕ;  c : q < 18 + uV;  s : ℕ;  d : s < 18 + uV
      --> ⊢ … = ug0 (uhi (p / 2) (q / 2)) (ulo (p / 2) (q / 2)) (uhi (r / 2) (s / 2)) (ulo (r / 2) (s / 2))
      exact (integral_two_particles (jj a c b d).1).1.symm.trans (jj a c b d).2
    --> ⊢ (Q4 (18 + uV) (18 + uV) (18 + uV) (18 + uV) fun p r q s => ugg p q r s * Γ p r q s) / 2 = (Q4 (18 + uV) (18 + uV) (18 + uV) (18 + uV) fun p r q s => ugA p r q s * ((CI.dot (18 + uV)) ((CI.ann r) ((CI.ann p) v))) ((CI.ann s) ((CI.ann q) v))) / 4
    have : Q4 (18 + uV) (18 + uV) (18 + uV) (18 + uV) (fun p r q s => ugg p s r q * Γ p r q s) = Q4 (18 + uV) (18 + uV) (18 + uV) (18 + uV) fun p r q s => -(ugg p q r s * Γ p r q s) :=
      rsum fun _ _ => rsum fun _ _ => sum_comm.trans (rsum fun q _ => rsum fun s _ => by simp only [Γ]; rw [CI.ann_ann q s]; /-> x✝⁵ : ℕ;  x✝⁴ : x✝⁵ < 18 + uV;  x✝³ : ℕ;  x✝² : x✝³ < 18 + uV;  q : ℕ;  x✝¹ : q < 18 + uV;  s : ℕ;  x✝ : s < 18 + uV  ⊢ ugg x✝⁵ q x✝³ s * ((CI.dot (18 + uV)) ((CI.ann x✝³) ((CI.ann x✝⁵) v))) (-(CI.ann s) ((CI.ann q) v)) = -(ugg x✝⁵ q x✝³ s * ((CI.dot (18 + uV)) ((CI.ann x✝³) ((CI.ann x✝⁵) v))) ((CI.ann s) ((CI.ann q) v))) -/ simp)
    simp only [Q4, ugA, sub_mul, sum_sub_distrib, sum_neg_distrib, Γ] at this ⊢; linarith
  have z (i j a b) (x : ℝ) : (if uZ i j a b = 0 then 0 else uT i j a b * x) = uT i j a b * x := ite_eq_right_iff.2 fun h => by simp [tz _ _ _ _ h]
  have z' (i j a b) (x : ℝ) : (if uZ i j a b = 0 then 0 else x * uT i j a b) = x * uT i j a b := by rw [mul_comm, z]
  have d1 (i a b) : uT i i a b = 0 := by linarith [t1 i i a b]
  have d2 (i j a) : uT i j a a = 0 := by linarith [t2 i j a a]
  have lad {n m : ℕ} {G T : ℕ → ℕ → ℕ → ℕ → ℝ} (a : ∀ p r q s, G p r q s = -G p r s q) (b : ∀ p < n, ∀ r < n, ∀ q < n, ∀ s < n, G p r q s = -G r p q s)
      (t1 : ∀ i j a b, T i j a b = -T j i a b) (t2 : ∀ i j a b, T i j a b = -T i j b a) : Q4 n n n n (fun a b c d => G a b c d * ((∑ i ∈ range m, ∑ j ∈ range m, T i j a b * T i j c d) / 2)) / 4 =
      ∑ a ∈ range n, ∑ b ∈ range a, ∑ c ∈ range n, ∑ d ∈ range c, G a b c d * ∑ i ∈ range m, ∑ j ∈ range i, T i j a b * T i j c d := by
    have d1 (i a b) : T i i a b = 0 := by linarith [t1 i i a b]
    have d2 (i j a) : T i j a a = 0 := by linarith [t2 i j a a]
    have k (a b c d) : (∑ i ∈ range m, ∑ j ∈ range m, T i j a b * T i j c d) / 2 = ∑ i ∈ range m, ∑ j ∈ range i, T i j a b * T i j c d := by
      rw [anti2 (fun i _ j _ => by simp only [t1 i j, neg_mul_neg]) (by simp [d1])]; /-> ⊢ (2 * …) / 2 = ∑ i ∈ range m, ∑ j ∈ range i, T i j a b * T i j c d -/ ring
    have l (p r) := anti2 (n := n) (f := fun c d => G p r c d * ∑ i ∈ range m, ∑ j ∈ range i, T i j p r * T i j c d) (fun c _ d _ => by simp [a p r c d, t2 _ _ c d]) (by simp [d2])
    --> l : ∀ (p r : ℕ), ∑ i ∈ range n, ∑ j ∈ range n, G p r i j * ∑ i_1 ∈ range m, ∑ j_1 ∈ range i_1, T i_1 j_1 p r * T i_1 j_1 i j = 2 * ∑ i ∈ range n, ∑ j ∈ range i, G p r i j * ∑ i_1 ∈ range m, ∑ j_1 ∈ range i_1, T i_1 j_1 p r * T i_1 j_1 i j
    simp only [k]; rw [Q4, anti2 (fun p hp r hr => rsum fun q hq => rsum fun s hs => by simp [b p hp r hr q hq s hs, t2 _ _ p r]) (by simp [d2])]
    --> ⊢ (2 * ∑ i ∈ range n, ∑ j ∈ range i, ∑ i_1 ∈ range n, ∑ i_2 ∈ range n, G i j i_1 i_2 * ∑ i_3 ∈ range m, ∑ j_1 ∈ range i_3, T i_3 j_1 i j * T i_3 j_1 i_1 i_2) / 4 = …
    simp only [l, ← mul_sum]; /-> ⊢ 2 * (2 * ∑ i ∈ range n, ∑ i_1 ∈ range i, ∑ i_2 ∈ range n, ∑ j ∈ range i_2, G i i_1 i_2 j * ∑ i_3 ∈ range m, ∑ j_1 ∈ range i_3, T i_3 j_1 i i_1 * T i_3 j_1 i_2 j) / 4 = … -/ ring
  have e1 : (∑ a ∈ range uV, ∑ c ∈ range uV, uff (18 + a) (18 + c) * ((∑ i ∈ range 18, ∑ j ∈ range 18, ∑ b ∈ range uV, uT i j a b * uT i j c b) / 2)) = ue1 :=
    rsum fun a _ => rsum fun c _ => Eq.symm (ite_eq_left_iff.2 fun h => by
      --> a : ℕ;  x✝¹ : a < uV;  c : ℕ;  x✝ : c < uV;  h : ¬a % 2 = c % 2
      --> ⊢ 0 = uff (18 + a) (18 + c) * ((∑ i ∈ range 18, ∑ j ∈ range 18, ∑ b ∈ range uV, uT i j a b * uT i j c b) / 2)
      rw [uff, uhh, if_neg (by omega), sum_eq_zero (f := fun i => ugA _ i _ i) fun i _ => by rw [ugA, ugg, ugg, if_neg (by omega), if_neg (by omega), sub_self]]; /-> ⊢ 0 = (0 + 0) * ((∑ i ∈ range 18, ∑ j ∈ range 18, ∑ b ∈ range uV, uT i j a b * uT i j c b) / 2) -/ simp)
  have e4 : (∑ a ∈ range uV, ∑ b ∈ range a, ∑ c ∈ range uV, ∑ d ∈ range c, ugA (18 + a) (18 + b) (18 + c) (18 + d) * ∑ i ∈ range 18, ∑ j ∈ range i, uT i j a b * uT i j c d) = ue4 := by
    refine rsum fun a _ => rsum fun b _ => ?_
    --> a : ℕ;  x✝¹ : a < uV;  b : ℕ;  x✝ : b < a
    --> ⊢ … = ∑ i ∈ range 18, ∑ j ∈ range i, if uZ i j a b = 0 then 0 else uT i j a b * ∑ c ∈ range uV, ∑ d ∈ range c, if uZ i j c d = 0 then 0 else ugA (18 + a) (18 + b) (18 + c) (18 + d) * uT i j c d
    simp only [z]; simp only [z', mul_sum]; simp only [sum_comm (s := range _) (t := range 18)]
    --> ⊢ ∑ y ∈ range 18, ∑ x ∈ range uV, ∑ x_1 ∈ range x, ∑ i ∈ range y, ugA (18 + a) (18 + b) (18 + x) (18 + x_1) * (uT y i a b * uT y i x x_1) = ∑ x ∈ range 18, ∑ x_1 ∈ range x, ∑ x_2 ∈ range uV, ∑ i ∈ range x_2, uT x x_1 a b * (ugA (18 + a) (18 + b) (18 + x_2) (18 + i) * uT x x_1 x_2 i)
    refine rsum fun i _ => Eq.trans (rsum fun c _ => sum_comm.trans ?_) sum_comm; /-> i : ℕ;  x✝¹ : i < 18;  c : ℕ;  x✝ : c < uV  ⊢ ∑ y ∈ range i, ∑ x ∈ range c, ugA (18 + a) (18 + b) (18 + c) (18 + x) * (uT i y a b * uT i y c x) = ∑ y ∈ range i, ∑ i_1 ∈ range c, uT i y a b * (ugA (18 + a) (18 + b) (18 + c) (18 + i_1) * uT i y c i_1) -/ sring
  have e6 : Q4 uV 18 uV 18 (fun a k c i => ugA (18 + a) k (18 + c) i * ∑ j ∈ range 18, ∑ b ∈ range uV, uT i j a b * uT k j c b) = ue6 := by
    refine rsum fun a _ => ((rsum fun _ _ => sum_comm).trans sum_comm).trans (rsum fun i _ => sum_comm.trans ?_)
    --> a : ℕ;  x✝¹ : a < uV;  i : ℕ;  x✝ : i < 18
    --> ⊢ ∑ y ∈ range uV, ∑ x ∈ range 18, (fun a k c i => …) a x y i = ∑ j ∈ range 18, ∑ b ∈ range uV, if uZ i j a b = 0 then 0 else uT i j a b * ∑ c ∈ range uV, ∑ k ∈ range 18, if uZ k j c b = 0 then 0 else ugB a i c k * uT k j c b
    simp only [z]; simp only [z', mul_sum, ugB]; /-> ⊢ ∑ x ∈ range uV, ∑ x_1 ∈ range 18, ∑ x_2 ∈ range 18, ∑ i_1 ∈ range uV, ugA (18 + a) x_1 (18 + x) i * (uT i x_2 a i_1 * uT x_1 x_2 x i_1) = ∑ x ∈ range 18, ∑ x_1 ∈ range uV, ∑ x_2 ∈ range uV, ∑ i_1 ∈ range 18, uT i x a x_1 * (ugA (18 + a) i_1 (18 + x_2) i * uT i_1 x x_2 x_1) -/ exact (Q4_tr ..).trans (Q4_congr fun _ _ _ _ _ _ _ _ => by ring)
  rw [e1, e6, lad (G := fun a b c d => ugA (18 + a) (18 + b) (18 + c) (18 + d)) (fun _ _ _ _ => G1 ..) (fun _ _ _ _ _ _ _ _ => by apply G3 <;> omega) t1 t2, e4,
    lad (G := ugA) (T := fun a b i j => uT i j a b) G1 (fun _ _ _ _ _ _ _ _ => by apply G3 <;> omega) (fun _ _ _ _ => t2 ..) fun _ _ _ _ => t1 .., N, uci]
  simp only [Q4]; rw [← uhf, ← ue2, ← ue3, ← ue5]; field_simp; /-> ⊢ (uhf * unorm + ue1 - ue2) * 2 - ue3 + 2 * ue4 + 2 * ue5 - 2 * ue6 = uhf * unorm * 2 + (2 * (ue1 - ue2) - ue3 + 2 * ue4 + 2 * ue5 - 2 * ue6) -/ ring

theorem hi_snoc {F : Config 18 → ℝ} {G : Config 19 → ℝ} (i : Integrable G) (h : ∀ᵐ x, ∫ y, G (Fin.snoc x y) ≤ F x) (j : Integrable F) : ∫ x, G x ≤ ∫ x, F x := by
  have mp := (volume_preserving_piFinSuccAbove (fun _ : Fin 19 => Space) (Fin.last 18)).symm
  --> mp : MeasurePreserving (⇑(MeasurableEquiv.piFinSuccAbove (fun x => Space) (Fin.last 18)).symm) volume volume
  have k := ((mp.integrable_comp_emb (MeasurableEquiv.measurableEmbedding _)).2 i).integral_prod_right
  --> k : Integrable (fun y => ∫ (x : Space), (G ∘ ⇑(MeasurableEquiv.piFinSuccAbove (fun x => Space) (Fin.last 18)).symm) (x, y)) volume
  rw [integral_insertNth i (Fin.last 18)]; /-> ⊢ ∫ (z : Config 18) (y : Space), G ((Fin.last 18).insertNth y z) ≤ ∫ (x : Config 18), F x -/ exact integral_mono_ae k j (h.mono fun x h => by simpa only [Fin.insertNth_last'] using h)

theorem upper (U : UpN.Facts) {E : ℝ} (hE : eupp < E) : quantity < E := by
  obtain ⟨ε0, b0, -, vA, wA, -⟩ := U.1; obtain ⟨m0, x0, x1, cv, cw⟩ := U.2.2.2.1
  --> ε0 : 0 < ueps;  b0 : 0 < umb;  vA : ∀ g < unv, 0 ≤ uvA g;  wA : ∀ g < unw, 0 < uwA g;  m0 : 0 < unm
  --> x0 : umx 0 = 0;  x1 : umx unm = 0
  --> cv : ∀ i < unm, 0 ≤ upv (umx i) (umx (i + 1)) 0 + ∑ k ∈ range 3, min 0 (upv (umx i) (umx (i + 1)) (k + 1)) + 1e-6
  --> cw : ∀ i < unm, 0 ≤ upw (umx i) (umx (i + 1)) 0 + ∑ k ∈ range 3, min 0 (upw (umx i) (umx (i + 1)) (k + 1)) + 1e-6
  have s0 : 0 < usc := by unfold usc; /-> ⊢ 0 < 1 + 144 * ueps -/ positivity
  have tv := v1_trial U
  --> tv : Trial v1
  have wS : Weight Su.potential := by have := wVu U 18; /-> this : ∀ (i j : Fin 18), Weight fun x => Vu (x i) (x j) -/ exact Weight.add (by fun_prop) (Weight.sum _ fun i _ => Weight.sum _ fun j _ => this i j)
  obtain ⟨φ, tφ, pφ, hφ⟩ : ∃ φ, Test φ ∧ Pauli 9 φ ∧ usc * form Su φ φ + (ucon - E) * ∫ x, φ x ^ 2 < 0 := by
    obtain ⟨φ, a, b, c, d⟩ := trial18 U
    --> φ : (Fin 18 → Space) → ℝ;  a : Trial φ;  b : Pauli 9 φ;  c : 0 < ∫ (x : Fin 18 → Space), φ x ^ 2
    --> d : form Su φ φ = uci * ∫ (x : Fin 18 → Space), φ x ^ 2
    obtain ⟨Φ, h, k⟩ := (smoothable_pauli 9).admits a b
    --> Φ : ℕ → Config 18 → ℝ;  h : Approximates Φ φ;  k : ∀ (n : ℕ), Pauli 9 (Φ n)
    obtain ⟨n, hn⟩ := ((((h.tendsto_form h wS).const_mul usc).add (h.value.sq.integral.const_mul (ucon - E))).eventually_lt_const (u := 0) (by rw [d]; unfold eupp at hE; nlinarith)).exists
    --> n : ℕ;  hn : usc * form Su (Φ n) (Φ n) + (ucon - E) * ∫ (x : Config 18), Φ n x ^ 2 < 0
    exact ⟨_, h.test n, k n, hn⟩
  have hV {x y : Space} (h : x ≠ y) : 1 / ‖x - y‖ ≤ usc * Vu x y + ueps * (1 / ‖x - y‖ ^ 2) + 0.000001 := by
    have := ((minorant_poles (r₀ := umx 0) (n := 3) ueps (-1) (.inl ε0)).add (Minorant.sum (J := unv) fun j hj => minorant_gaussian (usc * uvC j) (vA j hj))).le (B := -0.000001) (fun i hi => neg_le_iff_add_nonneg.2 (cv i hi)) m0 x0.ge
      (norm_pos_iff.2 (sub_ne_zero.2 h)) (x0.trans_le (norm_nonneg _)) (.inl x1)
    --> this : -1e-6 ≤ ueps / ‖x - y‖ ^ 2 + -1 / ‖x - y‖ + ∑ j ∈ range unv, usc * uvC j * rexp (-uvA j * ‖x - y‖ ^ 2)
    rw [Vu_comm]; simp only [mul_assoc usc, ← mul_sum, Vu, ga] at this ⊢; /-> this : -1e-6 ≤ ueps / ‖x - y‖ ^ 2 + -1 / ‖x - y‖ + usc * ∑ i ∈ range unv, uvC i * rexp (-uvA i * ‖x - y‖ ^ 2)  ⊢ 1 / ‖x - y‖ ≤ usc * ∑ g ∈ range unv, uvC g * rexp (-uvA g * ‖x - y‖ ^ 2) + ueps * (1 / ‖x - y‖ ^ 2) + 1e-6 -/ linear_combination this
  have hW {x y : Space} (h : x ≠ y) : ∑ g ∈ range unw, uwC g * ga (uwA g) y x - 0.000001 ≤ 1 / ‖y - x‖ := by
    have := ((minorant_poles (r₀ := umx 0) (n := 3) 0 1 (by simp)).add (Minorant.sum (J := unw) fun j hj => minorant_gaussian (-1 * uwC j) (wA j hj).le)).le (B := -0.000001)
      (fun i hi => neg_le_iff_add_nonneg.2 (cw i hi)) m0 x0.ge (norm_pos_iff.2 (sub_ne_zero.2 h)) (x0.trans_le (norm_nonneg _)) (.inl x1)
    --> this : -1e-6 ≤ 0 / ‖x - y‖ ^ 2 + 1 / ‖x - y‖ + ∑ j ∈ range unw, -1 * uwC j * rexp (-uwA j * ‖x - y‖ ^ 2)
    rw [norm_sub_rev]; simp only [mul_assoc (-1 : ℝ), ← mul_sum, ga] at this ⊢; /-> this : -1e-6 ≤ 0 / ‖x - y‖ ^ 2 + 1 / ‖x - y‖ + -1 * ∑ i ∈ range unw, uwC i * rexp (-uwA i * ‖x - y‖ ^ 2)  ⊢ ∑ g ∈ range unw, uwC g * rexp (-uwA g * ‖x - y‖ ^ 2) - 1e-6 ≤ 1 / ‖x - y‖ -/ linear_combination this
  let C := pt 0 umz
  obtain ⟨χ, tχ, dχ, sχ, kχ⟩ : ∃ χ : Space → ℝ, Trial χ ∧ Differentiable ℝ χ ∧ (∀ y, χ y ^ 2 = ga umb C y) ∧ HI (gradSq χ) (wgrad 0 0 (umb / 2) umz 0 (umb / 2) umz 0 0 0) :=
    ⟨_, trial_ch (half_pos b0) 0 0 umz, by rw [ch_eq]; fun_prop, fun y => by simp [ch, Th, sq2, part, om, rp00, ga, sq, ← Real.exp_add, C]; /-> y : Space  ⊢ -(umb / 2 * (‖y - pt 0 umz‖ * ‖y - pt 0 umz‖)) + -(umb / 2 * (‖y - pt 0 umz‖ * ‖y - pt 0 umz‖)) = -(umb * (‖y - pt 0 umz‖ * ‖y - pt 0 umz‖)) -/ ring,
      (hi_wgrad (e := 0) (e' := 0) (half_pos b0) (half_pos b0) le_rfl (by simp) (by simp) 0 0 umz umz 0 0).congr (fun y => by simp [ga, gradSq, sq]) (by simp)⟩
  have cn {g : ℝ} (hg : 0 ≤ g) (x) : HI (fun y => ga g x y * ga umb C y) (uvol (g + umb) * ga (g * umb / (g + umb)) C x) := by
    refine (hi_conv (g := g) (q := umb) (by linarith) 0 0 umz x).re.congr (fun t => by simp [cp, C]) ?_
    --> ⊢ uvol (g + umb) * ga (g * umb / (g + umb)) C x = (∑ k ∈ range (min 0 0 + 1), ↑(π / (g + umb) * √(π / (g + umb)) * (bino 0 k * bino 0 k * fact k * (1 / (g + umb)) ^ k) * (g / (g + umb)) ^ (0 - k + (0 - k))) * cp (0 - k) (0 - k) (g * umb / (g + umb)) umz x).re
    simp only [min_self, zero_add, sum_range_one, Complex.re_ofReal_mul]; /-> ⊢ … = π / (g + umb) * √(π / (g + umb)) * (bino 0 0 * bino 0 0 * fact 0 * (1 / (g + umb)) ^ 0) * (g / (g + umb)) ^ (0 - 0 + (0 - 0)) * (cp (0 - 0) (0 - 0) (g * umb / (g + umb)) umz x).re -/ simp [cp, bino, fact, uvol, cpi, C]
  have nχ : HI (ga umb C) (uvol umb) := (cn le_rfl 0).congr (by simp [ga]) (by simp [ga])
  have v0 : 0 < uvol umb := by unfold uvol cpi; /-> ⊢ 0 < π / umb * √(π / umb) -/ positivity
  have tg := trial_ga b0 C
  --> tg : Trial (ga umb C)
  have cχ (c : ℝ) : HI (fun y => 1 / ‖y - pt 0 c‖ * ga umb C y) (2 * cpi / umb * boys 0 (umb * (umz - c) ^ 2)) := ⟨by fun_prop, by
    --> c : ℝ  ⊢ ∫ (x : Space), 1 / ‖x - pt 0 c‖ * ga umb C x = 2 * cpi / umb * boys 0 (umb * (umz - c) ^ 2)
    have := hermiteGauss_coulomb (l := ![0, 0, 0]) (P := C) (C := pt 0 c) b0
    --> this : ∫ (x : Space), 1 / ‖x - pt 0 c‖ * hermiteGauss umb ![0, 0, 0] (C - x) = 2 * π / umb * hermiteCoulomb 0 umb ![0, 0, 0] (C - pt 0 c)
    rw [hermiteCoulomb_zero] at this
    --> this : … = 2 * π / umb * ((-2 * umb) ^ 0 * boys 0 (umb * ((C - pt 0 c).ofLp 0 ^ 2 + (C - pt 0 c).ofLp 1 ^ 2 + (C - pt 0 c).ofLp 2 ^ 2)))
    refine Eq.trans (congrArg _ (funext fun y => congrArg _ ?_)) (this.trans (by simp [C, cpi]))
    --> y : Space  ⊢ ga umb C y = hermiteGauss umb ![0, 0, 0] (C - y)
    have z (x) : qm_gauss_derivative 0 umb x = 1 := by rw [qm_gauss_derivative]; /-> ⊢ (if 0 = 0 then 1 else -2 * umb * if 0 = 1 then x else x * qm_gauss_derivative (0 - 1) umb x + ↑(0 - 1) * qm_gauss_derivative (0 - 2) umb x) = 1 -/ simp
    rw [ga_symm]; /-> ⊢ ga umb y C = hermiteGauss umb ![0, 0, 0] (C - y) -/ simp [hermiteGauss, ga, Fin.prod_univ_three, z]⟩
  let A : Config 19 →L[ℝ] Config 18 := .pi fun i => .proj i.castSucc
  let ψ (x : Config 19) := φ (A x) * χ (x (Fin.last 18))
  have tψ : Trial ψ := (tφ.trial.tensor tχ).comp (A := fun x : Config 19 => (A x, x (Fin.last 18))) ⟨by fun_prop, 1, fun x => by
    --> x : Config 19  ⊢ ‖x‖ ≤ 1 * (1 + ‖(A x, x (Fin.last 18))‖)
    rw [one_mul]; /-> ⊢ ‖x‖ ≤ 1 + ‖(A x, x (Fin.last 18))‖ -/ refine le_add_of_nonneg_of_le zero_le_one ((pi_norm_le_iff_of_nonneg (norm_nonneg _)).2 fun i => Fin.lastCases (le_max_right _ _) (fun j => le_max_of_le_left (norm_le_pi_norm (A x) j)) i)⟩
  have wV := regular.weight
  --> wV : Weight particles.potential
  refine regular.groundEnergy_lt ((smoothable_labels _ _).admits tψ ((allowed_iff ψ).2 fun i j a b x => ?_)) ?_
  --> i j : Fin 19;  a : i ≠ j;  b : lab i = lab j;  x : Fin 19 → Space  ⊢ ψ (x ∘ ⇑(Equiv.swap i j)) = -ψ x
  · induction i using Fin.lastCases <;> induction j using Fin.lastCases
    --> a : Fin.last 18 ≠ Fin.last 18;  b : lab (Fin.last 18) = lab (Fin.last 18)
    --> ⊢ ψ (x ∘ ⇑(Equiv.swap (Fin.last 18) (Fin.last 18))) = -ψ x
    exacts [absurd rfl a, absurd b.symm (lab_last _), absurd b (lab_last _), by
      --> i✝¹ i✝ : Fin 18;  a : i✝¹.castSucc ≠ i✝.castSucc;  b : lab i✝¹.castSucc = lab i✝.castSucc
      --> ⊢ ψ (x ∘ ⇑(Equiv.swap i✝¹.castSucc i✝.castSucc)) = -ψ x
      rename_i i j
      --> i j : Fin 18;  a : i.castSucc ≠ j.castSucc;  b : lab i.castSucc = lab j.castSucc
      --> ⊢ ψ (x ∘ ⇑(Equiv.swap i.castSucc j.castSucc)) = -ψ x
      simp only [ψ, Function.comp, Equiv.swap_apply_of_ne_of_ne (Fin.castSucc_ne_last i).symm (Fin.castSucc_ne_last j).symm]
      --> ⊢ φ (A (x ∘ ⇑(Equiv.swap i.castSucc j.castSucc))) * χ (x (Fin.last 18)) = -(φ (A x) * χ (x (Fin.last 18)))
      rw [← neg_mul, ← pφ i j (by simpa using a) ((lab_eq i j).1 b)]; congr 2; funext k
      --> k : Fin 18  ⊢ A (x ∘ ⇑(Equiv.swap i.castSucc j.castSucc)) k = (A x ∘ ⇑(Equiv.swap i j)) k
      exact congrArg x ((Fin.castSucc_injective 18).swap_apply i j k)]
  --> ⊢ particles.energy ψ < E * ∫ (x : Config 19), ψ x ^ 2
  rw [← sub_neg, Particles.energy, ← integral_const_mul, ← integral_sub (by fun_prop) (by fun_prop)]
  --> ⊢ ∫ (a : Fin 19 → Space), kinetic particles.mass ψ a + particles.potential a * ψ a ^ 2 - E * ψ a ^ 2 < 0
  have hw {w : Config 18 → ℝ} (hw : Weight w) : HI (fun x => w x * φ x ^ 2) (∫ x, w x * φ x ^ 2) := ⟨by fun_prop, rfl⟩
  let F (x : Config 18) := (∑ i, gradSqOf i φ x) / 2 + (ucon - 0.000153 - E + usc * ∑ i, v1 (x i) + ∑ i, ∑ j ∈ Iio i, 1 / ‖x i - x j‖) * φ x ^ 2
  have iF : Integrable F := by simp only [F]; /-> ⊢ Integrable (fun x => (∑ i, gradSqOf i φ x) / 2 + (ucon - 153e-6 - E + usc * ∑ i, v1 (x i) + ∑ i, ∑ j < i, 1 / ‖x i - x j‖) * φ x ^ 2) volume -/ fun_prop
  refine (hi_snoc (by fun_prop) ?_ (iF.const_mul (uvol umb))).trans_lt ?_
  --> ⊢ ∀ᵐ (x : Fin 18 → Space), ∫ (y : Space), kinetic particles.mass ψ (Fin.snoc x y) + particles.potential (Fin.snoc x y) * ψ (Fin.snoc x y) ^ 2 - E * ψ (Fin.snoc x y) ^ 2 ≤ uvol umb * F x
  · filter_upwards [ae_all_iff.2 fun i : Fin 18 => ae_particle (ae_all_iff.2 fun a : ℕ => volume.ae_ne (pt 0 (u1Z a))) i] with x hx
    --> x : Fin 18 → Space;  hx : ∀ (i : Fin 18) (i_1 : ℕ), x i ≠ pt 0 (u1Z i_1)
    have i0 (i : Fin 18) : HI (fun y => 1 / ‖x i - y‖ * ga umb C y) (∫ y, 1 / ‖x i - y‖ * ga umb C y) := ⟨by fun_prop, rfl⟩
    have un (y) : UN' y = ∑ a ∈ range 3, u1Q a * (1 / ‖y - pt 0 (u1Z a)‖) := by simp [sum_range_succ, UN', u1Q, u1Z, div_eq_mul_inv]
    have l (i : Fin 18) : -(∫ y, 1 / ‖x i - y‖ * ga umb C y) ≤ uvol umb * (usc * v1 (x i) + UN' (x i) + 0.000017) := by
      have k := (HI.sum (range unw) fun g hg => (cn (wA g (mem_range.1 hg)).le (x i)).mul (uwC g)).add (nχ.mul (-0.000001))
      --> k : HI (fun x_1 => ∑ i_1 ∈ range unw, uwC i_1 * (ga (uwA i_1) (x i) x_1 * ga umb C x_1) + -1e-6 * ga umb C x_1) (∑ i_1 ∈ range unw, uwC i_1 * (uvol (uwA i_1 + umb) * ga (uwA i_1 * umb / (uwA i_1 + umb)) C (x i)) + -1e-6 * uvol umb)
      have k := k.2.symm.trans_le (integral_mono_ae k.1 (i0 i).1 ((volume.ae_ne (x i)).mono fun y hy => by
        --> y : Space;  hy : y ≠ x i
        --> ⊢ (fun x_1 => ∑ i_1 ∈ range unw, uwC i_1 * (ga (uwA i_1) (x i) x_1 * ga umb C x_1) + -1e-6 * ga umb C x_1) y ≤ (fun y => 1 / ‖x i - y‖ * ga umb C y) y
        simp only [← mul_assoc, ← sum_mul]; /-> ⊢ (∑ i_1 ∈ range unw, uwC i_1 * ga (uwA i_1) (x i) y) * ga umb C y + -1e-6 * ga umb C y ≤ 1 / ‖x i - y‖ * ga umb C y -/ linear_combination mul_le_mul_of_nonneg_right (hW hy) (show 0 ≤ ga umb C y from (Real.exp_pos _).le)))
      --> k : … + -1e-6 * uvol umb ≤ ∫ (x_1 : Space), 1 / ‖x i - x_1‖ * ga umb C x_1
      have n (a) (ha : a < 3) : 0 ≤ usc * (∑ g ∈ range unw, u1C a g * ga (u1A a g) (pt 0 (u1Z a)) (x i)) + u1Q a * (1 / ‖x i - pt 0 (u1Z a)‖) + u1Q a * 0.000001 := by
        have := mul_le_mul_of_nonneg_left (hW (hx i a)) (show 0 ≤ u1Q a by unfold u1Q; /-> ⊢ 0 ≤ if a = 1 then 6 else 5 -/ positivity)
        --> this : u1Q a * (∑ g ∈ range unw, uwC g * ga (uwA g) (pt 0 (u1Z a)) (x i) - 1e-6) ≤ u1Q a * (1 / ‖pt 0 (u1Z a) - x i‖)
        rw [norm_sub_rev, mul_sum, rsum (g := fun g => -u1Q a * (uwC g * ga (uwA g) (pt 0 (u1Z a)) (x i))) fun g _ => by simp only [u1C, u1A, ha.ne, if_false]; field_simp, ← mul_sum]; /-> ⊢ 0 ≤ -u1Q a * ∑ i_1 ∈ range unw, uwC i_1 * ga (uwA i_1) (pt 0 (u1Z a)) (x i) + u1Q a * (1 / ‖pt 0 (u1Z a) - x i‖) + u1Q a * 1e-6 -/ linarith
      have m : uvol umb * usc * (∑ g ∈ range unw, u1C 3 g * ga (u1A 3 g) (pt 0 (u1Z 3)) (x i)) = -∑ g ∈ range unw, uwC g * (uvol (uwA g + umb) * ga (uwA g * umb / (uwA g + umb)) C (x i)) := by
        rw [mul_sum, ← sum_neg_distrib]; /-> ⊢ ∑ i_1 ∈ range unw, uvol umb * usc * (u1C 3 i_1 * ga (u1A 3 i_1) (pt 0 (u1Z 3)) (x i)) = ∑ x_1 ∈ range unw, -(uwC x_1 * (uvol (uwA x_1 + umb) * ga (uwA x_1 * umb / (uwA x_1 + umb)) C (x i))) -/ exact rsum fun g _ => by simp [u1C, u1A, u1Z, C]; /-> g : ℕ;  x✝ : g < unw  ⊢ uvol umb * usc * (-(uvol (uwA g + umb) / uvol umb * uwC g) / usc * ga (uwA g * umb / (uwA g + umb)) (pt 0 umz) (x i)) = -(uwC g * (uvol (uwA g + umb) * ga (uwA g * umb / (uwA g + umb)) (pt 0 umz) (x i))) -/ field_simp
      have n := rsum_le n
      --> n : ∑ i ∈ range 3, 0 ≤ ∑ i_1 ∈ range 3, (usc * ∑ g ∈ range unw, u1C i_1 g * ga (u1A i_1 g) (pt 0 (u1Z i_1)) (x i) + u1Q i_1 * (1 / ‖x i - pt 0 (u1Z i_1)‖) + u1Q i_1 * 1e-6)
      simp only [sum_add_distrib, ← mul_sum _ _ usc, ← un, sum_const_zero, show ∑ a ∈ range 3, u1Q a * 0.000001 = 0.000016 by norm_num [sum_range_succ, u1Q]] at n
      --> n : 0 ≤ usc * ∑ i_1 ∈ range 3, … + UN' (x i) + 16e-6
      rw [v1, sum_range_succ]; /-> ⊢ … ≤ uvol umb * (usc * (∑ x_1 ∈ range 3, ∑ g ∈ range unw, u1C x_1 g * ga (u1A x_1 g) (pt 0 (u1Z x_1)) (x i) + ∑ g ∈ range unw, u1C 3 g * ga (u1A 3 g) (pt 0 (u1Z 3)) (x i)) + UN' (x i) + 17e-6) -/ linear_combination k - m + mul_nonneg v0.le n
    have l := sum_le_sum (s := univ) fun i _ => l i
    --> l : ∑ i, -∫ (y : Space), 1 / ‖x i - y‖ * ga umb C y ≤ ∑ i, uvol umb * (usc * v1 (x i) + UN' (x i) + 17e-6)
    simp only [sum_neg_distrib, ← mul_sum, sum_add_distrib, sum_const, card_univ, Fintype.card_fin, nsmul_eq_mul, Nat.cast_ofNat] at l
    --> l : -∑ x_1, ∫ (y : Space), 1 / ‖x x_1 - y‖ * ga umb C y ≤ uvol umb * (usc * ∑ i, v1 (x i) + ∑ x_1, UN' (x x_1) + 18 * 17e-6)
    refine le_of_eq_of_le (((nχ.mul ((∑ i, gradSqOf i φ x) / 2 + (30 / 2.735 + 25 / 5.286 + 30 / 2.551 - E + ∑ i, ∑ j ∈ Iio i, 1 / ‖x i - x j‖ - ∑ i, UN' (x i)) * φ x ^ 2)).add
      ((((kχ.mul (1 / (2 * 206.768283))).add (HI.sum (range 3) fun a _ => (cχ (u1Z a)).mul (u1Q a))).add ((HI.sum univ fun i _ => i0 i).mul (-1))).mul (φ x ^ 2))).congr (fun y => ?_) rfl).2 ?_
    --> y : Space
    --> ⊢ … = ((∑ i, gradSqOf i φ x) / 2 + (30 / 2.735 + 25 / 5.286 + 30 / 2.551 - E + ∑ i, ∑ j < i, 1 / ‖x i - x j‖ - ∑ i, UN' (x i)) * φ x ^ 2) * ga umb C y + φ x ^ 2 * (1 / (2 * 206.768283) * gradSq χ y + ∑ i ∈ range 3, u1Q i * (1 / ‖y - pt 0 (u1Z i)‖ * ga umb C y) + -1 * ∑ i, 1 / ‖x i - y‖ * ga umb C y)
    · have Ax : A (Fin.snoc x y) = x := by funext i; /-> i : Fin 18  ⊢ A (Fin.snoc x y) i = x i -/ simp [A]
      have d (v : Config 19) : pd v ψ (Fin.snoc x y) = pd (A v) φ x * χ y + φ x * pd (v (Fin.last 18)) χ y := by
        refine (pd_of_hasFDerivAt (((tφ.differentiable _).hasFDerivAt.comp _ A.hasFDerivAt).mul ((dχ _).hasFDerivAt.comp _ (hasFDerivAt_apply (𝕜 := ℝ) (Fin.last 18) _)))).trans ?_
        --> ⊢ ((φ ∘ ⇑A) (Fin.snoc x y) • fderiv ℝ χ (Fin.snoc x y (Fin.last 18)) ∘SL ContinuousLinearMap.proj (Fin.last 18) + (χ ∘ fun f => f (Fin.last 18)) (Fin.snoc x y) • fderiv ℝ φ (A (Fin.snoc x y)) ∘SL A) v = …
        simp only [Function.comp, Ax, Fin.snoc_last]; simp [pd]; /-> ⊢ φ x * (fderiv ℝ χ y) (v 18) + χ y * (fderiv ℝ φ x) (A v) = (fderiv ℝ φ x) (A v) * χ y + φ x * (fderiv ℝ χ y) (v 18) -/ ring
      have a1 (i : Fin 18) (k) : A (unitOf i.castSucc k) = unitOf i k := by funext j; /-> j : Fin 18  ⊢ A (unitOf i.castSucc k) j = unitOf i k j -/ simp [A, unitOf, Pi.single_apply]
      have a2 (k) : A (unitOf (Fin.last 18) k) = 0 := by funext j; /-> j : Fin 18  ⊢ A (unitOf (Fin.last 18) k) j = 0 j -/ exact Pi.single_eq_of_ne (Fin.castSucc_ne_last j) _
      have a3 (i : Fin 18) (k) : unitOf i.castSucc k (Fin.last 18) = 0 := Pi.single_eq_of_ne (Fin.castSucc_ne_last i).symm _
      have a4 (k) : unitOf (Fin.last 18) k (Fin.last 18) = unit k := Pi.single_eq_same ..
      have z1 : pd 0 χ y = 0 := map_zero _
      have z2 : pd 0 φ x = 0 := map_zero _
      simp only [kin_eq, pot_eq, gradSqOf, d, a1, a2, a3, a4, z1, z2, mul_zero, zero_mul, add_zero, zero_add, mul_pow, ← sum_mul, ← mul_sum]
      --> ⊢ (∑ i, ∑ i_1, pd (unitOf i i_1) φ x ^ 2) * χ y ^ 2 / 2 + (φ x ^ 2 * ∑ i, pd (unit i) χ y ^ 2) / (2 * 206.768283) + (Vel' (Fin.snoc x y (Fin.last 18)) fun i => Fin.snoc x y i.castSucc) * ψ (Fin.snoc x y) ^ 2 - E * ψ (Fin.snoc x y) ^ 2 = ((∑ i, ∑ k, pd (unitOf i k) φ x ^ 2) / 2 + …) * ga umb C y + φ x ^ 2 * (… + -1 * ((∑ i, 1 / ‖x i - y‖) * ga umb C y))
      simp only [ψ, Ax, Fin.snoc_last, Fin.snoc_castSucc, Vel', sum_sub_distrib, un y, ← sχ, ← mul_assoc (u1Q _), ← sum_mul, gradSq]; ring
    --> ⊢ ((∑ i, gradSqOf i φ x) / 2 + (30 / 2.735 + 25 / 5.286 + 30 / 2.551 - E + ∑ i, ∑ j < i, 1 / ‖x i - x j‖ - ∑ i, UN' (x i)) * φ x ^ 2) * uvol umb + φ x ^ 2 * (1 / (2 * 206.768283) * wgrad 0 0 (umb / 2) umz 0 (umb / 2) umz 0 0 0 + ∑ i ∈ range 3, u1Q i * (2 * cpi / umb * boys 0 (umb * (umz - u1Z i) ^ 2)) + -1 * ∑ i, ∫ (y : Space), 1 / ‖x i - y‖ * ga umb C y) ≤ uvol umb * F x
    · have : uvol umb * ucon = uvol umb * (0.000459 + 30 / 2.735 + 25 / 5.286 + 30 / 2.551) + (wgrad 0 0 (umb / 2) umz 0 (umb / 2) umz 0 0 0 / (2 * 206.768283) +
          ∑ a ∈ range 3, u1Q a * (2 * cpi / umb * boys 0 (umb * (umz - u1Z a) ^ 2))) := by rw [ucon, mul_add, mul_div_cancel₀ _ v0.ne']
      simp only [F]; /-> ⊢ … ≤ uvol umb * ((∑ i, gradSqOf i φ x) / 2 + (ucon - 153e-6 - E + usc * ∑ i, v1 (x i) + ∑ i, ∑ j < i, 1 / ‖x i - x j‖) * φ x ^ 2) -/ linear_combination mul_le_mul_of_nonneg_right l (sq_nonneg (φ x)) - φ x ^ 2 * this
  --> ⊢ ∫ (x : Config 18), uvol umb * F x < 0
  rw [integral_const_mul]; refine mul_neg_of_pos_of_neg v0 (lt_of_le_of_lt ?_ hφ)
  --> ⊢ ∫ (a : Config 18), F a ≤ usc * form Su φ φ + (ucon - E) * ∫ (x : Fin 18 → Space), φ x ^ 2
  have i := ((((HI.sum univ fun i _ => ⟨show Integrable (gradSqOf i φ) by fun_prop, rfl⟩).mul (1 / 2)).add ((hw wS).mul usc)).add (HI.mul (f := fun x => φ x ^ 2) ⟨by fun_prop, rfl⟩ (ucon - E))).add
    ((HI.sum univ fun i _ => HI.sum (Iio i) fun j _ => hw (w := fun x => 1 / ‖x i - x j‖ ^ 2) (by fun_prop)).mul ueps)
  --> i : HI (fun x => 1 / 2 * ∑ i, gradSqOf i φ x + usc * (Su.potential x * φ x ^ 2) + (ucon - E) * φ x ^ 2 + ueps * ∑ i, ∑ i_1 < i, 1 / ‖x i - x i_1‖ ^ 2 * φ x ^ 2) ((((1 / 2 * ∑ i, ∫ (x : Config 18), gradSqOf i φ x) + usc * ∫ (x : Config 18), Su.potential x * φ x ^ 2) + (ucon - E) * ∫ (x : Fin 18 → Space), φ x ^ 2) + ueps * ∑ i, ∑ i_1 < i, ∫ (x : Config 18), 1 / ‖x i - x i_1‖ ^ 2 * φ x ^ 2)
  refine (integral_mono_ae iF i.1 (ae_distinct.mono fun x hx => ?_)).trans (i.2.trans_le ?_)
  --> x : Config 18;  hx : ∀ (i j : Fin 18), i ≠ j → x i ≠ x j
  --> ⊢ F x ≤ (fun x => 1 / 2 * ∑ i, gradSqOf i φ x + usc * (Su.potential x * φ x ^ 2) + (ucon - E) * φ x ^ 2 + ueps * ∑ i, ∑ i_1 < i, 1 / ‖x i - x i_1‖ ^ 2 * φ x ^ 2) x
  · have := sum_le_sum (s := univ) fun i _ => sum_le_sum (s := Iio i) fun j hj => hV (hx i j (mem_Iio.1 hj).ne')
    --> this : ∑ i, ∑ i_1 < i, 1 / ‖x i - x i_1‖ ≤ ∑ i, ∑ i_1 < i, (usc * Vu (x i) (x i_1) + ueps * (1 / ‖x i - x i_1‖ ^ 2) + 1e-6)
    have cnt (t : ℝ) : ∑ i : Fin 18, ∑ _j ∈ Iio i, t = 153 * t := by simp [← sum_mul]; left; norm_cast
    simp only [sum_add_distrib, ← mul_sum, cnt] at this
    --> this : ∑ i, ∑ i_1 < i, 1 / ‖x i - x i_1‖ ≤ usc * ∑ i, ∑ i_1 < i, Vu (x i) (x i_1) + ueps * ∑ i, ∑ i_1 < i, 1 / ‖x i - x i_1‖ ^ 2 + 153 * 1e-6
    simp only [F, Su, ← sum_mul]; /-> ⊢ (∑ i, gradSqOf i φ x) / 2 + (ucon - 153e-6 - E + usc * ∑ i, v1 (x i) + ∑ i, ∑ j < i, 1 / ‖x i - x j‖) * φ x ^ 2 ≤ 1 / 2 * ∑ i, gradSqOf i φ x + usc * ((0 + ∑ i, v1 (x i) + ∑ i, ∑ j < i, Vu (x i) (x j)) * φ x ^ 2) + (ucon - E) * φ x ^ 2 + ueps * ((∑ i, ∑ i_1 < i, 1 / ‖x i - x i_1‖ ^ 2) * φ x ^ 2) -/ linear_combination mul_le_mul_of_nonneg_right this (sq_nonneg (φ x))
  --> ⊢ (((1 / 2 * ∑ i, ∫ (x : Config 18), gradSqOf i φ x) + usc * ∫ (x : Config 18), Su.potential x * φ x ^ 2) + …) + ueps * ∑ i, ∑ i_1 < i, ∫ (x : Config 18), 1 / ‖x i - x i_1‖ ^ 2 * φ x ^ 2 ≤ usc * form Su φ φ + (ucon - E) * ∫ (x : Fin 18 → Space), φ x ^ 2
  have := sum_le_sum (s := univ) fun (i : Fin 18) _ => (sum_le_sum (s := Iio i) fun j hj => hardy_pair tφ (mem_Iio.1 hj).ne').trans
    (sum_le_univ_sum_of_nonneg fun _ => mul_nonneg (by norm_num) (integral_nonneg fun x => sum_nonneg fun _ _ => sq_nonneg _))
  --> this : ∑ i, ∑ i_1 < i, ∫ (x : Config 18), 1 / ‖x i - x i_1‖ ^ 2 * φ x ^ 2 ≤ ∑ i, ∑ x, 4 * ∫ (x : Config 18), gradSqOf i φ x
  simp only [sum_const, card_univ, Fintype.card_fin, nsmul_eq_mul, Nat.cast_ofNat, ← mul_sum] at this
  --> this : … ≤ 18 * (4 * ∑ i, ∫ (x : Config 18), gradSqOf i φ x)
  rw [form_self, energy_eq wS tφ.trial]; simp only [show ∀ i, Su.mass i = 1 from fun _ => rfl, ← sum_div, usc]
  --> ⊢ ((… + (1 + 144 * ueps) * …) + …) + … ≤ (1 + 144 * ueps) * ((∑ i, ∫ (x : Config 18), gradSqOf i φ x) / (2 * 1) + ∫ (x : Fin 18 → Space), Su.potential x * φ x ^ 2) + …
  linear_combination mul_le_mul_of_nonneg_left this ε0.le
end Mu.Up
end
end

-- Module Main
def Main.Facts : Prop :=
  (((-(93.008 : ℝ)) ≤ Numerics.«elow») ∧ (Numerics.«eupp» < (-(87.936 : ℝ)))) ∧
  True
theorem Facts.RadN (h : _root_.Facts) : RadN.Facts :=
  ⟨h.1, h.2.1, h.2.2.1, h.2.2.2.1, h.2.2.2.2.1, trivial⟩
theorem Facts.BasN (h : _root_.Facts) : BasN.Facts :=
  ⟨h.2.2.2.2.2.1, h.2.2.2.2.2.2.1, h.2.2.2.2.2.2.2.1, h.2.2.2.2.2.2.2.2.1, trivial⟩
theorem Facts.BazN (h : _root_.Facts) : BazN.Facts := …  -- left out, as it's much like another proof
theorem Facts.SdpN (h : _root_.Facts) : SdpN.Facts :=
  ⟨h.2.2.2.2.2.2.2.2.2.2.2.2.2.2.2.1, h.2.2.2.2.2.2.2.2.2.2.2.2.2.2.2.2.1, h.2.2.2.2.2.2.2.2.2.2.2.2.2.2.2.2.2.1, h.2.2.2.2.2.2.2.2.2.2.2.2.2.2.2.2.2.2.1, h.2.2.2.2.2.2.2.2.2.2.2.2.2.2.2.2.2.2.2.1, h.2.2.2.2.2.2.2.2.2.2.2.2.2.2.2.2.2.2.2.2.1, h.2.2.2.2.2.2.2.2.2.2.2.2.2.2.2.2.2.2.2.2.2.1, h.2.2.2.2.2.2.2.2.2.2.2.2.2.2.2.2.2.2.2.2.2.2.1, trivial⟩
theorem Facts.OneN (h : _root_.Facts) : OneN.Facts := …  -- left out, as it's much like another proof
theorem Facts.ScanN (h : _root_.Facts) : ScanN.Facts :=
  ⟨h.2.2.2.2.2.2.2.2.2.2.2.2.2.2.2.2.2.2.2.2.2.2.2.2.2.2.2.2.2.2.1, h.2.2.2.2.2.2.2.2.2.2.2.2.2.2.2.2.2.2.2.2.2.2.2.2.2.2.2.2.2.2.2.1, h.2.2.2.2.2.2.2.2.2.2.2.2.2.2.2.2.2.2.2.2.2.2.2.2.2.2.2.2.2.2.2.2.1, h.2.2.2.2.2.2.2.2.2.2.2.2.2.2.2.2.2.2.2.2.2.2.2.2.2.2.2.2.2.2.2.2.2.1, h.2.2.2.2.2.2.2.2.2.2.2.2.2.2.2.2.2.2.2.2.2.2.2.2.2.2.2.2.2.2.2.2.2.2.1, h.2.2.2.2.2.2.2.2.2.2.2.2.2.2.2.2.2.2.2.2.2.2.2.2.2.2.2.2.2.2.2.2.2.2.2.1, trivial⟩
theorem Facts.LowN (h : _root_.Facts) : LowN.Facts :=
  ⟨h.2.2.2.2.2.2.2.2.2.2.2.2.2.2.2.2.2.2.2.2.2.2.2.2.2.2.2.2.2.2.2.2.2.2.2.2.1, h.2.2.2.2.2.2.2.2.2.2.2.2.2.2.2.2.2.2.2.2.2.2.2.2.2.2.2.2.2.2.2.2.2.2.2.2.2.1, h.2.2.2.2.2.2.2.2.2.2.2.2.2.2.2.2.2.2.2.2.2.2.2.2.2.2.2.2.2.2.2.2.2.2.2.2.2.2.1, h.2.2.2.2.2.2.2.2.2.2.2.2.2.2.2.2.2.2.2.2.2.2.2.2.2.2.2.2.2.2.2.2.2.2.2.2.2.2.2.1, h.2.2.2.2.2.2.2.2.2.2.2.2.2.2.2.2.2.2.2.2.2.2.2.2.2.2.2.2.2.2.2.2.2.2.2.2.2.2.2.2.1, h.2.2.2.2.2.2.2.2.2.2.2.2.2.2.2.2.2.2.2.2.2.2.2.2.2.2.2.2.2.2.2.2.2.2.2.2.2.2.2.2.2.1, h.2.2.2.2.2.2.2.2.2.2.2.2.2.2.2.2.2.2.2.2.2.2.2.2.2.2.2.2.2.2.2.2.2.2.2.2.2.2.2.2.2.2.1, trivial⟩
theorem Facts.UpN (h : _root_.Facts) : UpN.Facts := …  -- left out, as it's much like another proof
theorem Facts.Main (h : _root_.Facts) : Main.Facts := …  -- left out, as it's much like another proof
section
open MeasureTheory Numerics in
theorem Mu.lower (F : Mu.FS) (S : ScanN.Facts) (L : LowN.Facts) : elow ≤ quantity := by
  refine Mu.lower_of ((ae_all_iff.2 fun a : ℕ => volume.ae_ne (Mu.pt 0 (nuz a))).mono fun C hC ψ a b => ?_)
  --> C : Space;  hC : ∀ (i : ℕ), C ≠ pt 0 (nuz i);  ψ : QM.Config 18 → ℝ;  a : QM.Test ψ;  b : Pauli 9 ψ
  --> ⊢ elow * ∫ (x : QM.Config 18), ψ x ^ 2 ≤ ∫ (x : QM.Config 18), (∑ i, QM.gradSqOf i ψ x) / 2 + Vel' C x * ψ x ^ 2
  have u : Mu.UN = Mu.UN' := by ext; /-> ⊢ UN x✝ = UN' x✝ -/ simp [Mu.UN, Mu.UN', Finset.sum_range_succ, nuq, nuz]
  have := Mu.elec_all F S L hC ψ ⟨a, b⟩
  --> this : elow * nn ψ ≤ ∫ (x : QM.Config 18), (∑ i, QM.gradSqOf i ψ x) / 2 + Vel C x * ψ x ^ 2
  simpa only [Mu.Vel, u, Mu.Vel', enuc, Mu.nn] using this

theorem main : Facts → Claim (-93.008) ∧ ¬Claim (-87.936) := fun h =>
  ⟨le_trans h.Main.1.1 (Mu.lower ⟨h.RadN, h.BasN, h.BazN, h.SdpN, h.OneN⟩ h.ScanN h.LowN), not_le.2 (Mu.Up.upper h.UpN h.Main.1.2)⟩
end
```
